# Energy of H₇²⁺ as a ring of 7 nuclei with neighbours about 1.8 bohr apart: bounds proved in Lean

## Problem

I want rigorous lower and upper bounds on the ground-state energy of H₇²⁺ as a ring of 7 nuclei with neighbours about 1.8 bohr apart, in hartree. It has 5 electrons, whose total spin is free. The Hamiltonian is the nonrelativistic Coulomb one, with fixed point nuclei, and the energy includes their repulsion. The Lean file below gives their positions in bohr.

## Result

The exact value is between -2.797292 and -2.790851. The bounds differ by 0.23% of the size of the lower one.

## The claim in Lean 4

```lean
import Mathlib

open MeasureTheory

abbrev Space := EuclideanSpace ℝ (Fin 3)

/-- `N` quantum particles: their masses, their potential energy, and a condition on their wave function. -/
structure Particles (N : ℕ) where
  mass : Fin N → ℝ
  potential : (Fin N → Space) → ℝ
  Allowed : ((Fin N → Space) → ℝ) → Prop

def Particles.IsState {N : ℕ} (S : Particles N) (ψ : (Fin N → Space) → ℝ) : Prop :=
  ContDiff ℝ (⊤ : ℕ∞) ψ ∧ HasCompactSupport ψ ∧ S.Allowed ψ ∧ ∫ x, ψ x ^ 2 = 1

noncomputable def kinetic {N : ℕ} (mass : Fin N → ℝ) (ψ : (Fin N → Space) → ℝ)
    (x : Fin N → Space) : ℝ :=
  ∑ i, ∑ k, fderiv ℝ ψ x (Pi.single i (EuclideanSpace.single k 1)) ^ 2 / (2 * mass i)

noncomputable def Particles.energy {N : ℕ} (S : Particles N) (ψ : (Fin N → Space) → ℝ) : ℝ :=
  ∫ x, (kinetic S.mass ψ x + S.potential x * ψ x ^ 2)

noncomputable def Particles.groundEnergy {N : ℕ} (S : Particles N) : ℝ :=
  sInf (S.energy '' {ψ | S.IsState ψ})

/-- The Pauli principle for electrons, of which the first `up` have spin up and the rest spin down. -/
def Pauli {N : ℕ} (up : ℕ) (ψ : (Fin N → Space) → ℝ) : Prop :=
  ∀ i j : Fin N, i ≠ j → (i.val < up ↔ j.val < up) → ∀ x, ψ (x ∘ Equiv.swap i j) = -ψ x

/-- The Coulomb energy of electrons at `x`, among nuclei given as (charge, position). -/
noncomputable def coulomb {N : ℕ} (nuclei : List (ℝ × Space)) (x : Fin N → Space) : ℝ :=
  ∑ i, ((∑ j ∈ Finset.Iio i, 1 / ‖x i - x j‖) - (nuclei.map fun n => n.1 / ‖x i - n.2‖).sum)

/-- The Coulomb repulsion of the nuclei, with each pair counted once. -/
noncomputable def nuclearRepulsion : List (ℝ × Space) → ℝ
  | [] => 0
  | n :: rest => (rest.map fun m => n.1 * m.1 / ‖n.2 - m.2‖).sum + nuclearRepulsion rest

/-- `N` electrons, `up` of them with spin up, among fixed nuclei. -/
noncomputable def molecule (N up : ℕ) (nuclei : List (ℝ × Space)) : Particles N where
  mass _ := 1
  potential x := coulomb nuclei x + nuclearRepulsion nuclei
  Allowed := Pauli up

/-- The same particles, with a further condition on their wave function. -/
def Particles.restrict {N : ℕ} (S : Particles N) (P : ((Fin N → Space) → ℝ) → Prop) : Particles N :=
  { S with Allowed := fun ψ => S.Allowed ψ ∧ P ψ }

/-- The same particles, with `V` added to their potential energy. -/
def Particles.perturb {N : ℕ} (S : Particles N) (V : (Fin N → Space) → ℝ) : Particles N :=
  { S with potential := fun x => S.potential x + V x }

/-- The energy levels, by the min-max principle. They are counted from 0, with multiplicity. -/
noncomputable def Particles.level {N : ℕ} (S : Particles N) (k : ℕ) : ℝ :=
  sInf {E | ∃ ψ : Fin (k + 1) → (Fin N → Space) → ℝ, ∀ c : Fin (k + 1) → ℝ, ∑ a, c a ^ 2 = 1 →
    S.IsState (∑ a, c a • ψ a) ∧ S.energy (∑ a, c a • ψ a) ≤ E}

noncomputable def mean {N : ℕ} (f ψ : (Fin N → Space) → ℝ) : ℝ :=
  ∫ x, f x * ψ x ^ 2

/-- The value of `A` in the ground state, or its least value if there are several: the lower limit of
`A ψ` as the energy of `ψ` tends to the lowest. -/
noncomputable def Particles.groundValue {N : ℕ} (S : Particles N) (A : ((Fin N → Space) → ℝ) → ℝ) : ℝ :=
  sSup {a | ∃ ε > 0, ∀ ψ, S.IsState ψ → S.energy ψ ≤ S.groundEnergy + ε → a ≤ A ψ}

noncomputable def nuclei : List (ℝ × Space) :=
  [(1, !₂[1.293, 1.622, 0]), (1, !₂[-0.462, 2.022, 0]), (1, !₂[-1.869, 0.9, 0]),
   (1, !₂[-1.869, -0.9, 0]), (1, !₂[-0.462, -2.022, 0]), (1, !₂[1.293, -1.622, 0]),
   (1, !₂[2.074, 0, 0])]

noncomputable def quantity : ℝ :=
  (molecule 5 3 nuclei).groundEnergy

def Claim (bound : ℝ) : Prop :=
  bound ≤ quantity
```

## Numerical facts

These assertions were checked in ball arithmetic. The proof assumes them, as the proposition `Facts` about exact real numbers, with their definitions in the namespace `Numerics`. A body of `...` stands for an array in the certificate.

```python
# Finite facts for the two-sided bound on the ground-state energy of the H7(2+) ring.
bits = 112

# ---------------------------------------------------------------- Gaussian integrals
PI = pi
@table(28)
def phT(m: Nat) -> Real:
    return cos(2 * pi * m / 28)
def ph(m: Nat) -> Real:
    return phT(m % 28)
def sgn(m: Nat) -> Real:
    return 1 if m % 2 == 0 else -1
def nrm(p: Real) -> Real:
    return sqrt(PI / p) ** 3
def cou(q: Real, d: Real) -> Real:
    return 2 / sqrt(PI * q) * boys(0, d / q) if d < 0.0000000001 else erf(sqrt(d / q)) / sqrt(d)
# Gaussian averages of 1/r (t = 0), r (t = 1) and 1.
def ker(t: Nat, q: Real, d: Real) -> Real:
    return cou(q, d) if t == 0 else cou(q, d) * (d + q / 2) + sqrt(q / PI) * exp(-(d / q)) if t == 1 else 1
def red(a: Real, b: Real) -> Real:
    return a * b / (a + b)
def two(t: Nat, p: Real, q: Real, g: Real, d: Real) -> Real:
    mu = red(p, q)
    return nrm(p + q) * nrm(mu + g) * exp(-(red(mu, g) * d)) * ker(t, 1 / (mu + g), (mu / (mu + g)) ** 2 * d)
@table(7, 3)
def nuc(A: Nat, c: Nat) -> Real:
    return (1.293 if A == 0 or A == 5 else -0.462 if A == 1 or A == 4 else -1.869 if A == 2 or A == 3 else 2.074) if c == 0 else (1.622 if A == 0 else 2.022 if A == 1 else 0.9 if A == 2 else -0.9 if A == 3 else -2.022 if A == 4 else -1.622 if A == 5 else 0) if c == 1 else 0
eNuc = sum(1 / sqrt(sum((nuc(B, c) - nuc(A, c)) ** 2 for c in range(3))) for A in range(7) for B in range(A))

# A fast approximation to cou. The proof bounds its error.
@table(32768)
def bx(i: Nat) -> Real:
    return i / 512
@table(22529)
def bm(i: Nat) -> Real:
    return (2 * i + 1) / 1024
@table(22529, 6)
def bT(i: Nat, n: Nat) -> Real:
    return boys(n, bm(i)) / factorial(n)
def find(x: Real, n: Nat, m: Nat, w: Nat) -> Nat:
    return m if n == 0 else find(x, n - 1, m if x < bx(m + w) else m + w, w // 2)
def tay(x: Real, i: Nat) -> Real:
    h = bm(i) - x
    return bT(i, 0) + h * (bT(i, 1) + h * (bT(i, 2) + h * (bT(i, 3) + h * (bT(i, 4) + h * bT(i, 5))))) if abs(h) < 0.001 else boys(0, x)
PI4 = pi / 4
def couB(q: Real, d: Real, i: Nat) -> Real:
    x = d / q
    return 1 / sqrt(d) if 44.0 < x else tay(x, i) / sqrt(PI4 * q)
def couA(q: Real, d: Real) -> Real:
    return couB(q, d, find(d / q, 15, 0, 16384))
def toNat(x: Real, n: Nat, m: Nat, w: Nat) -> Nat:
    return m if n == 0 else toNat(x, n - 1, m if x < m + w else m + w, w // 2)
def sq3(x: Real, y: Real, z: Real) -> Real:
    return x * x + y * y + z * z

# ---------------------------------------------------------------- Shells s, at 7 angles j, with lobes l
def nS() -> Nat: ...
def nSY() -> Nat: ...
def nY() -> Nat: ...
def sa(s: Nat) -> Real: ...
def sx(s: Nat) -> Real: ...
def sy0(s: Nat) -> Real: ...
def sz0(s: Nat) -> Real: ...
def spy(s: Nat) -> Nat: ...
def spz(s: Nat) -> Nat: ...
def slz(s: Nat) -> Nat: ...
assert all(0 < sa(s) and spy(s) < 2 and slz(s) < 2 and spz(s) <= slz(s) for s in range(nS()))
assert nSY() <= nS() and nY() <= nS()
def nh(s: Nat) -> Nat:
    return spy(s) + 1
def nl(s: Nat) -> Nat:
    return nh(s) * (slz(s) + 1)
def ly(s: Nat, l: Nat) -> Real:
    return spy(s) * sgn(l % nh(s)) * sy0(s)
@table(nS(), 7, 4, 3)
def pc(s: Nat, j: Nat, l: Nat, c: Nat) -> Real:
    return sx(s) * ph(4 * j) - ly(s, l) * ph(4 * j + 21) if c == 0 else sx(s) * ph(4 * j + 21) + ly(s, l) * ph(4 * j) if c == 1 else slz(s) * sgn(l // nh(s)) * sz0(s)
@table(nS(), 4)
def pw(s: Nat, l: Nat) -> Real:
    return sgn(l % nh(s) + l // nh(s) * spz(s)) / (slz(s) + 1)
def pd(s: Nat, j: Nat, l: Nat, s2: Nat, j2: Nat, l2: Nat) -> Real:
    return sum((pc(s, j, l, c) - pc(s2, j2, l2, c)) ** 2 for c in range(3))
@table(nS(), nS())
def qi(s: Nat, s2: Nat) -> Real:
    return 1 / (sa(s) + sa(s2))
@table(nS(), nS(), 7, 7, 4, 4, 3)
def qc(s: Nat, s2: Nat, j: Nat, j2: Nat, l: Nat, l2: Nat, c: Nat) -> Real:
    return (sa(s) * pc(s, j, l, c) + sa(s2) * pc(s2, j2, l2, c)) / (sa(s) + sa(s2))
@table(nS(), nS(), 7, 7, 4, 4)
def qw(s: Nat, s2: Nat, j: Nat, j2: Nat, l: Nat, l2: Nat) -> Real:
    return pw(s, l) * pw(s2, l2) * (exp(-(red(sa(s), sa(s2)) * pd(s, j, l, s2, j2, l2))) * nrm(sa(s) + sa(s2)))
@table(nS(), 7, nS(), 7)
def mS(s: Nat, j: Nat, s2: Nat, j2: Nat) -> Real:
    return sum(qw(s, s2, j, j2, l, l2) for l in range(nl(s)) for l2 in range(nl(s2)))
@table(nS(), 7, nS(), 7)
def mT(s: Nat, j: Nat, s2: Nat, j2: Nat) -> Real:
    return sum(qw(s, s2, j, j2, l, l2) * (red(sa(s), sa(s2)) * (3 - 2 * red(sa(s), sa(s2)) * pd(s, j, l, s2, j2, l2))) for l in range(nl(s)) for l2 in range(nl(s2)))
@table(nS(), 7, nS(), 7)
def mV(s: Nat, j: Nat, s2: Nat, j2: Nat) -> Real:
    return sum(qw(s, s2, j, j2, l, l2) * cou(qi(s, s2), sum((qc(s, s2, j, j2, l, l2, c) - nuc(A, c)) ** 2 for c in range(3))) for A in range(7) for l in range(nl(s)) for l2 in range(nl(s2)))
@table(nS(), 7, nS(), 7)
def mR(s: Nat, j: Nat, s2: Nat, j2: Nat) -> Real:
    return sum(pw(s, l) * pw(s2, l2) * (nrm(sa(s)) * nrm(sa(s2)) * cou(1 / sa(s) + 1 / sa(s2), pd(s, j, l, s2, j2, l2)) / (2 * PI)) for l in range(nl(s)) for l2 in range(nl(s2)))
def mG(a: Real, s: Nat, j: Nat, s2: Nat, j2: Nat) -> Real:
    mu = red(sa(s) + sa(s2), a)
    return 0 if spz(s) != spz(s2) else (slz(s) + 1) * (nrm(sa(s) + sa(s2) + a) / nrm(sa(s) + sa(s2)) * sum(qw(s, s2, j, j2, l, l2) * exp(-(mu * sum((qc(s, s2, j, j2, l, l2, c) - nuc(A, c)) ** 2 for c in range(3)))) for A in range(7) for l in range(nh(s)) for l2 in range(nl(s2))))

# ---------------------------------------------------------------- Orbitals (k, n), in six families t
def oz(n: Nat) -> Nat: ...
def oy(n: Nat) -> Nat: ...
def c0(t: Nat, k: Nat, n: Nat, s: Nat) -> Real: ...
def slo(n: Nat) -> Nat: ...
def sln(n: Nat) -> Nat: ...
def ex(s: Nat, j: Nat, k: Nat) -> Nat:
    return 7 * spy(s) + 4 * (j * k)
@table(3, 7, nS(), nS())
def mK(f: Nat, k: Nat, s: Nat, s2: Nat) -> Real:
    return sum(ph(27 * ex(s, j, k) + ex(s2, j2, k)) * (mS(s, j, s2, j2) if f == 0 else mR(s, j, s2, j2) if f == 1 else mT(s, j, s2, j2) - mV(s, j, s2, j2)) for j in range(7) for j2 in range(7))
@table(4, nS(), nS())
def gr1(k: Nat, n: Nat, s: Nat) -> Real:
    return sum(c0(0, k, n, s2) * (0 if spz(s) != spz(s2) or (k == 0 and spy(s) != spy(s2)) else mK(0, k, s, s2)) for s2 in range(nS()))
@table(4, nS(), nS())
def gr2(k: Nat, m: Nat, n: Nat) -> Real:
    return sum(c0(0, k, m, s) * gr1(k, n, s) for s in range(nS()))
# Gram-Schmidt makes family 0 exactly orthonormal.
@table(4, nS(), nS())
def gsm(k: Nat, n: Nat, i: Nat) -> Real:
    return ((1 if i == n else 0) - sum(sum(gsm(k, m, u) * gr2(k, u, n) for u in range(nS())) * gsm(k, m, i) for m in range(n))) / sqrt(gr2(k, n, n) - sum(sum(gsm(k, m, u) * gr2(k, u, n) for u in range(nS())) ** 2 for m in range(n)))
assert all(0 < gr2(k, n, n) - sum(sum(gsm(k, m, u) * gr2(k, u, n) for u in range(nS())) ** 2 for m in range(n)) for k in range(4) for n in range(nS()))
@table(6, 4, nS(), nS())
def c4(t: Nat, k: Nat, n: Nat, s: Nat) -> Real:
    return sum(gsm(k, n, i) * c0(0, k, i, s) for i in range(nS())) if t == 0 else c0(t, k, n, s)
assert all(c4(t, k, n, s) == 0 if oz(n) != spz(s) or (k == 0 and oy(n) != spy(s)) else 0 == 0 for t in range(6) for k in range(4) for n in range(nS()) for s in range(nS()))
@table(6, 7, nS(), nS())
def cf(t: Nat, k: Nat, n: Nat, s: Nat) -> Real:
    return c4(t, k, n, s) if k < 4 else sgn(spy(s)) * c4(t, 7 - k, n, s)
assert all(slo(n) + sln(n) <= nSY() and all((slo(n) <= s and s < slo(n) + sln(n)) or cf(0, k, n, s) == 0 for k in range(7) for s in range(nS())) for n in range(nY()))
@table(3, 6, 7, nS(), nS())
def ov1(f: Nat, t: Nat, k: Nat, n: Nat, s: Nat) -> Real:
    return sum(cf(t, k, n, s2) * mK(f, k, s, s2) for s2 in range(nS()))
def ov(f: Nat, t: Nat, t2: Nat, k: Nat, n: Nat, n2: Nat) -> Real:
    return sum(cf(t, k, n, s) * ov1(f, t2, k, n2, s) for s in range(nS()))
def ovf(f: Nat, t: Nat, t2: Nat, a: Nat, b: Nat) -> Real:
    return ov(f, t, t2, a % 7, a // 7, b // 7) if a % 7 == b % 7 else 0
nX = 7 * nS()

# The active orbitals p; the first nV are the valence ones.
def nM() -> Nat: ...
def nV() -> Nat: ...
def po(p: Nat) -> Nat: ...
def ipo(a: Nat) -> Nat: ...
def pbar(p: Nat) -> Nat: ...
def ng(k: Nat) -> Nat:
    return (7 - k) % 7
def obar(a: Nat) -> Nat:
    return 7 * (a // 7) + ng(a % 7)
def osg(k: Nat, n: Nat) -> Nat:
    return oy(n) if k == 0 else 0
assert 3 <= nM() and nV() <= nM() and all(po(p) < nX and ipo(po(p)) == p and pbar(p) < nM() and po(pbar(p)) == obar(po(p)) and pbar(pbar(p)) == p and osg(po(p) % 7, po(p) // 7) == 0 for p in range(nM()))
assert psd(nX, lambda a, b: ovf(0, 1, 1, a, b) - 3 / 4 * sum(ovf(0, 0, 1, po(p), a) * ovf(0, 0, 1, po(p), b) for p in range(nV())) - (1 if a == b else 0))
assert psd(nX, lambda a, b: (1 if a == b else 0) - ovf(1, 2, 2, a, b))
def lam(a: Nat) -> Real: ...
assert all(lam(obar(a)) == lam(a) for a in range(nX))
def owt(t: Nat, a: Nat) -> Real:
    return lam(a) if t == 4 else 1
@table(6, 7, nS(), nS())
def om0(t: Nat, k: Nat, s: Nat, s2: Nat) -> Real:
    return sum(owt(t, 7 * n + k) * (cf(t, k, n, s) * cf(t, k, n, s2)) for n in range(nS()))
@table(6, nS(), 7, nS(), 7)
def om(t: Nat, s: Nat, j: Nat, s2: Nat, j2: Nat) -> Real:
    return sum(ph(27 * ex(s, j, k) + ex(s2, j2, k)) * om0(t, k, s, s2) for k in range(7))

#<cells
# ---------------------------------------------------------------- The attraction is small outside the basis
def mu1() -> Real: ...
def mu2() -> Real: ...
def kap1() -> Real: ...
def hc() -> Real: ...
def r0() -> Real: ...
def boxL() -> Real: ...
def nH() -> Nat: ...
def hq(t: Nat) -> Real: ...
def hw(t: Nat) -> Real: ...
def hgrid(i: Nat) -> Real:
    return hc() * (exp(i / 5000) - 1)
assert 0 < mu1() and 0 < mu2() and 0 < hc() and 0 < r0() and 3 < boxL() and 7 <= kap1() * (boxL() - 3) and 0 < nH() and hq(0) == 0 and all(0 <= hq(t) and 0 <= hw(t) for t in range(nH()))
assert 1 <= (hgrid(80000) + hc()) * hw(0) and all(1 <= (hgrid(i) + hc()) * sum(hw(t) * exp(-(hq(t) / 2 * hgrid(i + 1))) for t in range(nH())) for i in range(80000))
def nIv() -> Nat: ...
def ilo(i: Nat) -> Real: ...
def ihi(i: Nat) -> Real: ...
def nN() -> Nat: ...
def nC() -> Nat: ...
def niv(n: Nat, c: Nat) -> Nat: ...
def nty(n: Nat) -> Nat: ...
def kid(n: Nat, u: Nat) -> Nat: ...
def nrg(n: Nat, u: Nat) -> Nat: ...
def nLa(n: Nat) -> Real: ...
def nt(n: Nat) -> Real: ...
def cnode(i: Nat) -> Nat: ...
def nlen(n: Nat, c: Nat) -> Real:
    return ihi(niv(n, c)) - ilo(niv(n, c))
def gap(n: Nat, A: Nat, c: Nat, u: Nat) -> Real:
    return max(0, max(ilo(niv(n, c)) + u * (nlen(n, c) / 8) - nuc(A, c), nuc(A, c) - (ilo(niv(n, c)) + (u + 1) * (nlen(n, c) / 8)))) ** 2
@table(nN(), 7, 3, 8)
def gapT(n: Nat, A: Nat, c: Nat, u: Nat) -> Real:
    return gap(n, A, c, u)
@table(nN(), 8, 8, 8)
def room(n: Nat, u: Nat, v: Nat, w: Nat) -> Real:
    return nLa(n) + kap1() - sum(1 / max(sqrt(gapT(n, A, 0, u) + gapT(n, A, 1, v) + gapT(n, A, 2, w)), r0()) for A in range(7))
assert 0 < nN() and nrg(0, 0) == 0 and nrg(0, 1) == nC() and ilo(niv(0, 0)) == -boxL() and ilo(niv(0, 1)) == 0 and ilo(niv(0, 2)) == 0 and all(ihi(niv(0, c)) == boxL() for c in range(3))
assert all(3 <= nty(n) or (n < kid(n, 0) and kid(n, 0) < nN() and n < kid(n, 1) and kid(n, 1) < nN() and nrg(kid(n, 0), 0) == nrg(n, 0) and nrg(kid(n, 0), 1) == nrg(kid(n, 1), 0) and nrg(kid(n, 1), 1) == nrg(n, 1) and all((ilo(niv(kid(n, 0), c)) == ilo(niv(n, c)) and ihi(niv(kid(n, 0), c)) == ilo(niv(kid(n, 1), c)) and ihi(niv(kid(n, 1), c)) == ihi(niv(n, c))) if c == nty(n) else (niv(kid(n, 0), c) == niv(n, c) and niv(kid(n, 1), c) == niv(n, c)) for c in range(3))) for n in range(nN()))
assert all(nty(n) < 3 or (0 <= nLa(n) and 0 <= nt(n) and all(0 < nlen(n, c) and nLa(n) * (nlen(n, c) / 3.14) ** 2 <= mu1() / 2 for c in range(3)) and all(0 < room(n, u, v, w) for u in range(8) for v in range(8) for w in range(8)) and nt(n) * sum(1 / room(n, u, v, w) for u in range(8) for v in range(8) for w in range(8)) <= 512 and ((nrg(n, 1) == nrg(n, 0) + 1 and cnode(nrg(n, 0)) == n) if nty(n) == 3 else (nrg(n, 1) == nrg(n, 0) and nt(n) == nLa(n)))) for n in range(nN()))
def cwt(i: Nat) -> Real:
    return (nLa(cnode(i)) - nt(cnode(i))) / (nlen(cnode(i), 0) * nlen(cnode(i), 1) * nlen(cnode(i), 2))
assert all(0 < cwt(i) and all(0 < nlen(cnode(i), c) for c in range(3)) for i in range(nC()))
def an1(q: Real, x: Real) -> Real:
    return erf(x / sqrt(q)) / 2
def an2(q: Real, x: Real) -> Real:
    return abs(x) / 2 if q == 0 else x * an1(q, x) + sqrt(q / PI) * exp(-(x ** 2 / q)) / 2
def bb(q: Real, a: Real, b: Real, c: Real, d: Real) -> Real:
    return an2(q, b - c) - an2(q, a - c) - an2(q, b - d) + an2(q, a - d)
def rlo(u: Nat, i: Nat) -> Real:
    return ilo(i) if u == 0 else -ihi(i)
def rhi(u: Nat, i: Nat) -> Real:
    return ihi(i) if u == 0 else -ilo(i)
def iax(i: Nat) -> Nat: ...
@table(2, nIv(), nIv(), nH())
def bb0(u: Nat, i: Nat, i2: Nat, t: Nat) -> Real:
    return bb(hq(t), ilo(i), ihi(i), rlo(u, i2), rhi(u, i2)) if iax(i) == iax(i2) else 0
# An interval plus m times its mirror image, where m = 1, -1 or 0.
def mir(m: Nat) -> Real:
    return 1 if m == 0 else -1 if m == 1 else 0
@table(3, nIv(), nIv(), nH())
def bbT(m: Nat, i: Nat, i2: Nat, t: Nat) -> Real:
    return (1 + mir(m) ** 2) * bb0(0, i, i2, t) + 2 * mir(m) * bb0(1, i, i2, t)
def bg(m: Nat, i: Nat, q: Real, x: Real) -> Real:
    return an1(q, ihi(i) - x) - an1(q, ilo(i) - x) + (0 if 2 <= m else mir(m) * (an1(q, -ilo(i) - x) - an1(q, -ihi(i) - x)))
def cm(y: Nat, c: Nat) -> Nat:
    return 2 if c == 0 else y % 2 if c == 1 else y // 2
assert all(iax(niv(cnode(i), c)) == c for i in range(nC()) for c in range(3))
@table(3, nIv(), nS(), 7, 4)
def bgT(m: Nat, i: Nat, s: Nat, j: Nat, l: Nat) -> Real:
    return bg(m, i, 1 / sa(s), pc(s, j, l, iax(i))) if l < nl(s) and (m == 2 if iax(i) == 0 else m < 2) else 0
@table(nC(), 3)
def civ(i: Nat, c: Nat) -> Nat:
    return niv(cnode(i), c)
@table(4, nC(), nX)
def cX(y: Nat, i: Nat, a: Nat) -> Real:
    return sum(pw(a // 7, l) * (nrm(sa(a // 7)) * (bgT(cm(y, 0), civ(i, 0), a // 7, a % 7, l) * bgT(cm(y, 1), civ(i, 1), a // 7, a % 7, l) * bgT(cm(y, 2), civ(i, 2), a // 7, a % 7, l))) for l in range(nl(a // 7)))
@table(nX, nX)
def hX(a: Nat, b: Nat) -> Real:
    return mT(a // 7, a % 7, b // 7, b % 7) + hc() * mS(a // 7, a % 7, b // 7, b % 7)
def nRh(y: Nat) -> Nat: ...
def rh(y: Nat, m: Nat, a: Nat) -> Real: ...
mRh = max(max(nRh(0), nRh(1)), max(nRh(2), nRh(3)))
@table(4, mRh, nX)
def hX1(y: Nat, m: Nat, a: Nat) -> Real:
    return sum(rh(y, m, b) * hX(a, b) for b in range(nX))
assert all(psd(nRh(y), lambda m, m2: (1 if m == m2 else 0) - sum(rh(y, m, a) * hX1(y, m2, a) for a in range(nX))) for y in range(4))
@table(4, nC(), mRh)
def cZ(y: Nat, i: Nat, m: Nat) -> Real:
    return sum(rh(y, m, a) * cX(y, i, a) for a in range(nX)) if m < nRh(y) else 0
def cG(y: Nat, i: Nat, i2: Nat) -> Real:
    return (4 * mu2() / cwt(i) if i == i2 else 0) - sum(hw(t) * (bbT(cm(y, 0), civ(i, 0), civ(i2, 0), t) * bbT(cm(y, 1), civ(i, 1), civ(i2, 1), t) * bbT(cm(y, 2), civ(i, 2), civ(i2, 2), t)) for t in range(nH())) + sum(cZ(y, i, m) * cZ(y, i2, m) for m in range(nRh(y)))
assert all(psd(nC(), lambda i, i2: 2 * cG(y, i, i2) if i2 < i else cG(y, i, i2) if i2 == i else 0) for y in range(4))
#>

#<one
# ---------------------------------------------------------------- The one-electron inequality
def nG(t: Nat) -> Nat: ...
def ga(t: Nat, m: Nat) -> Real: ...
def gc(t: Nat, m: Nat) -> Real: ...
def gc0() -> Real: ...
def gw0() -> Real: ...
def gwa() -> Real: ...
def eps2() -> Real: ...
def kap2() -> Real: ...
def slack() -> Real: ...
#>
def theta() -> Real: ...
def kappa() -> Real: ...
def aP(p: Nat, q: Nat) -> Real: ...
def kd(a: Nat) -> Real: ...
def gv(j: Nat, a: Nat) -> Real: ...
@table(nX, nX)
def fS(a: Nat, b: Nat) -> Real:
    return mS(a // 7, a % 7, b // 7, b % 7)
@table(3, nX)
def gvS(j: Nat, a: Nat) -> Real:
    return sum(gv(j, b) * fS(b, a) for b in range(nX))
ePauli = 2 * sum(gv(j, a) * gvS(j, a) for j in range(3) for a in range(nX))
assert 0 < theta() and all(0 < kd(a) and kd(obar(a)) == kd(a) for a in range(nX))
#<one
assert 0 <= gc0() and 0 <= gw0() and 0 < gwa() and 0 < eps2() and 0 < kap2() and 0 < slack() and all(0 < ga(t, m) and 0 <= gc(t, m) for t in range(2) for m in range(nG(t)))
nGr = 300000
@table(nGr + 1)
def rg(i: Nat) -> Real:
    return (exp(i / 25000) - 1) / 1000
@table(2, nGr + 1)
def gsum(t: Nat, i: Nat) -> Real:
    return sum(gc(t, m) * exp(-(ga(t, m) * rg(i) ** 2)) for m in range(nG(t)))
def wfar(i: Nat) -> Real:
    return gw0() * (1 - exp(-(gwa() * rg(i) ** 2))) ** 10
assert all(max((1 - rg(i) * (gsum(0, i + 1) + gc0())) ** 2, (1 - rg(i + 1) * (gsum(0, i) + gc0())) ** 2) <= (gsum(1, i + 1) + wfar(i)) * (eps2() + kap2() * rg(i) ** 2) for i in range(nGr))
assert 1 <= rg(nGr) * gc0() and (gsum(0, nGr) + gc0()) ** 2 <= wfar(nGr) * kap2()
@table(nS(), 7, 4, 7 * nG(0), 3)
def vc(s: Nat, j: Nat, l: Nat, m: Nat, c: Nat) -> Real:
    return (sa(s) * pc(s, j, l, c) + ga(0, m // 7) * nuc(m % 7, c)) / (sa(s) + ga(0, m // 7))
@table(nS(), 7 * nG(0))
def vi(s: Nat, m: Nat) -> Real:
    return 1 / (sa(s) + ga(0, m // 7))
@table(nS(), 7, 4, 7 * nG(0))
def vw(s: Nat, j: Nat, l: Nat, m: Nat) -> Real:
    return gc(0, m // 7) * exp(-(red(sa(s), ga(0, m // 7)) * sum((pc(s, j, l, c) - nuc(m % 7, c)) ** 2 for c in range(3)))) * nrm(sa(s) + ga(0, m // 7))
# Rounded copies, used only to guess a table index.
@table(nS(), 7, 4, 7 * nG(0), 3)
def vcN(s: Nat, j: Nat, l: Nat, m: Nat, c: Nat) -> Nat:
    return toNat((vc(s, j, l, m, c) + 16) * 67108864 + 0.49, 31, 0, 1073741824)
@table(nS(), 7 * nG(0))
def viN(s: Nat, m: Nat) -> Nat:
    return toNat(vi(s, m) * 8796093022208 + 0.49, 50, 0, 562949953421312)
def dsq(a: Nat, b: Nat) -> Nat:
    return (a - b + (b - a)) * (a - b + (b - a))
def vix(s: Nat, j: Nat, l: Nat, m: Nat, s2: Nat, j2: Nat, l2: Nat, m2: Nat) -> Nat:
    return (dsq(vcN(s, j, l, m, 0), vcN(s2, j2, l2, m2, 0)) + dsq(vcN(s, j, l, m, 1), vcN(s2, j2, l2, m2, 1)) + dsq(vcN(s, j, l, m, 2), vcN(s2, j2, l2, m2, 2))) // (viN(s, m) + viN(s2, m2))
@table(4, 7, nS(), nS())
def vv0(j: Nat, j2: Nat, s: Nat, s2: Nat) -> Real:
    return 0 if s < s2 or (j == 0 and 3 < j2) else 0 if spz(s) != spz(s2) else (slz(s) + 1) * sum(pw(s, l) * pw(s2, l2) * (sum(vw(s, j, l, m) * sum(vw(s2, j2, l2, m2) * couB(vi(s, m) + vi(s2, m2), sq3(vc(s, j, l, m, 0) - vc(s2, j2, l2, m2, 0), vc(s, j, l, m, 1) - vc(s2, j2, l2, m2, 1), vc(s, j, l, m, 2) - vc(s2, j2, l2, m2, 2)), vix(s, j, l, m, s2, j2, l2, m2)) for m2 in range(7 * nG(0))) for m in range(7 * nG(0))) / (2 * PI)) for l in range(nh(s)) for l2 in range(nl(s2)))
def vv1(s: Nat, j: Nat, s2: Nat, j2: Nat) -> Real:
    return sgn(spy(s)) * sgn(spy(s2)) * vv0(ng(j), ng(j2), s, s2) if 3 < j or (j == 0 and 3 < j2) else vv0(j, j2, s, s2)
def vv(s: Nat, j: Nat, s2: Nat, j2: Nat) -> Real:
    return vv1(s2, j2, s, j) if s < s2 else vv1(s, j, s2, j2)
@table(nS(), 7, nS(), 7)
def xv(s: Nat, j: Nat, s2: Nat, j2: Nat) -> Real:
    return 0 if spz(s) != spz(s2) else (slz(s) + 1) * sum(pw(s, l) * pw(s2, l2) * (nrm(sa(s)) * sum(vw(s2, j2, l2, m) * cou(1 / sa(s) + vi(s2, m), sum((pc(s, j, l, c) - vc(s2, j2, l2, m, c)) ** 2 for c in range(3))) for m in range(7 * nG(0))) / (2 * PI)) for l in range(nh(s)) for l2 in range(nl(s2)))
@table(nS(), 7)
def vn(s: Nat, j: Nat) -> Real:
    return sum(abs(pw(s, l)) * sum(abs(vw(s, j, l, m)) * (1 + 1 / vi(s, m)) for m in range(7 * nG(0))) for l in range(nl(s)))
def vN(s: Nat) -> Real:
    return sum(vn(s, j) for j in range(7))
def kx(u: Nat, m: Nat, a: Nat) -> Real: ...
@table(2, nX, nX)
def am0(t: Nat, a: Nat, d: Nat) -> Real:
    return sum(om(4 + t, d // 7, d % 7, c // 7, c % 7) * fS(a, c) for c in range(nX))
@table(2, nX, nX)
def am(t: Nat, a: Nat, b: Nat) -> Real:
    return sum(am0(t, a, d) * fS(d, b) for d in range(nX))
@table(nX, nX)
def fT(a: Nat, b: Nat) -> Real:
    return mT(a // 7, a % 7, b // 7, b % 7)
@table(2, nX, nX)
def fG0(t: Nat, a: Nat, b: Nat) -> Real:
    return 0 if a < b else sum(gc(t, m) * mG(ga(t, m), a // 7, a % 7, b // 7, b % 7) for m in range(nG(t))) + sum(gw0() * sgn(m) * choose(10, m) * mG(m * gwa(), a // 7, a % 7, b // 7, b % 7) for m in range(11 * t))
def fG(t: Nat, a: Nat, b: Nat) -> Real:
    return fG0(t, b, a) if a < b else fG0(t, a, b)
def inx(m: Nat) -> Real:
    return 1 if m < nX else real(0)
@table(2 * nX, nX)
def ob1(m: Nat, c: Nat) -> Real:
    return 2 * (1 - inx(m)) * fS(c, m % nX) - (2 * inx(m) * xv(c // 7, c % 7, m % nX // 7, m % nX % 7) + sum(kx(0, m, d) * mR(c // 7, c % 7, d // 7, d % 7) for d in range(nX)) - 2 * sum(kx(1, m, d) * fS(c, d) for d in range(nX))) / slack()
@table(2 * nX, nX)
def ob2(m: Nat, c: Nat) -> Real:
    return 2 * hc() * (1 - inx(m)) * fS(c, m % nX) - (sum(kx(1, m, d) * fT(c, d) for d in range(nX)) - 2 * inx(m) * fG(0, c, m % nX)) / slack()
def ob(m: Nat, m2: Nat, a: Nat, b: Nat) -> Real:
    return inx(m) * inx(m2) * (fT(a, b) - mV(a // 7, a % 7, b // 7, b % 7) + kappa() * fS(a, b) - fG(1, a, b) - vv(a // 7, a % 7, b // 7, b % 7) / slack()) + 2 * (kappa() - hc() - 7 * gc0()) * (inx(m) * (1 - inx(m2)) * fS(a, b)) - am(0, a, b) + sum(gvS(j, a) * gvS(j, b) for j in range(3)) - (1 - inx(m)) * (1 - inx(m2)) * am(1, a, b) + sum(kx(0, m, c) * ob1(m2, c) for c in range(nX)) + sum(kx(1, m, c) * ob2(m2, c) for c in range(nX))
assert psd(2 * nX, lambda m, m2: ob(m, m2, m % nX, m2 % nX) - (0.0000000000000000001 * (2 * nX) * vN(m % nX // 7) ** 2 / slack() if m == m2 else 0))
@table(nX, nM())
def ap1(a: Nat, p: Nat) -> Real:
    return sum(aP(p, q) * ovf(0, 0, 1, po(q), a) for q in range(nM()))
@table(2, nX, nX)
def ovd(t: Nat, a: Nat, c: Nat) -> Real:
    return ovf(0, 4 + t, 1 + 2 * t, c, a)
assert psd(nX, lambda a, b: sum(lam(c) * (ovd(0, a, c) * ovd(0, b, c)) for c in range(nX)) - sum(ovf(0, 0, 1, po(p), a) * ap1(b, p) for p in range(nM())) - (kd(a) if a == b else 0))
assert psd(nX, lambda a, b: sum(ovd(1, a, c) * ovd(1, b, c) for c in range(nX)) - (1 if a == b else 0))
#>
#<all
assert slack() + theta() + 56 * eps2() + 14 * r0() + mu1() + mu2() <= 1 and 7 * kap2() + kap1() + mu2() * hc() <= kappa()
#>

#<eri
# ---------------------------------------------------------------- Two-electron integrals of 1/r (t = 0) and r (t = 1)
def nQ() -> Nat: ...
def qs(q: Nat, u: Nat) -> Nat: ...
def qix(a: Nat, b: Nat, c: Nat, d: Nat) -> Nat: ...
assert all(a < b or c < d or a * nSY() + b < c * nSY() + d or (spz(a) + spz(b) + spz(c) + spz(d)) % 2 == 1 or (qs(qix(a, b, c, d), 0) == a and qs(qix(a, b, c, d), 1) == b and qs(qix(a, b, c, d), 2) == c and qs(qix(a, b, c, d), 3) == d) for a in range(nSY()) for b in range(nSY()) for c in range(nSY()) for d in range(nSY()))
def nXq() -> Nat: ...
def qo(q: Nat) -> Nat: ...
def xl(x: Nat, u: Nat) -> Nat: ...
def xix(q: Nat, l: Nat, l2: Nat, l3: Nat, l4: Nat) -> Nat:
    return qo(q) + ((l * nl(qs(q, 1)) + l2) * nl(qs(q, 2)) + l3) * nl(qs(q, 3)) + l4
assert all(qix(a, b, c, d) < nQ() for a in range(nSY()) for b in range(nSY()) for c in range(nSY()) for d in range(nSY()))
assert all(xl(xix(q, l, l2, l3, l4), 0) == l and xl(xix(q, l, l2, l3, l4), 1) == l2 and xl(xix(q, l, l2, l3, l4), 2) == l3 and xl(xix(q, l, l2, l3, l4), 3) == l4 and xl(xix(q, l, l2, l3, l4), 4) == q for q in range(nQ()) for l in range(nh(qs(q, 0))) for l2 in range(nl(qs(q, 1))) for l3 in range(nl(qs(q, 2))) for l4 in range(nl(qs(q, 3))))
def edd(a: Nat, b: Nat, c: Nat, d: Nat, j2: Nat, j3: Nat, j4: Nat, l: Nat, l2: Nat, l3: Nat, l4: Nat) -> Real:
    return sq3(qc(a, b, 0, j2, l, l2, 0) - qc(c, d, j3, j4, l3, l4, 0), qc(a, b, 0, j2, l, l2, 1) - qc(c, d, j3, j4, l3, l4, 1), qc(a, b, 0, j2, l, l2, 2) - qc(c, d, j3, j4, l3, l4, 2))
@table(nQ())
def eqq(q: Nat) -> Real:
    return qi(qs(q, 0), qs(q, 1)) + qi(qs(q, 2), qs(q, 3))
@table(nXq(), 4, 7, 7)
def cT(x: Nat, j2: Nat, j3: Nat, j4: Nat) -> Real:
    return cou(eqq(xl(x, 4)), edd(qs(xl(x, 4), 0), qs(xl(x, 4), 1), qs(xl(x, 4), 2), qs(xl(x, 4), 3), j2, j3, j4, xl(x, 0), xl(x, 1), xl(x, 2), xl(x, 3)))
def ker1(v: Real, q: Real, d: Real) -> Real:
    return v * (d + q / 2) + sqrt(q / PI) * exp(-(d / q))
def e0(t: Nat, q: Nat, a: Nat, b: Nat, c: Nat, d: Nat, j2: Nat, j3: Nat, j4: Nat) -> Real:
    return (slz(a) + 1) * sum(qw(a, b, 0, j2, l, l2) * sum(qw(c, d, j3, j4, l3, l4) * (cT(xix(q, l, l2, l3, l4), j2, j3, j4) if t == 0 else ker1(cT(xix(q, l, l2, l3, l4), j2, j3, j4), eqq(q), edd(a, b, c, d, j2, j3, j4, l, l2, l3, l4))) for l3 in range(nl(c)) for l4 in range(nl(d))) for l in range(nh(a)) for l2 in range(nl(b)))
def e1(t: Nat, q: Nat, j2: Nat, j3: Nat, j4: Nat) -> Real:
    return e0(t, q, qs(q, 0), qs(q, 1), qs(q, 2), qs(q, 3), j2, j3, j4)
@table(nQ())
def qph(q: Nat) -> Nat:
    return 7 * (spy(qs(q, 0)) + spy(qs(q, 1)) + spy(qs(q, 2)) + spy(qs(q, 3)))
def e2(t: Nat, q: Nat, j2: Nat, j3: Nat, k4: Nat, u: Nat) -> Real:
    return sum(ph(qph(q) + 4 * (j4 * k4) + 21 * u) * e1(t, q, j2, j3, j4) for j4 in range(7))
def e3(t: Nat, q: Nat, j2: Nat, k3: Nat, k4: Nat, u: Nat) -> Real:
    return sum(ph(4 * (j3 * k3) + 21 * u) * e2(t, q, j2, j3, k4, 0) + ph(4 * (j3 * k3) + 21 * u + 7) * e2(t, q, j2, j3, k4, 1) for j3 in range(7))
def e4(t: Nat, a: Nat, b: Nat, c: Nat, d: Nat, k2: Nat, k3: Nat, k4: Nat) -> Real:
    q = qix(a, b, c, d)
    return 0 if (spz(a) + spz(b) + spz(c) + spz(d)) % 2 == 1 else 7 * (e3(t, q, 0, k3, k4, 0) + 2 * sum(ph(4 * ((j + 1) * k2)) * e3(t, q, j + 1, k3, k4, 0) + ph(4 * ((j + 1) * k2) + 7) * e3(t, q, j + 1, k3, k4, 1) for j in range(3)))
def e5(t: Nat, a: Nat, b: Nat, c: Nat, d: Nat, k1: Nat, k2: Nat, k3: Nat, k4: Nat) -> Real:
    return e4(t, c, d, a, b, k4, k1, k2) if a * nSY() + b < c * nSY() + d else e4(t, a, b, c, d, k2, k3, k4)
def e6(t: Nat, a: Nat, b: Nat, c: Nat, d: Nat, k1: Nat, k2: Nat, k3: Nat, k4: Nat) -> Real:
    return e5(t, a, b, d, c, k1, k2, k4, k3) if c < d else e5(t, a, b, c, d, k1, k2, k3, k4)
def e7(t: Nat, a: Nat, b: Nat, c: Nat, d: Nat, k1: Nat, k2: Nat, k3: Nat, k4: Nat) -> Real:
    return e6(t, b, a, c, d, k2, k1, k3, k4) if a < b else e6(t, a, b, c, d, k1, k2, k3, k4)
def nK() -> Nat: ...
def kk(x: Nat, u: Nat) -> Nat: ...
def kix(k1: Nat, k2: Nat, k3: Nat) -> Nat: ...
def kmir(k1: Nat, k2: Nat, k3: Nat) -> Nat: ...
def t0(t: Nat, x: Nat, a: Nat, b: Nat, c: Nat, d: Nat) -> Real:
    return e7(t, a, b, c, d, kk(x, 0), kk(x, 1), kk(x, 2), kk(x, 3))
def t1(t: Nat, x: Nat, n4: Nat, a: Nat, b: Nat, c: Nat) -> Real:
    return 0 if (spz(a) + spz(b) + spz(c) + oz(n4)) % 2 == 1 else sum(cf(0, kk(x, 3), n4, slo(n4) + s) * t0(t, x, a, b, c, slo(n4) + s) for s in range(sln(n4)))
def t2(t: Nat, x: Nat, n3: Nat, n4: Nat, a: Nat, b: Nat) -> Real:
    return 0 if (spz(a) + spz(b) + oz(n3) + oz(n4)) % 2 == 1 else sum(cf(0, kk(x, 2), n3, slo(n3) + s) * t1(t, x, n4, a, b, slo(n3) + s) for s in range(sln(n3)))
def t3(t: Nat, x: Nat, n2: Nat, n3: Nat, n4: Nat, a: Nat) -> Real:
    return 0 if (spz(a) + oz(n2) + oz(n3) + oz(n4)) % 2 == 1 else sum(cf(0, kk(x, 1), n2, slo(n2) + s) * t2(t, x, n3, n4, a, slo(n2) + s) for s in range(sln(n2)))
def t4(t: Nat, x: Nat, n1: Nat, n2: Nat, n3: Nat, n4: Nat) -> Real:
    return 0 if (oz(n1) + oz(n2) + oz(n3) + oz(n4)) % 2 == 1 else sum(cf(0, kk(x, 0), n1, slo(n1) + s) * t3(t, x, n2, n3, n4, slo(n1) + s) for s in range(sln(n1)))
def ok0(a: Nat, b: Nat, c: Nat, d: Nat) -> Nat:
    return 1 if kk(kix(a, b, c), 0) == a and kk(kix(a, b, c), 1) == b and kk(kix(a, b, c), 2) == c and kk(kix(a, b, c), 3) == d else 0
def ok1(a: Nat, b: Nat, c: Nat, d: Nat) -> Nat:
    return ok0(c, d, a, b) if 7 * a + b < 7 * c + d else ok0(a, b, c, d)
def ok2(a: Nat, b: Nat, c: Nat, d: Nat) -> Nat:
    return ok1(a, b, d, c) if c < d else ok1(a, b, c, d)
def ok3(a: Nat, b: Nat, c: Nat, d: Nat) -> Nat:
    return ok2(b, a, c, d) if a < b else ok2(a, b, c, d)
assert all((a + b + c + d) % 7 != 0 or (ok3(a, b, c, d) if kmir(a, b, c) == 0 else ok3(ng(a), ng(b), ng(c), ng(d))) == 1 for a in range(7) for b in range(7) for c in range(7) for d in range(7))
def jo0(t: Nat, a: Nat, b: Nat, c: Nat, d: Nat) -> Real:
    return t4(t, kix(a % 7, b % 7, c % 7), a // 7, b // 7, c // 7, d // 7)
def jo1(t: Nat, a: Nat, b: Nat, c: Nat, d: Nat) -> Real:
    return jo0(t, c, d, a, b) if 7 * (a % 7) + b % 7 < 7 * (c % 7) + d % 7 else jo0(t, a, b, c, d)
def jo2(t: Nat, a: Nat, b: Nat, c: Nat, d: Nat) -> Real:
    return jo1(t, a, b, d, c) if c % 7 < d % 7 else jo1(t, a, b, c, d)
def jo3(t: Nat, a: Nat, b: Nat, c: Nat, d: Nat) -> Real:
    return jo2(t, b, a, c, d) if a % 7 < b % 7 else jo2(t, a, b, c, d)
def osf(a: Nat) -> Nat:
    return osg(a % 7, a // 7)
def flip(m: Nat, x: Real) -> Real:
    return x if m % 2 == 0 else -x
def jo4(t: Nat, a: Nat, b: Nat, c: Nat, d: Nat) -> Real:
    return jo3(t, a, b, c, d) if kmir(a % 7, b % 7, c % 7) == 0 else flip(osf(a) + osf(b) + osf(c) + osf(d), jo3(t, obar(a), obar(b), obar(c), obar(d)))
# <ab|F|cd>, when the angular momenta match.
def eri(t: Nat, a: Nat, b: Nat, c: Nat, d: Nat) -> Real:
    return flip(osf(a) + osf(b), jo4(t, obar(a), c, obar(b), d))
#>

# ---------------------------------------------------------------- Antisymmetric vectors, stored with the offset 2^25
def sk(p: Nat) -> Nat: ...
def fbase(a: Nat, b: Nat, c: Nat) -> Nat: ...
def frank(d: Nat, e: Nat) -> Nat: ...
def fdat(u: Nat, i: Nat) -> Nat: ...
def nF() -> Nat: ...
def nD() -> Nat: ...
def det(i: Nat, u: Nat) -> Nat: ...
def dco(i: Nat) -> Nat: ...
def htab(h: Nat) -> Nat: ...
@table(nF())
def fco(i: Nat) -> Nat:
    z = fdat(0, i) + 256 * (fdat(1, i) + 256 * (fdat(2, i) + 256 * fdat(3, i)))
    return 33554432 + z // 2 if z % 2 == 0 else 33554432 - (z + 1) // 2
def bloom(w: Nat) -> Nat: ...
@table(32)
def pow2(n: Nat) -> Nat:
    return 2 ** n
def hix(a: Nat, b: Nat, c: Nat, d: Nat, e: Nat) -> Nat:
    h = (a * 2654435761 + b * 2246822519 + c * 3266489917 + d * 668265263 + e * 374761393) // 64 % 8388608
    return nD() if bloom(h // 32 % 65536) // pow2(h % 32) % 2 == 0 else htab(h)
def raw(t: Nat, a: Nat, b: Nat, c: Nat, d: Nat, e: Nat) -> Nat:
    return (fco(fbase(a, b, c) + frank(d, e)) if (sk(a) + sk(b) + sk(c) + sk(d) + sk(e)) % 14 == 8 else 33554432) if t == 0 else (dco(hix(a, b, c, d, e)) if hix(a, b, c, d, e) < nD() and det(hix(a, b, c, d, e), 0) == a and det(hix(a, b, c, d, e), 1) == b and det(hix(a, b, c, d, e), 2) == c and det(hix(a, b, c, d, e), 3) == d and det(hix(a, b, c, d, e), 4) == e else 33554432)
def as2(t: Nat, a: Nat, b: Nat, c: Nat, d: Nat, e: Nat) -> Nat:
    return min(raw(t, a, b, c, d, e), 67108864) if d < e else 67108864 - raw(t, a, b, c, e, d) if e < d else 33554432
def as3(t: Nat, a: Nat, b: Nat, c: Nat, d: Nat, e: Nat) -> Nat:
    return as2(t, a, b, c, d, e) if b < c else as2(t, c, a, b, d, e) if c < a else as2(t, a, c, b, e, d) if a < c and c < b else 33554432
def as5(t: Nat, a: Nat, b: Nat, c: Nat, d: Nat, e: Nat) -> Nat:
    return as3(t, a, b, c, d, e) if a < b else as3(t, b, a, c, e, d) if b < a else 33554432
def vec(t: Nat, a: Nat, b: Nat, c: Nat, d: Nat, e: Nat) -> Real:
    return real(as5(t, a, b, c, d, e)) - 33554432

#<up
# ---------------------------------------------------------------- The upper bound
assert all(det(i, 0) < det(i, 1) and det(i, 1) < det(i, 2) and det(i, 2) < 7 * nY() and det(i, 3) < det(i, 4) and det(i, 4) < 7 * nY() and (det(i, 0) + det(i, 1) + det(i, 2) + det(i, 3) + det(i, 4)) % 7 == 1 and hix(det(i, 0), det(i, 1), det(i, 2), det(i, 3), det(i, 4)) == i for i in range(nD()))
@table(7 * nY(), 7 * nY())
def ovh(a: Nat, b: Nat) -> Real:
    return ovf(2, 0, 0, a, b) / 4
def hU(p: Nat, q: Nat, r: Nat, s: Nat) -> Real:
    return eri(0, p, q, r, s) if p != r and q != s else eri(0, p, q, r, s) + (ovh(p, r) if q == s else 0) + (ovh(q, s) if p == r else 0)
def layU(y: Nat, a: Nat, b: Nat, c: Nat, r: Nat, s: Nat) -> Nat:
    return as5(1, r, s, c, a, b) if y == 0 else as5(1, r, a, b, s, c) if y == 1 else as5(1, a, b, c, r, s)
def termU(p: Nat, q: Nat, r: Nat, s: Nat, x: Nat) -> Real:
    return 0 if x == 33554432 else hU(p, q, r, s) * (real(x) - 33554432)
def dotU(y: Nat, p: Nat, q: Nat, a: Nat, b: Nat, c: Nat) -> Real:
    return sum(termU(p, q, r, 7 * n + (p + q + 6 * r) % 7, layU(y, a, b, c, r, 7 * n + (p + q + 6 * r) % 7)) for r in range(7 * nY()) for n in range(nY()))
def sigU(a: Nat, b: Nat, c: Nat, d: Nat, e: Nat) -> Real:
    return dotU(0, a, b, d, e, c) - dotU(0, a, c, d, e, b) + dotU(0, b, c, d, e, a) + dotU(2, d, e, a, b, c) + dotU(1, a, d, b, c, e) - dotU(1, b, d, a, c, e) + dotU(1, c, d, a, b, e) - dotU(1, a, e, b, c, d) + dotU(1, b, e, a, c, d) - dotU(1, c, e, a, b, d)
eUp = -2.790851  # UPPER
def enU(a: Nat, b: Nat, c: Nat, d: Nat, e: Nat) -> Real:
    return vec(1, a, b, c, d, e) * (sigU(a, b, c, d, e) + (eNuc - eUp) * vec(1, a, b, c, d, e))
# The same sum of enU, with local tables for t = 0, which are freed afterwards.
def upSum(n0: Nat) -> Real:
    @table(nQ(), 4, 7, 7)
    def e1u(q: Nat, j2: Nat, j3: Nat, j4: Nat) -> Real:
        return e0(0, q, qs(q, 0), qs(q, 1), qs(q, 2), qs(q, 3), j2, j3, j4)
    @table(nQ(), 4, 7, 7, 2)
    def e2u(q: Nat, j2: Nat, j3: Nat, k4: Nat, u: Nat) -> Real:
        return sum(ph(qph(q) + 4 * (j4 * k4) + 21 * u) * e1u(q, j2, j3, j4) for j4 in range(7))
    @table(nQ(), 4, 7, 7, 2)
    def e3u(q: Nat, j2: Nat, k3: Nat, k4: Nat, u: Nat) -> Real:
        return sum(ph(4 * (j3 * k3) + 21 * u) * e2u(q, j2, j3, k4, 0) + ph(4 * (j3 * k3) + 21 * u + 7) * e2u(q, j2, j3, k4, 1) for j3 in range(7))
    def e4u(a: Nat, b: Nat, c: Nat, d: Nat, k2: Nat, k3: Nat, k4: Nat) -> Real:
        q = qix(a, b, c, d)
        return 0 if (spz(a) + spz(b) + spz(c) + spz(d)) % 2 == 1 else 7 * (e3u(q, 0, k3, k4, 0) + 2 * sum(ph(4 * ((j + 1) * k2)) * e3u(q, j + 1, k3, k4, 0) + ph(4 * ((j + 1) * k2) + 7) * e3u(q, j + 1, k3, k4, 1) for j in range(3)))
    def e5u(a: Nat, b: Nat, c: Nat, d: Nat, k1: Nat, k2: Nat, k3: Nat, k4: Nat) -> Real:
        return e4u(c, d, a, b, k4, k1, k2) if a * nSY() + b < c * nSY() + d else e4u(a, b, c, d, k2, k3, k4)
    def e6u(a: Nat, b: Nat, c: Nat, d: Nat, k1: Nat, k2: Nat, k3: Nat, k4: Nat) -> Real:
        return e5u(a, b, d, c, k1, k2, k4, k3) if c < d else e5u(a, b, c, d, k1, k2, k3, k4)
    def e7u(a: Nat, b: Nat, c: Nat, d: Nat, k1: Nat, k2: Nat, k3: Nat, k4: Nat) -> Real:
        return e6u(b, a, c, d, k2, k1, k3, k4) if a < b else e6u(a, b, c, d, k1, k2, k3, k4)
    @table(nK(), nSY(), nSY(), nSY(), nSY())
    def t0u(x: Nat, a: Nat, b: Nat, c: Nat, d: Nat) -> Real:
        return e7u(a, b, c, d, kk(x, 0), kk(x, 1), kk(x, 2), kk(x, 3))
    @table(nK(), nY(), nSY(), nSY(), nSY())
    def t1u(x: Nat, n4: Nat, a: Nat, b: Nat, c: Nat) -> Real:
        return 0 if (spz(a) + spz(b) + spz(c) + oz(n4)) % 2 == 1 else sum(cf(0, kk(x, 3), n4, slo(n4) + s) * t0u(x, a, b, c, slo(n4) + s) for s in range(sln(n4)))
    @table(nK(), nY(), nY(), nSY(), nSY())
    def t2u(x: Nat, n3: Nat, n4: Nat, a: Nat, b: Nat) -> Real:
        return 0 if (spz(a) + spz(b) + oz(n3) + oz(n4)) % 2 == 1 else sum(cf(0, kk(x, 2), n3, slo(n3) + s) * t1u(x, n4, a, b, slo(n3) + s) for s in range(sln(n3)))
    @table(nK(), nY(), nY(), nY(), nSY())
    def t3u(x: Nat, n2: Nat, n3: Nat, n4: Nat, a: Nat) -> Real:
        return 0 if (spz(a) + oz(n2) + oz(n3) + oz(n4)) % 2 == 1 else sum(cf(0, kk(x, 1), n2, slo(n2) + s) * t2u(x, n3, n4, a, slo(n2) + s) for s in range(sln(n2)))
    @table(nK(), nY(), nY(), nY(), nY())
    def t4u(x: Nat, n1: Nat, n2: Nat, n3: Nat, n4: Nat) -> Real:
        return 0 if (oz(n1) + oz(n2) + oz(n3) + oz(n4)) % 2 == 1 else sum(cf(0, kk(x, 0), n1, slo(n1) + s) * t3u(x, n2, n3, n4, slo(n1) + s) for s in range(sln(n1)))
    def jo0u(a: Nat, b: Nat, c: Nat, d: Nat) -> Real:
        return t4u(kix(a % 7, b % 7, c % 7), a // 7, b // 7, c // 7, d // 7)
    def jo1u(a: Nat, b: Nat, c: Nat, d: Nat) -> Real:
        return jo0u(c, d, a, b) if 7 * (a % 7) + b % 7 < 7 * (c % 7) + d % 7 else jo0u(a, b, c, d)
    def jo2u(a: Nat, b: Nat, c: Nat, d: Nat) -> Real:
        return jo1u(a, b, d, c) if c % 7 < d % 7 else jo1u(a, b, c, d)
    def jo3u(a: Nat, b: Nat, c: Nat, d: Nat) -> Real:
        return jo2u(b, a, c, d) if a % 7 < b % 7 else jo2u(a, b, c, d)
    def jo4u(a: Nat, b: Nat, c: Nat, d: Nat) -> Real:
        return jo3u(a, b, c, d) if kmir(a % 7, b % 7, c % 7) == 0 else flip(osf(a) + osf(b) + osf(c) + osf(d), jo3u(obar(a), obar(b), obar(c), obar(d)))
    def eriu(a: Nat, b: Nat, c: Nat, d: Nat) -> Real:
        return flip(osf(a) + osf(b), jo4u(obar(a), c, obar(b), d))
    def hUu(p: Nat, q: Nat, r: Nat, s: Nat) -> Real:
        return eriu(p, q, r, s) if p != r and q != s else eriu(p, q, r, s) + (ovh(p, r) if q == s else 0) + (ovh(q, s) if p == r else 0)
    def termUu(p: Nat, q: Nat, r: Nat, s: Nat, x: Nat) -> Real:
        return 0 if x == 33554432 else hUu(p, q, r, s) * (real(x) - 33554432)
    def dotUu(y: Nat, p: Nat, q: Nat, a: Nat, b: Nat, c: Nat) -> Real:
        return sum(0 if sum(0 if layU(y, a, b, c, r, 7 * n + (p + q + 6 * r) % 7) == 33554432 else 1 for n in range(nY())) == 0 else sum(termUu(p, q, r, 7 * n + (p + q + 6 * r) % 7, layU(y, a, b, c, r, 7 * n + (p + q + 6 * r) % 7)) for n in range(nY())) for r in range(7 * nY()))
    def sigUu(a: Nat, b: Nat, c: Nat, d: Nat, e: Nat) -> Real:
        return dotUu(0, a, b, d, e, c) - dotUu(0, a, c, d, e, b) + dotUu(0, b, c, d, e, a) + dotUu(2, d, e, a, b, c) + dotUu(1, a, d, b, c, e) - dotUu(1, b, d, a, c, e) + dotUu(1, c, d, a, b, e) - dotUu(1, a, e, b, c, d) + dotUu(1, b, e, a, c, d) - dotUu(1, c, e, a, b, d)
    def enUu(a: Nat, b: Nat, c: Nat, d: Nat, e: Nat) -> Real:
        return vec(1, a, b, c, d, e) * (sigUu(a, b, c, d, e) + (eNuc - eUp) * vec(1, a, b, c, d, e))
    return sum(enUu(det(i, 0), det(i, 1), det(i, 2), det(i, 3), det(i, 4)) for i in range(n0))
assert show(upSum(nD())) < 0
#>

#<erm
# The functions e1 to eri above are the specification. These are their tabulated copies for t = 1.
@table(nQ(), 4, 7, 7)
def e1m(q: Nat, j2: Nat, j3: Nat, j4: Nat) -> Real:
    return e0(1, q, qs(q, 0), qs(q, 1), qs(q, 2), qs(q, 3), j2, j3, j4)
@table(nQ(), 4, 7, 7, 2)
def e2m(q: Nat, j2: Nat, j3: Nat, k4: Nat, u: Nat) -> Real:
    return sum(ph(qph(q) + 4 * (j4 * k4) + 21 * u) * e1m(q, j2, j3, j4) for j4 in range(7))
@table(nQ(), 4, 7, 7, 2)
def e3m(q: Nat, j2: Nat, k3: Nat, k4: Nat, u: Nat) -> Real:
    return sum(ph(4 * (j3 * k3) + 21 * u) * e2m(q, j2, j3, k4, 0) + ph(4 * (j3 * k3) + 21 * u + 7) * e2m(q, j2, j3, k4, 1) for j3 in range(7))
def e4m(a: Nat, b: Nat, c: Nat, d: Nat, k2: Nat, k3: Nat, k4: Nat) -> Real:
    q = qix(a, b, c, d)
    return 0 if (spz(a) + spz(b) + spz(c) + spz(d)) % 2 == 1 else 7 * (e3m(q, 0, k3, k4, 0) + 2 * sum(ph(4 * ((j + 1) * k2)) * e3m(q, j + 1, k3, k4, 0) + ph(4 * ((j + 1) * k2) + 7) * e3m(q, j + 1, k3, k4, 1) for j in range(3)))
def e5m(a: Nat, b: Nat, c: Nat, d: Nat, k1: Nat, k2: Nat, k3: Nat, k4: Nat) -> Real:
    return e4m(c, d, a, b, k4, k1, k2) if a * nSY() + b < c * nSY() + d else e4m(a, b, c, d, k2, k3, k4)
def e6m(a: Nat, b: Nat, c: Nat, d: Nat, k1: Nat, k2: Nat, k3: Nat, k4: Nat) -> Real:
    return e5m(a, b, d, c, k1, k2, k4, k3) if c < d else e5m(a, b, c, d, k1, k2, k3, k4)
def e7m(a: Nat, b: Nat, c: Nat, d: Nat, k1: Nat, k2: Nat, k3: Nat, k4: Nat) -> Real:
    return e6m(b, a, c, d, k2, k1, k3, k4) if a < b else e6m(a, b, c, d, k1, k2, k3, k4)
@table(nK(), nSY(), nSY(), nSY(), nSY())
def t0m(x: Nat, a: Nat, b: Nat, c: Nat, d: Nat) -> Real:
    return e7m(a, b, c, d, kk(x, 0), kk(x, 1), kk(x, 2), kk(x, 3))
@table(nK(), nY(), nSY(), nSY(), nSY())
def t1m(x: Nat, n4: Nat, a: Nat, b: Nat, c: Nat) -> Real:
    return 0 if (spz(a) + spz(b) + spz(c) + oz(n4)) % 2 == 1 else sum(cf(0, kk(x, 3), n4, slo(n4) + s) * t0m(x, a, b, c, slo(n4) + s) for s in range(sln(n4)))
@table(nK(), nY(), nY(), nSY(), nSY())
def t2m(x: Nat, n3: Nat, n4: Nat, a: Nat, b: Nat) -> Real:
    return 0 if (spz(a) + spz(b) + oz(n3) + oz(n4)) % 2 == 1 else sum(cf(0, kk(x, 2), n3, slo(n3) + s) * t1m(x, n4, a, b, slo(n3) + s) for s in range(sln(n3)))
@table(nK(), nY(), nY(), nY(), nSY())
def t3m(x: Nat, n2: Nat, n3: Nat, n4: Nat, a: Nat) -> Real:
    return 0 if (spz(a) + oz(n2) + oz(n3) + oz(n4)) % 2 == 1 else sum(cf(0, kk(x, 1), n2, slo(n2) + s) * t2m(x, n3, n4, a, slo(n2) + s) for s in range(sln(n2)))
@table(nK(), nY(), nY(), nY(), nY())
def t4m(x: Nat, n1: Nat, n2: Nat, n3: Nat, n4: Nat) -> Real:
    return 0 if (oz(n1) + oz(n2) + oz(n3) + oz(n4)) % 2 == 1 else sum(cf(0, kk(x, 0), n1, slo(n1) + s) * t3m(x, n2, n3, n4, slo(n1) + s) for s in range(sln(n1)))
def jo0m(a: Nat, b: Nat, c: Nat, d: Nat) -> Real:
    return t4m(kix(a % 7, b % 7, c % 7), a // 7, b // 7, c // 7, d // 7)
def jo1m(a: Nat, b: Nat, c: Nat, d: Nat) -> Real:
    return jo0m(c, d, a, b) if 7 * (a % 7) + b % 7 < 7 * (c % 7) + d % 7 else jo0m(a, b, c, d)
def jo2m(a: Nat, b: Nat, c: Nat, d: Nat) -> Real:
    return jo1m(a, b, d, c) if c % 7 < d % 7 else jo1m(a, b, c, d)
def jo3m(a: Nat, b: Nat, c: Nat, d: Nat) -> Real:
    return jo2m(b, a, c, d) if a % 7 < b % 7 else jo2m(a, b, c, d)
def jo4m(a: Nat, b: Nat, c: Nat, d: Nat) -> Real:
    return jo3m(a, b, c, d) if kmir(a % 7, b % 7, c % 7) == 0 else flip(osf(a) + osf(b) + osf(c) + osf(d), jo3m(obar(a), obar(b), obar(c), obar(d)))
def erim(a: Nat, b: Nat, c: Nat, d: Nat) -> Real:
    return flip(osf(a) + osf(b), jo4m(obar(a), c, obar(b), d))
#>

# ---------------------------------------------------------------- The two-electron inequality, in blocks b
def nB(b: Nat) -> Nat: ...
def nP(b: Nat) -> Nat: ...
def nR(b: Nat) -> Nat: ...
def mxB() -> Nat: ...
def mxP() -> Nat: ...
def mxR() -> Nat: ...
def ba(b: Nat, i: Nat) -> Nat: ...
def bc(b: Nat, i: Nat) -> Nat: ...
def bix(e: Nat, a: Nat, c: Nat) -> Nat: ...
def wW(t: Nat, b: Nat, i: Nat, j: Nat) -> Real: ...
def blk(a: Nat, c: Nat) -> Nat:
    return 2 * ((a + c) % 7) + (oz(a // 7) + oz(c // 7)) % 2
assert all(nP(b) <= nB(b) and all(ba(b, i) < 7 * nY() and bc(b, i) < 7 * nY() and blk(ba(b, i), bc(b, i)) == b // 2 and bix(b % 2, ba(b, i), bc(b, i)) == i and bix(b % 2, bc(b, i), ba(b, i)) == i for i in range(nB(b))) and all(ipo(ba(b, i)) < nM() and po(ipo(ba(b, i))) == ba(b, i) and ipo(bc(b, i)) < nM() and po(ipo(bc(b, i))) == bc(b, i) for i in range(nP(b))) for b in range(16))
def bet(b: Nat, i: Nat, a: Nat, c: Nat) -> Real:
    return (1 if ba(b, i) == a and bc(b, i) == c else real(0)) + (sgn(b) if bc(b, i) == a and ba(b, i) == c else 0)
def ww(t: Nat, b: Nat, i: Nat, j: Nat) -> Real:
    return wW(t, b, max(i, j), min(i, j)) / 16777216
#<pair
def nE() -> Nat: ...
def ea(e: Nat) -> Real: ...
def er(e: Nat) -> Real: ...
def eg(e: Nat) -> Real: ...
def zB(b: Nat, c: Nat, i: Nat) -> Real: ...
def zE0(b: Nat, c: Nat, e: Nat) -> Real: ...
def wT(b: Nat, j: Nat, c: Nat) -> Real: ...
assert all(0 < ea(e) and 0 < eg(e) for e in range(nE()))
def nEb(b: Nat) -> Nat:
    return nE() if b % 4 == 0 else 0
@table(nE(), 7, 3)
def ec(e: Nat, j: Nat, c: Nat) -> Real:
    return er(e) * ph(4 * j) if c == 0 else er(e) * ph(4 * j + 21) if c == 1 else 0
@table(nE(), 4, nS(), 7, 4, 3)
def tc(e: Nat, i: Nat, s: Nat, j: Nat, l: Nat, c: Nat) -> Real:
    return (sa(s) * pc(s, j, l, c) + ea(e) * ec(e, i, c)) / (sa(s) + ea(e))
@table(nE(), 4, nS(), 7, 4)
def tw(e: Nat, i: Nat, s: Nat, j: Nat, l: Nat) -> Real:
    return pw(s, l) * exp(-(red(sa(s), ea(e)) * sum((pc(s, j, l, c) - ec(e, i, c)) ** 2 for c in range(3))))
def um(e: Nat, s: Nat) -> Real:
    return red(sa(s) + ea(e), eg(e))
@table(nE(), nS())
def ui(e: Nat, s: Nat) -> Real:
    return 1 / (um(e, s) + ea(e))
@table(nE(), 4, nS(), 7, 4, 3)
def uc(e: Nat, i: Nat, s: Nat, j: Nat, l: Nat, c: Nat) -> Real:
    return (um(e, s) * tc(e, i, s, j, l, c) + ea(e) * ec(e, i, c)) / (um(e, s) + ea(e))
@table(nE(), 4, nS(), 7, 4)
def uw(e: Nat, i: Nat, s: Nat, j: Nat, l: Nat) -> Real:
    return tw(e, i, s, j, l) * nrm(sa(s) + ea(e) + eg(e)) * exp(-(red(um(e, s), ea(e)) * sum((tc(e, i, s, j, l, c) - ec(e, i, c)) ** 2 for c in range(3)))) * nrm(um(e, s) + ea(e))
def lp(f: Nat, e: Nat, s: Nat, j: Nat, l: Nat, s2: Nat, j2: Nat, l2: Nat) -> Real:
    return pw(s, l) * nrm(sa(s)) * uw(e, 0, s2, j2, l2) * cou(1 / sa(s) + ui(e, s2), sum((pc(s, j, l, c) - uc(e, 0, s2, j2, l2, c)) ** 2 for c in range(3))) / (2 * PI) if f == 0 else tw(e, 0, s, j, l) * tw(e, 0, s2, j2, l2) * two(f, sa(s) + ea(e), sa(s2) + ea(e), eg(e), sum((tc(e, 0, s, j, l, c) - tc(e, 0, s2, j2, l2, c)) ** 2 for c in range(3)))
@table(3, nE(), nS(), nS(), 7, 7)
def ls(f: Nat, e: Nat, s: Nat, s2: Nat, j: Nat, j2: Nat) -> Real:
    return 0 if spz(s) != spz(s2) else (slz(s) + 1) * sum(lp(f, e, s, j, l, s2, j2, l2) for l in range(nh(s)) for l2 in range(nl(s2)))
def oth(K: Nat, k: Nat) -> Nat:
    return (K + 7 - k) % 7
@table(3, nE(), 4, 7, nS(), nS())
def lk(f: Nat, e: Nat, K: Nat, k: Nat, s: Nat, s2: Nat) -> Real:
    return 0 if spz(s) != spz(s2) else sum(ph(27 * ex(s, j, k) + 27 * ex(s2, j2, oth(K, k))) * ls(f, e, s, s2, j, j2) for j in range(7) for j2 in range(7))
def fm1(f: Nat) -> Nat:
    return 2 if f == 0 else 0 if f == 1 else 1 if f == 2 else 3
def fm2(f: Nat) -> Nat:
    return 0 if f == 1 or f == 4 else 1
@table(5, nE(), 4, 7, nS(), nS())
def lh(f: Nat, e: Nat, K: Nat, k: Nat, n2: Nat, s: Nat) -> Real:
    return sum(cf(fm2(f), oth(K, k), n2, s2) * lk(min(f, 2), e, K, k, s, s2) for s2 in range(nS()))
@table(5, nE(), 4, 7, nS(), nS())
def lo(f: Nat, e: Nat, K: Nat, k: Nat, n: Nat, n2: Nat) -> Real:
    return 7 * sum(cf(fm1(f), k, n, s) * lh(f, e, K, k, n2, s) for s in range(nS()))
@table(nS(), 7, nS(), 7)
def omR(s: Nat, j: Nat, s2: Nat, j2: Nat) -> Real:
    return om(1, s2, j2, s, j) - om(0, s2, j2, s, j) / 4
def to(e: Nat, f: Nat, i: Nat, s: Nat, j: Nat, s2: Nat, j2: Nat) -> Real:
    return 0 if spz(s) != spz(s2) else (slz(s) + 1) * (sum(uw(e, 0, s, j, l) * uw(f, i, s2, j2, l2) * exp(-(sq3(uc(e, 0, s, j, l, 0) - uc(f, i, s2, j2, l2, 0), uc(e, 0, s, j, l, 1) - uc(f, i, s2, j2, l2, 1), uc(e, 0, s, j, l, 2) - uc(f, i, s2, j2, l2, 2)) / (ui(e, s) + ui(f, s2)))) for l in range(nh(s)) for l2 in range(nl(s2))) / sqrt(PI * (ui(e, s) + ui(f, s2))) ** 3)
@table(nE(), 4, nS(), 7)
def un(e: Nat, i: Nat, s: Nat, j: Nat) -> Real:
    return sum(abs(uw(e, i, s, j, l)) * (1 + 1 / ui(e, s)) for l in range(nl(s)))
def eEr(e: Nat) -> Real: ...
assert all(e < f or 0.0000000000000000001 * sum(abs(omR(s, j, s2, j2)) * (un(e, 0, s, j) * un(f, i, s2, j2)) for s2 in range(nS()) for j2 in range(7) for s in range(nS()) for j in range(7)) <= eEr(e) * eEr(f) for e in range(nE()) for f in range(nE()) for i in range(4))
def tt(e: Nat, f: Nat, i: Nat, s: Nat, j: Nat, s2: Nat, j2: Nat) -> Real:
    return 0 if spz(s) != spz(s2) else (slz(s) + 1) * sum(uw(e, 0, s, j, l) * uw(f, i, s2, j2, l2) * couA(ui(e, s) + ui(f, s2), sq3(uc(e, 0, s, j, l, 0) - uc(f, i, s2, j2, l2, 0), uc(e, 0, s, j, l, 1) - uc(f, i, s2, j2, l2, 1), uc(e, 0, s, j, l, 2) - uc(f, i, s2, j2, l2, 2))) for l in range(nh(s)) for l2 in range(nl(s2)))
def ed(e: Nat, f: Nat, i: Nat) -> Real:
    return sum((ec(e, 0, c) - ec(f, i, c)) ** 2 for c in range(3))
def rone(a: Real, g: Real, b: Real, h: Real, d: Real) -> Real:
    p = a + b
    u = g * p / (p + g + h)
    v = h * p / (p + g + h)
    return exp(-(red(a, b) * d)) * nrm(p + g + h) * exp(-(red(a, u) * ((b / p) ** 2 * d))) * exp(-(red(b, v) * ((a / p) ** 2 * d))) * two(0, a + u, b + v, g * h / (p + g + h), (a / (a + u) * (b / p) + b / (b + v) * (a / p)) ** 2 * d)
@table(3, 4, nE(), nE())
def ee0(t: Nat, i: Nat, e: Nat, f: Nat) -> Real:
    return 0 if e < f else exp(-(red(ea(e), ea(f)) * ed(e, f, i))) ** 2 * two(1, ea(e) + ea(f), ea(e) + ea(f), eg(e) + eg(f), 0) if t == 0 else (rone(ea(e), eg(e), ea(f), eg(f), ed(e, f, i)) / 4 + sum(omR(s, j, s2, j2) * tt(e, f, i, s, j, s2, j2) for s2 in range(nS()) for j2 in range(7) for s in range(nS()) for j in range(7))) / (2 * PI) if t == 1 else sum(om(3, s2, j2, s, j) * to(e, f, i, s, j, s2, j2) for s2 in range(nS()) for j2 in range(7) for s in range(nS()) for j in range(7))
def ee1(t: Nat, K: Nat, e: Nat, f: Nat) -> Real:
    return 7 * (ee0(t, 0, e, f) + 2 * sum(ph(4 * ((j + 1) * K)) * ee0(t, j + 1, e, f) for j in range(3)))
@table(3, 4, nE(), nE())
def ee(t: Nat, K: Nat, e: Nat, f: Nat) -> Real:
    return ee1(t, K, f, e) if e < f else ee1(t, K, e, f)
@table(7, nS(), nS())
def ov32(k: Nat, n: Nat, n2: Nat) -> Real:
    return ov(0, 3, 2, k, n, n2)
@table(7, nS(), nS())
def ov10(k: Nat, n: Nat, n2: Nat) -> Real:
    return ov(0, 1, 0, k, n, n2)
@table(nE(), 4, nX, nS())
def lz(e: Nat, K: Nat, a: Nat, n2: Nat) -> Real:
    return lo(3, e, K, a % 7, a // 7, n2) - sum(ov32(a % 7, a // 7, n) * lo(0, e, K, a % 7, n, n2) for n in range(nS()))
@table(4, nE(), nE())
def ecost(K: Nat, e: Nat, f: Nat) -> Real:
    return (ee(1, K, e, f) + (49 * nE() * eEr(e) ** 2 if e == f else 0) - sum(lo(0, e, K, a % 7, a // 7, n2) * lo(0, f, K, a % 7, a // 7, n2) for a in range(nX) for n2 in range(nS()))) / theta() + (ee(2, K, e, f) - sum(lo(4, e, K, a % 7, a // 7, n2) * lo(4, f, K, a % 7, a // 7, n2) for a in range(nX) for n2 in range(nS()))) / 4 + sum(lz(e, K, a, n2) * lz(f, K, a, n2) for a in range(nX) for n2 in range(nS()))
@table(16, mxR(), 7 * nY(), nY())
def zd(b: Nat, c: Nat, a: Nat, n2: Nat) -> Real:
    a2 = 7 * n2 + oth(b // 4, a % 7)
    return bet(b, bix(b % 2, a, a2), a, a2) * zB(b, c, bix(b % 2, a, a2)) if bix(b % 2, a, a2) < nB(b) else 0
@table(16, mxR(), 7, nS(), nY())
def f1(b: Nat, c: Nat, k: Nat, n2: Nat, m: Nat) -> Real:
    return sum(zd(b, c, 7 * m + k, m2) * ov10(oth(b // 4, k), n2, m2) for m2 in range(nY())) if c < nR(b) else 0
@table(16, mxR(), nX, nS())
def f2(b: Nat, c: Nat, a: Nat, n2: Nat) -> Real:
    return sum(ov10(a % 7, a // 7, m) * f1(b, c, a % 7, n2, m) for m in range(nY())) + sum(zE0(b, c, e) * lo(2, e, b // 4, a % 7, a // 7, n2) for e in range(nEb(b))) if c < nR(b) else 0
@table(4, nX, nS())
def kinv(K: Nat, a: Nat, n2: Nat) -> Real:
    return 1 / (kd(a) + kd(7 * n2 + oth(K, a % 7)))
@table(16, mxR(), mxR())
def cost0(b: Nat, c: Nat, c2: Nat) -> Real:
    return sum(kinv(b // 4, a, n2) * (f2(b, c, a, n2) * f2(b, c2, a, n2)) for a in range(nX) for n2 in range(nS())) + 2 * sum(zE0(b, c, e) * zE0(b, c2, f) * ecost(b // 4, e, f) for e in range(nEb(b)) for f in range(nEb(b))) if c < nR(b) and c2 <= c else 0
@table(16, mxB(), mxB())
def mB(b: Nat, i: Nat, j: Nat) -> Real:
    return 2 * (erim(ba(b, i), bc(b, i), ba(b, j), bc(b, j)) + flip(b, erim(ba(b, i), bc(b, i), bc(b, j), ba(b, j)))) if i < nB(b) and j < nB(b) else 0
def mBE(b: Nat, i: Nat, e: Nat) -> Real:
    return 2 * lo(1, e, b // 4, ba(b, i) % 7, ba(b, i) // 7, bc(b, i) // 7)
@table(16, mxB(), mxR())
def mBr(b: Nat, i: Nat, c: Nat) -> Real:
    return sum(zB(b, c, j) * mB(b, i, j) for j in range(nB(b))) + sum(zE0(b, c, e) * mBE(b, i, e) for e in range(nEb(b))) if i < nB(b) and c < nR(b) else 0
@table(16, nE(), mxR())
def mEr(b: Nat, e: Nat, c: Nat) -> Real:
    return sum(zB(b, c, j) * mBE(b, j, e) for j in range(nB(b))) + sum(zE0(b, c, f) * ee(0, b // 4, e, f) for f in range(nEb(b)))
@table(16, mxR(), mxR())
def mrr(b: Nat, c: Nat, c2: Nat) -> Real:
    return sum(zB(b, c, i) * mBr(b, i, c2) for i in range(nB(b))) + sum(zE0(b, c, e) * mEr(b, e, c2) for e in range(nEb(b))) + cost0(b, max(c, c2), min(c, c2))
@table(2, 16, mxP(), mxP())
def wwT(t: Nat, b: Nat, i: Nat, j: Nat) -> Real:
    return ww(t, b, i, j)
@table(2, 16, mxP(), mxP())
def g1(t: Nat, b: Nat, j: Nat, i: Nat) -> Real:
    return sum(wwT(t, b, j, u) * mB(b, i, u) for u in range(nP(b))) - sum(wT(b, j, c) * mBr(b, i, c) for c in range(t * nR(b)))
@table(2, 16, mxP(), mxR())
def g2(t: Nat, b: Nat, j: Nat, c: Nat) -> Real:
    return sum(wwT(t, b, j, u) * mBr(b, u, c) for u in range(nP(b))) - sum(wT(b, j, c2) * mrr(b, c, c2) for c2 in range(t * nR(b)))
assert all(psd(nP(b), lambda i, j: ww(t, b, i, j) - (sum(wwT(t, b, i, u) * g1(t, b, j, u) for u in range(nP(b))) - sum(wT(b, i, c) * g2(t, b, j, c) for c in range(t * nR(b))))) for t in range(2) for b in range(16))
assert all(psd(nP(b), lambda i, j: ww(1, b, i, j) - ww(0, b, i, j)) for b in range(16))
#>

#<fin
# ---------------------------------------------------------------- The finite minorant Hamiltonian
def eLow() -> Real: ...
def eGap() -> Real: ...
def v0(t: Nat, a: Nat, c: Nat, a2: Nat, c2: Nat) -> Real:
    return sum(bet(2 * blk(a, c) + e, bix(e, a, c), a, c) * bet(2 * blk(a, c) + e, bix(e, a2, c2), a2, c2) * ww(t, 2 * blk(a, c) + e, bix(e, a, c), bix(e, a2, c2)) if bix(e, a, c) < nP(2 * blk(a, c) + e) and bix(e, a2, c2) < nP(2 * blk(a, c) + e) else 0 for e in range(2)) if blk(a, c) < 8 and blk(a, c) == blk(a2, c2) else 0
def vP(t: Nat, p: Nat, q: Nat, r: Nat, s: Nat) -> Real:
    return v0(t, po(p), po(q), po(r), po(s)) + (v0(t, po(pbar(p)), po(pbar(q)), po(pbar(r)), po(pbar(s))) if 2 <= blk(po(pbar(p)), po(pbar(q))) else 0)
def hP(t: Nat, p: Nat, q: Nat, r: Nat, s: Nat) -> Real:
    return vP(t, p, q, r, s) + (aP(p, r) / 4 if q == s else 0) + (aP(q, s) / 4 if p == r else 0)
def sk2(p: Nat, q: Nat) -> Nat:
    return (sk(p) + sk(q)) % 14
def nL(g: Nat) -> Nat: ...
def mxL() -> Nat: ...
def lp1(g: Nat, m: Nat) -> Nat: ...
def lp2(g: Nat, m: Nat) -> Nat: ...
def lix(p: Nat, q: Nat) -> Nat: ...
assert all(lix(p, q) < nL(sk2(p, q)) and lp1(sk2(p, q), lix(p, q)) == p and lp2(sk2(p, q), lix(p, q)) == q and (sk(p) + sk(pbar(p))) % 14 == 0 and (nV() <= p or pbar(p) < nV()) for p in range(nM()) for q in range(nM()))
assert all(lp1(g, m) < nM() and lp2(g, m) < nM() and sk2(lp1(g, m), lp2(g, m)) == g and lix(lp1(g, m), lp2(g, m)) == m for g in range(14) for m in range(nL(g)))
@table(2, nM(), nM(), mxL())
def hN(t: Nat, p: Nat, q: Nat, m: Nat) -> Nat:
    return toNat(16777216 * hP(t, p, q, lp1(sk2(p, q), m), lp2(sk2(p, q), m)) + 134217728, 29, 0, 268435456) if m < nL(sk2(p, q)) else 0
assert all((16777216 * hP(t, p, q, r, s) + 134217728 == hN(t, p, q, lix(r, s)) and hN(t, p, q, lix(r, s)) == hN(t, r, s, lix(p, q)) and hN(t, p, q, lix(r, s)) == hN(t, q, p, lix(s, r)) and hN(t, p, q, lix(r, s)) == hN(t, pbar(p), pbar(q), lix(pbar(r), pbar(s)))) if sk2(p, q) == sk2(r, s) else hP(t, p, q, r, s) == 0 for t in range(2) for p in range(nM()) for q in range(nM()) for r in range(nM()) for s in range(nM()))

# Sums of squares: t = 0 for the gap, and t = 1 for states with an electron outside the active space.
def nA(t: Nat) -> Nat: ...
def gA(t: Nat, p: Nat, q: Nat, m: Nat) -> Real: ...
def gC(t: Nat, m: Nat) -> Real: ...
def gL(t: Nat) -> Real: ...
def gU() -> Real: ...
def gD(a: Nat, b: Nat) -> Real: ...
def dk(p: Nat, q: Nat) -> Nat:
    return (sk(p) + 13 * sk(q)) % 14
def cls(p: Nat) -> Nat:
    return 0 if p == 0 else 1 if p < 3 else 2
@table(2, nM(), nM())
def gX(t: Nat, p: Nat, q: Nat) -> Real:
    return 5 * aP(p, q) - 5 * sum(sum(gA(t, r, p, m) * gA(t, r, q, m) for m in range(nA(t))) if dk(r, p) == dk(r, q) else 0 for r in range(nM())) + 10 * (sum(gC(t, m) * gA(t, p, q, m) for m in range(nA(t))) if dk(p, q) == 0 else 0) - (gL(t) - (gU() if t == 1 and p == 0 else 0) if p == q else 0)
def gS(t: Nat, p: Nat, q: Nat, r: Nat, s: Nat) -> Real:
    return (gX(t, p, r) if q == s else 0) - (20 * sum(gA(t, r, p, m) * gA(t, q, s, m) for m in range(nA(t))) if dk(r, p) == dk(q, s) else 0)
def gP(t: Nat, p: Nat, q: Nat, r: Nat, s: Nat) -> Real:
    return 10 * vP(0, p, q, r, s) + (gS(t, p, q, r, s) + gS(t, q, p, s, r)) / 2 - (gD(cls(p), cls(q)) if t == 0 and p == r and q == s else 0)
assert all(dk(p, q) == 0 or (aP(p, q) == 0 and gX(t, p, q) == 0) for t in range(2) for p in range(nM()) for q in range(nM()))
assert all(psd(nM(), lambda p, q: gX(t, p, q)) and all(psd(nL(g), lambda i, j: gP(t, lp1(g, i), lp2(g, i), lp1(g, j), lp2(g, j))) for g in range(14)) for t in range(2))
def cnt(x: Nat, a: Nat, b: Nat, c: Nat, d: Nat, e: Nat) -> Nat:
    return (1 if a == x else 0) + (1 if b == x else 0) + (1 if c == x else 0) + (1 if d == x else 0) + (1 if e == x else 0)
def gDs(a: Nat, b: Nat) -> Real:
    return gD(a, b) + gD(b, a)
assert all(2 < cnt(0, a, b, c, d, e) or 4 < cnt(1, a, b, c, d, e) or (cnt(0, a, b, c, d, e) == 2 and cnt(1, a, b, c, d, e) == 3) or eGap() <= gL(0) - sum(gC(0, m) ** 2 for m in range(nA(0))) + (gDs(a, b) + gDs(a, c) + gDs(a, d) + gDs(a, e) + gDs(b, c) + gDs(b, d) + gDs(b, e) + gDs(c, d) + gDs(c, e) + gDs(d, e)) / 20 for a in range(3) for b in range(3) for c in range(3) for d in range(3) for e in range(3))
assert eLow() < eGap() and gL(1) <= 0 and 0 <= gU() and eLow() <= 4 / 5 * gL(1) - 2 / 5 * gU() - sum(gC(1, m) ** 2 for m in range(nA(1)))

# Temple's inequality, in exact integers.
def rest(a: Nat, b: Nat, c: Nat) -> Nat:
    return (8 + 13 * (sk(a) + sk(b) + sk(c))) % 14
def lay(y: Nat, a: Nat, b: Nat, c: Nat, r: Nat, s: Nat) -> Nat:
    return as5(0, r, s, c, a, b) if y == 0 else as5(0, r, a, b, s, c) if y == 1 else as5(0, a, b, c, r, s)
@table(3, nM(), nM(), nM(), mxL())
def layT(y: Nat, a: Nat, b: Nat, c: Nat, m: Nat) -> Nat:
    return lay(y, a, b, c, lp1(rest(a, b, c), m), lp2(rest(a, b, c), m))
@table(3, nM(), nM(), nM())
def layS(y: Nat, a: Nat, b: Nat, c: Nat) -> Nat:
    return sum(layT(y, a, b, c, m) for m in range(nL(rest(a, b, c))))
@table(2, nM(), nM())
def hS(t: Nat, p: Nat, q: Nat) -> Nat:
    return sum(hN(t, p, q, m) for m in range(nL(sk2(p, q))))
def val(a: Nat, b: Nat, c: Nat) -> Nat:
    return 1 if a < nV() and b < nV() and c < nV() else 0
def dot(y: Nat, p: Nat, q: Nat, a: Nat, b: Nat, c: Nat) -> Real:
    t = val(a, b, c)
    return real(sum(hN(t, p, q, m) * layT(y, a, b, c, m) for m in range(nL(sk2(p, q)))) + nL(sk2(p, q)) * 4503599627370496) - (134217728 * layS(y, a, b, c) + 33554432 * hS(t, p, q))
def sig(a: Nat, b: Nat, c: Nat, d: Nat, e: Nat) -> Real:
    return (dot(0, a, b, d, e, c) - dot(0, a, c, d, e, b) + dot(0, b, c, d, e, a) + dot(2, d, e, a, b, c) + dot(1, a, d, b, c, e) - dot(1, b, d, a, c, e) + dot(1, c, d, a, b, e) - dot(1, a, e, b, c, d) + dot(1, b, e, a, c, d) - dot(1, c, e, a, b, d)) / 16777216
def tem(s: Real, x: Real) -> Real:
    return (s - eGap() * x) * (s - eLow() * x)
assert show(sum(tem(sig(a, b, c, d, e), vec(0, a, b, c, d, e)) if (sk(a) + sk(b) + sk(c) + sk(d) + sk(e)) % 14 == 8 else 0 for e in range(nM()) for d in range(e) for c in range(nM()) for b in range(c) for a in range(b))) < 0
assert -2.797292 <= show(eLow() - 5 * kappa() - ePauli + eNuc)  # LOWER
#>
```

The certificate's arrays, by value or by size: mu1 = 0.135; mu2 = 0.30774449891980643; kap1 = 0.8; hc = 0.7; r0 = 0.0002; boxL = 12.0; nH = 9; hq = [0.0, 0.0008, 0.008, 0.05, 0.14426999059072135, 0.41627660370093655, 1.201124433981431, 3.4657242157757318, 10.0]; hw: 9; nIv = 790; iax: 790; ilo: 790; ihi: 790; nN = 3791; nC = 1816; niv: 3791 × 3; nty: 3791; kid: 3791 × 2; nrg: 3791 × 2; nLa: 3791; nt: 3791; cnode: 1816; nRh = [132, 106, 67, 52]; rh: 4 × 132 × 357; nS = 51; nSY = 32; sa: 51; sx: 51; sz0: 51; spz: 51; sy0: 51; spy: 51; slz: 51; nG = [13, 11]; ga: 2 × 20; gc: 2 × 20; gc0 = 0.10673385300682532; gw0 = 2.3582592674237204; gwa = 0.010036553609986143; eps2 = 0.0003; kap2 = 0.006; nY = 29; oz: 51; oy: 51; c0: 6 × 4 × 51 × 51; slo: 51; sln: 51; nM = 64; nV = 7; po: 64; ipo: 357; pbar: 64; lam: 357; kd: 357; kx: 2 × 714 × 357; gv: 3 × 357; slack = 0.27; theta = 0.26765550008019356; kappa = 1.0574211502438646; aP: 64 × 64; sk: 64; nE = 9; ea = [0.12, 0.4, 0.9, 0.9, 0.9, 0.45, 0.45, 0.45, 0.3]; er = [1.8, 1.95, 2.05, 2.05, 2.05, -1.75, -1.75, -1.75, -2.4]; eg = [3.5, 0.5, 3.5, 35.0, 200.0, 1.3, 10.0, 200.0, 10.0]; eEr: 9; ba: 16 × 1578; bc: 16 × 1578; wW: 2 × 16 × 178 × 178; zB: 16 × 14 × 1578; zE0: 16 × 14 × 9; wT: 16 × 178 × 14; bix: 2 × 203 × 203; nB = [1578, 1540, 773, 732, 1573, 1566, 865, 815, 1571, 1462, 768, 626, 1567, 1251, 613, 473]; nP = [178, 166, 130, 130, 173, 166, 128, 128, 171, 161, 125, 125, 167, 158, 122, 122]; nR = [12, 11, 6, 6, 13, 14, 6, 7, 12, 12, 6, 6, 13, 12, 6, 6]; mxB = 1578; mxP = 178; mxR = 14; fbase: 64 × 64 × 64; ….

The calls to `show` printed:

```text
[-2267396260.298631753193229 +/- 6.65e-8]
[-7909044.250799493467429983 +/- 1.54e-19]
[-2.797291357858818903730011 +/- 3.92e-25]
```

## Proof

Comments that start with `-->` or `/->` are Lean's own output: what is new in the first goal and its hypotheses before the next tactic, apart from very long entries. In them, … is a subterm that hasn't changed since that goal or hypothesis was last shown.

```lean
-- Left out here: 32 repetitive declarations (FF, F0, F1, …, F44).
open MeasureTheory ComplexConjugate Finset
open scoped InnerProductSpace ENNReal
noncomputable section
namespace HH
lemma F45 [FF] : (((Numerics.«upSum» (Numerics.«nD»))) < (0 : ℝ)) := FF.h.2.2.2.2.2.2.2.2.2.2.2.2.2.2.2.2.2.2.2.2.2.2.2.2.2.2.2.2.2.2.2.1

-- Left out here: 14 repetitive declarations (F30, F31, F32, …, F43).
section Copies
open Numerics
lemma e1m_eq : e1m = e1 1 := rfl
lemma e2m_eq : e2m = e2 1 := by unfold e2m e2; /-> ⊢ (fun q j2 j3 k4 u => ∑ j4 ∈ range 7, ph (qph q + 4 * (j4 * k4) + 21 * u) * e1m q j2 j3 j4) = fun q j2 j3 k4 u => ∑ j4 ∈ range 7, ph (qph q + 4 * (j4 * k4) + 21 * u) * e1 1 q j2 j3 j4 -/ rw [e1m_eq]
lemma e3m_eq : e3m = e3 1 := by unfold e3m e3; rw [e2m_eq]
lemma e4m_eq : e4m = e4 1 := by unfold e4m e4; rw [e3m_eq]
lemma e5m_eq : e5m = e5 1 := by unfold e5m e5; rw [e4m_eq]
lemma e6m_eq : e6m = e6 1 := by unfold e6m e6; rw [e5m_eq]
lemma e7m_eq : e7m = e7 1 := by unfold e7m e7; rw [e6m_eq]
lemma t0m_eq : t0m = t0 1 := by unfold t0m t0; /-> ⊢ (fun x a b c d => e7m a b c d (kk x 0) (kk x 1) (kk x 2) (kk x 3)) = fun x a b c d => e7 1 a b c d (kk x 0) (kk x 1) (kk x 2) (kk x 3) -/ rw [e7m_eq]
lemma t1m_eq : t1m = t1 1 := by unfold t1m t1; /-> ⊢ (fun x n4 a b c => if (spz a + spz b + spz c + oz n4) % 2 = 1 then 0 else ∑ s ∈ range (sln n4), cf 0 (kk x 3) n4 (slo n4 + s) * t0m x a b c (slo n4 + s)) = fun x n4 a b c => if (spz a + spz b + spz c + oz n4) % 2 = 1 then 0 else ∑ s ∈ range (sln n4), cf 0 (kk x 3) n4 (slo n4 + s) * t0 1 x a b c (slo n4 + s) -/ rw [t0m_eq]
lemma t2m_eq : t2m = t2 1 := by unfold t2m t2; rw [t1m_eq]
lemma t3m_eq : t3m = t3 1 := by unfold t3m t3; rw [t2m_eq]
lemma t4m_eq : t4m = t4 1 := by unfold t4m t4; rw [t3m_eq]
lemma jo0m_eq : jo0m = jo0 1 := by unfold jo0m jo0; rw [t4m_eq]
lemma jo1m_eq : jo1m = jo1 1 := by unfold jo1m jo1; rw [jo0m_eq]
lemma jo2m_eq : jo2m = jo2 1 := by unfold jo2m jo2; rw [jo1m_eq]
lemma jo3m_eq : jo3m = jo3 1 := by unfold jo3m jo3; rw [jo2m_eq]
lemma jo4m_eq : jo4m = jo4 1 := by unfold jo4m jo4; rw [jo3m_eq]
lemma erim_eq : erim = eri 1 := by unfold erim eri; rw [jo4m_eq]
lemma upSum_eq (n) : upSum n = ∑ i ∈ range n, enU (det i 0) (det i 1) (det i 2) (det i 3) (det i 4) := by
  unfold upSum
  extract_lets xe1 xe2 xe3 xe4 xe5 xe6 xe7 xt0 xt1 xt2 xt3 xt4 xjo0 xjo1 xjo2 xjo3 xjo4 xeri xhU xtermU xdotU xsigU xenU
  --> xe1 : ℕ → ℕ → ℕ → ℕ → ℝ;  xe2 xe3 : ℕ → ℕ → ℕ → ℕ → ℕ → ℝ;  xe4 : ℕ → ℕ → ℕ → ℕ → ℕ → ℕ → ℕ → ℝ
  --> xe5 xe6 xe7 : ℕ → ℕ → ℕ → ℕ → ℕ → ℕ → ℕ → ℕ → ℝ;  xt0 xt1 xt2 xt3 xt4 : ℕ → ℕ → ℕ → ℕ → ℕ → ℝ
  --> xjo0 xjo1 xjo2 xjo3 xjo4 xeri xhU : ℕ → ℕ → ℕ → ℕ → ℝ;  xtermU : ℕ → ℕ → ℕ → ℕ → ℕ → ℝ
  --> xdotU : ℕ → ℕ → ℕ → ℕ → ℕ → ℕ → ℝ;  xsigU xenU : ℕ → ℕ → ℕ → ℕ → ℕ → ℝ
  --> ⊢ ∑ i ∈ range n, xenU (det i 0) (det i 1) (det i 2) (det i 3) (det i 4) = …
  have he1 : xe1 = e1 0 := rfl
  have he2 : xe2 = e2 0 := by unfold xe2 e2; /-> ⊢ (fun q j2 j3 k4 u => ∑ j4 ∈ range 7, ph (qph q + 4 * (j4 * k4) + 21 * u) * xe1 q j2 j3 j4) = fun q j2 j3 k4 u => ∑ j4 ∈ range 7, ph (qph q + 4 * (j4 * k4) + 21 * u) * e1 0 q j2 j3 j4 -/ rw [he1]
  have he3 : xe3 = e3 0 := by unfold xe3 e3; /-> ⊢ (fun q j2 k3 k4 u => ∑ j3 ∈ range 7, (ph (4 * (j3 * k3) + 21 * u) * xe2 q j2 j3 k4 0 + ph (4 * (j3 * k3) + 21 * u + 7) * xe2 q j2 j3 k4 1)) = fun q j2 k3 k4 u => ∑ j3 ∈ range 7, (ph (4 * (j3 * k3) + 21 * u) * e2 0 q j2 j3 k4 0 + ph (4 * (j3 * k3) + 21 * u + 7) * e2 0 q j2 j3 k4 1) -/ rw [he2]
  have he4 : xe4 = e4 0 := by unfold xe4 e4; rw [he3]
  have he5 : xe5 = e5 0 := by unfold xe5 e5; /-> ⊢ (fun a b c d k1 k2 k3 k4 => if a * nSY + b < c * nSY + d then xe4 c d a b k4 k1 k2 else xe4 a b c d k2 k3 k4) = fun a b c d k1 k2 k3 k4 => if a * nSY + b < c * nSY + d then e4 0 c d a b k4 k1 k2 else e4 0 a b c d k2 k3 k4 -/ rw [he4]
  have he6 : xe6 = e6 0 := by unfold xe6 e6; /-> ⊢ (fun a b c d k1 k2 k3 k4 => if c < d then xe5 a b d c k1 k2 k4 k3 else xe5 a b c d k1 k2 k3 k4) = fun a b c d k1 k2 k3 k4 => if c < d then e5 0 a b d c k1 k2 k4 k3 else e5 0 a b c d k1 k2 k3 k4 -/ rw [he5]
  have he7 : xe7 = e7 0 := by unfold xe7 e7; /-> ⊢ (fun a b c d k1 k2 k3 k4 => if a < b then xe6 b a c d k2 k1 k3 k4 else xe6 a b c d k1 k2 k3 k4) = fun a b c d k1 k2 k3 k4 => if a < b then e6 0 b a c d k2 k1 k3 k4 else e6 0 a b c d k1 k2 k3 k4 -/ rw [he6]
  have ht0 : xt0 = t0 0 := by unfold xt0 t0; /-> ⊢ (fun x a b c d => xe7 a b c d (kk x 0) (kk x 1) (kk x 2) (kk x 3)) = fun x a b c d => e7 0 a b c d (kk x 0) (kk x 1) (kk x 2) (kk x 3) -/ rw [he7]
  have ht1 : xt1 = t1 0 := by unfold xt1 t1; /-> ⊢ (fun x n4 a b c => if (spz a + spz b + spz c + oz n4) % 2 = 1 then 0 else ∑ s ∈ range (sln n4), cf 0 (kk x 3) n4 (slo n4 + s) * xt0 x a b c (slo n4 + s)) = fun x n4 a b c => if (spz a + spz b + spz c + oz n4) % 2 = 1 then 0 else ∑ s ∈ range (sln n4), cf 0 (kk x 3) n4 (slo n4 + s) * t0 0 x a b c (slo n4 + s) -/ rw [ht0]
  have ht2 : xt2 = t2 0 := by unfold xt2 t2; /-> ⊢ (fun x n3 n4 a b => if (spz a + spz b + oz n3 + oz n4) % 2 = 1 then 0 else ∑ s ∈ range (sln n3), cf 0 (kk x 2) n3 (slo n3 + s) * xt1 x n4 a b (slo n3 + s)) = fun x n3 n4 a b => if (spz a + spz b + oz n3 + oz n4) % 2 = 1 then 0 else ∑ s ∈ range (sln n3), cf 0 (kk x 2) n3 (slo n3 + s) * t1 0 x n4 a b (slo n3 + s) -/ rw [ht1]
  have ht3 : xt3 = t3 0 := by unfold xt3 t3; /-> ⊢ (fun x n2 n3 n4 a => if (spz a + oz n2 + oz n3 + oz n4) % 2 = 1 then 0 else ∑ s ∈ range (sln n2), cf 0 (kk x 1) n2 (slo n2 + s) * xt2 x n3 n4 a (slo n2 + s)) = fun x n2 n3 n4 a => if (spz a + oz n2 + oz n3 + oz n4) % 2 = 1 then 0 else ∑ s ∈ range (sln n2), cf 0 (kk x 1) n2 (slo n2 + s) * t2 0 x n3 n4 a (slo n2 + s) -/ rw [ht2]
  have ht4 : xt4 = t4 0 := by unfold xt4 t4; /-> ⊢ (fun x n1 n2 n3 n4 => if (oz n1 + oz n2 + oz n3 + oz n4) % 2 = 1 then 0 else ∑ s ∈ range (sln n1), cf 0 (kk x 0) n1 (slo n1 + s) * xt3 x n2 n3 n4 (slo n1 + s)) = fun x n1 n2 n3 n4 => if (oz n1 + oz n2 + oz n3 + oz n4) % 2 = 1 then 0 else ∑ s ∈ range (sln n1), cf 0 (kk x 0) n1 (slo n1 + s) * t3 0 x n2 n3 n4 (slo n1 + s) -/ rw [ht3]
  have hjo0 : xjo0 = jo0 0 := by unfold xjo0 jo0; /-> ⊢ (fun a b c d => xt4 (kix (a % 7) (b % 7) (c % 7)) (a / 7) (b / 7) (c / 7) (d / 7)) = fun a b c d => t4 0 (kix (a % 7) (b % 7) (c % 7)) (a / 7) (b / 7) (c / 7) (d / 7) -/ rw [ht4]
  have hjo1 : xjo1 = jo1 0 := by unfold xjo1 jo1; /-> ⊢ (fun a b c d => if 7 * (a % 7) + b % 7 < 7 * (c % 7) + d % 7 then xjo0 c d a b else xjo0 a b c d) = fun a b c d => if 7 * (a % 7) + b % 7 < 7 * (c % 7) + d % 7 then jo0 0 c d a b else jo0 0 a b c d -/ rw [hjo0]
  have hjo2 : xjo2 = jo2 0 := by unfold xjo2 jo2; /-> ⊢ (fun a b c d => if c % 7 < d % 7 then xjo1 a b d c else xjo1 a b c d) = fun a b c d => if c % 7 < d % 7 then jo1 0 a b d c else jo1 0 a b c d -/ rw [hjo1]
  have hjo3 : xjo3 = jo3 0 := by unfold xjo3 jo3; /-> ⊢ (fun a b c d => if a % 7 < b % 7 then xjo2 b a c d else xjo2 a b c d) = fun a b c d => if a % 7 < b % 7 then jo2 0 b a c d else jo2 0 a b c d -/ rw [hjo2]
  have hjo4 : xjo4 = jo4 0 := by unfold xjo4 jo4; /-> ⊢ (fun a b c d => if kmir (a % 7) (b % 7) (c % 7) = 0 then xjo3 a b c d else Numerics.flip (osf a + osf b + osf c + osf d) (xjo3 (obar a) (obar b) (obar c) (obar d))) = fun a b c d => if kmir (a % 7) (b % 7) (c % 7) = 0 then jo3 0 a b c d else Numerics.flip (osf a + osf b + osf c + osf d) (jo3 0 (obar a) (obar b) (obar c) (obar d)) -/ rw [hjo3]
  have heri : xeri = eri 0 := by unfold xeri eri; /-> ⊢ (fun a b c d => Numerics.flip (osf a + osf b) (xjo4 (obar a) c (obar b) d)) = fun a b c d => Numerics.flip (osf a + osf b) (jo4 0 (obar a) c (obar b) d) -/ rw [hjo4]
  have hhU : xhU = hU := by unfold xhU hU; /-> ⊢ (fun p q r s => if p ≠ r ∧ q ≠ s then xeri p q r s else (xeri p q r s + if q = s then ovh p r else 0) + if p = r then ovh q s else 0) = fun p q r s => if p ≠ r ∧ q ≠ s then eri 0 p q r s else (eri 0 p q r s + if q = s then ovh p r else 0) + if p = r then ovh q s else 0 -/ rw [heri]
  have htermU : xtermU = termU := by unfold xtermU termU; /-> ⊢ (fun p q r s x => if x = 33554432 then 0 else xhU p q r s * (↑x - 33554432)) = fun p q r s x => if x = 33554432 then 0 else hU p q r s * (↑x - 33554432) -/ rw [hhU]
  have hdotU : xdotU = dotU := by
    unfold xdotU dotU; rw [htermU]; funext y p q a b c
    --> y p q a b c : ℕ
    --> ⊢ (∑ r ∈ range (7 * nY), if (∑ n ∈ range nY, if layU y a b c r (7 * n + (p + q + 6 * r) % 7) = 33554432 then 0 else 1) = 0 then 0 else ∑ n ∈ range nY, termU p q r (7 * n + (p + q + 6 * r) % 7) (layU y a b c r (7 * n + (p + q + 6 * r) % 7))) = ∑ r ∈ range (7 * nY), ∑ n ∈ range nY, termU p q r (7 * n + (p + q + 6 * r) % 7) (layU y a b c r (7 * n + (p + q + 6 * r) % 7))
    refine sum_congr rfl fun r _ => ite_eq_right_iff.2 fun h => (sum_eq_zero fun n hn => ?_).symm
    --> r : ℕ;  x✝ : r ∈ range (7 * nY)
    --> h : (∑ n ∈ range nY, if layU y a b c r (7 * n + (p + q + 6 * r) % 7) = 33554432 then 0 else 1) = 0
    --> hn : n ∈ range nY
    --> ⊢ termU p q r (7 * n + (p + q + 6 * r) % 7) (layU y a b c r (7 * n + (p + q + 6 * r) % 7)) = 0
    rw [termU, if_pos]
    --> ⊢ layU y a b c r (7 * n + (p + q + 6 * r) % 7) = 33554432
    by_contra e; /-> e : ¬layU y a b c r (7 * n + (p + q + 6 * r) % 7) = 33554432  ⊢ False -/ exact one_ne_zero ((if_neg e).symm.trans (sum_eq_zero_iff.1 h n hn))
  have hsigU : xsigU = sigU := by unfold xsigU sigU; rw [hdotU]
  have henU : xenU = enU := by unfold xenU enU; /-> ⊢ (fun a b c d e => vec 1 a b c d e * (xsigU a b c d e + (eNuc - eUp) * vec 1 a b c d e)) = fun a b c d e => vec 1 a b c d e * (sigU a b c d e + (eNuc - eUp) * vec 1 a b c d e) -/ rw [hsigU]
  rw [henU]
end Copies

/-! ## Continuous functions of rapid decay -/

class Nice (E : Type) [NormedAddCommGroup E] [NormedSpace ℝ E] [MeasureSpace E] : Prop where
  [fd : FiniteDimensional ℝ E]
  [bs : BorelSpace E]
  [hm : (volume : Measure E).IsAddHaarMeasure]

section RD
variable {E F G : Type} [NormedAddCommGroup E] [NormedAddCommGroup F] [NormedAddCommGroup G]

def RD (f : E → ℂ) : Prop := Continuous f ∧ ∀ n : ℕ, ∃ C, ∀ x, (1 + ‖x‖) ^ n * ‖f x‖ ≤ C

lemma RD.zero : RD (fun _ : E => 0) := ⟨continuous_const, fun n => ⟨0, by simp⟩⟩
lemma RD.add {f g : E → ℂ} (hf : RD f) (hg : RD g) : RD fun x => f x + g x := by
  refine ⟨hf.1.add hg.1, fun n => ?_⟩
  obtain ⟨C, h⟩ := hf.2 n; obtain ⟨C', h'⟩ := hg.2 n
  refine ⟨C + C', fun x => le_trans ?_ (add_le_add (h x) (h' x))⟩
  rw [← mul_add]; gcongr; exact norm_add_le _ _
lemma RD.bdd {f : E → ℂ} (hf : RD f) : ∃ C, ∀ x, ‖f x‖ ≤ C := by simpa using hf.2 0
lemma RD.pmul {f g : E → ℂ} (hf : RD f) (hg : Continuous g) (K : ℝ) (m : ℕ)
    (h : ∀ x, ‖g x‖ ≤ K * (1 + ‖x‖) ^ m) : RD fun x => g x * f x := by
  refine ⟨hg.mul hf.1, fun n => ?_⟩
  --> n : ℕ  ⊢ ∃ C, ∀ (x : E), (1 + ‖x‖) ^ n * ‖(fun x => g x * f x) x‖ ≤ C
  obtain ⟨C, hC⟩ := hf.2 (n + m)
  --> C : ℝ;  hC : ∀ (x : E), (1 + ‖x‖) ^ (n + m) * ‖f x‖ ≤ C
  have hK : 0 ≤ K := by simpa using (norm_nonneg _).trans (h 0)
  refine ⟨K * C, fun x => ?_⟩
  --> x : E  ⊢ (1 + ‖x‖) ^ n * ‖(fun x => g x * f x) x‖ ≤ K * C
  calc _ ≤ (1 + ‖x‖) ^ n * (K * (1 + ‖x‖) ^ m * ‖f x‖) := by rw [norm_mul]; gcongr; /-> ⊢ ‖g x‖ ≤ K * (1 + ‖x‖) ^ m -/ exact h x
    _ = K * ((1 + ‖x‖) ^ (n + m) * ‖f x‖) := by ring
    _ ≤ _ := by gcongr; /-> ⊢ (1 + ‖x‖) ^ (n + m) * ‖f x‖ ≤ C -/ exact hC x
lemma RD.bmul {f g : E → ℂ} (hf : RD f) (hg : Continuous g) (h : ∃ K, ∀ x, ‖g x‖ ≤ K) :
    RD fun x => g x * f x := by
  obtain ⟨K, h⟩ := h; /-> K : ℝ;  h : ∀ (x : E), ‖g x‖ ≤ K -/ exact hf.pmul hg K 0 (by simpa)
lemma RD.cmul {f : E → ℂ} (hf : RD f) (c : ℂ) : RD fun x => c * f x :=
  hf.bmul continuous_const ⟨_, fun _ => le_rfl⟩
lemma RD.mul {f g : E → ℂ} (hf : RD f) (hg : RD g) : RD fun x => f x * g x := hg.bmul hf.1 hf.bdd
lemma RD.cmul' {f : E → ℂ} {g : F → ℂ} (hg : RD g) (hf : RD f) {m : E → F} (hm : Continuous m) :
    RD fun x => g (m x) * f x := hf.bmul (hg.1.comp hm) (hg.bdd.imp fun _ h _ => h _)
lemma RD.cj {f : E → ℂ} (hf : RD f) : RD fun x => conj (f x) :=
  ⟨Complex.continuous_conj.comp hf.1, by simpa using hf.2⟩
lemma RD.comp {f : F → ℂ} (hf : RD f) {m : E → F} (hm : Continuous m) (h : ∀ x, ‖x‖ ≤ ‖m x‖) :
    RD fun x => f (m x) := by
  refine ⟨hf.1.comp hm, fun n => (hf.2 n).imp fun C hC x => le_trans ?_ (hC (m x))⟩
  --> n : ℕ;  C : ℝ;  hC : ∀ (x : F), (1 + ‖x‖) ^ n * ‖f x‖ ≤ C;  x : E
  --> ⊢ (1 + ‖x‖) ^ n * ‖(fun x => f (m x)) x‖ ≤ (1 + ‖m x‖) ^ n * ‖f (m x)‖
  gcongr; /-> ⊢ ‖x‖ ≤ ‖m x‖ -/ exact h x
lemma RD.mul2 {f : F → ℂ} {g : G → ℂ} (hf : RD f) (hg : RD g) {m : E → F} {k : E → G}
    (hm : Continuous m) (hk : Continuous k) (h : ∀ x, ‖x‖ ≤ max ‖m x‖ ‖k x‖) :
    RD fun x => f (m x) * g (k x) := by
  refine ⟨(hf.1.comp hm).mul (hg.1.comp hk), fun n => ?_⟩
  --> n : ℕ  ⊢ ∃ C, ∀ (x : E), (1 + ‖x‖) ^ n * ‖(fun x => f (m x) * g (k x)) x‖ ≤ C
  obtain ⟨C, h1⟩ := hf.2 n; obtain ⟨C', h2⟩ := hg.2 n
  --> C : ℝ;  h1 : ∀ (x : F), (1 + ‖x‖) ^ n * ‖f x‖ ≤ C;  C' : ℝ
  --> h2 : ∀ (x : G), (1 + ‖x‖) ^ n * ‖g x‖ ≤ C'
  refine ⟨C * C', fun x => le_trans ?_ (mul_le_mul (h1 (m x)) (h2 (k x)) (by positivity)
    (le_trans (by positivity) (h1 0)))⟩
  --> x : E
  --> ⊢ (1 + ‖x‖) ^ n * ‖(fun x => f (m x) * g (k x)) x‖ ≤ (1 + ‖m x‖) ^ n * ‖f (m x)‖ * ((1 + ‖k x‖) ^ n * ‖g (k x)‖)
  rw [mul_mul_mul_comm, ← mul_pow, norm_mul]; gcongr
  --> ⊢ 1 + ‖x‖ ≤ (1 + ‖m x‖) * (1 + ‖k x‖)
  have := norm_nonneg (m x); have := norm_nonneg (k x)
  --> this✝ : 0 ≤ ‖m x‖;  this : 0 ≤ ‖k x‖
  rcases le_max_iff.1 (h x) with h | h <;> nlinarith
lemma RD.of_cs {f : E → ℂ} (h : Continuous f) (hc : HasCompactSupport f) : RD f := by
  refine ⟨h, fun n => ?_⟩
  --> n : ℕ  ⊢ ∃ C, ∀ (x : E), (1 + ‖x‖) ^ n * ‖f x‖ ≤ C
  obtain ⟨C, hC⟩ := (hc.norm.mul_left (f := fun x => (1 + ‖x‖) ^ n)).exists_bound_of_continuous
    (by fun_prop)
  --> C : ℝ;  hC : ∀ (x : E), ‖((fun x => (1 + ‖x‖) ^ n) * fun x => ‖f x‖) x‖ ≤ C
  exact ⟨C, fun x => (le_abs_self _).trans (hC x)⟩
lemma RD.left {f : E × F → ℂ} (hf : RD f) (y : F) : RD fun x => f (x, y) :=
  hf.comp (by fun_prop) fun x => norm_fst_le (x, y)
lemma RD.right {f : E × F → ℂ} (hf : RD f) (x : E) : RD fun y => f (x, y) :=
  hf.comp (by fun_prop) fun y => norm_snd_le (x, y)
lemma RD.swap {f : E × F → ℂ} (hf : RD f) : RD fun p : F × E => f (p.2, p.1) :=
  hf.comp (by fun_prop) fun p => by simp [Prod.norm_def, max_comm]

structure D (E : Type) [NormedAddCommGroup E] where
  f : E → ℂ
  rd' : RD f
instance : FunLike (D E) E ℂ := ⟨D.f, by rintro ⟨⟩ ⟨⟩ h; /-> f✝¹ : E → ℂ;  rd'✝¹ : RD f✝¹;  f✝ : E → ℂ;  rd'✝ : RD f✝;  h : { f := f✝¹, rd' := rd'✝¹ }.f = { f := f✝, rd' := rd'✝ }.f  ⊢ { f := f✝¹, rd' := rd'✝¹ } = { f := f✝, rd' := rd'✝ } -/ congr⟩
lemma D.rd (f : D E) : RD f := f.2
@[fun_prop] lemma D.cont (f : D E) : Continuous f := f.2.1
@[ext] lemma D.ext {f g : D E} (h : ∀ x, f x = g x) : f = g := DFunLike.ext _ _ h
@[simp] lemma D.mk_apply (f : E → ℂ) (h x) : D.mk f h x = f x := rfl
instance : Zero (D E) := ⟨⟨_, RD.zero⟩⟩
instance : Add (D E) := ⟨fun f g => ⟨_, f.rd.add g.rd⟩⟩
instance : SMul ℂ (D E) := ⟨fun c f => ⟨_, f.rd.cmul c⟩⟩
instance : Neg (D E) := ⟨fun f => ⟨fun x => -f x, by simpa using f.rd.cmul (-1)⟩⟩
@[simp] lemma D.zero_apply (x : E) : (0 : D E) x = 0 := rfl
@[simp] lemma D.add_apply (f g : D E) (x) : (f + g) x = f x + g x := rfl
@[simp] lemma D.smul_apply (c : ℂ) (g : D E) (x) : (c • g) x = c * g x := rfl
@[simp] lemma D.neg_apply (g : D E) (x) : (-g) x = -g x := rfl
instance : AddCommGroup (D E) where
  add_assoc _ _ _ := by ext; /-> x✝ : E  ⊢ (x✝³ + x✝² + x✝¹) x✝ = (x✝³ + (x✝² + x✝¹)) x✝ -/ simp [add_assoc]
  zero_add _ := by ext; /-> x✝ : E  ⊢ (0 + x✝¹) x✝ = x✝¹ x✝ -/ simp
  add_zero _ := by ext; /-> x✝ : E  ⊢ (x✝¹ + 0) x✝ = x✝¹ x✝ -/ simp
  add_comm _ _ := by ext; /-> x✝ : E  ⊢ (x✝² + x✝¹) x✝ = (x✝¹ + x✝²) x✝ -/ simp [add_comm]
  neg_add_cancel _ := by ext; /-> x✝ : E  ⊢ (-x✝¹ + x✝¹) x✝ = 0 x✝ -/ simp
  nsmul := nsmulRec
  zsmul := zsmulRec
instance : Module ℂ (D E) where
  one_smul _ := by ext; simp
  mul_smul _ _ _ := by ext; simp [mul_assoc]
  smul_zero _ := by ext; simp
  smul_add _ _ _ := by ext; simp [mul_add]
  add_smul _ _ _ := by ext; simp [add_mul]
  zero_smul _ := by ext; simp
@[simp] lemma D.sub_apply (f g : D E) (x) : (f - g) x = f x - g x := (sub_eq_add_neg _ _).symm
@[simp] lemma D.sum_apply {ι} (s : Finset ι) (f : ι → D E) (x) : (∑ i ∈ s, f i) x = ∑ i ∈ s, f i x :=
  map_sum (AddMonoidHom.mk' (fun f : D E => f x) fun _ _ => rfl) f s

def st (f : D E) : D E := ⟨_, f.rd.cj⟩
@[simp] lemma st_apply (f : D E) (x) : st f x = conj (f x) := rfl
def ten : D E →ₗ[ℂ] D F →ₗ[ℂ] D (E × F) :=
  LinearMap.mk₂ ℂ (fun f g => ⟨fun p => f p.1 * g p.2,
    f.rd.mul2 g.rd continuous_fst continuous_snd fun _ => le_rfl⟩)
    (by intros; ext; simp; ring) (by intros; ext; simp; ring) (by intros; ext; simp; /-> m✝ : D E;  n₁✝ n₂✝ : D F;  x✝ : E × F  ⊢ m✝ x✝.1 * (n₁✝ x✝.2 + n₂✝ x✝.2) = m✝ x✝.1 * n₁✝ x✝.2 + m✝ x✝.1 * n₂✝ x✝.2 -/ ring)
    (by intros; ext; simp; /-> c✝ : ℂ;  m✝ : D E;  n✝ : D F;  x✝ : E × F  ⊢ m✝ x✝.1 * (c✝ * n✝ x✝.2) = c✝ * (m✝ x✝.1 * n✝ x✝.2) -/ ring)
@[simp] lemma ten_apply (f : D E) (g : D F) (p) : ten f g p = f p.1 * g p.2 := rfl
def sl (y : F) : D (E × F) →ₗ[ℂ] D E where
  toFun u := ⟨_, u.rd.left y⟩
  map_add' _ _ := rfl
  map_smul' _ _ := rfl
@[simp] lemma sl_apply (u : D (E × F)) (y x) : sl y u x = u (x, y) := rfl
def sw : D (E × F) →ₗ[ℂ] D (F × E) where
  toFun u := ⟨_, u.rd.swap⟩
  map_add' _ _ := rfl
  map_smul' _ _ := rfl
@[simp] lemma sw_apply (u : D (E × F)) (p) : sw u p = u (p.2, p.1) := rfl
@[simp] lemma sw_sw (u : D (E × F)) : sw (sw u) = u := rfl
@[simp] lemma sw_ten (f : D E) (g : D F) : sw (ten f g) = ten g f := by ext; /-> x✝ : F × E  ⊢ (sw ((ten f) g)) x✝ = ((ten g) f) x✝ -/ simp [mul_comm]
end RD

section Int
variable {E F G : Type} [NormedAddCommGroup E] [NormedSpace ℝ E] [MeasureSpace E] [Nice E]
  [NormedAddCommGroup F] [NormedSpace ℝ F] [MeasureSpace F] [Nice F]
  [NormedAddCommGroup G] [NormedSpace ℝ G] [MeasureSpace G] [Nice G]
instance : Nice Space := {}
instance (n : ℕ) : Nice (Fin n → Space) := { hm := Measure.pi.isAddHaarMeasure _ }
attribute [local instance] Nice.fd Nice.bs Nice.hm
instance : Nice (E × F) := { hm := Measure.prod.instIsAddHaarMeasure _ _ }

lemma int_dec : Integrable fun x : E => ((1 + ‖x‖) ^ (Module.finrank ℝ E + 1))⁻¹ := …  -- left out, as it's much like another proof
lemma RD.int {f : E → ℂ} (hf : RD f) : Integrable f := by
  obtain ⟨C, h⟩ := hf.2 (Module.finrank ℝ E + 1)
  --> C : ℝ;  h : ∀ (x : E), (1 + ‖x‖) ^ (Module.finrank ℝ E + 1) * ‖f x‖ ≤ C
  refine (int_dec.const_mul C).mono' hf.1.aestronglyMeasurable (.of_forall fun x => ?_)
  --> x : E  ⊢ ‖f x‖ ≤ C * ((1 + ‖x‖) ^ (Module.finrank ℝ E + 1))⁻¹
  rw [le_mul_inv_iff₀' (by positivity)]; /-> ⊢ (1 + ‖x‖) ^ (Module.finrank ℝ E + 1) * ‖f x‖ ≤ C -/ exact h x
lemma RD.dom {f : E × F → ℂ} (hf : RD f) (n : ℕ) :
    ∃ g : F → ℝ, Integrable g ∧ ∀ x y, (1 + ‖x‖) ^ n * ‖f (x, y)‖ ≤ g y := by
  obtain ⟨C, h⟩ := hf.2 (Module.finrank ℝ F + 1 + n)
  --> C : ℝ;  h : ∀ (x : E × F), (1 + ‖x‖) ^ (Module.finrank ℝ F + 1 + n) * ‖f x‖ ≤ C
  refine ⟨_, int_dec.const_mul C, fun x y => ?_⟩
  --> x : E;  y : F  ⊢ (1 + ‖x‖) ^ n * ‖f (x, y)‖ ≤ C * ((1 + ‖y‖) ^ (Module.finrank ℝ F + 1))⁻¹
  rw [le_mul_inv_iff₀' (by positivity)]; refine le_trans ?_ (h (x, y))
  --> ⊢ (1 + ‖y‖) ^ (Module.finrank ℝ F + 1) * ((1 + ‖x‖) ^ n * ‖f (x, y)‖) ≤ (1 + ‖(x, y)‖) ^ (Module.finrank ℝ F + 1 + n) * ‖f (x, y)‖
  rw [pow_add _ _ n, mul_assoc]; gcongr
  --> ⊢ ‖y‖ ≤ ‖(x, y)‖
  exacts [norm_snd_le (x, y), norm_fst_le (x, y)]
lemma RD.intg {f : E × F → ℂ} (hf : RD f) : RD fun x => ∫ y, f (x, y) := by
  constructor
  --> ⊢ Continuous fun x => ∫ (y : F), f (x, y)
  · obtain ⟨g, hg, h⟩ := hf.dom 0
    --> g : F → ℝ;  hg : Integrable g volume;  h : ∀ (x : E) (y : F), (1 + ‖x‖) ^ 0 * ‖f (x, y)‖ ≤ g y
    exact continuous_of_dominated (fun x => (hf.right x).1.aestronglyMeasurable)
      (fun x => .of_forall fun y => by simpa using h x y) hg (.of_forall fun y => (hf.left y).1)
  --> ⊢ ∀ (n : ℕ), ∃ C, ∀ (x : E), (1 + ‖x‖) ^ n * ‖(fun x => ∫ (y : F), f (x, y)) x‖ ≤ C
  · intro n
    --> n : ℕ
    obtain ⟨g, hg, h⟩ := hf.dom n
    --> g : F → ℝ;  hg : Integrable g volume;  h : ∀ (x : E) (y : F), (1 + ‖x‖) ^ n * ‖f (x, y)‖ ≤ g y
    refine ⟨∫ y, g y, fun x => le_trans ?_
      (integral_mono ((hf.right x).int.norm.const_mul _) hg (h x))⟩
    --> x : E
    --> ⊢ (1 + ‖x‖) ^ n * ‖(fun x => ∫ (y : F), f (x, y)) x‖ ≤ ∫ (x_1 : F), (1 + ‖x‖) ^ n * ‖f (x, x_1)‖
    rw [integral_const_mul]; gcongr; /-> ⊢ ‖(fun x => ∫ (y : F), f (x, y)) x‖ ≤ ∫ (a : F), ‖f (x, a)‖ -/ exact norm_integral_le_integral_norm _
lemma RD.fub {f : E × F → ℂ} (hf : RD f) : ∫ p, f p = ∫ x, ∫ y, f (x, y) := integral_prod _ hf.int
lemma RD.fub' {f : E × F → ℂ} (hf : RD f) : ∫ p, f p = ∫ y, ∫ x, f (x, y) :=
  integral_prod_symm _ hf.int
lemma RD.int_sq {f : E → ℂ} (hf : RD f) : Integrable fun x => ‖f x‖ ^ 2 := by
  simpa [sq] using (hf.mul hf).int.norm
lemma int_cj_self (f : E → ℂ) : ∫ x, conj (f x) * f x = ((∫ x, ‖f x‖ ^ 2 : ℝ) : ℂ) := by
  rw [← integral_complex_ofReal]; congr 1; ext x; /-> x : E  ⊢ (starRingEnd ℂ) (f x) * f x = ↑(‖f x‖ ^ 2) -/ simp [Complex.conj_mul']

@[reducible] def core : InnerProductSpace.Core ℂ (D E) where
  inner f g := ∫ x, conj (f x) * g x
  conj_inner_symm f g := by rw [← integral_conj]; /-> ⊢ ∫ (x : E), (starRingEnd ℂ) ((starRingEnd ℂ) (g x) * f x) = ∫ (x : E), (starRingEnd ℂ) (f x) * g x -/ simp [mul_comm]
  re_inner_nonneg f := by
    --> ⊢ 0 ≤ RCLike.re (∫ (x : E), (starRingEnd ℂ) (f x) * f x)
    rw [int_cj_self]; /-> ⊢ 0 ≤ RCLike.re ↑(∫ (x : E), ‖f x‖ ^ 2) -/ exact integral_nonneg (f := fun x => ‖f x‖ ^ 2) fun _ => by positivity
  add_left f g h := by
    --> ⊢ ∫ (x : E), (starRingEnd ℂ) ((f + g) x) * h x = (∫ (x : E), (starRingEnd ℂ) (f x) * h x) + ∫ (x : E), (starRingEnd ℂ) (g x) * h x
    simp only [D.add_apply, map_add, add_mul]
    --> ⊢ ∫ (x : E), (starRingEnd ℂ) (f x) * h x + (starRingEnd ℂ) (g x) * h x = …
    exact integral_add (f.rd.cj.mul h.rd).int (g.rd.cj.mul h.rd).int
  smul_left f g c := by simp [mul_assoc, integral_const_mul]
  definite f h := by
    --> ⊢ f = 0
    rw [int_cj_self, Complex.ofReal_eq_zero,
      integral_eq_zero_iff_of_nonneg (fun _ => by positivity) f.rd.int_sq] at h
    --> h : (fun x => ‖f x‖ ^ 2) =ᵐ[volume] 0
    have := (Continuous.ae_eq_iff_eq volume (by fun_prop) continuous_zero).1 h
    --> this : (fun x => ‖f x‖ ^ 2) = 0
    ext x; /-> x : E  ⊢ f x = 0 x -/ simpa using congrFun this x
instance : NormedAddCommGroup (D E) := (core (E := E)).toNormedAddCommGroup
instance : InnerProductSpace ℂ (D E) := InnerProductSpace.ofCore (core (E := E)).toCore
lemma ip_def (f g : D E) : ⟪f, g⟫_ℂ = ∫ x, conj (f x) * g x := rfl
lemma ip_self (f : D E) : (⟪f, f⟫_ℂ).re = ‖f‖ ^ 2 := inner_self_eq_norm_sq (𝕜 := ℂ) f
lemma nsq (f : D E) : ‖f‖ ^ 2 = ∫ x, ‖f x‖ ^ 2 := by rw [← ip_self, ip_def, int_cj_self]; /-> ⊢ (↑(∫ (x : E), ‖f x‖ ^ 2)).re = ∫ (x : E), ‖f x‖ ^ 2 -/ rfl
lemma nsq_l (f : D E) : ENNReal.ofReal (‖f‖ ^ 2) = ∫⁻ x, .ofReal (‖f x‖ ^ 2) := by
  rw [nsq]; /-> ⊢ ENNReal.ofReal (∫ (x : E), ‖f x‖ ^ 2) = ∫⁻ (x : E), ENNReal.ofReal (‖f x‖ ^ 2) -/ exact ofReal_integral_eq_lintegral_ofReal f.rd.int_sq (.of_forall fun _ => by positivity)
lemma ip_re_comm (f g : D E) : (⟪f, g⟫_ℂ).re = (⟪g, f⟫_ℂ).re := inner_re_symm (𝕜 := ℂ) f g
lemma ip_ten (f f' : D E) (g g' : D F) : ⟪ten f g, ten f' g'⟫_ℂ = ⟪f, f'⟫_ℂ * ⟪g, g'⟫_ℂ := by
  simp only [ip_def]; rw [← integral_prod_mul]; congr 1; ext; simp; /-> x✝ : E × F  ⊢ (starRingEnd ℂ) (f x✝.1) * (starRingEnd ℂ) (g x✝.2) * (f' x✝.1 * g' x✝.2) = (starRingEnd ℂ) (f x✝.1) * f' x✝.1 * ((starRingEnd ℂ) (g x✝.2) * g' x✝.2) -/ ring
lemma ip_sw (u v : D (E × F)) : ⟪sw u, sw v⟫_ℂ = ⟪u, v⟫_ℂ :=
  integral_prod_swap fun p => conj (u p) * v p

/-- Contraction of the second variable. -/
def con0 (g : D F) (u : D (E × F)) : D E :=
  ⟨fun x => ⟪g, sl x (sw u)⟫_ℂ, (g.rd.cj.cmul' u.rd continuous_snd).intg⟩
lemma con0_apply (g : D F) (u : D (E × F)) (x) : con0 g u x = ⟪g, sl x (sw u)⟫_ℂ := rfl
def con : D F →ₗ⋆[ℂ] D (E × F) →ₗ[ℂ] D E :=
  LinearMap.mk₂'ₛₗ (starRingEnd ℂ) (RingHom.id ℂ) con0
    (by intros; ext; /-> m₁✝ m₂✝ : D F;  n✝ : D (E × F);  x✝ : E  ⊢ (con0 (m₁✝ + m₂✝) n✝) x✝ = (con0 m₁✝ n✝ + con0 m₂✝ n✝) x✝ -/ simp [con0_apply, inner_add_left])
    (by intros; ext; /-> c✝ : ℂ;  m✝ : D F;  n✝ : D (E × F);  x✝ : E  ⊢ (con0 (c✝ • m✝) n✝) x✝ = ((starRingEnd ℂ) c✝ • con0 m✝ n✝) x✝ -/ simp [con0_apply, inner_smul_left, mul_comm])
    (by intros; ext; /-> m✝ : D F;  n₁✝ n₂✝ : D (E × F);  x✝ : E  ⊢ (con0 m✝ (n₁✝ + n₂✝)) x✝ = (con0 m✝ n₁✝ + con0 m✝ n₂✝) x✝ -/ simp [con0_apply, inner_add_right])
    (by intros; ext; /-> c✝ : ℂ;  m✝ : D F;  n✝ : D (E × F);  x✝ : E  ⊢ (con0 m✝ (c✝ • n✝)) x✝ = ((RingHom.id ℂ) c✝ • con0 m✝ n✝) x✝ -/ simp [con0_apply, inner_smul_right])
lemma con_apply (g : D F) (u : D (E × F)) (x) : con g u x = ∫ y, conj (g y) * u (x, y) := rfl
lemma con_apply' (g : D F) (u : D (E × F)) (x) : con g u x = ⟪g, sl x (sw u)⟫_ℂ := rfl
lemma ip_con (f : D E) (g : D F) (u) : ⟪f, con g u⟫_ℂ = ⟪ten f g, u⟫_ℂ := by
  rw [ip_def, ip_def, ((ten f g).rd.cj.mul u.rd).fub]
  --> ⊢ ∫ (x : E), (starRingEnd ℂ) (f x) * ((con g) u) x = ∫ (x : E) (y : F), (starRingEnd ℂ) (((ten f) g) (x, y)) * u (x, y)
  simp [con_apply, mul_assoc, integral_const_mul]
lemma con_ten (f : D E) (g g' : D F) : con g (ten f g') = ⟪g, g'⟫_ℂ • f :=
  ext_inner_left ℂ fun v => by rw [ip_con, ip_ten, inner_smul_right, mul_comm]
lemma ip_sl (u v : D (E × F)) : ⟪u, v⟫_ℂ = ∫ y, ⟪sl y u, sl y v⟫_ℂ := (u.rd.cj.mul v.rd).fub'
lemma rd_ip_sl (u v : D (E × F)) : RD fun y => ⟪sl y u, sl y v⟫_ℂ := (u.rd.cj.mul v.rd).swap.intg
lemma sl_ten (f : D E) (g : D F) (y) : sl y (ten f g) = g y • f := by ext; /-> x✝ : E  ⊢ ((sl y) ((ten f) g)) x✝ = (g y • f) x✝ -/ simp [mul_comm]
lemma int_re {X} [MeasureSpace X] {f : X → ℂ} (h : Integrable f) : (∫ x, f x).re = ∫ x, (f x).re :=
  (integral_re h).symm

/-- Weights against which every rapidly decaying function is integrable. -/
def Tame (w : E → ℝ) : Prop := ∀ f : E → ℂ, RD f → Integrable fun x => w x * f x

lemma Tame.sq {w : E → ℝ} (h : Tame w) {f : E → ℂ} (hf : RD f) :
    Integrable fun x => w x * ‖f x‖ ^ 2 := by
  refine (h _ (hf.cj.mul hf)).re.congr (.of_forall fun x => ?_)
  --> x : E
  --> ⊢ (fun x => RCLike.re (↑(w x) * ((starRingEnd ℂ) (f x) * f x))) x = (fun x => w x * ‖f x‖ ^ 2) x
  simp only [Complex.conj_mul']; /-> ⊢ RCLike.re (↑(w x) * ↑‖f x‖ ^ 2) = w x * ‖f x‖ ^ 2 -/ norm_cast
lemma Tame.add {w v : E → ℝ} (h : Tame w) (h' : Tame v) : Tame fun x => w x + v x := fun f hf => by
  --> ⊢ Integrable (fun x => ↑((fun x => w x + v x) x) * f x) volume
  simp only [Complex.ofReal_add, add_mul]; /-> ⊢ Integrable (fun x => ↑(w x) * f x + ↑(v x) * f x) volume -/ exact (h f hf).add (h' f hf)
lemma Tame.sum {ι} (s : Finset ι) {w : ι → E → ℝ} (h : ∀ i ∈ s, Tame (w i)) :
    Tame fun x => ∑ i ∈ s, w i x := fun f hf => by
  --> ⊢ Integrable (fun x => ↑((fun x => ∑ i ∈ s, w i x) x) * f x) volume
  simp only [Complex.ofReal_sum, sum_mul]; /-> ⊢ Integrable (fun x => ∑ i ∈ s, ↑(w i x) * f x) volume -/ exact integrable_finset_sum _ fun i hi => h i hi f hf
lemma Tame.cmul {w : E → ℝ} (h : Tame w) (c : ℝ) : Tame fun x => c * w x := fun f hf => by
  --> ⊢ Integrable (fun x => ↑((fun x => c * w x) x) * f x) volume
  simp only [Complex.ofReal_mul, mul_assoc]; /-> ⊢ Integrable (fun x => ↑c * (↑(w x) * f x)) volume -/ exact (h f hf).const_mul _
lemma Tame.bdd {w : E → ℝ} (h : Continuous w) (K) (hK : ∀ x, |w x| ≤ K) : Tame w := fun f hf =>
  (hf.bmul (by fun_prop) ⟨K, by simpa⟩).int

def wf {w : E → ℝ} (h : Tame w) : D E →ₗ⋆[ℂ] D E →ₗ[ℂ] ℂ :=
  LinearMap.mk₂'ₛₗ (starRingEnd ℂ) (RingHom.id ℂ) (fun f g => ∫ x, w x * (conj (f x) * g x))
    (fun f g k => by
      --> ⊢ ∫ (x : E), ↑(w x) * ((starRingEnd ℂ) ((f + g) x) * k x) = (∫ (x : E), ↑(w x) * ((starRingEnd ℂ) (f x) * k x)) + ∫ (x : E), ↑(w x) * ((starRingEnd ℂ) (g x) * k x)
      rw [← integral_add (h _ (f.rd.cj.mul k.rd)) (h _ (g.rd.cj.mul k.rd))]; congr 1; ext; simp; /-> x✝ : E  ⊢ ↑(w x✝) * (((starRingEnd ℂ) (f x✝) + (starRingEnd ℂ) (g x✝)) * k x✝) = ↑(w x✝) * ((starRingEnd ℂ) (f x✝) * k x✝) + ↑(w x✝) * ((starRingEnd ℂ) (g x✝) * k x✝) -/ ring)
    (fun c f g => by rw [← integral_smul]; congr 1; ext; simp; /-> x✝ : E  ⊢ ↑(w x✝) * ((starRingEnd ℂ) c * (starRingEnd ℂ) (f x✝) * g x✝) = (starRingEnd ℂ) c * (↑(w x✝) * ((starRingEnd ℂ) (f x✝) * g x✝)) -/ ring)
    (fun k f g => by
      --> ⊢ ∫ (x : E), ↑(w x) * ((starRingEnd ℂ) (k x) * (f + g) x) = (∫ (x : E), ↑(w x) * ((starRingEnd ℂ) (k x) * f x)) + ∫ (x : E), ↑(w x) * ((starRingEnd ℂ) (k x) * g x)
      rw [← integral_add (h _ (k.rd.cj.mul f.rd)) (h _ (k.rd.cj.mul g.rd))]; congr 1; ext; simp; /-> x✝ : E  ⊢ ↑(w x✝) * ((starRingEnd ℂ) (k x✝) * (f x✝ + g x✝)) = ↑(w x✝) * ((starRingEnd ℂ) (k x✝) * f x✝) + ↑(w x✝) * ((starRingEnd ℂ) (k x✝) * g x✝) -/ ring)
    (fun c f g => by rw [← integral_smul]; congr 1; ext; simp; /-> x✝ : E  ⊢ ↑(w x✝) * ((starRingEnd ℂ) (f x✝) * (c * g x✝)) = c * (↑(w x✝) * ((starRingEnd ℂ) (f x✝) * g x✝)) -/ ring)
lemma wf_apply {w : E → ℝ} (h : Tame w) (f g) : wf h f g = ∫ x, w x * (conj (f x) * g x) := rfl
lemma wf_self {w : E → ℝ} (h : Tame w) (f : D E) : (wf h f f).re = ∫ x, w x * ‖f x‖ ^ 2 := by
  rw [wf_apply, int_re (h _ (f.rd.cj.mul f.rd))]; simp only [Complex.conj_mul']; /-> ⊢ ∫ (x : E), (↑(w x) * ↑‖f x‖ ^ 2).re = ∫ (x : E), w x * ‖f x‖ ^ 2 -/ norm_cast
lemma wf_symm {w : E → ℝ} (h : Tame w) (f g : D E) : wf h g f = conj (wf h f g) := by
  simp only [wf_apply, ← integral_conj]; /-> ⊢ ∫ (x : E), ↑(w x) * ((starRingEnd ℂ) (g x) * f x) = ∫ (x : E), (starRingEnd ℂ) (↑(w x) * ((starRingEnd ℂ) (f x) * g x)) -/ simp [mul_comm]

lemma sing (n : ℕ) (hn : n < 3) : ∃ k : Space → ℝ, Integrable k ∧ (∀ x, 0 ≤ k x) ∧
    ∀ x, 1 / ‖x‖ ^ n ≤ 1 + k x := by
  have : LocallyIntegrable (fun x : Space => 1 / ‖x‖ ^ n) volume :=
    locallyIntegrable_of_norm_le_rpow (C := 1) (α := n) (by simp) (by simp; /-> ⊢ n < 3 -/ exact_mod_cast hn)
      (.of_forall fun x => by simp) (Measurable.aestronglyMeasurable (by fun_prop))
  refine ⟨_, (this.integrableOn_isCompact (isCompact_closedBall 0 1)).integrable_indicator
    measurableSet_closedBall, Set.indicator_nonneg fun _ _ => by positivity, fun x => ?_⟩
  --> x : Space  ⊢ 1 / ‖x‖ ^ n ≤ 1 + (Metric.closedBall 0 1).indicator (fun x => 1 / ‖x‖ ^ n) x
  by_cases h : ‖x‖ ≤ 1
  --> h : ‖x‖ ≤ 1
  · simp [h]
  --> h : ¬‖x‖ ≤ 1
  · simp [h]; /-> ⊢ (‖x‖ ^ n)⁻¹ ≤ 1 -/ exact inv_le_one_of_one_le₀ (one_le_pow₀ (by linarith))
lemma tame_one (n : ℕ) (hn : n < 3) (a : Space) : Tame fun x : Space => 1 / ‖x - a‖ ^ n := by
  intro f hf
  --> f : Space → ℂ;  hf : RD f  ⊢ Integrable (fun x => ↑((fun x => 1 / ‖x - a‖ ^ n) x) * f x) volume
  obtain ⟨k, hk, k0, h⟩ := sing n hn
  --> k : Space → ℝ;  hk : Integrable k volume;  k0 : ∀ (x : Space), 0 ≤ k x
  --> h : ∀ (x : Space), 1 / ‖x‖ ^ n ≤ 1 + k x
  obtain ⟨C, hC⟩ := hf.bdd
  --> C : ℝ;  hC : ∀ (x : Space), ‖f x‖ ≤ C
  have := hf.1
  --> this : Continuous f
  refine (hf.int.norm.add ((hk.comp_sub_right a).mul_const C)).mono'
    (Measurable.aestronglyMeasurable (by fun_prop)) (.of_forall fun x => ?_)
  --> x : Space  ⊢ ‖↑((fun x => 1 / ‖x - a‖ ^ n) x) * f x‖ ≤ ((fun a => ‖f a‖) + fun x => k (x - a) * C) x
  rw [norm_mul, Complex.norm_of_nonneg (by positivity)]; simp only [Pi.add_apply]
  --> ⊢ 1 / ‖x - a‖ ^ n * ‖f x‖ ≤ ‖f x‖ + k (x - a) * C
  nlinarith [h (x - a), k0 (x - a), hC x, norm_nonneg (f x)]
lemma tame_two {a : F → Space} (ha : Continuous a) : Tame fun p : Space × F => 1 / ‖p.1 - a p.2‖ := by
  intro f hf
  --> f : Space × F → ℂ;  hf : RD f  ⊢ Integrable (fun x => ↑((fun p => 1 / ‖p.1 - a p.2‖) x) * f x) volume
  obtain ⟨k, hk, k0, h⟩ := sing 1 (by norm_num)
  --> k : Space → ℝ;  hk : Integrable k volume;  k0 : ∀ (x : Space), 0 ≤ k x
  --> h : ∀ (x : Space), 1 / ‖x‖ ^ 1 ≤ 1 + k x
  obtain ⟨g, hg, hC⟩ := hf.dom 0
  --> g : F → ℝ;  hg : Integrable g volume;  hC : ∀ (x : Space) (y : F), (1 + ‖x‖) ^ 0 * ‖f (x, y)‖ ≤ g y
  have := hf.1
  --> this : Continuous f
  have mp : MeasurePreserving (fun p : F × Space => (p.1, p.2 - a p.1)) (volume.prod volume)
      (volume.prod volume) := (MeasurePreserving.id volume).skew_product (g := fun z x => x - a z)
    (by fun_prop) (.of_forall fun z => map_sub_right_eq_self _ _)
  refine (hf.int.norm.add (mp.integrable_comp_of_integrable (hg.mul_prod hk)).swap).mono'
    (Measurable.aestronglyMeasurable (by fun_prop)) (.of_forall fun p => ?_)
  --> p : Space × F
  --> ⊢ ‖↑((fun p => 1 / ‖p.1 - a p.2‖) p) * f p‖ ≤ ((fun a => ‖f a‖) + ((fun z => g z.1 * k z.2) ∘ fun p => (p.1, p.2 - a p.1)) ∘ Prod.swap) p
  rw [norm_mul, Complex.norm_of_nonneg (by positivity)]
  --> ⊢ (fun p => 1 / ‖p.1 - a p.2‖) p * ‖f p‖ ≤ …
  have h1 := h (p.1 - a p.2); have h2 := hC p.1 p.2
  --> h1 : 1 / ‖p.1 - a p.2‖ ^ 1 ≤ 1 + k (p.1 - a p.2);  h2 : (1 + ‖p.1‖) ^ 0 * ‖f (p.1, p.2)‖ ≤ g p.2
  simp at h1 h2 ⊢
  --> h1 : ‖p.1 - a p.2‖⁻¹ ≤ 1 + k (p.1 - a p.2);  h2 : ‖f p‖ ≤ g p.2
  --> ⊢ ‖p.1 - a p.2‖⁻¹ * ‖f p‖ ≤ ‖f p‖ + g p.2 * k (p.1 - a p.2)
  nlinarith [k0 (p.1 - a p.2), norm_nonneg (f p)]

lemma ofReal_int_le {X} [MeasureSpace X] {f : X → ℝ} {g : X → ℝ≥0∞} (h : ∀ x, .ofReal (f x) ≤ g x) :
    .ofReal (∫ x, f x) ≤ ∫⁻ x, g x := by
  by_cases hf : Integrable f
  --> hf : Integrable f volume
  · refine le_trans (ENNReal.ofReal_le_of_le_toReal ?_) (lintegral_mono h)
    --> ⊢ ∫ (x : X), f x ≤ (∫⁻ (a : X), ENNReal.ofReal (f a)).toReal
    rw [integral_eq_lintegral_pos_part_sub_lintegral_neg_part hf]; /-> ⊢ … - (∫⁻ (a : X), ENNReal.ofReal (-f a)).toReal ≤ (∫⁻ (a : X), ENNReal.ofReal (f a)).toReal -/ simp
  --> hf : ¬Integrable f volume
  · simp [integral_undef hf]
end Int

abbrev D1 := D Space
abbrev D2 := D (Space × Space)

/-- The kernels `1/r`, `r` and `1`. -/
def kf (t : ℕ) (r : ℝ) : ℝ := if t = 0 then 1 / r else if t = 1 then r else 1
lemma tameK (t : ℕ) : Tame fun p : Space × Space => kf t ‖p.1 - p.2‖ := by
  unfold kf; split_ifs
  --> h✝ : t = 0  ⊢ Tame fun p => 1 / ‖p.1 - p.2‖
  · exact tame_two (F := Space) (a := fun x => x) continuous_id
  --> h✝¹ : ¬t = 0;  h✝ : t = 1  ⊢ Tame fun p => ‖p.1 - p.2‖
  · refine fun f hf => (hf.pmul (by fun_prop) 2 1 fun p => ?_).int
    --> f : Space × Space → ℂ;  hf : RD f;  p : Space × Space
    --> ⊢ ‖↑((fun p => ‖p.1 - p.2‖) p)‖ ≤ 2 * (1 + ‖p‖) ^ 1
    simp; /-> ⊢ ‖p.1 - p.2‖ ≤ 2 * (1 + ‖p‖) -/ linarith [norm_sub_le p.1 p.2, norm_fst_le p, norm_snd_le p]
  --> h✝¹ : ¬t = 0;  h✝ : ¬t = 1  ⊢ Tame fun p => 1
  · exact Tame.bdd continuous_const 1 (by simp)
def W (t : ℕ) : D2 →ₗ⋆[ℂ] D2 →ₗ[ℂ] ℂ := wf (tameK t)
lemma W_apply (t u v) : W t u v = ∫ p : Space × Space, kf t ‖p.1 - p.2‖ * (conj (u p) * v p) := rfl

macro "scg" xs:(ppSpace colGt Lean.Parser.Term.funBinder)* : tactic =>
  `(tactic| refine Finset.sum_congr rfl fun $xs* => ?_)
lemma sum_rc {M} [AddCommMonoid M] {n : ℕ} {f g : ℕ → M} (h : ∀ i < n, f i = g i) :
    ∑ i ∈ range n, f i = ∑ i ∈ range n, g i := sum_congr rfl fun i hi => h i (mem_range.1 hi)

/-! ## Derivatives and Gaussian integrals -/
section Deriv
variable {E : Type} [NormedAddCommGroup E] [NormedSpace ℝ E] [MeasureSpace E] [Nice E]
attribute [local instance] Nice.fd Nice.bs Nice.hm

def Sm : Submodule ℂ (D E) where
  carrier := {f | ContDiff ℝ (⊤ : ℕ∞) f ∧ ∀ v, RD fun x => fderiv ℝ f x v}
  zero_mem' := ⟨contDiff_const, fun v => by
    --> ⊢ RD fun x => (fderiv ℝ (⇑0) x) v
    change RD fun x => fderiv ℝ (fun _ : E => (0 : ℂ)) x v
    --> ⊢ RD fun x => (fderiv ℝ (fun x => 0) x) v
    simpa using RD.zero⟩
  add_mem' {f g} hf hg := ⟨hf.1.add hg.1, fun v => by
    --> ⊢ RD fun x => (fderiv ℝ (⇑(f + g)) x) v
    convert (hf.2 v).add (hg.2 v) using 2 with x
    --> x : E  ⊢ (fderiv ℝ (⇑(f + g)) x) v = (fderiv ℝ (⇑f) x) v + (fderiv ℝ (⇑g) x) v
    exact congrArg (· v) (fderiv_add (hf.1.differentiable (by simp) x) (hg.1.differentiable (by simp) x))⟩
  smul_mem' c f hf := ⟨contDiff_const.mul hf.1, fun v => by
    --> ⊢ RD fun x => (fderiv ℝ (⇑(c • f)) x) v
    convert (hf.2 v).cmul c using 2 with x
    --> x : E  ⊢ (fderiv ℝ (⇑(c • f)) x) v = c * (fderiv ℝ (⇑f) x) v
    exact congrArg (· v) (fderiv_const_mul (hf.1.differentiable (by simp) x) c)⟩
lemma sm_diff {f : D E} (hf : f ∈ Sm) : Differentiable ℝ f := hf.1.differentiable (by simp)

lemma dv_ex (v : E) : ∃ L : D E →ₗ[ℂ] D E, ∀ f ∈ Sm, ∀ x, L f x = fderiv ℝ f x v := by
  obtain ⟨L, h⟩ := LinearMap.exists_extend (K := ℂ) (p := Sm (E := E)) (V' := D E)
    { toFun := fun f => ⟨_, f.2.2 v⟩
      map_add' := fun f g => D.ext fun x => congrArg (· v) (fderiv_add (sm_diff f.2 x) (sm_diff g.2 x))
      map_smul' := fun c f => D.ext fun x => congrArg (· v) (fderiv_const_mul (sm_diff f.2 x) c) }
  --> L : D E →ₗ[ℂ] D E
  --> h : L ∘ₗ Sm.subtype = { toFun := fun f => { f := fun x => (fderiv ℝ (⇑↑f) x) v, rd' := ⋯ }, map_add' := ⋯, map_smul' := ⋯ }
  exact ⟨L, fun f hf x => congrArg (fun L => L ⟨f, hf⟩ x) h⟩
def dv (v : E) : D E →ₗ[ℂ] D E := (dv_ex v).choose
lemma dv_apply {f : D E} (hf : f ∈ Sm) (v x) : dv v f x = fderiv ℝ f x v :=
  (dv_ex v).choose_spec f hf x

lemma int_fderiv {f : E → ℂ} (hd : Differentiable ℝ f) (v : E) (h : Integrable f)
    (h' : Integrable fun x => fderiv ℝ f x v) : ∫ x, fderiv ℝ f x v = 0 := by
  simpa using integral_mul_fderiv_eq_neg_fderiv_mul_of_integrable (μ := volume)
    (f := fun _ : E => (1 : ℂ)) (g := f) (v := v) (by simp) (by simpa) (by simpa)
    (fun _ _ => by fun_prop) (fun x _ => hd x)
end Deriv

section Gauss
open Real Numerics
def ev (c : Fin 3) : Space := EuclideanSpace.single c 1
lemma nsq3 (x : Space) : ‖x‖ ^ 2 = x 0 ^ 2 + x 1 ^ 2 + x 2 ^ 2 := by
  simp [EuclideanSpace.norm_sq_eq, Fin.sum_univ_three]
lemma coord_le (x : Space) (c) : |x c| ≤ ‖x‖ := PiLp.norm_apply_le x c
def IP {V : Type} [NormedAddCommGroup V] [InnerProductSpace ℂ V] : V →ₗ⋆[ℂ] V →ₗ[ℂ] ℂ := innerₛₗ ℂ
@[simp] lemma IP_apply {V : Type} [NormedAddCommGroup V] [InnerProductSpace ℂ V] (f g : V) :
  IP f g = ⟪f, g⟫_ℂ := rfl
def TT : D1 →ₗ⋆[ℂ] D1 →ₗ[ℂ] ℂ := (1 / 2 : ℂ) • ∑ c, (IP.comp (dv (ev c))).compl₂ (dv (ev c))
lemma TT_apply (f g) : TT f g = 1 / 2 * ∑ c, ⟪dv (ev c) f, dv (ev c) g⟫_ℂ := by simp [TT]
lemma TT_self (f) : (TT f f).re = 1 / 2 * ∑ c, ‖dv (ev c) f‖ ^ 2 := by
  simp only [← ip_self, ← Complex.re_sum, TT_apply]; generalize (∑ c : Fin 3, ⟪dv (ev c) f, dv (ev c) f⟫_ℂ) = z; /-> z : ℂ  ⊢ (1 / 2 * z).re = 1 / 2 * z.re -/ simp
lemma TT_symm (f g) : TT g f = conj (TT f g) := by simp [TT_apply, map_ofNat]

def gr (a : ℝ) (A x : Space) : ℝ := exp (-(a * ‖x - A‖ ^ 2))
lemma gr_pos (a A x) : 0 < gr a A x := exp_pos _
lemma gr_le {a} (h : 0 ≤ a) (A x) : |gr a A x| ≤ 1 := by
  simp [gr]; /-> ⊢ 0 ≤ a * ‖x - A‖ ^ 2 -/ positivity
lemma gr_comm (a A x) : gr a A x = gr a x A := by simp [gr, norm_sub_rev]
@[fun_prop] lemma gr_cont {X} [TopologicalSpace X] (a) {f g : X → Space} (hf : Continuous f)
  (hg : Continuous g) : Continuous fun x => gr a (f x) (g x) := by unfold gr; /-> ⊢ Continuous fun x => rexp (-(a * ‖g x - f x‖ ^ 2)) -/ fun_prop
lemma gr_rd {a} (h : 0 < a) (A) : RD fun x => (gr a A x : ℂ) := by
  refine ⟨by fun_prop, fun n => ⟨exp (n * ‖A‖ + n ^ 2 / (4 * a)), fun x => ?_⟩⟩
  --> n : ℕ;  x : Space  ⊢ (1 + ‖x‖) ^ n * ‖(fun x => ↑(gr a A x)) x‖ ≤ rexp (↑n * ‖A‖ + ↑n ^ 2 / (4 * a))
  rw [Complex.norm_of_nonneg (gr_pos _ _ _).le]
  --> ⊢ (1 + ‖x‖) ^ n * gr a A x ≤ rexp (↑n * ‖A‖ + ↑n ^ 2 / (4 * a))
  calc _ ≤ exp (‖x - A‖ + ‖A‖) ^ n * gr a A x := by
        gcongr; /-> ⊢ 0 ≤ gr a A x -/ exact (gr_pos _ _ _).le
        --> ⊢ 1 + ‖x‖ ≤ rexp (‖x - A‖ + ‖A‖)
        linarith [add_one_le_exp (‖x - A‖ + ‖A‖), norm_sub_norm_le x A]
    _ ≤ _ := by
      rw [gr, ← exp_nat_mul, ← exp_add, exp_le_exp]
      --> ⊢ ↑n * (‖x - A‖ + ‖A‖) + -(a * ‖x - A‖ ^ 2) ≤ ↑n * ‖A‖ + ↑n ^ 2 / (4 * a)
      have : n * ‖x - A‖ - a * ‖x - A‖ ^ 2 ≤ n ^ 2 / (4 * a) := by
        rw [le_div_iff₀ (by positivity)]; /-> ⊢ (↑n * ‖x - A‖ - a * ‖x - A‖ ^ 2) * (4 * a) ≤ ↑n ^ 2 -/ nlinarith [sq_nonneg (n - 2 * a * ‖x - A‖)]
      linarith
def gs (a : ℝ) (A : Space) : D1 := if h : 0 < a then ⟨_, gr_rd h A⟩ else 0
lemma gs_apply {a} (h : 0 < a) (A x) : gs a A x = gr a A x := by rw [gs, dif_pos h]; /-> ⊢ { f := fun x => ↑(gr a A x), rd' := ⋯ } x = ↑(gr a A x) -/ rfl
lemma RD.lin {f : Space → ℂ} (h : RD f) (c) (α : ℝ) : RD fun x => ((x c - α : ℝ) : ℂ) * f x :=
  h.pmul (by fun_prop) (1 + |α|) 1 fun x => by
    --> ⊢ ‖↑(x.ofLp c - α)‖ ≤ (1 + |α|) * (1 + ‖x‖) ^ 1
    rw [Complex.norm_real, Real.norm_eq_abs]
    --> ⊢ |x.ofLp c - α| ≤ (1 + |α|) * (1 + ‖x‖) ^ 1
    nlinarith [abs_sub (x c) α, coord_le x c, abs_nonneg α, norm_nonneg x]
lemma gr_smooth (a A) : ContDiff ℝ (⊤ : ℕ∞) (gr a A) :=
  (contDiff_const.mul ((contDiff_id.sub contDiff_const).norm_sq ℝ)).neg.exp
lemma fd_line {E F : Type} [NormedAddCommGroup E] [NormedSpace ℝ E] [NormedAddCommGroup F]
    [NormedSpace ℝ F] {f : E → F} (h : Differentiable ℝ f) (x v) :
    HasDerivAt (fun t : ℝ => f (x + t • v)) (fderiv ℝ f x v) 0 := (h x).hasFDerivAt.hasLineDerivAt v
lemma nsq_line (x A : Space) (c) : HasDerivAt (fun t : ℝ => ‖x + t • ev c - A‖ ^ 2) (2 * (x c - A c)) 0 := by
  refine ((((hasDerivAt_id (0 : ℝ)).smul_const (ev c)).const_add x).sub_const A).norm_sq.congr_deriv ?_
  simp [ev, EuclideanSpace.inner_single_right]
lemma co_line (x : Space) (c) : HasDerivAt (fun t : ℝ => (x + t • ev c) c) 1 0 := by
  rw [show (fun t : ℝ => (x + t • ev c) c) = fun t => x c + t by simp [ev]]
  exact (hasDerivAt_id' (0 : ℝ)).const_add (x c)
lemma gr_line (a A x c) :
    HasDerivAt (fun t : ℝ => gr a A (x + t • ev c)) (-2 * a * ((x c - A c) * gr a A x)) 0 := by
  refine ((nsq_line x A c).const_mul a).neg.exp.congr_deriv ?_
  --> ⊢ rexp ((-fun y => a * ‖x + y • ev c - A‖ ^ 2) 0) * -(a * (2 * (x.ofLp c - A.ofLp c))) = -2 * a * ((x.ofLp c - A.ofLp c) * gr a A x)
  simp [gr]; /-> ⊢ rexp (-(a * ‖x - A‖ ^ 2)) * (a * (2 * (x.ofLp c - A.ofLp c))) = 2 * a * ((x.ofLp c - A.ofLp c) * rexp (-(a * ‖x - A‖ ^ 2))) -/ ring
lemma gs_smooth {a} (h : 0 < a) (A) : ContDiff ℝ (⊤ : ℕ∞) (gs a A) := by
  rw [funext (gs_apply h A)]; /-> ⊢ ContDiff ℝ ↑⊤ fun x => ↑(gr a A x) -/ exact Complex.ofRealCLM.contDiff.comp (gr_smooth a A)
lemma gs_fd {a} (h : 0 < a) (A x c) :
    fderiv ℝ (gs a A) x (ev c) = (-2 * a * ((x c - A c) * gr a A x) : ℝ) :=
  (fd_line ((gs_smooth h A).differentiable (by simp)) x _).unique
    (by simpa only [gs_apply h] using (gr_line a A x c).ofReal_comp)
lemma gs_sm (a A) : gs a A ∈ Sm := by
  by_cases h : 0 < a
  swap; /-> h : ¬0 < a -/ · simp [gs, h]
  --> h : 0 < a
  refine ⟨gs_smooth h A, fun v => ?_⟩
  --> v : Space  ⊢ RD fun x => (fderiv ℝ (⇑(gs a A)) x) v
  have hv : v = v 0 • ev 0 + v 1 • ev 1 + v 2 • ev 2 := by ext c; /-> c : Fin 3  ⊢ v.ofLp c = (v.ofLp 0 • ev 0 + v.ofLp 1 • ev 1 + v.ofLp 2 • ev 2).ofLp c -/ fin_cases c <;> simp [ev]
  have this (c) : RD fun x => fderiv ℝ (gs a A) x (v c • ev c) := by
    convert ((gr_rd h A).lin c (A c)).cmul (v c * (-2 * a)) using 2
    --> ⊢ (fderiv ℝ (⇑(gs a A)) x✝) (v.ofLp c • ev c) = ↑(v.ofLp c) * (-2 * ↑a) * (↑(x✝.ofLp c - A.ofLp c) * ↑(gr a A x✝))
    simp [gs_fd h]; /-> ⊢ ↑(v.ofLp c) * (2 * ↑a * ((↑(x✝.ofLp c) - ↑(A.ofLp c)) * ↑(gr a A x✝))) = ↑(v.ofLp c) * (2 * ↑a) * ((↑(x✝.ofLp c) - ↑(A.ofLp c)) * ↑(gr a A x✝)) -/ ring
  rw [hv]; /-> ⊢ RD fun x => (fderiv ℝ (⇑(gs a A)) x) (v.ofLp 0 • ev 0 + v.ofLp 1 • ev 1 + v.ofLp 2 • ev 2) -/ simpa only [map_add] using ((this 0).add (this 1)).add (this 2)

def mid (a : ℝ) (A : Space) (b : ℝ) (B : Space) : Space := (a + b)⁻¹ • (a • A + b • B)
lemma gr_mul {a b} (h : 0 < a + b) (A B x) :
    gr a A x * gr b B x = exp (-(red a b * ‖A - B‖ ^ 2)) * gr (a + b) (mid a A b B) x := by
  simp only [gr, ← exp_add, red, nsq3, mid]; congr 1; simp; field_simp; ring
lemma nrm_pos {a} (h : 0 < a) : 0 < nrm a := by unfold nrm PI; positivity
lemma int_gr {a} (h : 0 < a) (A) : ∫ x, gr a A x = nrm a := by
  unfold gr; rw [integral_sub_right_eq_self (fun x : Space => exp (-(a * ‖x‖ ^ 2)))]
  --> ⊢ ∫ (x : Space), rexp (-(a * ‖x‖ ^ 2)) ∂volume = nrm a
  simp only [← neg_mul]; rw [GaussianFourier.integral_rexp_neg_mul_sq_norm h, nrm, PI, sqrt_eq_rpow,
    ← rpow_natCast, ← rpow_mul (by positivity)]
  --> ⊢ (π / a) ^ (↑(Module.finrank ℝ Space) / 2) = (π / a) ^ (1 / 2 * ↑3)
  norm_num
lemma int_gr_mul {a b} (h : 0 < a + b) (A B) :
    ∫ x, gr a A x * gr b B x = exp (-(red a b * ‖A - B‖ ^ 2)) * nrm (a + b) := by
  simp only [gr_mul h, integral_const_mul, int_gr h]
lemma RD.intR {f : Space → ℝ} (h : RD fun x => (f x : ℂ)) : Integrable f := by simpa using h.int.re
lemma mom_int {p} (h : 0 < p) (P c) (α β : ℝ) :
    Integrable fun x : Space => (x c - α) * ((x c - β) * gr p P x) :=
  RD.intR (by simpa only [Complex.ofReal_mul] using ((gr_rd h P).lin c β).lin c α)
lemma mom {p} (h : 0 < p) (P c) (α β : ℝ) :
    ∫ x : Space, (x c - α) * ((x c - β) * gr p P x) = (1 / (2 * p) + (P c - α) * (P c - β)) * nrm p := by
  let f (x : Space) : ℂ := ((x c - (α + β - P c)) * gr p P x : ℝ)
  have hd : Differentiable ℝ f := Complex.ofRealCLM.differentiable.comp
    (Differentiable.mul (by fun_prop) ((gr_smooth p P).differentiable (by simp)))
  have e (x) : fderiv ℝ f x (ev c) = ((1 + 2 * p * ((P c - α) * (P c - β))) * gr p P x -
      2 * p * ((x c - α) * ((x c - β) * gr p P x)) : ℝ) := by
    rw [(fd_line hd x _).unique (((co_line x c).sub_const _).mul (gr_line p P x c)).ofReal_comp]
    --> ⊢ ↑(1 * gr p P (x + 0 • ev c) + ((x + 0 • ev c).ofLp c - (α + β - P.ofLp c)) * (-2 * p * ((x.ofLp c - P.ofLp c) * gr p P x))) = …
    simp; /-> ⊢ ↑(gr p P x) + -((↑(x.ofLp c) - (↑α + ↑β - ↑(P.ofLp c))) * (2 * ↑p * ((↑(x.ofLp c) - ↑(P.ofLp c)) * ↑(gr p P x)))) = (1 + 2 * ↑p * ((↑(P.ofLp c) - ↑α) * (↑(P.ofLp c) - ↑β))) * ↑(gr p P x) - 2 * ↑p * ((↑(x.ofLp c) - ↑α) * ((↑(x.ofLp c) - ↑β) * ↑(gr p P x))) -/ ring
  have i1 := (gr_rd h P).intR.const_mul (1 + 2 * p * ((P c - α) * (P c - β)))
  --> i1 : Integrable (fun x => (1 + 2 * p * ((P.ofLp c - α) * (P.ofLp c - β))) * gr p P x) volume
  have i2 := (mom_int h P c α β).const_mul (2 * p)
  --> i2 : Integrable (fun x => 2 * p * ((x.ofLp c - α) * ((x.ofLp c - β) * gr p P x))) volume
  have := int_fderiv hd (ev c) (by simpa only [f, Complex.ofReal_mul] using ((gr_rd h P).lin c _).int)
    (by simp only [e]; /-> ⊢ Integrable (fun x => ↑((1 + 2 * p * ((P.ofLp c - α) * (P.ofLp c - β))) * gr p P x - 2 * p * ((x.ofLp c - α) * ((x.ofLp c - β) * gr p P x)))) volume -/ exact (i1.sub i2).ofReal)
  --> this : ∫ (x : Space), (fderiv ℝ f x) (ev c) = 0
  simp only [e] at this
  --> this : ∫ (x : Space), ↑((1 + 2 * p * ((P.ofLp c - α) * (P.ofLp c - β))) * gr p P x - 2 * p * ((x.ofLp c - α) * ((x.ofLp c - β) * gr p P x))) = 0
  rw [integral_complex_ofReal, Complex.ofReal_eq_zero, integral_sub i1 i2, integral_const_mul,
    integral_const_mul, int_gr h] at this
  --> this : … * nrm p - 2 * p * ∫ (a : Space), (a.ofLp c - α) * ((a.ofLp c - β) * gr p P a) = 0
  generalize (∫ x : Space, (x c - α) * ((x c - β) * gr p P x)) = z at *
  --> z : ℝ;  this : (1 + 2 * p * ((P.ofLp c - α) * (P.ofLp c - β))) * nrm p - 2 * p * z = 0
  --> ⊢ z = (1 / (2 * p) + (P.ofLp c - α) * (P.ofLp c - β)) * nrm p
  field_simp; /-> ⊢ z * 2 * p = (1 + 2 * p * (P.ofLp c - α) * (P.ofLp c - β)) * nrm p -/ linarith

lemma ip_gs {a b} (ha : 0 < a) (hb : 0 < b) (A B) :
    ⟪gs a A, gs b B⟫_ℂ = (exp (-(red a b * ‖A - B‖ ^ 2)) * nrm (a + b) : ℝ) := by
  rw [← int_gr_mul (add_pos ha hb), ← integral_complex_ofReal, ip_def]; /-> ⊢ ∫ (x : Space), (starRingEnd ℂ) ((gs a A) x) * (gs b B) x = ∫ (x : Space), ↑(gr a A x * gr b B x) -/ simp [gs_apply, ha, hb]
lemma TT_gs {a b} (ha : 0 < a) (hb : 0 < b) (A B) : TT (gs a A) (gs b B) =
    (exp (-(red a b * ‖A - B‖ ^ 2)) * nrm (a + b) * (red a b * (3 - 2 * red a b * ‖A - B‖ ^ 2)) : ℝ) := by
  have h := add_pos ha hb
  --> h : 0 < a + b
  have this (c) : ⟪dv (ev c) (gs a A), dv (ev c) (gs b B)⟫_ℂ = (4 * a * b * exp (-(red a b * ‖A - B‖ ^ 2)) *
      ∫ x : Space, (x c - A c) * ((x c - B c) * gr (a + b) (mid a A b B) x) : ℝ) := by
    rw [← integral_const_mul, ← integral_complex_ofReal, ip_def]; congr 1; ext x
    --> x : Space
    --> ⊢ (starRingEnd ℂ) (((dv (ev c)) (gs a A)) x) * ((dv (ev c)) (gs b B)) x = ↑(… * ((x.ofLp c - A.ofLp c) * …))
    rw [dv_apply (gs_sm _ _), dv_apply (gs_sm _ _), gs_fd ha, gs_fd hb, Complex.conj_ofReal,
      ← Complex.ofReal_mul]
    --> ⊢ ↑(-2 * a * ((x.ofLp c - A.ofLp c) * gr a A x) * (-2 * b * ((x.ofLp c - B.ofLp c) * gr b B x))) = …
    congr 1; /-> ⊢ -2 * a * ((x.ofLp c - A.ofLp c) * gr a A x) * (-2 * b * ((x.ofLp c - B.ofLp c) * gr b B x)) = 4 * a * b * rexp (-(red a b * ‖A - B‖ ^ 2)) * ((x.ofLp c - A.ofLp c) * ((x.ofLp c - B.ofLp c) * gr (a + b) (mid a A b B) x)) -/ linear_combination (4 * a * b * (x c - A c) * (x c - B c)) * gr_mul h A B x
  simp only [TT_apply, this, mom h, Fin.sum_univ_three]
  generalize exp _ = e
  --> e : ℝ
  --> ⊢ 1 / 2 * (↑(4 * a * b * e * ((1 / (2 * (a + b)) + ((mid a A b B).ofLp 0 - A.ofLp 0) * ((mid a A b B).ofLp 0 - B.ofLp 0)) * nrm (a + b))) + ↑(4 * a * b * e * ((1 / (2 * (a + b)) + ((mid a A b B).ofLp 1 - A.ofLp 1) * ((mid a A b B).ofLp 1 - B.ofLp 1)) * nrm (a + b))) + ↑(4 * a * b * e * ((1 / (2 * (a + b)) + ((mid a A b B).ofLp 2 - A.ofLp 2) * ((mid a A b B).ofLp 2 - B.ofLp 2)) * nrm (a + b)))) = ↑(e * nrm (a + b) * …)
  have : (a + b : ℂ) ≠ 0 := by exact_mod_cast h.ne'
  rw [nsq3]; simp [mid, red]; field_simp; ring

lemma inv_gauss {r : ℝ} (h : 0 ≤ r) : ∫ t in Set.Ioi (0 : ℝ), exp (-(t ^ 2 * r ^ 2)) = √π / 2 * (1 / r) := by
  have := integral_gaussian_Ioi (r ^ 2)
  --> this : ∫ (x : ℝ) in Set.Ioi 0, rexp (-r ^ 2 * x ^ 2) = √(π / r ^ 2) / 2
  rw [sqrt_div pi_pos.le, sqrt_sq h] at this
  --> this : ∫ (x : ℝ) in Set.Ioi 0, rexp (-r ^ 2 * x ^ 2) = √π / r / 2
  simp only [mul_comm _ (r ^ 2), ← neg_mul, this]; /-> ⊢ √π / r / 2 = √π / 2 * (1 / r) -/ ring
lemma inv_rep {X} [MeasureSpace X] [SFinite (volume : Measure X)] {ρ : X → ℝ} {f : X → ℂ}
    (hρ : Measurable ρ) (hf : Measurable f) (h0 : ∀ᵐ x, 0 < ρ x)
    (hi : Integrable fun x => (1 / ρ x : ℝ) * f x) :
    IntegrableOn (fun t : ℝ => ∫ x, exp (-(t ^ 2 * ρ x ^ 2)) * f x) (Set.Ioi 0) ∧
    ∫ t in Set.Ioi (0 : ℝ), ∫ x, exp (-(t ^ 2 * ρ x ^ 2)) * f x =
      (√π / 2 : ℝ) * ∫ x, (1 / ρ x : ℝ) * f x := by
  have I : Integrable (Function.uncurry fun x (t : ℝ) => exp (-(t ^ 2 * ρ x ^ 2)) * f x)
      (volume.prod (volume.restrict (Set.Ioi 0))) := by
    refine (integrable_prod_iff (Measurable.aestronglyMeasurable (by fun_prop))).2 ⟨?_, ?_⟩
    --> ⊢ ∀ᵐ (x : X), Integrable (fun y => Function.uncurry (fun x t => ↑(rexp (-(t ^ 2 * ρ x ^ 2))) * f x) (x, y)) (volume.restrict (Set.Ioi 0))
    · filter_upwards [h0] with x hx
      --> x : X;  hx : 0 < ρ x
      simp only [Function.uncurry, mul_comm _ (ρ x ^ 2), ← neg_mul]
      --> ⊢ Integrable (fun y => ↑(rexp (-ρ x ^ 2 * y ^ 2)) * f x) (volume.restrict (Set.Ioi 0))
      exact (integrable_exp_neg_mul_sq (by positivity)).integrableOn.ofReal.mul_const _
    --> ⊢ Integrable (fun x => ∫ (y : ℝ) in Set.Ioi 0, ‖Function.uncurry (fun x t => ↑(rexp (-(t ^ 2 * ρ x ^ 2))) * f x) (x, y)‖) volume
    · refine (hi.norm.const_mul (√π / 2)).congr ?_
      --> ⊢ (fun x => √π / 2 * ‖↑(1 / ρ x) * f x‖) =ᵐ[volume] fun x => …
      filter_upwards [h0] with x hx
      --> x : X;  hx : 0 < ρ x  ⊢ √π / 2 * ‖↑(1 / ρ x) * f x‖ = …
      simp only [Function.uncurry, norm_mul, Complex.norm_of_nonneg (exp_pos _).le, integral_mul_const,
        inv_gauss hx.le, Complex.norm_of_nonneg (one_div_pos.2 hx).le, mul_assoc]
  refine ⟨I.integral_prod_right, ?_⟩
  --> ⊢ ∫ (t : ℝ) in Set.Ioi 0, ∫ (x : X), ↑(rexp (-(t ^ 2 * ρ x ^ 2))) * f x = ↑(√π / 2) * ∫ (x : X), ↑(1 / ρ x) * f x
  rw [← integral_integral_swap I, ← integral_const_mul]
  --> ⊢ ∫ (x : X), ∫ (y : ℝ) in Set.Ioi 0, ↑(rexp (-(y ^ 2 * ρ x ^ 2))) * f x = ∫ (a : X), ↑(√π / 2) * (↑(1 / ρ a) * f a)
  refine integral_congr_ae ?_
  --> ⊢ (fun x => …) =ᵐ[volume] fun a => ↑(√π / 2) * (↑(1 / ρ a) * f a)
  filter_upwards [h0] with x hx
  --> x : X;  hx : 0 < ρ x
  --> ⊢ ∫ (y : ℝ) in Set.Ioi 0, ↑(rexp (-(y ^ 2 * ρ x ^ 2))) * f x = ↑(√π / 2) * (↑(1 / ρ x) * f x)
  rw [integral_mul_const, integral_complex_ofReal, inv_gauss hx.le, Complex.ofReal_mul, mul_assoc]

lemma subst_u {p : ℝ} (h : 0 < p) {g : ℝ → ℝ} (hg : Continuous g) (g0 : ∀ u ≤ 1, 0 ≤ g u) :
    ∫ t in Set.Ioi (0 : ℝ), nrm (p + t ^ 2) * g (t ^ 2 / (p + t ^ 2)) =
      √π ^ 3 / p * ∫ u in (0 : ℝ)..1, g (u ^ 2) := by
  have hG (x) := ((show Continuous fun u : ℝ => g (u ^ 2) by fun_prop).integral_hasStrictDerivAt 0 x).hasDerivAt
  --> hG : ∀ (x : ℝ), HasDerivAt (fun u => ∫ (x : ℝ) in 0..u, g (x ^ 2)) (g (x ^ 2)) x
  rw [integral_Ioi_of_hasDerivAt_of_nonneg' (l := √π ^ 3 / p * ∫ u in (0 : ℝ)..1, g (u ^ 2))
    (g := fun t => √π ^ 3 / p * ∫ u in (0 : ℝ)..t / √(p + t ^ 2), g (u ^ 2))]
  --> ⊢ (√π ^ 3 / p * ∫ (u : ℝ) in 0..1, g (u ^ 2)) - √π ^ 3 / p * ∫ (u : ℝ) in 0..0 / √(p + 0 ^ 2), g (u ^ 2) = …
  · simp
  --> ⊢ ∀ x ∈ Set.Ici 0, HasDerivAt (fun t => √π ^ 3 / p * ∫ (u : ℝ) in 0..t / √(p + t ^ 2), g (u ^ 2)) (nrm (p + x ^ 2) * g (x ^ 2 / (p + x ^ 2))) x
  · intro t _
    --> t : ℝ;  a✝ : t ∈ Set.Ici 0  ⊢ HasDerivAt … (nrm (p + t ^ 2) * g (t ^ 2 / (p + t ^ 2))) t
    have hp : 0 < p + t ^ 2 := by positivity
    have hs := sq_sqrt hp.le
    --> hs : √(p + t ^ 2) ^ 2 = p + t ^ 2
    have := sqrt_pos.2 hp
    --> this : 0 < √(p + t ^ 2)
    refine (((hG _).comp t ((hasDerivAt_id' t).fun_div (((hasDerivAt_pow 2 t).const_add p).sqrt hp.ne')
      this.ne')).const_mul _).congr_deriv ?_
    --> ⊢ √π ^ 3 / p * (g ((t / √(p + t ^ 2)) ^ 2) * ((1 * √(p + t ^ 2) - t * (↑2 * t ^ (2 - 1) / (2 * √(p + t ^ 2)))) / √(p + t ^ 2) ^ 2)) = nrm (p + t ^ 2) * g (t ^ 2 / (p + t ^ 2))
    rw [nrm, PI, sqrt_div pi_pos.le, div_pow t, hs]
    --> ⊢ √π ^ 3 / p * (g (t ^ 2 / (p + t ^ 2)) * (… / (p + t ^ 2))) = (√π / √(p + t ^ 2)) ^ 3 * g (t ^ 2 / (p + t ^ 2))
    generalize g _ = z; generalize √(p + t ^ 2) = s at *
    --> z s : ℝ;  hs : s ^ 2 = p + t ^ 2;  this : 0 < s
    --> ⊢ √π ^ 3 / p * (z * ((1 * s - t * (↑2 * t ^ (2 - 1) / (2 * s))) / (p + t ^ 2))) = (√π / s) ^ 3 * z
    obtain rfl : p = s ^ 2 - t ^ 2 := by linarith
    --> ⊢ √π ^ 3 / (s ^ 2 - t ^ 2) * (z * (… / (s ^ 2 - t ^ 2 + t ^ 2))) = (√π / s) ^ 3 * z
    simp; /-> ⊢ √π ^ 3 / (s ^ 2 - t ^ 2) * (z * ((s - t * (2 * t / (2 * s))) / s ^ 2)) = (√π / s) ^ 3 * z -/ field_simp
  --> ⊢ ∀ x ∈ Set.Ioi 0, 0 ≤ nrm (p + x ^ 2) * g (x ^ 2 / (p + x ^ 2))
  · exact fun t _ => mul_nonneg (nrm_pos (by positivity)).le
      (g0 _ (div_le_one_of_le₀ (by linarith) (by positivity)))
  --> ⊢ Filter.Tendsto (fun t => √π ^ 3 / p * ∫ (u : ℝ) in 0..t / √(p + t ^ 2), g (u ^ 2)) Filter.atTop (nhds (√π ^ 3 / p * ∫ (u : ℝ) in 0..1, g (u ^ 2)))
  · refine ((hG 1).continuousAt.tendsto.comp ?_).const_mul _
    --> ⊢ Filter.Tendsto (fun t => t / √(p + t ^ 2)) Filter.atTop (nhds 1)
    have := (((tendsto_const_nhds (x := p)).div_atTop (Filter.tendsto_atTop_add_const_left _ p
      (Filter.tendsto_pow_atTop (α := ℝ) two_ne_zero))).const_sub 1).sqrt
    --> this : Filter.Tendsto (fun x => √(1 - p / (p + x ^ 2))) Filter.atTop (nhds √(1 - 0))
    simp only [sub_zero, sqrt_one] at this
    --> this : Filter.Tendsto (fun x => √(1 - p / (p + x ^ 2))) Filter.atTop (nhds 1)
    refine this.congr' ?_
    --> ⊢ (fun x => √(1 - p / (p + x ^ 2))) =ᶠ[Filter.atTop] fun t => t / √(p + t ^ 2)
    filter_upwards [Filter.eventually_ge_atTop 0] with t ht
    --> t : ℝ;  ht : 0 ≤ t  ⊢ √(1 - p / (p + t ^ 2)) = t / √(p + t ^ 2)
    rw [one_sub_div (by positivity), add_sub_cancel_left, sqrt_div (by positivity), sqrt_sq ht]

lemma cou_eq {q} (h : 0 < q) (d) : cou q d = 2 / √(π * q) * boys 0 (d / q) := by
  unfold cou PI; split_ifs with hd
  --> hd : d < 1e-10  ⊢ 2 / √(π * q) * boys 0 (d / q) = 2 / √(π * q) * boys 0 (d / q)
  · rfl
  --> hd : ¬d < 1e-10  ⊢ erf √(d / q) / √d = 2 / √(π * q) * boys 0 (d / q)
  have hd : 0 < d := lt_of_lt_of_le (by norm_num) (not_lt.1 hd)
  have := intervalIntegral.smul_integral_comp_mul_left (fun t => exp (-t ^ 2)) √(d / q) (a := 0) (b := 1)
  --> this : √(d / q) • ∫ (x : ℝ) in 0..1, rexp (-(√(d / q) * x) ^ 2) = ∫ (x : ℝ) in √(d / q) * 0..√(d / q) * 1, rexp (-x ^ 2)
  simp only [mul_zero, mul_one, mul_pow, sq_sqrt (div_pos hd h).le, smul_eq_mul] at this
  --> this : √(d / q) * ∫ (x : ℝ) in 0..1, rexp (-(d / q * x ^ 2)) = ∫ (x : ℝ) in 0..√(d / q), rexp (-x ^ 2)
  rw [Numerics.erf, ← this, boys, sqrt_div hd.le, sqrt_mul pi_pos.le]
  simp only [mul_zero, pow_zero, one_mul, neg_mul]
  --> ⊢ … = 2 / (√π * √q) * ∫ (t : ℝ) in 0..1, rexp (-(d / q * t ^ 2))
  generalize (∫ _ in (0 : ℝ)..1, _ : ℝ) = z
  --> z : ℝ  ⊢ 2 / √π * (√d / √q * z) / √d = 2 / (√π * √q) * z
  field_simp

lemma int_inv {p} (h : 0 < p) (C : Space) {f : Space → ℝ} (hf : RD fun x => (f x : ℂ)) {g : ℝ → ℝ}
    (hg : Continuous g) (g0 : ∀ u ≤ 1, 0 ≤ g u)
    (e : ∀ t : ℝ, ∫ x, f x * gr (t ^ 2) C x = nrm (p + t ^ 2) * g (t ^ 2 / (p + t ^ 2))) :
    ∫ x, 1 / ‖x - C‖ * f x = nrm p * (2 / √(π * (1 / p))) * ∫ u in (0 : ℝ)..1, g (u ^ 2) := by
  have := (inv_rep (ρ := fun x : Space => ‖x - C‖) (by fun_prop) hf.1.measurable
    (by filter_upwards [volume.ae_ne C] with x hx; /-> x : Space;  hx : x ≠ C  ⊢ 0 < ‖x - C‖ -/ simpa [sub_eq_zero])
    (by simpa only [pow_one] using tame_one 1 (by norm_num) C _ hf)).2
  --> this : ∫ (t : ℝ) in Set.Ioi 0, ∫ (x : Space), ↑(rexp (-(t ^ 2 * ‖x - C‖ ^ 2))) * ↑(f x) = ↑(√π / 2) * ∫ (x : Space), ↑(1 / ‖x - C‖) * ↑(f x)
  simp only [gr, mul_comm (f _)] at e
  --> e : ∀ (t : ℝ), ∫ (x : Space), rexp (-(t ^ 2 * ‖x - C‖ ^ 2)) * f x = nrm (p + t ^ 2) * g (t ^ 2 / (p + t ^ 2))
  simp only [← Complex.ofReal_mul, integral_complex_ofReal, Complex.ofReal_inj, e, subst_u h hg g0] at this
  --> this : √π ^ 3 / p * ∫ (u : ℝ) in 0..1, g (u ^ 2) = √π / 2 * ∫ (x : Space), 1 / ‖x - C‖ * f x
  refine mul_left_cancel₀ (show √π / 2 ≠ 0 by positivity) ?_
  --> ⊢ √π / 2 * ∫ (x : Space), 1 / ‖x - C‖ * f x = √π / 2 * (nrm p * (2 / √(π * (1 / p))) * ∫ (u : ℝ) in 0..1, g (u ^ 2))
  rw [← this, nrm, PI, mul_one_div, sqrt_div pi_pos.le]
  --> ⊢ √π ^ 3 / p * ∫ (u : ℝ) in 0..1, g (u ^ 2) = √π / 2 * ((√π / √p) ^ 3 * (2 / (√π / √p)) * ∫ (u : ℝ) in 0..1, g (u ^ 2))
  generalize (∫ _ in (0 : ℝ)..1, _ : ℝ) = z
  --> z : ℝ  ⊢ √π ^ 3 / p * z = √π / 2 * ((√π / √p) ^ 3 * (2 / (√π / √p)) * z)
  field_simp; rw [sq_sqrt h.le]; /-> ⊢ z * p = p * z -/ try ring

lemma int_kf (t) {p} (h : 0 < p) (P C : Space) :
    ∫ x, kf t ‖x - C‖ * gr p P x = nrm p * ker t (1 / p) (‖P - C‖ ^ 2) := by
  have hq := one_div_pos.2 h
  --> hq : 0 < 1 / p
  have hb : boys 0 (‖P - C‖ ^ 2 / (1 / p)) = ∫ u in (0 : ℝ)..1, exp (-(p * u ^ 2 * ‖P - C‖ ^ 2)) := by
    unfold boys; congr 1; ext u; simp; /-> u : ℝ  ⊢ ‖P - C‖ ^ 2 * p * u ^ 2 = p * u ^ 2 * ‖P - C‖ ^ 2 -/ ring
  unfold kf Numerics.ker; split_ifs
  --> h✝ : t = 0  ⊢ ∫ (x : Space), 1 / ‖x - C‖ * gr p P x = nrm p * cou (1 / p) (‖P - C‖ ^ 2)
  · rw [int_inv h C (gr_rd h P) (g := fun u => exp (-(p * u * ‖P - C‖ ^ 2))) (by fun_prop)
      (fun _ _ => by positivity) fun t => by rw [int_gr_mul (by positivity), red, mul_comm, mul_div_assoc],
      cou_eq hq, hb, mul_assoc]
  --> h✝¹ : ¬t = 0;  h✝ : t = 1
  --> ⊢ ∫ (x : Space), ‖x - C‖ * gr p P x = nrm p * (cou (1 / p) (‖P - C‖ ^ 2) * (‖P - C‖ ^ 2 + 1 / p / 2) + √(1 / p / PI) * rexp (-(‖P - C‖ ^ 2 / (1 / p))))
  · have e (x : Space) : ‖x - C‖ * gr p P x = 1 / ‖x - C‖ * (‖x - C‖ ^ 2 * gr p P x) := by
      by_cases h : ‖x - C‖ = 0
      --> h : ‖x - C‖ = 0
      · simp [h]
      --> h : ¬‖x - C‖ = 0
      · field_simp
    have e2 (x : Space) (z : ℝ) : ‖x - C‖ ^ 2 * z = ∑ c, (x c - C c) * ((x c - C c) * z) := by
      rw [nsq3]; simp [Fin.sum_univ_three]; /-> ⊢ ((x.ofLp 0 - C.ofLp 0) ^ 2 + (x.ofLp 1 - C.ofLp 1) ^ 2 + (x.ofLp 2 - C.ofLp 2) ^ 2) * z = (x.ofLp 0 - C.ofLp 0) * ((x.ofLp 0 - C.ofLp 0) * z) + (x.ofLp 1 - C.ofLp 1) * ((x.ofLp 1 - C.ofLp 1) * z) + (x.ofLp 2 - C.ofLp 2) * ((x.ofLp 2 - C.ofLp 2) * z) -/ ring
    have rd (c) := ((gr_rd h P).lin c (C c)).lin c (C c)
    --> rd : ∀ (c : Fin 3), RD fun x => ↑(x.ofLp c - C.ofLp c) * (↑(x.ofLp c - C.ofLp c) * ↑(gr p P x))
    simp only [e]
    --> ⊢ ∫ (x : Space), 1 / ‖x - C‖ * (‖x - C‖ ^ 2 * gr p P x) = …
    rw [int_inv h C (f := fun x => ‖x - C‖ ^ 2 * gr p P x)
      (by simpa only [e2, Fin.sum_univ_three, Complex.ofReal_add, Complex.ofReal_mul]
        using ((rd 0).add (rd 1)).add (rd 2))
      (g := fun u => exp (-(p * u * ‖P - C‖ ^ 2)) * (3 * (1 - u) / (2 * p) + (1 - u) ^ 2 * ‖P - C‖ ^ 2))
      (by fun_prop) (fun u hu => by have := sub_nonneg.2 hu; positivity), cou_eq hq, hb]
    --> ⊢ nrm p * (2 / √(π * (1 / p))) * ∫ (u : ℝ) in 0..1, rexp (-(p * u ^ 2 * ‖P - C‖ ^ 2)) * (3 * (1 - u ^ 2) / (2 * p) + (1 - u ^ 2) ^ 2 * ‖P - C‖ ^ 2) = nrm p * ((2 / √(π * (1 / p)) * ∫ (u : ℝ) in 0..1, rexp (-(p * u ^ 2 * ‖P - C‖ ^ 2))) * (‖P - C‖ ^ 2 + 1 / p / 2) + …)
    · generalize ‖P - C‖ ^ 2 = d
      --> d : ℝ
      --> ⊢ nrm p * (2 / √(π * (1 / p))) * ∫ (u : ℝ) in 0..1, rexp (-(p * u ^ 2 * d)) * (3 * (1 - u ^ 2) / (2 * p) + (1 - u ^ 2) ^ 2 * d) = nrm p * ((2 / √(π * (1 / p)) * ∫ (u : ℝ) in 0..1, rexp (-(p * u ^ 2 * d))) * (d + 1 / p / 2) + √(1 / p / PI) * rexp (-(d / (1 / p))))
      rw [intervalIntegral.integral_eq_sub_of_hasDerivAt (f := fun x =>
        (d + 1 / (2 * p)) * (∫ u in (0 : ℝ)..x, exp (-(p * u ^ 2 * d))) +
          exp (-(p * x ^ 2 * d)) * (x / p - x ^ 3 / (2 * p))) _
          (Continuous.intervalIntegrable (by fun_prop) _ _)]
      --> ⊢ nrm p * (2 / √(π * (1 / p))) * (((d + 1 / (2 * p)) * …) + rexp (-(p * 1 ^ 2 * d)) * (1 / p - 1 ^ 3 / (2 * p)) - (((d + 1 / (2 * p)) * ∫ (u : ℝ) in 0..0, rexp (-(p * u ^ 2 * d))) + rexp (-(p * 0 ^ 2 * d)) * (0 / p - 0 ^ 3 / (2 * p)))) = nrm p * ((2 / √(π * (1 / p)) * ∫ (u : ℝ) in 0..1, rexp (-(p * u ^ 2 * d))) * (d + 1 / p / 2) + …)
      · simp only [intervalIntegral.integral_same]
        --> ⊢ nrm p * (2 / √(π * (1 / p))) * (… - ((d + 1 / (2 * p)) * 0 + …)) = …
        generalize (∫ _ in (0 : ℝ)..1, _ : ℝ) = z
        --> z : ℝ
        --> ⊢ nrm p * (2 / √(π * (1 / p))) * ((d + 1 / (2 * p)) * z + … - …) = nrm p * (2 / √(π * (1 / p)) * z * (d + 1 / p / 2) + …)
        rw [sqrt_mul pi_pos.le, sqrt_div hq.le, PI]
        --> ⊢ nrm p * (2 / (√π * √(1 / p))) * … = nrm p * (2 / (√π * √(1 / p)) * z * (d + 1 / p / 2) + √(1 / p) / √π * rexp (-(d / (1 / p))))
        simp [mul_comm d p]
        --> ⊢ nrm p * (2 / (√π * (√p)⁻¹)) * ((d + p⁻¹ * 2⁻¹) * z + rexp (-(p * d)) * (p⁻¹ - p⁻¹ * 2⁻¹)) = nrm p * (2 / (√π * (√p)⁻¹) * z * (d + p⁻¹ / 2) + (√p)⁻¹ / √π * rexp (-(p * d)))
        generalize exp _ = e
        --> e : ℝ
        --> ⊢ nrm p * (2 / (√π * (√p)⁻¹)) * ((d + p⁻¹ * 2⁻¹) * z + e * (p⁻¹ - p⁻¹ * 2⁻¹)) = nrm p * (… + (√p)⁻¹ / √π * e)
        have := sq_sqrt h.le; have := sqrt_pos.2 h
        --> this✝ : √p ^ 2 = p;  this : 0 < √p
        generalize √p = s at *; subst_vars; field_simp; ring
      --> ⊢ ∀ x ∈ Set.uIcc 0 1, HasDerivAt (fun x => ((d + 1 / (2 * p)) * ∫ (u : ℝ) in 0..x, rexp (-(p * u ^ 2 * d))) + rexp (-(p * x ^ 2 * d)) * (x / p - x ^ 3 / (2 * p))) (rexp (-(p * x ^ 2 * d)) * (3 * (1 - x ^ 2) / (2 * p) + (1 - x ^ 2) ^ 2 * d)) x
      · intro x _
        --> x : ℝ;  a✝ : x ∈ Set.uIcc 0 1
        refine ((((show Continuous fun u : ℝ => exp (-(p * u ^ 2 * d)) by
          fun_prop).integral_hasStrictDerivAt 0 x).hasDerivAt.const_mul _).add
          ((((hasDerivAt_pow 2 x).const_mul p).mul_const d).neg.exp.mul
          (((hasDerivAt_id' x).div_const p).sub ((hasDerivAt_pow 3 x).div_const _)))).congr_deriv ?_
        --> ⊢ (d + 1 / (2 * p)) * rexp (-(p * x ^ 2 * d)) + (rexp ((-fun y => p * y ^ 2 * d) x) * -(p * (↑2 * x ^ (2 - 1)) * d) * ((fun x => x / p) - fun x => x ^ 3 / (2 * p)) x + rexp ((-fun y => p * y ^ 2 * d) x) * (1 / p - ↑3 * x ^ (3 - 1) / (2 * p))) = rexp (-(p * x ^ 2 * d)) * …
        simp; field_simp; /-> ⊢ d * p * 2 + 1 + (-(d * p * 2 * x ^ 2 * (2 - x ^ 2)) + (2 - x ^ 2 * 3)) = (1 - x ^ 2) * (3 + d * p * 2 * (1 - x ^ 2)) -/ ring
    --> ⊢ ∀ (t : ℝ), ∫ (x : Space), ‖x - C‖ ^ 2 * gr p P x * gr (t ^ 2) C x = nrm (p + t ^ 2) * (rexp (-(p * (t ^ 2 / (p + t ^ 2)) * ‖P - C‖ ^ 2)) * (3 * (1 - t ^ 2 / (p + t ^ 2)) / (2 * p) + (1 - t ^ 2 / (p + t ^ 2)) ^ 2 * ‖P - C‖ ^ 2))
    · intro t
      --> h✝¹ : ¬t✝ = 0;  h✝ : t✝ = 1;  t : ℝ
      have hp : 0 < p + t ^ 2 := by positivity
      simp only [mul_assoc (‖_‖ ^ 2), gr_mul hp, mul_left_comm (‖_‖ ^ 2), integral_const_mul]
      --> ⊢ rexp (-(red p (t ^ 2) * ‖P - C‖ ^ 2)) * ∫ (a : Space), ‖a - C‖ ^ 2 * gr (p + t ^ 2) (mid p P (t ^ 2) C) a = …
      simp only [e2]
      --> ⊢ … * ∫ (a : Space), ∑ x, (a.ofLp x - C.ofLp x) * ((a.ofLp x - C.ofLp x) * …) = …
      rw [integral_finset_sum _ fun c _ => mom_int hp _ c _ _, red, mul_div_assoc]
      --> ⊢ … * ∑ i, ∫ (a : Space), (a.ofLp i - C.ofLp i) * ((a.ofLp i - C.ofLp i) * gr (p + t ^ 2) (mid p P (t ^ 2) C) a) = nrm (p + t ^ 2) * (rexp (-(p * (t ^ 2 / (p + t ^ 2)) * ‖P - C‖ ^ 2)) * …)
      generalize exp _ = e
      --> e : ℝ  ⊢ e * … = nrm (p + t ^ 2) * (e * …)
      simp only [mom hp, nsq3]; simp [Fin.sum_univ_three, mid]; field_simp; ring
  --> h✝¹ : ¬t = 0;  h✝ : ¬t = 1  ⊢ ∫ (x : Space), 1 * gr p P x = nrm p * 1
  · simp [int_gr h]

lemma int_two (t) {p q g} (hp : 0 < p) (hq : 0 < q) (hg : 0 ≤ g) (P Q : Space) :
    ∫ z : Space × Space, kf t ‖z.1 - z.2‖ * (gr g z.2 z.1 * (gr p P z.1 * gr q Q z.2)) =
      two t p q g (‖P - Q‖ ^ 2) := by
  have I : Integrable fun z : Space × Space =>
      kf t ‖z.1 - z.2‖ * (gr g z.2 z.1 * (gr p P z.1 * gr q Q z.2)) := by
    simpa [gs_apply, hp, hq] using (tameK t _ ((ten (gs p P) (gs q Q)).rd.bmul
      (g := fun z => gr g z.2 z.1) (by fun_prop) ⟨1, fun z => by simpa using gr_le hg _ _⟩)).re
  have mp := measurePreserving_add_prod (volume : Measure Space) volume
  --> mp : MeasurePreserving (fun z => (z.1 + z.2, z.2)) (volume.prod volume) (volume.prod volume)
  have hm : 0 < red p q + g := by unfold red; /-> ⊢ 0 < p * q / (p + q) + g -/ positivity
  rw [Measure.volume_eq_prod, ← mp.map_eq, integral_map mp.aemeasurable (mp.map_eq.symm ▸ I.1)]
  --> ⊢ ∫ (x : Space × Space), kf t ‖(x.1 + x.2, x.2).1 - (x.1 + x.2, x.2).2‖ * (gr g (x.1 + x.2, x.2).2 (x.1 + x.2, x.2).1 * (gr p P (x.1 + x.2, x.2).1 * gr q Q (x.1 + x.2, x.2).2)) ∂volume.prod volume = two t p q g (‖P - Q‖ ^ 2)
  refine (integral_prod _ (mp.integrable_comp_of_integrable I)).trans ?_
  --> ⊢ ∫ (x : Space) (y : Space), ((fun z => kf t ‖z.1 - z.2‖ * (gr g z.2 z.1 * (gr p P z.1 * gr q Q z.2))) ∘ fun z => (z.1 + z.2, z.2)) (x, y) = two t p q g (‖P - Q‖ ^ 2)
  have e1 (x y : Space) : gr g y (x + y) = gr g 0 x := by simp [gr]
  have e2 (x y : Space) : gr p P (x + y) = gr p (P - x) y := by unfold gr; congr 5; /-> ⊢ x + y - P = y - (P - x) -/ abel
  have e3 (x : Space) : exp (-(red p q * ‖P - x - Q‖ ^ 2)) = gr (red p q) (P - Q) x := by
    rw [gr_comm, gr, sub_right_comm]
  simp only [Function.comp, e1, e2, add_sub_cancel_right, integral_const_mul, int_gr_mul (add_pos hp hq), e3]
  --> ⊢ ∫ (x : Space), kf t ‖x‖ * (gr g 0 x * (gr (red p q) (P - Q) x * nrm (p + q))) = two t p q g (‖P - Q‖ ^ 2)
  have e4 : (red p q / (red p q + g)) ^ 2 * ‖P - Q‖ ^ 2 = ‖mid (red p q) (P - Q) g 0 - 0‖ ^ 2 := by
    simp only [nsq3]; simp [mid]; /-> ⊢ (red p q / (red p q + g)) ^ 2 * ((P.ofLp 0 - Q.ofLp 0) ^ 2 + (P.ofLp 1 - Q.ofLp 1) ^ 2 + (P.ofLp 2 - Q.ofLp 2) ^ 2) = ((red p q + g)⁻¹ * (red p q * (P.ofLp 0 - Q.ofLp 0))) ^ 2 + ((red p q + g)⁻¹ * (red p q * (P.ofLp 1 - Q.ofLp 1))) ^ 2 + ((red p q + g)⁻¹ * (red p q * (P.ofLp 2 - Q.ofLp 2))) ^ 2 -/ ring
  simp only [two]
  --> ⊢ … = nrm (p + q) * nrm (red p q + g) * rexp (-(red (red p q) g * ‖P - Q‖ ^ 2)) * ker t (1 / (red p q + g)) ((red p q / (red p q + g)) ^ 2 * ‖P - Q‖ ^ 2)
  rw [e4, mul_right_comm (nrm _), mul_assoc, ← int_kf t hm, ← integral_const_mul]
  --> ⊢ … = ∫ (a : Space), nrm (p + q) * … * (kf t ‖a - 0‖ * gr (red p q + g) (mid (red p q) (P - Q) g 0) a)
  congr 1; ext x; rw [sub_zero]
  --> x : Space  ⊢ … = … * (kf t ‖x‖ * gr (red p q + g) (mid (red p q) (P - Q) g 0) x)
  have := gr_mul hm (P - Q) 0 x
  --> this : gr (red p q) (P - Q) x * gr g 0 x = rexp (-(red (red p q) g * ‖P - Q - 0‖ ^ 2)) * gr (red p q + g) (mid (red p q) (P - Q) g 0) x
  rw [sub_zero] at this
  --> this : gr (red p q) (P - Q) x * gr g 0 x = rexp (-(red (red p q) g * ‖P - Q‖ ^ 2)) * …
  linear_combination (kf t ‖x‖ * nrm (p + q)) * this

lemma two_zero (t) {p q} (hp : 0 < p) (hq : 0 < q) (d) :
    two t p q 0 d = nrm p * nrm q * ker t (1 / p + 1 / q) d := by
  have h1 : nrm (p + q) * nrm (red p q) = nrm p * nrm q := by
    simp only [nrm, PI, ← mul_pow]
    --> ⊢ (√(π / (p + q)) * √(π / red p q)) ^ 3 = (√(π / p) * √(π / q)) ^ 3
    rw [← sqrt_mul (by positivity), ← sqrt_mul (by positivity)]; congr 2; unfold red; /-> ⊢ π / (p + q) * (π / (p * q / (p + q))) = π / p * (π / q) -/ field_simp
  have h2 : 1 / red p q = 1 / p + 1 / q := by unfold red; field_simp; /-> ⊢ p + q = q + p -/ ring
  have h3 : red p q ≠ 0 := by unfold red; /-> ⊢ p * q / (p + q) ≠ 0 -/ positivity
  simp only [two, add_zero, h1, h2, div_self h3]; /-> ⊢ nrm p * nrm q * rexp (-(red (red p q) 0 * d)) * ker t (1 / p + 1 / q) (1 ^ 2 * d) = … -/ simp [red]

/-- Integration of a pair function against a kernel. -/
def Ck (t : ℕ) : D2 →ₗ[ℂ] ℂ where
  toFun u := ∫ p : Space × Space, kf t ‖p.1 - p.2‖ * u p
  map_add' u v := by
    --> ⊢ ∫ (p : Space × Space), ↑(kf t ‖p.1 - p.2‖) * (u + v) p = (∫ (p : Space × Space), ↑(kf t ‖p.1 - p.2‖) * u p) + ∫ (p : Space × Space), ↑(kf t ‖p.1 - p.2‖) * v p
    simp only [D.add_apply, mul_add]; /-> ⊢ ∫ (p : Space × Space), ↑(kf t ‖p.1 - p.2‖) * u p + ↑(kf t ‖p.1 - p.2‖) * v p = … -/ exact integral_add (tameK t _ u.rd) (tameK t _ v.rd)
  map_smul' c u := by simp [mul_left_comm _ c, integral_const_mul]
lemma Ck_apply (t u) : Ck t u = ∫ p : Space × Space, kf t ‖p.1 - p.2‖ * u p := rfl
lemma int_twoC (t) {p q g} (hp : 0 < p) (hq : 0 < q) (hg : 0 ≤ g) (P Q : Space) (c : ℝ)
    {u : Space × Space → ℂ} (h : ∀ x y, u (x, y) = (c * (gr g y x * (gr p P x * gr q Q y)) : ℝ)) :
    ∫ z : Space × Space, kf t ‖z.1 - z.2‖ * u z = (c * two t p q g (‖P - Q‖ ^ 2) : ℝ) := by
  rw [← int_two t hp hq hg, ← integral_const_mul, ← integral_complex_ofReal]
  --> ⊢ … = ∫ (x : Space × Space), ↑(c * (kf t ‖x.1 - x.2‖ * (gr g x.2 x.1 * (gr p P x.1 * gr q Q x.2))))
  congr 1; ext ⟨x, y⟩; rw [h]; push_cast; /-> x y : Space  ⊢ ↑(kf t ‖x - y‖) * (↑c * (↑(gr g y x) * (↑(gr p P x) * ↑(gr q Q y)))) = ↑c * (↑(kf t ‖x - y‖) * (↑(gr g y x) * (↑(gr p P x) * ↑(gr q Q y)))) -/ ring
def stL : D1 →ₗ⋆[ℂ] D1 where
  toFun := st
  map_add' _ _ := by ext; /-> x✝ : Space  ⊢ (st (x✝² + x✝¹)) x✝ = (st x✝² + st x✝¹) x✝ -/ simp
  map_smul' _ _ := by ext; /-> x✝ : Space  ⊢ (st (x✝² • x✝¹)) x✝ = ((starRingEnd ℂ) x✝² • st x✝¹) x✝ -/ simp
/-- The inverse of the kinetic energy. -/
def RR : D1 →ₗ⋆[ℂ] D1 →ₗ[ℂ] ℂ := (ten.compr₂ (((2 * π)⁻¹ : ℂ) • Ck 0)).comp stL
lemma RR_apply (f g) : RR f g = (2 * π : ℂ)⁻¹ * Ck 0 (ten (st f) g) := rfl
lemma Ck_gs (t) {a b} (ha : 0 < a) (hb : 0 < b) (A B) :
    Ck t (ten (gs a A) (gs b B)) = (nrm a * nrm b * ker t (1 / a + 1 / b) (‖A - B‖ ^ 2) : ℝ) := by
  rw [Ck_apply, int_twoC t ha hb le_rfl A B 1, two_zero t ha hb, one_mul]
  --> ⊢ ∀ (x y : Space), ((ten (gs a A)) (gs b B)) (x, y) = ↑(1 * (gr 0 y x * (gr a A x * gr b B y)))
  intro x y; /-> x y : Space -/ simp [gs_apply, ha, hb, show gr 0 y x = 1 by simp [gr]]
lemma RR_gs {a b} (ha : 0 < a) (hb : 0 < b) (A B) :
    RR (gs a A) (gs b B) = (nrm a * nrm b * cou (1 / a + 1 / b) (‖A - B‖ ^ 2) / (2 * PI) : ℝ) := by
  rw [RR_apply, show st (gs a A) = gs a A by ext; simp [gs_apply ha], Ck_gs 0 ha hb]
  --> ⊢ (2 * ↑π)⁻¹ * ↑(nrm a * nrm b * ker 0 (1 / a + 1 / b) (‖A - B‖ ^ 2)) = …
  simp [Numerics.ker, PI]; /-> ⊢ (↑π)⁻¹ * 2⁻¹ * (↑(nrm a) * ↑(nrm b) * ↑(cou (a⁻¹ + b⁻¹) (‖A - B‖ ^ 2))) = ↑(nrm a) * ↑(nrm b) * ↑(cou (a⁻¹ + b⁻¹) (‖A - B‖ ^ 2)) / (2 * ↑π) -/ ring
lemma wf_gs {w : Space → ℝ} (hw : Tame w) {a b} (ha : 0 < a) (hb : 0 < b) (A B) :
    wf hw (gs a A) (gs b B) =
      (exp (-(red a b * ‖A - B‖ ^ 2)) * ∫ x, w x * gr (a + b) (mid a A b B) x : ℝ) := by
  rw [← integral_const_mul, ← integral_complex_ofReal, wf_apply]; congr 1; ext x
  --> x : Space
  --> ⊢ ↑(w x) * ((starRingEnd ℂ) ((gs a A) x) * (gs b B) x) = ↑(rexp (-(red a b * ‖A - B‖ ^ 2)) * (w x * gr (a + b) (mid a A b B) x))
  rw [mul_left_comm (exp _), ← gr_mul (add_pos ha hb)]; /-> ⊢ ↑(w x) * ((starRingEnd ℂ) ((gs a A) x) * (gs b B) x) = ↑(w x * (gr a A x * gr b B x)) -/ simp [gs_apply, ha, hb]

def v3 (f : ℕ → ℝ) : Space := WithLp.toLp 2 fun c : Fin 3 => f c
@[simp] lemma v3_apply (f c) : v3 f c = f c := rfl
lemma v3_dd (f g) : ‖v3 f - v3 g‖ ^ 2 = ∑ c ∈ range 3, (f c - g c) ^ 2 := by
  rw [nsq3]; simp [sum_range_succ]
lemma v3_mid (a b f g) : mid a (v3 f) b (v3 g) = v3 fun c => (a * f c + b * g c) / (a + b) := by
  ext; simp [mid]; /-> i✝ : Fin 3  ⊢ (a + b)⁻¹ * (a * f ↑i✝) + (a + b)⁻¹ * (b * g ↑i✝) = (a * f ↑i✝ + b * g ↑i✝) / (a + b) -/ ring
end Gauss

/-! ## Fourier duality and Hardy's inequality -/
section Fourier
open Real Numerics
open scoped FourierTransform

def LL (f : Space → ℂ) : Prop := Integrable f ∧ MemLp f 2
lemma D.ll (f : D1) : LL f :=
  ⟨f.rd.int, (memLp_two_iff_integrable_sq_norm f.cont.aestronglyMeasurable).2 f.rd.int_sq⟩
lemma LL.add {f g} (hf : LL f) (hg : LL g) : LL (f + g) := ⟨hf.1.add hg.1, hf.2.add hg.2⟩
lemma LL.smul {f} (hf : LL f) (c : ℂ) : LL (c • f) := ⟨hf.1.smul c, hf.2.const_smul c⟩
lemma LL.sum {ι} (s : Finset ι) {f : ι → Space → ℂ} (h : ∀ i ∈ s, LL (f i)) : LL (∑ i ∈ s, f i) :=
  sum_induction _ LL (fun _ _ => LL.add) ⟨integrable_zero _ _ _, MemLp.zero⟩ h
lemma ft_cont {f : Space → ℂ} (h : Integrable f) : Continuous (𝓕 f) :=
  VectorFourier.fourierIntegral_continuous continuous_fourierChar continuous_inner h
lemma ft_flip {f g : Space → ℂ} (hf : Integrable f) (hg : Integrable g) :
    ∫ k, 𝓕 f k * g k = ∫ x, f x * 𝓕 g x := by
  have := VectorFourier.integral_fourierIntegral_smul_eq_flip (L := innerₗ Space)
    continuous_fourierChar continuous_inner hf hg
  rw [flip_innerₗ] at this; exact this
lemma LL.ae {f} (h : LL f) : (𝓕 (h.2.toLp f) : Lp ℂ 2 (volume : Measure Space)) =ᵐ[volume] 𝓕 f := by
  refine ae_eq_of_integral_contDiff_smul_eq ((Lp.memLp _).locallyIntegrable (by norm_num))
    (ft_cont h.1).locallyIntegrable fun g g1 g2 => ?_
  --> g : Space → ℝ;  g1 : ContDiff ℝ (↑⊤) g;  g2 : HasCompactSupport g
  --> ⊢ ∫ (x : Space), g x • ↑↑(𝓕 (MemLp.toLp f ⋯)) x = ∫ (x : Space), g x • 𝓕 f x
  let G : SchwartzMap Space ℂ := (g2.comp_left (g := Complex.ofReal) rfl).toSchwartzMap
    (Complex.ofRealCLM.contDiff.comp g1)
  have := congrArg (· G) (Lp.fourier_toTemperedDistribution_eq (h.2.toLp f))
  --> this : (𝓕 (Lp.toTemperedDistribution (MemLp.toLp f ⋯))) G = (Lp.toTemperedDistribution (𝓕 (MemLp.toLp f ⋯))) G
  simp only [TemperedDistribution.fourier_apply, Lp.toTemperedDistribution_apply] at this
  --> this : ∫ (x : Space), (𝓕 G) x • ↑↑(MemLp.toLp f ⋯) x = ∫ (x : Space), G x • ↑↑(𝓕 (MemLp.toLp f ⋯)) x
  refine this.symm.trans (Eq.trans (integral_congr_ae ?_) (ft_flip G.integrable h.1))
  --> ⊢ (fun x => (𝓕 G) x • ↑↑(MemLp.toLp f ⋯) x) =ᵐ[volume] fun a => 𝓕 (fun x => ↑(algebraMap ℝ ℂ).toMonoidWithZeroHom (g x)) a * f a
  filter_upwards [h.2.coeFn_toLp] with x hx
  --> x : Space;  hx : ↑↑(MemLp.toLp f ⋯) x = f x
  --> ⊢ (𝓕 G) x • ↑↑(MemLp.toLp f ⋯) x = 𝓕 (fun x => { toFun := (↑↑(algebraMap ℝ ℂ)).toFun, map_zero' := ⋯ } (g x)) x * f x
  rw [hx]; /-> ⊢ (𝓕 G) x • f x = 𝓕 (fun x => { toFun := (↑↑(algebraMap ℝ ℂ)).toFun, map_zero' := ⋯ } (g x)) x * f x -/ rfl
lemma LL.l2 {f} (h : LL f) : MemLp (𝓕 f) 2 := (Lp.memLp _).ae_eq h.ae
lemma l2_mul {f g : Space → ℂ} (hf : MemLp f 2) (hg : MemLp g 2) :
    Integrable fun x => conj (f x) * g x := hf.star.integrable_mul hg
lemma parseval {f g} (hf : LL f) (hg : LL g) : ∫ k, conj (𝓕 f k) * 𝓕 g k = ∫ x, conj (f x) * g x := by
  have := Lp.inner_fourier_eq (hf.2.toLp f) (hg.2.toLp g)
  --> this : ⟪𝓕 (MemLp.toLp f ⋯), 𝓕 (MemLp.toLp g ⋯)⟫_ℂ = ⟪MemLp.toLp f ⋯, MemLp.toLp g ⋯⟫_ℂ
  rw [L2.inner_def, L2.inner_def] at this
  --> this : ∫ (a : Space), ⟪↑↑(𝓕 (MemLp.toLp f ⋯)) a, ↑↑(𝓕 (MemLp.toLp g ⋯)) a⟫_ℂ = ∫ (a : Space), ⟪↑↑(MemLp.toLp f ⋯) a, ↑↑(MemLp.toLp g ⋯) a⟫_ℂ
  refine Eq.trans (integral_congr_ae ?_) (this.trans (integral_congr_ae ?_))
  --> ⊢ (fun k => (starRingEnd ℂ) (𝓕 f k) * 𝓕 g k) =ᵐ[volume] fun a => ⟪↑↑(𝓕 (MemLp.toLp f ⋯)) a, ↑↑(𝓕 (MemLp.toLp g ⋯)) a⟫_ℂ
  · filter_upwards [hf.ae, hg.ae] with x h1 h2; /-> x : Space;  h1 : ↑↑(𝓕 (MemLp.toLp f ⋯)) x = 𝓕 f x;  h2 : ↑↑(𝓕 (MemLp.toLp g ⋯)) x = 𝓕 g x  ⊢ (starRingEnd ℂ) (𝓕 f x) * 𝓕 g x = ⟪↑↑(𝓕 (MemLp.toLp f ⋯)) x, ↑↑(𝓕 (MemLp.toLp g ⋯)) x⟫_ℂ -/ rw [h1, h2, RCLike.inner_apply']
  --> ⊢ (fun a => ⟪↑↑(MemLp.toLp f ⋯) a, ↑↑(MemLp.toLp g ⋯) a⟫_ℂ) =ᵐ[volume] fun x => (starRingEnd ℂ) (f x) * g x
  · filter_upwards [hf.2.coeFn_toLp, hg.2.coeFn_toLp] with x h1 h2; /-> x : Space;  h1 : ↑↑(MemLp.toLp f ⋯) x = f x;  h2 : ↑↑(MemLp.toLp g ⋯) x = g x  ⊢ ⟪↑↑(MemLp.toLp f ⋯) x, ↑↑(MemLp.toLp g ⋯) x⟫_ℂ = (starRingEnd ℂ) (f x) * g x -/ rw [h1, h2, RCLike.inner_apply']
lemma LL.isq {f} (h : LL f) : Integrable fun k => ‖𝓕 f k‖ ^ 2 :=
  (memLp_two_iff_integrable_sq_norm h.l2.1).1 h.l2
lemma parseval' (f : D1) : ∫ k, ‖𝓕 ⇑f k‖ ^ 2 = ‖f‖ ^ 2 := by
  have := parseval f.ll f.ll
  --> this : ∫ (k : Space), (starRingEnd ℂ) (𝓕 (⇑f) k) * 𝓕 (⇑f) k = ∫ (x : Space), (starRingEnd ℂ) (f x) * f x
  rw [int_cj_self, int_cj_self, ← nsq] at this; /-> this : ↑(∫ (x : Space), ‖𝓕 (⇑f) x‖ ^ 2) = ↑(‖f‖ ^ 2) -/ exact_mod_cast this

def tau (k : Space) : ℝ := 2 * π ^ 2 * ‖k‖ ^ 2
lemma tau_nn (k) : 0 ≤ tau k := by unfold tau; positivity
lemma ft_dv {f : D1} (h : f ∈ Sm) (c k) :
    ‖𝓕 ⇑(dv (ev c) f) k‖ ^ 2 = 4 * π ^ 2 * k c ^ 2 * ‖𝓕 ⇑f k‖ ^ 2 := by
  have I : Integrable (fderiv ℝ f) := by
    have I : Integrable fun x => ∑ c, ‖dv (ev c) f x‖ :=
      integrable_finset_sum _ fun c _ => (dv (ev c) f).rd.int.norm
    refine I.mono' (h.1.continuous_fderiv (by simp)).aestronglyMeasurable (.of_forall fun x => ?_)
    --> x : Space  ⊢ ‖fderiv ℝ (⇑f) x‖ ≤ ∑ c, ‖((dv (ev c)) f) x‖
    refine ContinuousLinearMap.opNorm_le_bound _ (by positivity) fun v => ?_
    --> v : Space  ⊢ ‖(fderiv ℝ (⇑f) x) v‖ ≤ (∑ c, ‖((dv (ev c)) f) x‖) * ‖v‖
    have hv : v = ∑ c, v c • ev c := by ext c; /-> ⊢ v.ofLp c = (∑ c, v.ofLp c • ev c).ofLp c -/ fin_cases c <;> simp [ev, Fin.sum_univ_three]
    conv_lhs => rw [hv]
    --> ⊢ ‖(fderiv ℝ (⇑f) x) (∑ c, v.ofLp c • ev c)‖ ≤ (∑ c, ‖((dv (ev c)) f) x‖) * ‖v‖
    rw [map_sum, sum_mul]; refine norm_sum_le_of_le _ fun c _ => ?_
    --> x✝ : c ∈ univ  ⊢ ‖(fderiv ℝ (⇑f) x) (v.ofLp c • ev c)‖ ≤ ‖((dv (ev c)) f) x‖ * ‖v‖
    rw [map_smul, norm_smul, dv_apply h, mul_comm]; gcongr; /-> ⊢ ‖v.ofLp c‖ ≤ ‖v‖ -/ exact coord_le v c
  rw [funext (dv_apply h (ev c)), ← Real.fourier_continuousLinearMap_apply I,
    Real.fourier_fderiv f.rd.int (sm_diff h) I]
  --> ⊢ ‖(VectorFourier.fourierSMulRight (-innerSL ℝ) (𝓕 ⇑f) k) (ev c)‖ ^ 2 = …
  simp [ev, mul_pow, abs_of_pos pi_pos]
  --> ⊢ 2 ^ 2 * π ^ 2 * (((innerSL ℝ) k) (EuclideanSpace.single c 1) ^ 2 * ‖𝓕 (⇑f) k‖ ^ 2) = …
  erw [show ((innerSL ℝ) k) (EuclideanSpace.single c 1) = k c by simp [EuclideanSpace.inner_single_right]]
  --> ⊢ 2 ^ 2 * π ^ 2 * (k.ofLp c ^ 2 * ‖𝓕 (⇑f) k‖ ^ 2) = 4 * π ^ 2 * k.ofLp c ^ 2 * ‖𝓕 (⇑f) k‖ ^ 2
  ring
lemma TT_ft {f : D1} (h : f ∈ Sm) : (Integrable fun k => tau k * ‖𝓕 ⇑f k‖ ^ 2) ∧
    ∫ k, tau k * ‖𝓕 ⇑f k‖ ^ 2 = (TT f f).re := by
  have this (k) : tau k * ‖𝓕 ⇑f k‖ ^ 2 = 1 / 2 * ∑ c, ‖𝓕 ⇑(dv (ev c) f) k‖ ^ 2 := by
    simp only [ft_dv h, Fin.sum_univ_three, tau, nsq3]; /-> ⊢ 2 * π ^ 2 * (k.ofLp 0 ^ 2 + k.ofLp 1 ^ 2 + k.ofLp 2 ^ 2) * ‖𝓕 (⇑f) k‖ ^ 2 = 1 / 2 * (4 * π ^ 2 * k.ofLp 0 ^ 2 * ‖𝓕 (⇑f) k‖ ^ 2 + 4 * π ^ 2 * k.ofLp 1 ^ 2 * ‖𝓕 (⇑f) k‖ ^ 2 + 4 * π ^ 2 * k.ofLp 2 ^ 2 * ‖𝓕 (⇑f) k‖ ^ 2) -/ ring
  simp only [this]
  --> ⊢ Integrable (fun k => 1 / 2 * ∑ c, ‖𝓕 (⇑((dv (ev c)) f)) k‖ ^ 2) volume ∧ ∫ (k : Space), 1 / 2 * ∑ c, ‖𝓕 (⇑((dv (ev c)) f)) k‖ ^ 2 = ((TT f) f).re
  refine ⟨(integrable_finset_sum _ fun c _ => (D.ll _).isq).const_mul _, ?_⟩
  --> ⊢ ∫ (k : Space), 1 / 2 * ∑ c, ‖𝓕 (⇑((dv (ev c)) f)) k‖ ^ 2 = ((TT f) f).re
  rw [integral_const_mul, integral_finset_sum _ fun c _ => (D.ll _).isq, TT_self]
  --> ⊢ 1 / 2 * ∑ i, ∫ (a : Space), ‖𝓕 (⇑((dv (ev i)) f)) a‖ ^ 2 = 1 / 2 * ∑ c, ‖(dv (ev c)) f‖ ^ 2
  simp only [parseval']

lemma amgm {m n : ℝ} (hm : 0 ≤ m) (h : 1 ≤ m * n) (a b : ℂ) :
    2 * (conj a * b).re - n * ‖a‖ ^ 2 ≤ m * ‖b‖ ^ 2 := by
  have h1 : (conj a * b).re ≤ ‖a‖ * ‖b‖ := (Complex.re_le_norm _).trans (by simp)
  have hm : 0 < m := hm.lt_of_ne (by rintro rfl; /-> hm : 0 ≤ 0;  h : 1 ≤ 0 * n  ⊢ False -/ linarith)
  have : 2 * (‖a‖ * ‖b‖) - n * ‖a‖ ^ 2 ≤ m * ‖b‖ ^ 2 := le_of_mul_le_mul_left
    (by nlinarith [sq_nonneg (m * ‖b‖ - ‖a‖), mul_le_mul_of_nonneg_right h (sq_nonneg ‖a‖)]) hm
  linarith
lemma ft_pair {f y} (hf : LL f) (hy : LL y) : (Integrable fun k => 2 * (conj (𝓕 f k) * 𝓕 y k).re) ∧
    ∫ k, 2 * (conj (𝓕 f k) * 𝓕 y k).re = 2 * (∫ x, conj (f x) * y x).re :=
  ⟨(l2_mul hf.l2 hy.l2).re.const_mul 2, by
    --> ⊢ ∫ (k : Space), 2 * ((starRingEnd ℂ) (𝓕 f k) * 𝓕 y k).re = 2 * (∫ (x : Space), (starRingEnd ℂ) (f x) * y x).re
    rw [integral_const_mul, ← int_re (l2_mul hf.l2 hy.l2), parseval hf hy]⟩

lemma heat_ft {a} (ha : 0 < a) {f g : Space → ℂ} (hf : Integrable f) (hg : Integrable g) :
    ∫ k, exp (-(1 / a / 2 * tau k)) * (conj (𝓕 f k) * 𝓕 g k) =
      ∫ x, conj (f x) * ∫ y, (gr a y x / nrm a : ℝ) * g y := by
  have hb : 0 < π ^ 2 / a := by positivity
  have e (k) : exp (-(1 / a / 2 * tau k)) = gr (π ^ 2 / a) 0 k := by simp [gr, tau]; /-> ⊢ a⁻¹ / 2 * (2 * π ^ 2 * ‖k‖ ^ 2) = π ^ 2 / a * ‖k‖ ^ 2 -/ ring
  have I : Integrable fun k => (gr (π ^ 2 / a) 0 k : ℂ) * 𝓕 g k :=
    (gr_rd hb 0).int.mul_bdd (ft_cont hg).aestronglyMeasurable
      (.of_forall fun k => VectorFourier.norm_fourierIntegral_le_integral_norm _ _ _ _ k)
  have := VectorFourier.integral_sesq_fourierIntegral_eq_neg_flip (L := innerₗ Space) (innerSL ℂ)
    continuous_fourierChar continuous_inner hf I
  --> this : ∫ (ξ : Space), ((innerSL ℂ) (VectorFourier.fourierIntegral 𝐞 volume (innerₗ Space) f ξ)) (↑(gr (π ^ 2 / a) 0 ξ) * 𝓕 g ξ) ∂volume = ∫ (x : Space), ((innerSL ℂ) (f x)) (VectorFourier.fourierIntegral 𝐞 volume (-(innerₗ Space).flip) (fun k => ↑(gr (π ^ 2 / a) 0 k) * 𝓕 g k) x) ∂volume
  simp only [innerSL_apply_apply, RCLike.inner_apply'] at this
  --> this : ∫ (ξ : Space), (starRingEnd ℂ) … * (↑(gr (π ^ 2 / a) 0 ξ) * 𝓕 g ξ) ∂volume = ∫ (x : Space), (starRingEnd ℂ) (f x) * VectorFourier.fourierIntegral 𝐞 volume (-(innerₗ Space).flip) … x ∂volume
  simp only [e, mul_left_comm (Complex.ofReal (gr _ _ _))]
  --> ⊢ ∫ (k : Space), (starRingEnd ℂ) (𝓕 f k) * (↑(gr (π ^ 2 / a) 0 k) * 𝓕 g k) = …
  refine this.trans ?_
  --> ⊢ ∫ (x : Space), (starRingEnd ℂ) (f x) * VectorFourier.fourierIntegral 𝐞 volume (-(innerₗ Space).flip) (fun k => ↑(gr (π ^ 2 / a) 0 k) * 𝓕 g k) x ∂volume = …
  congr 1; ext x; congr 1
  --> x : Space
  --> ⊢ VectorFourier.fourierIntegral 𝐞 volume (-(innerₗ Space).flip) (fun k => ↑(gr (π ^ 2 / a) 0 k) * 𝓕 g k) x = ∫ (y : Space), ↑(gr a y x / nrm a) * g y
  have hb' : 0 < ((π ^ 2 / a : ℝ) : ℂ).re := hb
  have := ft_flip hg (GaussianFourier.integrable_cexp_neg_mul_sq_norm_add hb' (2 * π * Complex.I) x)
  --> this : ∫ (k : Space), 𝓕 g k * Complex.exp (-↑(π ^ 2 / a) * ↑‖k‖ ^ 2 + 2 * ↑π * Complex.I * ↑⟪x, k⟫_ℝ) = ∫ (x_1 : Space), g x_1 * 𝓕 (fun v => Complex.exp (-↑(π ^ 2 / a) * ↑‖v‖ ^ 2 + 2 * ↑π * Complex.I * ↑⟪x, v⟫_ℝ)) x_1
  simp only [fourier_gaussian_innerProductSpace' hb'] at this
  --> this : … = ∫ (x_1 : Space), g x_1 * ((↑π / ↑(π ^ 2 / a)) ^ (↑(Module.finrank ℝ Space) / 2) * Complex.exp (-↑π ^ 2 * ↑‖x - x_1‖ ^ 2 / ↑(π ^ 2 / a)))
  refine Eq.trans ?_ (this.trans ?_)
  --> ⊢ … = ∫ (k : Space), 𝓕 g k * Complex.exp (-↑(π ^ 2 / a) * ↑‖k‖ ^ 2 + 2 * ↑π * Complex.I * ↑⟪x, k⟫_ℝ)
  · unfold VectorFourier.fourierIntegral; congr 1; ext k
    --> k : Space  ⊢ 𝐞 (-((-(innerₗ Space).flip) k) x) • … k = …
    simp [Circle.smul_def, fourierChar_apply, gr, Complex.exp_add, real_inner_comm x k]; /-> ⊢ Complex.exp (2 * ↑π * ↑⟪x, k⟫_ℝ * Complex.I) * (Complex.exp (-(↑π ^ 2 / ↑a * ↑‖k‖ ^ 2)) * 𝓕 g k) = 𝓕 g k * (Complex.exp (-(↑π ^ 2 / ↑a * ↑‖k‖ ^ 2)) * Complex.exp (2 * ↑π * Complex.I * ↑⟪x, k⟫_ℝ)) -/ ring_nf
  --> ⊢ ∫ (x_1 : Space), g x_1 * ((↑π / ↑(π ^ 2 / a)) ^ (↑(Module.finrank ℝ Space) / 2) * Complex.exp (-↑π ^ 2 * ↑‖x - x_1‖ ^ 2 / ↑(π ^ 2 / a))) = …
  · congr 1; ext y
    --> y : Space
    --> ⊢ g y * (… * Complex.exp (-↑π ^ 2 * ↑‖x - y‖ ^ 2 / ↑(π ^ 2 / a))) = ↑(gr a y x / nrm a) * g y
    have h1 : ((π : ℂ) / (π ^ 2 / a : ℝ)) ^ (Module.finrank ℝ Space / 2 : ℂ) = ((nrm a)⁻¹ : ℝ) := by
      rw [nrm, PI, ← inv_pow, ← sqrt_inv, sqrt_eq_rpow, ← rpow_natCast (_ ^ _), ← rpow_mul (by positivity),
        Complex.ofReal_cpow (by positivity)]
      --> ⊢ (↑π / ↑(π ^ 2 / a)) ^ (↑(Module.finrank ℝ Space) / 2) = ↑(π / a)⁻¹ ^ ↑(1 / 2 * ↑3)
      congr 1
      --> ⊢ ↑π / ↑(π ^ 2 / a) = ↑(π / a)⁻¹
      · norm_cast; /-> ⊢ π / (π ^ 2 / a) = (π / a)⁻¹ -/ field_simp
      --> ⊢ ↑(Module.finrank ℝ Space) / 2 = ↑(1 / 2 * ↑3)
      · norm_num
    have h2 : -(π : ℂ) ^ 2 * ‖x - y‖ ^ 2 / (π ^ 2 / a : ℝ) = (-(a * ‖x - y‖ ^ 2) : ℝ) := by
      norm_cast; /-> ⊢ -π ^ 2 * ‖x - y‖ ^ 2 / (π ^ 2 / a) = -(a * ‖x - y‖ ^ 2) -/ field_simp
    rw [h1, h2, gr]; push_cast; /-> ⊢ g y * ((↑(nrm a))⁻¹ * Complex.exp (-(↑a * ↑‖x - y‖ ^ 2))) = Complex.exp (-(↑a * ↑‖x - y‖ ^ 2)) / ↑(nrm a) * g y -/ ring

lemma RR_ft (f : D1) : (Integrable fun k => 1 / tau k * ‖𝓕 ⇑f k‖ ^ 2) ∧
    ∫ k, 1 / tau k * ‖𝓕 ⇑f k‖ ^ 2 = (RR f f).re := by
  have h0 : ∀ᵐ p : Space × Space, 0 < ‖p.1 - p.2‖ := by
    refine (Measure.ae_prod_iff_ae_ae (measurableSet_lt (by fun_prop) (by fun_prop))).2
      (.of_forall fun x => ?_)
    --> x : Space  ⊢ ∀ᵐ (y : Space), 0 < ‖(x, y).1 - (x, y).2‖
    filter_upwards [volume.ae_ne x] with y hy; /-> y : Space;  hy : y ≠ x  ⊢ 0 < ‖x - y‖ -/ simpa [sub_eq_zero] using hy.symm
  obtain ⟨I, E⟩ := inv_rep (ρ := fun p : Space × Space => ‖p.1 - p.2‖) (by fun_prop)
    (ten (st f) f).cont.measurable h0 (by simpa only [kf, if_true] using tameK 0 _ (ten (st f) f).rd)
  --> I : IntegrableOn (fun t => ∫ (x : Space × Space), ↑(rexp (-(t ^ 2 * ‖x.1 - x.2‖ ^ 2))) * ((ten (st f)) f) x) (Set.Ioi 0) volume
  --> E : ∫ (t : ℝ) in Set.Ioi 0, ∫ (x : Space × Space), ↑(rexp (-(t ^ 2 * ‖x.1 - x.2‖ ^ 2))) * ((ten (st f)) f) x = ↑(√π / 2) * ∫ (x : Space × Space), ↑(1 / ‖x.1 - x.2‖) * ((ten (st f)) f) x
  let F (t : ℝ) (k : Space) : ℝ := nrm (t ^ 2) * exp (-(1 / t ^ 2 / 2 * tau k)) * ‖𝓕 ⇑f k‖ ^ 2
  have e (t) (ht : t ∈ Set.Ioi (0 : ℝ)) : ∫ p : Space × Space, exp (-(t ^ 2 * ‖p.1 - p.2‖ ^ 2)) *
      ten (st f) f p = (∫ k, F t k : ℝ) := by
    have h : 0 < t ^ 2 := pow_pos ht 2
    have := heat_ft h f.rd.int f.rd.int
    --> this : ∫ (k : Space), ↑(rexp (-(1 / t ^ 2 / 2 * tau k))) * ((starRingEnd ℂ) (𝓕 (⇑f) k) * 𝓕 (⇑f) k) = ∫ (x : Space), (starRingEnd ℂ) (f x) * ∫ (y : Space), ↑(gr (t ^ 2) y x / nrm (t ^ 2)) * f y
    simp only [Complex.conj_mul'] at this
    --> this : ∫ (k : Space), ↑(rexp (-(1 / t ^ 2 / 2 * tau k))) * ↑‖𝓕 (⇑f) k‖ ^ 2 = …
    simp only [F, mul_assoc, integral_const_mul]
    --> ⊢ … = ↑(nrm (t ^ 2) * ∫ (a : Space), rexp (-(1 / t ^ 2 / 2 * tau a)) * ‖𝓕 (⇑f) a‖ ^ 2)
    simp only [← integral_complex_ofReal, Complex.ofReal_mul, Complex.ofReal_pow]
    --> ⊢ … = ↑(nrm (t ^ 2)) * ∫ (x : Space), ↑(rexp (-(1 / t ^ 2 / 2 * tau x))) * ↑‖𝓕 (⇑f) x‖ ^ 2
    rw [this]
    --> ⊢ … = ↑(nrm (t ^ 2)) * ∫ (x : Space), (starRingEnd ℂ) (f x) * ∫ (y : Space), ↑(gr (t ^ 2) y x / nrm (t ^ 2)) * f y
    have h2 := ((ten (st f) f).rd.bmul (g := fun p => gr (t ^ 2) p.2 p.1) (by fun_prop)
      ⟨1, fun z => by simpa using gr_le h.le _ _⟩).fub
    --> h2 : ∫ (p : Space × Space), ↑(gr (t ^ 2) p.2 p.1) * ((ten (st f)) f) p = ∫ (x : Space) (y : Space), ↑(gr (t ^ 2) (x, y).2 (x, y).1) * ((ten (st f)) f) (x, y)
    simp only [← gr.eq_1]; rw [h2]
    --> ⊢ ∫ (x : Space) (y : Space), ↑(gr (t ^ 2) (x, y).2 (x, y).1) * ((ten (st f)) f) (x, y) = …
    simp only [← integral_const_mul]; congr 1; ext x; congr 1; ext y
    --> x y : Space
    --> ⊢ ↑(gr (t ^ 2) y x) * ((ten (st f)) f) (x, y) = ↑(nrm (t ^ 2)) * ((starRingEnd ℂ) (f x) * (↑(gr (t ^ 2) y x / nrm (t ^ 2)) * f y))
    have : (nrm (t ^ 2) : ℂ) ≠ 0 := by exact_mod_cast (nrm_pos h).ne'
    simp; /-> ⊢ ↑(gr (t ^ 2) y x) * ((starRingEnd ℂ) (f x) * f y) = ↑(nrm (t ^ 2)) * ((starRingEnd ℂ) (f x) * (↑(gr (t ^ 2) y x) / ↑(nrm (t ^ 2)) * f y)) -/ field_simp
  have hc := ft_cont f.rd.int
  --> hc : Continuous (𝓕 ⇑f)
  have F0 (t k) : 0 ≤ F t k := by unfold F nrm; /-> ⊢ 0 ≤ √(PI / t ^ 2) ^ 3 * rexp (-(1 / t ^ 2 / 2 * tau k)) * ‖𝓕 (⇑f) k‖ ^ 2 -/ positivity
  have J : Integrable (Function.uncurry F) ((volume.restrict (Set.Ioi 0)).prod volume) := by
    refine (integrable_prod_iff (Measurable.aestronglyMeasurable ?_)).2 ⟨.of_forall fun t => ?_, ?_⟩
    --> ⊢ Measurable (Function.uncurry F)
    · unfold F nrm tau Function.uncurry; /-> ⊢ Measurable fun a => (fun t k => √(PI / t ^ 2) ^ 3 * rexp (-(1 / t ^ 2 / 2 * (2 * π ^ 2 * ‖k‖ ^ 2))) * ‖𝓕 (⇑f) k‖ ^ 2) a.1 a.2 -/ fun_prop
    --> t : ℝ  ⊢ Integrable (fun y => Function.uncurry F (t, y)) volume
    · simp only [Function.uncurry, F, mul_assoc]
      --> ⊢ Integrable (fun y => nrm (t ^ 2) * (rexp (-(1 / t ^ 2 / 2 * tau y)) * ‖𝓕 (⇑f) y‖ ^ 2)) volume
      refine (f.ll.isq.bdd_mul (c := 1) (by unfold tau; fun_prop) (.of_forall fun k => ?_)).const_mul _
      --> k : Space  ⊢ ‖rexp (-(1 / t ^ 2 / 2 * tau k))‖ ≤ 1
      have := tau_nn k
      --> this : 0 ≤ tau k
      simp; /-> ⊢ 0 ≤ (t ^ 2)⁻¹ / 2 * tau k -/ positivity
    --> ⊢ Integrable (fun x => ∫ (y : Space), ‖Function.uncurry F (x, y)‖) (volume.restrict (Set.Ioi 0))
    · refine IntegrableOn.congr_fun I.re (fun t ht => ?_) measurableSet_Ioi
      --> t : ℝ;  ht : t ∈ Set.Ioi 0
      --> ⊢ RCLike.re (∫ (x : Space × Space), ↑(rexp (-(t ^ 2 * ‖x.1 - x.2‖ ^ 2))) * ((ten (st f)) f) x) = ∫ (y : Space), ‖Function.uncurry F (t, y)‖
      simp only [e t ht, Function.uncurry, Real.norm_of_nonneg (F0 _ _)]; /-> ⊢ RCLike.re ↑(∫ (k : Space), F t k) = ∫ (k : Space), F t k -/ rfl
  have e2 : ∀ᵐ k, (√π ^ 3)⁻¹ * ∫ t in Set.Ioi 0, F t k = 1 / tau k * ‖𝓕 ⇑f k‖ ^ 2 := by
    filter_upwards [volume.ae_ne (0 : Space)] with k hk
    --> k : Space;  hk : k ≠ 0
    have hk : 0 < tau k := by have := norm_pos_iff.2 hk; unfold tau; /-> this : 0 < ‖k‖  ⊢ 0 < 2 * π ^ 2 * ‖k‖ ^ 2 -/ positivity
    have := integral_comp_rpow_Ioi (fun s => exp (-(tau k / 2) * s) / 2) (p := -2) (by norm_num)
    --> this : ∫ (x : ℝ) in Set.Ioi 0, (|(-2)| * x ^ (-2 - 1)) • (rexp (-(tau k / 2) * x ^ (-2)) / 2) = ∫ (y : ℝ) in Set.Ioi 0, rexp (-(tau k / 2) * y) / 2
    rw [integral_div, integral_exp_mul_Ioi (by linarith)] at this
    --> this : … = -rexp (-(tau k / 2) * 0) / -(tau k / 2) / 2
    simp only [F, integral_mul_const]; rw [← mul_assoc, ← integral_const_mul]; congr 1
    --> ⊢ ∫ (a : ℝ) in Set.Ioi 0, (√π ^ 3)⁻¹ * (nrm (a ^ 2) * rexp (-(1 / a ^ 2 / 2 * tau k))) = 1 / tau k
    refine Eq.trans (setIntegral_congr_fun measurableSet_Ioi fun t (ht : 0 < t) => ?_)
      (this.trans (by simp; /-> ⊢ 2 / tau k / 2 = (tau k)⁻¹ -/ field_simp))
    --> t : ℝ;  ht : 0 < t
    --> ⊢ (√π ^ 3)⁻¹ * (nrm (t ^ 2) * rexp (-(1 / t ^ 2 / 2 * tau k))) = (|(-2)| * t ^ (-2 - 1)) • (rexp (-(tau k / 2) * t ^ (-2)) / 2)
    rw [nrm, PI, sqrt_div pi_pos.le, sqrt_sq ht.le]; norm_num; /-> ⊢ (√π ^ 3)⁻¹ * ((√π / t) ^ 3 * rexp (-((t ^ 2)⁻¹ / 2 * tau k))) = 2 * (t ^ 3)⁻¹ * (rexp (-(tau k / 2 * (t ^ 2)⁻¹)) / 2) -/ field_simp
  refine ⟨(J.integral_prod_right.const_mul _).congr e2, ?_⟩
  --> ⊢ ∫ (k : Space), 1 / tau k * ‖𝓕 (⇑f) k‖ ^ 2 = ((RR f) f).re
  rw [setIntegral_congr_fun measurableSet_Ioi e, integral_complex_ofReal, integral_integral_swap J] at E
  --> E : ↑(∫ (y : Space), ∫ (x : ℝ) in Set.Ioi 0, F x y) = …
  have E := congrArg Complex.re E
  --> E : (↑…).re = (↑(√π / 2) * …).re
  rw [Complex.ofReal_re, Complex.re_ofReal_mul] at E
  --> E : ∫ (y : Space), ∫ (x : ℝ) in Set.Ioi 0, F x y = √π / 2 * (∫ (x : Space × Space), …).re
  rw [← integral_congr_ae e2, integral_const_mul, E, RR_apply, Ck_apply,
    show (2 * π : ℂ)⁻¹ = ((2 * √π ^ 2)⁻¹ : ℝ) by simp [pi_pos.le], Complex.re_ofReal_mul]
  --> ⊢ (√π ^ 3)⁻¹ * (√π / 2 * (∫ (x : Space × Space), ↑(1 / ‖x.1 - x.2‖) * ((ten (st f)) f) x).re) = (2 * √π ^ 2)⁻¹ * (∫ (p : Space × Space), ↑(kf 0 ‖p.1 - p.2‖) * ((ten (st f)) f) p).re
  simp only [kf, if_true]; generalize Complex.re _ = z; /-> z : ℝ  ⊢ (√π ^ 3)⁻¹ * (√π / 2 * z) = (2 * √π ^ 2)⁻¹ * z -/ field_simp

def TF (y : D1) : ℝ≥0∞ := ∫⁻ k, .ofReal (tau k * ‖𝓕 ⇑y k‖ ^ 2)
lemma RR_dual {θ : ℝ} (h : 0 < θ) (f y : D1) :
    .ofReal (2 * (⟪f, y⟫_ℂ).re - (RR f f).re / θ) ≤ ∫⁻ k, .ofReal (θ * tau k * ‖𝓕 ⇑y k‖ ^ 2) := by
  obtain ⟨i1, e1⟩ := ft_pair f.ll y.ll
  --> i1 : Integrable (fun k => 2 * ((starRingEnd ℂ) (𝓕 (⇑f) k) * 𝓕 (⇑y) k).re) volume
  --> e1 : ∫ (k : Space), 2 * ((starRingEnd ℂ) (𝓕 (⇑f) k) * 𝓕 (⇑y) k).re = 2 * (∫ (x : Space), (starRingEnd ℂ) (f x) * y x).re
  obtain ⟨i2, e2⟩ := RR_ft f
  --> i2 : Integrable (fun k => 1 / tau k * ‖𝓕 (⇑f) k‖ ^ 2) volume
  --> e2 : ∫ (k : Space), 1 / tau k * ‖𝓕 (⇑f) k‖ ^ 2 = ((RR f) f).re
  rw [ip_def, ← e1, ← e2, ← integral_div, ← integral_sub i1 (i2.div_const _)]
  --> ⊢ ENNReal.ofReal (∫ (a : Space), 2 * ((starRingEnd ℂ) (𝓕 (⇑f) a) * 𝓕 (⇑y) a).re - 1 / tau a * ‖𝓕 (⇑f) a‖ ^ 2 / θ) ≤ …
  rw [integral_congr_ae (g := fun k => if k = 0 then 0 else
    2 * (conj (𝓕 ⇑f k) * 𝓕 ⇑y k).re - 1 / tau k / θ * ‖𝓕 ⇑f k‖ ^ 2)]
  --> ⊢ ENNReal.ofReal (∫ (a : Space), if a = 0 then 0 else … - 1 / tau a / θ * ‖𝓕 (⇑f) a‖ ^ 2) ≤ …
  · refine ofReal_int_le fun k => ?_
    --> k : Space
    --> ⊢ ENNReal.ofReal (if k = 0 then 0 else 2 * ((starRingEnd ℂ) (𝓕 (⇑f) k) * 𝓕 (⇑y) k).re - 1 / tau k / θ * ‖𝓕 (⇑f) k‖ ^ 2) ≤ …
    split_ifs with hk
    --> hk : k = 0  ⊢ ENNReal.ofReal 0 ≤ ENNReal.ofReal (θ * tau k * ‖𝓕 (⇑y) k‖ ^ 2)
    · simp
    --> hk : ¬k = 0  ⊢ ENNReal.ofReal (… - 1 / tau k / θ * ‖𝓕 (⇑f) k‖ ^ 2) ≤ …
    have hk : 0 < tau k := by have := norm_pos_iff.2 hk; unfold tau; positivity
    exact ENNReal.ofReal_le_ofReal (amgm (by positivity) (le_of_eq (by field_simp)) _ _)
  --> ⊢ (fun a => …) =ᵐ[volume] fun k => if k = 0 then 0 else 2 * ((starRingEnd ℂ) (𝓕 (⇑f) k) * 𝓕 (⇑y) k).re - 1 / tau k / θ * ‖𝓕 (⇑f) k‖ ^ 2
  · filter_upwards [volume.ae_ne (0 : Space)] with k hk
    --> k : Space;  hk : k ≠ 0
    --> ⊢ … - 1 / tau k * ‖𝓕 (⇑f) k‖ ^ 2 / θ = if k = 0 then 0 else 2 * ((starRingEnd ℂ) (𝓕 (⇑f) k) * 𝓕 (⇑y) k).re - 1 / tau k / θ * ‖𝓕 (⇑f) k‖ ^ 2
    rw [if_neg hk]; /-> ⊢ 2 * ((starRingEnd ℂ) (𝓕 (⇑f) k) * 𝓕 (⇑y) k).re - 1 / tau k * ‖𝓕 (⇑f) k‖ ^ 2 / θ = 2 * ((starRingEnd ℂ) (𝓕 (⇑f) k) * 𝓕 (⇑y) k).re - 1 / tau k / θ * ‖𝓕 (⇑f) k‖ ^ 2 -/ ring
lemma TT_l {θ : ℝ} (h : 0 < θ) {y : D1} (hy : y ∈ Sm) :
    ∫⁻ k, .ofReal (θ * tau k * ‖𝓕 ⇑y k‖ ^ 2) = .ofReal (θ * (TT y y).re) := by
  simp only [mul_assoc]
  --> ⊢ ∫⁻ (k : Space), ENNReal.ofReal (θ * (tau k * ‖𝓕 (⇑y) k‖ ^ 2)) = ENNReal.ofReal (θ * ((TT y) y).re)
  rw [← ofReal_integral_eq_lintegral_ofReal ((TT_ft hy).1.const_mul θ)
    (.of_forall fun k => by have := tau_nn k; positivity), integral_const_mul, (TT_ft hy).2]
lemma TT_nn (y) : 0 ≤ (TT y y).re := by rw [TT_self]; /-> ⊢ 0 ≤ 1 / 2 * ∑ c, ‖(dv (ev c)) y‖ ^ 2 -/ positivity
lemma RR_dual' (f : D1) {y : D1} (hy : y ∈ Sm) : 2 * (⟪f, y⟫_ℂ).re ≤ (TT y y).re + (RR f f).re := by
  have := RR_dual one_pos f y
  --> this : ENNReal.ofReal (2 * (⟪f, y⟫_ℂ).re - ((RR f) f).re / 1) ≤ ∫⁻ (k : Space), ENNReal.ofReal (1 * tau k * ‖𝓕 (⇑y) k‖ ^ 2)
  rw [TT_l one_pos hy, one_mul, ENNReal.ofReal_le_ofReal_iff (TT_nn y)] at this; /-> this : 2 * (⟪f, y⟫_ℂ).re - ((RR f) f).re / 1 ≤ ((TT y) y).re -/ linarith

lemma hardy0 {y : D1} (hy : y ∈ Sm) (A : Space) {δ : ℝ} (hδ : 0 < δ) :
    ∫ x, 1 / (‖x - A‖ ^ 2 + δ) * ‖y x‖ ^ 2 ≤ 8 * (TT y y).re := by
  let w (x : Space) : ℝ := 1 / (‖x - A‖ ^ 2 + δ)
  have wd : Differentiable ℝ w := by
    simp only [w, one_div]
    --> ⊢ Differentiable ℝ fun x => (‖x - A‖ ^ 2 + δ)⁻¹
    exact (((differentiable_id.sub_const A).norm_sq ℝ).add_const δ).inv fun x => by positivity
  have wc := wd.continuous
  --> wc : Continuous w
  have wb (x) : |w x| ≤ 1 / δ := by
    rw [abs_of_pos (by positivity)]; /-> ⊢ w x ≤ 1 / δ -/ exact one_div_le_one_div_of_le hδ (by simp)
  have rw' {f : Space → ℂ} (h : RD f) : RD fun x => w x * f x := h.bmul (by fun_prop) ⟨_, fun x => by
    --> f : Space → ℂ;  h : RD f;  x : Space  ⊢ ‖↑(w x)‖ ≤ ?m.268 h
    rw [Complex.norm_real]; /-> ⊢ ‖w x‖ ≤ ?m.268 h -/ exact wb x⟩
  have yy := y.rd.cj.mul y.rd
  --> yy : RD fun x => (starRingEnd ℂ) (y x) * y x
  have yd := sm_diff hy
  --> yd : Differentiable ℝ ⇑y
  let g (c) (x : Space) : ℂ := w x * (conj (y x) * y x) + (x c - A c : ℝ) * (w x *
    (-2 * ((x c - A c : ℝ) * (w x * (conj (y x) * y x))) +
      (conj (dv (ev c) y x) * y x + conj (y x) * dv (ev c) y x)))
  have gi (c) : Integrable (g c) := ((rw' yy).add ((rw' ((((rw' yy).lin c _).cmul _).add
    (((D.rd _).cj.mul y.rd).add (y.rd.cj.mul (D.rd _))))).lin c _)).int
  have g0 (c) : ∫ x, (g c x).re = 0 := by
    let f (x : Space) : ℂ := (x c - A c : ℝ) * (w x * (conj (y x) * y x))
    have hd : Differentiable ℝ f :=
      (Complex.ofRealCLM.differentiable.comp (f := fun x : Space => x c - A c) (by fun_prop)).mul
      ((Complex.ofRealCLM.differentiable.comp wd).mul (yd.star.mul yd))
    have e (x) : fderiv ℝ f x (ev c) = g c x := by
      have h : ‖x + (0 : ℝ) • ev c - A‖ ^ 2 + δ ≠ 0 := by positivity
      rw [(fd_line hd x _).unique (((co_line x c).sub_const _).ofReal_comp.mul
        (((hasDerivAt_const _ 1).div ((nsq_line x A c).add_const δ) h).ofReal_comp.mul
        ((fd_line yd x _).star.mul (fd_line yd x _))))]
      simp [g, w, dv_apply hy]; left; simp only [div_eq_mul_inv, ← inv_pow]; ring
    have := int_fderiv hd (ev c) ((rw' yy).lin c _).int (by simpa only [e] using gi c)
    --> this : ∫ (x : Space), (fderiv ℝ f x) (ev c) = 0
    simp only [e] at this; rw [← int_re (gi c), this]; /-> this : ∫ (x : Space), g c x = 0  ⊢ Complex.re 0 = 0 -/ rfl
  have I (c) : Integrable fun x => 4 * ‖dv (ev c) y x‖ ^ 2 + 2 * (g c x).re :=
    ((D.rd _).int_sq.const_mul 4).add ((gi c).re.const_mul 2)
  refine (integral_mono ((Tame.bdd wc _ wb).sq y.rd) (integrable_finset_sum univ fun c _ => I c)
    fun x => ?_).trans (le_of_eq ?_)
  --> x : Space  ⊢ w x * ‖y x‖ ^ 2 ≤ ∑ i, (4 * ‖((dv (ev i)) y) x‖ ^ 2 + 2 * (g i x).re)
  · have h (c) : (2 * w x - 5 * w x ^ 2 * (x c - A c) ^ 2) * ‖y x‖ ^ 2 ≤
        4 * ‖dv (ev c) y x‖ ^ 2 + 2 * (g c x).re := by
      have := sq_nonneg ‖2 * dv (ev c) y x + (w x * (x c - A c) : ℝ) * y x‖
      --> this : 0 ≤ ‖2 * ((dv (ev c)) y) x + ↑(w x * (x.ofLp c - A.ofLp c)) * y x‖ ^ 2
      simp only [g, Complex.sq_norm, Complex.normSq_apply] at this ⊢
      --> this : 0 ≤ (2 * ((dv (ev c)) y) x + …).re * (2 * ((dv (ev c)) y) x + ↑(w x * (x.ofLp c - A.ofLp c)) * y x).re + (2 * ((dv (ev c)) y) x + ↑(w x * (x.ofLp c - A.ofLp c)) * y x).im * (2 * ((dv (ev c)) y) x + ↑(w x * (x.ofLp c - A.ofLp c)) * y x).im
      --> ⊢ … * ((y x).re * (y x).re + (y x).im * (y x).im) ≤ 4 * ((((dv (ev c)) y) x).re * (((dv (ev c)) y) x).re + (((dv (ev c)) y) x).im * (((dv (ev c)) y) x).im) + 2 * (↑(w x) * ((starRingEnd ℂ) (y x) * y x) + ↑(x.ofLp c - A.ofLp c) * (↑(w x) * (-2 * (↑(x.ofLp c - A.ofLp c) * (↑(w x) * ((starRingEnd ℂ) (y x) * y x))) + ((starRingEnd ℂ) (((dv (ev c)) y) x) * y x + (starRingEnd ℂ) (y x) * ((dv (ev c)) y) x)))).re
      generalize w x = W at *
      --> W : ℝ
      --> this : 0 ≤ (2 * ((dv (ev c)) y) x + ↑(W * (x.ofLp c - A.ofLp c)) * y x).re * (2 * ((dv (ev c)) y) x + ↑(W * (x.ofLp c - A.ofLp c)) * y x).re + (2 * ((dv (ev c)) y) x + ↑(W * (x.ofLp c - A.ofLp c)) * y x).im * (2 * ((dv (ev c)) y) x + ↑(W * (x.ofLp c - A.ofLp c)) * y x).im
      --> ⊢ (2 * W - 5 * W ^ 2 * (x.ofLp c - A.ofLp c) ^ 2) * … ≤ … + 2 * (↑W * ((starRingEnd ℂ) (y x) * y x) + ↑(x.ofLp c - A.ofLp c) * (↑W * (-2 * (↑(x.ofLp c - A.ofLp c) * (↑W * ((starRingEnd ℂ) (y x) * y x))) + …))).re
      simp at this ⊢; linarith
    refine le_trans ?_ (sum_le_sum fun c _ => h c)
    --> ⊢ w x * ‖y x‖ ^ 2 ≤ ∑ i, (2 * w x - 5 * w x ^ 2 * (x.ofLp i - A.ofLp i) ^ 2) * ‖y x‖ ^ 2
    have h1 : w x * ‖x - A‖ ^ 2 ≤ 1 := by
      simp only [w]; rw [one_div_mul_eq_div]; /-> ⊢ ‖x - A‖ ^ 2 / (‖x - A‖ ^ 2 + δ) ≤ 1 -/ exact div_le_one_of_le₀ (by linarith) (by positivity)
    have := mul_le_mul_of_nonneg_right h1 (show 0 ≤ w x * ‖y x‖ ^ 2 by positivity)
    --> this : w x * ‖x - A‖ ^ 2 * (w x * ‖y x‖ ^ 2) ≤ 1 * (w x * ‖y x‖ ^ 2)
    simp only [nsq3, PiLp.sub_apply] at this
    --> this : w x * ((x.ofLp 0 - A.ofLp 0) ^ 2 + (x.ofLp 1 - A.ofLp 1) ^ 2 + (x.ofLp 2 - A.ofLp 2) ^ 2) * (w x * ‖y x‖ ^ 2) ≤ 1 * (w x * ‖y x‖ ^ 2)
    simp only [Fin.sum_univ_three]; /-> ⊢ w x * ‖y x‖ ^ 2 ≤ (2 * w x - 5 * w x ^ 2 * (x.ofLp 0 - A.ofLp 0) ^ 2) * ‖y x‖ ^ 2 + (2 * w x - 5 * w x ^ 2 * (x.ofLp 1 - A.ofLp 1) ^ 2) * ‖y x‖ ^ 2 + (2 * w x - 5 * w x ^ 2 * (x.ofLp 2 - A.ofLp 2) ^ 2) * ‖y x‖ ^ 2 -/ linarith
  --> ⊢ ∫ (x : Space), ∑ i, (4 * ‖((dv (ev i)) y) x‖ ^ 2 + 2 * (g i x).re) = 8 * ((TT y) y).re
  · rw [integral_finset_sum _ fun c _ => I c, TT_self, ← mul_assoc, mul_sum]
    --> ⊢ ∑ i, ∫ (a : Space), 4 * ‖((dv (ev i)) y) a‖ ^ 2 + 2 * (g i a).re = ∑ i, 8 * (1 / 2) * ‖(dv (ev i)) y‖ ^ 2
    scg c _
    --> c : Fin 3;  x✝ : c ∈ univ
    --> ⊢ ∫ (a : Space), 4 * ‖((dv (ev c)) y) a‖ ^ 2 + 2 * (g c a).re = 8 * (1 / 2) * ‖(dv (ev c)) y‖ ^ 2
    rw [integral_add ((D.rd _).int_sq.const_mul 4) (by exact (gi c).re.const_mul 2), integral_const_mul,
      integral_const_mul, g0, nsq]; /-> ⊢ (4 * ∫ (a : Space), ‖((dv (ev c)) y) a‖ ^ 2) + 2 * 0 = 8 * (1 / 2) * ∫ (x : Space), ‖((dv (ev c)) y) x‖ ^ 2 -/ ring
lemma hardy {y : D1} (hy : y ∈ Sm) (A : Space) :
    ∫ x, 1 / ‖x - A‖ ^ 2 * ‖y x‖ ^ 2 ≤ 8 * (TT y y).re := by
  have := y.cont
  --> this : Continuous ⇑y
  refine le_of_tendsto' (tendsto_integral_of_dominated_convergence _
    (fun n => Measurable.aestronglyMeasurable (by fun_prop)) ((tame_one 2 (by norm_num) A).sq y.rd)
    (F := fun (n : ℕ) x => 1 / (‖x - A‖ ^ 2 + 1 / (n + 1)) * ‖y x‖ ^ 2)
    (fun n => ?_) ?_) fun n => hardy0 hy A (by positivity)
  --> n : ℕ  ⊢ ∀ᵐ (a : Space), ‖1 / (‖a - A‖ ^ 2 + 1 / (↑n + 1)) * ‖y a‖ ^ 2‖ ≤ 1 / ‖a - A‖ ^ 2 * ‖y a‖ ^ 2
  all_goals
    filter_upwards [volume.ae_ne A] with x hx
    have := norm_pos_iff.2 (sub_ne_zero.2 hx)
  --> x : Space;  hx : x ≠ A;  this : 0 < ‖x - A‖
  --> ⊢ ‖1 / (‖x - A‖ ^ 2 + 1 / (↑n + 1)) * ‖y x‖ ^ 2‖ ≤ 1 / ‖x - A‖ ^ 2 * ‖y x‖ ^ 2
  · rw [Real.norm_of_nonneg (by positivity)]; gcongr; /-> ⊢ ‖x - A‖ ^ 2 ≤ ‖x - A‖ ^ 2 + 1 / (↑n + 1) -/ exact le_add_of_nonneg_right (by positivity)
  --> x : Space;  hx : x ≠ A;  this : 0 < ‖x - A‖
  --> ⊢ Filter.Tendsto (fun n => 1 / (‖x - A‖ ^ 2 + 1 / (↑n + 1)) * ‖y x‖ ^ 2) Filter.atTop (nhds (1 / ‖x - A‖ ^ 2 * ‖y x‖ ^ 2))
  · refine (tendsto_const_nhds.div ?_ (by positivity)).mul_const _
    --> ⊢ Filter.Tendsto (fun n => ‖x - A‖ ^ 2 + 1 / (↑n + 1)) Filter.atTop (nhds (‖x - A‖ ^ 2))
    simpa using (tendsto_one_div_add_atTop_nhds_zero_nat (𝕜 := ℝ)).const_add (‖x - A‖ ^ 2)
end Fourier

/-! ## Quadratic forms -/
section Quad
variable {V U : Type} [NormedAddCommGroup V] [InnerProductSpace ℂ V] [AddCommGroup U] [Module ℂ U]
  {ι : Type}

def GQ (s : Finset ι) (M : ι → ι → ℝ) (z : ι → V) : ℝ := ∑ i ∈ s, ∑ j ∈ s, M i j * (⟪z i, z j⟫_ℂ).re
variable (s : Finset ι) (M N : ι → ι → ℝ) (z : ι → V)
lemma GQ_add : GQ s (fun i j => M i j + N i j) z = GQ s M z + GQ s N z := by
  simp only [GQ, add_mul, sum_add_distrib]
lemma GQ_sub : GQ s (fun i j => M i j - N i j) z = GQ s M z - GQ s N z := by
  simp only [GQ, sub_mul, sum_sub_distrib]
lemma GQ_mul (c : ℝ) : GQ s (fun i j => c * M i j) z = c * GQ s M z := by
  simp only [GQ, mul_sum, mul_assoc]
lemma GQ_div (c : ℝ) : GQ s (fun i j => M i j / c) z = GQ s M z / c := by
  simp only [div_eq_inv_mul, GQ_mul]
lemma GQ_sum {κ} (t : Finset κ) (M : κ → ι → ι → ℝ) :
    GQ s (fun i j => ∑ k ∈ t, M k i j) z = ∑ k ∈ t, GQ s (M k) z := by
  simp only [GQ, sum_mul, sum_comm (t := t)]
lemma re_self (v : V) : (⟪v, v⟫_ℂ).re = ‖v‖ ^ 2 := inner_self_eq_norm_sq (𝕜 := ℂ) v
lemma re_comm (v w : V) : (⟪v, w⟫_ℂ).re = (⟪w, v⟫_ℂ).re := inner_re_symm (𝕜 := ℂ) v w
lemma cre_self (z : ℂ) : (conj z * z).re = ‖z‖ ^ 2 := by rw [← re_self, RCLike.inner_apply']
lemma GQ_diag [DecidableEq ι] (d : ι → ℝ) :
    GQ s (fun i j => if i = j then d i else 0) z = ∑ i ∈ s, d i * ‖z i‖ ^ 2 := by
  unfold GQ; scg i hi; /-> i : ι;  hi : i ∈ s  ⊢ ∑ j ∈ s, (fun i j => if i = j then d i else 0) i j * (⟪z i, z j⟫_ℂ).re = d i * ‖z i‖ ^ 2 -/ simp only [ite_mul, zero_mul, sum_ite_eq, hi, if_true, re_self]
variable {s M N z} in
lemma GQ_congr {w : ι → V} (h : ∀ i ∈ s, ∀ j ∈ s, M i j = N i j) (hz : ∀ i ∈ s, z i = w i) :
    GQ s M z = GQ s N w := by
  unfold GQ; scg i hi; scg j hj; /-> i : ι;  hi : i ∈ s;  j : ι;  hj : j ∈ s  ⊢ M i j * (⟪z i, z j⟫_ℂ).re = N i j * (⟪w i, w j⟫_ℂ).re -/ rw [h i hi j hj, hz i hi, hz j hj]
lemma B_sum (B : U →ₗ⋆[ℂ] U →ₗ[ℂ] ℂ) {κ} (t : Finset κ) (a : ι → ℂ) (b : κ → ℂ) (f : ι → U) (g : κ → U) :
    B (∑ i ∈ s, a i • f i) (∑ j ∈ t, b j • g j) = ∑ i ∈ s, ∑ j ∈ t, conj (a i) * b j * B (f i) (g j) := by
  rw [map_sum B, LinearMap.sum_apply]; scg i _; rw [map_sum]; scg j _; simp; /-> i : ι;  x✝¹ : i ∈ s;  j : κ;  x✝ : j ∈ t  ⊢ b j * ((starRingEnd ℂ) (a i) * (B (f i)) (g j)) = (starRingEnd ℂ) (a i) * b j * (B (f i)) (g j) -/ ring
lemma GQ_form (B : U →ₗ⋆[ℂ] U →ₗ[ℂ] ℂ) {n} {M : ℕ → ℕ → ℝ} {f g : ℕ → U}
    (h : ∀ i < n, ∀ j < n, B (f i) (g j) = M i j) (z : ℕ → ℂ) :
    GQ (range n) M z = (B (∑ i ∈ range n, z i • f i) (∑ i ∈ range n, z i • g i)).re := by
  rw [B_sum, Complex.re_sum]; refine sum_rc fun i hi => ?_
  --> i : ℕ;  hi : i < n
  --> ⊢ ∑ j ∈ range n, M i j * (⟪z i, z j⟫_ℂ).re = (∑ j ∈ range n, (starRingEnd ℂ) (z i) * z j * (B (f i)) (g j)).re
  rw [Complex.re_sum]; refine sum_rc fun j hj => ?_
  --> j : ℕ;  hj : j < n  ⊢ M i j * (⟪z i, z j⟫_ℂ).re = ((starRingEnd ℂ) (z i) * z j * (B (f i)) (g j)).re
  rw [h i hi j hj, Complex.re_mul_ofReal, RCLike.inner_apply', mul_comm]
lemma GQ_r1 {n} {u : ℕ → ℝ} {f : ℕ → U} (L : U →ₗ[ℂ] ℂ) (h : ∀ i < n, L (f i) = u i) (z : ℕ → ℂ) :
    GQ (range n) (fun i j => u i * u j) z = ‖L (∑ i ∈ range n, z i • f i)‖ ^ 2 := by
  rw [GQ_form ((IP.comp L).compl₂ L) (f := f) (g := f) fun i hi j hj => by simp [h, hi, hj, mul_comm]]
  --> ⊢ ((((IP ∘ₛₗ L).compl₂ L) (∑ i ∈ range n, z i • f i)) (∑ i ∈ range n, z i • f i)).re = ‖L (∑ i ∈ range n, z i • f i)‖ ^ 2
  simp only [LinearMap.compl₂_apply, LinearMap.comp_apply, IP_apply, re_self]
lemma GQ_ip {n} {u : ℕ → ℝ} {f : ℕ → V} {g : V} (h : ∀ i < n, ⟪g, f i⟫_ℂ = u i) (z : ℕ → ℂ) :
    GQ (range n) (fun i j => u i * u j) z = ‖⟪g, ∑ i ∈ range n, z i • f i⟫_ℂ‖ ^ 2 := GQ_r1 (IP g) h z
lemma GQ_reim (z : ι → ℂ) : GQ s M z = ∑ i ∈ s, ∑ j ∈ s, (z i).re * M i j * (z j).re +
    ∑ i ∈ s, ∑ j ∈ s, (z i).im * M i j * (z j).im := by
  simp only [GQ, ← sum_add_distrib]; scg i _; scg j _; simp; /-> i : ι;  x✝¹ : i ∈ s;  j : ι;  x✝ : j ∈ s  ⊢ M i j * ((z j).re * (z i).re + (z j).im * (z i).im) = (z i).re * M i j * (z j).re + (z i).im * M i j * (z j).im -/ ring
lemma psd_GQ {n M} (h : Numerics.psd n M) (z : ℕ → ℂ) : 0 ≤ GQ (range n) M z := by
  rw [GQ_reim]; /-> ⊢ 0 ≤ ∑ i ∈ range n, ∑ j ∈ range n, (z i).re * M i j * (z j).re + ∑ i ∈ range n, ∑ j ∈ range n, (z i).im * M i j * (z j).im -/ exact add_nonneg (h _) (h _)
lemma GQ_err (B : U →ₗ⋆[ℂ] U →ₗ[ℂ] ℂ) {n} {M : ℕ → ℕ → ℝ} {f : ℕ → U} {e : ℕ → ℝ} {ε : ℝ} (hε : 0 ≤ ε)
    (h : ∀ i < n, ∀ j < n, ‖B (f i) (f j) - M i j‖ ≤ ε * (e i * e j)) (z : ℕ → ℂ) :
    (B (∑ i ∈ range n, z i • f i) (∑ i ∈ range n, z i • f i)).re ≤
      GQ (range n) M z + ∑ i ∈ range n, ε * n * e i ^ 2 * ‖z i‖ ^ 2 := by
  have h1 := mul_le_mul_of_nonneg_left (sq_sum_le_card_mul_sum_sq (s := range n) (f := fun i => e i * ‖z i‖)) hε
  --> h1 : ε * (∑ i ∈ range n, e i * ‖z i‖) ^ 2 ≤ ε * (↑(#(range n)) * ∑ i ∈ range n, (e i * ‖z i‖) ^ 2)
  rw [sq, sum_mul_sum] at h1
  --> h1 : ε * ∑ i ∈ range n, ∑ j ∈ range n, e i * ‖z i‖ * (e j * ‖z j‖) ≤ …
  simp only [card_range, mul_sum, mul_pow, ← mul_assoc] at h1
  --> h1 : ∑ x ∈ range n, ∑ x_1 ∈ range n, ε * e x * ‖z x‖ * e x_1 * ‖z x_1‖ ≤ ∑ x ∈ range n, ε * ↑n * e x ^ 2 * ‖z x‖ ^ 2
  refine le_trans ?_ (add_le_add le_rfl h1)
  --> ⊢ … ≤ GQ (range n) M z + ∑ x ∈ range n, ∑ x_1 ∈ range n, ε * e x * ‖z x‖ * e x_1 * ‖z x_1‖
  simp only [B_sum, Complex.re_sum, GQ, ← sum_add_distrib]
  --> ⊢ ∑ x ∈ range n, ∑ i ∈ range n, ((starRingEnd ℂ) (z x) * z i * (B (f x)) (f i)).re ≤ ∑ x ∈ range n, ∑ x_1 ∈ range n, (M x x_1 * (⟪z x, z x_1⟫_ℂ).re + ε * e x * ‖z x‖ * e x_1 * ‖z x_1‖)
  refine sum_le_sum fun i hi => sum_le_sum fun j hj => ?_
  --> i : ℕ;  hi : i ∈ range n;  j : ℕ;  hj : j ∈ range n
  --> ⊢ ((starRingEnd ℂ) (z i) * z j * (B (f i)) (f j)).re ≤ M i j * (⟪z i, z j⟫_ℂ).re + ε * e i * ‖z i‖ * e j * ‖z j‖
  have h2 := Complex.re_le_norm (conj (z i) * z j * (B (f i) (f j) - M i j))
  --> h2 : ((starRingEnd ℂ) (z i) * z j * ((B (f i)) (f j) - ↑(M i j))).re ≤ ‖(starRingEnd ℂ) (z i) * z j * ((B (f i)) (f j) - ↑(M i j))‖
  rw [norm_mul, norm_mul, Complex.norm_conj, mul_sub, Complex.sub_re, Complex.re_mul_ofReal] at h2
  --> h2 : ((starRingEnd ℂ) (z i) * z j * (B (f i)) (f j)).re - ((starRingEnd ℂ) (z i) * z j).re * M i j ≤ ‖z i‖ * ‖z j‖ * ‖(B (f i)) (f j) - ↑(M i j)‖
  have := mul_le_mul_of_nonneg_left (h i (mem_range.1 hi) j (mem_range.1 hj))
    (show 0 ≤ ‖z i‖ * ‖z j‖ by positivity)
  --> this : ‖z i‖ * ‖z j‖ * ‖(B (f i)) (f j) - ↑(M i j)‖ ≤ ‖z i‖ * ‖z j‖ * (ε * (e i * e j))
  rw [RCLike.inner_apply']; /-> ⊢ … ≤ M i j * ((starRingEnd ℂ) (z i) * z j).re + ε * e i * ‖z i‖ * e j * ‖z j‖ -/ linarith

/-- Orthonormality on a finite set, and the corresponding projection. -/
def ON [DecidableEq ι] (s : Finset ι) (g : ι → V) : Prop :=
  ∀ i ∈ s, ∀ j ∈ s, ⟪g i, g j⟫_ℂ = if i = j then 1 else 0
def prj (s : Finset ι) (g : ι → V) : V →ₗ[ℂ] V := ∑ i ∈ s, (IP (g i)).smulRight (g i)
lemma prj_apply (g : ι → V) (v) : prj s g v = ∑ i ∈ s, ⟪g i, v⟫_ℂ • g i := by simp [prj]
lemma ip_prj (g : ι → V) (v w) : ⟪v, prj s g w⟫_ℂ = ∑ i ∈ s, conj ⟪g i, v⟫_ℂ * ⟪g i, w⟫_ℂ := by
  simp [prj_apply, inner_sum, inner_smul_right, mul_comm]
lemma prj_symm (g : ι → V) (v w) : ⟪prj s g v, w⟫_ℂ = ⟪v, prj s g w⟫_ℂ := by
  rw [← inner_conj_symm, ip_prj, ip_prj]; /-> ⊢ (starRingEnd ℂ) (∑ i ∈ s, (starRingEnd ℂ) ⟪g i, w⟫_ℂ * ⟪g i, v⟫_ℂ) = ∑ i ∈ s, (starRingEnd ℂ) ⟪g i, v⟫_ℂ * ⟪g i, w⟫_ℂ -/ simp [mul_comm]
variable {s} [DecidableEq ι] {g : ι → V}
lemma ON.co (h : ON s g) (c : ι → ℂ) {i} (hi : i ∈ s) : ⟪g i, ∑ j ∈ s, c j • g j⟫_ℂ = c i := by
  rw [inner_sum, sum_congr rfl fun j hj => by rw [inner_smul_right, h i hi j hj]]; /-> ⊢ (∑ j ∈ s, c j * if i = j then 1 else 0) = c i -/ simp [hi]
lemma ON.fix (h : ON s g) (c : ι → ℂ) : prj s g (∑ j ∈ s, c j • g j) = ∑ j ∈ s, c j • g j := by
  rw [prj_apply]; scg i hi; /-> i : ι;  hi : i ∈ s  ⊢ ⟪g i, ∑ j ∈ s, c j • g j⟫_ℂ • g i = c i • g i -/ rw [h.co c hi]
lemma ON.idem (h : ON s g) (v) : prj s g (prj s g v) = prj s g v := by rw [prj_apply s g v, h.fix]
lemma ON.rem0 (h : ON s g) (v) {i} (hi : i ∈ s) : ⟪g i, v - prj s g v⟫_ℂ = 0 := by
  rw [inner_sub_right, prj_apply, h.co _ hi, sub_self]
lemma ON.rem (h : ON s g) (v w) : ⟪v - prj s g v, w - prj s g w⟫_ℂ =
    ⟪v, w⟫_ℂ - ∑ i ∈ s, conj ⟪g i, v⟫_ℂ * ⟪g i, w⟫_ℂ := by
  rw [inner_sub_left, prj_symm, map_sub, h.idem, sub_self, inner_zero_right, sub_zero, inner_sub_right, ip_prj]
lemma ON.nrem (h : ON s g) (v) : ‖v - prj s g v‖ ^ 2 = ‖v‖ ^ 2 - ∑ i ∈ s, ‖⟪g i, v⟫_ℂ‖ ^ 2 := by
  rw [← re_self, h.rem]; /-> ⊢ (⟪v, v⟫_ℂ - ∑ i ∈ s, (starRingEnd ℂ) ⟪g i, v⟫_ℂ * ⟪g i, v⟫_ℂ).re = ‖v‖ ^ 2 - ∑ i ∈ s, ‖⟪g i, v⟫_ℂ‖ ^ 2 -/ simp only [Complex.sub_re, re_self, Complex.re_sum, cre_self]
lemma ON.grem (h : ON s g) {κ : Type} (t : Finset κ) (M) (v : κ → V) :
    GQ t M (fun k => v k - prj s g (v k)) = GQ t M v - ∑ i ∈ s, GQ t M fun k => ⟪g i, v k⟫_ℂ := by
  simp only [GQ, h.rem, Complex.sub_re, Complex.re_sum, mul_sub, sum_sub_distrib, mul_sum,
    RCLike.inner_apply', sum_comm (t := s)]
lemma ON.gram (h : ON s g) (c d : ι → ℂ) :
    ⟪∑ j ∈ s, c j • g j, ∑ j ∈ s, d j • g j⟫_ℂ = ∑ j ∈ s, ⟪c j, d j⟫_ℂ := by
  rw [sum_inner]; scg i hi; /-> i : ι;  hi : i ∈ s  ⊢ ⟪c i • g i, ∑ j ∈ s, d j • g j⟫_ℂ = ⟪c i, d i⟫_ℂ -/ rw [inner_smul_left, h.co _ hi, RCLike.inner_apply']
lemma nsq_orth (v : ι → V) (h : ∀ i ∈ s, ∀ j ∈ s, j ≠ i → (⟪v i, v j⟫_ℂ).re = 0) :
    ‖∑ i ∈ s, v i‖ ^ 2 = ∑ i ∈ s, ‖v i‖ ^ 2 := by
  rw [← re_self, sum_inner, Complex.re_sum]; scg i hi
  --> i : ι;  hi : i ∈ s  ⊢ (⟪v i, ∑ i ∈ s, v i⟫_ℂ).re = ‖v i‖ ^ 2
  rw [inner_sum, Complex.re_sum, sum_eq_single_of_mem i hi (h i hi), re_self]
lemma two_re (v w : V) : 2 * (⟪v, w⟫_ℂ).re ≤ ‖v‖ ^ 2 + ‖w‖ ^ 2 := by
  have h : ‖v - w‖ ^ 2 = ‖v‖ ^ 2 - 2 * (⟪v, w⟫_ℂ).re + ‖w‖ ^ 2 := norm_sub_sq (𝕜 := ℂ) v w
  linarith [sq_nonneg ‖v - w‖]
end Quad

lemma GQ_int {E ι : Type} [NormedAddCommGroup E] [NormedSpace ℝ E] [MeasureSpace E] [Nice E]
    (s : Finset ι) (M) (f : ι → D E) :
    (Integrable fun x => GQ s M fun i => f i x) ∧ ∫ x, GQ s M (fun i => f i x) = GQ s M f := by
  have I (i j) : Integrable fun x => M i j * (conj (f i x) * f j x).re :=
    ((f i).rd.cj.mul (f j).rd).int.re.const_mul _
  simp only [GQ, RCLike.inner_apply']
  --> ⊢ Integrable (fun x => ∑ x_1 ∈ s, ∑ x_2 ∈ s, M x_1 x_2 * ((starRingEnd ℂ) ((f x_1) x) * (f x_2) x).re) volume ∧ ∫ (x : E), ∑ x_1 ∈ s, ∑ x_2 ∈ s, M x_1 x_2 * ((starRingEnd ℂ) ((f x_1) x) * (f x_2) x).re = ∑ i ∈ s, ∑ j ∈ s, M i j * (⟪f i, f j⟫_ℂ).re
  have J (i) := integrable_finset_sum s fun j _ => I i j
  --> J : ∀ (i : ι), Integrable (fun a => ∑ i_1 ∈ s, M i i_1 * ((starRingEnd ℂ) ((f i) a) * (f i_1) a).re) volume
  refine ⟨integrable_finset_sum _ fun i _ => J i, ?_⟩
  --> ⊢ ∫ (x : E), ∑ x_1 ∈ s, ∑ x_2 ∈ s, M x_1 x_2 * ((starRingEnd ℂ) ((f x_1) x) * (f x_2) x).re = ∑ i ∈ s, ∑ j ∈ s, M i j * (⟪f i, f j⟫_ℂ).re
  rw [integral_finset_sum _ fun i _ => J i]; scg i _
  --> i : ι;  x✝ : i ∈ s
  --> ⊢ ∫ (a : E), ∑ i_1 ∈ s, M i i_1 * ((starRingEnd ℂ) ((f i) a) * (f i_1) a).re = ∑ j ∈ s, M i j * (⟪f i, f j⟫_ℂ).re
  rw [integral_finset_sum _ fun j _ => I i j]; scg j _
  --> j : ι;  x✝ : j ∈ s
  --> ⊢ ∫ (a : E), M i j * ((starRingEnd ℂ) ((f i) a) * (f j) a).re = M i j * (⟪f i, f j⟫_ℂ).re
  rw [integral_const_mul, ip_def, int_re ((f i).rd.cj.mul (f j).rd).int]
lemma sum_flat {M} [AddCommMonoid M] (n) (f : ℕ → M) :
    ∑ a ∈ range (7 * n), f a = ∑ m ∈ range n, ∑ k ∈ range 7, f (7 * m + k) := by
  induction n with
  --> ⊢ ∑ a ∈ range (7 * 0), f a = ∑ m ∈ range 0, ∑ k ∈ range 7, f (7 * m + k)
  | zero => simp
  --> ih : ∑ a ∈ range (7 * n), f a = ∑ m ∈ range n, ∑ k ∈ range 7, f (7 * m + k)
  --> ⊢ ∑ a ∈ range (7 * (n + 1)), f a = ∑ m ∈ range (n + 1), ∑ k ∈ range 7, f (7 * m + k)
  | succ n ih => rw [mul_add, sum_range_add, ih, sum_range_succ _ n]
lemma sum_flat2 {M} [AddCommMonoid M] (n) (f : ℕ → ℕ → M) :
    ∑ a ∈ range (7 * n), f (a / 7) (a % 7) = ∑ m ∈ range n, ∑ k ∈ range 7, f m k := by
  rw [sum_flat]; scg m _; refine sum_rc fun k hk => ?_; /-> m : ℕ;  x✝ : m ∈ range n;  k : ℕ;  hk : k < 7  ⊢ f ((7 * m + k) / 7) ((7 * m + k) % 7) = f m k -/ congr 1 <;> omega
lemma grid_cover (g : ℕ → ℝ) (n) {r} (h : g 0 ≤ r) : g n ≤ r ∨ ∃ i < n, g i ≤ r ∧ r ≤ g (i + 1) := by
  induction n with
  | zero => exact .inl h
  | succ n ih =>
    rcases ih with h | ⟨i, hi, h⟩
    · exact (le_total _ _).imp id fun h' => ⟨n, by omega, h, h'⟩
    · exact .inr ⟨i, by omega, h⟩

/-- The nuclear attraction, and the one-electron Hamiltonian. -/
def Vn (x : Space) : ℝ := ∑ A ∈ range 7, 1 / ‖x - v3 (Numerics.nuc A)‖
lemma tame1 (a : Space) : Tame fun x => 1 / ‖x - a‖ := by simpa only [pow_one] using tame_one 1 (by norm_num) a
lemma tameV : Tame Vn := Tame.sum _ fun A _ => tame1 (v3 (Numerics.nuc A))
def HO : D1 →ₗ⋆[ℂ] D1 →ₗ[ℂ] ℂ := TT - wf tameV

/-! ## Symmetries -/
section Sym
open Real Numerics

def zt (m : ℕ) : ℂ := Complex.exp (2 * π * Complex.I / (28 : ℕ)) ^ m
lemma zprim : IsPrimitiveRoot (Complex.exp (2 * π * Complex.I / (28 : ℕ))) 28 :=
  Complex.isPrimitiveRoot_exp 28 (by norm_num)
lemma zt_add (m n) : zt m * zt n = zt (m + n) := (pow_add _ _ _).symm
@[simp] lemma zt_zero : zt 0 = 1 := pow_zero _
lemma zt_congr {m n} (h : m % 28 = n % 28) : zt m = zt n := by
  unfold zt; /-> ⊢ Complex.exp (2 * ↑π * Complex.I / ↑28) ^ m = Complex.exp (2 * ↑π * Complex.I / ↑28) ^ n -/ rw [pow_eq_pow_mod m zprim.1, h, ← pow_eq_pow_mod n zprim.1]
lemma zt_exp (m) : zt m = Complex.exp ((2 * π * m / 28 : ℝ) * Complex.I) := by
  rw [zt, ← Complex.exp_nat_mul]; congr 1; push_cast; /-> ⊢ ↑m * (2 * ↑π * Complex.I / 28) = 2 * ↑π * ↑m / 28 * Complex.I -/ ring
lemma zt_norm (m) : ‖zt m‖ = 1 := by rw [zt_exp, Complex.norm_exp_ofReal_mul_I]
lemma zt_unit (m) : conj (zt m) * zt m = 1 := by simp [Complex.conj_mul', zt_norm]
lemma zt_conj (m) : conj (zt m) = zt (27 * m) := by
  refine mul_right_cancel₀ (right_ne_zero_of_mul_eq_one (zt_unit m)) ?_
  --> ⊢ (starRingEnd ℂ) (zt m) * zt m = zt (27 * m) * zt m
  rw [zt_unit, zt_add, ← zt_zero]; /-> ⊢ zt 0 = zt (27 * m + m) -/ exact zt_congr (by omega)
lemma zt_re (m) : (zt m).re = ph m := by
  rw [zt_congr (Nat.mod_mod m 28).symm, zt_exp, Complex.exp_ofReal_mul_I_re]; /-> ⊢ cos (2 * π * ↑(m % 28) / 28) = ph m -/ rfl
lemma zt7 : zt 7 = Complex.I := by
  rw [zt_exp]; convert Complex.exp_pi_div_two_mul_I using 3; push_cast; /-> ⊢ 2 * ↑π * 7 / 28 = ↑π / 2 -/ ring
lemma zt14 : zt 14 = -1 := by rw [← zt_add 7 7, zt7]; /-> ⊢ Complex.I * Complex.I = -1 -/ simp
lemma zt_im (m) : (zt m).im = ph (m + 21) := by
  rw [← zt_re, ← zt_add, ← zt_add 14 7, zt14, zt7]; /-> ⊢ (zt m).im = (zt m * (-1 * Complex.I)).re -/ simp
lemma sgn_eq (m) : sgn m = (-1) ^ m := by
  rw [neg_one_pow_eq_pow_mod_two]; rcases Nat.mod_two_eq_zero_or_one m with h | h <;> simp [sgn, h]
lemma sgn_zt (m) : (sgn m : ℂ) = zt (14 * m) := by rw [zt, pow_mul, ← zt, zt14, sgn_eq]; /-> ⊢ ↑((-1) ^ m) = (-1) ^ m -/ simp
lemma sgn_add (m n) : sgn (m + n) = sgn m * sgn n := by simp only [sgn_eq, pow_add]
lemma sgn_sq (m) : sgn m * sgn m = 1 := by unfold sgn; split_ifs <;> simp
lemma sgn_sqC (m) : (sgn m : ℂ) * sgn m = 1 := by exact_mod_cast sgn_sq m

structure Sy where
  σ : Space ≃ₗᵢ[ℝ] Space
  c : Bool
def Sy.cj (s : Sy) : ℂ →+* ℂ := if s.c then starRingEnd ℂ else RingHom.id ℂ
@[simp] lemma cj_real (s : Sy) (x : ℝ) : s.cj x = x := by unfold Sy.cj; /-> ⊢ (if s.c = true then starRingEnd ℂ else RingHom.id ℂ) ↑x = ↑x -/ split_ifs <;> simp
@[simp] lemma cj_conj (s : Sy) (z) : s.cj (conj z) = conj (s.cj z) := by unfold Sy.cj; /-> ⊢ (if s.c = true then starRingEnd ℂ else RingHom.id ℂ) ((starRingEnd ℂ) z) = (starRingEnd ℂ) ((if s.c = true then starRingEnd ℂ else RingHom.id ℂ) z) -/ split_ifs <;> simp
lemma cj_int {X} [MeasureSpace X] (s : Sy) (f : X → ℂ) : s.cj (∫ x, f x) = ∫ x, s.cj (f x) := by
  unfold Sy.cj; /-> ⊢ (if s.c = true then starRingEnd ℂ else RingHom.id ℂ) (∫ (x : X), f x) = ∫ (x : X), (if s.c = true then starRingEnd ℂ else RingHom.id ℂ) (f x) -/ split_ifs <;> simp [integral_conj]
lemma cj_rd {E : Type} [NormedAddCommGroup E] (s : Sy) {f : E → ℂ} (h : RD f) : RD fun x => s.cj (f x) := by
  unfold Sy.cj; split_ifs; /-> h✝ : s.c = true  ⊢ RD fun x => (starRingEnd ℂ) (f x) -/ exacts [h.cj, h]
def iso (w : ℂ) (h : ‖w‖ = 1) (a b : ℕ) : Space ≃ₗᵢ[ℝ] Space :=
  LinearIsometry.toLinearIsometryEquiv
  { toFun := fun x => !₂[w.re * x 0 - w.im * x 1, sgn a * (w.im * x 0 + w.re * x 1), sgn b * x 2]
    map_add' := fun x y => by ext c; /-> c : Fin 3  ⊢ !₂[w.re * (x + y).ofLp 0 - w.im * (x + y).ofLp 1, sgn a * (w.im * (x + y).ofLp 0 + w.re * (x + y).ofLp 1), sgn b * (x + y).ofLp 2].ofLp c = (!₂[w.re * x.ofLp 0 - w.im * x.ofLp 1, sgn a * (w.im * x.ofLp 0 + w.re * x.ofLp 1), sgn b * x.ofLp 2] + !₂[w.re * y.ofLp 0 - w.im * y.ofLp 1, sgn a * (w.im * y.ofLp 0 + w.re * y.ofLp 1), sgn b * y.ofLp 2]).ofLp c -/ fin_cases c <;> simp <;> ring
    map_smul' := fun x y => by ext c; /-> c : Fin 3  ⊢ !₂[w.re * (x • y).ofLp 0 - w.im * (x • y).ofLp 1, sgn a * (w.im * (x • y).ofLp 0 + w.re * (x • y).ofLp 1), sgn b * (x • y).ofLp 2].ofLp c = ((RingHom.id ℝ) x • !₂[w.re * y.ofLp 0 - w.im * y.ofLp 1, sgn a * (w.im * y.ofLp 0 + w.re * y.ofLp 1), sgn b * y.ofLp 2]).ofLp c -/ fin_cases c <;> simp <;> ring
    norm_map' := fun x => by
      --> ⊢ ‖{ toFun := fun x => !₂[w.re * x.ofLp 0 - w.im * x.ofLp 1, sgn a * (w.im * x.ofLp 0 + w.re * x.ofLp 1), sgn b * x.ofLp 2], map_add' := ⋯, map_smul' := ⋯ } x‖ = ‖x‖
      have : ‖w‖ ^ 2 = 1 := by simp [h]
      rw [Complex.sq_norm, Complex.normSq_apply] at this
      --> this : w.re * w.re + w.im * w.im = 1
      rw [← sq_eq_sq₀ (norm_nonneg _) (norm_nonneg _), nsq3, nsq3]
      --> ⊢ (… x).ofLp 0 ^ 2 + ({ toFun := fun x => !₂[w.re * x.ofLp 0 - w.im * x.ofLp 1, sgn a * (w.im * x.ofLp 0 + w.re * x.ofLp 1), sgn b * x.ofLp 2], map_add' := ⋯, map_smul' := ⋯ } x).ofLp 1 ^ 2 + ({ toFun := fun x => !₂[w.re * x.ofLp 0 - w.im * x.ofLp 1, sgn a * (w.im * x.ofLp 0 + w.re * x.ofLp 1), sgn b * x.ofLp 2], map_add' := ⋯, map_smul' := ⋯ } x).ofLp 2 ^ 2 = x.ofLp 0 ^ 2 + x.ofLp 1 ^ 2 + x.ofLp 2 ^ 2
      simp [mul_pow, sq (sgn _), sgn_sq]; linear_combination (x 0 ^ 2 + x 1 ^ 2) * this } rfl
lemma iso_apply (w h a b x) :
  iso w h a b x = !₂[w.re * x 0 - w.im * x 1, sgn a * (w.im * x 0 + w.re * x 1), sgn b * x 2] := rfl
def sR : Sy := ⟨iso (zt 4) (zt_norm 4) 0 0, false⟩
def sF : Sy := ⟨iso 1 norm_one 0 1, false⟩
def sT : Sy := ⟨iso 1 norm_one 1 0, true⟩
def sS : Sy := ⟨.refl _ _, true⟩
@[simp] lemma sR_cj (z) : sR.cj z = z := rfl
@[simp] lemma sF_cj (z) : sF.cj z = z := rfl
@[simp] lemma sT_cj (z) : sT.cj z = conj z := rfl
@[simp] lemma sS_cj (z) : sS.cj z = conj z := rfl
inductive Good : Sy → Prop
  | R : Good sR
  | F : Good sF
  | T : Good sT
  | S : Good sS

class Act (V : Type) [AddCommGroup V] [Module ℂ V] where
  act : ∀ s : Sy, V →ₛₗ[s.cj] V
export Act (act)
instance : Act ℂ := ⟨fun s => ⟨⟨s.cj, map_add _⟩, map_mul _⟩⟩
instance : Act D1 := ⟨fun s =>
  { toFun := fun f => ⟨_, cj_rd s (f.rd.comp s.σ.symm.continuous (by simp))⟩
    map_add' := fun _ _ => D.ext fun _ => map_add s.cj _ _
    map_smul' := fun _ _ => D.ext fun _ => map_mul s.cj _ _ }⟩
instance : Act D2 := ⟨fun s =>
  { toFun := fun f => ⟨_, cj_rd s (f.rd.comp (m := fun p : Space × Space => (s.σ.symm p.1, s.σ.symm p.2))
      (by fun_prop) (by simp [Prod.norm_def]))⟩
    map_add' := fun _ _ => D.ext fun _ => map_add s.cj _ _
    map_smul' := fun _ _ => D.ext fun _ => map_mul s.cj _ _ }⟩
@[simp] lemma act0 (s) (z : ℂ) : act s z = s.cj z := rfl
@[simp] lemma act1 (s) (f : D1) (x) : act s f x = s.cj (f (s.σ.symm x)) := rfl
@[simp] lemma act2 (s) (f : D2) (p) : act s f p = s.cj (f (s.σ.symm p.1, s.σ.symm p.2)) := rfl
lemma act_S (f : D1) : act sS f = st f := rfl
lemma int_iso (σ : Space ≃ₗᵢ[ℝ] Space) (f : Space → ℂ) : ∫ x, f (σ x) = ∫ x, f x :=
  σ.measurePreserving.integral_comp σ.toHomeomorph.measurableEmbedding f
lemma int_iso2 (σ : Space ≃ₗᵢ[ℝ] Space) (f : Space × Space → ℂ) :
    ∫ x : Space × Space, f (σ x.1, σ x.2) = ∫ x, f x :=
  (σ.measurePreserving.prod σ.measurePreserving).integral_comp
    (σ.toHomeomorph.prodCongr σ.toHomeomorph).measurableEmbedding f
lemma iso_dist (σ : Space ≃ₗᵢ[ℝ] Space) (x A) : ‖σ.symm x - A‖ = ‖x - σ A‖ := by
  rw [← σ.norm_map]; /-> ⊢ ‖σ (σ.symm x - A)‖ = ‖x - σ A‖ -/ simp
lemma act_gs (s a A) : act s (gs a A) = gs a (s.σ A) := by
  by_cases h : 0 < a
  --> h : 0 < a
  · ext; /-> ⊢ ((act s) (gs a A)) x✝ = (gs a (s.σ A)) x✝ -/ simp only [act1, gs_apply h, cj_real, gr, iso_dist]
  --> h : ¬0 < a
  · simp [gs, h]
lemma act_ip (s) (f g : D1) : s.cj ⟪f, g⟫_ℂ = ⟪act s f, act s g⟫_ℂ := by
  rw [ip_def, cj_int, ← int_iso s.σ.symm, ip_def]; /-> ⊢ ∫ (x : Space), s.cj ((starRingEnd ℂ) (f (s.σ.symm x)) * g (s.σ.symm x)) = ∫ (x : Space), (starRingEnd ℂ) (((act s) f) x) * ((act s) g) x -/ simp
lemma act_ip2 (s) (f g : D2) : s.cj ⟪f, g⟫_ℂ = ⟪act s f, act s g⟫_ℂ := by
  rw [ip_def, cj_int, ← int_iso2 s.σ.symm, ip_def]; /-> ⊢ ∫ (x : Space × Space), s.cj ((starRingEnd ℂ) (f (s.σ.symm x.1, s.σ.symm x.2)) * g (s.σ.symm x.1, s.σ.symm x.2)) = ∫ (x : Space × Space), (starRingEnd ℂ) (((act s) f) x) * ((act s) g) x -/ simp
lemma act_Ck (s : Sy) (t u) : s.cj (Ck t u) = Ck t (act s u) := by
  rw [Ck_apply, cj_int, ← int_iso2 s.σ.symm, Ck_apply]; /-> ⊢ ∫ (x : Space × Space), s.cj (↑(kf t ‖(s.σ.symm x.1, s.σ.symm x.2).1 - (s.σ.symm x.1, s.σ.symm x.2).2‖) * u (s.σ.symm x.1, s.σ.symm x.2)) = ∫ (p : Space × Space), ↑(kf t ‖p.1 - p.2‖) * ((act s) u) p -/ simp [iso_dist]
lemma act_W (s : Sy) (t u v) : s.cj (W t u v) = W t (act s u) (act s v) := by
  rw [W_apply, cj_int, ← int_iso2 s.σ.symm, W_apply]; /-> ⊢ ∫ (x : Space × Space), s.cj (↑(kf t ‖(s.σ.symm x.1, s.σ.symm x.2).1 - (s.σ.symm x.1, s.σ.symm x.2).2‖) * ((starRingEnd ℂ) (u (s.σ.symm x.1, s.σ.symm x.2)) * v (s.σ.symm x.1, s.σ.symm x.2))) = ∫ (p : Space × Space), ↑(kf t ‖p.1 - p.2‖) * ((starRingEnd ℂ) (((act s) u) p) * ((act s) v) p) -/ simp [iso_dist]
lemma act_ten (s) (f g : D1) : act s (ten f g) = ten (act s f) (act s g) := by ext; /-> x✝ : Space × Space  ⊢ ((act s) ((ten f) g)) x✝ = ((ten ((act s) f)) ((act s) g)) x✝ -/ simp
lemma act_st (s) (f : D1) : act s (st f) = st (act s f) := by ext; /-> x✝ : Space  ⊢ ((act s) (st f)) x✝ = (st ((act s) f)) x✝ -/ simp
lemma act_sw (s) (f : D2) : act s (sw f) = sw (act s f) := rfl
lemma act_con (s) (f : D1) (u : D2) : act s (con f u) = con (act s f) (act s u) := by
  ext x; rw [act1, con_apply, cj_int, ← int_iso s.σ.symm, con_apply]; /-> x : Space  ⊢ ∫ (x_1 : Space), s.cj ((starRingEnd ℂ) (f (s.σ.symm x_1)) * u (s.σ.symm x, s.σ.symm x_1)) = ∫ (y : Space), (starRingEnd ℂ) (((act s) f) y) * ((act s) u) (x, y) -/ simp
lemma act_RR (s : Sy) (f g) : s.cj (RR f g) = RR (act s f) (act s g) := by
  simp only [RR_apply, map_mul, act_Ck, act_ten, act_st, map_inv₀, cj_real, map_ofNat]
lemma act_wf (s : Sy) {w : Space → ℝ} (h : Tame w) (hw : ∀ x, w (s.σ.symm x) = w x) (f g) :
    s.cj (wf h f g) = wf h (act s f) (act s g) := by
  rw [wf_apply, cj_int, ← int_iso s.σ.symm, wf_apply]; /-> ⊢ ∫ (x : Space), s.cj (↑(w (s.σ.symm x)) * ((starRingEnd ℂ) (f (s.σ.symm x)) * g (s.σ.symm x))) = ∫ (x : Space), ↑(w x) * ((starRingEnd ℂ) (((act s) f) x) * ((act s) g) x) -/ simp [hw]

section Ch
variable {V U X : Type} [AddCommGroup V] [Module ℂ V] [Act V] [AddCommGroup U] [Module ℂ U] [Act U]
  [AddCommGroup X] [Module ℂ X] [Act X]
/-- Angular momentum `k` and parity `p`. -/
def Ch (k p : ℕ) (f : V) : Prop := act sR f = zt (24 * k) • f ∧ act sF f = zt (14 * p) • f ∧ act sT f = f
variable {k p k' p' : ℕ} {f : V} {g : U}
lemma Ch.cast (h : Ch k p f) (e : k % 7 = k' % 7 ∧ p % 2 = p' % 2) : Ch k' p' f := by
  unfold Ch; rwa [zt_congr (m := 24 * k') (n := 24 * k) (by omega),
    zt_congr (m := 14 * p') (n := 14 * p) (by omega)]
lemma Ch.zero : Ch k p (0 : V) := by simp [Ch]
lemma Ch.add {g : V} (h : Ch k p f) (h' : Ch k p g) : Ch k p (f + g) := by
  simp [Ch, h.1, h.2.1, h.2.2, h'.1, h'.2.1, h'.2.2]
lemma Ch.smul (h : Ch k p f) (c : ℝ) : Ch k p ((c : ℂ) • f) := by
  simp only [Ch, map_smulₛₗ, cj_real, h.1, h.2.1, h.2.2, smul_comm (c : ℂ), and_self]
lemma Ch.sub {g : V} (h : Ch k p f) (h' : Ch k p g) : Ch k p (f - g) := by
  simp [Ch, h.1, h.2.1, h.2.2, h'.1, h'.2.1, h'.2.2, smul_sub]
lemma Ch.sum {n} {f : ℕ → V} (h : ∀ i < n, Ch k p (f i)) : Ch k p (∑ i ∈ range n, f i) :=
  sum_induction _ _ (fun _ _ => Ch.add) Ch.zero fun i hi => h i (mem_range.1 hi)
lemma Ch.bil (B : V →ₗ[ℂ] U →ₗ[ℂ] X) (c : ∀ s f g, act s (B f g) = B (act s f) (act s g))
    (h : Ch k p f) (h' : Ch k' p' g) : Ch (k + k') (p + p') (B f g) := by
  simp only [Ch, c, h.1, h.2.1, h.2.2, h'.1, h'.2.1, h'.2.2, map_smul, LinearMap.smul_apply, smul_smul,
    zt_add, and_true]
  --> ⊢ zt (24 * k' + 24 * k) • (B f) g = zt (24 * (k + k')) • (B f) g ∧ zt (14 * p' + 14 * p) • (B f) g = zt (14 * (p + p')) • (B f) g
  constructor <;> congr 1 <;> exact zt_congr (by omega)
lemma Ch.ses (B : V →ₗ⋆[ℂ] U →ₗ[ℂ] X) (c : ∀ s, Good s → ∀ f g, act s (B f g) = B (act s f) (act s g))
    (h : Ch k p f) (h' : Ch k' p' g) : Ch (6 * k + k') (p + p') (B f g) := by
  simp only [Ch, c _ .R, c _ .F, c _ .T, h.1, h.2.1, h.2.2, h'.1, h'.2.1, h'.2.2, map_smulₛₗ,
    LinearMap.smul_apply, smul_smul, zt_conj, zt_add, and_true, RingHom.id_apply]
  --> ⊢ zt (24 * k' + 27 * (24 * k)) • (B f) g = zt (24 * (6 * k + k')) • (B f) g ∧ zt (14 * p' + 27 * (14 * p)) • (B f) g = zt (14 * (p + p')) • (B f) g
  constructor <;> congr 1 <;> exact zt_congr (by omega)
lemma Ch.real {z : ℂ} (h : Ch k p z) {x : ℝ} (e : z.re = x) : z = x :=
  e ▸ (Complex.conj_eq_iff_re.1 h.2.2).symm
lemma Ch.eq0 {z : ℂ} (h : Ch k p z) (e : k % 7 ≠ 0 ∨ p % 2 ≠ 0) : z = 0 := by
  by_contra hz
  --> hz : ¬z = 0  ⊢ False
  have h1 := zprim.2 _ ((mul_eq_right₀ hz).1 h.1.symm)
  --> h1 : 28 ∣ 24 * k
  have h2 := zprim.2 _ ((mul_eq_right₀ hz).1 h.2.1.symm)
  --> h2 : 28 ∣ 14 * p
  omega
lemma Ch.ten {f g : D1} (h : Ch k p f) (h' : Ch k' p' g) : Ch (k + k') (p + p') (ten f g) :=
  Ch.bil _ act_ten h h'
lemma Ch.con {f : D1} {g : D2} (h : Ch k p f) (h' : Ch k' p' g) : Ch (6 * k + k') (p + p') (con f g) :=
  Ch.ses _ (fun s _ => act_con s) h h'
lemma Ch.ip {f g : D1} (h : Ch k p f) (h' : Ch k' p' g) : Ch (6 * k + k') (p + p') ⟪f, g⟫_ℂ :=
  Ch.ses IP (fun s _ => act_ip s) h h'
lemma Ch.rr {f g : D1} (h : Ch k p f) (h' : Ch k' p' g) : Ch (6 * k + k') (p + p') (RR f g) :=
  Ch.ses RR (fun s _ => act_RR s) h h'

def orbit (k : ℕ) (g : ℕ → V) : V := ∑ j ∈ range 7, zt (4 * (j * k)) • g j
lemma sum_inv {M} [AddCommMonoid M] {n} (b : ℕ → ℕ) (h : ∀ i < n, b i < n ∧ b (b i) = i) (f : ℕ → M) :
    ∑ i ∈ range n, f (b i) = ∑ i ∈ range n, f i := by
  refine sum_nbij' b b ?_ ?_ ?_ ?_ ?_ <;> simp +contextual [h]
lemma ng_inv : ∀ i < 7, ng i < 7 ∧ ng (ng i) = i := by unfold ng; /-> ⊢ ∀ i < 7, (7 - i) % 7 < 7 ∧ (7 - (7 - i) % 7) % 7 = i -/ omega
lemma zt_ng {j} (hj : j < 7) (k) : zt (4 * (ng j * k)) = conj (zt (4 * (j * k))) := by
  rw [zt_conj]; apply zt_congr; /-> ⊢ 4 * (ng j * k) % 28 = 27 * (4 * (j * k)) % 28 -/ interval_cases j <;> simp only [ng] <;> omega
lemma orbit_ch (k) {g : ℕ → V} (h7 : g 7 = g 0) (hR : ∀ j, act sR (g j) = g (j + 1))
    (hF : ∀ j, act sF (g j) = zt (14 * p) • g j) (hT : ∀ j < 7, act sT (g j) = g (ng j)) :
    Ch k p (orbit k g) := by
  simp only [Ch, orbit, map_sum, map_smulₛₗ, hR, hF, sR_cj, sF_cj, sT_cj, smul_sum]
  --> ⊢ ∑ x ∈ range 7, zt (4 * (x * k)) • g (x + 1) = ∑ x ∈ range 7, zt (24 * k) • zt (4 * (x * k)) • g x ∧ ∑ x ∈ range 7, zt (4 * (x * k)) • zt (14 * p) • g x = ∑ x ∈ range 7, zt (14 * p) • zt (4 * (x * k)) • g x ∧ ∑ x ∈ range 7, (starRingEnd ℂ) (zt (4 * (x * k))) • (act sT) (g x) = ∑ j ∈ range 7, zt (4 * (j * k)) • g j
  refine ⟨?_, by scg j _; exact smul_comm _ _ _, ?_⟩
  --> ⊢ ∑ x ∈ range 7, zt (4 * (x * k)) • g (x + 1) = ∑ x ∈ range 7, zt (24 * k) • zt (4 * (x * k)) • g x
  · rw [sum_range_succ, sum_range_succ' _ 6, h7]; simp only [smul_smul, zt_add]
    --> ⊢ ∑ x ∈ range 6, zt (4 * (x * k)) • g (x + 1) + zt (4 * (6 * k)) • g 0 = ∑ x ∈ range 6, zt (24 * k + 4 * ((x + 1) * k)) • g (x + 1) + zt (24 * k + 4 * (0 * k)) • g 0
    congr 1
    --> ⊢ ∑ x ∈ range 6, zt (4 * (x * k)) • g (x + 1) = ∑ x ∈ range 6, zt (24 * k + 4 * ((x + 1) * k)) • g (x + 1)
    · scg j _; congr 1; apply zt_congr; rw [add_mul]; /-> j : ℕ;  x✝ : j ∈ range 6  ⊢ 4 * (j * k) % 28 = (24 * k + 4 * (j * k + 1 * k)) % 28 -/ omega
    --> ⊢ zt (4 * (6 * k)) • g 0 = zt (24 * k + 4 * (0 * k)) • g 0
    · congr 1; /-> ⊢ zt (4 * (6 * k)) = zt (24 * k + 4 * (0 * k)) -/ exact zt_congr (by omega)
  --> ⊢ ∑ x ∈ range 7, (starRingEnd ℂ) (zt (4 * (x * k))) • (act sT) (g x) = ∑ j ∈ range 7, zt (4 * (j * k)) • g j
  · rw [← sum_inv ng ng_inv fun j => zt (4 * (j * k)) • g j]
    --> ⊢ … = ∑ i ∈ range 7, zt (4 * (ng i * k)) • g (ng i)
    exact sum_rc fun j hj => by rw [hT j hj, zt_ng hj]
end Ch
lemma circ {u : ℕ → ℂ} {k} (h : ∀ j, u j = zt (4 * k) * u (j + 1)) :
    ∑ j ∈ range 7, zt (4 * (j * k)) * u j = 7 * u 0 := by
  have e (j) : zt (4 * (j * k)) * u j = u 0 := by
    induction j with
    --> ⊢ zt (4 * (0 * k)) * u 0 = u 0
    | zero => simp
    --> ih : zt (4 * (j * k)) * u j = u 0  ⊢ zt (4 * ((j + 1) * k)) * u (j + 1) = u 0
    | succ j ih => rw [← ih, h j, ← mul_assoc (zt _), zt_add]; congr 2; /-> ⊢ 4 * ((j + 1) * k) = 4 * (j * k) + 4 * k -/ ring
  simp [e]
lemma fold7 {u : ℕ → ℂ} (k) (h : ∀ j < 7, u (ng j) = conj (u j)) :
    (∑ j ∈ range 7, zt (4 * (j * k)) * u j).re =
      (u 0).re + 2 * ∑ j ∈ range 3, (zt (4 * ((j + 1) * k)) * u (j + 1)).re := by
  have e (j) (hj : j < 7) : (zt (4 * (ng j * k)) * u (ng j)).re = (zt (4 * (j * k)) * u j).re := by
    rw [h j hj, zt_ng hj, ← map_mul, Complex.conj_re]
  have h1 := e 1 (by omega); have h2 := e 2 (by omega); have h3 := e 3 (by omega)
  --> h1 : (zt (4 * (ng 1 * k)) * u (ng 1)).re = (zt (4 * (1 * k)) * u 1).re
  --> h2 : (zt (4 * (ng 2 * k)) * u (ng 2)).re = (zt (4 * (2 * k)) * u 2).re
  --> h3 : (zt (4 * (ng 3 * k)) * u (ng 3)).re = (zt (4 * (3 * k)) * u 3).re
  simp only [ng, Nat.reduceSub, Nat.reduceMod] at h1 h2 h3
  --> h1 : (zt (4 * (6 * k)) * u 6).re = (zt (4 * (1 * k)) * u 1).re
  --> h2 : (zt (4 * (5 * k)) * u 5).re = (zt (4 * (2 * k)) * u 2).re
  --> h3 : (zt (4 * (4 * k)) * u 4).re = (zt (4 * (3 * k)) * u 3).re
  simp only [sum_range_succ, sum_range_zero, Complex.add_re, h1, h2, h3, zero_add, zero_mul, mul_zero,
    zt_zero, Nat.reduceAdd, one_mul]
  --> ⊢ (u 0).re + (zt (4 * k) * u 1).re + (zt (4 * (2 * k)) * u 2).re + (zt (4 * (3 * k)) * u 3).re + (zt (4 * (3 * k)) * u 3).re + (zt (4 * (2 * k)) * u 2).re + (zt (4 * k) * u 1).re = (u 0).re + 2 * ((zt (4 * k) * u 1).re + (zt (4 * (2 * k)) * u 2).re + (zt (4 * (3 * k)) * u 3).re)
  ring

/-! ## The basis -/
def prim (s j l : ℕ) : D1 := gs (sa s) (v3 (pc s j l))
def sf (s j : ℕ) : D1 := ∑ l ∈ range (nl s), (pw s l : ℂ) • prim s j l
def sfi (a : ℕ) : D1 := sf (a / 7) (a % 7)
def sc (s j : ℕ) : D1 := zt (7 * spy s) • sf s j
def chi (s k : ℕ) : D1 := orbit k (sc s)
def orb (t k n : ℕ) : D1 := ∑ s ∈ range nS, (cf t k n s : ℂ) • chi s k
def fo (t a : ℕ) : D1 := orb t (a % 7) (a / 7)
lemma chi_eq (s k) : chi s k = ∑ j ∈ range 7, zt (ex s j k) • sf s j := by
  unfold chi orbit; scg j _; /-> j : ℕ;  x✝ : j ∈ range 7  ⊢ zt (4 * (j * k)) • sc s j = zt (ex s j k) • sf s j -/ rw [sc, smul_smul, zt_add, add_comm, ex]

def pt (x y z : ℝ) (j : ℕ) : Space :=
  !₂[x * (zt (4 * j)).re - y * (zt (4 * j)).im, x * (zt (4 * j)).im + y * (zt (4 * j)).re, z]
lemma pt_R (x y z j) : sR.σ (pt x y z j) = pt x y z (j + 1) := by
  ext c; /-> c : Fin 3  ⊢ (sR.σ (pt x y z j)).ofLp c = (pt x y z (j + 1)).ofLp c -/ fin_cases c <;> simp [sR, iso_apply, pt, mul_add, ← zt_add, sgn] <;> ring
lemma pt_F (x y z j) : sF.σ (pt x y z j) = pt x y (-z) j := by
  ext c; /-> c : Fin 3  ⊢ (sF.σ (pt x y z j)).ofLp c = (pt x y (-z) j).ofLp c -/ fin_cases c <;> simp [sF, iso_apply, pt, sgn]
lemma pt_T (x y z) {j} (h : j < 7) : sT.σ (pt x y z j) = pt x (-y) z (ng j) := by
  have := zt_ng h 1; simp only [mul_one] at this
  --> this : zt (4 * ng j) = (starRingEnd ℂ) (zt (4 * j))
  ext c; fin_cases c <;> simp [sT, iso_apply, pt, sgn, this]; /-> ⊢ -(y * (zt (4 * j)).re) + -(x * (zt (4 * j)).im) = -(x * (zt (4 * j)).im) + -(y * (zt (4 * j)).re) -/ ring
lemma pt7 (x y z) : pt x y z 7 = pt x y z 0 := by rw [pt, zt_congr (m := 4 * 7) (n := 4 * 0) rfl]; /-> ⊢ !₂[x * (zt (4 * 0)).re - y * (zt (4 * 0)).im, x * (zt (4 * 0)).im + y * (zt (4 * 0)).re, z] = pt x y z 0 -/ rfl
lemma prim_eq (s j l) : prim s j l = gs (sa s) (pt (sx s) (ly s l) (slz s * sgn (l / nh s) * sz0 s) j) := by
  unfold prim; congr 1; ext c; /-> c : Fin 3  ⊢ (v3 (pc s j l)).ofLp c = (pt (sx s) (ly s l) (↑(slz s) * sgn (l / nh s) * sz0 s) j).ofLp c -/ fin_cases c <;> simp [pc, pt, zt_re, zt_im]
lemma sf_R (s j) : act sR (sf s j) = sf s (j + 1) := by
  simp only [sf, map_sum, map_smulₛₗ, cj_real, prim_eq, act_gs, pt_R]
lemma sf_S (s j) : act sS (sf s j) = sf s j := by
  simp only [sf, map_sum, map_smulₛₗ, cj_real, prim, act_gs]; /-> ⊢ ∑ x ∈ range (nl s), ↑(pw s x) • gs (sa s) (sS.σ (v3 (pc s j x))) = ∑ l ∈ range (nl s), ↑(pw s l) • gs (sa s) (v3 (pc s j l)) -/ rfl
variable [FF]
lemma sa_pos {s} (h : s < nS) : 0 < sa s := (F0 s h).1
lemma shell_cases {s} (h : s < nS) : (spy s = 0 ∨ spy s = 1) ∧
    (slz s = 0 ∧ spz s = 0 ∨ slz s = 1 ∧ spz s = 0 ∨ slz s = 1 ∧ spz s = 1) := by
  have := (F0 s h).2; /-> this : spy s < 2 ∧ slz s < 2 ∧ spz s ≤ slz s -/ omega
lemma sf_F {s} (h : s < nS) (j) : act sF (sf s j) = (sgn (spz s) : ℂ) • sf s j := by
  simp only [sf, map_sum, map_smulₛₗ, cj_real, prim_eq, act_gs, pt_F]
  --> ⊢ ∑ x ∈ range (nl s), ↑(pw s x) • gs (sa s) (pt (sx s) (ly s x) (-(↑(slz s) * sgn (x / nh s) * sz0 s)) j) = ↑(sgn (spz s)) • ∑ x ∈ range (nl s), ↑(pw s x) • gs (sa s) (pt (sx s) (ly s x) (↑(slz s) * sgn (x / nh s) * sz0 s) j)
  obtain ⟨a | a, ⟨b, c⟩ | ⟨b, c⟩ | ⟨b, c⟩⟩ := shell_cases h <;>
    simp [nl, nh, pw, ly, a, b, c, sum_range_succ, sgn] <;> module
lemma sf_T {s j} (h : s < nS) (hj : j < 7) : act sT (sf s j) = (sgn (spy s) : ℂ) • sf s (ng j) := by
  simp only [sf, map_sum, map_smulₛₗ, cj_real, prim_eq, act_gs, pt_T _ _ _ hj]
  --> ⊢ ∑ x ∈ range (nl s), ↑(pw s x) • gs (sa s) (pt (sx s) (-ly s x) (↑(slz s) * sgn (x / nh s) * sz0 s) (ng j)) = ↑(sgn (spy s)) • ∑ x ∈ range (nl s), ↑(pw s x) • gs (sa s) (pt (sx s) (ly s x) (↑(slz s) * sgn (x / nh s) * sz0 s) (ng j))
  obtain ⟨a | a, ⟨b, c⟩ | ⟨b, c⟩ | ⟨b, c⟩⟩ := shell_cases h <;>
    simp [nl, nh, pw, ly, a, b, c, sum_range_succ, sgn] <;> module
lemma half {s} (h : s < nS) (j) (Λ : D1 → ℂ) (e : ∀ f, Λ (act sF f) = sgn (spz s) * Λ f) :
    ∑ l ∈ range (nl s), pw s l * Λ (prim s j l) =
      (slz s + 1) * ∑ l ∈ range (nh s), pw s l * Λ (prim s j l) := by
  have e' (y) := e (gs (sa s) (pt (sx s) y (sz0 s) j))
  --> e' : ∀ (y : ℝ), Λ ((act sF) (gs (sa s) (pt (sx s) y (sz0 s) j))) = ↑(sgn (spz s)) * Λ (gs (sa s) (pt (sx s) y (sz0 s) j))
  simp only [act_gs, pt_F] at e'
  --> e' : ∀ (y : ℝ), Λ (gs (sa s) (pt (sx s) y (-sz0 s) j)) = ↑(sgn (spz s)) * Λ (gs (sa s) (pt (sx s) y (sz0 s) j))
  obtain ⟨a | a, ⟨b, c⟩ | ⟨b, c⟩ | ⟨b, c⟩⟩ := shell_cases h <;>
    simp [prim_eq, nl, nh, pw, ly, a, b, c, sum_range_succ, sgn, e'] <;> ring
lemma full2 (B : D1 →ₗ⋆[ℂ] D1 →ₗ[ℂ] ℂ) {s j s2 j2} {v : ℕ → ℕ → ℝ}
    (e : ∀ l l2, pw s l * pw s2 l2 * B (prim s j l) (prim s2 j2 l2) = v l l2) :
    B (sf s j) (sf s2 j2) = (∑ l ∈ range (nl s), ∑ l2 ∈ range (nl s2), v l l2 : ℝ) := by
  simp only [sf, B_sum, Complex.conj_ofReal, e, Complex.ofReal_sum]
lemma half2 (B : D1 →ₗ⋆[ℂ] D1 →ₗ[ℂ] ℂ) (c : ∀ f g, B f g = B (act sF f) (act sF g)) {s j s2 j2}
    (h : s < nS) (h2 : s2 < nS) (v : ℕ → ℕ → ℝ)
    (e : ∀ l l2, pw s l * pw s2 l2 * B (prim s j l) (prim s2 j2 l2) = v l l2) :
    B (sf s j) (sf s2 j2) = (if spz s ≠ spz s2 then 0 else
      (slz s + 1 : ℕ) * ∑ l ∈ range (nh s), ∑ l2 ∈ range (nl s2), v l l2 : ℝ) := by
  split_ifs with hz
  --> hz : spz s ≠ spz s2  ⊢ (B (sf s j)) (sf s2 j2) = ↑0
  · have := c (sf s j) (sf s2 j2)
    --> this : (B (sf s j)) (sf s2 j2) = (B ((act sF) (sf s j))) ((act sF) (sf s2 j2))
    have h3 : spz s = 0 ∧ spz s2 = 1 ∨ spz s = 1 ∧ spz s2 = 0 := by
      have := shell_cases h; have := shell_cases h2; /-> this✝ : (spy s = 0 ∨ spy s = 1) ∧ (slz s = 0 ∧ spz s = 0 ∨ slz s = 1 ∧ spz s = 0 ∨ slz s = 1 ∧ spz s = 1);  this : (spy s2 = 0 ∨ spy s2 = 1) ∧ (slz s2 = 0 ∧ spz s2 = 0 ∨ slz s2 = 1 ∧ spz s2 = 0 ∨ slz s2 = 1 ∧ spz s2 = 1) -/ omega
    rw [sf_F h, sf_F h2] at this
    --> this : (B (sf s j)) (sf s2 j2) = (B (↑(sgn (spz s)) • sf s j)) (↑(sgn (spz s2)) • sf s2 j2)
    rcases h3 with ⟨a, b⟩ | ⟨a, b⟩ <;> simpa [a, b, sgn, CharZero.eq_neg_self_iff] using this
  --> hz : ¬spz s ≠ spz s2
  --> ⊢ (B (sf s j)) (sf s2 j2) = ↑(↑(slz s + 1) * ∑ l ∈ range (nh s), ∑ l2 ∈ range (nl s2), v l l2)
  · have := half h j (fun f => B f (sf s2 j2)) fun f => by
      --> f : D1  ⊢ (B ((act sF) f)) (sf s2 j2) = ↑(sgn (spz s)) * (B f) (sf s2 j2)
      simp only [c f, sf_F h2, map_smul, not_not.1 hz, smul_eq_mul, ← mul_assoc, sgn_sqC, one_mul]
    --> this : ∑ l ∈ range (nl s), ↑(pw s l) * (B (prim s j l)) (sf s2 j2) = (↑(slz s) + 1) * ∑ l ∈ range (nh s), ↑(pw s l) * (B (prim s j l)) (sf s2 j2)
    rw [sf, map_sum, LinearMap.sum_apply]
    --> ⊢ ∑ d ∈ range (nl s), (B (↑(pw s d) • prim s j d)) (sf s2 j2) = …
    simp only [map_smulₛₗ, LinearMap.smul_apply, Complex.conj_ofReal, smul_eq_mul, this]
    --> ⊢ (↑(slz s) + 1) * ∑ l ∈ range (nh s), ↑(pw s l) * (B (prim s j l)) (sf s2 j2) = …
    push_cast; congr 1; scg l _
    --> l : ℕ;  x✝ : l ∈ range (nh s)
    --> ⊢ ↑(pw s l) * (B (prim s j l)) (sf s2 j2) = ∑ i ∈ range (nl s2), ↑(v l i)
    simp only [sf, map_sum, map_smul, smul_eq_mul, mul_sum, ← mul_assoc, e]

lemma sc_R (s j) : act sR (sc s j) = sc s (j + 1) := by simp [sc, sf_R]
lemma sc_F {s} (h : s < nS) (j) : act sF (sc s j) = zt (14 * spz s) • sc s j := by
  simp only [sc, map_smulₛₗ, sf_F h, sgn_zt]; /-> ⊢ sF.cj (zt (7 * spy s)) • zt (14 * spz s) • sf s j = zt (14 * spz s) • zt (7 * spy s) • sf s j -/ exact smul_comm _ _ _
lemma sc_T {s} (h : s < nS) (j) (hj : j < 7) : act sT (sc s j) = sc s (ng j) := by
  simp only [sc, map_smulₛₗ, sf_T h hj, sgn_zt, smul_smul, sT_cj, zt_conj, zt_add]
  --> ⊢ zt (27 * (7 * spy s) + 14 * spy s) • sf s (ng j) = zt (7 * spy s) • sf s (ng j)
  congr 1; /-> ⊢ zt (27 * (7 * spy s) + 14 * spy s) = zt (7 * spy s) -/ exact zt_congr (by omega)
lemma chi_ch {s} (h : s < nS) (k) : Ch k (spz s) (chi s k) :=
  orbit_ch k (by simp only [sc, sf, prim_eq, pt7]) (sc_R s) (sc_F h) (sc_T h)
lemma cf_zero {t k n s} (ht : t < 6) (hk : k < 7) (hn : n < nS) (hs : s < nS)
    (h : oz n ≠ spz s ∨ k = 0 ∧ oy n ≠ spy s) : cf t k n s = 0 := by
  unfold cf; split_ifs with h4
  --> h4 : k < 4  ⊢ c4 t k n s = 0
  · have := F3 t ht k h4 n hn s hs; /-> this : if oz n ≠ spz s ∨ k = 0 ∧ oy n ≠ spy s then c4 t k n s = 0 else 0 = 0 -/ rwa [if_pos h] at this
  --> h4 : ¬k < 4  ⊢ sgn (spy s) * c4 t (7 - k) n s = 0
  · have := F3 t ht (7 - k) (by omega) n hn s hs; rw [if_pos (by omega)] at this; /-> this : c4 t (7 - k) n s = 0 -/ simp [this]
lemma orb_ch {t k n} (ht : t < 6) (hk : k < 7) (hn : n < nS) : Ch k (oz n) (orb t k n) := by
  refine Ch.sum fun s hs => ?_
  --> s : ℕ;  hs : s < nS  ⊢ Ch k (oz n) (↑(cf t k n s) • chi s k)
  by_cases h : oz n = spz s
  --> h : oz n = spz s
  · exact (h ▸ chi_ch hs k).smul _
  --> h : ¬oz n = spz s
  · rw [cf_zero ht hk hn hs (.inl h)]; /-> ⊢ Ch k (oz n) (↑0 • chi s k) -/ simpa using Ch.zero
lemma div7 {a} (h : a < nX) : a / 7 < nS := by unfold nX at h; /-> h : a < 7 * nS -/ omega
lemma mod7 (a : ℕ) : a % 7 < 7 := by omega
lemma fo_ch {t a} (ht : t < 6) (h : a < nX) : Ch (a % 7) (oz (a / 7)) (fo t a) := orb_ch ht (mod7 a) (div7 h)
lemma fo_mk (t n) {k} (h : k < 7) : fo t (7 * n + k) = orb t k n := by unfold fo; /-> ⊢ orb t ((7 * n + k) % 7) ((7 * n + k) / 7) = orb t k n -/ congr 1 <;> omega
lemma cf_ng {t k n s} (ht : t < 6) (hk : k < 7) (hn : n < nS) (hs : s < nS) :
    cf t (ng k) n s = sgn (osg k n) * sgn (spy s) * cf t k n s := by
  have s0 : sgn 0 = 1 := by simp [sgn]
  by_cases h0 : k = 0
  --> h0 : k = 0
  · subst h0
    --> hk : 0 < 7  ⊢ cf t (ng 0) n s = sgn (osg 0 n) * sgn (spy s) * cf t 0 n s
    by_cases h : oy n = spy s
    --> h : oy n = spy s
    · simp [ng, osg, h, sgn_sq]
    --> h : ¬oy n = spy s
    · simp [ng, cf_zero ht hk hn hs (.inr ⟨rfl, h⟩)]
  --> h0 : ¬k = 0
  · have : 0 < k := by omega
    interval_cases k <;> simp [cf, ng, osg, s0, ← mul_assoc, sgn_sq]
def UU (t a i : ℕ) : ℂ := cf t (a % 7) (a / 7) (i / 7) * zt (ex (i / 7) (i % 7) (a % 7))
lemma fo_eq (t a) : fo t a = ∑ i ∈ range nX, UU t a i • sfi i := by
  simp only [UU, sfi]
  --> ⊢ fo t a = ∑ i ∈ range nX, (↑(cf t (a % 7) (a / 7) (i / 7)) * zt (ex (i / 7) (i % 7) (a % 7))) • sf (i / 7) (i % 7)
  rw [nX, sum_flat2 nS fun s j => (cf t (a % 7) (a / 7) s * zt (ex s j (a % 7))) • sf s j]
  --> ⊢ fo t a = ∑ m ∈ range nS, ∑ k ∈ range 7, (↑(cf t (a % 7) (a / 7) m) * zt (ex m k (a % 7))) • sf m k
  simp only [fo, orb, chi_eq, smul_sum, mul_smul]
lemma obar_mod (a) : obar a % 7 = ng (a % 7) := by unfold obar ng; /-> ⊢ (7 * (a / 7) + (7 - a % 7) % 7) % 7 = (7 - a % 7) % 7 -/ omega
lemma obar_div (a) : obar a / 7 = a / 7 := by unfold obar ng; /-> ⊢ (7 * (a / 7) + (7 - a % 7) % 7) / 7 = a / 7 -/ omega
lemma obar_inv (n) : ∀ a < 7 * n, obar a < 7 * n ∧ obar (obar a) = a := by unfold obar ng; /-> ⊢ ∀ a < 7 * n, 7 * (a / 7) + (7 - a % 7) % 7 < 7 * n ∧ 7 * ((7 * (a / 7) + (7 - a % 7) % 7) / 7) + (7 - (7 * (a / 7) + (7 - a % 7) % 7) % 7) % 7 = a -/ omega
lemma zt_ex (s j) {k} (h : k < 7) : zt (ex s j (ng k)) = sgn (spy s) * conj (zt (ex s j k)) := by
  simp only [ex, ← zt_add, mul_comm j, zt_ng h, map_mul, ← mul_assoc (_ : ℂ)]
  --> ⊢ zt (7 * spy s) * (starRingEnd ℂ) (zt (4 * (k * j))) = ↑(sgn (spy s)) * (starRingEnd ℂ) (zt (7 * spy s)) * (starRingEnd ℂ) (zt (4 * (k * j)))
  congr 1; rw [sgn_zt, zt_conj, zt_add]; /-> ⊢ zt (7 * spy s) = zt (14 * spy s + 27 * (7 * spy s)) -/ exact zt_congr (by omega)
lemma UU_bar {t a i} (ht : t < 6) (ha : a < nX) (hi : i < nX) :
    UU t (obar a) i = sgn (osf a) * conj (UU t a i) := by
  simp only [UU, obar_mod, obar_div, cf_ng ht (mod7 a) (div7 ha) (div7 hi), zt_ex _ _ (mod7 a), osf,
    map_mul, Complex.conj_ofReal]
  --> ⊢ ↑(sgn (osg (a % 7) (a / 7)) * sgn (spy (i / 7)) * cf t (a % 7) (a / 7) (i / 7)) * (↑(sgn (spy (i / 7))) * (starRingEnd ℂ) (zt (ex (i / 7) (i % 7) (a % 7)))) = ↑(sgn (osg (a % 7) (a / 7))) * (↑(cf t (a % 7) (a / 7) (i / 7)) * (starRingEnd ℂ) (zt (ex (i / 7) (i % 7) (a % 7))))
  push_cast; have := sgn_sqC (spy (i / 7)); /-> this : ↑(sgn (spy (i / 7))) * ↑(sgn (spy (i / 7))) = 1  ⊢ ↑(sgn (osg (a % 7) (a / 7))) * ↑(sgn (spy (i / 7))) * ↑(cf t (a % 7) (a / 7) (i / 7)) * … = … -/ grind
lemma fo_S {t a} (ht : t < 6) (ha : a < nX) : act sS (fo t a) = (sgn (osf a) : ℂ) • fo t (obar a) := by
  simp only [fo_eq, map_sum, smul_sum]; refine sum_rc fun i hi => ?_
  --> i : ℕ;  hi : i < nX  ⊢ (act sS) (UU t a i • sfi i) = ↑(sgn (osf a)) • UU t (obar a) i • sfi i
  rw [UU_bar ht ha hi, smul_smul, ← mul_assoc, sgn_sqC, one_mul, map_smulₛₗ, sfi, sf_S]; /-> ⊢ sS.cj (UU t a i) • sf (i / 7) (i % 7) = (starRingEnd ℂ) (UU t a i) • sf (i / 7) (i % 7) -/ rfl
lemma fam_inv {t s} (ht : t < 6) (hs : Good s) (G : ℕ → D1 → ℂ) (h : ∀ a m f, G a (zt m • f) = G a f)
    (hb : ∀ a < nX, G (obar a) = G a) :
    ∑ a ∈ range nX, G a (act s (fo t a)) = ∑ a ∈ range nX, G a (fo t a) := by
  cases hs
  --> ⊢ ∑ a ∈ range nX, G a ((act sR) (fo t a)) = ∑ a ∈ range nX, G a (fo t a)
  · exact sum_rc fun a ha => by rw [(fo_ch ht ha).1, h]
  --> ⊢ ∑ a ∈ range nX, G a ((act sF) (fo t a)) = ∑ a ∈ range nX, G a (fo t a)
  · exact sum_rc fun a ha => by rw [(fo_ch ht ha).2.1, h]
  --> ⊢ ∑ a ∈ range nX, G a ((act sT) (fo t a)) = ∑ a ∈ range nX, G a (fo t a)
  · exact sum_rc fun a ha => by rw [(fo_ch ht ha).2.2]
  --> ⊢ ∑ a ∈ range nX, G a ((act sS) (fo t a)) = ∑ a ∈ range nX, G a (fo t a)
  · rw [← sum_inv (n := nX) obar (obar_inv nS) fun a => G a (fo t a)]
    --> ⊢ ∑ a ∈ range nX, G a ((act sS) (fo t a)) = ∑ i ∈ range nX, G (obar i) (fo t (obar i))
    exact sum_rc fun a ha => by rw [fo_S ht ha, sgn_zt, h, hb a ha]
lemma om_sum {t} (ht : t < 6) (B : D1 →ₗ⋆[ℂ] D1 →ₗ[ℂ] ℂ) :
    ∑ a ∈ range nX, owt t a * B (fo t a) (fo t a) =
      ∑ i ∈ range nX, ∑ j ∈ range nX, om t (i / 7) (i % 7) (j / 7) (j % 7) * B (sfi i) (sfi j) := by
  simp only [fo_eq, B_sum, mul_sum]
  --> ⊢ ∑ x ∈ range nX, ∑ x_1 ∈ range nX, ∑ i ∈ range nX, ↑(owt t x) * ((starRingEnd ℂ) (UU t x x_1) * UU t x i * (B (sfi x_1)) (sfi i)) = …
  rw [sum_comm]; refine sum_rc fun i hi => ?_
  --> i : ℕ;  hi : i < nX
  --> ⊢ ∑ x ∈ range nX, ∑ i_1 ∈ range nX, ↑(owt t x) * ((starRingEnd ℂ) (UU t x i) * UU t x i_1 * (B (sfi i)) (sfi i_1)) = …
  rw [sum_comm]; refine sum_rc fun j hj => ?_
  --> j : ℕ;  hj : j < nX
  --> ⊢ ∑ x ∈ range nX, ↑(owt t x) * ((starRingEnd ℂ) (UU t x i) * UU t x j * (B (sfi i)) (sfi j)) = …
  simp only [← mul_assoc, ← sum_mul]; congr 1
  --> ⊢ ∑ i_1 ∈ range nX, ↑(owt t i_1) * (starRingEnd ℂ) (UU t i_1 i) * UU t i_1 j = …
  refine (Complex.conj_eq_iff_re.1 ?_).symm.trans (congrArg _ ?_)
  --> ⊢ (starRingEnd ℂ) (∑ i_1 ∈ range nX, …) = ∑ i_1 ∈ range nX, ↑(owt t i_1) * (starRingEnd ℂ) (UU t i_1 i) * UU t i_1 j
  · rw [map_sum]; refine Eq.trans ?_ (sum_inv (n := nX) obar (obar_inv nS) _)
    --> ⊢ ∑ x ∈ range nX, (starRingEnd ℂ) (↑(owt t x) * (starRingEnd ℂ) (UU t x i) * UU t x j) = ∑ i_1 ∈ range nX, ↑(owt t (obar i_1)) * (starRingEnd ℂ) (UU t (obar i_1) i) * UU t (obar i_1) j
    refine sum_rc fun a ha => ?_
    --> a : ℕ;  ha : a < nX
    --> ⊢ (starRingEnd ℂ) (↑(owt t a) * (starRingEnd ℂ) (UU t a i) * UU t a j) = ↑(owt t (obar a)) * (starRingEnd ℂ) (UU t (obar a) i) * UU t (obar a) j
    simp only [UU_bar ht ha hi, UU_bar ht ha hj, owt, F8 a ha, map_mul, Complex.conj_ofReal, Complex.conj_conj]
    --> ⊢ ↑(if t = 4 then lam a else 1) * UU t a i * (starRingEnd ℂ) (UU t a j) = ↑(if t = 4 then lam a else 1) * (↑(sgn (osf a)) * UU t a i) * (↑(sgn (osf a)) * (starRingEnd ℂ) (UU t a j))
    have := sgn_sqC (osf a); /-> this : ↑(sgn (osf a)) * ↑(sgn (osf a)) = 1 -/ grind
  --> ⊢ (∑ i_1 ∈ range nX, …).re = om t (i / 7) (i % 7) (j / 7) (j % 7)
  · rw [Complex.re_sum, nX, sum_flat, sum_comm, om]; refine sum_rc fun k hk => ?_
    --> k : ℕ;  hk : k < 7
    --> ⊢ ∑ x ∈ range nS, (↑(owt t (7 * x + k)) * (starRingEnd ℂ) (UU t (7 * x + k) i) * UU t (7 * x + k) j).re = ph (27 * ex (i / 7) (i % 7) k + ex (j / 7) (j % 7) k) * om0 t k (i / 7) (j / 7)
    rw [om0, mul_sum]; scg n _
    --> n : ℕ;  x✝ : n ∈ range nS
    --> ⊢ (↑(owt t (7 * n + k)) * (starRingEnd ℂ) (UU t (7 * n + k) i) * UU t (7 * n + k) j).re = … * (owt t (7 * n + k) * (cf t k n (i / 7) * cf t k n (j / 7)))
    simp only [UU, show (7 * n + k) % 7 = k by omega, show (7 * n + k) / 7 = n by omega, ← zt_re, ← zt_add,
      ← zt_conj]
    --> ⊢ (↑(owt t (7 * n + k)) * (starRingEnd ℂ) (↑(cf t k n (i / 7)) * zt (ex (i / 7) (i % 7) k)) * (↑(cf t k n (j / 7)) * zt (ex (j / 7) (j % 7) k))).re = ((starRingEnd ℂ) (zt (ex (i / 7) (i % 7) k)) * zt (ex (j / 7) (j % 7) k)).re * …
    simp; /-> ⊢ owt t (7 * n + k) * (cf t k n (i / 7) * (zt (ex (i / 7) (i % 7) k)).re) * (cf t k n (j / 7) * (zt (ex (j / 7) (j % 7) k)).re) + owt t (7 * n + k) * (cf t k n (i / 7) * (zt (ex (i / 7) (i % 7) k)).im) * (cf t k n (j / 7) * (zt (ex (j / 7) (j % 7) k)).im) = ((zt (ex (i / 7) (i % 7) k)).re * (zt (ex (j / 7) (j % 7) k)).re + (zt (ex (i / 7) (i % 7) k)).im * (zt (ex (j / 7) (j % 7) k)).im) * … -/ ring

lemma pd_eq (s j l s2 j2 l2) : ‖v3 (pc s j l) - v3 (pc s2 j2 l2)‖ ^ 2 = pd s j l s2 j2 l2 := v3_dd _ _
lemma qc_eq (s j l s2 j2 l2) : mid (sa s) (v3 (pc s j l)) (sa s2) (v3 (pc s2 j2 l2)) = v3 (qc s s2 j j2 l l2) :=
  v3_mid _ _ _ _
section
variable {s s2 : ℕ} (h : s < nS) (h2 : s2 < nS) (j j2 : ℕ)
include h h2
lemma ip_sf : ⟪sf s j, sf s2 j2⟫_ℂ = mS s j s2 j2 := full2 IP fun l l2 => by
  --> ⊢ ↑(pw s l) * ↑(pw s2 l2) * (IP (prim s j l)) (prim s2 j2 l2) = ↑(qw s s2 j j2 l l2)
  simp only [IP_apply, prim, ip_gs (sa_pos h) (sa_pos h2), pd_eq, qw]; /-> ⊢ ↑(pw s l) * ↑(pw s2 l2) * ↑(rexp (-(red (sa s) (sa s2) * pd s j l s2 j2 l2)) * nrm (sa s + sa s2)) = ↑(pw s l * pw s2 l2 * (rexp (-(red (sa s) (sa s2) * pd s j l s2 j2 l2)) * nrm (sa s + sa s2))) -/ norm_cast
lemma TT_sf : TT (sf s j) (sf s2 j2) = mT s j s2 j2 := full2 TT fun l l2 => by
  --> ⊢ ↑(pw s l) * ↑(pw s2 l2) * (TT (prim s j l)) (prim s2 j2 l2) = ↑(qw s s2 j j2 l l2 * (red (sa s) (sa s2) * (3 - 2 * red (sa s) (sa s2) * pd s j l s2 j2 l2)))
  simp only [prim, TT_gs (sa_pos h) (sa_pos h2), pd_eq, qw]; push_cast; /-> ⊢ ↑(pw s l) * ↑(pw s2 l2) * (Complex.exp (-(↑(red (sa s) (sa s2)) * ↑(pd s j l s2 j2 l2))) * ↑(nrm (sa s + sa s2)) * (↑(red (sa s) (sa s2)) * (3 - 2 * ↑(red (sa s) (sa s2)) * ↑(pd s j l s2 j2 l2)))) = ↑(pw s l) * ↑(pw s2 l2) * (Complex.exp (-(↑(red (sa s) (sa s2)) * ↑(pd s j l s2 j2 l2))) * ↑(nrm (sa s + sa s2))) * (↑(red (sa s) (sa s2)) * (3 - 2 * ↑(red (sa s) (sa s2)) * ↑(pd s j l s2 j2 l2))) -/ ring
lemma RR_sf : RR (sf s j) (sf s2 j2) = mR s j s2 j2 := full2 RR fun l l2 => by
  --> ⊢ ↑(pw s l) * ↑(pw s2 l2) * (RR (prim s j l)) (prim s2 j2 l2) = ↑(pw s l * pw s2 l2 * (nrm (sa s) * nrm (sa s2) * cou (1 / sa s + 1 / sa s2) (pd s j l s2 j2 l2) / (2 * PI)))
  simp only [prim, RR_gs (sa_pos h) (sa_pos h2), pd_eq]; push_cast; /-> ⊢ ↑(pw s l) * ↑(pw s2 l2) * (↑(nrm (sa s)) * ↑(nrm (sa s2)) * ↑(cou (1 / sa s + 1 / sa s2) (pd s j l s2 j2 l2)) / (2 * ↑PI)) = ↑(pw s l) * ↑(pw s2 l2) * (↑(nrm (sa s)) * ↑(nrm (sa s2)) * ↑(cou (1 / sa s + 1 / sa s2) (pd s j l s2 j2 l2)) / (2 * ↑PI)) -/ ring
lemma V_sf : wf tameV (sf s j) (sf s2 j2) = mV s j s2 j2 := by
  simp only [mV, sum_comm (s := range 7)]
  --> ⊢ ((wf tameV) (sf s j)) (sf s2 j2) = ↑(∑ x ∈ range (nl s), ∑ y ∈ range (nl s2), ∑ x_1 ∈ range 7, qw s s2 j j2 x y * cou (qi s s2) (∑ c ∈ range 3, (qc s s2 j j2 x y c - nuc x_1 c) ^ 2))
  refine full2 _ fun l l2 => ?_
  --> l l2 : ℕ
  --> ⊢ ↑(pw s l) * ↑(pw s2 l2) * ((wf tameV) (prim s j l)) (prim s2 j2 l2) = ↑(∑ x ∈ range 7, qw s s2 j j2 l l2 * cou (qi s s2) (∑ c ∈ range 3, (qc s s2 j j2 l l2 c - nuc x c) ^ 2))
  have hp := add_pos (sa_pos h) (sa_pos h2)
  --> hp : 0 < sa s + sa s2
  have := int_kf 0 hp; simp only [kf, Numerics.ker, if_true] at this
  --> this : ∀ (P C : Space), ∫ (x : Space), 1 / ‖x - C‖ * gr (sa s + sa s2) P x = nrm (sa s + sa s2) * cou (1 / (sa s + sa s2)) (‖P - C‖ ^ 2)
  simp only [prim, wf_gs _ (sa_pos h) (sa_pos h2), pd_eq, qc_eq, Vn, sum_mul]
  --> ⊢ ↑(pw s l) * ↑(pw s2 l2) * ↑(rexp (-(red (sa s) (sa s2) * pd s j l s2 j2 l2)) * ∫ (x : Space), ∑ i ∈ range 7, 1 / ‖x - v3 (nuc i)‖ * gr (sa s + sa s2) (v3 (qc s s2 j j2 l l2)) x) = …
  rw [integral_finset_sum _ fun A _ => by simpa using (tame1 (v3 (nuc A)) _ (gr_rd hp _)).re]
  --> ⊢ ↑(pw s l) * ↑(pw s2 l2) * ↑(… * ∑ i ∈ range 7, ∫ (a : Space), 1 / ‖a - v3 (nuc i)‖ * gr (sa s + sa s2) (v3 (qc s s2 j j2 l l2)) a) = …
  simp only [this, v3_dd, ← mul_sum, qw, qi]; push_cast; ring
end
def BF (f : ℕ) : D1 →ₗ⋆[ℂ] D1 →ₗ[ℂ] ℂ := if f = 0 then IP else if f = 1 then RR else HO
lemma BF_chi {s s2} (h : s < nS) (h2 : s2 < nS) (f k) : (BF f (chi s k) (chi s2 k)).re = mK f k s s2 := by
  simp only [chi_eq, B_sum, Complex.re_sum, mK, zt_conj, zt_add]; scg j _; scg j2 _
  --> j : ℕ;  x✝¹ : j ∈ range 7;  j2 : ℕ;  x✝ : j2 ∈ range 7
  --> ⊢ (zt (27 * ex s j k + ex s2 j2 k) * ((BF f) (sf s j)) (sf s2 j2)).re = ph (27 * ex s j k + ex s2 j2 k) * if f = 0 then mS s j s2 j2 else if f = 1 then mR s j s2 j2 else mT s j s2 j2 - mV s j s2 j2
  unfold BF; /-> ⊢ (zt (27 * ex s j k + ex s2 j2 k) * ((if f = 0 then IP else if f = 1 then RR else HO) (sf s j)) (sf s2 j2)).re = … -/ split_ifs <;> simp [HO, ip_sf h h2, RR_sf h h2, TT_sf h h2, V_sf h h2, zt_re]
lemma BF_orb (f t t2 k n n2) : (BF f (orb t k n) (orb t2 k n2)).re = ov f t t2 k n n2 := by
  simp only [orb, B_sum, Complex.re_sum, ov, ov1, mul_sum]
  --> ⊢ ∑ x ∈ range nS, ∑ i ∈ range nS, ((starRingEnd ℂ) ↑(cf t k n x) * ↑(cf t2 k n2 i) * ((BF f) (chi x k)) (chi i k)).re = ∑ s ∈ range nS, ∑ i ∈ range nS, cf t k n s * (cf t2 k n2 i * mK f k s i)
  refine sum_rc fun s h => sum_rc fun s2 h2 => ?_
  --> s : ℕ;  h : s < nS;  s2 : ℕ;  h2 : s2 < nS
  --> ⊢ ((starRingEnd ℂ) ↑(cf t k n s) * ↑(cf t2 k n2 s2) * ((BF f) (chi s k)) (chi s2 k)).re = cf t k n s * (cf t2 k n2 s2 * mK f k s s2)
  simp [BF_chi h h2, mul_assoc]
lemma BF_fo {f t t2 a b} (hf : f < 2 ∧ t < 6 ∧ t2 < 6) (ha : a < nX) (hb : b < nX) :
    BF f (fo t a) (fo t2 b) = ovf f t t2 a b := by
  have := Ch.ses (BF f) (fun s _ => by obtain ⟨hf, -⟩ := hf; interval_cases f; /-> s : Sy;  x✝ : Good s;  hf : 0 < 2  ⊢ ∀ (f g : D1), (act s) (((BF 0) f) g) = ((BF 0) ((act s) f)) ((act s) g) -/ exacts [act_ip s, act_RR s])
    (fo_ch hf.2.1 ha) (fo_ch hf.2.2 hb)
  --> this : Ch (6 * (a % 7) + b % 7) (oz (a / 7) + oz (b / 7)) (((BF f) (fo t a)) (fo t2 b))
  unfold ovf; split_ifs with h
  --> h : a % 7 = b % 7  ⊢ ((BF f) (fo t a)) (fo t2 b) = ↑(ov f t t2 (a % 7) (a / 7) (b / 7))
  · exact this.real (by rw [fo, fo, h, BF_orb])
  --> h : ¬a % 7 = b % 7  ⊢ ((BF f) (fo t a)) (fo t2 b) = ↑0
  · exact this.eq0 (by omega)
lemma ip_fo {a b} (t t2) (ha : a < nX) (hb : b < nX) (h : t < 6 ∧ t2 < 6 := by omega) :
    ⟪fo t a, fo t2 b⟫_ℂ = ovf 0 t t2 a b := BF_fo (f := 0) ⟨by omega, h⟩ ha hb

lemma ip_chi {s s2} (h : s < nS) (h2 : s2 < nS) (k) : ⟪chi s k, chi s2 k⟫_ℂ =
    (if spz s ≠ spz s2 ∨ k = 0 ∧ spy s ≠ spy s2 then 0 else mK 0 k s s2 : ℝ) := by
  have c := (chi_ch h k).ip (chi_ch h2 k)
  --> c : Ch (6 * k + k) (spz s + spz s2) ⟪chi s k, chi s2 k⟫_ℂ
  have r := c.real (BF_chi h h2 0 k)
  --> r : ⟪chi s k, chi s2 k⟫_ℂ = ↑(mK 0 k s s2)
  have := shell_cases h; have := shell_cases h2
  --> this✝ : (spy s = 0 ∨ spy s = 1) ∧ (slz s = 0 ∧ spz s = 0 ∨ slz s = 1 ∧ spz s = 0 ∨ slz s = 1 ∧ spz s = 1)
  --> this : (spy s2 = 0 ∨ spy s2 = 1) ∧ (slz s2 = 0 ∧ spz s2 = 0 ∨ slz s2 = 1 ∧ spz s2 = 0 ∨ slz s2 = 1 ∧ spz s2 = 1)
  split_ifs with e
  swap; /-> e : ¬(spz s ≠ spz s2 ∨ k = 0 ∧ spy s ≠ spy s2)  ⊢ ⟪chi s k, chi s2 k⟫_ℂ = ↑(mK 0 k s s2) -/ · exact r
  --> e : spz s ≠ spz s2 ∨ k = 0 ∧ spy s ≠ spy s2  ⊢ ⟪chi s k, chi s2 k⟫_ℂ = ↑0
  rcases e with e | ⟨rfl, e⟩
  --> e : spz s ≠ spz s2
  · exact c.eq0 (by omega)
  --> e : spy s ≠ spy s2;  c : Ch (6 * 0 + 0) (spz s + spz s2) ⟪chi s 0, chi s2 0⟫_ℂ
  --> r : ⟪chi s 0, chi s2 0⟫_ℂ = ↑(mK 0 0 s s2)  ⊢ ⟪chi s 0, chi s2 0⟫_ℂ = ↑0
  have e1 (s) : act sS (chi s 0) = (sgn (spy s) : ℂ) • chi s 0 := by
    simp only [chi_eq, map_sum, smul_sum, map_smulₛₗ, sf_S, smul_smul, sgn_zt, sS_cj, zt_conj, zt_add, ex]
    --> ⊢ ∑ x ∈ range 7, zt (27 * (7 * spy s + 4 * (x * 0))) • sf s x = ∑ x ∈ range 7, zt (14 * spy s + (7 * spy s + 4 * (x * 0))) • sf s x
    scg j _; congr 1; /-> j : ℕ;  x✝ : j ∈ range 7  ⊢ zt (27 * (7 * spy s + 4 * (j * 0))) = zt (14 * spy s + (7 * spy s + 4 * (j * 0))) -/ exact zt_congr (by omega)
  have e2 := act_ip sS (chi s 0) (chi s2 0)
  --> e2 : sS.cj ⟪chi s 0, chi s2 0⟫_ℂ = ⟪(act sS) (chi s 0), (act sS) (chi s2 0)⟫_ℂ
  rw [e1, e1, inner_smul_left, inner_smul_right, r] at e2
  --> e2 : sS.cj ↑(mK 0 0 s s2) = (starRingEnd ℂ) ↑(sgn (spy s)) * (↑(sgn (spy s2)) * ↑(mK 0 0 s s2))
  rw [r]
  --> ⊢ ↑(mK 0 0 s s2) = ↑0
  obtain ⟨a, b⟩ | ⟨a, b⟩ : spy s = 0 ∧ spy s2 = 1 ∨ spy s = 1 ∧ spy s2 = 0 := by omega
  all_goals simpa [a, b, sgn, CharZero.eq_neg_self_iff] using e2
lemma orb_on4 {k} (hk : k < 4) : ON (range nS) (orb 0 k) := by
  let w (n) : D1 := ∑ s ∈ range nS, (c0 0 k n s : ℂ) • chi s k
  have hw (m n) : ⟪w m, w n⟫_ℂ = gr2 k m n := by
    simp only [← IP_apply, w, B_sum, gr2, gr1, mul_sum, Complex.ofReal_sum]
    --> ⊢ ∑ i ∈ range nS, ∑ j ∈ range nS, (starRingEnd ℂ) ↑(c0 0 k m i) * ↑(c0 0 k n j) * (IP (chi i k)) (chi j k) = ∑ x ∈ range nS, ∑ i ∈ range nS, ↑(c0 0 k m x * (c0 0 k n i * if spz x ≠ spz i ∨ k = 0 ∧ spy x ≠ spy i then 0 else mK 0 k x i))
    refine sum_rc fun s h => sum_rc fun s2 h2 => ?_
    --> s : ℕ;  h : s < nS;  s2 : ℕ;  h2 : s2 < nS
    --> ⊢ (starRingEnd ℂ) ↑(c0 0 k m s) * ↑(c0 0 k n s2) * (IP (chi s k)) (chi s2 k) = ↑(c0 0 k m s * (c0 0 k n s2 * if spz s ≠ spz s2 ∨ k = 0 ∧ spy s ≠ spy s2 then 0 else mK 0 k s s2))
    rw [IP_apply, ip_chi h h2, Complex.conj_ofReal, mul_assoc]; /-> ⊢ ↑(c0 0 k m s) * (↑(c0 0 k n s2) * ↑(if … then 0 else mK 0 k s s2)) = ↑(c0 0 k m s * (c0 0 k n s2 * if spz s ≠ spz s2 ∨ k = 0 ∧ spy s ≠ spy s2 then 0 else mK 0 k s s2)) -/ norm_cast
  have hu (n) : orb 0 k n = ∑ i ∈ range nS, (gsm k n i : ℂ) • w i := by
    simp only [orb, cf, hk, if_true, c4, w, smul_sum, Complex.ofReal_sum, sum_smul, smul_smul,
      Complex.ofReal_mul]
    --> ⊢ ∑ x ∈ range nS, ∑ i ∈ range nS, (↑(gsm k n i) * ↑(c0 0 k i x)) • chi x k = ∑ x ∈ range nS, ∑ x_1 ∈ range nS, (↑(gsm k n x) * ↑(c0 0 k x x_1)) • chi x_1 k
    exact sum_comm
  suffices ∀ n ≤ nS, ON (range n) (orb 0 k) from this _ le_rfl
  --> ⊢ ∀ n ≤ nS, ON (range n) (orb 0 k)
  intro n
  --> n : ℕ  ⊢ n ≤ nS → ON (range n) (orb 0 k)
  induction n with
  --> ⊢ 0 ≤ nS → ON (range 0) (orb 0 k)
  | zero => simp [ON]
  | succ n ih =>
    --> ih : n ≤ nS → ON (range n) (orb 0 k)  ⊢ n + 1 ≤ nS → ON (range (n + 1)) (orb 0 k)
    intro hn
    --> hn : n + 1 ≤ nS
    have ih := ih (by omega)
    --> ih : ON (range n) (orb 0 k)
    have hh (m) : ⟪orb 0 k m, w n⟫_ℂ = (∑ u ∈ range nS, gsm k m u * gr2 k u n : ℝ) := by
      simp only [hu, sum_inner, inner_smul_left, hw, Complex.conj_ofReal]; /-> ⊢ ∑ x ∈ range nS, ↑(gsm k m x) * ↑(gr2 k x n) = ↑(∑ u ∈ range nS, gsm k m u * gr2 k u n) -/ norm_cast
    have hN : ‖w n - prj (range n) (orb 0 k) (w n)‖ ^ 2 =
        gr2 k n n - ∑ m ∈ range n, (∑ u ∈ range nS, gsm k m u * gr2 k u n) ^ 2 := by
      rw [ih.nrem, ← re_self, hw]; simp only [hh, Complex.norm_real, Real.norm_eq_abs, sq_abs]; /-> ⊢ (↑(gr2 k n n)).re - ∑ x ∈ range n, (∑ u ∈ range nS, gsm k x u * gr2 k u n) ^ 2 = … -/ rfl
    have hp := F2 k hk n hn
    --> hp : 0 < gr2 k n n - ∑ m ∈ range n, (∑ u ∈ range nS, gsm k m u * gr2 k u n) ^ 2
    rw [← hN] at hp
    --> hp : 0 < ‖w n - (prj (range n) (orb 0 k)) (w n)‖ ^ 2
    have e : orb 0 k n = ((‖w n - prj (range n) (orb 0 k) (w n)‖ : ℂ))⁻¹ •
        (w n - prj (range n) (orb 0 k) (w n)) := by
      rw [hu n, sum_congr rfl fun i _ => by rw [gsm, ← hN, sqrt_sq (norm_nonneg _)]]
      --> ⊢ ∑ i ∈ range nS, ↑((↑(if i = n then 1 else 0) - ∑ m ∈ range n, (∑ u ∈ range nS, gsm k m u * gr2 k u n) * gsm k m i) / …) • w i = (↑‖w n - (prj (range n) (orb 0 k)) (w n)‖)⁻¹ • …
      generalize ‖w n - prj (range n) (orb 0 k) (w n)‖ = N
      --> N : ℝ  ⊢ ∑ i ∈ range nS, ↑(… / N) • w i = (↑N)⁻¹ • …
      simp only [div_eq_inv_mul, Complex.ofReal_mul, Complex.ofReal_inv, mul_smul, ← smul_sum]
      --> ⊢ (↑N)⁻¹ • ∑ x ∈ range nS, ↑(↑(if x = n then 1 else 0) - ∑ m ∈ range n, … * gsm k m x) • w x = …
      congr 1
      --> ⊢ … = w n - (prj (range n) (orb 0 k)) (w n)
      simp only [Complex.ofReal_sub, sub_smul, sum_sub_distrib]; congr 1
      --> ⊢ ∑ x ∈ range nS, ↑↑(if x = n then 1 else 0) • w x = w n
      · rw [sum_eq_single_of_mem n (mem_range.2 hn)] <;> simp +contextual
      --> ⊢ ∑ x ∈ range nS, ↑(∑ m ∈ range n, …) • w x = (prj (range n) (orb 0 k)) (w n)
      · simp only [prj_apply, hh]
        --> ⊢ … = ∑ x ∈ range n, ↑(∑ u ∈ range nS, gsm k x u * gr2 k u n) • orb 0 k x
        simp only [Complex.ofReal_sum (range n), sum_smul, hu, smul_sum, smul_smul, Complex.ofReal_mul]
        --> ⊢ ∑ x ∈ range nS, ∑ i ∈ range n, (↑(∑ u ∈ range nS, gsm k i u * gr2 k u n) * ↑(gsm k i x)) • w x = ∑ x ∈ range n, ∑ x_1 ∈ range nS, (… * ↑(gsm k x x_1)) • w x_1
        exact sum_comm
    have o (i) (hi : i ∈ range n) : ⟪orb 0 k i, orb 0 k n⟫_ℂ = 0 := by
      rw [e, inner_smul_right, ih.rem0 _ hi, mul_zero]
    intro i hi j hj
    --> i : ℕ;  hi : i ∈ range (n + 1);  j : ℕ;  hj : j ∈ range (n + 1)
    --> ⊢ ⟪orb 0 k i, orb 0 k j⟫_ℂ = if i = j then 1 else 0
    rw [range_add_one, mem_insert] at hi hj
    --> hi : i = n ∨ i ∈ range n;  hj : j = n ∨ j ∈ range n
    rcases hi with hi | hi <;> rcases hj with hj | hj
    --> hi : i = n;  hj : j = n
    · rw [hi, hj, if_pos rfl, inner_self_eq_norm_sq_to_K, e]
      --> ⊢ ↑‖(↑‖w n - (prj (range n) (orb 0 k)) (w n)‖)⁻¹ • (w n - (prj (range n) (orb 0 k)) (w n))‖ ^ 2 = 1
      have : ‖w n - prj (range n) (orb 0 k) (w n)‖ ≠ 0 := fun h => by rw [h] at hp; /-> hp : 0 < 0 ^ 2;  h : ‖w n - (prj (range n) (orb 0 k)) (w n)‖ = 0  ⊢ False -/ simp at hp
      simp [norm_smul, this]
    --> hi : i = n;  hj : j ∈ range n
    · rw [hi, inner_eq_zero_symm.1 (o j hj), if_neg (mem_range.1 hj).ne']
    --> hi : i ∈ range n;  hj : j = n
    · rw [hj, o i hi, if_neg (mem_range.1 hi).ne]
    --> hi : i ∈ range n;  hj : j ∈ range n
    · exact ih i hi j hj
lemma fo_on : ON (range nX) (fo 0) := by
  have h4 (a b) (ha : a < nX) (hb : b < nX) (e : a % 7 = b % 7) (h : a % 7 < 4) :
      ⟪fo 0 a, fo 0 b⟫_ℂ = if a = b then 1 else 0 := by
    rw [fo, fo, ← e, orb_on4 h _ (mem_range.2 (div7 ha)) _ (mem_range.2 (div7 hb))]
    --> ⊢ (if a / 7 = b / 7 then 1 else 0) = if a = b then 1 else 0
    exact if_congr (by omega) rfl rfl
  intro a ha b hb
  --> a : ℕ;  ha : a ∈ range nX;  b : ℕ;  hb : b ∈ range nX  ⊢ ⟪fo 0 a, fo 0 b⟫_ℂ = if a = b then 1 else 0
  rw [mem_range] at ha hb
  --> ha : a < nX;  hb : b < nX
  by_cases e : a % 7 = b % 7
  swap; /-> e : ¬a % 7 = b % 7 -/ · rw [ip_fo 0 0 ha hb, ovf, if_neg e, if_neg (by omega)]; /-> ⊢ ↑0 = 0 -/ rfl
  --> e : a % 7 = b % 7
  by_cases h : a % 7 < 4
  --> h : a % 7 < 4
  · exact h4 a b ha hb e h
  --> h : ¬a % 7 < 4
  have := act_ip sS (fo 0 b) (fo 0 a)
  --> this : sS.cj ⟪fo 0 b, fo 0 a⟫_ℂ = ⟪(act sS) (fo 0 b), (act sS) (fo 0 a)⟫_ℂ
  rw [sS_cj, inner_conj_symm, fo_S (by omega) ha, fo_S (by omega) hb, inner_smul_left, inner_smul_right,
    h4 (obar b) (obar a) (obar_inv nS b hb).1 (obar_inv nS a ha).1 (by simp only [obar_mod, e])
      (by rw [obar_mod, ng]; omega)] at this
  --> this : ⟪fo 0 a, fo 0 b⟫_ℂ = (starRingEnd ℂ) ↑(sgn (osf b)) * (↑(sgn (osf a)) * if obar b = obar a then 1 else 0)
  rw [this]
  --> ⊢ (starRingEnd ℂ) ↑(sgn (osf b)) * (↑(sgn (osf a)) * if obar b = obar a then 1 else 0) = if a = b then 1 else 0
  by_cases h : a = b
  --> h : a = b
  · simp [h, sgn_sqC]
  --> h : ¬a = b
  · rw [if_neg (by unfold obar ng; omega)]; /-> ⊢ (starRingEnd ℂ) ↑(sgn (osf b)) * (↑(sgn (osf a)) * 0) = if a = b then 1 else 0 -/ simp [h]

def XS : Submodule ℂ D1 := .span ℂ (Set.range fun a : Fin nX => sfi a)
instance : FiniteDimensional ℂ XS := FiniteDimensional.span_of_finite _ (Set.finite_range _)
lemma sfi_mem {a} (h : a < nX) : sfi a ∈ XS := Submodule.subset_span ⟨⟨a, h⟩, rfl⟩
lemma cb_mem {V : Type} [AddCommGroup V] [Module ℂ V] {K : Submodule ℂ V} {n} {f : ℕ → V}
    (h : ∀ i < n, f i ∈ K) (z : ℕ → ℂ) : ∑ i ∈ range n, z i • f i ∈ K :=
  K.sum_mem fun i hi => K.smul_mem _ (h i (mem_range.1 hi))
lemma fo_mem (t a) : fo t a ∈ XS := fo_eq t a ▸ cb_mem (fun _ => sfi_mem) _
lemma XS_sm : XS ≤ Sm := Submodule.span_le.2 <| by
  --> ⊢ (Set.range fun a => sfi ↑a) ⊆ ↑Sm
  rintro _ ⟨a, rfl⟩; /-> a : Fin nX  ⊢ (fun a => sfi ↑a) a ∈ ↑Sm -/ exact cb_mem (fun _ _ => gs_sm _ _) _
lemma span_of (t) (h : ∀ z : ℕ → ℂ, ∑ a ∈ range nX, z a • fo t a = 0 → ∑ a ∈ range nX, ‖z a‖ ^ 2 ≤ 0)
    {x} (hx : x ∈ XS) : ∃ z : ℕ → ℂ, ∑ a ∈ range nX, z a • fo t a = x := by
  have li : LinearIndependent ℂ fun a : Fin nX => fo t a := by
    refine Fintype.linearIndependent_iff.2 fun z hz i => ?_
    --> z : Fin nX → ℂ;  hz : ∑ i, z i • fo t ↑i = 0;  i : Fin nX  ⊢ z i = 0
    have := h (fun a => if h : a < nX then z ⟨a, h⟩ else 0) (by simpa [sum_range] using hz)
    --> this : ∑ a ∈ range nX, ‖if h : a < nX then z ⟨a, h⟩ else 0‖ ^ 2 ≤ 0
    simpa using (single_le_sum (fun _ _ => by positivity) (mem_range.2 i.2)).trans this
  have : Submodule.span ℂ (Set.range fun a : Fin nX => fo t a) = XS :=
    Submodule.eq_of_le_of_finrank_le (Submodule.span_le.2 (by rintro _ ⟨a, rfl⟩; /-> a : Fin nX  ⊢ (fun a => fo t ↑a) a ∈ ↑XS -/ exact fo_mem _ _))
      (by rw [finrank_span_eq_card li]; /-> ⊢ Module.finrank ℂ ↥XS ≤ Fintype.card (Fin nX) -/ exact finrank_range_le_card _)
  obtain ⟨z, hz⟩ := (Submodule.mem_span_range_iff_exists_fun ℂ).1 (this ▸ hx)
  --> z : Fin nX → ℂ;  hz : ∑ i, z i • fo t ↑i = x
  exact ⟨fun a => if h : a < nX then z ⟨a, h⟩ else 0, by simpa [sum_range] using hz⟩
def PX : D1 →ₗ[ℂ] D1 := prj (range nX) (fo 0)
lemma PX_mem (u) : PX u ∈ XS := by rw [PX, prj_apply]; /-> ⊢ ∑ i ∈ range nX, ⟪fo 0 i, u⟫_ℂ • fo 0 i ∈ XS -/ exact cb_mem (fun _ _ => fo_mem _ _) _
lemma PX_fix {x} (hx : x ∈ XS) : PX x = x := by
  obtain ⟨z, rfl⟩ := span_of 0 (fun z hz => (sum_eq_zero fun a ha => by
    --> z : ℕ → ℂ;  hz : ∑ a ∈ range nX, z a • fo 0 a = 0;  a : ℕ;  ha : a ∈ range nX  ⊢ ‖z a‖ ^ 2 = 0
    rw [← fo_on.co z ha, hz]; simp).le) hx
  --> z : ℕ → ℂ;  hx : ∑ a ∈ range nX, z a • fo 0 a ∈ XS
  --> ⊢ PX (∑ a ∈ range nX, z a • fo 0 a) = ∑ a ∈ range nX, z a • fo 0 a
  exact fo_on.fix z
lemma PX_symm (u v) : ⟪PX u, v⟫_ℂ = ⟪u, PX v⟫_ℂ := prj_symm _ _ _ _
lemma PX_ip {x} (hx : x ∈ XS) (u) : ⟪x, PX u⟫_ℂ = ⟪x, u⟫_ℂ := by rw [← PX_symm, PX_fix hx]
lemma dual_of (t) (h : ∀ z : ℕ → ℂ, ∑ a ∈ range nX, z a • fo t a = 0 → ∑ a ∈ range nX, ‖z a‖ ^ 2 ≤ 0) :
    ∃ ψ : ℕ → D1, ∀ u, PX u = ∑ a ∈ range nX, ⟪ψ a, u⟫_ℂ • fo t a := by
  choose z hz using fun b => span_of t h (fo_mem 0 b)
  --> z : ℕ → ℕ → ℂ;  hz : ∀ (b : ℕ), ∑ a ∈ range nX, z b a • fo t a = fo 0 b
  refine ⟨fun a => ∑ b ∈ range nX, conj (z b a) • fo 0 b, fun u => ?_⟩
  --> u : D1
  --> ⊢ PX u = ∑ a ∈ range nX, ⟪(fun a => ∑ b ∈ range nX, (starRingEnd ℂ) (z b a) • fo 0 b) a, u⟫_ℂ • fo t a
  simp only [sum_inner, inner_smul_left, Complex.conj_conj, sum_smul]
  --> ⊢ PX u = ∑ x ∈ range nX, ∑ i ∈ range nX, (z i x * ⟪fo 0 i, u⟫_ℂ) • fo t x
  rw [sum_comm, PX, prj_apply]; scg b _
  --> b : ℕ;  x✝ : b ∈ range nX
  --> ⊢ ⟪fo 0 b, u⟫_ℂ • fo 0 b = ∑ x ∈ range nX, (z b x * ⟪fo 0 b, u⟫_ℂ) • fo t x
  simp only [mul_comm (z b _), mul_smul, ← smul_sum, hz]
/-- The active orbitals. -/
def pa (p : ℕ) : D1 := fo 0 (po p)
lemma po_lt {p} (h : p < nM) : po p < nX := (F5.2.2 p h).1
lemma pa_on {n} (h : n ≤ nM) : ON (range n) pa := by
  intro p hp q hq
  --> p : ℕ;  hp : p ∈ range n;  q : ℕ;  hq : q ∈ range n  ⊢ ⟪pa p, pa q⟫_ℂ = if p = q then 1 else 0
  have hp := F5.2.2 p ((mem_range.1 hp).trans_le h); have hq := F5.2.2 q ((mem_range.1 hq).trans_le h)
  --> hp : po p < nX ∧ ipo (po p) = p ∧ pbar p < nM ∧ po (pbar p) = obar (po p) ∧ pbar (pbar p) = p ∧ osg (po p % 7) (po p / 7) = 0
  --> hq : po q < nX ∧ ipo (po q) = q ∧ pbar q < nM ∧ po (pbar q) = obar (po q) ∧ pbar (pbar q) = q ∧ osg (po q % 7) (po q / 7) = 0
  rw [pa, pa, fo_on _ (mem_range.2 hp.1) _ (mem_range.2 hq.1)]
  --> ⊢ (if po p = po q then 1 else 0) = if p = q then 1 else 0
  exact if_congr ⟨fun e => by rw [← hp.2.1, e, hq.2.1], congrArg _⟩ rfl rfl
end Sym

/-! ## Functions of several electrons -/
section NBody
open BoundedContinuousFunction Equiv
section Gen
variable {E Z : Type} [NormedAddCommGroup E] [NormedSpace ℝ E] [MeasureSpace E] [Nice E]
  [NormedAddCommGroup Z] [NormedSpace ℝ Z] [MeasureSpace Z] [Nice Z]
attribute [local instance] Nice.fd Nice.bs Nice.hm

def MP (e : E → Z) : Prop := MeasurePreserving e ∧ Continuous e ∧ ∀ x, ‖x‖ ≤ ‖e x‖
def pull {e : E → Z} (h : MP e) : D Z →ₗ[ℂ] D E where
  toFun f := ⟨_, f.rd.comp h.2.1 h.2.2⟩
  map_add' _ _ := rfl
  map_smul' _ _ := rfl
lemma MP.int {e : E → Z} (h : MP e) {V} [NormedAddCommGroup V] [NormedSpace ℝ V] (g : Z → V)
    (hg : AEStronglyMeasurable g) : ∫ x, g (e x) = ∫ z, g z := by
  rw [← h.1.map_eq] at hg ⊢; /-> hg : AEStronglyMeasurable g (Measure.map e volume)  ⊢ ∫ (x : E), g (e x) = ∫ (z : Z), g z ∂Measure.map e volume -/ exact (integral_map h.1.aemeasurable hg).symm
lemma ip_pull {e : E → Z} (h : MP e) (f g) : ⟪pull h f, pull h g⟫_ℂ = ⟪f, g⟫_ℂ :=
  h.int (fun x => conj (f x) * g x) (f.rd.cj.mul g.rd).int.1
lemma MP.tame {e : E → Z} (h : MP e) {w : Z → ℝ} (hm : Measurable w) (hw : Tame fun x => w (e x)) : Tame w :=
  fun f hf => (h.1.integrable_comp ((Complex.measurable_ofReal.comp hm).mul
    hf.1.measurable).aestronglyMeasurable).1 (hw _ (hf.comp h.2.1 h.2.2))
lemma Tame.fst {w : E → ℝ} (h : Tame w) (hm : Measurable w) : Tame fun p : E × Z => w p.1 := by
  intro f hf
  --> f : E × Z → ℂ;  hf : RD f  ⊢ Integrable (fun x => ↑((fun p => w p.1) x) * f x) volume
  have := hf.1
  --> this : Continuous f
  refine (integrable_prod_iff (Measurable.aestronglyMeasurable (by fun_prop))).2
    ⟨.of_forall fun x => (hf.right x).int.const_mul (w x : ℂ), ?_⟩
  --> ⊢ Integrable (fun x => ∫ (y : Z), ‖↑((fun p => w p.1) (x, y)) * f (x, y)‖) volume
  have r : RD fun p => (‖f p‖ : ℂ) := ⟨by fun_prop, by simpa using hf.2⟩
  refine (h _ r.intg).norm.congr (.of_forall fun x => ?_)
  --> x : E  ⊢ (fun a => ‖↑(w a) * ∫ (y : Z), ↑‖f (a, y)‖‖) x = … x
  simp only [norm_mul, integral_const_mul, integral_complex_ofReal]
  --> ⊢ ‖↑(w x)‖ * ‖↑(∫ (x_1 : Z), ‖f (x, x_1)‖)‖ = ‖↑(w x)‖ * ∫ (a : Z), ‖f (x, a)‖
  rw [Complex.norm_of_nonneg (integral_nonneg fun _ => norm_nonneg _)]
lemma nsq_sl (U : D (E × Z)) : (Integrable fun z => ‖sl z U‖ ^ 2) ∧ ∫ z, ‖sl z U‖ ^ 2 = ‖U‖ ^ 2 := by
  simp only [← ip_self]
  --> ⊢ Integrable (fun z => (⟪(sl z) U, (sl z) U⟫_ℂ).re) volume ∧ ∫ (z : Z), (⟪(sl z) U, (sl z) U⟫_ℂ).re = (⟪U, U⟫_ℂ).re
  exact ⟨(rd_ip_sl U U).int.re, by rw [ip_sl U U, int_re (rd_ip_sl U U).int]⟩
lemma wf_sl {w : E → ℝ} (h : Tame w) (hm : Measurable w) (U : D (E × Z)) :
    (Integrable fun z => (wf h (sl z U) (sl z U)).re) ∧
      ∫ z, (wf h (sl z U) (sl z U)).re = ∫ p : E × Z, w p.1 * ‖U p‖ ^ 2 := by
  have I := (h.fst hm).sq U.rd
  --> I : Integrable (fun x => w x.1 * ‖U x‖ ^ 2) volume
  simp only [wf_self, sl_apply]
  --> ⊢ Integrable (fun z => ∫ (x : E), w x * ‖U (x, z)‖ ^ 2) volume ∧ ∫ (z : Z) (x : E), w x * ‖U (x, z)‖ ^ 2 = ∫ (p : E × Z), w p.1 * ‖U p‖ ^ 2
  exact ⟨I.integral_prod_right, (integral_prod_symm _ I).symm⟩
lemma ip_slc (f : D E) (U : D (E × Z)) (z) : ⟪f, sl z U⟫_ℂ = con f (sw U) z := rfl
lemma con_flip (f : D E) (g : D Z) (U) : ⟪g, con f (sw U)⟫_ℂ = ⟪f, con g U⟫_ℂ := by
  rw [ip_con, ip_con, ← sw_ten, ip_sw]

/-- Bessel's inequality for a nonnegative form in the first variable. -/
lemma bessel_form {ι κ : Type} [DecidableEq ι] {w : E → ℝ} (h : Tame w) (hm : Measurable w) {s : Finset ι}
    {g : ι → D Z} (hg : ON s g) (t : Finset κ) (M) (f : κ → D E)
    (hp : ∀ u, GQ t M (fun k => ⟪f k, u⟫_ℂ) ≤ (wf h u u).re) (U : D (E × Z)) :
    GQ t M (fun k => con (f k) (sw U)) + ∑ i ∈ s, ((wf h (con (g i) U) (con (g i) U)).re -
      GQ t M fun k => ⟪f k, con (g i) U⟫_ℂ) ≤ ∫ z, (wf h (sl z U) (sl z U)).re := by
  let U' := U - ∑ i ∈ s, ten (con (g i) U) (g i)
  have e1 (x) : sl x (sw U') = sl x (sw U) - prj s g (sl x (sw U)) := by
    simp only [U', map_sub, map_sum, sw_ten, sl_ten, prj_apply, con_apply']
  have e2 (k) : con (f k) (sw U') = con (f k) (sw U) - prj s g (con (f k) (sw U)) := by
    simp only [U', map_sub, map_sum, sw_ten, con_ten, prj_apply, con_flip]
  have e3 (U : D (E × Z)) : (Integrable fun x => w x * ‖sl x (sw U)‖ ^ 2) ∧
      ∫ z, (wf h (sl z U) (sl z U)).re = ∫ x, w x * ‖sl x (sw U)‖ ^ 2 := by
    have I := (h.fst hm).sq U.rd
    --> I : Integrable (fun x => w x.1 * ‖U x‖ ^ 2) volume
    rw [(wf_sl h hm U).2]; simp only [nsq, ← integral_const_mul, sl_apply, sw_apply]
    --> ⊢ Integrable (fun x => ∫ (a : Z), w x * ‖U (x, a)‖ ^ 2) volume ∧ ∫ (p : E × Z), w p.1 * ‖U p‖ ^ 2 = ∫ (x : E) (a : Z), w x * ‖U (x, a)‖ ^ 2
    exact ⟨I.integral_prod_left, integral_prod _ I⟩
  have G := GQ_int t M fun k => con (f k) (sw U')
  --> G : Integrable (fun x => GQ t M fun i => ((con (f i)) (sw U')) x) volume ∧ (∫ (x : Z), GQ t M fun i => ((con (f i)) (sw U')) x) = GQ t M fun k => (con (f k)) (sw U')
  have := integral_mono G.1 (wf_sl h hm U').1 fun z => hp (sl z U')
  --> this : (∫ (x : Z), GQ t M fun i => ((con (f i)) (sw U')) x) ≤ ∫ (x : Z), (((wf h) ((sl x) U')) ((sl x) U')).re
  rw [G.2, (e3 U').2] at this
  --> this : (GQ t M fun k => (con (f k)) (sw U')) ≤ ∫ (x : E), w x * ‖(sl x) (sw U')‖ ^ 2
  simp only [e1, e2, hg.nrem, hg.grem, mul_sub, mul_sum, ← con_apply', con_flip] at this
  --> this : ((GQ t M fun k => (con (f k)) (sw U)) - ∑ x ∈ s, GQ t M fun k => ⟪f k, (con (g x)) U⟫_ℂ) ≤ ∫ (x : E), w x * ‖(sl x) (sw U)‖ ^ 2 - ∑ i ∈ s, w x * ‖((con (g i)) U) x‖ ^ 2
  have I (i) (_ : i ∈ s) := h.sq (con (g i) U).rd
  --> I : ∀ i ∈ s, Integrable (fun x => w x * ‖((con (g i)) U) x‖ ^ 2) volume
  rw [integral_sub (e3 U).1 (integrable_finset_sum _ I), integral_finset_sum _ I, ← (e3 U).2] at this
  --> this : … ≤ (∫ (z : Z), (((wf h) ((sl z) U)) ((sl z) U)).re) - ∑ i ∈ s, ∫ (a : E), w a * ‖((con (g i)) U) a‖ ^ 2
  simp only [← wf_self h] at this
  --> this : … ≤ … - ∑ x ∈ s, (((wf h) ((con (g x)) U)) ((con (g x)) U)).re
  rw [sum_sub_distrib]; /-> ⊢ … + (∑ x ∈ s, (((wf h) ((con (g x)) U)) ((con (g x)) U)).re - ∑ x ∈ s, GQ t M fun k => ⟪f k, (con (g x)) U⟫_ℂ) ≤ … -/ linarith

lemma rd_e (e : Space →ᵇ ℂ) {m : E → Space} (hm : Continuous m) {f : E → ℂ} (hf : RD f) :
    RD fun x => e (m x) * f x := hf.bmul (e.continuous.comp hm) ⟨_, fun _ => e.norm_coe_le_norm _⟩
def lee (e : Space →ᵇ ℂ) : D1 →ₗ[ℂ] ℂ where
  toFun f := ∫ x, e x * f x
  map_add' f g := by
    --> ⊢ ∫ (x : Space), e x * (f + g) x = (∫ (x : Space), e x * f x) + ∫ (x : Space), e x * g x
    simp only [D.add_apply, mul_add]
    --> ⊢ ∫ (x : Space), e x * f x + e x * g x = (∫ (x : Space), e x * f x) + ∫ (x : Space), e x * g x
    exact integral_add (rd_e e continuous_id f.rd).int (rd_e e continuous_id g.rd).int
  map_smul' c f := by simp [mul_left_comm _ c, integral_const_mul]
lemma lee_apply (e f) : lee e f = ∫ x, e x * f x := rfl
def conB (e : Space →ᵇ ℂ) (U : D (Space × Z)) : D Z :=
  ⟨fun z => lee e (sl z U), by
    --> ⊢ RD fun z => (lee e) ((sl z) U)
    have := (rd_e e (m := fun p : Z × Space => p.2) continuous_snd (sw U).rd).intg; /-> this : RD fun x => ∫ (y : Space), e (x, y).2 * (sw U) (x, y) -/ exact this⟩
lemma conB_apply (e) (U : D (Space × Z)) (z) : conB e U z = lee e (sl z U) := rfl
lemma ip_conB (e) (g : D Z) (U) : ⟪g, conB e U⟫_ℂ = lee e (con g U) := by
  have r := rd_e e continuous_fst (g.rd.cj.cmul' U.rd continuous_snd)
  --> r : RD fun x => e x.1 * ((starRingEnd ℂ) (g x.2) * U x)
  have := r.fub'.symm.trans r.fub
  --> this : ∫ (y : Z) (x : Space), e (x, y).1 * ((starRingEnd ℂ) (g (x, y).2) * U (x, y)) = ∫ (x : Space) (y : Z), e (x, y).1 * ((starRingEnd ℂ) (g (x, y).2) * U (x, y))
  simp only [ip_def, conB_apply, lee_apply, con_apply, ← integral_const_mul, sl_apply]
  --> ⊢ ∫ (x : Z) (a : Space), (starRingEnd ℂ) (g x) * (e a * U (a, x)) = ∫ (x : Space) (a : Z), e x * ((starRingEnd ℂ) (g a) * U (x, a))
  simpa only [mul_left_comm (e _)] using this

/-- A nonnegative one-electron form, given by a measure on bounded functions. -/
structure KF where
  n : ℕ
  d : ℕ → Space →ᵇ ℂ
  e : Space → Space →ᵇ ℂ
  c : Continuous fun p : Space × Space => e p.1 p.2
def KF.I (K : KF) (h : (Space →ᵇ ℂ) → ℝ) : ℝ≥0∞ :=
  ∑ a ∈ range K.n, .ofReal (h (K.d a)) + ∫⁻ k, .ofReal (h (K.e k))
lemma KF.mono (K : KF) {h h'} (H : ∀ e, h e ≤ h' e) : K.I h ≤ K.I h' := by
  unfold KF.I; /-> ⊢ ∑ a ∈ range K.n, ENNReal.ofReal (h (K.d a)) + ∫⁻ (k : Space), ENNReal.ofReal (h (K.e k)) ≤ ∑ a ∈ range K.n, ENNReal.ofReal (h' (K.d a)) + ∫⁻ (k : Space), ENNReal.ofReal (h' (K.e k)) -/ gcongr <;> apply H
lemma KF.add (K : KF) {h h'} (H : ∀ e, 0 ≤ h e) (H' : ∀ e, 0 ≤ h' e) :
    K.I h + K.I h' ≤ K.I fun e => h e + h' e := by
  simp only [KF.I, ENNReal.ofReal_add (H _) (H' _), sum_add_distrib]
  --> ⊢ (∑ a ∈ range K.n, ENNReal.ofReal (h (K.d a)) + ∫⁻ (k : Space), ENNReal.ofReal (h (K.e k))) + (∑ a ∈ range K.n, ENNReal.ofReal (h' (K.d a)) + ∫⁻ (k : Space), ENNReal.ofReal (h' (K.e k))) ≤ ∑ a ∈ range K.n, ENNReal.ofReal (h (K.d a)) + ∑ a ∈ range K.n, ENNReal.ofReal (h' (K.d a)) + ∫⁻ (k : Space), ENNReal.ofReal (h (K.e k)) + ENNReal.ofReal (h' (K.e k))
  rw [add_add_add_comm]; gcongr; /-> ⊢ (∫⁻ (k : Space), ENNReal.ofReal (h (K.e k))) + … ≤ … -/ exact le_lintegral_add _ _
lemma KF.sum (K : KF) {ι} (s : Finset ι) {h : ι → (Space →ᵇ ℂ) → ℝ} (H : ∀ i e, 0 ≤ h i e) :
    ∑ i ∈ s, K.I (h i) ≤ K.I fun e => ∑ i ∈ s, h i e := by
  induction s using cons_induction with
  --> ⊢ ∑ i ∈ ∅, K.I (h i) ≤ K.I fun e => ∑ i ∈ ∅, h i e
  | empty => simp
  | cons a s _ ih =>
    --> a : ι;  h✝ : a ∉ s;  ih : ∑ i ∈ s, K.I (h i) ≤ K.I fun e => ∑ i ∈ s, h i e
    --> ⊢ ∑ i ∈ cons a s h✝, K.I (h i) ≤ K.I fun e => ∑ i ∈ cons a s h✝, h i e
    simp only [sum_cons]
    --> ⊢ K.I (h a) + ∑ i ∈ s, K.I (h i) ≤ K.I fun e => h a e + ∑ i ∈ s, h i e
    exact (add_le_add le_rfl ih).trans (K.add (H a) fun e => sum_nonneg fun i _ => H i e)
def KF.k (K : KF) (u : D1) : ℝ≥0∞ := K.I fun e => ‖lee e u‖ ^ 2
lemma KF.amp (K : KF) (U : D (Space × Z)) : ∫⁻ z, K.k (sl z U) = K.I fun e => ‖conB e U‖ ^ 2 := by
  simp only [KF.k, KF.I, nsq_l, ← conB_apply]
  --> ⊢ ∫⁻ (z : Z), ∑ a ∈ range K.n, ENNReal.ofReal (‖(conB (K.d a) U) z‖ ^ 2) + ∫⁻ (k : Space), ENNReal.ofReal (‖(conB (K.e k) U) z‖ ^ 2) = (∑ x ∈ range K.n, ∫⁻ (x_1 : Z), ENNReal.ofReal (‖(conB (K.d x) U) x_1‖ ^ 2)) + ∫⁻ (k : Space) (x : Z), ENNReal.ofReal (‖(conB (K.e k) U) x‖ ^ 2)
  have m (e) : Measurable fun z => ENNReal.ofReal (‖conB e U z‖ ^ 2) := by
    have := (conB e U).cont; /-> this : Continuous ⇑(conB e U) -/ fun_prop
  rw [lintegral_add_left (Finset.measurable_sum _ fun a _ => m _), lintegral_finset_sum _ fun a _ => m _]
  --> ⊢ (∑ b ∈ range K.n, ∫⁻ (a : Z), ENNReal.ofReal (‖(conB (K.d b) U) a‖ ^ 2)) + ∫⁻ (a : Z) (k : Space), ENNReal.ofReal (‖(conB (K.e k) U) a‖ ^ 2) = …
  congr 1
  --> ⊢ ∫⁻ (a : Z) (k : Space), ENNReal.ofReal (‖(conB (K.e k) U) a‖ ^ 2) = ∫⁻ (k : Space) (x : Z), ENNReal.ofReal (‖(conB (K.e k) U) x‖ ^ 2)
  refine lintegral_lintegral_swap (Measurable.aemeasurable ?_)
  --> ⊢ Measurable (Function.uncurry fun a k => ENNReal.ofReal (‖(conB (K.e k) U) a‖ ^ 2))
  have c : Continuous fun p : (Z × Space) × Space => K.e p.1.2 p.2 * U (p.2, p.1.1) :=
    (K.c.comp (f := fun p : (Z × Space) × Space => (p.1.2, p.2)) (by fun_prop)).mul (by fun_prop)
  exact ((c.stronglyMeasurable.integral_prod_right' (ν := volume)).measurable.norm.pow_const 2).ennreal_ofReal

lemma sm_affine {F : D Z} (hF : F ∈ Sm) (G : D E) (b : Z) (L : E →L[ℝ] Z) (h : ∀ x, G x = F (b + L x))
    (hn : ∀ x, ‖x‖ ≤ ‖b + L x‖) : G ∈ Sm ∧ ∀ v x, dv v G x = dv (L v) F (b + L x) := by
  have e (x v) : fderiv ℝ G x v = fderiv ℝ F (b + L x) (L v) := by
    rw [funext h]
    --> ⊢ (fderiv ℝ (fun x => F (b + L x)) x) v = (fderiv ℝ (⇑F) (b + L x)) (L v)
    exact congrArg (· v) ((sm_diff hF _).hasFDerivAt.comp x (L.hasFDerivAt.const_add b)).fderiv
  have : G ∈ Sm := ⟨by rw [funext h]; exact hF.1.comp (contDiff_const.add L.contDiff), fun v => by
    --> v : E  ⊢ RD fun x => (fderiv ℝ (⇑G) x) v
    simp only [e]; /-> ⊢ RD fun x => (fderiv ℝ (⇑F) (b + L x)) (L v) -/ exact (hF.2 (L v)).comp (by fun_prop) hn⟩
  exact ⟨this, fun v x => by rw [dv_apply this, dv_apply hF, e]⟩
end Gen

abbrev Cf (n : ℕ) := Fin n → Space
abbrev DN (n : ℕ) := D (Cf n)
variable {n : ℕ}
lemma norm_cons (y : Space) (z : Cf n) : ‖(Fin.cons y z : Cf (n + 1))‖ = max ‖y‖ ‖z‖ := by
  refine le_antisymm ((pi_norm_le_iff_of_nonneg (by positivity)).2 (Fin.cases (by simp) fun i => ?_))
    (max_le (norm_le_pi_norm (Fin.cons y z : Cf (n + 1)) 0) ((pi_norm_le_iff_of_nonneg (by positivity)).2
      fun i => norm_le_pi_norm (Fin.cons y z : Cf (n + 1)) i.succ))
  exact le_max_of_le_right (norm_le_pi_norm z i)
lemma mp1 : MP fun p : Space × Cf n => (Fin.cons p.1 p.2 : Cf (n + 1)) := by
  refine ⟨?_, by fun_prop, fun p => (norm_cons _ _).ge⟩
  --> ⊢ MeasurePreserving (fun p => Fin.cons p.1 p.2) volume volume
  have := (volume_preserving_piFinSuccAbove (fun _ : Fin (n + 1) => Space) 0).symm
  --> this : MeasurePreserving (⇑(MeasurableEquiv.piFinSuccAbove (fun x => Space) 0).symm) volume volume
  rwa [show ⇑(MeasurableEquiv.piFinSuccAbove (fun _ : Fin (n + 1) => Space) 0).symm =
    fun p => Fin.cons p.1 p.2 from funext fun p => by simp [Fin.insertNthEquiv]] at this
lemma mp2 : MP fun p : (Space × Space) × Cf 3 => (Fin.cons p.1.1 (Fin.cons p.1.2 p.2) : Cf 5) := by
  refine ⟨?_, by fun_prop, fun p => by simp only [norm_cons, Prod.norm_def, max_assoc, le_rfl]⟩
  --> ⊢ MeasurePreserving (fun p => Fin.cons p.1.1 (Fin.cons p.1.2 p.2)) volume volume
  have := ((mp1 (n := 4)).1.comp ((MeasurePreserving.id (volume : Measure Space)).prod (mp1 (n := 3)).1)).comp
    (measurePreserving_prodAssoc (volume : Measure Space) (volume : Measure Space) (volume : Measure (Cf 3)))
  --> this : MeasurePreserving (((fun p => Fin.cons p.1 p.2) ∘ Prod.map id fun p => Fin.cons p.1 p.2) ∘ ⇑MeasurableEquiv.prodAssoc) ((volume.prod volume).prod volume) volume
  exact this
lemma mpP (π : Perm (Fin n)) : MP fun x : Cf n => x ∘ π.symm := by
  refine ⟨?_, by fun_prop, fun x => (pi_norm_le_iff_of_nonneg (by positivity)).2 fun i => by
    --> x : Cf n;  i : Fin n  ⊢ ‖x i‖ ≤ ‖(fun x => x ∘ ⇑(Equiv.symm π)) x‖
    simpa using norm_le_pi_norm (x ∘ π.symm) (π i)⟩
  --> ⊢ MeasurePreserving (fun x => x ∘ ⇑(Equiv.symm π)) volume volume
  exact volume_preserving_arrowCongr' π (.refl Space) (.id _)
def spl : DN (n + 1) →ₗ[ℂ] D (Space × Cf n) := pull mp1
def spl2 : DN 5 →ₗ[ℂ] D ((Space × Space) × Cf 3) := pull mp2
def pm (π : Perm (Fin n)) : DN n →ₗ[ℂ] DN n := pull (mpP π)
@[simp] lemma spl_apply (F : DN (n + 1)) (p) : spl F p = F (Fin.cons p.1 p.2) := rfl
@[simp] lemma spl2_apply (F p) : spl2 F p = F (Fin.cons p.1.1 (Fin.cons p.1.2 p.2)) := rfl
@[simp] lemma pm_apply (π) (F : DN n) (x) : pm π F x = F (x ∘ π.symm) := rfl
lemma pm_pm (π ρ) (F : DN n) : pm ρ (pm π F) = pm (π * ρ) F := rfl
lemma pm_one (F : DN n) : pm 1 F = F := rfl
lemma ip_pm (π) (F G : DN n) : ⟪pm π F, pm π G⟫_ℂ = ⟪F, G⟫_ℂ := ip_pull (mpP π) _ _
lemma ip_pm' (π) (F G : DN n) : ⟪F, pm π G⟫_ℂ = ⟪pm π⁻¹ F, G⟫_ℂ := by
  rw [← ip_pm π⁻¹, pm_pm, mul_inv_cancel, pm_one]
lemma nsq_pm (π) (F : DN n) : ‖pm π F‖ ^ 2 = ‖F‖ ^ 2 := by simp only [← ip_self, ip_pm]
def ins (f : D1) : DN n →ₗ[ℂ] DN (n + 1) where
  toFun G := ⟨fun x => f (x 0) * G (Fin.tail x), f.rd.mul2 G.rd (by fun_prop) (by fun_prop)
    fun x => by rw [← norm_cons, Fin.cons_self_tail]⟩
  map_add' _ _ := D.ext fun _ => mul_add _ _ _
  map_smul' _ _ := D.ext fun _ => mul_left_comm _ _ _
@[simp] lemma ins_apply (f) (G : DN n) (x) : ins f G x = f (x 0) * G (Fin.tail x) := rfl
def cn (f : D1) : DN (n + 1) →ₗ[ℂ] DN n := con f ∘ₗ sw ∘ₗ spl
lemma cn_def (f) (F : DN (n + 1)) : cn f F = con f (sw (spl F)) := rfl
lemma spl_ins (f) (G : DN n) : spl (ins f G) = ten f G := by ext; /-> x✝ : Space × Cf n  ⊢ (spl ((ins f) G)) x✝ = ((ten f) G) x✝ -/ simp
lemma ip_cn (f) (G : DN n) (F) : ⟪G, cn f F⟫_ℂ = ⟪ins f G, F⟫_ℂ := by
  rw [cn_def, con_flip, ip_con, ← spl_ins]; /-> ⊢ ⟪spl ((ins f) G), spl F⟫_ℂ = ⟪(ins f) G, F⟫_ℂ -/ exact ip_pull mp1 _ _
lemma ip_cn' (f) (G : DN n) (F) : ⟪cn f F, G⟫_ℂ = ⟪F, ins f G⟫_ℂ := by
  rw [← inner_conj_symm, ip_cn, inner_conj_symm]
lemma cn_ins (f g) (G : DN n) : cn f (ins g G) = ⟪f, g⟫_ℂ • G := by rw [cn_def, spl_ins, sw_ten, con_ten]
lemma con2_eq (f g F) : con (ten f g) (sw (spl2 F)) = cn g (cn f F) := ext_inner_left ℂ fun G => by
  --> ⊢ ⟪G, (con ((ten f) g)) (sw (spl2 F))⟫_ℂ = ⟪G, (cn g) ((cn f) F)⟫_ℂ
  rw [con_flip, ip_con, ip_cn, ip_cn, ← ip_pull mp2]; congr 1
  --> ⊢ (ten ((ten f) g)) G = (pull mp2) ((ins f) ((ins g) G))
  ext p; change _ = spl2 _ p; /-> p : (Space × Space) × Cf 3  ⊢ ((ten ((ten f) g)) G) p = (spl2 ((ins f) ((ins g) G))) p -/ simp [mul_assoc]
def pr : ∀ {n : ℕ}, (Fin n → D1) → DN n
  | 0, _ => ⟨fun _ => 1, .of_cs continuous_const (.of_compactSpace _)⟩
  | _ + 1, f => ins (f 0) (pr (Fin.tail f))
lemma pr_apply (f : Fin n → D1) (x) : pr f x = ∏ i, f i (x i) := by
  induction n with
  --> f : Fin 0 → D1;  x : Cf 0
  | zero => rfl
  --> ih : ∀ (f : Fin n → D1) (x : Cf n), (pr f) x = ∏ i, (f i) (x i);  f : Fin (n + 1) → D1
  --> x : Cf (n + 1)
  | succ n ih => rw [pr, ins_apply, ih, Fin.prod_univ_succ]; /-> ⊢ (f 0) (x 0) * ∏ i, (Fin.tail f i) (Fin.tail x i) = (f 0) (x 0) * ∏ i, (f i.succ) (x i.succ) -/ rfl
lemma pr_cons (g) (f : Fin n → D1) : pr (Fin.cons g f) = ins g (pr f) := by rw [pr]; /-> ⊢ (ins (Fin.cons g f 0)) (pr (Fin.tail (Fin.cons g f))) = (ins g) (pr f) -/ simp
lemma ip_pr (f g : Fin n → D1) : ⟪pr f, pr g⟫_ℂ = ∏ i, ⟪f i, g i⟫_ℂ := by
  simp only [ip_def, pr_apply, map_prod, ← prod_mul_distrib]
  --> ⊢ ∫ (x : Cf n), ∏ x_1, (starRingEnd ℂ) ((f x_1) (x x_1)) * (g x_1) (x x_1) = ∏ x, ∫ (x_1 : Space), (starRingEnd ℂ) ((f x) x_1) * (g x) x_1
  exact integral_fintype_prod_volume_eq_prod fun i x => conj (f i x) * g i x
lemma pm_pr (π) (f : Fin n → D1) : pm π (pr f) = pr (f ∘ π) := by
  ext x; simp only [pm_apply, pr_apply]; rw [← Equiv.prod_comp π]; /-> x : Cf n  ⊢ ∏ i, (f (π i)) ((x ∘ ⇑(Equiv.symm π)) (π i)) = ∏ i, ((f ∘ ⇑π) i) (x i) -/ simp

def op (i : Fin (n + 1)) (g f : D1) : DN (n + 1) →ₗ[ℂ] DN (n + 1) :=
  pm (swap 0 i) ∘ₗ ins g ∘ₗ cn f ∘ₗ pm (swap 0 i)
lemma op_def (i g f) (F : DN (n + 1)) : op i g f F = pm (swap 0 i) (ins g (cn f (pm (swap 0 i) F))) := rfl
lemma op_zero (g f) (F : DN (n + 1)) : op 0 g f F = ins g (cn f F) := by rw [op_def, swap_self]; /-> ⊢ (pm (Equiv.refl (Fin (n + 1)))) ((ins g) ((cn f) ((pm (Equiv.refl (Fin (n + 1)))) F))) = (ins g) ((cn f) F) -/ rfl
lemma op_apply (i g f) (F : DN (n + 1)) (x) :
    op i g f F x = g (x i) * ∫ y, conj (f y) * F (Function.update x i y) := by
  have e (z : Cf (n + 1)) (y) : Fin.cons y (Fin.tail z) = Function.update z 0 y := by
    rw [← Fin.update_cons_zero (z 0), Fin.cons_self_tail]
  simp only [op_def, pm_apply, ins_apply, cn_def, con_apply, sw_apply, spl_apply, e,
    Function.update_comp_equiv]
  --> ⊢ g ((x ∘ ⇑(Equiv.symm (swap 0 i))) 0) * ∫ (y : Space), (starRingEnd ℂ) (f y) * F (Function.update ((x ∘ ⇑(Equiv.symm (swap 0 i))) ∘ ⇑(Equiv.symm (swap 0 i))) ((Equiv.symm (swap 0 i)).symm 0) y) = …
  simp [Function.comp_def]
lemma op_ip (i g f) (F G : DN (n + 1)) :
    ⟪G, op i g f F⟫_ℂ = ⟪cn g (pm (swap 0 i) G), cn f (pm (swap 0 i) F)⟫_ℂ := by
  rw [op_def, ip_pm', ip_cn', swap_inv]
lemma op_adj (i g f) (F G : DN (n + 1)) : ⟪op i g f F, G⟫_ℂ = ⟪F, op i f g G⟫_ℂ := by
  rw [← inner_conj_symm, op_ip, op_ip, inner_conj_symm]
lemma op_pm (i g f π) (F : DN (n + 1)) : op i g f (pm π F) = pm π (op (π i) g f F) := by
  ext x; /-> x : Cf (n + 1)  ⊢ ((op i g f) ((pm π) F)) x = ((pm π) ((op (π i) g f) F)) x -/ simp [op_apply, Function.update_comp_equiv]
lemma op_ins (i : Fin (n + 1)) (g f h) (F : DN (n + 1)) : op i.succ g f (ins h F) = ins h (op i g f F) := by
  ext x
  --> x : Cf (n + 1 + 1)  ⊢ ((op i.succ g f) ((ins h) F)) x = ((ins h) ((op i g f) F)) x
  simp only [op_apply, ins_apply, Fin.tail_update_succ, Function.update_of_ne (Fin.succ_ne_zero i).symm,
    mul_left_comm _ (h (x 0)), integral_const_mul]
  --> ⊢ h (x 0) * (g (x i.succ) * ∫ (a : Space), (starRingEnd ℂ) (f a) * F (Function.update (Fin.tail x) i a)) = h (x 0) * (g (Fin.tail x i) * ∫ (y : Space), (starRingEnd ℂ) (f y) * F (Function.update (Fin.tail x) i y))
  rfl
lemma cn_op (i : Fin (n + 1)) (g f h) (F : DN (n + 2)) : cn h (op i.succ g f F) = op i g f (cn h F) :=
  ext_inner_left ℂ fun G => by rw [ip_cn, ← op_adj, op_ins, ← ip_cn, op_adj]
lemma cn_swap (f g) (F : DN 5) : cn g (cn f (pm (swap 0 1) F)) = cn f (cn g F) :=
  ext_inner_left ℂ fun G => by
    --> ⊢ ⟪G, (cn g) ((cn f) ((pm (swap 0 1)) F))⟫_ℂ = ⟪G, (cn f) ((cn g) F)⟫_ℂ
    simp only [ip_cn, ip_pm']; congr 1; ext x
    --> x : Cf (3 + 1 + 1)  ⊢ ((pm (swap 0 1)⁻¹) ((ins f) ((ins g) G))) x = ((ins g) ((ins f) G)) x
    simp only [pm_apply, ins_apply]; rw [mul_left_comm]; /-> ⊢ g (Fin.tail (x ∘ ⇑(Equiv.symm (swap 0 1)⁻¹)) 0) * (f ((x ∘ ⇑(Equiv.symm (swap 0 1)⁻¹)) 0) * G (Fin.tail (Fin.tail (x ∘ ⇑(Equiv.symm (swap 0 1)⁻¹))))) = g (x 0) * (f (Fin.tail x 0) * G (Fin.tail (Fin.tail x))) -/ congr 3 <;> (funext i; fin_cases i <;> rfl)

lemma pauli_cl (g : D1) (F : DN 5) (s : Finset (Fin 5))
    (h : ∀ i ∈ s, ∀ j ∈ s, i ≠ j → pm (swap i j) F = -F) :
    ∑ i ∈ s, (⟪F, op i g g F⟫_ℂ).re ≤ ‖g‖ ^ 2 * ‖F‖ ^ 2 := by
  have e1 (i) : ‖op i g g F‖ ^ 2 = ‖g‖ ^ 2 * (⟪F, op i g g F⟫_ℂ).re := by
    rw [← re_self, op_ip, op_ip, op_def, pm_pm, swap_mul_self, pm_one, cn_ins, inner_smul_left,
      inner_conj_symm, ip_def g, int_cj_self, ← nsq, Complex.re_ofReal_mul]
  have e2 := nsq_orth (s := s) (fun i => op i g g F) fun i hi j hj ij => by
    --> i : Fin 5;  hi : i ∈ s;  j : Fin 5;  hj : j ∈ s;  ij : j ≠ i
    --> ⊢ (⟪(op i g g) F, (op j g g) F⟫_ℂ).re = 0
    have a : pm (swap i j) (op i g g (op j g g F)) = op i g g (op j g g F) := by
      ext x
      --> x : Cf 5  ⊢ ((pm (swap i j)) ((op i g g) ((op j g g) F))) x = ((op i g g) ((op j g g) F)) x
      have u (y z) : Function.update (Function.update (x ∘ swap i j) i y) j z =
          Function.update (Function.update x i y) j z := by
        funext l; simp only [Function.update_apply, Function.comp, swap_apply_def]; /-> l : Fin 5  ⊢ (if l = j then z else if l = i then y else x (if l = i then j else if l = j then i else l)) = if l = j then z else if l = i then y else x l -/ split_ifs <;> rfl
      simp only [pm_apply, op_apply, symm_swap, u, Function.update_of_ne ij, Function.comp_apply,
        swap_apply_left, swap_apply_right, mul_left_comm (conj _) (g (x _)), integral_const_mul]
      --> ⊢ g (x j) * (g (x i) * ∫ (a : Space), (starRingEnd ℂ) (g a) * ∫ (y : Space), (starRingEnd ℂ) (g y) * F (Function.update (Function.update x i a) j y)) = g (x i) * (g (x j) * ∫ (a : Space), (starRingEnd ℂ) (g a) * ∫ (y : Space), (starRingEnd ℂ) (g y) * F (Function.update (Function.update x i a) j y))
      ring
    have b : op j g g (op i g g (pm (swap i j) F)) = op i g g (op j g g F) := by
      rw [op_pm, op_pm, swap_apply_left, swap_apply_right, a]
    have c := re_comm (op i g g F) (op j g g F)
    --> c : (⟪(op i g g) F, (op j g g) F⟫_ℂ).re = (⟪(op j g g) F, (op i g g) F⟫_ℂ).re
    rw [h i hi j hj ij.symm, map_neg, map_neg] at b
    --> b : -(op j g g) ((op i g g) F) = (op i g g) ((op j g g) F)
    rw [op_adj, op_adj, ← b, inner_neg_right, Complex.neg_re] at c
    --> c : -(⟪F, (op j g g) ((op i g g) F)⟫_ℂ).re = (⟪F, (op j g g) ((op i g g) F)⟫_ℂ).re
    rw [op_adj, ← b, inner_neg_right, Complex.neg_re]; /-> ⊢ -(⟪F, (op j g g) ((op i g g) F)⟫_ℂ).re = 0 -/ linarith
  --> e2 : ‖∑ i ∈ s, (op i g g) F‖ ^ 2 = ∑ i ∈ s, ‖(op i g g) F‖ ^ 2
  simp only [e1, ← mul_sum] at e2
  --> e2 : ‖∑ i ∈ s, (op i g g) F‖ ^ 2 = ‖g‖ ^ 2 * ∑ i ∈ s, (⟪F, (op i g g) F⟫_ℂ).re
  have c : (⟪F, ∑ i ∈ s, op i g g F⟫_ℂ).re ≤ _ := re_inner_le_norm (𝕜 := ℂ) F _
  --> c : (⟪F, ∑ i ∈ s, (op i g g) F⟫_ℂ).re ≤ ‖F‖ * ‖∑ i ∈ s, (op i g g) F‖
  rw [inner_sum, Complex.re_sum] at c
  --> c : ∑ i ∈ s, (⟪F, (op i g g) F⟫_ℂ).re ≤ ‖F‖ * ‖∑ i ∈ s, (op i g g) F‖
  generalize ∑ i ∈ s, (⟪F, op i g g F⟫_ℂ).re = t at *
  --> t : ℝ;  e2 : ‖∑ i ∈ s, (op i g g) F‖ ^ 2 = ‖g‖ ^ 2 * t;  c : t ≤ ‖F‖ * ‖∑ i ∈ s, (op i g g) F‖
  --> ⊢ t ≤ ‖g‖ ^ 2 * ‖F‖ ^ 2
  rcases le_or_gt t 0 with ht | ht
  --> ht : t ≤ 0
  · exact ht.trans (by positivity)
  --> ht : 0 < t
  have := pow_le_pow_left₀ ht.le c 2
  --> this : t ^ 2 ≤ (‖F‖ * ‖∑ i ∈ s, (op i g g) F‖) ^ 2
  rw [mul_pow, e2] at this
  --> this : t ^ 2 ≤ ‖F‖ ^ 2 * (‖g‖ ^ 2 * t)
  exact le_of_mul_le_mul_left (by linarith) ht

/-- The average over all relabellings of the electrons. -/
def av (q : Perm (Fin 5) → ℝ) : ℝ := (∑ π, q π) / 120
lemma av_add (p q) : av (fun π => p π + q π) = av p + av q := by simp only [av, sum_add_distrib, add_div]
lemma av_sub (p q) : av (fun π => p π - q π) = av p - av q := by simp only [av, sum_sub_distrib, sub_div]
lemma av_mul (c q) : av (fun π => c * q π) = c * av q := by simp only [av, ← mul_sum, mul_div_assoc]
lemma av_const (c) : av (fun _ => c) = c := by simp [av, Fintype.card_perm, Nat.factorial]
lemma av_sum {ι} (s : Finset ι) (q : ι → Perm (Fin 5) → ℝ) : av (fun π => ∑ i ∈ s, q i π) = ∑ i ∈ s, av (q i) := by
  simp only [av, ← sum_div]; /-> ⊢ (∑ x, ∑ i ∈ s, q i x) / 120 = (∑ i ∈ s, ∑ π, q i π) / 120 -/ rw [sum_comm]
lemma av_mono {p q} (h : ∀ π, p π ≤ q π) : av p ≤ av q := by unfold av; gcongr; /-> π : Perm (Fin 5);  a✝ : π ∈ univ  ⊢ p π ≤ q π -/ apply h
lemma av_right (q) (ρ) : av (fun π => q (π * ρ)) = av q :=
  congrArg (· / 120) (Equiv.sum_comp (Equiv.mulRight ρ) q)
lemma av_one (f : Fin 5 → ℝ) : av (fun π => f (π 0)) = (∑ i, f i) / 5 := by
  have : ∀ i : Fin 5, #{π : Perm (Fin 5) | π 0 = i} = 24 := by decide +kernel
  rw [av, ← sum_fiberwise' univ (fun π : Perm (Fin 5) => π 0) f]
  --> ⊢ (∑ j, ∑ i with i 0 = j, f j) / 120 = (∑ i, f i) / 5
  simp only [sum_const, this, nsmul_eq_mul, ← mul_sum]; push_cast; /-> ⊢ (24 * ∑ i, f i) / 120 = (∑ i, f i) / 5 -/ ring
lemma av_two (f : Fin 5 → Fin 5 → ℝ) :
    av (fun π => f (π 0) (π 1)) = (∑ i, ∑ j, if i = j then 0 else f i j) / 20 := by
  have : ∀ p : Fin 5 × Fin 5, #{π : Perm (Fin 5) | (π 0, π 1) = p} = if p.1 = p.2 then 0 else 6 := by
    decide +kernel
  rw [av, ← sum_fiberwise' univ (fun π : Perm (Fin 5) => (π 0, π 1)) fun p => f p.1 p.2]
  --> ⊢ (∑ j, ∑ i with (i 0, i 1) = j, f j.1 j.2) / 120 = (∑ i, ∑ j, if i = j then 0 else f i j) / 20
  simp only [sum_const, this, Fintype.sum_prod_type, sum_div]
  --> ⊢ ∑ x, ∑ i, (if x = i then 0 else 6) • f x i / 120 = ∑ x, ∑ i, (if x = i then 0 else f x i) / 20
  scg i _; scg j _; split_ifs <;> simp; /-> i : Fin 5;  x✝¹ : i ∈ univ;  j : Fin 5;  x✝ : j ∈ univ;  h✝ : ¬i = j  ⊢ 6 * f i j / 120 = f i j / 20 -/ ring
lemma av_op (g f) (F : DN 5) :
    av (fun π => (⟪cn g (pm π F), cn f (pm π F)⟫_ℂ).re) = (∑ i, (⟪F, op i g f F⟫_ℂ).re) / 5 := by
  simp only [ip_cn', ← op_zero, op_pm, ip_pm]; /-> ⊢ (av fun π => (⟪F, (op (π 0) g f) F⟫_ℂ).re) = (∑ i, (⟪F, (op i g f) F⟫_ℂ).re) / 5 -/ exact av_one fun i => (⟪F, op i g f F⟫_ℂ).re
def Anti (F : DN 5) : Prop := ∀ i j : Fin 5, i ≠ j → (i.val < 3 ↔ j.val < 3) → pm (swap i j) F = -F
lemma pauli (g) {F} (h : Anti F) : 5 * av (fun π => ‖cn g (pm π F)‖ ^ 2) ≤ 2 * ‖g‖ ^ 2 * ‖F‖ ^ 2 := by
  have a := pauli_cl g F {i | i.val < 3} fun i hi j hj ij => h i j ij (by simp at hi hj; /-> i j : Fin 5;  ij : i ≠ j;  hi : ↑i < 3;  hj : ↑j < 3  ⊢ ↑i < 3 ↔ ↑j < 3 -/ omega)
  --> a : ∑ i with ↑i < 3, (⟪F, (op i g g) F⟫_ℂ).re ≤ ‖g‖ ^ 2 * ‖F‖ ^ 2
  have b := pauli_cl g F {i | ¬ i.val < 3} fun i hi j hj ij => h i j ij (by simp at hi hj; /-> i j : Fin 5;  ij : i ≠ j;  hi : 3 ≤ ↑i;  hj : 3 ≤ ↑j  ⊢ ↑i < 3 ↔ ↑j < 3 -/ omega)
  --> b : ∑ i with ¬↑i < 3, (⟪F, (op i g g) F⟫_ℂ).re ≤ ‖g‖ ^ 2 * ‖F‖ ^ 2
  have := av_op g g F
  --> this : (av fun π => (⟪(cn g) ((pm π) F), (cn g) ((pm π) F)⟫_ℂ).re) = (∑ i, (⟪F, (op i g g) F⟫_ℂ).re) / 5
  simp only [re_self] at this
  --> this : (av fun π => ‖(cn g) ((pm π) F)‖ ^ 2) = (∑ i, (⟪F, (op i g g) F⟫_ℂ).re) / 5
  rw [this, ← sum_filter_add_sum_filter_not univ fun i : Fin 5 => i.val < 3]; /-> ⊢ 5 * ((∑ x with ↑x < 3, (⟪F, (op x g g) F⟫_ℂ).re + ∑ x with ¬↑x < 3, (⟪F, (op x g g) F⟫_ℂ).re) / 5) ≤ 2 * ‖g‖ ^ 2 * ‖F‖ ^ 2 -/ linarith

def BX (n M : ℕ) : Finset (Fin n → ℕ) := Fintype.piFinset fun _ => range M
@[simp] lemma mem_BX {M} {I : Fin n → ℕ} : I ∈ BX n M ↔ ∀ i, I i < M := by simp [BX]
lemma sum_BX {A} [AddCommMonoid A] (M) (f : (Fin (n + 1) → ℕ) → A) :
    ∑ I ∈ BX (n + 1) M, f I = ∑ p ∈ range M, ∑ I ∈ BX n M, f (Fin.cons p I) := by
  rw [← sum_product']
  --> ⊢ ∑ I ∈ BX (n + 1) M, f I = ∑ x ∈ range M ×ˢ BX n M, f (Fin.cons x.1 x.2)
  refine (sum_equiv (Fin.consEquiv fun _ => ℕ) ?_ fun _ _ => rfl).symm
  --> ⊢ ∀ (i : ℕ × (Fin n → ℕ)), i ∈ range M ×ˢ BX n M ↔ (Fin.consEquiv fun x => ℕ) i ∈ BX (n + 1) M
  simp [Fin.forall_fin_succ]
lemma sum_BX0 {A} [AddCommMonoid A] (M) (f : (Fin 0 → ℕ) → A) : ∑ I ∈ BX 0 M, f I = f ![] :=
  sum_eq_single_of_mem _ (by simp) fun b _ h => (h (Subsingleton.elim _ _)).elim
lemma sum_BX_pm {A} [AddCommMonoid A] (M) (π : Perm (Fin n)) (f : (Fin n → ℕ) → A) :
    ∑ I ∈ BX n M, f (I ∘ π) = ∑ I ∈ BX n M, f I := by
  refine sum_nbij' (· ∘ π) (· ∘ π.symm) ?_ ?_ ?_ ?_ ?_ <;> simp +contextual [Function.comp_def]
def pp (φ : ℕ → D1) (I : Fin n → ℕ) : DN n := pr (φ ∘ I)
lemma pp_cons (φ p) (I : Fin n → ℕ) : pp φ (Fin.cons p I) = ins (φ p) (pp φ I) := by
  rw [pp, Fin.comp_cons, pr_cons, pp]
lemma pm_pp (φ π) (I : Fin n → ℕ) : pm π (pp φ I) = pp φ (I ∘ π) := pm_pr _ _
variable {φ : ℕ → D1} {M : ℕ}
lemma ON.pp (h : ON (range M) φ) (n) : ON (BX n M) (pp φ) := by
  intro I hI J hJ
  --> I : Fin n → ℕ;  hI : I ∈ BX n M;  J : Fin n → ℕ;  hJ : J ∈ BX n M
  --> ⊢ ⟪HH.pp φ I, HH.pp φ J⟫_ℂ = if I = J then 1 else 0
  rw [mem_BX] at hI hJ
  --> hI : ∀ (i : Fin n), I i < M;  hJ : ∀ (i : Fin n), J i < M
  simp only [HH.pp, ip_pr, Function.comp_apply]
  --> ⊢ ∏ x, ⟪φ (I x), φ (J x)⟫_ℂ = if I = J then 1 else 0
  rw [prod_congr rfl fun i _ => h _ (mem_range.2 (hI i)) _ (mem_range.2 (hJ i))]
  --> ⊢ (∏ i, if I i = J i then 1 else 0) = if I = J then 1 else 0
  simp [prod_boole, funext_iff]
lemma cn_sum (h : ON (range M) φ) {p} (hp : p ∈ range M) (c : (Fin (n + 1) → ℕ) → ℂ) :
    cn (φ p) (∑ I ∈ BX (n + 1) M, c I • pp φ I) = ∑ I ∈ BX n M, c (Fin.cons p I) • pp φ I := by
  simp only [sum_BX, map_sum, map_smul, pp_cons, cn_ins]
  --> ⊢ ∑ x ∈ range M, ∑ x_1 ∈ BX n M, c (Fin.cons x x_1) • ⟪φ p, φ x⟫_ℂ • pp φ x_1 = …
  rw [sum_eq_single_of_mem p hp fun q hq e => by simp [h p hp q hq, e.symm], h p hp p hp]; /-> ⊢ ∑ x ∈ BX n M, c (Fin.cons p x) • (if p = p then 1 else 0) • pp φ x = ∑ I ∈ BX n M, c (Fin.cons p I) • pp φ I -/ simp
lemma cn_prj (h : ON (range M) φ) {p} (hp : p ∈ range M) (F : DN (n + 1)) :
    cn (φ p) (prj (BX (n + 1) M) (pp φ) F) = prj (BX n M) (pp φ) (cn (φ p) F) := by
  simp only [prj_apply, cn_sum h hp, ip_cn, pp_cons]
def rm (φ : ℕ → D1) (M : ℕ) (F : DN (n + 1)) := F - ∑ p ∈ range M, ins (φ p) (cn (φ p) F)
lemma cn_rm (h : ON (range M) φ) {p} (hp : p ∈ range M) (F : DN (n + 1)) : cn (φ p) (rm φ M F) = 0 := by
  simp only [rm, map_sub, map_sum, cn_ins]
  --> ⊢ (cn (φ p)) F - ∑ x ∈ range M, ⟪φ p, φ x⟫_ℂ • (cn (φ x)) F = 0
  rw [sum_eq_single_of_mem p hp fun q hq e => by simp [h p hp q hq, e.symm], h p hp p hp]; /-> ⊢ (cn (φ p)) F - (if p = p then 1 else 0) • (cn (φ p)) F = 0 -/ simp
lemma ip_rm (h : ON (range M) φ) (F G : DN (n + 1)) :
    ⟪rm φ M F, rm φ M G⟫_ℂ = ⟪F, G⟫_ℂ - ∑ p ∈ range M, ⟪cn (φ p) F, cn (φ p) G⟫_ℂ := by
  rw [rm.eq_1 φ M F, inner_sub_left, sum_inner, sum_eq_zero fun p hp => by
    --> p : ℕ;  hp : p ∈ range M  ⊢ ⟪(ins (φ p)) ((cn (φ p)) F), rm φ M G⟫_ℂ = 0
    rw [← ip_cn, cn_rm h hp, inner_zero_right]]
  --> ⊢ ⟪F, rm φ M G⟫_ℂ - 0 = ⟪F, G⟫_ℂ - ∑ p ∈ range M, ⟪(cn (φ p)) F, (cn (φ p)) G⟫_ℂ
  simp only [sub_zero, rm, inner_sub_right, inner_sum, ip_cn']
/-- A state outside the active space has at least one electron outside it. -/
lemma count_out (h : ON (range M) φ) (F : DN (n + 1)) :
    ∑ i, ∑ p ∈ range M, (⟪F, op i (φ p) (φ p) F⟫_ℂ).re ≤
      n * ‖F‖ ^ 2 + ∑ I ∈ BX (n + 1) M, ‖⟪pp φ I, F⟫_ℂ‖ ^ 2 := by
  induction n with
  | zero =>
    --> F : DN (0 + 1)
    --> ⊢ ∑ i, ∑ p ∈ range M, (⟪F, (op i (φ p) (φ p)) F⟫_ℂ).re ≤ ↑0 * ‖F‖ ^ 2 + ∑ I ∈ BX (0 + 1) M, ‖⟪pp φ I, F⟫_ℂ‖ ^ 2
    simp only [Fin.sum_univ_succ, Fin.sum_univ_zero, op_zero, ← ip_cn', sum_BX, sum_BX0, pp_cons, ← ip_cn,
      Nat.cast_zero, zero_mul, zero_add, add_zero]
    --> ⊢ ∑ x ∈ range M, (⟪(cn (φ x)) F, (cn (φ x)) F⟫_ℂ).re ≤ ∑ x ∈ range M, ‖⟪pp φ ![], (cn (φ x)) F⟫_ℂ‖ ^ 2
    refine sum_le_sum fun p _ => le_of_eq ?_
    --> p : ℕ;  x✝ : p ∈ range M  ⊢ (⟪(cn (φ p)) F, (cn (φ p)) F⟫_ℂ).re = ‖⟪pp φ ![], (cn (φ p)) F⟫_ℂ‖ ^ 2
    generalize cn (φ p) F = G
    --> G : DN 0  ⊢ (⟪G, G⟫_ℂ).re = ‖⟪pp φ ![], G⟫_ℂ‖ ^ 2
    have : G = G ![] • pp φ ![] := by ext x; /-> x : Cf 0  ⊢ G x = (G ![] • pp φ ![]) x -/ simp [pp, pr_apply, Subsingleton.elim x ![]]
    generalize G ![] = c at this
    --> c : ℂ;  this : G = c • pp φ ![]
    simp only [this, inner_smul_left, inner_smul_right, pp, ip_pr, Fin.prod_univ_zero, mul_one,
      mul_comm c, cre_self, one_mul]
  | succ n ih =>
    --> ih : ∀ (F : DN (n + 1)), ∑ i, ∑ p ∈ range M, (⟪F, (op i (φ p) (φ p)) F⟫_ℂ).re ≤ ↑n * ‖F‖ ^ 2 + ∑ I ∈ BX (n + 1) M, ‖⟪pp φ I, F⟫_ℂ‖ ^ 2
    --> F : DN (n + 1 + 1)  ⊢ … ≤ ↑(n + 1) * ‖F‖ ^ 2 + ∑ I ∈ BX (n + 1 + 1) M, ‖⟪pp φ I, F⟫_ℂ‖ ^ 2
    have b (i) (G : DN (n + 2)) : ∑ p ∈ range M, (⟪G, op i (φ p) (φ p) G⟫_ℂ).re ≤ (⟪G, G⟫_ℂ).re := by
      have := sq_nonneg ‖rm φ M (pm (swap 0 i) G)‖
      --> this : 0 ≤ ‖rm φ M ((pm (swap 0 i)) G)‖ ^ 2
      rw [← re_self, ip_rm h, ip_pm] at this
      --> this : 0 ≤ (⟪G, G⟫_ℂ - ∑ p ∈ range M, ⟪(cn (φ p)) ((pm (swap 0 i)) G), (cn (φ p)) ((pm (swap 0 i)) G)⟫_ℂ).re
      simpa only [op_ip, Complex.sub_re, Complex.re_sum, sub_nonneg] using this
    have c (i : Fin (n + 1)) (f) : op i.succ f f (rm φ M F) = rm φ M (op i.succ f f F) := by
      simp only [rm, map_sub, map_sum, op_ins, cn_op]
    have h1 := sum_le_sum fun (i : Fin (n + 1)) (_ : i ∈ univ) => b i.succ (rm φ M F)
    --> h1 : ∑ i, ∑ p ∈ range M, (⟪rm φ M F, (op i.succ (φ p) (φ p)) (rm φ M F)⟫_ℂ).re ≤ ∑ i, (⟪rm φ M F, rm φ M F⟫_ℂ).re
    have h2 := sum_le_sum fun p (_ : p ∈ range M) => ih (cn (φ p) F)
    --> h2 : ∑ i ∈ range M, ∑ i_1, ∑ p ∈ range M, (⟪(cn (φ i)) F, (op i_1 (φ p) (φ p)) ((cn (φ i)) F)⟫_ℂ).re ≤ ∑ i ∈ range M, (↑n * ‖(cn (φ i)) F‖ ^ 2 + ∑ I ∈ BX (n + 1) M, ‖⟪pp φ I, (cn (φ i)) F⟫_ℂ‖ ^ 2)
    simp only [c, ip_rm h, cn_op, Complex.sub_re, Complex.re_sum, sum_sub_distrib] at h1
    --> h1 : ∑ x, ∑ x_1 ∈ range M, (⟪F, (op x.succ (φ x_1) (φ x_1)) F⟫_ℂ).re - ∑ x, ∑ x_1 ∈ range M, ∑ i ∈ range M, (⟪(cn (φ i)) F, (op x (φ x_1) (φ x_1)) ((cn (φ i)) F)⟫_ℂ).re ≤ ∑ x, (⟪F, F⟫_ℂ).re - ∑ x, ∑ i ∈ range M, (⟪(cn (φ i)) F, (cn (φ i)) F⟫_ℂ).re
    simp only [re_self, sum_const, card_univ, Fintype.card_fin, nsmul_eq_mul] at h1
    --> h1 : … ≤ ↑(n + 1) * ‖F‖ ^ 2 - ↑(n + 1) * ∑ x ∈ range M, ‖(cn (φ x)) F‖ ^ 2
    rw [sum_comm, sum_congr rfl fun _ _ => sum_comm, sum_add_distrib, ← mul_sum] at h2
    --> h2 : ∑ x, ∑ y ∈ range M, ∑ x_1 ∈ range M, (⟪(cn (φ x_1)) F, (op x (φ y) (φ y)) ((cn (φ x_1)) F)⟫_ℂ).re ≤ ↑n * ∑ i ∈ range M, ‖(cn (φ i)) F‖ ^ 2 + ∑ x ∈ range M, ∑ I ∈ BX (n + 1) M, ‖⟪pp φ I, (cn (φ x)) F⟫_ℂ‖ ^ 2
    rw [Fin.sum_univ_succ, sum_BX]
    --> ⊢ ∑ p ∈ range M, (⟪F, (op 0 (φ p) (φ p)) F⟫_ℂ).re + ∑ i, ∑ p ∈ range M, (⟪F, (op i.succ (φ p) (φ p)) F⟫_ℂ).re ≤ ↑(n + 1) * ‖F‖ ^ 2 + ∑ p ∈ range M, ∑ I ∈ BX (n + 1) M, ‖⟪pp φ (Fin.cons p I), F⟫_ℂ‖ ^ 2
    simp only [op_zero, ← ip_cn', pp_cons, ← ip_cn, re_self]
    --> ⊢ ∑ x ∈ range M, ‖(cn (φ x)) F‖ ^ 2 + … ≤ ↑(n + 1) * ‖F‖ ^ 2 + ∑ x ∈ range M, ∑ x_1 ∈ BX (n + 1) M, ‖⟪pp φ x_1, (cn (φ x)) F⟫_ℂ‖ ^ 2
    push_cast at h1 ⊢; /-> h1 : … ≤ (↑n + 1) * ‖F‖ ^ 2 - (↑n + 1) * ∑ x ∈ range M, ‖(cn (φ x)) F‖ ^ 2  ⊢ … ≤ (↑n + 1) * ‖F‖ ^ 2 + … -/ linarith

def wq (φ : ℕ → D1) (M : ℕ) (f : D1) : ℝ := ‖f‖ ^ 2 - 3 / 4 * ∑ b ∈ range M, ‖⟪φ b, f⟫_ℂ‖ ^ 2
lemma wq_eq (h : ON (range M) φ) (f) :
    wq φ M f = ‖f - prj (range M) φ f‖ ^ 2 + 1 / 4 * ∑ b ∈ range M, ‖⟪φ b, f⟫_ℂ‖ ^ 2 := by
  rw [h.nrem, wq]; /-> ⊢ ‖f‖ ^ 2 - 3 / 4 * ∑ b ∈ range M, ‖⟪φ b, f⟫_ℂ‖ ^ 2 = ‖f‖ ^ 2 - ∑ i ∈ range M, ‖⟪φ i, f⟫_ℂ‖ ^ 2 + … -/ ring
lemma wq_nn (h : ON (range M) φ) (f) : 0 ≤ wq φ M f := by rw [wq_eq h]; /-> ⊢ 0 ≤ ‖f - (prj (range M) φ) f‖ ^ 2 + 1 / 4 * ∑ b ∈ range M, ‖⟪φ b, f⟫_ℂ‖ ^ 2 -/ positivity
lemma share0 (h : ON (range M) φ) (T : DN 4) (u : Fin 4 → (Fin 3 → ℕ) → D1)
    (hu : ∀ j I f, ⟪f, u j I⟫_ℂ = ⟪pr (Fin.cons f (φ ∘ I) ∘ swap 0 j), T⟫_ℂ) :
    ∑ j, ∑ I ∈ BX 3 M, wq φ M (u j I) ≤ ‖T‖ ^ 2 := by
  let q (a : Fin 4 × (Fin 3 → ℕ)) := u a.1 a.2 - prj (range M) φ (u a.1 a.2)
  let t (a : Fin 4 × (Fin 3 → ℕ)) := pr (Fin.cons (q a) (φ ∘ a.2) ∘ swap 0 a.1)
  have z (a) (g : Fin 4 → D1) (b) (hb : b < M) (e : g a.1 = φ b) : ⟪pr g, t a⟫_ℂ = 0 := by
    rw [ip_pr]; refine prod_eq_zero (mem_univ a.1) ?_
    --> ⊢ ⟪g a.1, (Fin.cons (q a) (φ ∘ a.2) ∘ ⇑(swap 0 a.1)) a.1⟫_ℂ = 0
    simp only [e, Function.comp_apply, swap_apply_right, Fin.cons_zero]; /-> ⊢ ⟪φ b, q a⟫_ℂ = 0 -/ exact h.rem0 _ (mem_range.2 hb)
  have same (j I J) (hI : I ∈ BX 3 M) (hJ : J ∈ BX 3 M) :
      ⟪t (j, I), t (j, J)⟫_ℂ = ⟪q (j, I), q (j, J)⟫_ℂ * if I = J then 1 else 0 := by
    simp only [t]
    --> ⊢ ⟪pr (Fin.cons (q (j, I)) (φ ∘ I) ∘ ⇑(swap 0 j)), pr (Fin.cons (q (j, J)) (φ ∘ J) ∘ ⇑(swap 0 j))⟫_ℂ = …
    rw [← pm_pr, ← pm_pr, ip_pm, pr_cons, pr_cons, ← ip_cn, cn_ins, inner_smul_right, ← h.pp 3 I hI J hJ]; /-> ⊢ ⟪q (j, I), q (j, J)⟫_ℂ * ⟪pr (φ ∘ I), pr (φ ∘ J)⟫_ℂ = ⟪q (j, I), q (j, J)⟫_ℂ * ⟪pp φ I, pp φ J⟫_ℂ -/ rfl
  have e1 := nsq_orth (s := univ ×ˢ BX 3 M) t <| by
    --> ⊢ ∀ i ∈ univ ×ˢ BX 3 M, ∀ j ∈ univ ×ˢ BX 3 M, j ≠ i → (⟪t i, t j⟫_ℂ).re = 0
    rintro ⟨i, I⟩ hI ⟨j, J⟩ hJ ne
    --> i : Fin 4;  I : Fin 3 → ℕ;  hI : (i, I) ∈ univ ×ˢ BX 3 M;  j : Fin 4;  J : Fin 3 → ℕ
    --> hJ : (j, J) ∈ univ ×ˢ BX 3 M;  ne : (j, J) ≠ (i, I)  ⊢ (⟪t (i, I), t (j, J)⟫_ℂ).re = 0
    replace hI := (mem_product.1 hI).2; replace hJ := (mem_product.1 hJ).2
    --> hI : (i, I).2 ∈ BX 3 M;  hJ : (j, J).2 ∈ BX 3 M
    by_cases e : j = i
    --> e : j = i
    · subst e; rw [same _ _ _ hI hJ, if_neg (by rintro rfl; exact ne rfl)]; /-> ne : (j, J) ≠ (j, I);  hI : (j, I).2 ∈ BX 3 M  ⊢ (⟪q (j, (j, I).2), q (j, (j, J).2)⟫_ℂ * 0).re = 0 -/ simp
    --> e : ¬j = i
    · obtain ⟨l, hl⟩ := Fin.exists_succ_eq.2 (show swap 0 i j ≠ 0 by simpa [swap_apply_eq_iff])
      --> l : Fin 3;  hl : l.succ = (swap 0 i) j
      rw [z (j, J) _ (I l) (mem_BX.1 hI l) (by simp only [Function.comp_apply, ← hl, Fin.cons_succ])]; /-> ⊢ Complex.re 0 = 0 -/ rfl
  --> e1 : ‖∑ i ∈ univ ×ˢ BX 3 M, t i‖ ^ 2 = ∑ i ∈ univ ×ˢ BX 3 M, ‖t i‖ ^ 2
  have e2 (a) (ha : a ∈ univ ×ˢ BX 3 M) : ‖t a‖ ^ 2 = ‖q a‖ ^ 2 := by
    rw [← re_self, same a.1 a.2 a.2 (mem_product.1 ha).2 (mem_product.1 ha).2, if_pos rfl, mul_one, re_self]
  have e3 (a) : (⟪t a, T - prj (BX 4 M) (pp φ) T⟫_ℂ).re = ‖q a‖ ^ 2 := by
    rw [inner_sub_right, ip_prj, sum_eq_zero fun J hJ => by
      --> J : Fin 4 → ℕ;  hJ : J ∈ BX 4 M  ⊢ (starRingEnd ℂ) ⟪pp φ J, t a⟫_ℂ * ⟪pp φ J, T⟫_ℂ = 0
      rw [pp, z a _ _ (mem_BX.1 hJ a.1) rfl]; simp, ← hu, ← re_self (q a)]
    --> ⊢ (⟪q a, u a.1 a.2⟫_ℂ - 0).re = (⟪q a, q a⟫_ℂ).re
    conv_rhs => rw [inner_sub_right, ip_prj, sum_eq_zero fun b hb => by rw [h.rem0 _ hb]; /-> b : ℕ;  hb : b ∈ range M  ⊢ (starRingEnd ℂ) 0 * ⟪φ b, u a.1 a.2⟫_ℂ = 0 -/ simp]
  have e4 (j) : ∑ I ∈ BX 3 M, ∑ b ∈ range M, ‖⟪φ b, u j I⟫_ℂ‖ ^ 2 = ∑ J ∈ BX 4 M, ‖⟪pp φ J, T⟫_ℂ‖ ^ 2 := by
    rw [← sum_BX_pm M (swap 0 j), sum_BX (n := 3), sum_comm]
    --> ⊢ ∑ y ∈ range M, ∑ x ∈ BX 3 M, ‖⟪φ y, u j x⟫_ℂ‖ ^ 2 = ∑ p ∈ range M, ∑ I ∈ BX 3 M, ‖⟪pp φ (Fin.cons p I ∘ ⇑(swap 0 j)), T⟫_ℂ‖ ^ 2
    simp only [hu, ← Fin.comp_cons]; /-> ⊢ ∑ x ∈ range M, ∑ x_1 ∈ BX 3 M, ‖⟪pr ((φ ∘ Fin.cons x x_1) ∘ ⇑(swap 0 j)), T⟫_ℂ‖ ^ 2 = … -/ rfl
  have := two_re (∑ a ∈ univ ×ˢ BX 3 M, t a) (T - prj (BX 4 M) (pp φ) T)
  --> this : 2 * (⟪∑ a ∈ univ ×ˢ BX 3 M, t a, T - (prj (BX 4 M) (pp φ)) T⟫_ℂ).re ≤ ‖∑ a ∈ univ ×ˢ BX 3 M, t a‖ ^ 2 + ‖T - (prj (BX 4 M) (pp φ)) T‖ ^ 2
  rw [e1, sum_congr rfl e2, (h.pp 4).nrem, sum_inner, Complex.re_sum] at this
  --> this : 2 * ∑ i ∈ univ ×ˢ BX 3 M, (⟪t i, T - (prj (BX 4 M) (pp φ)) T⟫_ℂ).re ≤ ∑ x ∈ univ ×ˢ BX 3 M, ‖q x‖ ^ 2 + (‖T‖ ^ 2 - ∑ i ∈ BX 4 M, ‖⟪pp φ i, T⟫_ℂ‖ ^ 2)
  simp only [e3, sum_product] at this
  --> this : 2 * ∑ x, ∑ y ∈ BX 3 M, ‖q (x, y)‖ ^ 2 ≤ ∑ x, ∑ y ∈ BX 3 M, ‖q (x, y)‖ ^ 2 + …
  simp only [wq_eq h, sum_add_distrib, ← mul_sum, e4, sum_const, card_univ, Fintype.card_fin, nsmul_eq_mul]
  --> ⊢ ∑ x, ∑ x_1 ∈ BX 3 M, ‖u x x_1 - (prj (range M) φ) (u x x_1)‖ ^ 2 + 1 / 4 * (↑4 * ∑ J ∈ BX 4 M, ‖⟪pp φ J, T⟫_ℂ‖ ^ 2) ≤ ‖T‖ ^ 2
  simp only [q] at this; push_cast; /-> this : 2 * ∑ x, ∑ x_1 ∈ BX 3 M, ‖u x x_1 - (prj (range M) φ) (u x x_1)‖ ^ 2 ≤ ∑ x, ∑ x_1 ∈ BX 3 M, ‖u x x_1 - (prj (range M) φ) (u x x_1)‖ ^ 2 + …  ⊢ … + 1 / 4 * (4 * ∑ J ∈ BX 4 M, ‖⟪pp φ J, T⟫_ℂ‖ ^ 2) ≤ ‖T‖ ^ 2 -/ linarith

/-- The share of the first electron's form that a pair may use. -/
def KF.S (K : KF) (φ : ℕ → D1) (M : ℕ) (u : D2) : ℝ≥0∞ := K.I fun e => wq φ M (conB e u)
lemma ip_pair (f g) (G : DN 3) (F) : ⟪ten f g, con G (spl2 F)⟫_ℂ = ⟪G, cn g (cn f F)⟫_ℂ := by
  rw [← con_flip, con2_eq]
lemma share (K : KF) (h : ON (range M) φ) (F : DN 5) :
    ∑ j : Fin 4, ∑ I ∈ BX 3 M, K.S φ M (con (pp φ I) (spl2 (pm (swap 1 j.succ) F))) ≤
      ∫⁻ z, K.k (sl z (spl F)) := by
  rw [K.amp]
  --> ⊢ … ≤ K.I fun e => ‖conB e (spl F)‖ ^ 2
  refine (sum_le_sum fun j _ => K.sum _ fun _ _ => wq_nn h _).trans
    ((K.sum _ fun _ _ => sum_nonneg fun _ _ => wq_nn h _).trans (K.mono fun e => ?_))
  --> e : Space →ᵇ ℂ
  --> ⊢ ∑ i, ∑ i_1 ∈ BX 3 M, wq φ M (conB e ((con (pp φ i_1)) (spl2 ((pm (swap 1 i.succ)) F)))) ≤ ‖conB e (spl F)‖ ^ 2
  refine share0 h _ _ fun j I f => ?_
  --> j : Fin 4;  I : Fin 3 → ℕ;  f : D1
  --> ⊢ ⟪f, conB e ((con (pp φ I)) (spl2 ((pm (swap 1 j.succ)) F)))⟫_ℂ = ⟪pr (Fin.cons f (φ ∘ I) ∘ ⇑(swap 0 j)), conB e (spl F)⟫_ℂ
  rw [ip_conB, ip_conB]; congr 1
  --> ⊢ (con f) … = (con (pr (Fin.cons f (φ ∘ I) ∘ ⇑(swap 0 j)))) (spl F)
  refine ext_inner_left ℂ fun g => ?_
  --> g : D1  ⊢ ⟪g, …⟫_ℂ = ⟪g, …⟫_ℂ
  rw [ip_con, ip_pair, ← con_flip, ← cn_def, ip_cn, ip_cn, ip_cn, ip_pm', pp]
  --> ⊢ ⟪(pm (swap 1 j.succ)⁻¹) ((ins g) ((ins f) (pr (φ ∘ I)))), F⟫_ℂ = ⟪(ins g) …, F⟫_ℂ
  simp only [← pr_cons, pm_pr]; congr 2; funext i
  --> i : Fin (3 + 1 + 1)
  --> ⊢ (Fin.cons g (Fin.cons f (φ ∘ I)) ∘ ⇑(swap 1 j.succ)⁻¹) i = Fin.cons g (Fin.cons f (φ ∘ I) ∘ ⇑(swap 0 j)) i
  fin_cases j <;> fin_cases i <;> rfl

lemma cons_aff (z : Cf n) (y : Space) :
    Fin.cons 0 z + ContinuousLinearMap.single ℝ (fun _ : Fin (n + 1) => Space) 0 y = Fin.cons y z := by
  funext i; /-> i : Fin (n + 1)  ⊢ (Fin.cons 0 z + (ContinuousLinearMap.single ℝ (fun x => Space) 0) y) i = Fin.cons y z i -/ cases i using Fin.cases <;> simp
lemma sm_sl {F : DN 5} (h : F ∈ Sm) (z) :
    sl z (spl F) ∈ Sm ∧ ∀ v, dv v (sl z (spl F)) = sl z (spl (dv (Pi.single 0 v) F)) := by
  have := sm_affine h (sl z (spl F)) (Fin.cons 0 z) (ContinuousLinearMap.single ℝ (fun _ : Fin 5 => Space) 0)
  --> this : (∀ (x : Space), ((sl z) (spl F)) x = F (Fin.cons 0 z + (ContinuousLinearMap.single ℝ (fun x => Space) 0) x)) → (∀ (x : Space), ‖x‖ ≤ ‖Fin.cons 0 z + (ContinuousLinearMap.single ℝ (fun x => Space) 0) x‖) → (sl z) (spl F) ∈ Sm ∧ ∀ (v x : Space), ((dv v) ((sl z) (spl F))) x = ((dv ((ContinuousLinearMap.single ℝ (fun x => Space) 0) v)) F) (Fin.cons 0 z + (ContinuousLinearMap.single ℝ (fun x => Space) 0) x)
  simp only [cons_aff, norm_cons] at this
  --> this : (∀ (x : Space), ((sl z) (spl F)) x = F (Fin.cons x z)) → (∀ (x : Space), ‖x‖ ≤ max ‖x‖ ‖z‖) → (sl z) (spl F) ∈ Sm ∧ ∀ (v x : Space), ((dv v) ((sl z) (spl F))) x = … (Fin.cons x z)
  have := this (fun _ => rfl) fun _ => le_max_left _ _
  --> this : (sl z) (spl F) ∈ Sm ∧ ∀ (v x : Space), ((dv v) ((sl z) (spl F))) x = ((dv ((ContinuousLinearMap.single ℝ (fun x => Space) 0) v)) F) (Fin.cons x z)
  exact ⟨this.1, fun v => D.ext (this.2 v)⟩
lemma sm_pm {F : DN 5} (h : F ∈ Sm) (π) :
    pm π F ∈ Sm ∧ ∀ i v, dv (Pi.single i v) (pm π F) = pm π (dv (Pi.single (π i) v) F) := by
  have := sm_affine h (pm π F) 0 (.pi fun i => .proj (π.symm i))
  simp only [zero_add] at this
  have := this (fun _ => rfl) (mpP π).2.2
  --> this : (pm π) F ∈ Sm ∧ ∀ (v x : Cf 5), ((dv v) ((pm π) F)) x = ((dv ((ContinuousLinearMap.pi fun i => ContinuousLinearMap.proj ((Equiv.symm π) i)) v)) F) ((ContinuousLinearMap.pi fun i => ContinuousLinearMap.proj ((Equiv.symm π) i)) x)
  refine ⟨this.1, fun i v => D.ext fun x => (this.2 _ x).trans ?_⟩
  --> i : Fin 5;  v : Space;  x : Fin 5 → Space
  --> ⊢ ((dv ((ContinuousLinearMap.pi fun i => ContinuousLinearMap.proj ((Equiv.symm π) i)) (Pi.single i v))) F) ((ContinuousLinearMap.pi fun i => ContinuousLinearMap.proj ((Equiv.symm π) i)) x) = ((pm π) ((dv (Pi.single (π i) v)) F)) x
  rw [pm_apply]; congr 3; funext j; /-> j : Fin 5  ⊢ … (Pi.single i v) j = Pi.single (π i) v j -/ simp [Pi.single_apply, symm_apply_eq]
def H0 (F : DN 5) : ℝ := ∫ z, (HO (sl z (spl F)) (sl z (spl F))).re
def V01 (F : DN 5) : ℝ := ∫ z, (W 0 (sl z (spl2 F)) (sl z (spl2 F))).re
lemma measV : Measurable Vn := by unfold Vn; /-> ⊢ Measurable fun x => ∑ A ∈ range 7, 1 / ‖x - v3 (Numerics.nuc A)‖ -/ fun_prop
lemma measK : Measurable fun p : Space × Space => kf 0 ‖p.1 - p.2‖ := by simp only [kf, if_true]; /-> ⊢ Measurable fun p => 1 / ‖p.1 - p.2‖ -/ fun_prop
lemma H0_eq {F : DN 5} (h : F ∈ Sm) : (Integrable fun z => (HO (sl z (spl F)) (sl z (spl F))).re) ∧
    H0 F = 1 / 2 * ∑ c, ‖dv (Pi.single 0 (ev c)) F‖ ^ 2 - ∫ x : Cf 5, Vn (x 0) * ‖F x‖ ^ 2 := by
  have I (c) (_ : c ∈ univ) := (nsq_sl (spl (dv (Pi.single 0 (ev c)) F))).1
  --> I : ∀ c ∈ univ, Integrable (fun z => ‖(sl z) (spl ((dv (Pi.single 0 (ev c))) F))‖ ^ 2) volume
  have I1 := (integrable_finset_sum _ I).const_mul (1 / 2)
  --> I1 : Integrable (fun x => 1 / 2 * ∑ i, ‖(sl x) (spl ((dv (Pi.single 0 (ev i))) F))‖ ^ 2) volume
  have I2 := wf_sl tameV measV (spl F)
  --> I2 : Integrable (fun z => (((wf tameV) ((sl z) (spl F))) ((sl z) (spl F))).re) volume ∧ ∫ (z : Cf 4), (((wf tameV) ((sl z) (spl F))) ((sl z) (spl F))).re = ∫ (p : Space × Cf 4), Vn p.1 * ‖(spl F) p‖ ^ 2
  simp only [H0, HO, LinearMap.sub_apply, Complex.sub_re, TT_self, (sm_sl h _).2]
  --> ⊢ Integrable (fun z => 1 / 2 * ∑ x, ‖(sl z) (spl ((dv (Pi.single 0 (ev x))) F))‖ ^ 2 - (((wf tameV) ((sl z) (spl F))) ((sl z) (spl F))).re) volume ∧ ∫ (z : Cf 4), 1 / 2 * ∑ x, ‖(sl z) (spl ((dv (Pi.single 0 (ev x))) F))‖ ^ 2 - (((wf tameV) ((sl z) (spl F))) ((sl z) (spl F))).re = …
  refine ⟨I1.sub I2.1, ?_⟩
  --> ⊢ ∫ (z : Cf 4), 1 / 2 * ∑ x, ‖(sl z) (spl ((dv (Pi.single 0 (ev x))) F))‖ ^ 2 - (((wf tameV) ((sl z) (spl F))) ((sl z) (spl F))).re = 1 / 2 * ∑ c, ‖(dv (Pi.single 0 (ev c))) F‖ ^ 2 - ∫ (x : Cf 5), Vn (x 0) * ‖F x‖ ^ 2
  have := measV; have := F.cont
  --> this✝ : Measurable Vn;  this : Continuous ⇑F
  rw [integral_sub I1 I2.1, I2.2, integral_const_mul, integral_finset_sum _ I,
    ← mp1.int (fun x : Cf 5 => Vn (x 0) * ‖F x‖ ^ 2) (Measurable.aestronglyMeasurable (by fun_prop))]
  --> ⊢ (1 / 2 * ∑ i, ∫ (a : Cf 4), ‖(sl a) (spl ((dv (Pi.single 0 (ev i))) F))‖ ^ 2) - ∫ (p : Space × Cf 4), Vn p.1 * ‖(spl F) p‖ ^ 2 = … - ∫ (x : Space × Cf 4), Vn (Fin.cons x.1 x.2 0) * ‖F (Fin.cons x.1 x.2)‖ ^ 2
  simp only [(nsq_sl _).2]
  --> ⊢ 1 / 2 * ∑ x, ‖spl ((dv (Pi.single 0 (ev x))) F)‖ ^ 2 - … = …
  simp only [← ip_self, spl, ip_pull]; /-> ⊢ 1 / 2 * ∑ x, (⟪(dv (Pi.single 0 (ev x))) F, (dv (Pi.single 0 (ev x))) F⟫_ℂ).re - ∫ (p : Space × Cf 4), Vn p.1 * ‖((pull ⋯) F) p‖ ^ 2 = 1 / 2 * ∑ x, (⟪(dv (Pi.single 0 (ev x))) F, (dv (Pi.single 0 (ev x))) F⟫_ℂ).re - … -/ rfl

abbrev R2 (M : ℕ) := range M ×ˢ range M
def m1 (φ : ℕ → D1) (M : ℕ) (F : DN 5) (A : ℕ → ℕ → ℝ) : ℝ :=
  av fun π => GQ (range M) A fun p => cn (φ p) (pm π F)
def m2 (φ : ℕ → D1) (M : ℕ) (F : DN 5) (V : ℕ × ℕ → ℕ × ℕ → ℝ) : ℝ :=
  av fun π => GQ (R2 M) V fun p => cn (φ p.2) (cn (φ p.1) (pm π F))

/-- From one- and two-electron inequalities to five electrons. -/
theorem lift5 (K : KF) {m : ℕ} (h : ON (range m) φ) (A V0 V1) (κ : ℝ) (g : ℕ → D1)
    (h1 : ∀ u ∈ Sm, ∃ r ≥ 0, K.k u ≤ .ofReal r ∧ r ≤ (HO u u).re + κ * ‖u‖ ^ 2 +
      ∑ j ∈ range 3, ‖⟪g j, u⟫_ℂ‖ ^ 2 - GQ (range M) A fun p => ⟪φ p, u⟫_ℂ)
    (hw : ∀ u, GQ (R2 M) V0 (fun p => ⟪ten (φ p.1) (φ p.2), u⟫_ℂ) ≤ (W 0 u u).re)
    (hs : ∀ u, .ofReal (GQ (R2 M) V1 (fun p => ⟪ten (φ p.1) (φ p.2), u⟫_ℂ) - (W 0 u u).re) ≤
      K.S φ m u + K.S φ m (sw u)) {F : DN 5} (hF : F ∈ Sm) (hA : Anti F) :
    5 * m1 φ M F A + 10 * m2 φ M F V0 + 10 * av (fun π => ∑ I ∈ BX 3 m,
      GQ (R2 M) (fun p q => V1 p q - V0 p q) fun p => ⟪pp φ I, cn (φ p.2) (cn (φ p.1) (pm π F))⟫_ℂ) ≤
    5 * av (fun π => H0 (pm π F)) + 10 * av (fun π => V01 (pm π F)) +
      (5 * κ + 2 * ∑ j ∈ range 3, ‖g j‖ ^ 2) * ‖F‖ ^ 2 := by
  let S (G : DN 5) (I : Fin 3 → ℕ) := K.S φ m (con (pp φ I) (spl2 G))
  let s (G : DN 5) := ∑ I ∈ BX 3 m, (S G I).toReal
  have a (G : DN 5) (hG : G ∈ Sm) : (∀ I ∈ BX 3 m, S G I ≠ ⊤) ∧ ∑ j : Fin 4, s (pm (swap 1 j.succ) G) ≤
      H0 G + κ * ‖G‖ ^ 2 + ∑ j ∈ range 3, ‖cn (g j) G‖ ^ 2 - GQ (range M) A fun p => cn (φ p) G := by
    have i1 := (H0_eq hG).1
    --> i1 : Integrable (fun z => ((HO ((sl z) (spl G))) ((sl z) (spl G))).re) volume
    have i2 := (nsq_sl (spl G)).1.const_mul κ
    --> i2 : Integrable (fun x => κ * ‖(sl x) (spl G)‖ ^ 2) volume
    have i3' (j) (_ : j ∈ range 3) := (cn (g j) G).rd.int_sq
    --> i3' : ∀ j ∈ range 3, Integrable (fun x => ‖((cn (g j)) G) x‖ ^ 2) volume
    have i3 := integrable_finset_sum _ i3'
    --> i3 : Integrable (fun a => ∑ i ∈ range 3, ‖((cn (g i)) G) a‖ ^ 2) volume
    have i4 := GQ_int (range M) A fun p => cn (φ p) G
    --> i4 : Integrable (fun x => GQ (range M) A fun i => ((cn (φ i)) G) x) volume ∧ (∫ (x : Cf 4), GQ (range M) A fun i => ((cn (φ i)) G) x) = GQ (range M) A fun p => (cn (φ p)) G
    choose r r0 r1 r2 using fun z => h1 _ (sm_sl hG z).1
    --> r : Cf 4 → ℝ;  r0 : ∀ (z : Cf 4), r z ≥ 0
    --> r1 : ∀ (z : Cf 4), K.k ((sl z) (spl G)) ≤ ENNReal.ofReal (r z)
    --> r2 : ∀ (z : Cf 4), r z ≤ ((HO ((sl z) (spl G))) ((sl z) (spl G))).re + κ * ‖(sl z) (spl G)‖ ^ 2 + ∑ j ∈ range 3, ‖⟪g j, (sl z) (spl G)⟫_ℂ‖ ^ 2 - GQ (range M) A fun p => ⟪φ p, (sl z) (spl G)⟫_ℂ
    simp only [ip_slc, ← cn_def] at r2
    --> r2 : ∀ (z : Cf 4), r z ≤ … + ∑ j ∈ range 3, ‖((cn (g j)) G) z‖ ^ 2 - GQ (range M) A fun p => ((cn (φ p)) G) z
    have nn := fun z => (r0 z).le.trans (r2 z)
    --> nn : ∀ (z : Cf 4), 0 ≤ ((HO ((sl z) (spl G))) ((sl z) (spl G))).re + κ * ‖(sl z) (spl G)‖ ^ 2 + ∑ j ∈ range 3, ‖((cn (g j)) G) z‖ ^ 2 - GQ (range M) A fun p => ((cn (φ p)) G) z
    have le := ((share K h G).trans (lintegral_mono fun z => (r1 z).trans (ENNReal.ofReal_le_ofReal (r2 z))))
    --> le : ∑ j, ∑ I ∈ BX 3 m, K.S φ m ((con (pp φ I)) (spl2 ((pm (swap 1 j.succ)) G))) ≤ ∫⁻ (a : Cf 4), ENNReal.ofReal (((HO ((sl a) (spl G))) ((sl a) (spl G))).re + κ * ‖(sl a) (spl G)‖ ^ 2 + ∑ j ∈ range 3, ‖((cn (g j)) G) a‖ ^ 2 - GQ (range M) A fun p => ((cn (φ p)) G) a)
    rw [← ofReal_integral_eq_lintegral_ofReal (by exact ((i1.add i2).add i3).sub i4.1) (.of_forall nn)] at le
    --> le : … ≤ ENNReal.ofReal (∫ (x : Cf 4), ((HO ((sl x) (spl G))) ((sl x) (spl G))).re + κ * ‖(sl x) (spl G)‖ ^ 2 + ∑ j ∈ range 3, ‖((cn (g j)) G) x‖ ^ 2 - GQ (range M) A fun p => ((cn (φ p)) G) x)
    have fin := ne_top_of_le_ne_top ENNReal.ofReal_ne_top le
    --> fin : ∑ j, ∑ I ∈ BX 3 m, K.S φ m ((con (pp φ I)) (spl2 ((pm (swap 1 j.succ)) G))) ≠ ∞
    have le := ENNReal.toReal_le_of_le_ofReal (integral_nonneg nn) le
    --> le : (∑ j, …).toReal ≤ ∫ (x : Cf 4), …
    rw [ENNReal.sum_ne_top] at fin
    --> fin : ∀ a ∈ univ, ∑ I ∈ BX 3 m, K.S φ m ((con (pp φ I)) (spl2 ((pm (swap 1 a.succ)) G))) ≠ ∞
    rw [ENNReal.toReal_sum fin, sum_congr rfl fun j hj => ENNReal.toReal_sum (ENNReal.sum_ne_top.1 (fin j hj)),
      integral_sub (by exact (i1.add i2).add i3) i4.1, integral_add (by exact i1.add i2) i3,
      integral_add i1 i2, i4.2, integral_const_mul, (nsq_sl _).2, integral_finset_sum _ i3',
      ← ip_self (spl G), spl, ip_pull, ip_self] at le
    --> le : ∑ j, ∑ a ∈ BX 3 m, (K.S φ m ((con (pp φ a)) (spl2 ((pm (swap 1 j.succ)) G)))).toReal ≤ ((∫ (a : Cf 4), ((HO ((sl a) ((pull ⋯) G))) ((sl a) ((pull ⋯) G))).re) + κ * ‖G‖ ^ 2 + ∑ i ∈ range 3, ∫ (a : Cf 4), ‖((cn (g i)) G) a‖ ^ 2) - GQ (range M) A fun p => (cn (φ p)) G
    simp only [← nsq] at le
    --> le : … ≤ … + ∑ x ∈ range 3, ‖(cn (g x)) G‖ ^ 2 - …
    refine ⟨?_, le⟩
    --> ⊢ ∀ I ∈ BX 3 m, S G I ≠ ∞
    have := ENNReal.sum_ne_top.1 (fin 0 (mem_univ _))
    --> this : ∀ a ∈ BX 3 m, K.S φ m ((con (pp φ a)) (spl2 ((pm (swap 1 (Fin.succ 0))) G))) ≠ ∞
    rwa [show swap (1 : Fin 5) (Fin.succ 0) = 1 from swap_self _, pm_one] at this
  have b (G : DN 5) (hG : G ∈ Sm) : GQ (R2 M) V0 (fun p => cn (φ p.2) (cn (φ p.1) G)) + ∑ I ∈ BX 3 m,
      GQ (R2 M) (fun p q => V1 p q - V0 p q) (fun p => ⟪pp φ I, cn (φ p.2) (cn (φ p.1) G)⟫_ℂ) ≤
      V01 G + (s G + s (pm (swap 0 1) G)) := by
    have b1 := bessel_form (tameK 0) measK (h.pp 3) _ _ _ hw (spl2 G)
    --> b1 : (GQ (R2 M) V0 fun k => (con ((ten (φ k.1)) (φ k.2))) (sw (spl2 G))) + ∑ i ∈ BX 3 m, ((((wf ⋯) ((con (pp φ i)) (spl2 G))) ((con (pp φ i)) (spl2 G))).re - GQ (R2 M) V0 fun k => ⟪(ten (φ k.1)) (φ k.2), (con (pp φ i)) (spl2 G)⟫_ℂ) ≤ ∫ (z : Cf 3), (((wf ⋯) ((sl z) (spl2 G))) ((sl z) (spl2 G))).re
    have e (g : DN 3) : sw (con g (spl2 G)) = con g (spl2 (pm (swap 0 1) G)) := by
      ext p; simp only [sw_apply, con_apply, spl2_apply, pm_apply]
      --> p : Space × Space
      --> ⊢ ∫ (y : Cf 3), (starRingEnd ℂ) (g y) * G (Fin.cons p.2 (Fin.cons p.1 y)) = ∫ (y : Cf 3), (starRingEnd ℂ) (g y) * G (Fin.cons p.1 (Fin.cons p.2 y) ∘ ⇑(Equiv.symm (swap 0 1)))
      congr 1; funext z; congr 2; funext i; /-> z : Cf 3;  i : Fin (4 + 1)  ⊢ Fin.cons p.2 (Fin.cons p.1 z) i = (Fin.cons p.1 (Fin.cons p.2 z) ∘ ⇑(Equiv.symm (swap 0 1))) i -/ fin_cases i <;> rfl
    have b2 (I) (hI : I ∈ BX 3 m) : GQ (R2 M) V1 (fun p => ⟪ten (φ p.1) (φ p.2), con (pp φ I) (spl2 G)⟫_ℂ) -
        (W 0 (con (pp φ I) (spl2 G)) (con (pp φ I) (spl2 G))).re ≤
        (S G I).toReal + (S (pm (swap 0 1) G) I).toReal := by
      have f1 := (a G hG).1 I hI; have f2 := (a _ (sm_pm hG (swap 0 1)).1).1 I hI
      --> f1 : S G I ≠ ∞;  f2 : S ((pm (swap 0 1)) G) I ≠ ∞
      rw [← ENNReal.toReal_add f1 f2, ← ENNReal.ofReal_le_iff_le_toReal (ENNReal.add_ne_top.2 ⟨f1, f2⟩)]
      --> ⊢ ENNReal.ofReal (… - …) ≤ S G I + S ((pm (swap 0 1)) G) I
      simp only [S, ← e]; /-> ⊢ … ≤ K.S φ m ((con (pp φ I)) (spl2 G)) + K.S φ m (sw ((con (pp φ I)) (spl2 G))) -/ exact hs _
    have b2 := sum_le_sum b2
    --> b2 : ∑ i ∈ BX 3 m, ((GQ (R2 M) V1 fun p => ⟪(ten (φ p.1)) (φ p.2), (con (pp φ i)) (spl2 G)⟫_ℂ) - (((W 0) ((con (pp φ i)) (spl2 G))) ((con (pp φ i)) (spl2 G))).re) ≤ ∑ i ∈ BX 3 m, ((S G i).toReal + (S ((pm (swap 0 1)) G) i).toReal)
    simp only [con2_eq, ip_pair, sum_sub_distrib, sum_add_distrib, GQ_sub, W, V01, s] at b1 b2 ⊢
    --> b1 : (GQ (R2 M) V0 fun k => (cn (φ k.2)) ((cn (φ k.1)) G)) + (∑ x ∈ BX 3 m, (((wf ⋯) ((con (pp φ x)) (spl2 G))) ((con (pp φ x)) (spl2 G))).re - ∑ x ∈ BX 3 m, GQ (R2 M) V0 fun k => ⟪pp φ x, (cn (φ k.2)) ((cn (φ k.1)) G)⟫_ℂ) ≤ …
    --> b2 : (∑ x ∈ BX 3 m, GQ (R2 M) V1 fun p => ⟪pp φ x, (cn (φ p.2)) ((cn (φ p.1)) G)⟫_ℂ) - ∑ x ∈ BX 3 m, (((wf ⋯) ((con (pp φ x)) (spl2 G))) ((con (pp φ x)) (spl2 G))).re ≤ ∑ x ∈ BX 3 m, (S G x).toReal + ∑ x ∈ BX 3 m, (S ((pm (swap 0 1)) G) x).toReal
    --> ⊢ … + ((∑ x ∈ BX 3 m, GQ (R2 M) V1 fun p => ⟪pp φ x, (cn (φ p.2)) ((cn (φ p.1)) G)⟫_ℂ) - ∑ x ∈ BX 3 m, GQ (R2 M) V0 fun p => ⟪pp φ x, (cn (φ p.2)) ((cn (φ p.1)) G)⟫_ℂ) ≤ (∫ (z : Cf 3), (((wf ⋯) ((sl z) (spl2 G))) ((sl z) (spl2 G))).re) + (∑ I ∈ BX 3 m, (S G I).toReal + ∑ I ∈ BX 3 m, (S ((pm (swap 0 1)) G) I).toReal)
    linarith
  have a := av_mono fun π => (a _ (sm_pm hF π).1).2
  --> a : (av fun π => ∑ j, s ((pm (swap 1 j.succ)) ((pm π) F))) ≤ av fun π => H0 ((pm π) F) + κ * ‖(pm π) F‖ ^ 2 + ∑ j ∈ range 3, ‖(cn (g j)) ((pm π) F)‖ ^ 2 - GQ (range M) A fun p => (cn (φ p)) ((pm π) F)
  have b := av_mono fun π => b _ (sm_pm hF π).1
  --> b : (av fun π => (GQ (R2 M) V0 fun p => (cn (φ p.2)) ((cn (φ p.1)) ((pm π) F))) + ∑ I ∈ BX 3 m, GQ (R2 M) (fun p q => V1 p q - V0 p q) fun p => ⟪pp φ I, (cn (φ p.2)) ((cn (φ p.1)) ((pm π) F))⟫_ℂ) ≤ av fun π => V01 ((pm π) F) + (s ((pm π) F) + s ((pm (swap 0 1)) ((pm π) F)))
  have c := sum_le_sum fun j (_ : j ∈ range 3) => pauli (g j) hA
  --> c : (∑ i ∈ range 3, 5 * av fun π => ‖(cn (g i)) ((pm π) F)‖ ^ 2) ≤ ∑ i ∈ range 3, 2 * ‖g i‖ ^ 2 * ‖F‖ ^ 2
  simp only [av_add, av_sub, av_sum, pm_pm, av_right fun π => s (pm π F), nsq_pm, av_const, sum_const,
    card_univ, Fintype.card_fin, nsmul_eq_mul, ← mul_sum, ← sum_mul, m1, m2] at a b c ⊢
  --> a : (↑4 * av fun π => s ((pm π) F)) ≤ ((av fun π => H0 ((pm π) F)) + κ * ‖F‖ ^ 2 + ∑ i ∈ range 3, av fun π => ‖(cn (g i)) ((pm π) F)‖ ^ 2) - av fun π => …
  --> b : ((av fun π => GQ (R2 M) V0 …) + ∑ i ∈ BX 3 m, av fun π => GQ (R2 M) (fun p q => V1 p q - V0 p q) fun p => ⟪pp φ i, …⟫_ℂ) ≤ (av fun π => V01 ((pm π) F)) + ((av fun π => s ((pm π) F)) + av fun π => s ((pm π) F))
  --> c : (5 * ∑ i ∈ range 3, av fun π => ‖(cn (g i)) ((pm π) F)‖ ^ 2) ≤ (2 * ∑ i ∈ range 3, ‖g i‖ ^ 2) * ‖F‖ ^ 2
  --> ⊢ (((5 * av fun π => GQ (range M) A fun p => (cn (φ p)) ((pm π) F)) + 10 * av fun π => GQ (R2 M) V0 fun p => …) + 10 * ∑ i ∈ BX 3 m, av fun π => GQ (R2 M) (fun p q => V1 p q - V0 p q) fun p => ⟪pp φ i, (cn (φ p.2)) ((cn (φ p.1)) ((pm π) F))⟫_ℂ) ≤ …
  push_cast at a; /-> a : (4 * av fun π => s ((pm π) F)) ≤ (… + ∑ x ∈ range 3, av fun π => ‖(cn (g x)) ((pm π) F)‖ ^ 2) - … -/ linarith

/-! ### The energy -/
open Numerics
lemma nuclei_eq : nuclei = (List.range 7).map fun A => (1, v3 (nuc A)) := by
  simp only [nuclei, List.range_succ_eq_map, List.map, List.range_zero, List.cons.injEq, Prod.mk.injEq,
    true_and, and_true]
  --> ⊢ !₂[1.293, 1.622, 0] = v3 (nuc 0) ∧ !₂[-0.462, 2.022, 0] = v3 (nuc (Nat.succ 0)) ∧ !₂[-1.869, 0.9, 0] = v3 (nuc (Nat.succ 0).succ) ∧ !₂[-1.869, -0.9, 0] = v3 (nuc (Nat.succ 0).succ.succ) ∧ !₂[-0.462, -2.022, 0] = v3 (nuc (Nat.succ 0).succ.succ.succ) ∧ !₂[1.293, -1.622, 0] = v3 (nuc (Nat.succ 0).succ.succ.succ.succ) ∧ !₂[2.074, 0, 0] = v3 (nuc (Nat.succ 0).succ.succ.succ.succ.succ)
  refine ⟨?_, ?_, ?_, ?_, ?_, ?_, ?_⟩ <;> ext c <;> fin_cases c <;> simp [nuc]
lemma rep_eq : nuclearRepulsion nuclei = eNuc := by
  simp only [eNuc, ← v3_dd, Real.sqrt_sq (norm_nonneg _)]
  --> ⊢ nuclearRepulsion nuclei = ∑ x ∈ range 7, ∑ x_1 ∈ range x, 1 / ‖v3 (nuc x_1) - v3 (nuc x)‖
  simp [nuclei_eq, List.range_succ_eq_map, nuclearRepulsion, sum_range_succ]; ring
def pot (x : Cf 5) : ℝ := coulomb nuclei x + nuclearRepulsion nuclei
def pot0 (x : Cf 5) : ℝ := 10 * kf 0 ‖x 0 - x 1‖ + -5 * Vn (x 0) + eNuc
lemma pot_eq (x) : pot x = av fun π => pot0 (x ∘ π) := by
  simp only [pot0, av_add, av_mul, av_const, Function.comp, av_two fun i j => kf 0 ‖x i - x j‖,
    av_one fun i => Vn (x i), pot, rep_eq, coulomb]
  --> ⊢ ∑ i, (∑ j < i, 1 / ‖x i - x j‖ - (List.map (fun n => n.1 / ‖x i - n.2‖) nuclei).sum) + eNuc = 10 * ((∑ i, ∑ j, if i = j then 0 else kf 0 ‖x i - x j‖) / 20) + -5 * ((∑ i, Vn (x i)) / 5) + eNuc
  have e (y : Space) : (nuclei.map fun n => n.1 / ‖y - n.2‖).sum = Vn y := by
    simp [nuclei_eq, List.range_succ_eq_map, Vn, sum_range_succ]; /-> ⊢ ‖y - v3 (nuc 0)‖⁻¹ + (‖y - v3 (nuc 1)‖⁻¹ + (‖y - v3 (nuc 2)‖⁻¹ + (‖y - v3 (nuc 3)‖⁻¹ + (‖y - v3 (nuc 4)‖⁻¹ + (‖y - v3 (nuc 5)‖⁻¹ + ‖y - v3 (nuc 6)‖⁻¹))))) = ‖y - v3 (nuc 0)‖⁻¹ + ‖y - v3 (nuc 1)‖⁻¹ + ‖y - v3 (nuc 2)‖⁻¹ + ‖y - v3 (nuc 3)‖⁻¹ + ‖y - v3 (nuc 4)‖⁻¹ + ‖y - v3 (nuc 5)‖⁻¹ + ‖y - v3 (nuc 6)‖⁻¹ -/ ring
  simp only [e, ← filter_gt_eq_Iio, sum_filter]
  --> ⊢ ∑ x_1, ((∑ a, if a < x_1 then 1 / ‖x x_1 - x a‖ else 0) - Vn (x x_1)) + eNuc = …
  simp [Fin.sum_univ_five, kf]
  simp only [norm_sub_rev]; ring
lemma tameV5 : Tame fun x : Cf 5 => Vn (x 0) :=
  mp1.tame (w := fun x : Cf 5 => Vn (x 0)) (measV.comp (by fun_prop)) (by
    --> ⊢ Tame fun x => Vn (Fin.cons x.1 x.2 0)
    simpa only [Fin.cons_zero] using tameV.fst (Z := Cf 4) measV)
lemma tameK5 : Tame fun x : Cf 5 => kf 0 ‖x 0 - x 1‖ :=
  mp2.tame (w := fun x : Cf 5 => kf 0 ‖x 0 - x 1‖) (by simp only [kf, if_true]; fun_prop) (by
    --> ⊢ Tame fun x => kf 0 ‖Fin.cons x.1.1 (Fin.cons x.1.2 x.2) 0 - Fin.cons x.1.1 (Fin.cons x.1.2 x.2) 1‖
    simpa only [Fin.cons_zero, Fin.cons_one] using (tameK 0).fst (Z := Cf 3) measK)
lemma tameC5 (c : ℝ) : Tame fun _ : Cf 5 => c := Tame.bdd continuous_const _ fun _ => le_rfl
lemma tame_pot0 (π : Perm (Fin 5)) : Tame fun x : Cf 5 => pot0 (x ∘ π) := by
  refine (mpP π).tame (w := fun x : Cf 5 => pot0 (x ∘ π)) ?_ ?_
  --> ⊢ Measurable fun x => pot0 (x ∘ ⇑π)
  · have := measV; simp only [pot0, kf, if_true, Function.comp]; /-> this : Measurable Vn  ⊢ Measurable fun x => 10 * (1 / ‖x (π 0) - x (π 1)‖) + -5 * Vn (x (π 0)) + eNuc -/ fun_prop
  --> ⊢ Tame fun x => pot0 ((x ∘ ⇑(Equiv.symm π)) ∘ ⇑π)
  · simpa only [pot0, Function.comp, symm_apply_apply] using
      ((tameK5.cmul 10).add (tameV5.cmul (-5))).add (tameC5 eNuc)
lemma tame_pot : Tame pot := by
  rw [funext pot_eq]; simp only [av, div_eq_inv_mul]; /-> ⊢ Tame fun x => 120⁻¹ * ∑ x_1, pot0 (x ∘ ⇑x_1) -/ exact (Tame.sum _ fun π _ => tame_pot0 π).cmul _
def En (F : DN 5) : ℝ := 1 / 2 * ∑ i, ∑ c, ‖dv (Pi.single i (ev c)) F‖ ^ 2 + ∫ x, pot x * ‖F x‖ ^ 2
lemma En_eq {F : DN 5} (h : F ∈ Sm) :
    En F = 5 * av (fun π => H0 (pm π F)) + 10 * av (fun π => V01 (pm π F)) + eNuc * ‖F‖ ^ 2 := by
  have e (G : DN 5) : ∫ x, pot0 x * ‖G x‖ ^ 2 =
      10 * V01 G + -5 * (∫ x : Cf 5, Vn (x 0) * ‖G x‖ ^ 2) + eNuc * ‖G‖ ^ 2 := by
    have i1 := (tameK5.sq G.rd).const_mul 10; have i2 := (tameV5.sq G.rd).const_mul (-5)
    --> i1 : Integrable (fun x => 10 * (kf 0 ‖x 0 - x 1‖ * ‖G x‖ ^ 2)) volume
    --> i2 : Integrable (fun x => -5 * (Vn (x 0) * ‖G x‖ ^ 2)) volume
    simp only [pot0, add_mul, mul_assoc]
    --> ⊢ ∫ (x : Cf 5), 10 * (kf 0 ‖x 0 - x 1‖ * ‖G x‖ ^ 2) + -5 * (Vn (x 0) * ‖G x‖ ^ 2) + eNuc * ‖G x‖ ^ 2 = …
    rw [integral_add (by exact i1.add i2) (G.rd.int_sq.const_mul _), integral_add i1 i2, V01, W,
      (wf_sl _ measK _).2, nsq]
    --> ⊢ ((∫ (a : Cf 5), 10 * (kf 0 ‖a 0 - a 1‖ * ‖G a‖ ^ 2)) + ∫ (a : Cf 5), -5 * (Vn (a 0) * ‖G a‖ ^ 2)) + ∫ (a : Cf 5), eNuc * ‖G a‖ ^ 2 = ((10 * ∫ (p : (Space × Space) × Cf 3), kf 0 ‖p.1.1 - p.1.2‖ * ‖(spl2 G) p‖ ^ 2) + …) + eNuc * ∫ (x : Cf 5), ‖G x‖ ^ 2
    simp only [integral_const_mul]
    --> ⊢ ((10 * ∫ (a : Cf 5), kf 0 ‖a 0 - a 1‖ * ‖G a‖ ^ 2) + -5 * ∫ (a : Cf 5), Vn (a 0) * ‖G a‖ ^ 2) + eNuc * ∫ (a : Cf 5), ‖G a‖ ^ 2 = … + eNuc * ∫ (a : Cf 5), ‖G a‖ ^ 2
    rw [← mp2.int _ (tameK5.sq G.rd).1]; /-> ⊢ ((10 * ∫ (x : (Space × Space) × Cf 3), kf 0 ‖Fin.cons x.1.1 (Fin.cons x.1.2 x.2) 0 - Fin.cons x.1.1 (Fin.cons x.1.2 x.2) 1‖ * ‖G (Fin.cons x.1.1 (Fin.cons x.1.2 x.2))‖ ^ 2) + …) + eNuc * ∫ (a : Cf 5), ‖G a‖ ^ 2 = … -/ rfl
  have e2 (π : Perm (Fin 5)) : ∫ x, pot0 (x ∘ π) * ‖F x‖ ^ 2 = ∫ x, pot0 x * ‖pm π F x‖ ^ 2 := by
    rw [← (mpP π).int _ ((tame_pot0 π).sq F.rd).1]; /-> ⊢ ∫ (x : Cf 5), pot0 ((x ∘ ⇑(Equiv.symm π)) ∘ ⇑π) * ‖F (x ∘ ⇑(Equiv.symm π))‖ ^ 2 = … -/ simp [Function.comp_def]
  have e3 : ∫ x, pot x * ‖F x‖ ^ 2 = av fun π => ∫ x, pot0 (x ∘ π) * ‖F x‖ ^ 2 := by
    simp only [pot_eq, av, div_mul_eq_mul_div, sum_mul, integral_div]
    --> ⊢ (∫ (a : Cf 5), ∑ i, pot0 (a ∘ ⇑i) * ‖F a‖ ^ 2) / 120 = (∑ x, ∫ (x_1 : Fin 5 → Space), pot0 (x_1 ∘ ⇑x) * ‖F x_1‖ ^ 2) / 120
    rw [integral_finset_sum _ fun π _ => (tame_pot0 π).sq F.rd]
  simp only [En, e3, e2, e, (H0_eq (sm_pm h _).1).2, (sm_pm h _).2, nsq_pm, av_add, av_sub, av_mul, av_const,
    av_one fun i => ∑ c, ‖dv (Pi.single i (ev c)) F‖ ^ 2]
  --> ⊢ 1 / 2 * ∑ i, ∑ c, ‖(dv (Pi.single i (ev c))) F‖ ^ 2 + (((10 * av fun π => V01 ((pm π) F)) + -5 * av fun π => ∫ (x : Cf 5), Vn (x 0) * ‖((pm π) F) x‖ ^ 2) + eNuc * ‖F‖ ^ 2) = (5 * (1 / 2 * ((∑ i, ∑ c, ‖(dv (Pi.single i (ev c))) F‖ ^ 2) / 5) - av fun π => ∫ (x : Cf 5), Vn (x 0) * ‖((pm π) F) x‖ ^ 2) + 10 * av fun π => V01 ((pm π) F)) + eNuc * ‖F‖ ^ 2
  ring
end NBody

/-! ## Poincaré's inequality on boxes -/
section Cells
open Real Numerics

lemma poin1R {a b : ℝ} (hab : a < b) {f f' : ℝ → ℝ} (hd : ∀ x, HasDerivAt f (f' x) x) (hc : Continuous f') :
    ∫ x in a..b, f x ^ 2 ≤ (∫ x in a..b, f x) ^ 2 / (b - a) + ((b - a) / 3.14) ^ 2 * ∫ x in a..b, f' x ^ 2 := …  -- left out, as it's proved elsewhere

section II
variable {V : Type} [NormedAddCommGroup V] [NormedSpace ℝ V]
def II (a b : ℝ) (f : ℝ → V) : V := ∫ x in a..b, f x
@[fun_prop] lemma II_cont {X} [TopologicalSpace X] (a b) {f : X → ℝ → V}
    (h : Continuous fun p : X × ℝ => f p.1 p.2) : Continuous fun x => II a b fun t => f x t :=
  intervalIntegral.continuous_parametric_intervalIntegral_of_continuous' h a b
lemma II_add {a b} {f g : ℝ → ℝ} (hf : Continuous f) (hg : Continuous g) :
    II a b (fun x => f x + g x) = II a b f + II a b g :=
  intervalIntegral.integral_add (hf.intervalIntegrable _ _) (hg.intervalIntegrable _ _)
lemma II_mul (a b c) (f : ℝ → ℝ) : II a b (fun x => c * f x) = c * II a b f :=
  intervalIntegral.integral_const_mul _ _
lemma II_mono {a b} (h : a ≤ b) {f g : ℝ → ℝ} (e : ∀ x, f x ≤ g x) (hf : Continuous f := by fun_prop)
    (hg : Continuous g := by fun_prop) : II a b f ≤ II a b g :=
  intervalIntegral.integral_mono h (hf.intervalIntegrable _ _) (hg.intervalIntegrable _ _) e
lemma II_adj {a b c} {f : ℝ → ℝ} (hf : Continuous f) : II a b f + II b c f = II a c f :=
  intervalIntegral.integral_add_adjacent_intervals (hf.intervalIntegrable _ _) (hf.intervalIntegrable _ _)
lemma II_swap (a b c d) {f : ℝ → ℝ → ℂ} (h : Continuous fun p : ℝ × ℝ => f p.1 p.2) :
    II a b (fun x => II c d (f x)) = II c d fun y => II a b fun x => f x y := by
  wlog h1 : a ≤ b generalizing a b
  --> this : ∀ (a b : ℝ), a ≤ b → (II a b fun x => II c d (f x)) = II c d fun y => II a b fun x => f x y
  --> h1 : ¬a ≤ b
  · have := this b a (by linarith)
    --> this : (II b a fun x => II c d (f x)) = II c d fun y => II b a fun x => f x y
    simp only [II, intervalIntegral.integral_symm b a, intervalIntegral.integral_neg] at this ⊢; /-> this : ∫ (x : ℝ) in b..a, ∫ (x_1 : ℝ) in c..d, f x x_1 = ∫ (x : ℝ) in c..d, ∫ (x_1 : ℝ) in b..a, f x_1 x  ⊢ -∫ (x : ℝ) in b..a, ∫ (x_1 : ℝ) in c..d, f x x_1 = -∫ (x : ℝ) in c..d, ∫ (x_1 : ℝ) in b..a, f x_1 x -/ rw [this]
  --> h1 : a ≤ b
  wlog h2 : c ≤ d generalizing c d
  --> this : ∀ (c d : ℝ), c ≤ d → (II a b fun x => II c d (f x)) = II c d fun y => II a b fun x => f x y
  --> h2 : ¬c ≤ d
  · have := this d c (by linarith)
    --> this : (II a b fun x => II d c (f x)) = II d c fun y => II a b fun x => f x y
    simp only [II, intervalIntegral.integral_symm d c, intervalIntegral.integral_neg] at this ⊢; /-> this : ∫ (x : ℝ) in a..b, ∫ (x_1 : ℝ) in d..c, f x x_1 = ∫ (x : ℝ) in d..c, ∫ (x_1 : ℝ) in a..b, f x_1 x  ⊢ -∫ (x : ℝ) in a..b, ∫ (x_1 : ℝ) in d..c, f x x_1 = -∫ (x : ℝ) in d..c, ∫ (x_1 : ℝ) in a..b, f x_1 x -/ rw [this]
  --> h2 : c ≤ d
  simp only [II, intervalIntegral.integral_of_le h1, intervalIntegral.integral_of_le h2,
    ← integral_Icc_eq_integral_Ioc]
  --> ⊢ ∫ (x : ℝ) in Set.Icc a b, ∫ (x_1 : ℝ) in Set.Icc c d, f x x_1 ∂volume ∂volume = ∫ (x : ℝ) in Set.Icc c d, ∫ (x_1 : ℝ) in Set.Icc a b, f x_1 x ∂volume ∂volume
  refine integral_integral_swap ?_
  --> ⊢ Integrable (Function.uncurry f) ((volume.restrict (Set.Icc a b)).prod (volume.restrict (Set.Icc c d)))
  rw [Measure.prod_restrict]; /-> ⊢ Integrable (Function.uncurry f) ((volume.prod volume).restrict (Set.Icc a b ×ˢ Set.Icc c d)) -/ exact h.continuousOn.integrableOn_compact (isCompact_Icc.prod isCompact_Icc)
lemma II_re (a b) (c : ℂ) {f : ℝ → ℂ} (h : Continuous f) : II a b (fun x => (c * f x).re) = (c * II a b f).re := by
  rw [II, II, ← intervalIntegral.integral_const_mul]
  --> ⊢ ∫ (x : ℝ) in a..b, (c * f x).re = (∫ (x : ℝ) in a..b, c * f x).re
  exact Complex.reCLM.intervalIntegral_comp_comm ((continuous_const.mul h).intervalIntegrable _ _)
end II
lemma II_deriv (a b) {f f' : ℝ → ℝ → ℂ} (h : Continuous fun p : ℝ × ℝ => f p.1 p.2)
    (h' : Continuous fun p : ℝ × ℝ => f' p.1 p.2) (hd : ∀ x y, HasDerivAt (f · y) (f' x y) x) (x) :
    HasDerivAt (fun x => II a b fun y => f x y) (II a b fun y => f' x y) x := by
  have e (x) : II a b (f x) = II a b (f 0) + II 0 x fun t => II a b (f' t) := by
    rw [II_swap _ _ _ _ h']
    --> ⊢ II a b (f x) = II a b (f 0) + II a b fun y => II 0 x fun x => f' x y
    have e (y) : II 0 x (fun t => f' t y) = f x y - f 0 y :=
      intervalIntegral.integral_eq_sub_of_hasDerivAt (fun t _ => hd t y)
        (Continuous.intervalIntegrable (by fun_prop) _ _)
    simp only [e]; unfold II
    --> ⊢ ∫ (x_1 : ℝ) in a..b, f x x_1 = (∫ (x : ℝ) in a..b, f 0 x) + ∫ (x_1 : ℝ) in a..b, (fun y => f x y - f 0 y) x_1
    rw [intervalIntegral.integral_sub (Continuous.intervalIntegrable (by fun_prop) _ _)
      (Continuous.intervalIntegrable (by fun_prop) _ _)]; /-> ⊢ ∫ (x_1 : ℝ) in a..b, f x x_1 = (∫ (x : ℝ) in a..b, f 0 x) + ((∫ (x_1 : ℝ) in a..b, f x x_1) - ∫ (x : ℝ) in a..b, f 0 x) -/ ring
  rw [funext e]; /-> ⊢ HasDerivAt (fun x => II a b (f 0) + II 0 x fun t => II a b (f' t)) (II a b fun y => f' x y) x -/ exact ((II_cont a b h').integral_hasStrictDerivAt 0 x).hasDerivAt.const_add _
lemma poin1 {a b : ℝ} (hab : a < b) {f f' : ℝ → ℂ} (hd : ∀ x, HasDerivAt f (f' x) x) (hc : Continuous f') :
    II a b (fun x => ‖f x‖ ^ 2) ≤
      (b - a)⁻¹ * ‖II a b f‖ ^ 2 + ((b - a) / 3.14) ^ 2 * II a b fun x => ‖f' x‖ ^ 2 := by
  have hf : Continuous f := continuous_iff_continuousAt.2 fun x => (hd x).continuousAt
  have h (c : ℂ) := poin1R hab (f := fun x => (c * f x).re) (f' := fun x => (c * f' x).re)
    (fun x => Complex.reCLM.hasFDerivAt.comp_hasDerivAt x ((hd x).const_mul c)) (by fun_prop)
  --> h : ∀ (c : ℂ), ∫ (x : ℝ) in a..b, (c * f x).re ^ 2 ≤ (∫ (x : ℝ) in a..b, (c * f x).re) ^ 2 / (b - a) + ((b - a) / 3.14) ^ 2 * ∫ (x : ℝ) in a..b, (c * f' x).re ^ 2
  have e (z : ℂ) : ‖z‖ ^ 2 = (1 * z).re ^ 2 + (Complex.I * z).re ^ 2 := by
    simp [Complex.sq_norm, Complex.normSq_apply]; /-> ⊢ z.re * z.re + z.im * z.im = z.re ^ 2 + z.im ^ 2 -/ ring
  simp only [← II.eq_1, II_re _ _ _ hf] at h
  --> h : ∀ (c : ℂ), (II a b fun x => (c * f x).re ^ 2) ≤ (c * II a b f).re ^ 2 / (b - a) + ((b - a) / 3.14) ^ 2 * II a b fun x => (c * f' x).re ^ 2
  simp (disch := fun_prop) only [e, II_add]
  --> ⊢ ((II a b fun x => (1 * f x).re ^ 2) + II a b fun x => (Complex.I * f x).re ^ 2) ≤ (b - a)⁻¹ * ((1 * II a b f).re ^ 2 + (Complex.I * II a b f).re ^ 2) + ((b - a) / 3.14) ^ 2 * ((II a b fun x => (1 * f' x).re ^ 2) + II a b fun x => (Complex.I * f' x).re ^ 2)
  linear_combination h 1 + h Complex.I
lemma jensen {a b : ℝ} (hab : a < b) {f : ℝ → ℂ} (hf : Continuous f) :
    ‖II a b f‖ ^ 2 ≤ (b - a) * II a b fun x => ‖f x‖ ^ 2 := by
  have h0 := sub_pos.2 hab
  --> h0 : 0 < b - a
  have := II_mono hab.le fun x => sub_le_iff_le_add.1 (amgm h0.le (mul_inv_cancel₀ h0.ne').ge (II a b f) (f x))
  --> this : (II a b fun x => 2 * ((starRingEnd ℂ) (II a b f) * f x).re) ≤ II a b fun x => (b - a) * ‖f x‖ ^ 2 + (b - a)⁻¹ * ‖II a b f‖ ^ 2
  simp (disch := fun_prop) only [II_add, II_mul, II_re, cre_self] at this
  --> this : 2 * ‖II a b f‖ ^ 2 ≤ ((b - a) * II a b fun x => ‖f x‖ ^ 2) + (b - a)⁻¹ * II a b fun x => ‖II a b f‖ ^ 2
  rw [show II a b (fun _ => ‖II a b f‖ ^ 2) = (b - a) * ‖II a b f‖ ^ 2 from intervalIntegral.integral_const _,
    inv_mul_cancel_left₀ h0.ne'] at this
  --> this : 2 * ‖II a b f‖ ^ 2 ≤ ((b - a) * II a b fun x => ‖f x‖ ^ 2) + ‖II a b f‖ ^ 2
  linarith

def BI {V : Type} [NormedAddCommGroup V] [NormedSpace ℝ V] (a b : ℕ → ℝ) (f : ℝ × ℝ × ℝ → V) : V :=
  II (a 0) (b 0) fun x => II (a 1) (b 1) fun y => II (a 2) (b 2) fun z => f (x, y, z)
structure Jet where
  (u u0 u1 u2 : ℝ × ℝ × ℝ → ℂ)
  (c : Continuous u) (c0 : Continuous u0) (c1 : Continuous u1) (c2 : Continuous u2)
  d0 : ∀ x y z, HasDerivAt (fun x => u (x, y, z)) (u0 (x, y, z)) x
  d1 : ∀ x y z, HasDerivAt (fun y => u (x, y, z)) (u1 (x, y, z)) y
  d2 : ∀ x y z, HasDerivAt (fun z => u (x, y, z)) (u2 (x, y, z)) z
section
variable {a b : ℕ → ℝ} {f g : ℝ × ℝ × ℝ → ℝ}
lemma BI_add (hf : Continuous f) (hg : Continuous g) : BI a b (fun p => f p + g p) = BI a b f + BI a b g := by
  simp (disch := fun_prop) only [BI, II_add]
lemma BI_mul (c) : BI a b (fun p => c * f p) = c * BI a b f := by simp only [BI, II_mul]
variable (h : ∀ c < 3, a c < b c)
include h
lemma BI_mono (e : ∀ p, f p ≤ g p) (hf : Continuous f) (hg : Continuous g) : BI a b f ≤ BI a b g :=
  II_mono (h 0 (by omega)).le fun x => II_mono (h 1 (by omega)).le fun y =>
    II_mono (h 2 (by omega)).le fun z => e (x, y, z)
lemma poin3 (J : Jet) : BI a b (fun p => ‖J.u p‖ ^ 2) ≤
    ‖BI a b J.u‖ ^ 2 / ((b 0 - a 0) * (b 1 - a 1) * (b 2 - a 2)) +
    ((b 0 - a 0) / 3.14) ^ 2 * BI a b (fun p => ‖J.u0 p‖ ^ 2) +
    ((b 1 - a 1) / 3.14) ^ 2 * BI a b (fun p => ‖J.u1 p‖ ^ 2) +
    ((b 2 - a 2) / 3.14) ^ 2 * BI a b (fun p => ‖J.u2 p‖ ^ 2) := by
  obtain ⟨u, u0, u1, u2, c, c0, c1, c2, d0, d1, d2⟩ := J
  --> u u0 u1 u2 : ℝ × ℝ × ℝ → ℂ;  c : Continuous u;  c0 : Continuous u0;  c1 : Continuous u1
  --> c2 : Continuous u2;  d0 : ∀ (x y z : ℝ), HasDerivAt (fun x => u (x, y, z)) (u0 (x, y, z)) x
  --> d1 : ∀ (x y z : ℝ), HasDerivAt (fun y => u (x, y, z)) (u1 (x, y, z)) y
  --> d2 : ∀ (x y z : ℝ), HasDerivAt (fun z => u (x, y, z)) (u2 (x, y, z)) z  ⊢ (long)
  have h0 := h 0 (by omega); have h1 := h 1 (by omega); have h2 := h 2 (by omega)
  --> h0 : a 0 < b 0;  h1 : a 1 < b 1;  h2 : a 2 < b 2  ⊢ (long)
  have p2 := II_mono h0.le fun x => II_mono h1.le fun y => poin1 h2 (d2 x y) (by fun_prop)
  --> p2 : (II (a 0) (b 0) fun x => II (a 1) (b 1) fun y => II (a 2) (b 2) fun x_1 => ‖u (x, y, x_1)‖ ^ 2) ≤ II (a 0) (b 0) fun x => II (a 1) (b 1) fun y => (b 2 - a 2)⁻¹ * ‖II (a 2) (b 2) fun z => u (x, y, z)‖ ^ 2 + ((b 2 - a 2) / 3.14) ^ 2 * II (a 2) (b 2) fun x_1 => ‖u2 (x, y, x_1)‖ ^ 2
  --> ⊢ (long)
  have p1 := II_mono h0.le fun x => poin1 h1 (II_deriv (a 2) (b 2) (f := fun y z => u (x, y, z))
    (f' := fun y z => u1 (x, y, z)) (by fun_prop) (by fun_prop) (d1 x)) (by fun_prop)
  --> p1 : (II (a 0) (b 0) fun x => II (a 1) (b 1) fun x_1 => ‖II (a 2) (b 2) fun y => u (x, x_1, y)‖ ^ 2) ≤ II (a 0) (b 0) fun x => (b 1 - a 1)⁻¹ * ‖II (a 1) (b 1) fun x_1 => II (a 2) (b 2) fun y => u (x, x_1, y)‖ ^ 2 + ((b 1 - a 1) / 3.14) ^ 2 * II (a 1) (b 1) fun x_1 => ‖II (a 2) (b 2) fun y => u1 (x, x_1, y)‖ ^ 2
  --> ⊢ (long)
  have p0 := poin1 h0 (II_deriv (a 1) (b 1) (f := fun x y => II (a 2) (b 2) fun z => u (x, y, z))
    (f' := fun x y => II (a 2) (b 2) fun z => u0 (x, y, z)) (by fun_prop) (by fun_prop) fun x y =>
    II_deriv (a 2) (b 2) (f := fun x z => u (x, y, z)) (f' := fun x z => u0 (x, y, z))
      (by fun_prop) (by fun_prop) (fun x => d0 x y) x) (by fun_prop)
  --> p0 : (II (a 0) (b 0) fun x => ‖II (a 1) (b 1) fun y => II (a 2) (b 2) fun z => u (x, y, z)‖ ^ 2) ≤ (b 0 - a 0)⁻¹ * ‖II (a 0) (b 0) fun x => II (a 1) (b 1) fun y => II (a 2) (b 2) fun z => u (x, y, z)‖ ^ 2 + ((b 0 - a 0) / 3.14) ^ 2 * II (a 0) (b 0) fun x => ‖II (a 1) (b 1) fun y => II (a 2) (b 2) fun z => u0 (x, y, z)‖ ^ 2
  --> ⊢ (long)
  have j (v : ℝ × ℝ × ℝ → ℂ) (hv : Continuous v) := II_mono h0.le fun x => II_mono h1.le fun y =>
    jensen h2 (f := fun z => v (x, y, z)) (by fun_prop)
  --> j : ∀ (v : ℝ × ℝ × ℝ → ℂ), Continuous v → (II (a 0) (b 0) fun x => II (a 1) (b 1) fun y => ‖II (a 2) (b 2) fun z => v (x, y, z)‖ ^ 2) ≤ II (a 0) (b 0) fun x => II (a 1) (b 1) fun y => (b 2 - a 2) * II (a 2) (b 2) fun x_1 => ‖v (x, y, x_1)‖ ^ 2
  --> ⊢ (long)
  have j1 := j u1 c1; have j0 := j u0 c0
  --> j1 : (II (a 0) (b 0) fun x => II (a 1) (b 1) fun y => ‖II (a 2) (b 2) fun z => u1 (x, y, z)‖ ^ 2) ≤ II (a 0) (b 0) fun x => II (a 1) (b 1) fun y => (b 2 - a 2) * II (a 2) (b 2) fun x_1 => ‖u1 (x, y, x_1)‖ ^ 2
  --> j0 : (II (a 0) (b 0) fun x => II (a 1) (b 1) fun y => ‖II (a 2) (b 2) fun z => u0 (x, y, z)‖ ^ 2) ≤ II (a 0) (b 0) fun x => II (a 1) (b 1) fun y => (b 2 - a 2) * II (a 2) (b 2) fun x_1 => ‖u0 (x, y, x_1)‖ ^ 2
  --> ⊢ (long)
  have j2 := II_mono h0.le fun x => jensen h1 (f := fun y => II (a 2) (b 2) fun z => u0 (x, y, z)) (by fun_prop)
  --> j2 : (II (a 0) (b 0) fun x => ‖II (a 1) (b 1) fun y => II (a 2) (b 2) fun z => u0 (x, y, z)‖ ^ 2) ≤ II (a 0) (b 0) fun x => (b 1 - a 1) * II (a 1) (b 1) fun x_1 => ‖II (a 2) (b 2) fun z => u0 (x, x_1, z)‖ ^ 2
  --> ⊢ (long)
  simp (disch := fun_prop) only [II_add, II_mul] at p1 p2 j0 j1 j2
  --> p1 : … ≤ ((b 1 - a 1)⁻¹ * II (a 0) (b 0) fun x => …) + ((b 1 - a 1) / 3.14) ^ 2 * II (a 0) (b 0) fun x => …
  --> p2 : … ≤ ((b 2 - a 2)⁻¹ * II (a 0) (b 0) fun x => II (a 1) (b 1) fun x_1 => ‖II (a 2) (b 2) fun z => u (x, x_1, z)‖ ^ 2) + ((b 2 - a 2) / 3.14) ^ 2 * II (a 0) (b 0) fun x => II (a 1) (b 1) fun x_1 => II (a 2) (b 2) fun x_2 => ‖u2 (x, x_1, x_2)‖ ^ 2
  --> j0 : … ≤ (b 2 - a 2) * II (a 0) (b 0) fun x => II (a 1) (b 1) fun x_1 => II (a 2) (b 2) fun x_2 => ‖u0 (x, x_1, x_2)‖ ^ 2
  --> j1 : … ≤ (b 2 - a 2) * II (a 0) (b 0) fun x => II (a 1) (b 1) fun x_1 => II (a 2) (b 2) fun x_2 => ‖u1 (x, x_1, x_2)‖ ^ 2
  --> j2 : … ≤ (b 1 - a 1) * II (a 0) (b 0) fun x => …  ⊢ (long)
  have := sub_pos.2 h0; have := sub_pos.2 h1; have := sub_pos.2 h2
  --> this✝¹ : 0 < b 0 - a 0;  this✝ : 0 < b 1 - a 1;  this : 0 < b 2 - a 2  ⊢ (long)
  simp only [BI]
  grw [p2, p1, p0, j1, j2, j0]
  apply le_of_eq; field_simp
end
lemma II_sub8 {a b : ℝ} (h : a < b) {f : ℝ → ℝ} {c : ℕ → ℝ}
    (e : ∀ u < 8, ∀ x ∈ Set.Icc (a + (u : ℕ) * ((b - a) / 8)) (a + (u + 1 : ℕ) * ((b - a) / 8)), f x ≤ c u)
    (hf : Continuous f := by fun_prop) : II a b f ≤ (b - a) / 8 * ∑ u ∈ range 8, c u := by
  have := intervalIntegral.sum_integral_adjacent_intervals (μ := volume)
    (a := fun u : ℕ => a + u * ((b - a) / 8)) (n := 8) fun _ _ => hf.intervalIntegrable _ _
  --> this : ∑ k ∈ range 8, ∫ (x : ℝ) in a + ↑k * ((b - a) / 8)..a + ↑(k + 1) * ((b - a) / 8), f x = ∫ (x : ℝ) in a + ↑0 * ((b - a) / 8)..a + ↑8 * ((b - a) / 8), f x
  rw [show a + (0 : ℕ) * ((b - a) / 8) = a by simp, show a + (8 : ℕ) * ((b - a) / 8) = b by push_cast; ring] at this
  --> this : ∑ k ∈ range 8, ∫ (x : ℝ) in a + ↑k * ((b - a) / 8)..a + ↑(k + 1) * ((b - a) / 8), f x = ∫ (x : ℝ) in a..b, f x
  rw [II, ← this, mul_sum]; refine sum_le_sum fun u hu => ?_
  --> u : ℕ;  hu : u ∈ range 8
  --> ⊢ ∫ (x : ℝ) in a + ↑u * ((b - a) / 8)..a + ↑(u + 1) * ((b - a) / 8), f x ≤ (b - a) / 8 * c u
  refine (intervalIntegral.integral_mono_on (by push_cast; linarith) (hf.intervalIntegrable _ _)
    intervalIntegrable_const (e u (mem_range.1 hu))).trans (le_of_eq ?_)
  --> ⊢ ∫ (u_1 : ℝ) in a + ↑u * ((b - a) / 8)..a + ↑(u + 1) * ((b - a) / 8), c u = (b - a) / 8 * c u
  rw [intervalIntegral.integral_const, smul_eq_mul]; push_cast; /-> ⊢ (a + (↑u + 1) * ((b - a) / 8) - (a + ↑u * ((b - a) / 8))) * c u = (b - a) / 8 * c u -/ ring

def V0 (p : ℝ × ℝ × ℝ) : ℝ :=
  ∑ A ∈ range 7, 1 / max √((p.1 - nuc A 0) ^ 2 + (p.2.1 - nuc A 1) ^ 2 + (p.2.2 - nuc A 2) ^ 2) r0
def Jet.G (J : Jet) (p : ℝ × ℝ × ℝ) : ℝ :=
  (V0 p - kap1) * ‖J.u p‖ ^ 2 + -(mu1 / 2) * (‖J.u0 p‖ ^ 2 + ‖J.u1 p‖ ^ 2 + ‖J.u2 p‖ ^ 2)
def blo (n c : ℕ) := ilo (niv n c)
def bhi (n c : ℕ) := ihi (niv n c)
variable [FF]
lemma r0_pos : 0 < r0 := F9.2.2.2.1
@[fun_prop] lemma V0_cont : Continuous V0 := continuous_finset_sum _ fun A _ =>
  continuous_const.div (by fun_prop) fun _ => (lt_max_of_lt_right r0_pos).ne'
lemma Jet.Gc (J : Jet) : Continuous J.G := by
  have := J.c; have := J.c0; have := J.c1; have := J.c2; unfold Jet.G; /-> this✝² : Continuous J.u;  this✝¹ : Continuous J.u0;  this✝ : Continuous J.u1;  this : Continuous J.u2  ⊢ Continuous fun p => (V0 p - kap1) * ‖J.u p‖ ^ 2 + -(mu1 / 2) * (‖J.u0 p‖ ^ 2 + ‖J.u1 p‖ ^ 2 + ‖J.u2 p‖ ^ 2) -/ fun_prop
lemma leaf (J : Jet) {n} (hn : n < nN) (ht : ¬ nty n < 3) : BI (blo n) (bhi n) J.G ≤
    (nLa n - nt n) / (nlen n 0 * nlen n 1 * nlen n 2) * ‖BI (blo n) (bhi n) J.u‖ ^ 2 := by
  obtain ⟨hL, t0, hl, hr, hs, -⟩ := (F13 n hn).resolve_left ht
  --> hL : 0 ≤ nLa n;  t0 : 0 ≤ nt n;  hl : ∀ c < 3, 0 < nlen n c ∧ nLa n * (nlen n c / 3.14) ^ 2 ≤ mu1 / 2
  --> hr : ∀ u < 8, ∀ v < 8, ∀ w < 8, 0 < room n u v w
  --> hs : nt n * ∑ u ∈ range 8, ∑ v ∈ range 8, ∑ w ∈ range 8, 1 / room n u v w ≤ 512
  have h (c) (hc : c < 3) : blo n c < bhi n c := sub_pos.1 (hl c hc).1
  have := J.c; have := J.c0; have := J.c1; have := J.c2
  --> this✝² : Continuous J.u;  this✝¹ : Continuous J.u0;  this✝ : Continuous J.u1;  this : Continuous J.u2
  obtain ⟨l0, m0⟩ := hl 0 (by omega); obtain ⟨l1, m1⟩ := hl 1 (by omega); obtain ⟨l2, m2⟩ := hl 2 (by omega)
  --> l0 : 0 < nlen n 0;  m0 : nLa n * (nlen n 0 / 3.14) ^ 2 ≤ mu1 / 2;  l1 : 0 < nlen n 1
  --> m1 : nLa n * (nlen n 1 / 3.14) ^ 2 ≤ mu1 / 2;  l2 : 0 < nlen n 2
  --> m2 : nLa n * (nlen n 2 / 3.14) ^ 2 ≤ mu1 / 2
  have gp (A c u x) (hx : x ∈ Set.Icc (blo n c + (u : ℕ) * ((bhi n c - blo n c) / 8))
      (blo n c + (u + 1 : ℕ) * ((bhi n c - blo n c) / 8))) : gapT n A c u ≤ (x - nuc A c) ^ 2 := by
    obtain ⟨h1, h2⟩ := hx
    --> h1 : blo n c + ↑u * ((bhi n c - blo n c) / 8) ≤ x
    --> h2 : x ≤ blo n c + ↑(u + 1) * ((bhi n c - blo n c) / 8)
    rw [← sq_abs, gapT, gap]; simp only [blo, bhi, nlen] at h1 h2 ⊢
    --> h1 : ilo (niv n c) + ↑u * ((ihi (niv n c) - ilo (niv n c)) / 8) ≤ x
    --> h2 : x ≤ ilo (niv n c) + ↑(u + 1) * ((ihi (niv n c) - ilo (niv n c)) / 8)
    --> ⊢ max 0 (max (ilo (niv n c) + ↑u * ((ihi (niv n c) - ilo (niv n c)) / 8) - nuc A c) (nuc A c - (ilo (niv n c) + ↑(u + 1) * ((ihi (niv n c) - ilo (niv n c)) / 8)))) ^ 2 ≤ |x - nuc A c| ^ 2
    exact pow_le_pow_left₀ (le_max_left _ _) (max_le (abs_nonneg _) (max_le
      (by linarith [le_abs_self (x - nuc A c)]) (by linarith [neg_le_abs (x - nuc A c)]))) 2
  have key (w : ℂ) : BI (blo n) (bhi n) (fun p => 2 * (conj w * J.u p).re +
      ((V0 p - kap1) * ‖J.u p‖ ^ 2 + -nLa n * ‖J.u p‖ ^ 2)) ≤ nlen n 0 / 8 * ∑ i ∈ range 8,
      nlen n 1 / 8 * ∑ j ∈ range 8, nlen n 2 / 8 * ∑ k ∈ range 8, ‖w‖ ^ 2 * (1 / room n i j k) := by
    refine II_sub8 (h 0 (by omega)) fun i hi x hx => II_sub8 (h 1 (by omega)) fun j hj y hy =>
      II_sub8 (h 2 (by omega)) fun k hk z hz => ?_
    --> i : ℕ;  hi : i < 8;  x : ℝ
    --> hx : x ∈ Set.Icc (blo n 0 + ↑i * ((bhi n 0 - blo n 0) / 8)) (blo n 0 + ↑(i + 1) * ((bhi n 0 - blo n 0) / 8))
    --> j : ℕ;  hj : j < 8;  y : ℝ
    --> hy : y ∈ Set.Icc (blo n 1 + ↑j * ((bhi n 1 - blo n 1) / 8)) (blo n 1 + ↑(j + 1) * ((bhi n 1 - blo n 1) / 8))
    --> k : ℕ;  hk : k < 8;  z : ℝ
    --> hz : z ∈ Set.Icc (blo n 2 + ↑k * ((bhi n 2 - blo n 2) / 8)) (blo n 2 + ↑(k + 1) * ((bhi n 2 - blo n 2) / 8))
    --> ⊢ (fun p => …) (x, y, z) ≤ ‖w‖ ^ 2 * (1 / room n i j k)
    have hr := hr i hi j hj k hk
    --> hr : 0 < room n i j k
    have a := amgm hr.le (mul_one_div_cancel hr.ne').ge w (J.u (x, y, z))
    --> a : 2 * ((starRingEnd ℂ) w * J.u (x, y, z)).re - 1 / room n i j k * ‖w‖ ^ 2 ≤ room n i j k * ‖J.u (x, y, z)‖ ^ 2
    have b : room n i j k ≤ nLa n + kap1 - V0 (x, y, z) := by
      have := r0_pos
      --> this : 0 < r0
      unfold room V0; gcongr with A; /-> A : ℕ;  a✝ : A ∈ range 7  ⊢ gapT n A 0 i ≤ ((x, y, z).1 - nuc A 0) ^ 2 -/ exacts [gp A 0 i x hx, gp A 1 j y hy, gp A 2 k z hz]
    linarith [mul_le_mul_of_nonneg_right b (sq_nonneg ‖J.u (x, y, z)‖)]
  have re (w : ℂ) : BI (blo n) (bhi n) (fun p => (w * J.u p).re) = (w * BI (blo n) (bhi n) J.u).re := by
    simp (disch := fun_prop) only [BI, II_re]
  have P := mul_le_mul_of_nonneg_left (poin3 h J) hL
  --> P : (nLa n * BI (blo n) (bhi n) fun p => ‖J.u p‖ ^ 2) ≤ nLa n * (((‖BI (blo n) (bhi n) J.u‖ ^ 2 / ((bhi n 0 - blo n 0) * (bhi n 1 - blo n 1) * (bhi n 2 - blo n 2)) + ((bhi n 0 - blo n 0) / 3.14) ^ 2 * BI (blo n) (bhi n) fun p => ‖J.u0 p‖ ^ 2) + ((bhi n 1 - blo n 1) / 3.14) ^ 2 * BI (blo n) (bhi n) fun p => ‖J.u1 p‖ ^ 2) + ((bhi n 2 - blo n 2) / 3.14) ^ 2 * BI (blo n) (bhi n) fun p => ‖J.u2 p‖ ^ 2)
  have nn (v : ℝ × ℝ × ℝ → ℂ) (hv : Continuous v) : 0 ≤ BI (blo n) (bhi n) fun p => ‖v p‖ ^ 2 :=
    le_trans (by simp [BI, II]) (BI_mono h (f := fun _ => 0) (fun _ => by positivity) (by fun_prop) (by fun_prop))
  have m0 := mul_le_mul_of_nonneg_right m0 (nn _ J.c0)
  --> m0 : (nLa n * (nlen n 0 / 3.14) ^ 2 * BI (blo n) (bhi n) fun p => ‖J.u0 p‖ ^ 2) ≤ mu1 / 2 * BI (blo n) (bhi n) fun p => ‖J.u0 p‖ ^ 2
  have m1 := mul_le_mul_of_nonneg_right m1 (nn _ J.c1)
  --> m1 : (nLa n * (nlen n 1 / 3.14) ^ 2 * BI (blo n) (bhi n) fun p => ‖J.u1 p‖ ^ 2) ≤ mu1 / 2 * BI (blo n) (bhi n) fun p => ‖J.u1 p‖ ^ 2
  have m2 := mul_le_mul_of_nonneg_right m2 (nn _ J.c2)
  --> m2 : (nLa n * (nlen n 2 / 3.14) ^ 2 * BI (blo n) (bhi n) fun p => ‖J.u2 p‖ ^ 2) ≤ mu1 / 2 * BI (blo n) (bhi n) fun p => ‖J.u2 p‖ ^ 2
  simp only [show ∀ c, bhi n c - blo n c = nlen n c from fun _ => rfl] at P
  --> P : … ≤ nLa n * (((‖BI (blo n) (bhi n) J.u‖ ^ 2 / (nlen n 0 * nlen n 1 * nlen n 2) + (nlen n 0 / 3.14) ^ 2 * …) + (nlen n 1 / 3.14) ^ 2 * …) + (nlen n 2 / 3.14) ^ 2 * …)
  unfold Jet.G
  --> ⊢ (BI (blo n) (bhi n) fun p => (V0 p - kap1) * ‖J.u p‖ ^ 2 + -(mu1 / 2) * (‖J.u0 p‖ ^ 2 + ‖J.u1 p‖ ^ 2 + ‖J.u2 p‖ ^ 2)) ≤ …
  simp (disch := fun_prop) only [BI_add, BI_mul, re, ← mul_sum] at key ⊢
  --> key : ∀ (w : ℂ), 2 * ((starRingEnd ℂ) w * BI (blo n) (bhi n) J.u).re + ((BI (blo n) (bhi n) fun p => (V0 p - kap1) * ‖J.u p‖ ^ 2) + -nLa n * BI (blo n) (bhi n) fun p => ‖J.u p‖ ^ 2) ≤ nlen n 0 / 8 * (nlen n 1 / 8 * (nlen n 2 / 8 * (‖w‖ ^ 2 * ∑ i ∈ range 8, ∑ i_1 ∈ range 8, ∑ i_2 ∈ range 8, 1 / room n i i_1 i_2)))
  --> ⊢ (BI (blo n) (bhi n) fun p => (V0 p - kap1) * ‖J.u p‖ ^ 2) + -(mu1 / 2) * (((BI (blo n) (bhi n) fun p => ‖J.u0 p‖ ^ 2) + BI (blo n) (bhi n) fun p => ‖J.u1 p‖ ^ 2) + BI (blo n) (bhi n) fun p => ‖J.u2 p‖ ^ 2) ≤ …
  generalize BI (blo n) (bhi n) J.u = U at *
  --> U : ℂ;  re : ∀ (w : ℂ), (BI (blo n) (bhi n) fun p => (w * J.u p).re) = (w * U).re
  --> P : … ≤ nLa n * (((‖U‖ ^ 2 / (nlen n 0 * nlen n 1 * nlen n 2) + …) + …) + …)
  --> key : ∀ (w : ℂ), 2 * ((starRingEnd ℂ) w * U).re + … ≤ …  ⊢ … ≤ … * ‖U‖ ^ 2
  have key := key ((nt n / (nlen n 0 * nlen n 1 * nlen n 2) : ℝ) * U)
  --> key : 2 * ((starRingEnd ℂ) (↑(nt n / (nlen n 0 * nlen n 1 * nlen n 2)) * U) * U).re + … ≤ nlen n 0 / 8 * (nlen n 1 / 8 * (nlen n 2 / 8 * (‖↑(nt n / (nlen n 0 * nlen n 1 * nlen n 2)) * U‖ ^ 2 * …)))
  rw [map_mul, Complex.conj_ofReal, mul_assoc, Complex.re_ofReal_mul, cre_self, norm_mul,
    Complex.norm_of_nonneg (by positivity)] at key
  --> key : 2 * (nt n / (nlen n 0 * nlen n 1 * nlen n 2) * ‖U‖ ^ 2) + … ≤ nlen n 0 / 8 * (nlen n 1 / 8 * (nlen n 2 / 8 * ((nt n / (nlen n 0 * nlen n 1 * nlen n 2) * ‖U‖) ^ 2 * …)))
  have hs := mul_le_mul_of_nonneg_left hs
    (show 0 ≤ nt n / (nlen n 0 * nlen n 1 * nlen n 2) * ‖U‖ ^ 2 / 512 by positivity)
  --> hs : nt n / (nlen n 0 * nlen n 1 * nlen n 2) * ‖U‖ ^ 2 / 512 * (nt n * …) ≤ nt n / (nlen n 0 * nlen n 1 * nlen n 2) * ‖U‖ ^ 2 / 512 * 512
  generalize (∑ i ∈ range 8, ∑ j ∈ range 8, ∑ k ∈ range 8, 1 / room n i j k) = R at key hs
  --> R : ℝ;  key : … ≤ nlen n 0 / 8 * (nlen n 1 / 8 * (nlen n 2 / 8 * (… * R)));  hs : … * (nt n * R) ≤ …
  have key := (key.trans (le_of_eq (by field_simp; ring))).trans hs
  --> key : … ≤ … * ‖U‖ ^ 2 / 512 * 512
  linear_combination key + P + m0 + m1 + m2
lemma tree (J : Jet) (n) (hn : n < nN) : BI (blo n) (bhi n) J.G +
    ∑ i ∈ range (nrg n 0), cwt i * ‖BI (blo (cnode i)) (bhi (cnode i)) J.u‖ ^ 2 ≤
    ∑ i ∈ range (nrg n 1), cwt i * ‖BI (blo (cnode i)) (bhi (cnode i)) J.u‖ ^ 2 := by
  by_cases ht : nty n < 3
  --> ht : nty n < 3
  · obtain ⟨a0, b0, a1, b1, e0, e1, e2, h⟩ := (F12 n hn).resolve_left (by omega)
    --> a0 : n < kid n 0;  b0 : kid n 0 < nN;  a1 : n < kid n 1;  b1 : kid n 1 < nN
    --> e0 : nrg (kid n 0) 0 = nrg n 0;  e1 : nrg (kid n 0) 1 = nrg (kid n 1) 0
    --> e2 : nrg (kid n 1) 1 = nrg n 1
    --> h : ∀ c < 3, if c = nty n then ilo (niv (kid n 0) c) = ilo (niv n c) ∧ ihi (niv (kid n 0) c) = ilo (niv (kid n 1) c) ∧ ihi (niv (kid n 1) c) = ihi (niv n c) else niv (kid n 0) c = niv n c ∧ niv (kid n 1) c = niv n c
    have t0 := tree J _ b0; have t1 := tree J _ b1
    --> t0 : BI (blo (kid n 0)) (bhi (kid n 0)) J.G + ∑ i ∈ range (nrg (kid n 0) 0), cwt i * ‖BI (blo (cnode i)) (bhi (cnode i)) J.u‖ ^ 2 ≤ ∑ i ∈ range (nrg (kid n 0) 1), cwt i * ‖BI (blo (cnode i)) (bhi (cnode i)) J.u‖ ^ 2
    --> t1 : BI (blo (kid n 1)) (bhi (kid n 1)) J.G + ∑ i ∈ range (nrg (kid n 1) 0), cwt i * ‖BI (blo (cnode i)) (bhi (cnode i)) J.u‖ ^ 2 ≤ ∑ i ∈ range (nrg (kid n 1) 1), cwt i * ‖BI (blo (cnode i)) (bhi (cnode i)) J.u‖ ^ 2
    rw [e0, e1] at t0; rw [e2] at t1
    --> t0 : … + ∑ i ∈ range (nrg n 0), … ≤ ∑ i ∈ range (nrg (kid n 1) 0), …
    --> t1 : … ≤ ∑ i ∈ range (nrg n 1), …
    suffices BI (blo (kid n 0)) (bhi (kid n 0)) J.G + BI (blo (kid n 1)) (bhi (kid n 1)) J.G =
      BI (blo n) (bhi n) J.G by linarith
    have h0 := h 0 (by omega); have h1 := h 1 (by omega); have h2 := h 2 (by omega)
    --> h0 : if 0 = nty n then ilo (niv (kid n 0) 0) = ilo (niv n 0) ∧ ihi (niv (kid n 0) 0) = ilo (niv (kid n 1) 0) ∧ ihi (niv (kid n 1) 0) = ihi (niv n 0) else niv (kid n 0) 0 = niv n 0 ∧ niv (kid n 1) 0 = niv n 0
    --> h1 : if 1 = nty n then ilo (niv (kid n 0) 1) = ilo (niv n 1) ∧ ihi (niv (kid n 0) 1) = ilo (niv (kid n 1) 1) ∧ ihi (niv (kid n 1) 1) = ihi (niv n 1) else niv (kid n 0) 1 = niv n 1 ∧ niv (kid n 1) 1 = niv n 1
    --> h2 : if 2 = nty n then ilo (niv (kid n 0) 2) = ilo (niv n 2) ∧ ihi (niv (kid n 0) 2) = ilo (niv (kid n 1) 2) ∧ ihi (niv (kid n 1) 2) = ihi (niv n 2) else niv (kid n 0) 2 = niv n 2 ∧ niv (kid n 1) 2 = niv n 2
    have := J.Gc; clear t0 t1 h
    --> this : Continuous J.G
    generalize J.G = G at *
    --> G : ℝ × ℝ × ℝ → ℝ;  this : Continuous G
    --> ⊢ BI (blo (kid n 0)) (bhi (kid n 0)) G + BI (blo (kid n 1)) (bhi (kid n 1)) G = BI (blo n) (bhi n) G
    interval_cases nty n <;> simp at h0 h1 h2 <;> simp only [BI, blo, bhi, h0, h1, h2] <;>
      simp (disch := fun_prop) only [← II_add, II_adj]
  --> ht : ¬nty n < 3
  · have l := leaf J hn ht
    --> l : BI (blo n) (bhi n) J.G ≤ (nLa n - nt n) / (nlen n 0 * nlen n 1 * nlen n 2) * ‖BI (blo n) (bhi n) J.u‖ ^ 2
    have := ((F13 n hn).resolve_left ht).2.2.2.2.2
    --> this : if nty n = 3 then nrg n 1 = nrg n 0 + 1 ∧ cnode (nrg n 0) = n else nrg n 1 = nrg n 0 ∧ nt n = nLa n
    split_ifs at this
    --> h✝ : nty n = 3;  this : nrg n 1 = nrg n 0 + 1 ∧ cnode (nrg n 0) = n
    · rw [this.1, sum_range_succ, cwt, this.2]; /-> ⊢ … ≤ ∑ x ∈ range (nrg n 0), cwt x * ‖BI (blo (cnode x)) (bhi (cnode x)) J.u‖ ^ 2 + (nLa n - nt n) / (nlen n 0 * nlen n 1 * nlen n 2) * ‖BI (blo n) (bhi n) J.u‖ ^ 2 -/ linarith
    --> h✝ : ¬nty n = 3;  this : nrg n 1 = nrg n 0 ∧ nt n = nLa n
    · rw [this.1]; /-> ⊢ … ≤ ∑ i ∈ range (nrg n 0), … -/ simpa [this.2] using l
termination_by nN - n
end Cells

/-! ## The attraction is small on the complement of the basis -/
section Crude
open Real Numerics
open scoped FourierTransform

def mk3 (p : ℝ × ℝ × ℝ) : Space := !₂[p.1, p.2.1, p.2.2]
lemma mk3_eq (p) : mk3 p = p.1 • ev 0 + p.2.1 • ev 1 + p.2.2 • ev 2 := by
  ext c; fin_cases c <;> simp [mk3, ev]
@[fun_prop] lemma mk3_cont : Continuous mk3 := by rw [funext mk3_eq]; fun_prop
lemma mk3_mp : MeasurePreserving mk3 := by
  have := ((PiLp.volume_preserving_toLp (Fin 3)).comp
    (volume_preserving_piFinSuccAbove (fun _ : Fin 3 => ℝ) 0).symm).comp
    ((MeasurePreserving.id (volume : Measure ℝ)).prod (volume_preserving_finTwoArrow ℝ).symm)
  refine (show _ = mk3 from ?_) ▸ this
  ext p c; fin_cases c <;> rfl
def ind (a b x : ℝ) : ℝ := if a ≤ x ∧ x ≤ b then 1 else 0
def box (a b : ℕ → ℝ) (x : Space) : ℝ := ind (a 0) (b 0) (x 0) * (ind (a 1) (b 1) (x 1) * ind (a 2) (b 2) (x 2))
lemma ind_int {V : Type} [NormedAddCommGroup V] [NormedSpace ℝ V] {a b} (h : a ≤ b) (f : ℝ → V) :
    ∫ x, ind a b x • f x = II a b f := by
  rw [II, intervalIntegral.integral_of_le h, ← integral_Icc_eq_integral_Ioc, ← integral_indicator measurableSet_Icc]
  --> ⊢ ∫ (x : ℝ), ind a b x • f x = ∫ (x : ℝ), (Set.Icc a b).indicator f x ∂volume
  simp [ind, Set.indicator_apply]
lemma box_ind (a b) : ∃ K : Set Space, IsCompact K ∧ box a b = K.indicator 1 := by
  refine ⟨mk3 '' Set.Icc (a 0) (b 0) ×ˢ Set.Icc (a 1) (b 1) ×ˢ Set.Icc (a 2) (b 2),
    (isCompact_Icc.prod (isCompact_Icc.prod isCompact_Icc)).image mk3_cont, funext fun x => ?_⟩
  --> x : Space
  --> ⊢ box a b x = (mk3 '' Set.Icc (a 0) (b 0) ×ˢ Set.Icc (a 1) (b 1) ×ˢ Set.Icc (a 2) (b 2)).indicator 1 x
  obtain ⟨p, rfl⟩ : ∃ p, mk3 p = x := ⟨(x 0, x 1, x 2), by ext c; /-> c : Fin 3  ⊢ (mk3 (x.ofLp 0, x.ofLp 1, x.ofLp 2)).ofLp c = x.ofLp c -/ fin_cases c <;> rfl⟩
  --> ⊢ box a b (mk3 p) = … 1 (mk3 p)
  rw [Set.indicator_image (Function.LeftInverse.injective (g := fun x : Space => (x 0, x 1, x 2)) fun _ => rfl)]
  --> ⊢ box a b (mk3 p) = (Set.Icc (a 0) (b 0) ×ˢ Set.Icc (a 1) (b 1) ×ˢ Set.Icc (a 2) (b 2)).indicator (1 ∘ mk3) p
  classical
  change ind _ _ p.1 * (ind _ _ p.2.1 * ind _ _ p.2.2) = _
  --> ⊢ ind (a 0) (b 0) p.1 * (ind (a 1) (b 1) p.2.1 * ind (a 2) (b 2) p.2.2) = …
  simp only [ind, ite_zero_mul_ite_zero, Set.indicator_apply, Set.mem_prod, Set.mem_Icc]; /-> ⊢ (if (a 0 ≤ p.1 ∧ p.1 ≤ b 0) ∧ (a 1 ≤ p.2.1 ∧ p.2.1 ≤ b 1) ∧ a 2 ≤ p.2.2 ∧ p.2.2 ≤ b 2 then 1 * (1 * 1) else 0) = if (a 0 ≤ p.1 ∧ p.1 ≤ b 0) ∧ (a 1 ≤ p.2.1 ∧ p.2.1 ≤ b 1) ∧ a 2 ≤ p.2.2 ∧ p.2.2 ≤ b 2 then (1 ∘ mk3) p else 0 -/ simp
lemma box_ll (a b) : LL fun x => box a b x := by
  obtain ⟨K, hK, e⟩ := box_ind a b
  --> K : Set Space;  hK : IsCompact K;  e : box a b = K.indicator 1
  have h (p) : MemLp (fun x => (box a b x : ℂ)) p := by
    rw [e]; /-> ⊢ MemLp (fun x => ↑(K.indicator 1 x)) p volume -/ exact (memLp_indicator_const p hK.measurableSet (1 : ℝ) (.inr hK.measure_ne_top)).ofReal
  exact ⟨memLp_one_iff_integrable.1 (h 1), h 2⟩
lemma box_int {V : Type} [NormedAddCommGroup V] [NormedSpace ℝ V] {a b : ℕ → ℝ} (h : ∀ c < 3, a c ≤ b c)
    {f : Space → V} (hf : Integrable f) :
    (Integrable fun x => box a b x • f x) ∧ ∫ x, box a b x • f x = BI a b fun p => f (mk3 p) := by
  have I : Integrable fun x => box a b x • f x := by
    obtain ⟨K, hK, e⟩ := box_ind a b
    --> K : Set Space;  hK : IsCompact K;  e : box a b = K.indicator 1
    refine (hf.indicator hK.measurableSet).congr (.of_forall fun x => ?_)
    --> x : Space  ⊢ K.indicator f x = (fun x => box a b x • f x) x
    by_cases h : x ∈ K <;> simp [e, h]
  have J := mk3_mp.integrable_comp_of_integrable I
  --> J : Integrable ((fun x => box a b x • f x) ∘ mk3) volume
  refine ⟨I, ?_⟩
  --> ⊢ ∫ (x : Space), box a b x • f x = BI a b fun p => f (mk3 p)
  rw [← mk3_mp.map_eq, integral_map mk3_mp.aemeasurable (mk3_mp.map_eq.symm ▸ I.1)]
  --> ⊢ ∫ (x : ℝ × ℝ × ℝ), box a b (mk3 x) • f (mk3 x) ∂volume = BI a b fun p => f (mk3 p)
  refine (integral_prod _ J).trans ?_
  --> ⊢ ∫ (x : ℝ) (y : ℝ × ℝ), ((fun x => box a b x • f x) ∘ mk3) (x, y) = BI a b fun p => f (mk3 p)
  simp only [BI, ← ind_int (h 0 (by omega)), ← ind_int (h 1 (by omega)), ← ind_int (h 2 (by omega))]
  --> ⊢ … = ∫ (x : ℝ), ind (a 0) (b 0) x • ∫ (x_1 : ℝ), ind (a 1) (b 1) x_1 • ∫ (x_2 : ℝ), ind (a 2) (b 2) x_2 • f (mk3 (x, x_1, x_2))
  refine integral_congr_ae ?_
  --> ⊢ (fun x => ∫ (y : ℝ × ℝ), …) =ᵐ[volume] fun x => …
  filter_upwards [J.prod_right_ae] with x hx
  --> x : ℝ;  hx : Integrable (fun y => ((fun x => box a b x • f x) ∘ mk3) (x, y)) volume
  --> ⊢ ∫ (y : ℝ × ℝ), ((fun x => box a b x • f x) ∘ mk3) (x, y) = ind (a 0) (b 0) x • ∫ (x_1 : ℝ), ind (a 1) (b 1) x_1 • ∫ (x_2 : ℝ), ind (a 2) (b 2) x_2 • f (mk3 (x, x_1, x_2))
  refine (integral_prod _ hx).trans ?_
  --> ⊢ ∫ (x_1 : ℝ) (y : ℝ), ((fun x => box a b x • f x) ∘ mk3) (x, x_1, y) = …
  simp only [← integral_smul, smul_smul]; /-> ⊢ … = ∫ (a_1 : ℝ) (a_2 : ℝ), (ind (a 0) (b 0) x * (ind (a 1) (b 1) a_1 * ind (a 2) (b 2) a_2)) • f (mk3 (x, a_1, a_2)) -/ rfl

def hk (q x : ℝ) : ℝ := exp (-(x ^ 2 / q)) / √(π * q)
lemma an1_d {q} (h : 0 < q) (x) : HasDerivAt (an1 q) (hk q x) x := by
  refine (((((show Continuous fun t : ℝ => exp (-t ^ 2) by fun_prop).integral_hasStrictDerivAt 0 _).hasDerivAt.comp x
    ((hasDerivAt_id' x).div_const √q)).const_mul (2 / √π)).div_const 2).congr_deriv ?_
  rw [hk, div_pow, sq_sqrt h.le, sqrt_mul pi_pos.le]; ring
lemma an2_d {q} (h : 0 < q) (x) : HasDerivAt (an2 q) (an1 q x) x := by
  unfold an2; simp only [h.ne', if_false]
  --> ⊢ HasDerivAt (fun x => x * an1 q x + √(q / PI) * rexp (-(x ^ 2 / q)) / 2) (an1 q x) x
  refine (((hasDerivAt_id' x).mul (an1_d h x)).add
    ((((hasDerivAt_pow 2 x).div_const q).fun_neg.exp.const_mul _).div_const 2)).congr_deriv ?_
  --> ⊢ 1 * an1 q x + x * hk q x + √(q / PI) * (rexp (-(x ^ 2 / q)) * -(↑2 * x ^ (2 - 1) / q)) / 2 = an1 q x
  rw [hk, PI, sqrt_mul pi_pos.le, sqrt_div h.le]; generalize exp _ = e
  --> e : ℝ  ⊢ 1 * an1 q x + x * (e / (√π * √q)) + √q / √π * (e * -(↑2 * x ^ (2 - 1) / q)) / 2 = an1 q x
  field_simp; rw [sq_sqrt h.le]; /-> ⊢ (an1 q x * √π * √q + x * e) * q * 2 + -(e * q * ↑2 * x ^ (2 - 1)) = an1 q x * √π * √q * q * 2 -/ ring
lemma an2_neg (q x) : an2 q (-x) = an2 q x := by
  have : an1 q (-x) = -an1 q x := by
    have := intervalIntegral.integral_comp_neg (a := x / √q) (b := 0) fun t => exp (-t ^ 2)
    --> this : ∫ (x : ℝ) in x / √q..0, rexp (-(-x) ^ 2) = ∫ (x : ℝ) in -0..-(x / √q), rexp (-x ^ 2)
    simp only [neg_zero, neg_sq] at this
    --> this : ∫ (x : ℝ) in x / √q..0, rexp (-x ^ 2) = ∫ (x : ℝ) in 0..-(x / √q), rexp (-x ^ 2)
    simp only [an1, Numerics.erf, neg_div, ← this, intervalIntegral.integral_symm 0 (x / √q)]; ring
  simp [an2, this]
lemma II_ftc {F f : ℝ → ℝ} (h : ∀ x, HasDerivAt F (f x) x) (hf : Continuous f) (a b c) :
    II a b (fun x => f (x - c)) = F (b - c) - F (a - c) := by
  rw [II, intervalIntegral.integral_comp_sub_right f]
  --> ⊢ ∫ (x : ℝ) in a - c..b - c, f x = F (b - c) - F (a - c)
  exact intervalIntegral.integral_eq_sub_of_hasDerivAt (fun x _ => h x) (hf.intervalIntegrable _ _)
lemma hk_cont (q) : Continuous (hk q) := by unfold hk; fun_prop
lemma gr_hk {q} (h : 0 < q) (A x) :
    gr (1 / q) A x = nrm (1 / q) * (hk q (x 0 - A 0) * hk q (x 1 - A 1) * hk q (x 2 - A 2)) := by
  simp only [hk, div_mul_div_comm, ← exp_add, gr, nrm, PI, nsq3, div_div_eq_mul_div, div_one, PiLp.sub_apply]
  --> ⊢ rexp (-(1 / q * ((x.ofLp 0 - A.ofLp 0) ^ 2 + (x.ofLp 1 - A.ofLp 1) ^ 2 + (x.ofLp 2 - A.ofLp 2) ^ 2))) = √(π * q) ^ 3 * (rexp (-((x.ofLp 0 - A.ofLp 0) ^ 2 / q) + -((x.ofLp 1 - A.ofLp 1) ^ 2 / q) + -((x.ofLp 2 - A.ofLp 2) ^ 2 / q)) / (√(π * q) * √(π * q) * √(π * q)))
  rw [← pow_three', mul_div_cancel₀ _ (by positivity)]; congr 1; /-> ⊢ -… = … + -((x.ofLp 2 - A.ofLp 2) ^ 2 / q) -/ ring
lemma int_sep (f g h : ℝ → ℝ) : ∫ x : Space, f (x 0) * g (x 1) * h (x 2) = (∫ x, f x) * (∫ x, g x) * ∫ x, h x := …  -- left out, as it's much like another proof
def ivf (m i : ℕ) (x : ℝ) : ℝ := ind (ilo i) (ihi i) x + mir m * ind (-ihi i) (-ilo i) x
/-- `f` has the antiderivative `F`. -/
def AD (F f : ℝ → ℝ) : Prop := ∀ a b, a ≤ b → (Integrable fun x => ind a b x * f x) ∧ ∫ x, ind a b x * f x = F b - F a
lemma AD.lin {F f G g} (h : AD F f) (h' : AD G g) (c) : AD (fun x => F x + c * G x) fun x => f x + c * g x := by
  intro a b ab
  --> a b : ℝ;  ab : a ≤ b
  --> ⊢ Integrable (fun x => ind a b x * (fun x => f x + c * g x) x) volume ∧ ∫ (x : ℝ), ind a b x * (fun x => f x + c * g x) x = (fun x => F x + c * G x) b - (fun x => F x + c * G x) a
  obtain ⟨i, e⟩ := h a b ab; obtain ⟨j, e'⟩ := h' a b ab
  --> i : Integrable (fun x => ind a b x * f x) volume;  e : ∫ (x : ℝ), ind a b x * f x = F b - F a
  --> j : Integrable (fun x => ind a b x * g x) volume;  e' : ∫ (x : ℝ), ind a b x * g x = G b - G a
  simp only [mul_add, mul_left_comm _ c]
  --> ⊢ Integrable (fun x => ind a b x * f x + c * (ind a b x * g x)) volume ∧ ∫ (x : ℝ), ind a b x * f x + c * (ind a b x * g x) = F b + c * G b - (F a + c * G a)
  exact ⟨i.add (j.const_mul c), by rw [integral_add i (j.const_mul c), integral_const_mul, e, e']; /-> ⊢ F b - F a + c * (G b - G a) = F b + c * G b - (F a + c * G a) -/ ring⟩
lemma ind_integ (a b) {f : ℝ → ℝ} (hf : Continuous f) : Integrable fun x => ind a b x * f x :=
  ((hf.integrableOn_Icc (a := a) (b := b)).integrable_indicator measurableSet_Icc).congr
    (.of_forall fun x => by simp [ind, Set.indicator_apply])
lemma AD.of {F f : ℝ → ℝ} (h : ∀ x, HasDerivAt F (f x) x) (hf : Continuous f) (c) :
    AD (fun x => F (x - c)) fun x => f (x - c) := fun a b ab =>
  ⟨ind_integ a b (by fun_prop), (ind_int ab _).trans (II_ftc h hf a b c)⟩
lemma AD.ivf {F f} (h : AD F f) (m) {i} (hi : ilo i ≤ ihi i) :
    ∫ x, ivf m i x * f x = F (ihi i) - F (ilo i) + mir m * (F (-ilo i) - F (-ihi i)) := by
  obtain ⟨i, e⟩ := h _ _ hi; obtain ⟨j, e'⟩ := h _ _ (neg_le_neg hi)
  --> hi : ilo i✝ ≤ ihi i✝;  i : Integrable (fun x => ind (ilo i✝) (ihi i✝) x * f x) volume
  --> e : ∫ (x : ℝ), ind (ilo i✝) (ihi i✝) x * f x = F (ihi i✝) - F (ilo i✝)
  --> j : Integrable (fun x => ind (-ihi i✝) (-ilo i✝) x * f x) volume
  --> e' : ∫ (x : ℝ), ind (-ihi i✝) (-ilo i✝) x * f x = F (-ilo i✝) - F (-ihi i✝)
  --> ⊢ ∫ (x : ℝ), HH.ivf m i✝ x * f x = F (ihi i✝) - F (ilo i✝) + mir m * (F (-ilo i✝) - F (-ihi i✝))
  simp only [HH.ivf, add_mul, mul_assoc]
  --> ⊢ ∫ (x : ℝ), ind (ilo i✝) (ihi i✝) x * f x + mir m * (ind (-ihi i✝) (-ilo i✝) x * f x) = …
  rw [integral_add i (j.const_mul _), integral_const_mul, e, e']
def smi (q a b x : ℝ) : ℝ := if q = 0 then ind a b x else an1 q (x - a) + -1 * an1 q (x - b)
lemma smi_ad {q a b} (hq : 0 ≤ q) (h : a ≤ b) : AD (fun x => an2 q (x - a) + -1 * an2 q (x - b)) (smi q a b) := by
  unfold smi
  --> ⊢ AD … fun x => if q = 0 then ind a b x else an1 q (x - a) + -1 * an1 q (x - b)
  rcases hq.eq_or_lt with rfl | hq
  --> hq : 0 ≤ 0
  --> ⊢ AD (fun x => an2 0 (x - a) + -1 * an2 0 (x - b)) fun x => if 0 = 0 then ind a b x else an1 0 (x - a) + -1 * an1 0 (x - b)
  · intro c d cd
    --> c d : ℝ;  cd : c ≤ d
    --> ⊢ Integrable (fun x => ind c d x * (fun x => …) x) volume ∧ ∫ (x : ℝ), ind c d x * (fun x => if 0 = 0 then ind a b x else an1 0 (x - a) + -1 * an1 0 (x - b)) x = (fun x => an2 0 (x - a) + -1 * an2 0 (x - b)) d - (fun x => an2 0 (x - a) + -1 * an2 0 (x - b)) c
    have e (x) : ind c d x * ind a b x = (Set.Icc (max c a) (min d b)).indicator 1 x := by
      simp only [ind, ite_zero_mul_ite_zero, Set.indicator_apply, Set.mem_Icc, max_le_iff, le_min_iff]
      --> ⊢ (if (c ≤ x ∧ x ≤ d) ∧ a ≤ x ∧ x ≤ b then 1 * 1 else 0) = if (c ≤ x ∧ a ≤ x) ∧ x ≤ d ∧ x ≤ b then 1 x else 0
      exact if_congr (by tauto) (by simp) rfl
    simp only [if_true, e, an2]
    --> ⊢ Integrable (fun x => (Set.Icc (max c a) (min d b)).indicator 1 x) volume ∧ ∫ (x : ℝ), (Set.Icc (max c a) (min d b)).indicator 1 x = |d - a| / 2 + -1 * (|d - b| / 2) - (|c - a| / 2 + -1 * (|c - b| / 2))
    refine ⟨(continuous_const.integrableOn_Icc).integrable_indicator measurableSet_Icc, ?_⟩
    --> ⊢ ∫ (x : ℝ), (Set.Icc (max c a) (min d b)).indicator 1 x = |d - a| / 2 + -1 * (|d - b| / 2) - (|c - a| / 2 + -1 * (|c - b| / 2))
    rw [integral_indicator_one measurableSet_Icc, volume_real_Icc]
    --> ⊢ max (min d b - max c a) 0 = |d - a| / 2 + -1 * (|d - b| / 2) - (|c - a| / 2 + -1 * (|c - b| / 2))
    grind
  --> hq : 0 < q
  · simp only [hq.ne', if_false]
    --> ⊢ AD (fun x => an2 q (x - a) + -1 * an2 q (x - b)) fun x => an1 q (x - a) + -1 * an1 q (x - b)
    have := AD.of (an2_d hq) (continuous_iff_continuousAt.2 fun x => (an1_d hq x).continuousAt)
    --> this : ∀ (c : ℝ), AD (fun x => an2 q (x - c)) fun x => an1 q (x - c)
    exact (this a).lin (this b) _
def smf (q : ℝ) (m i : ℕ) (x : ℝ) : ℝ := smi q (ilo i) (ihi i) x + mir m * smi q (-ihi i) (-ilo i) x
lemma smf_eq {q} (hq : 0 < q) (m) {i} (hi : ilo i ≤ ihi i) (x) : ∫ y, ivf m i y * hk q (x - y) = smf q m i x := by
  have := (AD.of (F := fun t => -an1 q (-t)) (f := fun t => hk q (-t))
    (fun t => ((an1_d hq _).comp t (hasDerivAt_neg t)).neg.congr_deriv (by ring))
    ((hk_cont q).comp continuous_neg) x).ivf m hi
  --> this : ∫ (x_1 : ℝ), ivf m i x_1 * hk q (-(x_1 - x)) = -an1 q (-(ihi i - x)) - -an1 q (-(ilo i - x)) + mir m * (-an1 q (-(-ilo i - x)) - -an1 q (-(-ihi i - x)))
  simp only [neg_sub] at this
  --> this : ∫ (x_1 : ℝ), ivf m i x_1 * hk q (x - x_1) = -an1 q (x - ihi i) - -an1 q (x - ilo i) + mir m * (-an1 q (x - -ilo i) - -an1 q (x - -ihi i))
  simp only [this, smf, smi, hq.ne', if_false]; /-> ⊢ -an1 q (x - ihi i) - -an1 q (x - ilo i) + mir m * (-an1 q (x - -ilo i) - -an1 q (x - -ihi i)) = an1 q (x - ilo i) + -1 * an1 q (x - ihi i) + mir m * (an1 q (x - -ihi i) + -1 * an1 q (x - -ilo i)) -/ ring
lemma bbT_eq {t m i j} (hq : 0 ≤ hq t) (hi : ilo i ≤ ihi i) (hj : ilo j ≤ ihi j) (e : iax i = iax j) :
    ∫ x, ivf m i x * smf (Numerics.hq t) m j x = bbT m i j t := by
  refine (((smi_ad hq hj).lin (smi_ad hq (neg_le_neg hj)) (mir m)).ivf m hi).trans ?_
  have n (q a b) : an2 q (-a - b) = an2 q (a + b) := by rw [← an2_neg]; congr 1; /-> ⊢ -(-a - b) = a + b -/ ring
  simp only [n]
  simp [bbT, bb0, e, bb, rlo, rhi, ← sub_eq_add_neg]; ring
lemma bbT_symm (m i j t) : bbT m i j t = bbT m j i t := by
  have n (q a b) : an2 q (a - b) = an2 q (b - a) := by rw [← an2_neg, neg_sub]
  simp [bbT, bb0, eq_comm (a := iax j), bb, rlo, rhi]
  simp only [n _ (ihi j), n _ (ilo j), add_comm (ihi j), add_comm (ilo j)]; split_ifs <;> ring
def cel (y i : ℕ) (x : Space) : ℂ :=
  (ivf (cm y 0) (civ i 0) (x 0) * ivf (cm y 1) (civ i 1) (x 1) * ivf (cm y 2) (civ i 2) (x 2) : ℝ)
def rfl4 (g : ℕ) : Space ≃ₗᵢ[ℝ] Space := iso 1 norm_one g (g / 2)
lemma ind_neg (a b x) : ind a b (-x) = ind (-b) (-a) x := if_congr (by rw [le_neg, neg_le, and_comm]) rfl rfl
def had (y g : ℕ) : ℝ := sgn (y * g + y / 2 * (g / 2))
lemma cel_eq {y} (hy : y < 4) (i) : cel y i =
    ∑ g ∈ range 4, (had y g : ℂ) • fun x => (box (blo (cnode i)) (bhi (cnode i)) (rfl4 g x) : ℂ) := by
  ext x
  --> x : Space
  --> ⊢ cel y i x = (∑ g ∈ range 4, ↑(had y g) • fun x => ↑(box (blo (cnode i)) (bhi (cnode i)) ((rfl4 g) x))) x
  interval_cases y <;>
    simp [cel, ivf, cm, mir, sum_range_succ, had, sgn, box, rfl4, iso_apply, ind_neg, blo, bhi, civ] <;> ring
lemma LL.iso {f} (h : LL f) (σ : Space ≃ₗᵢ[ℝ] Space) : LL fun x => f (σ x) :=
  ⟨σ.measurePreserving.integrable_comp_of_integrable h.1, h.2.comp_measurePreserving σ.measurePreserving⟩
lemma cel_ll {y} (hy : y < 4) (i) : LL (cel y i) := by
  rw [cel_eq hy]; /-> ⊢ LL (∑ g ∈ range 4, ↑(had y g) • fun x => ↑(box (blo (cnode i)) (bhi (cnode i)) ((rfl4 g) x))) -/ exact LL.sum _ fun g _ => ((box_ll _ _).iso _).smul _
lemma rfl4_inv (g x) : rfl4 g (rfl4 g x) = x := by
  ext c; /-> c : Fin 3  ⊢ ((rfl4 g) ((rfl4 g) x)).ofLp c = x.ofLp c -/ fin_cases c <;> simp [rfl4, iso_apply, ← mul_assoc, sgn_sq]
def BB : D1 →ₗ⋆[ℂ] D1 →ₗ[ℂ] ℂ := TT + (hc : ℂ) • IP
lemma BB_apply (f g) : BB f g = TT f g + hc * ⟪f, g⟫_ℂ := rfl
lemma BB_self (f) : (BB f f).re = (TT f f).re + hc * ‖f‖ ^ 2 := by
  rw [BB_apply, Complex.add_re, Complex.re_ofReal_mul, re_self]
lemma BB_symm (f g) : BB g f = conj (BB f g) := by simp [BB_apply, TT_symm f g]
lemma nuc_refl (a b) (F : ℝ → ℝ) (x : Space) :
    ∑ A ∈ range 7, F (‖iso 1 norm_one a b x - v3 (nuc A)‖ ^ 2) = ∑ A ∈ range 7, F (‖x - v3 (nuc A)‖ ^ 2) := by
  have e1 (a b : ℝ) : (-a - b) ^ 2 = (a + b) ^ 2 := by ring
  have e2 (a b : ℝ) : (-a + b) ^ 2 = (a - b) ^ 2 := by ring
  simp only [nsq3]
  --> ⊢ ∑ x_1 ∈ range 7, F (((iso 1 ⋯ a b) x - v3 (nuc x_1)).ofLp 0 ^ 2 + ((iso 1 ⋯ a b) x - v3 (nuc x_1)).ofLp 1 ^ 2 + ((iso 1 ⋯ a b) x - v3 (nuc x_1)).ofLp 2 ^ 2) = ∑ x_1 ∈ range 7, F ((x - v3 (nuc x_1)).ofLp 0 ^ 2 + (x - v3 (nuc x_1)).ofLp 1 ^ 2 + (x - v3 (nuc x_1)).ofLp 2 ^ 2)
  simp [sum_range_succ, iso_apply, nuc, mul_pow, sq (sgn _), sgn_sq]
  unfold sgn; split_ifs <;> simp only [one_mul, neg_mul, e1, e2]; /-> h✝ : ¬a % 2 = 0  ⊢ (long) -/ abel1
def VR (x : Space) : ℝ := ∑ A ∈ range 7, 1 / max √(‖x - v3 (nuc A)‖ ^ 2) r0
lemma VR_eq (x : Space) : VR x = V0 (x 0, x 1, x 2) := by simp only [VR, nsq3]; /-> ⊢ ∑ x_1 ∈ range 7, 1 / max (√((x - v3 (nuc x_1)).ofLp 0 ^ 2 + (x - v3 (nuc x_1)).ofLp 1 ^ 2 + (x - v3 (nuc x_1)).ofLp 2 ^ 2)) r0 = V0 (x.ofLp 0, x.ofLp 1, x.ofLp 2) -/ rfl

variable [FF]
lemma civ_le {i} (h : i < nC) (c) (hc : c < 3 := by omega) : ilo (civ i c) ≤ ihi (civ i c) :=
  (sub_pos.1 ((F14 i h).2 c hc)).le
lemma hq_nn {t} (h : t < nH) : 0 ≤ hq t ∧ 0 ≤ hw t := F9.2.2.2.2.2.2.2.2 t h
lemma cel_heat {y i j t} (hy : y < 4) (hi : i < nC) (hj : j < nC) (ht : t < nH) :
    ∫ k, exp (-(hq t / 2 * tau k)) * (conj (𝓕 (cel y i) k) * 𝓕 (cel y j) k) =
    (bbT (cm y 0) (civ i 0) (civ j 0) t * bbT (cm y 1) (civ i 1) (civ j 1) t *
      bbT (cm y 2) (civ i 2) (civ j 2) t : ℝ) := by
  have q0 := (hq_nn ht).1
  --> q0 : 0 ≤ hq t
  have b (c) (h : c < 3) := bbT_eq (m := cm y c) q0 (civ_le hi c) (civ_le hj c)
    ((F15 i hi c h).trans (F15 j hj c h).symm)
  --> b : ∀ c < 3, ∫ (x : ℝ), ivf (cm y c) (civ i c) x * smf (hq t) (cm y c) (civ j c) x = bbT (cm y c) (civ i c) (civ j c) t
  rw [← b 0 (by omega), ← b 1 (by omega), ← b 2 (by omega), ← int_sep, ← integral_complex_ofReal]
  --> ⊢ … = ∫ (x : Space), ↑(ivf (cm y 0) (civ i 0) (x.ofLp 0) * smf (hq t) (cm y 0) (civ j 0) (x.ofLp 0) * (ivf (cm y 1) (civ i 1) (x.ofLp 1) * smf (hq t) (cm y 1) (civ j 1) (x.ofLp 1)) * (ivf (cm y 2) (civ i 2) (x.ofLp 2) * smf (hq t) (cm y 2) (civ j 2) (x.ofLp 2)))
  rcases q0.eq_or_lt with q | q
  --> q : 0 = hq t
  · simp only [← q, zero_div, zero_mul, neg_zero, exp_zero, Complex.ofReal_one, one_mul,
      parseval (cel_ll hy i) (cel_ll hy j), smf, smi, if_true, ← ivf.eq_1]
    --> ⊢ ∫ (x : Space), (starRingEnd ℂ) (cel y i x) * cel y j x = ∫ (x : Space), ↑(ivf (cm y 0) (civ i 0) (x.ofLp 0) * ivf (cm y 0) (civ j 0) (x.ofLp 0) * (ivf (cm y 1) (civ i 1) (x.ofLp 1) * ivf (cm y 1) (civ j 1) (x.ofLp 1)) * (ivf (cm y 2) (civ i 2) (x.ofLp 2) * ivf (cm y 2) (civ j 2) (x.ofLp 2)))
    congr 1; ext x; simp only [cel, Complex.conj_ofReal]; push_cast; /-> x : Space  ⊢ (long) -/ ring
  --> q : 0 < hq t
  · have := heat_ft (one_div_pos.2 q) (cel_ll hy i).1 (cel_ll hy j).1
    --> this : ∫ (k : Space), ↑(rexp (-(1 / (1 / hq t) / 2 * tau k))) * ((starRingEnd ℂ) (𝓕 (cel y i) k) * 𝓕 (cel y j) k) = ∫ (x : Space), (starRingEnd ℂ) (cel y i x) * ∫ (y_1 : Space), ↑(gr (1 / hq t) y_1 x / nrm (1 / hq t)) * cel y j y_1
    rw [one_div_one_div] at this
    --> this : ∫ (k : Space), ↑(rexp (-(hq t / 2 * tau k))) * … = …
    rw [this]; congr 1; ext x
    --> x : Space
    --> ⊢ (starRingEnd ℂ) (cel y i x) * ∫ (y_1 : Space), ↑(gr (1 / hq t) y_1 x / nrm (1 / hq t)) * cel y j y_1 = …
    have e : ∫ z, (gr (1 / hq t) z x / nrm (1 / hq t) : ℝ) * cel y j z = (smf (hq t) (cm y 0) (civ j 0) (x 0) *
        smf (hq t) (cm y 1) (civ j 1) (x 1) * smf (hq t) (cm y 2) (civ j 2) (x 2) : ℝ) := by
      rw [← smf_eq q _ (civ_le hj 0), ← smf_eq q _ (civ_le hj 1), ← smf_eq q _ (civ_le hj 2), ← int_sep,
        ← integral_complex_ofReal]
      --> ⊢ … = ∫ (x_1 : Space), ↑(ivf (cm y 0) (civ j 0) (x_1.ofLp 0) * hk (hq t) (x.ofLp 0 - x_1.ofLp 0) * (ivf (cm y 1) (civ j 1) (x_1.ofLp 1) * hk (hq t) (x.ofLp 1 - x_1.ofLp 1)) * (ivf (cm y 2) (civ j 2) (x_1.ofLp 2) * hk (hq t) (x.ofLp 2 - x_1.ofLp 2)))
      congr 1; ext z
      --> z : Space
      --> ⊢ … = ↑(ivf (cm y 0) (civ j 0) (z.ofLp 0) * hk (hq t) (x.ofLp 0 - z.ofLp 0) * (ivf (cm y 1) (civ j 1) (z.ofLp 1) * hk (hq t) (x.ofLp 1 - z.ofLp 1)) * (ivf (cm y 2) (civ j 2) (z.ofLp 2) * hk (hq t) (x.ofLp 2 - z.ofLp 2)))
      rw [gr_hk q, mul_div_cancel_left₀ _ (nrm_pos (one_div_pos.2 q)).ne', cel]; push_cast; ring
    rw [e, cel, Complex.conj_ofReal]; push_cast; ring
def pair (f : Space → ℂ) (h : LL f) : D1 →ₗ[ℂ] ℂ where
  toFun u := ∫ x, conj (f x) * u x
  map_add' u v := by simp only [D.add_apply, mul_add]; /-> ⊢ ∫ (x : Space), (starRingEnd ℂ) (f x) * u x + (starRingEnd ℂ) (f x) * v x = (∫ (x : Space), (starRingEnd ℂ) (f x) * u x) + ∫ (x : Space), (starRingEnd ℂ) (f x) * v x -/ exact integral_add (l2_mul h.2 u.ll.2) (l2_mul h.2 v.ll.2)
  map_smul' c u := by simp [mul_left_comm _ c, integral_const_mul]
lemma pair_apply (f h u) : pair f h u = ∫ x, conj (f x) * u x := rfl
lemma cel_sf {y i a} (hy : y < 4) (hi : i < nC) (ha : a < nX) : pair _ (cel_ll hy i) (sfi a) = cX y i a := by
  simp only [sfi, sf, map_sum, map_smul, cX, Complex.ofReal_sum]
  --> ⊢ ∑ x ∈ range (nl (a / 7)), ↑(pw (a / 7) x) • (pair (cel y i) ⋯) (prim (a / 7) (a % 7) x) = ∑ i_1 ∈ range (nl (a / 7)), ↑(pw (a / 7) i_1 * (nrm (sa (a / 7)) * (bgT (cm y 0) (civ i 0) (a / 7) (a % 7) i_1 * bgT (cm y 1) (civ i 1) (a / 7) (a % 7) i_1 * bgT (cm y 2) (civ i 2) (a / 7) (a % 7) i_1)))
  refine sum_rc fun l hl => ?_
  --> l : ℕ;  hl : l < nl (a / 7)
  --> ⊢ ↑(pw (a / 7) l) • (pair (cel y i) ⋯) (prim (a / 7) (a % 7) l) = ↑(pw (a / 7) l * (nrm (sa (a / 7)) * (bgT (cm y 0) (civ i 0) (a / 7) (a % 7) l * bgT (cm y 1) (civ i 1) (a / 7) (a % 7) l * bgT (cm y 2) (civ i 2) (a / 7) (a % 7) l)))
  have hs := sa_pos (div7 ha); have q := one_div_pos.2 hs
  --> hs : 0 < sa (a / 7);  q : 0 < 1 / sa (a / 7)
  have b (c) (h : c < 3) : ∫ x, ivf (cm y c) (civ i c) x * hk (1 / sa (a / 7)) (x - pc (a / 7) (a % 7) l c) =
      bgT (cm y c) (civ i c) (a / 7) (a % 7) l := by
    rw [(AD.of (an1_d q) (hk_cont _) _).ivf _ (civ_le hi c), bgT, show iax (civ i c) = c from F15 i hi c h,
      if_pos ⟨hl, by unfold cm; split_ifs <;> omega⟩, bg]
    congr 1; split_ifs with h
    --> h : 2 ≤ cm y c
    --> ⊢ mir (cm y c) * (an1 (1 / sa (a / 7)) (-ilo (civ i c) - pc (a / 7) (a % 7) l c) - an1 (1 / sa (a / 7)) (-ihi (civ i c) - pc (a / 7) (a % 7) l c)) = 0
    · rw [mir, if_neg (by omega), if_neg (by omega), zero_mul]
    --> h : ¬2 ≤ cm y c
    --> ⊢ mir (cm y c) * (an1 (1 / sa (a / 7)) (-ilo (civ i c) - pc (a / 7) (a % 7) l c) - an1 (1 / sa (a / 7)) (-ihi (civ i c) - pc (a / 7) (a % 7) l c)) = mir (cm y c) * (an1 (1 / sa (a / 7)) (-ilo (civ i c) - pc (a / 7) (a % 7) l c) - an1 (1 / sa (a / 7)) (-ihi (civ i c) - pc (a / 7) (a % 7) l c))
    · rfl
  rw [Complex.ofReal_mul, smul_eq_mul, ← b 0 (by omega), ← b 1 (by omega), ← b 2 (by omega), ← int_sep,
    ← integral_const_mul, ← integral_complex_ofReal, pair_apply]
  congr 2; ext x
  --> x : Space
  --> ⊢ (starRingEnd ℂ) (cel y i x) * (prim (a / 7) (a % 7) l) x = ↑(nrm (sa (a / 7)) * (ivf (cm y 0) (civ i 0) (x.ofLp 0) * hk (1 / sa (a / 7)) (x.ofLp 0 - pc (a / 7) (a % 7) l 0) * (ivf (cm y 1) (civ i 1) (x.ofLp 1) * hk (1 / sa (a / 7)) (x.ofLp 1 - pc (a / 7) (a % 7) l 1)) * (ivf (cm y 2) (civ i 2) (x.ofLp 2) * hk (1 / sa (a / 7)) (x.ofLp 2 - pc (a / 7) (a % 7) l 2))))
  have := gr_hk q (v3 (pc (a / 7) (a % 7) l)) x
  --> this : gr (1 / (1 / sa (a / 7))) (v3 (pc (a / 7) (a % 7) l)) x = nrm (1 / (1 / sa (a / 7))) * (hk (1 / sa (a / 7)) (x.ofLp 0 - (v3 (pc (a / 7) (a % 7) l)).ofLp 0) * hk (1 / sa (a / 7)) (x.ofLp 1 - (v3 (pc (a / 7) (a % 7) l)).ofLp 1) * hk (1 / sa (a / 7)) (x.ofLp 2 - (v3 (pc (a / 7) (a % 7) l)).ofLp 2))
  rw [one_div_one_div] at this
  --> this : gr (sa (a / 7)) (v3 (pc (a / 7) (a % 7) l)) x = nrm (sa (a / 7)) * …
  rw [prim, gs_apply hs, this, cel, Complex.conj_ofReal]; simp; ring
lemma heat_ge {τ} (h : 0 ≤ τ) : 1 ≤ (τ + hc) * ∑ t ∈ range nH, hw t * exp (-(hq t / 2 * τ)) := by
  obtain ⟨-, -, c, -, -, -, n0, q0, -⟩ := F9
  --> c : 0 < hc;  n0 : 0 < nH;  q0 : hq 0 = 0
  have nn (τ t) (ht : t ∈ range nH) : 0 ≤ hw t * exp (-(hq t / 2 * τ)) :=
    mul_nonneg (hq_nn (mem_range.1 ht)).2 (exp_pos _).le
  obtain g | ⟨i, hi, g1, g2⟩ := grid_cover hgrid 80000 (r := τ) (by simpa [hgrid])
  --> g : hgrid 80000 ≤ τ
  · exact F10.1.trans (mul_le_mul (by linarith) (le_trans (by simp [q0])
      (single_le_sum (nn τ) (mem_range.2 n0))) (hq_nn n0).2 (by positivity))
  --> i : ℕ;  hi : i < 80000;  g1 : hgrid i ≤ τ;  g2 : τ ≤ hgrid (i + 1)
  · refine (F10.2 i hi).trans (mul_le_mul (by linarith) (sum_le_sum fun t ht => ?_) (sum_nonneg (nn _)) (by positivity))
    --> t : ℕ;  ht : t ∈ range nH
    --> ⊢ hw t * rexp (-(hq t / 2 * hgrid (i + 1))) ≤ hw t * rexp (-(hq t / 2 * τ))
    obtain ⟨a, b⟩ := hq_nn (mem_range.1 ht); /-> a : 0 ≤ hq t;  b : 0 ≤ hw t -/ gcongr
lemma cel_dual {y} (hy : y < 4) (z : ℕ → ℂ) {u : D1} (hu : u ∈ Sm) :
    2 * (∑ i ∈ range nC, conj (z i) * pair _ (cel_ll hy i) u).re ≤ (BB u u).re +
      GQ (range nC) (fun i j => ∑ t ∈ range nH, hw t * (bbT (cm y 0) (civ i 0) (civ j 0) t *
        bbT (cm y 1) (civ i 1) (civ j 1) t * bbT (cm y 2) (civ i 2) (civ j 2) t)) z := by
  let f (k) := ∑ i ∈ range nC, z i * 𝓕 (cel y i) k
  have L := cel_ll hy
  --> L : ∀ (i : ℕ), LL (cel y i)
  have i1' (i) (_ : i ∈ range nC) := (l2_mul (L i).l2 u.ll.l2).const_mul (conj (z i))
  --> i1' : ∀ i ∈ range nC, Integrable (fun x => (starRingEnd ℂ) (z i) * ((starRingEnd ℂ) (𝓕 (cel y i) x) * 𝓕 (⇑u) x)) volume
  have i1 := integrable_finset_sum _ i1'
  --> i1 : Integrable (fun a => ∑ i ∈ range nC, (starRingEnd ℂ) (z i) * ((starRingEnd ℂ) (𝓕 (cel y i) a) * 𝓕 (⇑u) a)) volume
  have i2 (t) (ht : t ∈ range nH) (i j) (_ : j ∈ range nC) : Integrable fun k => conj (z i) * z j *
      (exp (-(hq t / 2 * tau k)) * (conj (𝓕 (cel y i) k) * 𝓕 (cel y j) k)) := by
    refine ((l2_mul (L i).l2 (L j).l2).bdd_mul (c := 1) (by unfold tau; fun_prop) (.of_forall fun k => ?_)).const_mul _
    --> k : Space  ⊢ ‖↑(rexp (-(hq t / 2 * tau k)))‖ ≤ 1
    have := tau_nn k; have := (hq_nn (mem_range.1 ht)).1
    --> this✝ : 0 ≤ tau k;  this : 0 ≤ hq t
    rw [Complex.norm_of_nonneg (exp_pos _).le, exp_le_one_iff, neg_nonpos]; /-> ⊢ 0 ≤ hq t / 2 * tau k -/ positivity
  have i3 (t ht i) (_ : i ∈ range nC) := integrable_finset_sum _ (i2 t ht i)
  --> i3 : ∀ t ∈ range nH, ∀ i ∈ range nC, Integrable (fun a => ∑ i_1 ∈ range nC, (starRingEnd ℂ) (z i) * z i_1 * (↑(rexp (-(hq t / 2 * tau a))) * ((starRingEnd ℂ) (𝓕 (cel y i) a) * 𝓕 (cel y i_1) a))) volume
  have i4 (t ht) := (integrable_finset_sum _ (i3 t ht)).const_mul (hw t : ℂ)
  --> i4 : ∀ t ∈ range nH, Integrable (fun x => ↑(hw t) * ∑ i ∈ range nC, ∑ i_1 ∈ range nC, (starRingEnd ℂ) (z i) * z i_1 * (↑(rexp (-(hq t / 2 * tau x))) * ((starRingEnd ℂ) (𝓕 (cel y i) x) * 𝓕 (cel y i_1) x))) volume
  have i5 := integrable_finset_sum _ i4
  --> i5 : Integrable (fun a => ∑ i ∈ range nH, ↑(hw i) * ∑ i_1 ∈ range nC, ∑ i_2 ∈ range nC, (starRingEnd ℂ) (z i_1) * z i_2 * (↑(rexp (-(hq i / 2 * tau a))) * ((starRingEnd ℂ) (𝓕 (cel y i_1) a) * 𝓕 (cel y i_2) a))) volume
  have i6 := (TT_ft hu).1.add (u.ll.isq.const_mul hc)
  --> i6 : Integrable ((fun k => tau k * ‖𝓕 (⇑u) k‖ ^ 2) + fun x => hc * ‖𝓕 (⇑u) x‖ ^ 2) volume
  have := integral_mono (i1.re.const_mul 2) (i6.add i5.re) fun k => by
    --> k : Space
    --> ⊢ 2 * RCLike.re (∑ i ∈ range nC, (starRingEnd ℂ) (z i) * ((starRingEnd ℂ) (𝓕 (cel y i) k) * 𝓕 (⇑u) k)) ≤ (((fun k => tau k * ‖𝓕 (⇑u) k‖ ^ 2) + fun x => hc * ‖𝓕 (⇑u) x‖ ^ 2) + fun x => RCLike.re (∑ i ∈ range nH, ↑(hw i) * ∑ i_1 ∈ range nC, ∑ i_2 ∈ range nC, (starRingEnd ℂ) (z i_1) * z i_2 * (↑(rexp (-(hq i / 2 * tau x))) * ((starRingEnd ℂ) (𝓕 (cel y i_1) x) * 𝓕 (cel y i_2) x)))) k
    have := amgm (add_nonneg (tau_nn k) F9.2.2.1.le) (heat_ge (tau_nn k)) (f k) (𝓕 ⇑u k)
    --> this : 2 * ((starRingEnd ℂ) (f k) * 𝓕 (⇑u) k).re - (∑ t ∈ range nH, hw t * rexp (-(hq t / 2 * tau k))) * ‖f k‖ ^ 2 ≤ (tau k + hc) * ‖𝓕 (⇑u) k‖ ^ 2
    have e (c : ℂ) : ∑ i ∈ range nC, ∑ j ∈ range nC, conj (z i) * z j *
        (c * (conj (𝓕 (cel y i) k) * 𝓕 (cel y j) k)) = c * (conj (f k) * f k) := by
      simp only [f, map_sum, sum_mul_sum]; simp only [mul_sum, map_mul]; scg i _; scg j _; /-> i : ℕ;  x✝¹ : i ∈ range nC;  j : ℕ;  x✝ : j ∈ range nC  ⊢ … = c * ((starRingEnd ℂ) (z i) * (starRingEnd ℂ) (𝓕 (cel y i) k) * (z j * 𝓕 (cel y j) k)) -/ ring
    have e' : ∑ i ∈ range nC, conj (z i) * (conj (𝓕 (cel y i) k) * 𝓕 ⇑u k) = conj (f k) * 𝓕 ⇑u k := by
      simp only [f, map_sum, sum_mul, map_mul, mul_assoc]
    simp only [Pi.add_apply, e, e']
    --> ⊢ 2 * RCLike.re ((starRingEnd ℂ) (f k) * 𝓕 (⇑u) k) ≤ tau k * ‖𝓕 (⇑u) k‖ ^ 2 + hc * ‖𝓕 (⇑u) k‖ ^ 2 + RCLike.re (∑ x ∈ range nH, ↑(hw x) * (↑(rexp (-(hq x / 2 * tau k))) * ((starRingEnd ℂ) (f k) * f k)))
    simp only [RCLike.re_to_complex, Complex.re_sum, Complex.re_ofReal_mul, cre_self]
    --> ⊢ 2 * ((starRingEnd ℂ) (f k) * 𝓕 (⇑u) k).re ≤ … + ∑ x ∈ range nH, hw x * (rexp (-(hq x / 2 * tau k)) * ‖f k‖ ^ 2)
    rw [sum_mul] at this; simp only [mul_assoc] at this ⊢; /-> this : … - ∑ x ∈ range nH, hw x * (rexp (-(hq x / 2 * tau k)) * ‖f k‖ ^ 2) ≤ (tau k + hc) * ‖𝓕 (⇑u) k‖ ^ 2 -/ linarith
  --> this : ∫ (x : Space), 2 * RCLike.re (∑ i ∈ range nC, (starRingEnd ℂ) (z i) * ((starRingEnd ℂ) (𝓕 (cel y i) x) * 𝓕 (⇑u) x)) ≤ ∫ (x : Space), (((fun k => tau k * ‖𝓕 (⇑u) k‖ ^ 2) + fun x => hc * ‖𝓕 (⇑u) x‖ ^ 2) + fun x => RCLike.re (∑ i ∈ range nH, ↑(hw i) * ∑ i_1 ∈ range nC, ∑ i_2 ∈ range nC, (starRingEnd ℂ) (z i_1) * z i_2 * (↑(rexp (-(hq i / 2 * tau x))) * ((starRingEnd ℂ) (𝓕 (cel y i_1) x) * 𝓕 (cel y i_2) x)))) x
  rw [integral_add' i6 i5.re, integral_add' (TT_ft hu).1 (u.ll.isq.const_mul hc), integral_const_mul,
    integral_const_mul, integral_re i1, integral_re i5, (TT_ft hu).2, parseval', ← BB_self,
    integral_finset_sum _ i1', integral_finset_sum _ i4] at this
  --> this : 2 * RCLike.re (∑ i ∈ range nC, ∫ (a : Space), (starRingEnd ℂ) (z i) * ((starRingEnd ℂ) (𝓕 (cel y i) a) * 𝓕 (⇑u) a)) ≤ ((BB u) u).re + RCLike.re (∑ i ∈ range nH, ∫ (a : Space), ↑(hw i) * ∑ i_1 ∈ range nC, ∑ i_2 ∈ range nC, (starRingEnd ℂ) (z i_1) * z i_2 * (↑(rexp (-(hq i / 2 * tau a))) * ((starRingEnd ℂ) (𝓕 (cel y i_1) a) * 𝓕 (cel y i_2) a)))
  simp only [integral_const_mul, parseval (L _) u.ll] at this
  --> this : 2 * RCLike.re (∑ x ∈ range nC, (starRingEnd ℂ) (z x) * ∫ (x_1 : Space), (starRingEnd ℂ) (cel y x x_1) * u x_1) ≤ ((BB u) u).re + RCLike.re (∑ x ∈ range nH, ↑(hw x) * ∫ (a : Space), ∑ i ∈ range nC, ∑ i_1 ∈ range nC, (starRingEnd ℂ) (z i) * z i_1 * (↑(rexp (-(hq x / 2 * tau a))) * ((starRingEnd ℂ) (𝓕 (cel y i) a) * 𝓕 (cel y i_1) a)))
  refine this.trans (le_of_eq ?_); congr 1
  --> ⊢ RCLike.re (∑ x ∈ range nH, ↑(hw x) * ∫ (a : Space), ∑ i ∈ range nC, ∑ i_1 ∈ range nC, (starRingEnd ℂ) (z i) * z i_1 * (↑(rexp (-(hq x / 2 * tau a))) * ((starRingEnd ℂ) (𝓕 (cel y i) a) * 𝓕 (cel y i_1) a))) = …
  rw [GQ_sum, RCLike.re_to_complex, Complex.re_sum]; scg t ht
  --> t : ℕ;  ht : t ∈ range nH
  --> ⊢ (↑(hw t) * ∫ (a : Space), ∑ i ∈ range nC, ∑ i_1 ∈ range nC, (starRingEnd ℂ) (z i) * z i_1 * (↑(rexp (-(hq t / 2 * tau a))) * …)).re = GQ (range nC) (fun i j => …) z
  rw [GQ_mul, Complex.re_ofReal_mul, integral_finset_sum _ (i3 t ht), Complex.re_sum, GQ]; congr 1; scg i hi
  --> i : ℕ;  hi : i ∈ range nC
  --> ⊢ (∫ (a : Space), …).re = ∑ j ∈ range nC, … * bbT (cm y 2) (civ i 2) (civ j 2) t * (⟪z i, z j⟫_ℂ).re
  rw [integral_finset_sum _ (i2 t ht i), Complex.re_sum]; scg j hj
  --> j : ℕ;  hj : j ∈ range nC
  --> ⊢ (∫ (a : Space), (starRingEnd ℂ) (z i) * z j * (↑(rexp (-(hq t / 2 * tau a))) * ((starRingEnd ℂ) (𝓕 (cel y i) a) * 𝓕 (cel y j) a))).re = …
  rw [integral_const_mul, cel_heat hy (mem_range.1 hi) (mem_range.1 hj) (mem_range.1 ht),
    Complex.re_mul_ofReal, RCLike.inner_apply', mul_comm]
lemma cel_bound {y} (hy : y < 4) {u : D1} (hu : u ∈ Sm) (ho : ∀ x ∈ XS, BB x u = 0) :
    ∑ i ∈ range nC, cwt i * ‖pair _ (cel_ll hy i) u‖ ^ 2 ≤ 4 * mu2 * (BB u u).re := by
  have m2 : 0 < mu2 := F9.2.1
  let z (i) : ℂ := (cwt i / (4 * mu2) : ℝ) * pair _ (cel_ll hy i) u
  let ρ (m) := ∑ a ∈ range nX, (rh y m a : ℂ) • sfi a
  let w (m) : ℂ := ∑ i ∈ range nC, z i • (cZ y i m : ℂ)
  let x := ∑ m ∈ range (nRh y), w m • ρ m
  have hx : x ∈ XS := cb_mem (fun _ _ => cb_mem (fun _ => sfi_mem) _) _
  have h1 := cel_dual hy z (Sm.add_mem hu (XS_sm hx))
  --> h1 : 2 * (∑ i ∈ range nC, (starRingEnd ℂ) (z i) * (pair (cel y i) ⋯) (u + x)).re ≤ ((BB (u + x)) (u + x)).re + GQ (range nC) (fun i j => ∑ t ∈ range nH, hw t * (bbT (cm y 0) (civ i 0) (civ j 0) t * bbT (cm y 1) (civ i 1) (civ j 1) t * bbT (cm y 2) (civ i 2) (civ j 2) t)) z
  have h2 := psd_GQ (F16 y hy) w
  --> h2 : 0 ≤ GQ (range (nRh y)) (fun m m2 => ↑(if m = m2 then 1 else 0) - ∑ a ∈ range nX, rh y m a * hX1 y m2 a) w
  simp only [Nat.cast_ite, Nat.cast_one, Nat.cast_zero] at h2
  --> h2 : 0 ≤ GQ (range (nRh y)) (fun m m2 => (if m = m2 then 1 else 0) - ∑ a ∈ range nX, rh y m a * hX1 y m2 a) w
  rw [GQ_sub, GQ_diag, GQ_form BB (f := ρ) (g := ρ) fun m _ m2 _ => by
    --> h2 : 0 ≤ ∑ i ∈ range (nRh y), 1 * ‖w i‖ ^ 2 - GQ (range (nRh y)) (fun m m2 => …) w;  m : ℕ
    --> x✝¹ : m < nRh y;  m2 : ℕ;  x✝ : m2 < nRh y
    --> ⊢ (BB (ρ m)) (ρ m2) = ↑(∑ a ∈ range nX, rh y m a * hX1 y m2 a)
    simp only [ρ, B_sum, hX1, mul_sum, Complex.ofReal_sum]
    --> ⊢ ∑ i ∈ range nX, ∑ j ∈ range nX, (starRingEnd ℂ) ↑(rh y m i) * ↑(rh y m2 j) * (BB (sfi i)) (sfi j) = ∑ x ∈ range nX, ∑ i ∈ range nX, ↑(rh y m x * (rh y m2 i * hX x i))
    refine sum_rc fun a ha => sum_rc fun b hb => ?_
    --> a : ℕ;  ha : a < nX;  b : ℕ;  hb : b < nX
    --> ⊢ (starRingEnd ℂ) ↑(rh y m a) * ↑(rh y m2 b) * (BB (sfi a)) (sfi b) = ↑(rh y m a * (rh y m2 b * hX a b))
    simp [BB_apply, sfi, TT_sf (div7 ha) (div7 hb), ip_sf (div7 ha) (div7 hb), hX, mul_assoc]] at h2
  --> h2 : 0 ≤ ∑ i ∈ range (nRh y), 1 * ‖w i‖ ^ 2 - ((BB (∑ i ∈ range (nRh y), w i • ρ i)) (∑ i ∈ range (nRh y), w i • ρ i)).re
  have h3 : 0 ≤ GQ (range nC) (cG y) z := by
    have s (i j) : cG y i j = cG y j i := by
      by_cases e : i = j
      --> e : i = j
      · rw [e]
      --> e : ¬i = j
      · simp only [cG, if_neg e, if_neg (Ne.symm e), bbT_symm _ (civ i _), mul_comm (cZ y i _)]
    have := psd_GQ (F17 y hy) z
    --> this : 0 ≤ GQ (range nC) (fun i i2 => if i2 < i then 2 * cG y i i2 else if i2 = i then cG y i i2 else 0) z
    unfold GQ at this ⊢
    --> this : 0 ≤ ∑ i ∈ range nC, ∑ j ∈ range nC, … i j * (⟪z i, z j⟫_ℂ).re
    --> ⊢ 0 ≤ ∑ i ∈ range nC, ∑ j ∈ range nC, cG y i j * (⟪z i, z j⟫_ℂ).re
    have t := add_nonneg this (this.trans sum_comm.le)
    --> t : 0 ≤ ∑ i ∈ range nC, ∑ j ∈ range nC, (fun i i2 => if i2 < i then 2 * cG y i i2 else if i2 = i then cG y i i2 else 0) i j * (⟪z i, z j⟫_ℂ).re + ∑ y_1 ∈ range nC, ∑ x ∈ range nC, (fun i i2 => if i2 < i then 2 * cG y i i2 else if i2 = i then cG y i i2 else 0) x y_1 * (⟪z x, z y_1⟫_ℂ).re
    refine nonneg_of_mul_nonneg_right (t.trans (le_of_eq ?_)) two_pos
    --> ⊢ ∑ i ∈ range nC, ∑ j ∈ range nC, (fun i i2 => if i2 < i then 2 * cG y i i2 else if i2 = i then cG y i i2 else 0) i j * (⟪z i, z j⟫_ℂ).re + ∑ y_1 ∈ range nC, ∑ x ∈ range nC, (fun i i2 => if i2 < i then 2 * cG y i i2 else if i2 = i then cG y i i2 else 0) x y_1 * (⟪z x, z y_1⟫_ℂ).re = 2 * …
    simp only [← sum_add_distrib, mul_sum]; scg i _; scg j _
    --> i : ℕ;  x✝¹ : i ∈ range nC;  j : ℕ;  x✝ : j ∈ range nC
    --> ⊢ (if j < i then 2 * cG y i j else if j = i then cG y i j else 0) * (⟪z i, z j⟫_ℂ).re + (if i < j then 2 * cG y j i else if i = j then cG y j i else 0) * (⟪z j, z i⟫_ℂ).re = 2 * (cG y i j * (⟪z i, z j⟫_ℂ).re)
    rw [re_comm (z j), s j i]; /-> ⊢ … + (if i < j then 2 * cG y i j else if i = j then cG y i j else 0) * (⟪z i, z j⟫_ℂ).re = 2 * (cG y i j * (⟪z i, z j⟫_ℂ).re) -/ split_ifs <;> first | omega | ring
  have e1 (m) : GQ (range nC) (fun i j => cZ y i m * cZ y j m) z = ‖w m‖ ^ 2 :=
    GQ_r1 (f := fun i => (cZ y i m : ℂ)) .id (fun _ _ => rfl) z
  unfold cG at h3
  --> h3 : 0 ≤ GQ (range nC) (fun i i2 => (if i = i2 then 4 * mu2 / cwt i else 0) - ∑ t ∈ range nH, hw t * (bbT (cm y 0) (civ i 0) (civ i2 0) t * bbT (cm y 1) (civ i 1) (civ i2 1) t * bbT (cm y 2) (civ i 2) (civ i2 2) t) + ∑ m ∈ range (nRh y), cZ y i m * cZ y i2 m) z
  rw [GQ_add, GQ_sub, GQ_diag, GQ_sum _ _ (range (nRh y))] at h3
  --> h3 : 0 ≤ ∑ i ∈ range nC, 4 * mu2 / cwt i * ‖z i‖ ^ 2 - GQ (range nC) (fun i i2 => …) z + ∑ k ∈ range (nRh y), GQ (range nC) (fun i i2 => cZ y i k * cZ y i2 k) z
  have e2 : ∑ i ∈ range nC, conj (z i) * pair _ (cel_ll hy i) x = ∑ m ∈ range (nRh y), conj (w m) * w m := by
    simp only [x, map_sum (pair _ _), map_smul, mul_sum]; rw [sum_comm]
    --> ⊢ ∑ y_1 ∈ range (nRh y), ∑ x ∈ range nC, (starRingEnd ℂ) (z x) * w y_1 • (pair (cel y x) ⋯) (ρ y_1) = …
    refine sum_rc fun m hm => ?_
    --> m : ℕ;  hm : m < nRh y
    --> ⊢ ∑ x ∈ range nC, (starRingEnd ℂ) (z x) * w m • (pair (cel y x) ⋯) (ρ m) = (starRingEnd ℂ) (w m) * w m
    rw [show conj (w m) = _ from map_sum _ _ _, sum_mul]; refine sum_rc fun i hi => ?_
    --> i : ℕ;  hi : i < nC
    --> ⊢ (starRingEnd ℂ) (z i) * w m • (pair (cel y i) ⋯) (ρ m) = (starRingEnd ℂ) (z i • ↑(cZ y i m)) * w m
    have : pair _ (cel_ll hy i) (ρ m) = cZ y i m := by
      simp only [ρ, cZ, if_pos hm, map_sum, Complex.ofReal_sum]
      --> ⊢ ∑ x ∈ range nX, (pair (cel y i) ⋯) (↑(rh y m x) • sfi x) = ∑ i_1 ∈ range nX, ↑(rh y m i_1 * cX y i i_1)
      exact sum_rc fun a ha => by rw [map_smul, cel_sf hy hi ha]; /-> a : ℕ;  ha : a < nX  ⊢ ↑(rh y m a) • ↑(cX y i a) = ↑(rh y m a * cX y i a) -/ simp
    --> this : (pair (cel y i) ⋯) (ρ m) = ↑(cZ y i m)
    rw [this]; simp; /-> ⊢ (starRingEnd ℂ) (z i) * (w m * ↑(cZ y i m)) = (starRingEnd ℂ) (z i) * ↑(cZ y i m) * w m -/ ring
  --> e2 : ∑ i ∈ range nC, (starRingEnd ℂ) (z i) * (pair (cel y i) ⋯) x = ∑ m ∈ range (nRh y), (starRingEnd ℂ) (w m) * w m
  have e3 : (∑ i ∈ range nC, conj (z i) * pair _ (cel_ll hy i) u).re =
      (∑ i ∈ range nC, cwt i * ‖pair _ (cel_ll hy i) u‖ ^ 2) / (4 * mu2) := by
    rw [Complex.re_sum, sum_div]; scg i _
    --> i : ℕ;  x✝ : i ∈ range nC
    --> ⊢ ((starRingEnd ℂ) (z i) * (pair (cel y i) ⋯) u).re = cwt i * ‖(pair (cel y i) ⋯) u‖ ^ 2 / (4 * mu2)
    simp only [z, map_mul, Complex.conj_ofReal, mul_assoc, Complex.re_ofReal_mul, cre_self]; /-> ⊢ cwt i / (4 * mu2) * ‖(pair (cel y i) ⋯) u‖ ^ 2 = cwt i * ‖(pair (cel y i) ⋯) u‖ ^ 2 / (4 * mu2) -/ ring
  --> e3 : (∑ i ∈ range nC, (starRingEnd ℂ) (z i) * (pair (cel y i) ⋯) u).re = (∑ i ∈ range nC, cwt i * ‖(pair (cel y i) ⋯) u‖ ^ 2) / (4 * mu2)
  have e4 : ∑ i ∈ range nC, 4 * mu2 / cwt i * ‖z i‖ ^ 2 =
      (∑ i ∈ range nC, cwt i * ‖pair _ (cel_ll hy i) u‖ ^ 2) / (4 * mu2) := by
    rw [sum_div]; refine sum_rc fun i hi => ?_
    --> i : ℕ;  hi : i < nC  ⊢ 4 * mu2 / cwt i * ‖z i‖ ^ 2 = cwt i * ‖(pair (cel y i) ⋯) u‖ ^ 2 / (4 * mu2)
    have := (F14 i hi).1
    --> this : 0 < cwt i
    simp only [z, norm_mul, mul_pow, Complex.norm_real, Real.norm_eq_abs, sq_abs]; /-> ⊢ 4 * mu2 / cwt i * ((cwt i / (4 * mu2)) ^ 2 * ‖(pair (cel y i) ⋯) u‖ ^ 2) = … -/ field_simp
  --> e4 : ∑ i ∈ range nC, 4 * mu2 / cwt i * ‖z i‖ ^ 2 = (∑ i ∈ range nC, cwt i * ‖(pair (cel y i) ⋯) u‖ ^ 2) / (4 * mu2)
  simp only [map_add, LinearMap.add_apply, mul_add, sum_add_distrib, e2, Complex.add_re, e3, ho x hx,
    BB_symm x u, map_zero, Complex.zero_re] at h1
  --> h1 : 2 * ((∑ i ∈ range nC, cwt i * ‖(pair (cel y i) ⋯) u‖ ^ 2) / (4 * mu2)) + 2 * (∑ m ∈ range (nRh y), (starRingEnd ℂ) (w m) * w m).re ≤ ((BB u) u).re + 0 + (0 + ((BB x) x).re) + …
  simp only [Complex.re_sum, cre_self, e1, e4, one_mul] at h1 h2 h3
  --> h1 : … + 2 * ∑ x ∈ range (nRh y), ‖w x‖ ^ 2 ≤ …;  h2 : 0 ≤ ∑ x ∈ range (nRh y), ‖w x‖ ^ 2 - …
  --> h3 : 0 ≤ (∑ i ∈ range nC, cwt i * ‖(pair (cel y i) ⋯) u‖ ^ 2) / (4 * mu2) - … + ∑ x ∈ range (nRh y), ‖w x‖ ^ 2
  rw [← div_le_iff₀' (by positivity)]; change 0 ≤ _ - (BB x x).re at h2; /-> h2 : 0 ≤ ∑ x ∈ range (nRh y), ‖w x‖ ^ 2 - ((BB x) x).re  ⊢ (∑ i ∈ range nC, cwt i * ‖(pair (cel y i) ⋯) u‖ ^ 2) / (4 * mu2) ≤ ((BB u) u).re -/ linarith

lemma cel_total {u : D1} (hu : u ∈ Sm) (ho : ∀ x ∈ XS, BB x u = 0) :
    ∑ y ∈ range 4, ∑ i ∈ range nC, cwt i * ‖∫ x, conj (cel y i x) * u x‖ ^ 2 ≤ 4 * mu2 * (BB u u).re := by
  let R (g) : D1 →ₗ[ℂ] D1 :=
    { toFun := fun f => ⟨_, f.rd.comp (rfl4 g).continuous (by simp)⟩
      map_add' := fun _ _ => rfl
      map_smul' := fun _ _ => rfl }
  have Ra (g f x) : R g f x = f (rfl4 g x) := rfl
  clear_value R
  have RR (g f) : R g (R g f) = f := by ext; /-> x✝ : Space  ⊢ ((R g) ((R g) f)) x✝ = f x✝ -/ simp only [Ra, rfl4_inv]
  have Rs (g) {f} (hf : f ∈ Sm) := sm_affine hf (R g f) 0 (rfl4 g).toContinuousLinearEquiv.toContinuousLinearMap
    (by simp [Ra]) (by simp)
  --> Rs : ∀ (g : ℕ) {f : D Space}, f ∈ Sm → (R g) f ∈ Sm ∧ ∀ (v x : Space), ((dv v) ((R g) f)) x = ((dv (↑↑(rfl4 g) v)) f) (0 + ↑↑(rfl4 g) x)
  have Ri (g f f') : ⟪R g f, R g f'⟫_ℂ = ⟪f, f'⟫_ℂ := by
    simp only [ip_def, Ra]; /-> ⊢ ∫ (x : Space), (starRingEnd ℂ) (f ((rfl4 g) x)) * f' ((rfl4 g) x) = ∫ (x : Space), (starRingEnd ℂ) (f x) * f' x -/ exact int_iso (rfl4 g) fun x => conj (f x) * f' x
  have Rd (g c) : ∃ m, ∀ f ∈ Sm, dv (ev c) (R g f) = (sgn m : ℂ) • R g (dv (ev c) f) := by
    refine ⟨![0, g, g / 2] c, fun f hf => D.ext fun x => ?_⟩
    --> f : D Space;  hf : f ∈ Sm;  x : Space
    --> ⊢ ((dv (ev c)) ((R g) f)) x = (↑(sgn (![0, g, g / 2] c)) • (R g) ((dv (ev c)) f)) x
    have e : rfl4 g (ev c) = sgn (![0, g, g / 2] c) • ev c := by
      have s0 : sgn 0 = 1 := by simp [sgn]
      ext d; /-> d : Fin 3  ⊢ ((rfl4 g) (ev c)).ofLp d = (sgn (![0, g, g / 2] c) • ev c).ofLp d -/ fin_cases c <;> fin_cases d <;> simp [rfl4, iso_apply, ev, s0]
    rw [D.smul_apply]; /-> ⊢ ((dv (ev c)) ((R g) f)) x = ↑(sgn (![0, g, g / 2] c)) * ((R g) ((dv (ev c)) f)) x -/ simp [(Rs g hf).2, dv_apply hf, Ra, e]
  have RB (g) {f f'} (hf : f ∈ Sm) (hf' : f' ∈ Sm) : BB (R g f) (R g f') = BB f f' := by
    simp only [BB_apply, Ri, TT_apply]; congr 2; scg c _
    --> c : Fin 3;  x✝ : c ∈ univ
    --> ⊢ ⟪(dv (ev c)) ((R g) f), (dv (ev c)) ((R g) f')⟫_ℂ = ⟪(dv (ev c)) f, (dv (ev c)) f'⟫_ℂ
    obtain ⟨m, h⟩ := Rd g c
    --> m : ℕ;  h : ∀ f ∈ Sm, (dv (ev c)) ((R g) f) = ↑(sgn m) • (R g) ((dv (ev c)) f)
    rw [h f hf, h f' hf', inner_smul_left, inner_smul_right, Ri, Complex.conj_ofReal, ← mul_assoc, sgn_sqC, one_mul]
  have RX (g) (hg : g < 4) : XS ≤ XS.comap (R g) := by
    have h1 : XS ≤ XS.comap (R 1) := Submodule.span_le.2 <| by
      --> ⊢ (Set.range fun a => sfi ↑a) ⊆ ↑(Submodule.comap (R 1) XS)
      rintro _ ⟨a, rfl⟩
      --> a : Fin nX  ⊢ (fun a => sfi ↑a) a ∈ ↑(Submodule.comap (R 1) XS)
      have e (f) : R 1 f = act sT (act sS f) := by
        ext x; rw [Ra, act1, act_S, st_apply, sT_cj, Complex.conj_conj]; congr 1
        --> x : Space  ⊢ (rfl4 1) x = sT.σ.symm x
        exact (rfl4 1).eq_symm_apply.2 (rfl4_inv 1 x)
      change R 1 (sfi a) ∈ XS
      rw [e, sfi, sf_S, sf_T (div7 a.2) (mod7 _), ← obar_mod, ← obar_div]
      --> ⊢ ↑(sgn (spy (obar ↑a / 7))) • sf (obar ↑a / 7) (obar ↑a % 7) ∈ XS
      exact XS.smul_mem _ (sfi_mem (obar_inv nS a a.2).1)
    have h2 : XS ≤ XS.comap (R 2) := Submodule.span_le.2 <| by
      --> ⊢ (Set.range fun a => sfi ↑a) ⊆ ↑(Submodule.comap (R 2) XS)
      rintro _ ⟨a, rfl⟩
      --> a : Fin nX  ⊢ (fun a => sfi ↑a) a ∈ ↑(Submodule.comap (R 2) XS)
      have e (f) : R 2 f = act sF f := by
        ext x; rw [Ra, act1, sF_cj]; congr 1
        --> x : Space  ⊢ (rfl4 2) x = sF.σ.symm x
        refine sF.σ.eq_symm_apply.2 ?_
        --> ⊢ sF.σ ((rfl4 2) x) = x
        ext c; /-> c : Fin 3  ⊢ (sF.σ ((rfl4 2) x)).ofLp c = x.ofLp c -/ fin_cases c <;> simp [sF, rfl4, iso_apply, sgn]
      change R 2 (sfi a) ∈ XS
      rw [e, sfi, sf_F (div7 a.2)]; /-> ⊢ ↑(sgn (spz (↑a / 7))) • sf (↑a / 7) (↑a % 7) ∈ XS -/ exact XS.smul_mem _ (sfi_mem a.2)
    intro f hf; interval_cases g
    --> f : D1;  hf : f ∈ XS;  hg : 0 < 4  ⊢ f ∈ Submodule.comap (R 0) XS
    · change R 0 f ∈ XS
      rwa [show R 0 f = f by ext x; rw [Ra]; congr 1; ext c; /-> x : Space;  c : Fin 3  ⊢ ((rfl4 0) x).ofLp c = x.ofLp c -/ fin_cases c <;> simp [rfl4, iso_apply, sgn]]
    --> f : D1;  hf : f ∈ XS;  hg : 1 < 4  ⊢ f ∈ Submodule.comap (R 1) XS
    · exact h1 hf
    --> f : D1;  hf : f ∈ XS;  hg : 2 < 4  ⊢ f ∈ Submodule.comap (R 2) XS
    · exact h2 hf
    --> f : D1;  hf : f ∈ XS;  hg : 3 < 4  ⊢ f ∈ Submodule.comap (R 3) XS
    · change R 3 f ∈ XS
      rw [show R 3 f = R 1 (R 2 f) by
        ext x; simp only [Ra]; congr 1; ext c; /-> x : Space;  c : Fin 3  ⊢ ((rfl4 3) x).ofLp c = ((rfl4 2) ((rfl4 1) x)).ofLp c -/ fin_cases c <;> simp [rfl4, iso_apply, sgn]]
      --> ⊢ (R 1) ((R 2) f) ∈ XS
      exact h1 (h2 hf)
  have h (y) (hy : y ∈ range 4) : 16 * ∑ i ∈ range nC, cwt i * ‖∫ x, conj (cel y i x) * u x‖ ^ 2 ≤ 4 * mu2 *
      (BB (∑ g ∈ range 4, (had y g : ℂ) • R g u) (∑ g ∈ range 4, (had y g : ℂ) • R g u)).re := by
    rw [mem_range] at hy
    --> hy : y < 4
    refine le_trans (le_of_eq ?_) (cel_bound hy (cb_mem (fun g _ => (Rs g hu).1) _) fun x hx => ?_)
    --> ⊢ … = ∑ i ∈ range nC, cwt i * ‖(pair (cel y i) ⋯) …‖ ^ 2
    · rw [mul_sum]; scg i _
      --> i : ℕ;  x✝ : i ∈ range nC  ⊢ 16 * (cwt i * …) = …
      have e (g) (hg : g < 4) : pair _ (cel_ll hy i) ((had y g : ℂ) • R g u) = ∫ x, conj (cel y i x) * u x := by
        rw [pair_apply, ← int_iso (rfl4 g)]; congr 1; ext x
        --> x : Space
        --> ⊢ (starRingEnd ℂ) (cel y i ((rfl4 g) x)) * (↑(had y g) • (R g) u) ((rfl4 g) x) = (starRingEnd ℂ) (cel y i x) * u x
        simp only [D.smul_apply, Ra, rfl4_inv, cel, Complex.conj_ofReal, ← mul_assoc, ← Complex.ofReal_mul]
        --> ⊢ ↑(ivf (cm y 0) (civ i 0) (((rfl4 g) x).ofLp 0) * ivf (cm y 1) (civ i 1) (((rfl4 g) x).ofLp 1) * ivf (cm y 2) (civ i 2) (((rfl4 g) x).ofLp 2) * had y g) * u x = ↑(ivf (cm y 0) (civ i 0) (x.ofLp 0) * ivf (cm y 1) (civ i 1) (x.ofLp 1) * ivf (cm y 2) (civ i 2) (x.ofLp 2)) * u x
        congr 2; clear * - hy hg
        --> ⊢ … * had y g = … * ivf (cm y 2) (civ i 2) (x.ofLp 2)
        interval_cases y <;> interval_cases g <;> simp [ivf, cm, mir, had, sgn, rfl4, iso_apply, ind_neg, -mul_eq_mul_left_iff, -mul_eq_mul_right_iff] <;> ring
      --> e : ∀ g < 4, (pair (cel y i) ⋯) (↑(had y g) • (R g) u) = ∫ (x : Space), (starRingEnd ℂ) (cel y i x) * u x
      rw [map_sum, sum_rc e]; simp; /-> ⊢ … = cwt i * (4 * ‖∫ (x : Space), (starRingEnd ℂ) (cel y i x) * u x‖) ^ 2 -/ ring
    --> x : D1;  hx : x ∈ XS  ⊢ (BB x) (∑ g ∈ range 4, ↑(had y g) • (R g) u) = 0
    · rw [map_sum]; refine sum_eq_zero fun g hg => ?_
      --> g : ℕ;  hg : g ∈ range 4  ⊢ (BB x) (↑(had y g) • (R g) u) = 0
      have hx' := RX g (mem_range.1 hg) hx
      --> hx' : x ∈ Submodule.comap (R g) XS
      rw [map_smul, ← RR g x, RB g (XS_sm hx') hu, ho _ hx', smul_zero]
  have h := sum_le_sum h
  --> h : ∑ i ∈ range 4, 16 * ∑ i_1 ∈ range nC, cwt i_1 * ‖∫ (x : Space), (starRingEnd ℂ) (cel i i_1 x) * u x‖ ^ 2 ≤ ∑ i ∈ range 4, 4 * mu2 * ((BB (∑ g ∈ range 4, ↑(had i g) • (R g) u)) (∑ g ∈ range 4, ↑(had i g) • (R g) u)).re
  rw [← mul_sum, ← mul_sum, ← Complex.re_sum, show ∑ y ∈ range 4,
    BB (∑ g ∈ range 4, (had y g : ℂ) • R g u) (∑ g ∈ range 4, (had y g : ℂ) • R g u) = (16 : ℝ) * BB u u by
      simp only [B_sum]; simp [sum_range_succ, had, sgn, RB _ hu hu]; ring, Complex.re_ofReal_mul] at h
  --> h : 16 * ∑ i ∈ range 4, … ≤ 4 * mu2 * (16 * ((BB u) u).re)
  linarith

theorem crude {u : D1} (hu : u ∈ Sm) (ho : ∀ x ∈ XS, BB x u = 0) :
    (wf tameV u u).re ≤ (14 * r0 + mu1) * (TT u u).re + kap1 * ‖u‖ ^ 2 + mu2 * (BB u u).re := by
  obtain ⟨m1, m2, -, r0p, L3, hL, -⟩ := F9
  --> m1 : 0 < mu1;  m2 : 0 < mu2;  r0p : 0 < r0;  L3 : 3 < boxL;  hL : 7 ≤ kap1 * (boxL - 3)
  have tR : Tame VR := Tame.sum _ fun A _ => Tame.bdd
    (continuous_const.div (by fun_prop) fun _ => (lt_max_of_lt_right r0p).ne') (1 / r0) fun x => by
      --> A : ℕ;  x✝ : A ∈ range 7;  x : Space  ⊢ |1 / max (√(‖x - v3 (nuc A)‖ ^ 2)) r0| ≤ 1 / r0
      rw [abs_of_pos (by positivity)]; /-> ⊢ 1 / max (√(‖x - v3 (nuc A)‖ ^ 2)) r0 ≤ 1 / r0 -/ exact one_div_le_one_div_of_le r0p (le_max_right _ _)
  have iH (A) (_ : A ∈ range 7) := (tame_one 2 (by norm_num) (v3 (nuc A))).sq u.rd
  --> iH : ∀ A ∈ range 7, Integrable (fun x => 1 / ‖x - v3 (nuc A)‖ ^ 2 * ‖u x‖ ^ 2) volume
  have iH' := (integrable_finset_sum _ iH).const_mul (r0 / 4)
  --> iH' : Integrable (fun x => r0 / 4 * ∑ i ∈ range 7, 1 / ‖x - v3 (nuc i)‖ ^ 2 * ‖u x‖ ^ 2) volume
  have s1 := integral_mono (tameV.sq u.rd) ((tR.sq u.rd).add iH') fun x => by
    --> x : Space
    --> ⊢ Vn x * ‖u x‖ ^ 2 ≤ ((fun x => VR x * ‖u x‖ ^ 2) + fun x => r0 / 4 * ∑ i ∈ range 7, 1 / ‖x - v3 (nuc i)‖ ^ 2 * ‖u x‖ ^ 2) x
    simp only [Pi.add_apply, Vn, VR, sum_mul, mul_sum, ← sum_add_distrib, sqrt_sq (norm_nonneg _)]
    --> ⊢ ∑ i ∈ range 7, 1 / ‖x - v3 (nuc i)‖ * ‖u x‖ ^ 2 ≤ ∑ x_1 ∈ range 7, (1 / max ‖x - v3 (nuc x_1)‖ r0 * ‖u x‖ ^ 2 + r0 / 4 * (1 / ‖x - v3 (nuc x_1)‖ ^ 2 * ‖u x‖ ^ 2))
    refine sum_le_sum fun A _ => ?_
    --> A : ℕ;  x✝ : A ∈ range 7
    --> ⊢ 1 / ‖x - v3 (nuc A)‖ * ‖u x‖ ^ 2 ≤ 1 / max ‖x - v3 (nuc A)‖ r0 * ‖u x‖ ^ 2 + r0 / 4 * (1 / ‖x - v3 (nuc A)‖ ^ 2 * ‖u x‖ ^ 2)
    rw [← mul_assoc, ← add_mul]; refine mul_le_mul_of_nonneg_right ?_ (by positivity)
    --> ⊢ 1 / ‖x - v3 (nuc A)‖ ≤ 1 / max ‖x - v3 (nuc A)‖ r0 + r0 / 4 * (1 / ‖x - v3 (nuc A)‖ ^ 2)
    rcases le_total r0 ‖x - v3 (nuc A)‖ with h | h
    --> h : r0 ≤ ‖x - v3 (nuc A)‖
    · rw [max_eq_left h]; /-> ⊢ 1 / ‖x - v3 (nuc A)‖ ≤ 1 / ‖x - v3 (nuc A)‖ + r0 / 4 * (1 / ‖x - v3 (nuc A)‖ ^ 2) -/ exact le_add_of_nonneg_right (by positivity)
    --> h : ‖x - v3 (nuc A)‖ ≤ r0
    · rw [max_eq_right h, ← one_div_pow]; generalize 1 / ‖x - v3 (nuc A)‖ = t
      --> t : ℝ  ⊢ t ≤ 1 / r0 + r0 / 4 * t ^ 2
      field_simp; /-> ⊢ t * r0 * 4 ≤ 4 + t ^ 2 * r0 ^ 2 -/ nlinarith [sq_nonneg (r0 * t - 2)]
  --> s1 : ∫ (x : Space), Vn x * ‖u x‖ ^ 2 ≤ ∫ (x : Space), ((fun x => VR x * ‖u x‖ ^ 2) + fun x => r0 / 4 * ∑ i ∈ range 7, 1 / ‖x - v3 (nuc i)‖ ^ 2 * ‖u x‖ ^ 2) x
  rw [integral_add' (tR.sq u.rd) iH', integral_const_mul, integral_finset_sum _ iH, ← wf_self tameV] at s1
  --> s1 : (((wf tameV) u) u).re ≤ (∫ (a : Space), VR a * ‖u a‖ ^ 2) + r0 / 4 * ∑ i ∈ range 7, ∫ (a : Space), 1 / ‖a - v3 (nuc i)‖ ^ 2 * ‖u a‖ ^ 2
  have s2 := mul_le_mul_of_nonneg_left (sum_le_sum fun A (_ : A ∈ range 7) => hardy hu (v3 (nuc A))) r0p.le
  --> s2 : r0 * ∑ i ∈ range 7, ∫ (x : Space), 1 / ‖x - v3 (nuc i)‖ ^ 2 * ‖u x‖ ^ 2 ≤ r0 * ∑ i ∈ range 7, 8 * ((TT u) u).re
  rw [sum_const, card_range, nsmul_eq_mul] at s2
  --> s2 : r0 * ∑ i ∈ range 7, ∫ (x : Space), 1 / ‖x - v3 (nuc i)‖ ^ 2 * ‖u x‖ ^ 2 ≤ r0 * (↑7 * (8 * ((TT u) u).re))
  let G (x : Space) := VR x * ‖u x‖ ^ 2 - kap1 * ‖u x‖ ^ 2 - mu1 / 2 * ∑ c, ‖dv (ev c) u x‖ ^ 2
  have j1 := u.rd.int_sq.const_mul kap1
  --> j1 : Integrable (fun x => kap1 * ‖u x‖ ^ 2) volume
  have j2' (c) (_ : c ∈ univ) := (dv (ev c) u).rd.int_sq
  --> j2' : ∀ c ∈ univ, Integrable (fun x => ‖((dv (ev c)) u) x‖ ^ 2) volume
  have j2 := (integrable_finset_sum _ j2').const_mul (mu1 / 2)
  --> j2 : Integrable (fun x => mu1 / 2 * ∑ i, ‖((dv (ev i)) u) x‖ ^ 2) volume
  have iG : Integrable G := ((tR.sq u.rd).sub j1).sub j2
  have s3 : ∫ x, G x = (∫ x, VR x * ‖u x‖ ^ 2) - kap1 * ‖u‖ ^ 2 - mu1 * (TT u u).re := by
    rw [integral_sub (by exact (tR.sq u.rd).sub j1) j2, integral_sub (tR.sq u.rd) j1, integral_const_mul,
      integral_const_mul, integral_finset_sum _ j2', TT_self]; simp only [nsq]; /-> ⊢ ((∫ (a : Space), VR a * ‖u a‖ ^ 2) - kap1 * ∫ (a : Space), ‖u a‖ ^ 2) - mu1 / 2 * ∑ i, ∫ (a : Space), ‖((dv (ev i)) u) a‖ ^ 2 = ((∫ (x : Space), VR x * ‖u x‖ ^ 2) - kap1 * ∫ (a : Space), ‖u a‖ ^ 2) - mu1 * (1 / 2 * ∑ i, ∫ (a : Space), ‖((dv (ev i)) u) a‖ ^ 2) -/ ring
  suffices ∫ x, G x ≤ mu2 * (BB u u).re by push_cast at s2; /-> s2 : r0 * ∑ i ∈ range 7, ∫ (x : Space), 1 / ‖x - v3 (nuc i)‖ ^ 2 * ‖u x‖ ^ 2 ≤ r0 * (7 * (8 * ((TT u) u).re));  this : ∫ (x : Space), G x ≤ mu2 * ((BB u) u).re -/ linarith
  let U (g i) := BI (blo (cnode i)) (bhi (cnode i)) fun p => u (rfl4 g (mk3 p))
  obtain ⟨n0, g0, g1, l0, l1, l2, hh⟩ := F11
  --> n0 : 0 < nN;  g0 : nrg 0 0 = 0;  g1 : nrg 0 1 = nC;  l0 : ilo (niv 0 0) = -boxL
  --> l1 : ilo (niv 0 1) = 0;  l2 : ilo (niv 0 2) = 0;  hh : ∀ c < 3, ihi (niv 0 c) = boxL
  have s4 (g) : (Integrable fun x => box (blo 0) (bhi 0) (rfl4 g x) * G x) ∧
      ∫ x, box (blo 0) (bhi 0) (rfl4 g x) * G x ≤ ∑ i ∈ range nC, cwt i * ‖U g i‖ ^ 2 := by
    have b := box_int (a := blo 0) (b := bhi 0) (fun c hc => by
      --> c : ℕ;  hc : c < 3  ⊢ blo 0 c ≤ bhi 0 c
      rw [bhi, hh c hc, blo]; interval_cases c <;> linarith) ((rfl4 g).measurePreserving.integrable_comp_of_integrable iG)
    --> b : Integrable (fun x => box (blo 0) (bhi 0) x • (G ∘ ⇑(rfl4 g)) x) volume ∧ ∫ (x : Space), box (blo 0) (bhi 0) x • (G ∘ ⇑(rfl4 g)) x = BI (blo 0) (bhi 0) fun p => (G ∘ ⇑(rfl4 g)) (mk3 p)
    refine ⟨by simpa [Function.comp_def, rfl4_inv] using (rfl4 g).measurePreserving.integrable_comp_of_integrable b.1, ?_⟩
    --> ⊢ ∫ (x : Space), box (blo 0) (bhi 0) ((rfl4 g) x) * G x ≤ ∑ i ∈ range nC, cwt i * ‖U g i‖ ^ 2
    rw [← (rfl4 g).measurePreserving.integral_comp (rfl4 g).toHomeomorph.measurableEmbedding]
    --> ⊢ ∫ (x : Space), box (blo 0) (bhi 0) ((rfl4 g) ((rfl4 g) x)) * G ((rfl4 g) x) ∂volume ≤ ∑ i ∈ range nC, cwt i * ‖U g i‖ ^ 2
    simp only [rfl4_inv]
    --> ⊢ ∫ (x : Space), box (blo 0) (bhi 0) x * G ((rfl4 g) x) ∂volume ≤ ∑ i ∈ range nC, cwt i * ‖U g i‖ ^ 2
    refine b.2.le.trans ?_
    --> ⊢ (BI (blo 0) (bhi 0) fun p => (G ∘ ⇑(rfl4 g)) (mk3 p)) ≤ ∑ i ∈ range nC, cwt i * ‖U g i‖ ^ 2
    have d (c) (s : ℝ) (γ : ℝ → Space) (h : ∀ t, γ t = γ 0 + t • s • ev c) (t) :
        HasDerivAt (fun t => u (γ t)) (s • dv (ev c) u (γ t)) t := by
      have : HasDerivAt γ (s • ev c) t := by
        rw [funext h]; /-> ⊢ HasDerivAt (fun x => γ 0 + x • s • ev c) (s • ev c) t -/ exact (((hasDerivAt_id' t).smul_const _).const_add _).congr_deriv (one_smul _ _)
      rw [dv_apply hu, ← map_smul]; /-> ⊢ HasDerivAt (fun t => u (γ t)) ((fderiv ℝ (⇑u) (γ t)) (s • ev c)) t -/ exact (sm_diff hu _).hasFDerivAt.comp_hasDerivAt t this
    have := tree ⟨fun p => u (rfl4 g (mk3 p)), fun p => (1 : ℝ) • dv (ev 0) u (rfl4 g (mk3 p)),
      fun p => sgn g • dv (ev 1) u (rfl4 g (mk3 p)), fun p => sgn (g / 2) • dv (ev 2) u (rfl4 g (mk3 p)),
      by fun_prop, by fun_prop, by fun_prop, by fun_prop,
      fun x y z => d 0 _ (fun x => rfl4 g (mk3 (x, y, z))) (fun t => by
        --> x y z t : ℝ  ⊢ (rfl4 g) (mk3 (t, y, z)) = (rfl4 g) (mk3 (0, y, z)) + t • 1 • ev 0
        ext c; fin_cases c <;> simp [rfl4, iso_apply, mk3, ev, mul_comm]) x,
      fun x y z => d 1 _ (fun y => rfl4 g (mk3 (x, y, z))) (fun t => by
        --> x y z t : ℝ  ⊢ (rfl4 g) (mk3 (x, t, z)) = (rfl4 g) (mk3 (x, 0, z)) + t • sgn g • ev 1
        ext c; fin_cases c <;> simp [rfl4, iso_apply, mk3, ev, mul_comm]) y,
      fun x y z => d 2 _ (fun z => rfl4 g (mk3 (x, y, z))) (fun t => by
        --> x y z t : ℝ  ⊢ (rfl4 g) (mk3 (x, y, t)) = (rfl4 g) (mk3 (x, y, 0)) + t • sgn (g / 2) • ev 2
        ext c; fin_cases c <;> simp [rfl4, iso_apply, mk3, ev, mul_comm]) z⟩ 0 n0
    rw [g0, g1, sum_range_zero, add_zero] at this
    refine le_trans (le_of_eq ?_) this
    --> ⊢ … = BI (blo 0) (bhi 0) { u := fun p => u ((rfl4 g) (mk3 p)), u0 := fun p => 1 • ((dv (ev 0)) u) ((rfl4 g) (mk3 p)), u1 := fun p => sgn g • ((dv (ev 1)) u) ((rfl4 g) (mk3 p)), u2 := fun p => sgn (g / 2) • ((dv (ev 2)) u) ((rfl4 g) (mk3 p)), c := ⋯, c0 := ⋯, c1 := ⋯, c2 := ⋯, d0 := ⋯, d1 := ⋯, d2 := ⋯ }.G
    congr 1; ext p
    --> p : ℝ × ℝ × ℝ  ⊢ (G ∘ ⇑(rfl4 g)) (mk3 p) = … p
    have e : VR (rfl4 g (mk3 p)) = V0 p := (nuc_refl _ _ (fun t => 1 / max √t r0) _).trans (VR_eq _)
    simp only [Function.comp, G, Jet.G, e, norm_smul, mul_pow, Real.norm_eq_abs, sq_abs, sq (sgn _), sgn_sq,
      Fin.sum_univ_three]; /-> ⊢ V0 p * ‖u ((rfl4 g) (mk3 p))‖ ^ 2 - kap1 * ‖u ((rfl4 g) (mk3 p))‖ ^ 2 - mu1 / 2 * (‖((dv (ev 0)) u) ((rfl4 g) (mk3 p))‖ ^ 2 + ‖((dv (ev 1)) u) ((rfl4 g) (mk3 p))‖ ^ 2 + ‖((dv (ev 2)) u) ((rfl4 g) (mk3 p))‖ ^ 2) = (V0 p - kap1) * ‖u ((rfl4 g) (mk3 p))‖ ^ 2 + -(mu1 / 2) * (1 ^ 2 * ‖((dv (ev 0)) u) ((rfl4 g) (mk3 p))‖ ^ 2 + 1 * ‖((dv (ev 1)) u) ((rfl4 g) (mk3 p))‖ ^ 2 + 1 * ‖((dv (ev 2)) u) ((rfl4 g) (mk3 p))‖ ^ 2) -/ ring
  have s5 := integral_mono_ae iG (integrable_finset_sum (range 4) fun g _ => (s4 g).1) <| by
    --> ⊢ G ≤ᵐ[volume] fun a => ∑ i ∈ range 4, box (blo 0) (bhi 0) ((rfl4 i) a) * G a
    have ne (c : Fin 3) : ∀ᵐ x : Space, x c ≠ 0 :=
      (PiLp.volume_preserving_ofLp (Fin 3)).quasiMeasurePreserving.ae (Measure.ae_eval_ne _ c (0 : ℝ))
    filter_upwards [ne 1, ne 2] with x x1 x2
    --> x : Space;  x1 : x.ofLp 1 ≠ 0;  x2 : x.ofLp 2 ≠ 0
    --> ⊢ G x ≤ ∑ i ∈ range 4, box (blo 0) (bhi 0) ((rfl4 i) x) * G x
    have e (t : ℝ) (ht : t ≠ 0) : ind 0 boxL t + ind 0 boxL (-t) = ind (-boxL) boxL t := by
      clear * - ht L3; unfold ind; /-> ⊢ ((if 0 ≤ t ∧ t ≤ boxL then 1 else 0) + if 0 ≤ -t ∧ -t ≤ boxL then 1 else 0) = if -boxL ≤ t ∧ t ≤ boxL then 1 else 0 -/ grind
    have : ∑ g ∈ range 4, box (blo 0) (bhi 0) (rfl4 g x) = ∏ c, ind (-boxL) boxL (x c) := by
      rw [Fin.prod_univ_three, ← e _ x1, ← e _ x2]
      --> ⊢ … = ind (-boxL) boxL (x.ofLp 0) * (ind 0 boxL (x.ofLp 1) + ind 0 boxL (-x.ofLp 1)) * (ind 0 boxL (x.ofLp 2) + ind 0 boxL (-x.ofLp 2))
      simp [sum_range_succ, box, blo, bhi, l0, l1, l2, hh, rfl4, iso_apply, sgn]; /-> ⊢ ind (-boxL) boxL (x.ofLp 0) * (ind 0 boxL (x.ofLp 1) * ind 0 boxL (x.ofLp 2)) + ind (-boxL) boxL (x.ofLp 0) * (ind 0 boxL (-x.ofLp 1) * ind 0 boxL (x.ofLp 2)) + ind (-boxL) boxL (x.ofLp 0) * (ind 0 boxL (x.ofLp 1) * ind 0 boxL (-x.ofLp 2)) + ind (-boxL) boxL (x.ofLp 0) * (ind 0 boxL (-x.ofLp 1) * ind 0 boxL (-x.ofLp 2)) = … -/ ring
    rw [← sum_mul, this]; simp only [ind, prod_boole]
    --> ⊢ G x ≤ (if ∀ i ∈ univ, -boxL ≤ x.ofLp i ∧ x.ofLp i ≤ boxL then 1 else 0) * G x
    split_ifs with h
    --> h : ∀ i ∈ univ, -boxL ≤ x.ofLp i ∧ x.ofLp i ≤ boxL  ⊢ G x ≤ 1 * G x
    · simp
    --> h : ¬∀ i ∈ univ, -boxL ≤ x.ofLp i ∧ x.ofLp i ≤ boxL  ⊢ G x ≤ 0 * G x
    obtain ⟨c, hc⟩ : ∃ c, boxL < |x c| := by contrapose! h; /-> h : ∀ (c : Fin 3), |x.ofLp c| ≤ boxL  ⊢ ∀ i ∈ univ, -boxL ≤ x.ofLp i ∧ x.ofLp i ≤ boxL -/ exact fun c _ => abs_le.1 (h c)
    have v : VR x ≤ ∑ A ∈ range 7, 1 / (boxL - 3) := sum_le_sum fun A _ => by
      --> A : ℕ;  x✝ : A ∈ range 7  ⊢ 1 / max (√(‖x - v3 (nuc A)‖ ^ 2)) r0 ≤ 1 / (boxL - 3)
      refine one_div_le_one_div_of_le (by linarith) (le_max_of_le_left ?_)
      --> ⊢ boxL - 3 ≤ √(‖x - v3 (nuc A)‖ ^ 2)
      have : |nuc A c| ≤ 3 := by unfold nuc; /-> ⊢ |if ↑c = 0 then if A = 0 ∨ A = 5 then 1.293 else if A = 1 ∨ A = 4 then -0.462 else if A = 2 ∨ A = 3 then -1.869 else 2.074 else if ↑c = 1 then if A = 0 then 1.622 else if A = 1 then 2.022 else if A = 2 then 0.9 else if A = 3 then -0.9 else if A = 4 then -2.022 else if A = 5 then -1.622 else 0 else 0| ≤ 3 -/ split_ifs <;> norm_num [abs_le]
      have h : |x c - nuc A c| ≤ _ := coord_le (x - v3 (nuc A)) c
      --> h : |x.ofLp c - nuc A ↑c| ≤ ‖x - v3 (nuc A)‖
      rw [sqrt_sq (norm_nonneg _)]; /-> ⊢ boxL - 3 ≤ ‖x - v3 (nuc A)‖ -/ linarith [abs_sub_abs_le_abs_sub (x c) (nuc A c)]
    rw [sum_const, card_range, nsmul_eq_mul, mul_one_div] at v
    --> v : VR x ≤ ↑7 / (boxL - 3)
    have v := mul_le_mul_of_nonneg_right (v.trans ((div_le_iff₀ (by linarith)).2 (by exact_mod_cast hL)))
      (sq_nonneg ‖u x‖)
    --> v : VR x * ‖u x‖ ^ 2 ≤ kap1 * ‖u x‖ ^ 2
    have : 0 ≤ mu1 / 2 * ∑ c, ‖dv (ev c) u x‖ ^ 2 := by positivity
    simp only [G]; /-> ⊢ VR x * ‖u x‖ ^ 2 - kap1 * ‖u x‖ ^ 2 - mu1 / 2 * ∑ c, ‖((dv (ev c)) u) x‖ ^ 2 ≤ 0 * (VR x * ‖u x‖ ^ 2 - kap1 * ‖u x‖ ^ 2 - mu1 / 2 * ∑ c, ‖((dv (ev c)) u) x‖ ^ 2) -/ linarith
  --> s5 : ∫ (x : Space), G x ≤ ∫ (x : Space), ∑ i ∈ range 4, box (blo 0) (bhi 0) ((rfl4 i) x) * G x
  rw [integral_finset_sum _ fun g _ => (s4 g).1] at s5
  --> s5 : ∫ (x : Space), G x ≤ ∑ i ∈ range 4, ∫ (a : Space), box (blo 0) (bhi 0) ((rfl4 i) a) * G a
  refine (s5.trans (sum_le_sum fun g _ => (s4 g).2)).trans ?_
  --> ⊢ ∑ i ∈ range 4, ∑ i_1 ∈ range nC, cwt i_1 * ‖U i i_1‖ ^ 2 ≤ mu2 * ((BB u) u).re
  have s6 (y) (hy : y ∈ range 4) : ∑ i ∈ range nC, cwt i * ‖∑ g ∈ range 4, had y g * U g i‖ ^ 2 =
      ∑ i ∈ range nC, cwt i * ‖∫ x, conj (cel y i x) * u x‖ ^ 2 := by
    rw [mem_range] at hy
    --> hy : y < 4
    refine sum_rc fun i hi => ?_
    --> i : ℕ;  hi : i < nC
    --> ⊢ cwt i * ‖∑ g ∈ range 4, ↑(had y g) * U g i‖ ^ 2 = cwt i * ‖∫ (x : Space), (starRingEnd ℂ) (cel y i x) * u x‖ ^ 2
    congr 3
    --> ⊢ ∑ g ∈ range 4, ↑(had y g) * U g i = ∫ (x : Space), (starRingEnd ℂ) (cel y i x) * u x
    simp only [pair_apply, cel_eq hy, Finset.sum_apply, Pi.smul_apply, smul_eq_mul, map_sum, map_mul, sum_mul, mul_assoc]
    --> ⊢ ∑ g ∈ range 4, ↑(had y g) * U g i = ∫ (x : Space), ∑ x_1 ∈ range 4, (starRingEnd ℂ) ↑(had y x_1) * ((starRingEnd ℂ) ↑(box (blo (cnode i)) (bhi (cnode i)) ((rfl4 x_1) x)) * u x)
    rw [integral_finset_sum _ fun g _ => (l2_mul ((box_ll _ _).iso (rfl4 g)).2 u.ll.2).const_mul _]
    --> ⊢ ∑ g ∈ range 4, ↑(had y g) * U g i = ∑ i_1 ∈ range 4, ∫ (a : Space), (starRingEnd ℂ) ↑(had y i_1) * ((starRingEnd ℂ) ↑(box (blo (cnode i)) (bhi (cnode i)) ((rfl4 i_1) a)) * u a)
    scg g _
    --> g : ℕ;  x✝ : g ∈ range 4
    --> ⊢ ↑(had y g) * U g i = ∫ (a : Space), (starRingEnd ℂ) ↑(had y g) * ((starRingEnd ℂ) ↑(box (blo (cnode i)) (bhi (cnode i)) ((rfl4 g) a)) * u a)
    rw [integral_const_mul, ← int_iso (rfl4 g)]; simp only [rfl4_inv, Complex.conj_ofReal]
    --> ⊢ ↑(had y g) * U g i = ↑(had y g) * ∫ (x : Space), ↑(box (blo (cnode i)) (bhi (cnode i)) x) * u ((rfl4 g) x)
    exact congrArg _ (box_int (fun c hc => civ_le hi c hc) (u.ll.iso (rfl4 g)).1).2.symm
  have s6 := (sum_congr rfl s6).trans_le (cel_total hu ho)
  --> s6 : ∑ x ∈ range 4, ∑ i ∈ range nC, cwt i * ‖∑ g ∈ range 4, ↑(had x g) * U g i‖ ^ 2 ≤ 4 * mu2 * ((BB u) u).re
  rw [sum_comm, sum_congr rfl (g := fun i => 4 * ∑ g ∈ range 4, cwt i * ‖U g i‖ ^ 2)
    fun i _ => by generalize U = U; simp [sum_range_succ, had, sgn, Complex.sq_norm, Complex.normSq_apply]; /-> s4 : ∀ (g : ℕ), … ∧ … ≤ ∑ i ∈ range nC, cwt i * ‖U✝ g i‖ ^ 2;  s6✝ : ∀ y ∈ range 4, ∑ i ∈ range nC, cwt i * ‖∑ g ∈ range 4, ↑(had y g) * U✝ g i‖ ^ 2 = ∑ i ∈ range nC, cwt i * ‖∫ (x : Space), (starRingEnd ℂ) (cel y i x) * u x‖ ^ 2;  s6 : ∑ y ∈ range nC, ∑ x ∈ range 4, cwt y * ‖∑ g ∈ range 4, ↑(had x g) * U✝ g y‖ ^ 2 ≤ 4 * mu2 * ((BB u) u).re;  i : ℕ;  x✝ : i ∈ range nC  ⊢ (long) -/ ring,
    ← mul_sum, sum_comm] at s6
  --> s6 : 4 * ∑ y ∈ range 4, ∑ x ∈ range nC, cwt x * ‖U y x‖ ^ 2 ≤ 4 * mu2 * ((BB u) u).re
  linarith
end Crude

/-! ## Two-electron integrals -/
section ERI
open Real Numerics

def eps : ℝ := 0.0000000000000000001
lemma eps_pos : 0 < eps := by norm_num [eps]
lemma tay_err (x i) : |tay x i - boys 0 x| ≤ eps / 2 := by
  simp only [tay]; split_ifs with hh
  swap; /-> hh : ¬|bm i - x| < 1e-3  ⊢ |boys 0 x - boys 0 x| ≤ eps / 2 -/ · norm_num [eps]
  --> hh : |bm i - x| < 1e-3
  --> ⊢ |bT i 0 + (bm i - x) * (bT i 1 + (bm i - x) * (bT i 2 + (bm i - x) * (bT i 3 + (bm i - x) * (bT i 4 + (bm i - x) * bT i 5)))) - boys 0 x| ≤ eps / 2
  obtain ⟨h, rfl⟩ : ∃ h, x = bm i - h := ⟨bm i - x, by ring⟩
  --> ⊢ |bT i 0 + (bm i - (bm i - h)) * (bT i 1 + (bm i - (bm i - h)) * (bT i 2 + (bm i - (bm i - h)) * (bT i 3 + (bm i - (bm i - h)) * (bT i 4 + (bm i - (bm i - h)) * bT i 5)))) - boys 0 (bm i - h)| ≤ eps / 2
  rw [sub_sub_cancel] at hh ⊢
  --> hh : |h| < 1e-3
  --> ⊢ |bT i 0 + h * (bT i 1 + h * (bT i 2 + h * (bT i 3 + h * (bT i 4 + h * bT i 5)))) - boys 0 (bm i - h)| ≤ eps / 2
  have := intervalIntegral.norm_integral_le_of_norm_le_const (a := 0) (b := 1) (C := eps / 2)
    (f := fun t => t ^ (2 * 0) * exp (-(bm i - h) * t ^ 2) -
      ∑ n ∈ range 6, h ^ n / n.factorial * (t ^ (2 * n) * exp (-bm i * t ^ 2))) fun t ht => by
      --> t : ℝ;  ht : t ∈ Set.uIoc 0 1
      --> ⊢ ‖t ^ (2 * 0) * rexp (-(bm i - h) * t ^ 2) - ∑ n ∈ range 6, h ^ n / ↑n.factorial * (t ^ (2 * n) * rexp (-bm i * t ^ 2))‖ ≤ eps / 2
      rw [Set.uIoc_of_le zero_le_one] at ht
      --> ht : t ∈ Set.Ioc 0 1
      have h1 : |h * t ^ 2| ≤ 0.001 := by
        rw [abs_mul, abs_sq]; /-> ⊢ |h| * t ^ 2 ≤ 1e-3 -/ exact (mul_le_of_le_one_right (abs_nonneg _) (pow_le_one₀ ht.1.le ht.2)).trans hh.le
      have h2 := Real.exp_bound (h1.trans (by norm_num)) (n := 6) (by norm_num)
      --> h2 : |rexp (h * t ^ 2) - ∑ m ∈ range 6, (h * t ^ 2) ^ m / ↑m.factorial| ≤ |h * t ^ 2| ^ 6 * (↑(Nat.succ 6) / (↑(Nat.factorial 6) * ↑6))
      have h3 : |exp (-bm i * t ^ 2)| ≤ 1 := by simp [bm]; /-> ⊢ 0 ≤ (2 * ↑i + 1) / 1024 * t ^ 2 -/ positivity
      rw [show t ^ (2 * 0) * exp (-(bm i - h) * t ^ 2) - ∑ n ∈ range 6, h ^ n / n.factorial *
        (t ^ (2 * n) * exp (-bm i * t ^ 2)) = exp (-bm i * t ^ 2) * (exp (h * t ^ 2) -
        ∑ n ∈ range 6, (h * t ^ 2) ^ n / n.factorial) by
          rw [mul_sub (exp _), ← exp_add, mul_sum]; congr 1; ring_nf; scg n _; /-> n : ℕ;  x✝ : n ∈ range 6  ⊢ … = rexp (-bm i * t ^ 2) * ((h * t ^ 2) ^ n / ↑n.factorial) -/ ring,
        Real.norm_eq_abs, abs_mul]
      --> ⊢ |rexp (-bm i * t ^ 2)| * |rexp (h * t ^ 2) - ∑ n ∈ range 6, (h * t ^ 2) ^ n / ↑n.factorial| ≤ eps / 2
      grw [h3, h2, h1]; /-> ⊢ 1 * (1e-3 ^ 6 * (↑(Nat.succ 6) / (↑(Nat.factorial 6) * ↑6))) ≤ eps / 2 -/ norm_num [eps, Nat.factorial]
  rw [intervalIntegral.integral_sub (Continuous.intervalIntegrable (by fun_prop) _ _)
    (Continuous.intervalIntegrable (by fun_prop) _ _),
    intervalIntegral.integral_finset_sum fun _ _ => Continuous.intervalIntegrable (by fun_prop) _ _] at this
  --> this : ‖(∫ (x : ℝ) in 0..1, …) - ∑ i_1 ∈ range 6, ∫ (x : ℝ) in 0..1, h ^ i_1 / ↑i_1.factorial * (x ^ (2 * i_1) * rexp (-bm i * x ^ 2))‖ ≤ eps / 2 * |1 - 0|
  simp only [intervalIntegral.integral_const_mul, ← boys.eq_1, sub_zero, abs_one, mul_one, Real.norm_eq_abs] at this
  --> this : |boys 0 (bm i - h) - ∑ x ∈ range 6, h ^ x / ↑x.factorial * boys x (bm i)| ≤ eps / 2
  rw [abs_sub_comm]; refine le_trans (le_of_eq ?_) this
  --> ⊢ |boys 0 (bm i - h) - (bT i 0 + …)| = |boys 0 (bm i - h) - ∑ x ∈ range 6, h ^ x / ↑x.factorial * boys x (bm i)|
  congr 2; simp only [bT, sum_range_succ, sum_range_zero]; ring
lemma one_le_sqrt_pi : 1 ≤ √π := one_le_sqrt.2 (by linarith [pi_gt_three])
lemma erf_err {x : ℝ} (h : 44 ≤ x) : |1 - Numerics.erf √x| ≤ eps := by
  have z6 : 6 ≤ √x := le_sqrt_of_sq_le (by linarith)
  have I : Integrable fun t : ℝ => exp (-t ^ 2) := by simpa using integrable_exp_neg_mul_sq one_pos
  have e := intervalIntegral.integral_interval_add_Ioi (a := 0) (b := √x) I.integrableOn I.integrableOn
  --> e : (∫ (x : ℝ) in 0..√x, rexp (-x ^ 2)) + ∫ (x : ℝ) in Set.Ioi √x, rexp (-x ^ 2) ∂volume = ∫ (x : ℝ) in Set.Ioi 0, rexp (-x ^ 2) ∂volume
  have g := integral_gaussian_Ioi 1
  --> g : ∫ (x : ℝ) in Set.Ioi 0, rexp (-1 * x ^ 2) = √(π / 1) / 2
  simp only [neg_mul, one_mul, div_one] at g
  --> g : ∫ (x : ℝ) in Set.Ioi 0, rexp (-x ^ 2) = √π / 2
  have b := setIntegral_mono_on (s := Set.Ioi √x) I.integrableOn (integrableOn_exp_mul_Ioi (a := -√x) (by linarith) _)
    measurableSet_Ioi fun t (ht : _ < t) => exp_le_exp.2 (by nlinarith)
  --> b : ∫ (x : ℝ) in Set.Ioi √x, rexp (-x ^ 2) ≤ ∫ (x_1 : ℝ) in Set.Ioi √x, rexp (-√x * x_1)
  rw [integral_exp_mul_Ioi (by linarith), neg_div_neg_eq, neg_mul, mul_self_sqrt (by linarith), exp_neg] at b
  --> b : ∫ (x : ℝ) in Set.Ioi √x, rexp (-x ^ 2) ≤ (rexp x)⁻¹ / √x
  have c : (2.7 : ℝ) ^ 44 ≤ exp x := (pow_le_pow_left₀ (by norm_num) (le_trans (by norm_num) exp_one_gt_d9.le) 44).trans
    (by rw [← exp_nat_mul, exp_le_exp]; push_cast; /-> ⊢ 44 * 1 ≤ x -/ linarith)
  rw [show 1 - Numerics.erf √x = 2 / √π * ∫ t in Set.Ioi √x, exp (-t ^ 2) by
    rw [Numerics.erf, eq_sub_of_add_eq e, g]; field_simp; ring, abs_of_nonneg (by positivity)]
  --> ⊢ 2 / √π * ∫ (t : ℝ) in Set.Ioi √x, rexp (-t ^ 2) ≤ eps
  grw [b, ← c, ← z6, ← one_le_sqrt_pi]; /-> ⊢ 2 / 1 * ((2.7 ^ 44)⁻¹ / 6) ≤ eps -/ norm_num [eps]
lemma couB_err {q q' i} (h : 0 < q) (h' : 0 < q') (d) :
    |cou (q + q') d - couB (q + q') d i| ≤ eps * ((1 + 1 / q) * (1 + 1 / q')) := by
  have : 1 / √(q + q') ≤ (1 + 1 / q) * (1 + 1 / q') := by
    refine le_trans ?_ (le_mul_of_one_le_right (by positivity) (by simp [h'.le]))
    --> ⊢ 1 / √(q + q') ≤ 1 + 1 / q
    have : (1 / √(q + q')) ^ 2 ≤ 1 / q := by
      rw [one_div_pow, sq_sqrt (by positivity)]; gcongr; /-> ⊢ q ≤ q + q' -/ linarith
    nlinarith [sq_nonneg (1 / √(q + q') - 1 / 2)]
  refine le_trans ?_ (mul_le_mul_of_nonneg_left this eps_pos.le)
  --> ⊢ |cou (q + q') d - couB (q + q') d i| ≤ eps * (1 / √(q + q'))
  have hp := add_pos h h'; generalize q + q' = p at hp
  --> p : ℝ;  hp : 0 < p  ⊢ |cou p d - couB p d i| ≤ eps * (1 / √p)
  have := eps_pos
  --> this : 0 < eps
  rw [abs_sub_comm]; simp only [couB]; split_ifs with hx
  --> hx : 44.0 < d / p  ⊢ |1 / √d - cou p d| ≤ eps * (1 / √p)
  · have hx : 44 ≤ d / p := by linarith
    have hd : p ≤ d := by rw [le_div_iff₀ hp] at hx; /-> hx : 44 * p ≤ d -/ linarith
    have d0 := hp.trans_le hd
    --> d0 : 0 < d
    have e : cou p d = Numerics.erf √(d / p) / √d := by
      have := intervalIntegral.smul_integral_comp_mul_left (fun t => exp (-t ^ 2)) √(d / p) (a := 0) (b := 1)
      --> this : √(d / p) • ∫ (x : ℝ) in 0..1, rexp (-(√(d / p) * x) ^ 2) = ∫ (x : ℝ) in √(d / p) * 0..√(d / p) * 1, rexp (-x ^ 2)
      simp only [mul_zero, mul_one, mul_pow, sq_sqrt (div_pos d0 hp).le, smul_eq_mul] at this
      --> this : √(d / p) * ∫ (x : ℝ) in 0..1, rexp (-(d / p * x ^ 2)) = ∫ (x : ℝ) in 0..√(d / p), rexp (-x ^ 2)
      rw [cou_eq hp, Numerics.erf, ← this, boys, sqrt_div d0.le, sqrt_mul pi_pos.le]
      simp only [mul_zero, pow_zero, one_mul, neg_mul]
      --> ⊢ 2 / (√π * √p) * ∫ (t : ℝ) in 0..1, rexp (-(d / p * t ^ 2)) = …
      generalize (∫ _ in (0 : ℝ)..1, _ : ℝ) = z
      --> z : ℝ  ⊢ 2 / (√π * √p) * z = 2 / √π * (√d / √p * z) / √d
      field_simp
    rw [e, ← sub_div, abs_div, abs_of_nonneg (sqrt_nonneg d), mul_one_div]; gcongr; /-> ⊢ |1 - erf √(d / p)| ≤ eps -/ exact erf_err hx
  --> hx : ¬44.0 < d / p  ⊢ |tay (d / p) i / √(PI4 * p) - cou p d| ≤ eps * (1 / √p)
  · have e : √(PI4 * p) = √π * √p / 2 := by
      rw [PI4, sqrt_mul (by positivity), sqrt_div pi_pos.le, show √4 = 2 by
        rw [sqrt_eq_iff_mul_self_eq] <;> norm_num]; /-> ⊢ √π / 2 * √p = √π * √p / 2 -/ ring
    rw [cou_eq hp, e, sqrt_mul pi_pos.le, show ∀ a b : ℝ, a / (√π * √p / 2) - 2 / (√π * √p) * b =
      (a - b) * (2 / √π / √p) from fun a b => by field_simp, abs_mul, abs_of_nonneg (a := _ / _) (by positivity)]
    --> ⊢ |tay (d / p) i - boys 0 (d / p)| * (2 / √π / √p) ≤ eps * (1 / √p)
    grw [tay_err, ← one_le_sqrt_pi]; apply le_of_eq; /-> ⊢ eps / 2 * (2 / 1 / √p) = eps * (1 / √p) -/ ring
lemma couA_err {q q'} (h : 0 < q) (h' : 0 < q') (d) :
    |cou (q + q') d - couA (q + q') d| ≤ eps * ((1 + 1 / q) * (1 + 1 / q')) := by
  rw [couA]; /-> ⊢ |cou (q + q') d - couB (q + q') d (find (d / (q + q')) 15 0 16384)| ≤ eps * ((1 + 1 / q) * (1 + 1 / q')) -/ exact couB_err h h' d
lemma err_sum {n} {f g e : ℕ → ℝ} (h : ∀ i < n, |f i - g i| ≤ e i) :
    |∑ i ∈ range n, f i - ∑ i ∈ range n, g i| ≤ ∑ i ∈ range n, e i := …  -- left out, as it's much like another proof
lemma err_mul {c x y e : ℝ} (h : |x - y| ≤ e) : |c * x - c * y| ≤ |c| * e := by
  rw [← mul_sub, abs_mul]; gcongr

def hs (p : ℝ) (P : ℕ → ℝ) : D1 := (nrm p : ℂ)⁻¹ • gs p (v3 P)
lemma nrmC {p} (h : 0 < p) : (nrm p : ℂ) ≠ 0 := by exact_mod_cast (nrm_pos h).ne'
lemma gs_hs {p} (h : 0 < p) (P) : gs p (v3 P) = (nrm p : ℂ) • hs p P := (smul_inv_smul₀ (nrmC h) _).symm
def dd3 (P Q : ℕ → ℝ) : ℝ := sq3 (P 0 - Q 0) (P 1 - Q 1) (P 2 - Q 2)
lemma dd3_eq (P Q) : ‖v3 P - v3 Q‖ ^ 2 = dd3 P Q := by rw [nsq3]; /-> ⊢ (v3 P - v3 Q).ofLp 0 ^ 2 + (v3 P - v3 Q).ofLp 1 ^ 2 + (v3 P - v3 Q).ofLp 2 ^ 2 = dd3 P Q -/ simp [dd3, sq3, sq]
section
variable {a b : ℝ} (ha : 0 < a) (hb : 0 < b) (A B : ℕ → ℝ)
include ha hb
lemma Ck_hs (t) : Ck t (ten (hs a A) (hs b B)) = ker t (1 / a + 1 / b) (dd3 A B) := by
  have := nrmC ha; have := nrmC hb
  --> this✝ : ↑(nrm a) ≠ 0;  this : ↑(nrm b) ≠ 0
  simp only [hs, map_smul, LinearMap.smul_apply, Ck_gs t ha hb, dd3_eq, smul_eq_mul]
  --> ⊢ (↑(nrm b))⁻¹ * ((↑(nrm a))⁻¹ * ↑(nrm a * nrm b * ker t (1 / a + 1 / b) (dd3 A B))) = ↑(ker t (1 / a + 1 / b) (dd3 A B))
  push_cast; generalize Numerics.ker _ _ _ = z; /-> z : ℝ  ⊢ (↑(nrm b))⁻¹ * ((↑(nrm a))⁻¹ * (↑(nrm a) * ↑(nrm b) * ↑z)) = ↑z -/ field_simp
lemma RR_hs : RR (hs a A) (hs b B) = (cou (1 / a + 1 / b) (dd3 A B) / (2 * PI) : ℝ) := by
  have := nrmC ha; have := nrmC hb
  --> this✝ : ↑(nrm a) ≠ 0;  this : ↑(nrm b) ≠ 0
  simp only [hs, map_smulₛₗ, LinearMap.smul_apply, RR_gs ha hb, dd3_eq, smul_eq_mul]
  --> ⊢ (RingHom.id ℂ) (↑(nrm b))⁻¹ * ((starRingEnd ℂ) (↑(nrm a))⁻¹ * ↑(nrm a * nrm b * cou (1 / a + 1 / b) (dd3 A B) / (2 * PI))) = …
  generalize cou _ _ = z; simp; /-> z : ℝ  ⊢ (↑(nrm b))⁻¹ * ((↑(nrm a))⁻¹ * (↑(nrm a) * ↑(nrm b) * ↑z / (2 * ↑PI))) = ↑z / (2 * ↑PI) -/ field_simp
lemma ip_hs : ⟪hs a A, hs b B⟫_ℂ = (exp (-(dd3 A B / (1 / a + 1 / b))) / √(PI * (1 / a + 1 / b)) ^ 3 : ℝ) := by
  have h1 : √(PI * (1 / a + 1 / b)) ^ 3 = nrm a * nrm b / nrm (a + b) := by
    simp only [nrm, PI, ← mul_pow, ← div_pow]
    --> ⊢ √(π * (1 / a + 1 / b)) ^ 3 = (√(π / a) * √(π / b) / √(π / (a + b))) ^ 3
    rw [← sqrt_mul (by positivity), ← sqrt_div (by positivity)]; congr 2; field_simp; /-> ⊢ b + a = a + b -/ ring
  have h2 (d) : d / (1 / a + 1 / b) = red a b * d := by unfold red; field_simp; /-> ⊢ d * (a + b) = d * (b + a) -/ ring
  simp only [hs, inner_smul_left, inner_smul_right, ip_gs ha hb, dd3_eq, h1, h2, div_div_eq_mul_div]
  --> ⊢ (↑(nrm b))⁻¹ * ((starRingEnd ℂ) (↑(nrm a))⁻¹ * ↑(rexp (-(red a b * dd3 A B)) * nrm (a + b))) = ↑(rexp (-(red a b * dd3 A B)) * nrm (a + b) / (nrm a * nrm b))
  simp; /-> ⊢ (↑(nrm b))⁻¹ * ((↑(nrm a))⁻¹ * (Complex.exp (-(↑(red a b) * ↑(dd3 A B))) * ↑(nrm (a + b)))) = Complex.exp (-(↑(red a b) * ↑(dd3 A B))) * ↑(nrm (a + b)) / (↑(nrm a) * ↑(nrm b)) -/ ring
end
def mu : D1 →ₗ[ℂ] D1 →ₗ[ℂ] D1 :=
  LinearMap.mk₂ ℂ (fun f g => ⟨_, f.rd.mul g.rd⟩) (fun _ _ _ => D.ext fun _ => add_mul _ _ _)
    (fun _ _ _ => D.ext fun _ => mul_assoc _ _ _) (fun _ _ _ => D.ext fun _ => mul_add _ _ _)
    (fun _ _ _ => D.ext fun _ => mul_left_comm _ _ _)
@[simp] lemma mu_apply (f g x) : mu f g x = f x * g x := rfl
lemma mu_comm (f g) : mu f g = mu g f := D.ext fun _ => mul_comm _ _
lemma act_mu (s f g) : act s (mu f g) = mu (act s f) (act s g) := by ext; /-> x✝ : Space  ⊢ ((act s) ((mu f) g)) x✝ = ((mu ((act s) f)) ((act s) g)) x✝ -/ simp
def JJ (t : ℕ) (a b c d : D1) : ℂ := Ck t (ten (mu a b) (mu c d))
lemma JJ12 (t a b c d) : JJ t b a c d = JJ t a b c d := by rw [JJ, mu_comm b, JJ]
lemma JJ34 (t a b c d) : JJ t a b d c = JJ t a b c d := by rw [JJ, mu_comm d, JJ]
lemma Ck_sw (t u) : Ck t (sw u) = Ck t u := by
  have := integral_prod_swap (μ := volume) (ν := volume) fun p : Space × Space => kf t ‖p.1 - p.2‖ * u p
  --> this : ∫ (z : Space × Space), ↑(kf t ‖z.swap.1 - z.swap.2‖) * u z.swap ∂volume.prod volume = ∫ (z : Space × Space), ↑(kf t ‖z.1 - z.2‖) * u z ∂volume.prod volume
  rw [Ck_apply, Ck_apply, Measure.volume_eq_prod, ← this]; congr 1; ext p; rw [norm_sub_rev]; /-> p : Space × Space  ⊢ ↑(kf t ‖p.2 - p.1‖) * (sw u) p = ↑(kf t ‖p.swap.1 - p.swap.2‖) * u p.swap -/ rfl
lemma JJsw (t a b c d) : JJ t c d a b = JJ t a b c d := by rw [JJ, ← sw_ten, Ck_sw, JJ]
lemma act_JJ (s : Sy) (t a b c d) : s.cj (JJ t a b c d) = JJ t (act s a) (act s b) (act s c) (act s d) := by
  simp only [JJ, act_Ck, act_ten, act_mu]
lemma JJ_sum (t a b c n) (z : ℕ → ℂ) (f : ℕ → D1) :
    JJ t (∑ i ∈ range n, z i • f i) a b c = ∑ i ∈ range n, z i * JJ t (f i) a b c ∧
    JJ t a (∑ i ∈ range n, z i • f i) b c = ∑ i ∈ range n, z i * JJ t a (f i) b c ∧
    JJ t a b (∑ i ∈ range n, z i • f i) c = ∑ i ∈ range n, z i * JJ t a b (f i) c ∧
    JJ t a b c (∑ i ∈ range n, z i • f i) = ∑ i ∈ range n, z i * JJ t a b c (f i) := by simp [JJ]
lemma JJ_smul (t a b c d) (z : ℂ) : JJ t (z • a) b c d = z * JJ t a b c d ∧ JJ t a (z • b) c d = z * JJ t a b c d ∧
    JJ t a b (z • c) d = z * JJ t a b c d ∧ JJ t a b c (z • d) = z * JJ t a b c d := by simp [JJ]
lemma JJ_ch (t) {a b c d : D1} {k1 k2 k3 k4 p1 p2 p3 p4} (h1 : Ch k1 p1 a) (h2 : Ch k2 p2 b) (h3 : Ch k3 p3 c)
    (h4 : Ch k4 p4 d) : Ch (k1 + k2 + (k3 + k4)) (p1 + p2 + (p3 + p4)) (JJ t a b c d) :=
  Ch.bil (ten.compr₂ (Ck t)) (fun s f g => by simp [act_Ck, act_ten]) (h1.bil mu act_mu h2) (h3.bil mu act_mu h4)
lemma zt_mul_re (m) (z : ℂ) : (zt m * z).re = ph m * z.re + ph (m + 7) * (zt 21 * z).re := by
  simp only [← zt_re, ← zt_add m 7, ← zt_add 14 7, zt14, zt7]; simp; /-> ⊢ (zt m).re * z.re - (zt m).im * z.im = (zt m).re * z.re + -((zt m).im * z.im) -/ ring
lemma flip_eq (m x) : Numerics.flip m x = sgn m * x := by unfold Numerics.flip sgn; /-> ⊢ (if m % 2 = 0 then x else -x) = (if m % 2 = 0 then 1 else -1) * x -/ split_ifs <;> simp

variable [FF] {t : ℕ} (ht : t < 2)
lemma mu_prim {s s2} (h : s < nS) (h2 : s2 < nS) (j j2 l) : (pw s l : ℂ) • mu (prim s j l) (sf s2 j2) =
    ∑ l2 ∈ range (nl s2), (qw s s2 j j2 l l2 : ℂ) • hs (sa s + sa s2) (qc s s2 j j2 l l2) := by
  rw [sf, map_sum, smul_sum]; scg l2 _
  --> l2 : ℕ;  x✝ : l2 ∈ range (nl s2)  ⊢ ↑(pw s l) • (mu (prim s j l)) (↑(pw s2 l2) • prim s2 j2 l2) = …
  have hp := add_pos (sa_pos h) (sa_pos h2)
  --> hp : 0 < sa s + sa s2
  simp only [qw, Complex.ofReal_mul, mul_smul, map_smul, ← gs_hs hp]; congr 2; ext x
  --> x : Space
  --> ⊢ ((mu (prim s j l)) (prim s2 j2 l2)) x = (↑(rexp (-(red (sa s) (sa s2) * pd s j l s2 j2 l2))) • gs (sa s + sa s2) (v3 (qc s s2 j j2 l l2))) x
  simp only [mu_apply, prim, gs_apply (sa_pos h), gs_apply (sa_pos h2), gs_apply hp, D.smul_apply,
    ← Complex.ofReal_mul, gr_mul hp, pd_eq, qc_eq]
lemma SY_lt {a} (h : a < nSY) : a < nS := h.trans_le F1.1
lemma Y_lt {a} (h : a < 7 * nY) : a < nX := by have := F1.2; unfold nX; /-> this : nY ≤ nS  ⊢ a < 7 * nS -/ omega
include ht
section
variable {a b c d k1 k2 k3 k4 : ℕ}
lemma e4_eq (h : a < nSY ∧ b < nSY ∧ c < nSY ∧ d < nSY ∧ (k1 + k2 + k3 + k4) % 7 = 0) (h1 : ¬ a < b) (h2 : ¬ c < d)
    (h3 : ¬ a * nSY + b < c * nSY + d) :
    e4 t a b c d k2 k3 k4 = JJ t (chi a k1) (chi b k2) (chi c k3) (chi d k4) := by
  obtain ⟨ha, hb, hc, hd, hk⟩ := h
  --> ha : a < nSY;  hb : b < nSY;  hc : c < nSY;  hd : d < nSY;  hk : (k1 + k2 + k3 + k4) % 7 = 0
  have hq := F26 a ha b hb c hc d hd; have hx := F28 _ (F27 a ha b hb c hc d hd)
  --> hq : a < b ∨ c < d ∨ a * nSY + b < c * nSY + d ∨ (spz a + spz b + spz c + spz d) % 2 = 1 ∨ qs (qix a b c d) 0 = a ∧ qs (qix a b c d) 1 = b ∧ qs (qix a b c d) 2 = c ∧ qs (qix a b c d) 3 = d
  --> hx : ∀ l < nh (qs (qix a b c d) 0), ∀ l2 < nl (qs (qix a b c d) 1), ∀ l3 < nl (qs (qix a b c d) 2), ∀ l4 < nl (qs (qix a b c d) 3), xl (xix (qix a b c d) l l2 l3 l4) 0 = l ∧ xl (xix (qix a b c d) l l2 l3 l4) 1 = l2 ∧ xl (xix (qix a b c d) l l2 l3 l4) 2 = l3 ∧ xl (xix (qix a b c d) l l2 l3 l4) 3 = l4 ∧ xl (xix (qix a b c d) l l2 l3 l4) 4 = qix a b c d
  replace ha := SY_lt ha; replace hb := SY_lt hb; replace hc := SY_lt hc; replace hd := SY_lt hd
  --> ha : a < nS;  hb : b < nS;  hc : c < nS;  hd : d < nS
  have C := JJ_ch t (chi_ch ha k1) (chi_ch hb k2) (chi_ch hc k3) (chi_ch hd k4)
  --> C : Ch (k1 + k2 + (k3 + k4)) (spz a + spz b + (spz c + spz d)) (JJ t (chi a k1) (chi b k2) (chi c k3) (chi d k4))
  simp only [e4]; split_ifs with hz
  --> hz : (spz a + spz b + spz c + spz d) % 2 = 1  ⊢ ↑0 = JJ t (chi a k1) (chi b k2) (chi c k3) (chi d k4)
  · exact (C.eq0 (by omega)).symm
  --> hz : ¬(spz a + spz b + spz c + spz d) % 2 = 1
  --> ⊢ ↑(7 * (e3 t (qix a b c d) 0 k3 k4 0 + 2 * ∑ j ∈ range 3, (ph (4 * ((j + 1) * k2)) * e3 t (qix a b c d) (j + 1) k3 k4 0 + ph (4 * ((j + 1) * k2) + 7) * e3 t (qix a b c d) (j + 1) k3 k4 1))) = …
  simp only [h1, h2, h3, hz, false_or] at hq
  --> hq : qs (qix a b c d) 0 = a ∧ qs (qix a b c d) 1 = b ∧ qs (qix a b c d) 2 = c ∧ qs (qix a b c d) 3 = d
  generalize qix a b c d = q at *
  --> q : ℕ
  --> hx : ∀ l < nh (qs q 0), ∀ l2 < nl (qs q 1), ∀ l3 < nl (qs q 2), ∀ l4 < nl (qs q 3), xl (xix q l l2 l3 l4) 0 = l ∧ xl (xix q l l2 l3 l4) 1 = l2 ∧ xl (xix q l l2 l3 l4) 2 = l3 ∧ xl (xix q l l2 l3 l4) 3 = l4 ∧ xl (xix q l l2 l3 l4) 4 = q
  --> hq : qs q 0 = a ∧ qs q 1 = b ∧ qs q 2 = c ∧ qs q 3 = d
  --> ⊢ ↑(7 * (e3 t q 0 k3 k4 0 + 2 * ∑ j ∈ range 3, (ph (4 * ((j + 1) * k2)) * e3 t q (j + 1) k3 k4 0 + ph (4 * ((j + 1) * k2) + 7) * e3 t q (j + 1) k3 k4 1))) = …
  simp only [hq] at hx
  --> hx : ∀ l < nh a, ∀ l2 < nl b, ∀ l3 < nl c, ∀ l4 < nl d, …
  have E1 (j2 j3 j4) : JJ t (sf a 0) (sf b j2) (sf c j3) (sf d j4) = e1 t q j2 j3 j4 := by
    rw [sf.eq_1 a, (JJ_sum ..).1, half ha 0 (fun f => JJ t f (sf b j2) (sf c j3) (sf d j4)) fun f => by
      --> f : D1
      --> ⊢ JJ t ((act sF) f) (sf b j2) (sf c j3) (sf d j4) = ↑(sgn (spz a)) * JJ t f (sf b j2) (sf c j3) (sf d j4)
      have := act_JJ sF t f (sf b j2) (sf c j3) (sf d j4)
      --> this : sF.cj (JJ t f (sf b j2) (sf c j3) (sf d j4)) = JJ t ((act sF) f) ((act sF) (sf b j2)) ((act sF) (sf c j3)) ((act sF) (sf d j4))
      simp only [sF_cj, sf_F hb, sf_F hc, sf_F hd, JJ_smul] at this
      --> this : JJ t f (sf b j2) (sf c j3) (sf d j4) = ↑(sgn (spz d)) * (↑(sgn (spz c)) * (↑(sgn (spz b)) * JJ t ((act sF) f) (sf b j2) (sf c j3) (sf d j4)))
      simp only [this, ← mul_assoc, sgn_zt, zt_add]
      --> ⊢ … = zt (14 * spz a + (14 * spz d + (14 * spz c + 14 * spz b))) * JJ t ((act sF) f) (sf b j2) (sf c j3) (sf d j4)
      rw [zt_congr (n := 0) (by omega), zt_zero, one_mul]]
    --> ⊢ (↑(slz a) + 1) * ∑ l ∈ range (nh a), ↑(pw a l) * JJ t (prim a 0 l) (sf b j2) (sf c j3) (sf d j4) = ↑(e1 t q j2 j3 j4)
    simp only [e1, e0, hq]; push_cast; congr 1; refine sum_rc fun l hl => ?_
    --> l : ℕ;  hl : l < nh a
    --> ⊢ … = ∑ x ∈ range (nl b), ↑(qw a b 0 j2 l x) * ∑ x_1 ∈ range (nl c), ∑ x_2 ∈ range (nl d), ↑(qw c d j3 j4 x_1 x_2) * ↑(if t = 0 then cT (xix q l x x_1 x_2) j2 j3 j4 else ker1 (cT (xix q l x x_1 x_2) j2 j3 j4) (eqq q) (edd a b c d j2 j3 j4 l x x_1 x_2))
    rw [JJ, ← smul_eq_mul, ← map_smul, ← LinearMap.smul_apply, ← map_smul, mu_prim ha hb, map_sum,
      LinearMap.sum_apply, map_sum]
    --> ⊢ ∑ x ∈ range (nl b), (Ck t) ((ten (↑(qw a b 0 j2 l x) • hs (sa a + sa b) (qc a b 0 j2 l x))) ((mu (sf c j3)) (sf d j4))) = …
    refine sum_rc fun l2 hl2 => ?_
    --> l2 : ℕ;  hl2 : l2 < nl b
    --> ⊢ (Ck t) ((ten (↑(qw a b 0 j2 l l2) • hs (sa a + sa b) (qc a b 0 j2 l l2))) ((mu (sf c j3)) (sf d j4))) = ↑(qw a b 0 j2 l l2) * ∑ x ∈ range (nl c), ∑ x_1 ∈ range (nl d), ↑(qw c d j3 j4 x x_1) * ↑(if t = 0 then cT (xix q l l2 x x_1) j2 j3 j4 else ker1 (cT (xix q l l2 x x_1) j2 j3 j4) (eqq q) (edd a b c d j2 j3 j4 l l2 x x_1))
    rw [sf.eq_1 c]
    --> ⊢ (Ck t) (… ((mu (∑ l ∈ range (nl c), ↑(pw c l) • prim c j3 l)) (sf d j4))) = …
    simp only [map_sum mu, map_smul mu, LinearMap.sum_apply, LinearMap.smul_apply, mu_prim hc hd]
    --> ⊢ (Ck t) (… (∑ x ∈ range (nl c), ∑ l2 ∈ range (nl d), ↑(qw c d j3 j4 x l2) • hs (sa c + sa d) (qc c d j3 j4 x l2))) = …
    rw [map_smul, LinearMap.smul_apply, map_smul, smul_eq_mul]; congr 1
    --> ⊢ (Ck t) ((ten (hs (sa a + sa b) (qc a b 0 j2 l l2))) …) = …
    simp only [map_sum, map_smul]
    --> ⊢ ∑ x ∈ range (nl c), ∑ x_1 ∈ range (nl d), ↑(qw c d j3 j4 x x_1) • (Ck t) (… (hs (sa c + sa d) (qc c d j3 j4 x x_1))) = …
    refine sum_rc fun l3 hl3 => sum_rc fun l4 hl4 => ?_
    --> l3 : ℕ;  hl3 : l3 < nl c;  l4 : ℕ;  hl4 : l4 < nl d
    --> ⊢ ↑(qw c d j3 j4 l3 l4) • (Ck t) (… (hs (sa c + sa d) (qc c d j3 j4 l3 l4))) = ↑(qw c d j3 j4 l3 l4) * ↑(if t = 0 then cT (xix q l l2 l3 l4) j2 j3 j4 else ker1 (cT (xix q l l2 l3 l4) j2 j3 j4) (eqq q) (edd a b c d j2 j3 j4 l l2 l3 l4))
    rw [Ck_hs (add_pos (sa_pos ha) (sa_pos hb)) (add_pos (sa_pos hc) (sa_pos hd))]
    --> ⊢ ↑(qw c d j3 j4 l3 l4) • ↑(ker t (1 / (sa a + sa b) + 1 / (sa c + sa d)) (dd3 (qc a b 0 j2 l l2) (qc c d j3 j4 l3 l4))) = …
    simp only [cT, hx l hl l2 hl2 l3 hl3 l4 hl4, hq, eqq, qi, edd, dd3, ker1, Numerics.ker]
    interval_cases t <;> rfl
  have E2 (j2 j3 u) : e2 t q j2 j3 k4 u = (zt (21 * u) * JJ t (sc a 0) (sc b j2) (sc c j3) (chi d k4)).re := by
    simp only [chi, orbit, JJ_sum, e2, mul_sum, Complex.re_sum]; scg j _
    --> j : ℕ;  x✝ : j ∈ range 7
    --> ⊢ ph (qph q + 4 * (j * k4) + 21 * u) * e1 t q j2 j3 j = (zt (21 * u) * (zt (4 * (j * k4)) * JJ t (sc a 0) (sc b j2) (sc c j3) (sc d j))).re
    simp only [sc, JJ_smul, E1, ← mul_assoc (zt _), zt_add, Complex.re_mul_ofReal, zt_re, qph, hq]
    --> ⊢ ph (7 * (spy a + spy b + spy c + spy d) + 4 * (j * k4) + 21 * u) * e1 t q j2 j3 j = ph (21 * u + (4 * (j * k4) + (7 * spy d + (7 * spy c + (7 * spy b + 7 * spy a))))) * e1 t q j2 j3 j
    congr 2; /-> ⊢ … + 21 * u = 21 * u + … -/ ring
  have E3 (j2 u) : e3 t q j2 k3 k4 u = (zt (21 * u) * JJ t (sc a 0) (sc b j2) (chi c k3) (chi d k4)).re := by
    simp only [chi.eq_1 c k3, orbit, JJ_sum, e3, mul_sum, Complex.re_sum]; scg j _
    --> j : ℕ;  x✝ : j ∈ range 7
    --> ⊢ ph (4 * (j * k3) + 21 * u) * e2 t q j2 j k4 0 + ph (4 * (j * k3) + 21 * u + 7) * e2 t q j2 j k4 1 = (zt (21 * u) * (zt (4 * (j * k3)) * JJ t (sc a 0) (sc b j2) (sc c j) (chi d k4))).re
    rw [← mul_assoc (zt _), zt_add, zt_mul_re, E2, E2, add_comm (21 * u)]; /-> ⊢ ph (4 * (j * k3) + 21 * u) * (zt (21 * 0) * …).re + ph (4 * (j * k3) + 21 * u + 7) * (zt (21 * 1) * JJ t (sc a 0) (sc b j2) (sc c j) (chi d k4)).re = ph (4 * (j * k3) + 21 * u) * (JJ t (sc a 0) (sc b j2) (sc c j) (chi d k4)).re + ph (4 * (j * k3) + 21 * u + 7) * (zt 21 * JJ t (sc a 0) (sc b j2) (sc c j) (chi d k4)).re -/ simp only [mul_zero, zt_zero, one_mul, mul_one]
  refine (C.real ?_).symm
  --> ⊢ (JJ t (chi a k1) (chi b k2) (chi c k3) (chi d k4)).re = 7 * …
  rw [chi.eq_1 a k1, orbit, (JJ_sum ..).1, circ fun j => by
    --> j : ℕ
    --> ⊢ JJ t (sc a j) (chi b k2) (chi c k3) (chi d k4) = zt (4 * k1) * JJ t (sc a (j + 1)) (chi b k2) (chi c k3) (chi d k4)
    have := act_JJ sR t (sc a j) (chi b k2) (chi c k3) (chi d k4)
    --> this : sR.cj (JJ t (sc a j) (chi b k2) (chi c k3) (chi d k4)) = JJ t ((act sR) (sc a j)) ((act sR) (chi b k2)) ((act sR) (chi c k3)) ((act sR) (chi d k4))
    simp only [sR_cj, sc_R, (chi_ch hb _).1, (chi_ch hc _).1, (chi_ch hd _).1, JJ_smul, ← mul_assoc, zt_add] at this
    --> this : JJ t (sc a j) (chi b k2) (chi c k3) (chi d k4) = zt (24 * k4 + (24 * k3 + 24 * k2)) * JJ t (sc a (j + 1)) (chi b k2) (chi c k3) (chi d k4)
    rw [this]; congr 1; exact zt_congr (by omega), ← Complex.ofReal_ofNat, Complex.re_ofReal_mul,
    chi.eq_1 b k2, orbit, (JJ_sum ..).2.1, fold7 _ fun j hj => by
    --> j : ℕ;  hj : j < 7
    --> ⊢ JJ t (sc a 0) (sc b (ng j)) (chi c k3) (chi d k4) = (starRingEnd ℂ) (JJ t (sc a 0) (sc b j) (chi c k3) (chi d k4))
    rw [← sT_cj, act_JJ, sc_T ha 0 (by omega), sc_T hb j hj, (chi_ch hc _).2.2, (chi_ch hd _).2.2]; /-> ⊢ JJ t (sc a 0) (sc b (ng j)) (chi c k3) (chi d k4) = JJ t (sc a (ng 0)) (sc b (ng j)) (chi c k3) (chi d k4) -/ rfl]
  --> ⊢ 7 * ((JJ t (sc a 0) (sc b 0) (chi c k3) (chi d k4)).re + 2 * ∑ j ∈ range 3, (zt (4 * ((j + 1) * k2)) * JJ t (sc a 0) (sc b (j + 1)) (chi c k3) (chi d k4)).re) = …
  simp only [E3, zt_mul_re (4 * _), mul_zero, zt_zero, one_mul, mul_one]
lemma e7_eq (h : a < nSY ∧ b < nSY ∧ c < nSY ∧ d < nSY ∧ (k1 + k2 + k3 + k4) % 7 = 0) :
    e7 t a b c d k1 k2 k3 k4 = JJ t (chi a k1) (chi b k2) (chi c k3) (chi d k4) := by
  have E5 {a b c d k1 k2 k3 k4 : ℕ} (h : a < nSY ∧ b < nSY ∧ c < nSY ∧ d < nSY ∧ (k1 + k2 + k3 + k4) % 7 = 0)
      (h1 : ¬ a < b) (h2 : ¬ c < d) : e5 t a b c d k1 k2 k3 k4 = JJ t (chi a k1) (chi b k2) (chi c k3) (chi d k4) := by
    unfold e5; split_ifs with h3
    --> h3 : a * nSY + b < c * nSY + d
    --> ⊢ ↑(e4 t c d a b k4 k1 k2) = JJ t (chi a k1) (chi b k2) (chi c k3) (chi d k4)
    · rw [← JJsw]; /-> ⊢ ↑(e4 t c d a b k4 k1 k2) = JJ t (chi c k3) (chi d k4) (chi a k1) (chi b k2) -/ exact e4_eq ht (by omega) h2 h1 (by omega)
    --> h3 : ¬a * nSY + b < c * nSY + d
    --> ⊢ ↑(e4 t a b c d k2 k3 k4) = JJ t (chi a k1) (chi b k2) (chi c k3) (chi d k4)
    · exact e4_eq ht h h1 h2 h3
  unfold e7 e6; split_ifs <;> rw [E5 (by omega) (by omega) (by omega)]
  --> h✝¹ : a < b;  h✝ : c < d
  --> ⊢ JJ t (chi b k2) (chi a k1) (chi d k4) (chi c k3) = JJ t (chi a k1) (chi b k2) (chi c k3) (chi d k4)
  · rw [JJ12, JJ34]
  --> h✝¹ : a < b;  h✝ : ¬c < d
  --> ⊢ JJ t (chi b k2) (chi a k1) (chi c k3) (chi d k4) = JJ t (chi a k1) (chi b k2) (chi c k3) (chi d k4)
  · rw [JJ12]
  --> h✝¹ : ¬a < b;  h✝ : c < d
  --> ⊢ JJ t (chi a k1) (chi b k2) (chi d k4) (chi c k3) = JJ t (chi a k1) (chi b k2) (chi c k3) (chi d k4)
  · rw [JJ34]
end
omit ht in
lemma orb_loc {k n} (hk : k < 7) (hn : n < nY) :
    orb 0 k n = ∑ s ∈ range (sln n), (cf 0 k n (slo n + s) : ℂ) • chi (slo n + s) k := by
  obtain ⟨h1, h2⟩ := F4 n hn
  --> h1 : slo n + sln n ≤ nSY;  h2 : ∀ k < 7, ∀ s < nS, slo n ≤ s ∧ s < slo n + sln n ∨ cf 0 k n s = 0
  have := F1.1
  --> this : nSY ≤ nS
  rw [orb, ← sum_subset (s₁ := Ico (slo n) (slo n + sln n)) (fun s => by simp; omega) fun s hs e => by
    --> s : ℕ;  hs : s ∈ range nS;  e : s ∉ Ico (slo n) (slo n + sln n)  ⊢ ↑(cf 0 k n s) • chi s k = 0
    rw [(h2 k hk s (mem_range.1 hs)).resolve_left (by simpa using e)]; simp, sum_Ico_eq_sum_range,
    Nat.add_sub_cancel_left]
lemma t4_eq {x n1 n2 n3 n4} (h : kk x 0 < 7 ∧ kk x 1 < 7 ∧ kk x 2 < 7 ∧ kk x 3 < 7 ∧
    (kk x 0 + kk x 1 + kk x 2 + kk x 3) % 7 = 0 ∧ n1 < nY ∧ n2 < nY ∧ n3 < nY ∧ n4 < nY) :
    t4 t x n1 n2 n3 n4 = JJ t (orb 0 (kk x 0) n1) (orb 0 (kk x 1) n2) (orb 0 (kk x 2) n3) (orb 0 (kk x 3) n4) := by
  obtain ⟨k1, k2, k3, k4, hk, h1, h2, h3, h4⟩ := h
  --> k1 : kk x 0 < 7;  k2 : kk x 1 < 7;  k3 : kk x 2 < 7;  k4 : kk x 3 < 7
  --> hk : (kk x 0 + kk x 1 + kk x 2 + kk x 3) % 7 = 0;  h1 : n1 < nY;  h2 : n2 < nY;  h3 : n3 < nY
  --> h4 : n4 < nY
  have O {k n} (hk : k < 7) (hn : n < nY) := orb_ch (t := 0) (by omega) hk (hn.trans_le F1.2)
  --> O : ∀ {k n : ℕ}, k < 7 → n < nY → Ch k (oz n) (orb 0 k n)
  have C {a} (h : a < nSY) {k} := chi_ch (SY_lt h) k
  --> C : ∀ {a : ℕ}, a < nSY → ∀ {k : ℕ}, Ch k (spz a) (chi a k)
  have L {n s} (hn : n < nY) (h : s < sln n) : slo n + s < nSY := by have := (F4 n hn).1; /-> this : slo n + sln n ≤ nSY -/ omega
  have T1 {a b c} (ha : a < nSY) (hb : b < nSY) (hc : c < nSY) :
      t1 t x n4 a b c = JJ t (chi a (kk x 0)) (chi b (kk x 1)) (chi c (kk x 2)) (orb 0 (kk x 3) n4) := by
    unfold t1; split_ifs
    --> h✝ : (spz a + spz b + spz c + oz n4) % 2 = 1
    --> ⊢ ↑0 = JJ t (chi a (kk x 0)) (chi b (kk x 1)) (chi c (kk x 2)) (orb 0 (kk x 3) n4)
    · exact ((JJ_ch t (C ha) (C hb) (C hc) (O k4 h4)).eq0 (by omega)).symm
    --> h✝ : ¬(spz a + spz b + spz c + oz n4) % 2 = 1
    --> ⊢ ↑(∑ s ∈ range (sln n4), cf 0 (kk x 3) n4 (slo n4 + s) * t0 t x a b c (slo n4 + s)) = …
    simp only [orb_loc k4 h4, JJ_sum]; push_cast
    --> ⊢ ∑ x_1 ∈ range (sln n4), ↑(cf 0 (kk x 3) n4 (slo n4 + x_1)) * ↑(t0 t x a b c (slo n4 + x_1)) = ∑ i ∈ range (sln n4), ↑(cf 0 (kk x 3) n4 (slo n4 + i)) * JJ t (chi a (kk x 0)) (chi b (kk x 1)) (chi c (kk x 2)) (chi (slo n4 + i) (kk x 3))
    exact sum_rc fun s hs => by rw [t0, e7_eq ht ⟨ha, hb, hc, L h4 hs, hk⟩]
  have T2 {a b} (ha : a < nSY) (hb : b < nSY) :
      t2 t x n3 n4 a b = JJ t (chi a (kk x 0)) (chi b (kk x 1)) (orb 0 (kk x 2) n3) (orb 0 (kk x 3) n4) := by
    unfold t2; split_ifs
    --> h✝ : (spz a + spz b + oz n3 + oz n4) % 2 = 1
    --> ⊢ ↑0 = JJ t (chi a (kk x 0)) (chi b (kk x 1)) (orb 0 (kk x 2) n3) (orb 0 (kk x 3) n4)
    · exact ((JJ_ch t (C ha) (C hb) (O k3 h3) (O k4 h4)).eq0 (by omega)).symm
    --> h✝ : ¬(spz a + spz b + oz n3 + oz n4) % 2 = 1
    --> ⊢ ↑(∑ s ∈ range (sln n3), cf 0 (kk x 2) n3 (slo n3 + s) * t1 t x n4 a b (slo n3 + s)) = …
    simp only [orb_loc k3 h3, JJ_sum]; push_cast
    --> ⊢ ∑ x_1 ∈ range (sln n3), ↑(cf 0 (kk x 2) n3 (slo n3 + x_1)) * ↑(t1 t x n4 a b (slo n3 + x_1)) = ∑ i ∈ range (sln n3), ↑(cf 0 (kk x 2) n3 (slo n3 + i)) * JJ t (chi a (kk x 0)) (chi b (kk x 1)) (chi (slo n3 + i) (kk x 2)) (orb 0 (kk x 3) n4)
    exact sum_rc fun s hs => by rw [T1 ha hb (L h3 hs)]
  have T3 {a} (ha : a < nSY) :
      t3 t x n2 n3 n4 a = JJ t (chi a (kk x 0)) (orb 0 (kk x 1) n2) (orb 0 (kk x 2) n3) (orb 0 (kk x 3) n4) := by
    unfold t3; split_ifs
    --> h✝ : (spz a + oz n2 + oz n3 + oz n4) % 2 = 1
    --> ⊢ ↑0 = JJ t (chi a (kk x 0)) (orb 0 (kk x 1) n2) (orb 0 (kk x 2) n3) (orb 0 (kk x 3) n4)
    · exact ((JJ_ch t (C ha) (O k2 h2) (O k3 h3) (O k4 h4)).eq0 (by omega)).symm
    --> h✝ : ¬(spz a + oz n2 + oz n3 + oz n4) % 2 = 1
    --> ⊢ ↑(∑ s ∈ range (sln n2), cf 0 (kk x 1) n2 (slo n2 + s) * t2 t x n3 n4 a (slo n2 + s)) = …
    simp only [orb_loc k2 h2, JJ_sum]; push_cast
    --> ⊢ ∑ x_1 ∈ range (sln n2), ↑(cf 0 (kk x 1) n2 (slo n2 + x_1)) * ↑(t2 t x n3 n4 a (slo n2 + x_1)) = ∑ i ∈ range (sln n2), ↑(cf 0 (kk x 1) n2 (slo n2 + i)) * JJ t (chi a (kk x 0)) (chi (slo n2 + i) (kk x 1)) (orb 0 (kk x 2) n3) (orb 0 (kk x 3) n4)
    exact sum_rc fun s hs => by rw [T2 ha (L h2 hs)]
  unfold t4; split_ifs
  --> h✝ : (oz n1 + oz n2 + oz n3 + oz n4) % 2 = 1
  --> ⊢ ↑0 = JJ t (orb 0 (kk x 0) n1) (orb 0 (kk x 1) n2) (orb 0 (kk x 2) n3) (orb 0 (kk x 3) n4)
  · exact ((JJ_ch t (O k1 h1) (O k2 h2) (O k3 h3) (O k4 h4)).eq0 (by omega)).symm
  --> h✝ : ¬(oz n1 + oz n2 + oz n3 + oz n4) % 2 = 1
  --> ⊢ ↑(∑ s ∈ range (sln n1), cf 0 (kk x 0) n1 (slo n1 + s) * t3 t x n2 n3 n4 (slo n1 + s)) = …
  simp only [orb_loc k1 h1, JJ_sum]; push_cast
  --> ⊢ ∑ x_1 ∈ range (sln n1), ↑(cf 0 (kk x 0) n1 (slo n1 + x_1)) * ↑(t3 t x n2 n3 n4 (slo n1 + x_1)) = ∑ i ∈ range (sln n1), ↑(cf 0 (kk x 0) n1 (slo n1 + i)) * JJ t (chi (slo n1 + i) (kk x 0)) (orb 0 (kk x 1) n2) (orb 0 (kk x 2) n3) (orb 0 (kk x 3) n4)
  exact sum_rc fun s hs => by rw [T3 (L h1 hs)]
lemma jo4_eq {a b c d} (h : a < 7 * nY ∧ b < 7 * nY ∧ c < 7 * nY ∧ d < 7 * nY ∧ (a + b + c + d) % 7 = 0) :
    jo4 t a b c d = JJ t (fo 0 a) (fo 0 b) (fo 0 c) (fo 0 d) := by
  have J0 {a b c d} (o : ok0 (a % 7) (b % 7) (c % 7) (d % 7) = 1)
      (h : a < 7 * nY ∧ b < 7 * nY ∧ c < 7 * nY ∧ d < 7 * nY ∧ (a + b + c + d) % 7 = 0) :
      jo0 t a b c d = JJ t (fo 0 a) (fo 0 b) (fo 0 c) (fo 0 d) := by
    unfold ok0 at o; split_ifs at o with e
    --> e : kk (kix (a % 7) (b % 7) (c % 7)) 0 = a % 7 ∧ kk (kix (a % 7) (b % 7) (c % 7)) 1 = b % 7 ∧ kk (kix (a % 7) (b % 7) (c % 7)) 2 = c % 7 ∧ kk (kix (a % 7) (b % 7) (c % 7)) 3 = d % 7
    --> o : 1 = 1
    rw [jo0, t4_eq ht (by simp only [e]; omega)]; /-> ⊢ JJ t (orb 0 (kk (kix (a % 7) (b % 7) (c % 7)) 0) (a / 7)) (orb 0 (kk (kix (a % 7) (b % 7) (c % 7)) 1) (b / 7)) (orb 0 (kk (kix (a % 7) (b % 7) (c % 7)) 2) (c / 7)) (orb 0 (kk (kix (a % 7) (b % 7) (c % 7)) 3) (d / 7)) = … -/ simp only [e, fo]
  have J1 {a b c d} (o : ok1 (a % 7) (b % 7) (c % 7) (d % 7) = 1)
      (h : a < 7 * nY ∧ b < 7 * nY ∧ c < 7 * nY ∧ d < 7 * nY ∧ (a + b + c + d) % 7 = 0) :
      jo1 t a b c d = JJ t (fo 0 a) (fo 0 b) (fo 0 c) (fo 0 d) := by
    unfold ok1 at o; unfold jo1; split_ifs at o ⊢ <;> rw [J0 o (by omega)]; /-> h✝ : 7 * (a % 7) + b % 7 < 7 * (c % 7) + d % 7;  o : ok0 (c % 7) (d % 7) (a % 7) (b % 7) = 1  ⊢ JJ t (fo 0 c) (fo 0 d) (fo 0 a) (fo 0 b) = JJ t (fo 0 a) (fo 0 b) (fo 0 c) (fo 0 d) -/ rw [JJsw]
  have J3 {a b c d} (o : ok3 (a % 7) (b % 7) (c % 7) (d % 7) = 1)
      (h : a < 7 * nY ∧ b < 7 * nY ∧ c < 7 * nY ∧ d < 7 * nY ∧ (a + b + c + d) % 7 = 0) :
      jo3 t a b c d = JJ t (fo 0 a) (fo 0 b) (fo 0 c) (fo 0 d) := by
    unfold ok3 ok2 at o; unfold jo3 jo2; split_ifs at o ⊢ <;> rw [J1 o (by omega)]
    --> h✝¹ : a % 7 < b % 7;  h✝ : c % 7 < d % 7;  o : ok1 (b % 7) (a % 7) (d % 7) (c % 7) = 1
    --> ⊢ JJ t (fo 0 b) (fo 0 a) (fo 0 d) (fo 0 c) = JJ t (fo 0 a) (fo 0 b) (fo 0 c) (fo 0 d)
    · rw [JJ12, JJ34]
    --> h✝¹ : a % 7 < b % 7;  h✝ : ¬c % 7 < d % 7;  o : ok1 (b % 7) (a % 7) (c % 7) (d % 7) = 1
    --> ⊢ JJ t (fo 0 b) (fo 0 a) (fo 0 c) (fo 0 d) = JJ t (fo 0 a) (fo 0 b) (fo 0 c) (fo 0 d)
    · rw [JJ12]
    --> h✝¹ : ¬a % 7 < b % 7;  h✝ : c % 7 < d % 7;  o : ok1 (a % 7) (b % 7) (d % 7) (c % 7) = 1
    --> ⊢ JJ t (fo 0 a) (fo 0 b) (fo 0 d) (fo 0 c) = JJ t (fo 0 a) (fo 0 b) (fo 0 c) (fo 0 d)
    · rw [JJ34]
  have o := (F29 _ (mod7 a) _ (mod7 b) _ (mod7 c) _ (mod7 d)).resolve_left (by omega)
  --> o : (if kmir (a % 7) (b % 7) (c % 7) = 0 then ok3 (a % 7) (b % 7) (c % 7) (d % 7) else ok3 (ng (a % 7)) (ng (b % 7)) (ng (c % 7)) (ng (d % 7))) = 1
  unfold jo4; split_ifs at o ⊢
  --> h✝ : kmir (a % 7) (b % 7) (c % 7) = 0;  o : ok3 (a % 7) (b % 7) (c % 7) (d % 7) = 1
  --> ⊢ ↑(jo3 t a b c d) = JJ t (fo 0 a) (fo 0 b) (fo 0 c) (fo 0 d)
  · exact J3 o h
  --> h✝ : ¬kmir (a % 7) (b % 7) (c % 7) = 0
  --> o : ok3 (ng (a % 7)) (ng (b % 7)) (ng (c % 7)) (ng (d % 7)) = 1
  --> ⊢ ↑(Numerics.flip (osf a + osf b + osf c + osf d) (jo3 t (obar a) (obar b) (obar c) (obar d))) = …
  simp only [← obar_mod] at o
  --> o : ok3 (obar a % 7) (obar b % 7) (obar c % 7) (obar d % 7) = 1
  obtain ⟨ha, hb, hc, hd, hk⟩ := h
  --> ha : a < 7 * nY;  hb : b < 7 * nY;  hc : c < 7 * nY;  hd : d < 7 * nY;  hk : (a + b + c + d) % 7 = 0
  have S {a} (h : a < 7 * nY) := fo_S (t := 0) (by omega) (Y_lt h)
  --> S : ∀ {a : ℕ}, a < 7 * nY → (act sS) (fo 0 a) = ↑(sgn (osf a)) • fo 0 (obar a)
  have B (a) : (obar a + a) % 7 = 0 := by unfold obar ng; /-> ⊢ (7 * (a / 7) + (7 - a % 7) % 7 + a) % 7 = 0 -/ omega
  apply (starRingEnd ℂ).injective
  --> ⊢ (starRingEnd ℂ) … = (starRingEnd ℂ) (JJ t (fo 0 a) (fo 0 b) (fo 0 c) (fo 0 d))
  rw [Complex.conj_ofReal, ← sS_cj, act_JJ, S ha, S hb, S hc, S hd]
  --> ⊢ … = JJ t (↑(sgn (osf a)) • fo 0 (obar a)) (↑(sgn (osf b)) • fo 0 (obar b)) (↑(sgn (osf c)) • fo 0 (obar c)) (↑(sgn (osf d)) • fo 0 (obar d))
  simp only [JJ_smul, flip_eq, sgn_add]; push_cast
  --> ⊢ ↑(sgn (osf a)) * ↑(sgn (osf b)) * ↑(sgn (osf c)) * ↑(sgn (osf d)) * ↑… = ↑(sgn (osf d)) * (↑(sgn (osf c)) * (↑(sgn (osf b)) * (↑(sgn (osf a)) * JJ t (fo 0 (obar a)) (fo 0 (obar b)) (fo 0 (obar c)) (fo 0 (obar d)))))
  rw [J3 o ⟨(obar_inv _ _ ha).1, (obar_inv _ _ hb).1, (obar_inv _ _ hc).1, (obar_inv _ _ hd).1, by
    --> ⊢ (obar a + obar b + obar c + obar d) % 7 = 0
    have := B a; have := B b; have := B c; have := B d; /-> this✝² : (obar a + a) % 7 = 0;  this✝¹ : (obar b + b) % 7 = 0;  this✝ : (obar c + c) % 7 = 0;  this : (obar d + d) % 7 = 0 -/ omega⟩]
  --> ⊢ … * … = ↑(sgn (osf d)) * (↑(sgn (osf c)) * (↑(sgn (osf b)) * (↑(sgn (osf a)) * JJ t (fo 0 (obar a)) (fo 0 (obar b)) (fo 0 (obar c)) (fo 0 (obar d)))))
  ring
lemma eri_eq {a b c d} (ha : a < 7 * nY) (hb : b < 7 * nY) (hc : c < 7 * nY) (hd : d < 7 * nY)
    (h : (a + b) % 7 = (c + d) % 7) :
    W t (ten (fo 0 a) (fo 0 b)) (ten (fo 0 c) (fo 0 d)) = eri t a b c d := by
  have e (a b c d) : W t (ten a b) (ten c d) = JJ t (act sS a) c (act sS b) d := by
    rw [W_apply, JJ, Ck_apply, act_S, act_S]; congr 1; ext p; congr 1; simp; /-> p : Space × Space  ⊢ (starRingEnd ℂ) (a p.1) * (starRingEnd ℂ) (b p.2) * (c p.1 * d p.2) = (starRingEnd ℂ) (a p.1) * c p.1 * ((starRingEnd ℂ) (b p.2) * d p.2) -/ ring
  have B (a) : (obar a + a) % 7 = 0 := by unfold obar ng; omega
  rw [e, fo_S (by omega) (Y_lt ha), fo_S (by omega) (Y_lt hb), eri, flip_eq, sgn_add]
  --> ⊢ JJ t (↑(sgn (osf a)) • fo 0 (obar a)) (fo 0 c) (↑(sgn (osf b)) • fo 0 (obar b)) (fo 0 d) = ↑(sgn (osf a) * sgn (osf b) * jo4 t (obar a) c (obar b) d)
  simp only [JJ_smul]; push_cast
  --> ⊢ ↑(sgn (osf b)) * (↑(sgn (osf a)) * JJ t (fo 0 (obar a)) (fo 0 c) (fo 0 (obar b)) (fo 0 d)) = ↑(sgn (osf a)) * ↑(sgn (osf b)) * ↑(jo4 t (obar a) c (obar b) d)
  rw [jo4_eq ht ⟨(obar_inv _ _ ha).1, hc, (obar_inv _ _ hb).1, hd, by have := B a; have := B b; omega⟩]; /-> ⊢ … = ↑(sgn (osf a)) * ↑(sgn (osf b)) * JJ t (fo 0 (obar a)) (fo 0 c) (fo 0 (obar b)) (fo 0 d) -/ ring
end ERI

/-! ## Configuration vectors -/
section Config
open Equiv Numerics
variable {φ : ℕ → D1} {M : ℕ}

lemma m1_add (F A B) : m1 φ M F (fun p q => A p q + B p q) = m1 φ M F A + m1 φ M F B := by simp only [m1, GQ_add, av_add]
lemma m1_sub (F A B) : m1 φ M F (fun p q => A p q - B p q) = m1 φ M F A - m1 φ M F B := by simp only [m1, GQ_sub, av_sub]
lemma m1_mul (F c A) : m1 φ M F (fun p q => c * A p q) = c * m1 φ M F A := by simp only [m1, GQ_mul, av_mul]
lemma m1_sum (F) (s : Finset ℕ) (A : ℕ → ℕ → ℕ → ℝ) :
    m1 φ M F (fun p q => ∑ k ∈ s, A k p q) = ∑ k ∈ s, m1 φ M F (A k) := by simp only [m1, GQ_sum, av_sum]
lemma m2_add (F A B) : m2 φ M F (fun p q => A p q + B p q) = m2 φ M F A + m2 φ M F B := by simp only [m2, GQ_add, av_add]
lemma m2_sub (F A B) : m2 φ M F (fun p q => A p q - B p q) = m2 φ M F A - m2 φ M F B := by simp only [m2, GQ_sub, av_sub]
lemma m2_mul (F c A) : m2 φ M F (fun p q => c * A p q) = c * m2 φ M F A := by simp only [m2, GQ_mul, av_mul]
lemma m2_div (F c A) : m2 φ M F (fun p q => A p q / c) = m2 φ M F A / c := by simp only [div_eq_inv_mul, m2_mul]
lemma m2_sum (F) (s : Finset ℕ) (A : ℕ → ℕ × ℕ → ℕ × ℕ → ℝ) :
    m2 φ M F (fun p q => ∑ k ∈ s, A k p q) = ∑ k ∈ s, m2 φ M F (A k) := by simp only [m2, GQ_sum, av_sum]
lemma sum_R2_swap (f : ℕ × ℕ → ℝ) : ∑ p ∈ R2 M, f p = ∑ p ∈ R2 M, f (p.2, p.1) := by
  rw [sum_product, sum_product, sum_comm]
lemma m2_swap (F) (V : ℕ × ℕ → ℕ × ℕ → ℝ) : m2 φ M F (fun p r => V (p.2, p.1) (r.2, r.1)) = m2 φ M F V := by
  rw [m2, ← av_right _ (swap 0 1), m2]; congr 1; ext π
  --> π : Perm (Fin 5)
  --> ⊢ (GQ (R2 M) (fun p r => V (p.2, p.1) (r.2, r.1)) fun p => (cn (φ p.2)) ((cn (φ p.1)) ((pm (π * swap 0 1)) F))) = GQ (R2 M) V fun p => (cn (φ p.2)) ((cn (φ p.1)) ((pm π) F))
  simp only [← pm_pm, cn_swap, GQ]
  --> ⊢ ∑ x ∈ R2 M, ∑ x_1 ∈ R2 M, V (x.2, x.1) (x_1.2, x_1.1) * (⟪(cn (φ x.1)) ((cn (φ x.2)) ((pm π) F)), (cn (φ x_1.1)) ((cn (φ x_1.2)) ((pm π) F))⟫_ℂ).re = ∑ x ∈ R2 M, ∑ x_1 ∈ R2 M, V x x_1 * (⟪(cn (φ x.2)) ((cn (φ x.1)) ((pm π) F)), (cn (φ x_1.2)) ((cn (φ x_1.1)) ((pm π) F))⟫_ℂ).re
  rw [sum_R2_swap]; scg p _; /-> p : ℕ × ℕ;  x✝ : p ∈ R2 M  ⊢ ∑ x ∈ R2 M, V ((p.2, p.1).2, (p.2, p.1).1) (x.2, x.1) * (⟪(cn (φ (p.2, p.1).1)) ((cn (φ (p.2, p.1).2)) ((pm π) F)), …⟫_ℂ).re = ∑ x ∈ R2 M, V p x * (⟪(cn (φ p.2)) ((cn (φ p.1)) ((pm π) F)), …⟫_ℂ).re -/ rw [sum_R2_swap]
lemma GQ_nn {ι : Type} {n} {s : Finset ι} {A} (h : ∀ z : ι → ℂ, 0 ≤ GQ s A z) (f : ι → DN n) : 0 ≤ GQ s A f := by
  rw [← (GQ_int s A f).2]; /-> ⊢ 0 ≤ ∫ (x : Cf n), GQ s A fun i => (f i) x -/ exact integral_nonneg fun _ => h _
lemma av_nn {q : Perm (Fin 5) → ℝ} (h : ∀ π, 0 ≤ q π) : 0 ≤ av q := (av_const 0).ge.trans (av_mono h)
lemma GQ_tr {V : Type} [NormedAddCommGroup V] [InnerProductSpace ℂ V] (X : ℕ → ℕ → ℝ) (z : ℕ × ℕ → V) :
    GQ (R2 M) (fun p r => if p.2 = r.2 then X p.1 r.1 else 0) z = ∑ q ∈ range M, GQ (range M) X fun p => z (p, q) := by
  simp only [GQ, sum_product]; rw [sum_comm]; scg q hq; scg p _; scg r _
  --> q : ℕ;  hq : q ∈ range M;  p : ℕ;  x✝¹ : p ∈ range M;  r : ℕ;  x✝ : r ∈ range M
  --> ⊢ ∑ x ∈ range M, (if q = x then X p r else 0) * (⟪z (p, q), z (r, x)⟫_ℂ).re = X p r * (⟪z (p, q), z (r, q)⟫_ℂ).re
  simp only [ite_mul, zero_mul, sum_ite_eq, hq, if_true]
lemma condN (h : ON (range M) φ) (F) {X} (hX : psd M X) :
    m2 φ M F (fun p r => if p.2 = r.2 then X p.1 r.1 else 0) ≤ m1 φ M F X := av_mono fun π => by
  --> ⊢ (GQ (R2 M) (fun p r => if p.2 = r.2 then X p.1 r.1 else 0) fun p => (cn (φ p.2)) ((cn (φ p.1)) ((pm π) F))) ≤ GQ (range M) X fun p => (cn (φ p)) ((pm π) F)
  have := GQ_nn (psd_GQ hX) fun p => rm φ M (cn (φ p) (pm π F))
  --> this : 0 ≤ GQ (range M) X fun p => rm φ M ((cn (φ p)) ((pm π) F))
  rw [GQ_tr]
  --> ⊢ (∑ q ∈ range M, GQ (range M) X fun p => (cn (φ (p, q).2)) ((cn (φ (p, q).1)) ((pm π) F))) ≤ …
  simp only [GQ, ip_rm h, Complex.sub_re, Complex.re_sum, mul_sub, sum_sub_distrib, mul_sum, sub_nonneg] at this ⊢
  --> this : ∑ x ∈ range M, ∑ x_1 ∈ range M, ∑ i ∈ range M, X x x_1 * (⟪(cn (φ i)) ((cn (φ x)) ((pm π) F)), (cn (φ i)) ((cn (φ x_1)) ((pm π) F))⟫_ℂ).re ≤ ∑ x ∈ range M, ∑ x_1 ∈ range M, X x x_1 * (⟪(cn (φ x)) ((pm π) F), (cn (φ x_1)) ((pm π) F)⟫_ℂ).re
  --> ⊢ ∑ q ∈ range M, ∑ x ∈ range M, ∑ x_1 ∈ range M, X x x_1 * (⟪(cn (φ q)) ((cn (φ x)) ((pm π) F)), (cn (φ q)) ((cn (φ x_1)) ((pm π) F))⟫_ℂ).re ≤ ∑ x ∈ range M, ∑ x_1 ∈ range M, X x x_1 * (⟪(cn (φ x)) ((pm π) F), (cn (φ x_1)) ((pm π) F)⟫_ℂ).re
  rwa [sum_comm, sum_congr rfl fun _ _ => sum_comm]
lemma condG (h : ON (range M) φ) (F) (A : ℕ → ℕ → ℝ) (c : ℝ) :
    0 ≤ 5 * m1 φ M F (fun p q => ∑ r ∈ range M, A r p * A r q) +
      20 * m2 φ M F (fun p r => A r.1 p.1 * A p.2 r.2) - 10 * m1 φ M F (fun p q => c * A p q) + c ^ 2 * ‖F‖ ^ 2 := by
  let o (i : Fin 5) (G : DN 5) := ∑ p ∈ range M, ∑ q ∈ range M, (A p q : ℂ) • op i (φ p) (φ q) G
  have cv (i π) : o i (pm π F) = pm π (o (π i) F) := by simp only [o, op_pm, map_sum, map_smul]
  have o0 (G H) : (⟪o 0 G, H⟫_ℂ).re = ∑ r ∈ range M, ∑ p ∈ range M, A r p * (⟪cn (φ p) G, cn (φ r) H⟫_ℂ).re := by
    simp only [o, op_zero, sum_inner, inner_smul_left, ← ip_cn, Complex.conj_ofReal, Complex.re_sum, Complex.re_ofReal_mul]
  have e1 : m1 φ M F A = av fun π => (⟪o 0 (pm π F), pm π F⟫_ℂ).re := by
    simp only [o0, m1, GQ]; congr 1; ext π; scg p _; scg q _; /-> π : Perm (Fin 5);  p : ℕ;  x✝¹ : p ∈ range M;  q : ℕ;  x✝ : q ∈ range M  ⊢ A p q * (⟪(cn (φ p)) ((pm π) F), (cn (φ q)) ((pm π) F)⟫_ℂ).re = A p q * (⟪(cn (φ q)) ((pm π) F), (cn (φ p)) ((pm π) F)⟫_ℂ).re -/ rw [re_comm]
  have e2 : m1 φ M F (fun p q => ∑ r ∈ range M, A r p * A r q) = av fun π => (⟪o 0 (pm π F), o 0 (pm π F)⟫_ℂ).re := by
    simp only [o0, m1, GQ_sum]; congr 1; ext π; scg r hr; scg p _
    --> π : Perm (Fin 5);  r : ℕ;  hr : r ∈ range M;  p : ℕ;  x✝ : p ∈ range M
    --> ⊢ ∑ j ∈ range M, (fun i j => A r i * A r j) p j * (⟪(fun p => (cn (φ p)) ((pm π) F)) p, (fun p => (cn (φ p)) ((pm π) F)) j⟫_ℂ).re = A r p * (⟪(cn (φ p)) ((pm π) F), (cn (φ r)) (o 0 ((pm π) F))⟫_ℂ).re
    simp only [o, op_zero, map_sum, map_smul, cn_ins]
    --> ⊢ ∑ x ∈ range M, A r p * A r x * (⟪(cn (φ p)) ((pm π) F), (cn (φ x)) ((pm π) F)⟫_ℂ).re = A r p * (⟪(cn (φ p)) ((pm π) F), ∑ x ∈ range M, ∑ x_1 ∈ range M, ↑(A x x_1) • ⟪φ r, φ x⟫_ℂ • (cn (φ x_1)) ((pm π) F)⟫_ℂ).re
    rw [sum_eq_single_of_mem (M := DN 4) r hr fun q hq e => by simp [h r hr q hq, e.symm], h r hr r hr]
    --> ⊢ … = A r p * (⟪(cn (φ p)) ((pm π) F), ∑ x ∈ range M, ↑(A r x) • (if r = r then 1 else 0) • (cn (φ x)) ((pm π) F)⟫_ℂ).re
    simp only [if_true, one_smul, inner_sum, inner_smul_right, Complex.re_sum, Complex.re_ofReal_mul, mul_sum, mul_assoc]
  have e3 : m2 φ M F (fun p r => A r.1 p.1 * A p.2 r.2) = av fun π => (⟪o 0 (pm π F), o 1 (pm π F)⟫_ℂ).re := by
    simp only [o0, m2, GQ, sum_product]; congr 1; ext π
    --> π : Perm (Fin 5)
    --> ⊢ ∑ x ∈ range M, ∑ x_1 ∈ range M, ∑ x_2 ∈ range M, ∑ x_3 ∈ range M, A x_2 x * A x_1 x_3 * (⟪(cn (φ x_1)) ((cn (φ x)) ((pm π) F)), (cn (φ x_3)) ((cn (φ x_2)) ((pm π) F))⟫_ℂ).re = ∑ r ∈ range M, ∑ p ∈ range M, A r p * (⟪(cn (φ p)) ((pm π) F), (cn (φ r)) (o 1 ((pm π) F))⟫_ℂ).re
    conv_rhs => rw [sum_comm]
    --> ⊢ … = ∑ y ∈ range M, ∑ x ∈ range M, A x y * (⟪(cn (φ y)) ((pm π) F), (cn (φ x)) (o 1 ((pm π) F))⟫_ℂ).re
    scg p _; rw [sum_comm]; scg r _
    --> p : ℕ;  x✝¹ : p ∈ range M;  r : ℕ;  x✝ : r ∈ range M
    --> ⊢ ∑ x ∈ range M, ∑ x_1 ∈ range M, A r p * A x x_1 * (⟪(cn (φ x)) ((cn (φ p)) ((pm π) F)), (cn (φ x_1)) ((cn (φ r)) ((pm π) F))⟫_ℂ).re = A r p * (⟪(cn (φ p)) ((pm π) F), (cn (φ r)) (o 1 ((pm π) F))⟫_ℂ).re
    have := cn_op (0 : Fin 4); simp only [Fin.succ_zero_eq_one] at this
    --> this : ∀ (g f h : D1) (F : DN (3 + 2)), (cn h) ((op 1 g f) F) = (op 0 g f) ((cn h) F)
    simp only [o, map_sum, map_smul, this, op_zero, inner_sum, inner_smul_right, ← ip_cn', Complex.re_sum,
      Complex.re_ofReal_mul, mul_sum, mul_assoc]
  simp only [cv, ip_pm] at e1 e2 e3
  --> e1 : m1 φ M F A = av fun π => (⟪o (π 0) F, F⟫_ℂ).re
  --> e2 : (m1 φ M F fun p q => ∑ r ∈ range M, A r p * A r q) = av fun π => (⟪o (π 0) F, o (π 0) F⟫_ℂ).re
  --> e3 : (m2 φ M F fun p r => A r.1 p.1 * A p.2 r.2) = av fun π => (⟪o (π 0) F, o (π 1) F⟫_ℂ).re
  rw [m1_mul, e1, e2, e3, av_one fun i => (⟪o i F, F⟫_ℂ).re, av_one fun i => (⟪o i F, o i F⟫_ℂ).re,
    av_two fun i j => (⟪o i F, o j F⟫_ℂ).re]
  --> ⊢ 0 ≤ 5 * ((∑ i, (⟪o i F, o i F⟫_ℂ).re) / 5) + 20 * ((∑ i, ∑ j, if i = j then 0 else (⟪o i F, o j F⟫_ℂ).re) / 20) - 10 * (c * ((∑ i, (⟪o i F, F⟫_ℂ).re) / 5)) + c ^ 2 * ‖F‖ ^ 2
  have := two_re (∑ i, o i F) ((c : ℂ) • F)
  --> this : 2 * (⟪∑ i, o i F, ↑c • F⟫_ℂ).re ≤ ‖∑ i, o i F‖ ^ 2 + ‖↑c • F‖ ^ 2
  generalize o = o at this
  --> cv : ∀ (i : Fin 5) (π : Perm (Fin 5)), o✝ i ((pm π) F) = (pm π) (o✝ (π i) F)
  --> o0 : ∀ (G : DN 5) (H : DN (4 + 1)), (⟪o✝ 0 G, H⟫_ℂ).re = …
  --> e1 : m1 φ M F A = av fun π => (⟪o✝ (π 0) F, F⟫_ℂ).re
  --> e2 : (m1 φ M F fun p q => ∑ r ∈ range M, A r p * A r q) = av fun π => (⟪o✝ (π 0) F, o✝ (π 0) F⟫_ℂ).re
  --> e3 : (m2 φ M F fun p r => A r.1 p.1 * A p.2 r.2) = av fun π => (⟪o✝ (π 0) F, o✝ (π 1) F⟫_ℂ).re
  rw [norm_smul, mul_pow, Complex.norm_real, Real.norm_eq_abs, sq_abs, ← re_self, inner_smul_right,
    Complex.re_ofReal_mul] at this
  --> this : 2 * (c * (⟪∑ i, o i F, F⟫_ℂ).re) ≤ (⟪∑ i, o i F, ∑ i, o i F⟫_ℂ).re + c ^ 2 * ‖F‖ ^ 2
  simp only [Fin.sum_univ_five, inner_add_left, inner_add_right, Complex.add_re, Fin.reduceEq, if_true, if_false] at this ⊢
  linarith

def io {n} (φ : ℕ → D1) (M : ℕ) (c : (Fin n → ℕ) → ℂ) : DN n := ∑ I ∈ BX n M, c I • pp φ I
lemma pm_io (π : Perm (Fin 5)) (c) : pm π (io φ M c) = io φ M fun I => c (I ∘ π.symm) := by
  rw [io, io, ← sum_BX_pm M π fun I => c (I ∘ π.symm) • pp φ I]; /-> ⊢ (pm π) (∑ I ∈ BX 5 M, c I • pp φ I) = ∑ I ∈ BX 5 M, c ((I ∘ ⇑π) ∘ ⇑(Equiv.symm π)) • pp φ (I ∘ ⇑π) -/ simp [pm_pp, Function.comp_def]
lemma cn_io {n} (h : ON (range M) φ) {p} (hp : p ∈ range M) (c : (Fin (n + 1) → ℕ) → ℂ) :
    cn (φ p) (io φ M c) = io φ M fun I => c (Fin.cons p I) := cn_sum h hp c
lemma GQ_io {n} {ι : Type} (h : ON (range M) φ) (s : Finset ι) (A) (c : ι → (Fin n → ℕ) → ℂ) :
    GQ s A (fun k => io φ M (c k)) = ∑ I ∈ BX n M, GQ s A fun k => c k I := by
  simp only [GQ, io, (h.pp n).gram, Complex.re_sum, mul_sum, sum_comm (t := BX n M)]
def c2 (p : ℕ × ℕ) (R : Fin 3 → ℕ) : Fin 5 → ℕ := Fin.cons p.1 (Fin.cons p.2 R)
lemma sum_c2 (f : (Fin 5 → ℕ) → ℝ) : ∑ I ∈ BX 5 M, f I = ∑ R ∈ BX 3 M, ∑ p ∈ R2 M, f (c2 p R) := by
  rw [sum_comm, sum_product, sum_BX]; scg p _; rw [sum_BX]; /-> p : ℕ;  x✝ : p ∈ range M  ⊢ ∑ p_1 ∈ range M, ∑ I ∈ BX 3 M, f (Fin.cons p (Fin.cons p_1 I)) = ∑ y ∈ range M, ∑ x ∈ BX 3 M, f (c2 (p, y) x) -/ rfl
lemma m2_io (h : ON (range M) φ) (c V) :
    m2 φ M (io φ M c) V = av fun π => ∑ R ∈ BX 3 M, GQ (R2 M) V fun p => c (c2 p R ∘ π.symm) := by
  unfold m2; congr 1; ext π; rw [← GQ_io h]
  --> π : Perm (Fin 5)
  --> ⊢ (GQ (R2 M) V fun p => (cn (φ p.2)) ((cn (φ p.1)) ((pm π) (io φ M c)))) = GQ (R2 M) V fun k => io φ M fun R => c (c2 k R ∘ ⇑(Equiv.symm π))
  refine GQ_congr (fun _ _ _ _ => rfl) fun p hp => ?_
  --> p : ℕ × ℕ;  hp : p ∈ R2 M
  --> ⊢ (cn (φ p.2)) ((cn (φ p.1)) ((pm π) (io φ M c))) = io φ M fun R => c (c2 p R ∘ ⇑(Equiv.symm π))
  rw [pm_io, cn_io h (mem_product.1 hp).1, cn_io h (mem_product.1 hp).2]; /-> ⊢ (io φ M fun I => c (Fin.cons p.1 (Fin.cons p.2 I) ∘ ⇑(Equiv.symm π))) = … -/ rfl
lemma m1_io (h : ON (range M) φ) (c) (X : ℕ → ℕ → ℝ) :
    m1 φ M (io φ M c) X = m2 φ M (io φ M c) fun p r => if p.2 = r.2 then X p.1 r.1 else 0 := by
  rw [m2_io h, m1]; congr 1; ext π
  --> π : Perm (Fin 5)
  --> ⊢ (GQ (range M) X fun p => (cn (φ p)) ((pm π) (io φ M c))) = ∑ R ∈ BX 3 M, GQ (R2 M) (fun p r => if p.2 = r.2 then X p.1 r.1 else 0) fun p => c (c2 p R ∘ ⇑(Equiv.symm π))
  rw [pm_io, GQ_congr (fun _ _ _ _ => rfl) fun p hp => cn_io h hp _, GQ_io h, sum_BX, sum_comm]
  --> ⊢ (∑ y ∈ BX 3 M, ∑ x ∈ range M, GQ (range M) X fun k => c (Fin.cons k (Fin.cons x y) ∘ ⇑(Equiv.symm π))) = …
  simp only [GQ_tr, c2]
lemma m12_io (h : ON (range M) φ) (c) (X : ℕ → ℕ → ℝ) (V : ℕ × ℕ → ℕ × ℕ → ℝ) :
    5 * m1 φ M (io φ M c) X + 10 * m2 φ M (io φ M c) V = 10 * m2 φ M (io φ M c) fun p r =>
      V p r + (if p.2 = r.2 then X p.1 r.1 / 4 else 0) + if p.1 = r.1 then X p.2 r.2 / 4 else 0 := by
  rw [m2_add, m2_add, m2_swap _ fun p r => if p.2 = r.2 then X p.1 r.1 / 4 else 0,
    ← m1_io h c fun p r => X p r / 4]
  --> ⊢ … = 10 * ((m2 φ M (io φ M c) V + m1 φ M (io φ M c) fun p r => X p r / 4) + m1 φ M (io φ M c) fun p r => X p r / 4)
  simp only [div_eq_inv_mul, m1_mul]; /-> ⊢ … = 10 * (m2 φ M (io φ M c) V + 4⁻¹ * m1 φ M (io φ M c) X + 4⁻¹ * m1 φ M (io φ M c) X) -/ ring
lemma nsq_io (h : ON (range M) φ) (c : (Fin 5 → ℕ) → ℂ) : ‖io φ M c‖ ^ 2 = ∑ I ∈ BX 5 M, ‖c I‖ ^ 2 := by
  simp only [← re_self, io, (h.pp 5).gram, Complex.re_sum]

def vl (R : Fin 3 → ℕ) : ℕ := if ∀ l, R l < nV then 1 else 0
/-- The Hamiltonian, applied to a vector of coefficients. -/
def sg (V : ℕ → ℕ × ℕ → ℕ × ℕ → ℝ) (M : ℕ) (c : (Fin 5 → ℕ) → ℝ) (I : Fin 5 → ℕ) : ℝ :=
  10 * av fun π => ∑ r ∈ R2 M, V (vl (Fin.tail (Fin.tail (I ∘ π)))) (I (π 0), I (π 1)) r *
    c (c2 r (Fin.tail (Fin.tail (I ∘ π))) ∘ π.symm)
lemma sg_sum (V) (c d : (Fin 5 → ℕ) → ℝ) : ∑ I ∈ BX 5 M, c I * sg V M d I = 10 * av fun π => ∑ R ∈ BX 3 M,
    ∑ p ∈ R2 M, ∑ r ∈ R2 M, c (c2 p R ∘ π.symm) * V (vl R) p r * d (c2 r R ∘ π.symm) := by
  simp only [sg, mul_left_comm _ (10 : ℝ), ← mul_sum (a := (10 : ℝ))]; congr 1
  --> ⊢ (∑ i ∈ BX 5 M, c i * av fun π => ∑ r ∈ R2 M, V (vl (Fin.tail (Fin.tail (i ∘ ⇑π)))) (i (π 0), i (π 1)) r * d (c2 r (Fin.tail (Fin.tail (i ∘ ⇑π))) ∘ ⇑(Equiv.symm π))) = …
  simp only [← av_mul, ← av_sum]; congr 1; ext π
  --> π : Perm (Fin 5)  ⊢ ∑ i ∈ BX 5 M, c i * … = …
  rw [← sum_BX_pm M π.symm, sum_c2]; scg R _; scg p _
  --> R : Fin 3 → ℕ;  x✝¹ : R ∈ BX 3 M;  p : ℕ × ℕ;  x✝ : p ∈ R2 M
  --> ⊢ c (c2 p R ∘ ⇑(Equiv.symm π)) * ∑ r ∈ R2 M, V (vl (Fin.tail (Fin.tail ((c2 p R ∘ ⇑(Equiv.symm π)) ∘ ⇑π)))) ((c2 p R ∘ ⇑(Equiv.symm π)) (π 0), (c2 p R ∘ ⇑(Equiv.symm π)) (π 1)) r * d (c2 r (Fin.tail (Fin.tail ((c2 p R ∘ ⇑(Equiv.symm π)) ∘ ⇑π))) ∘ ⇑(Equiv.symm π)) = …
  simp only [Function.comp_assoc, symm_comp_self, Function.comp_id, Function.comp_apply, symm_apply_apply,
    mul_sum, mul_assoc]
  --> ⊢ ∑ i ∈ R2 M, c (c2 p R ∘ ⇑(Equiv.symm π)) * (V (vl (Fin.tail (Fin.tail (c2 p R)))) (c2 p R 0, c2 p R 1) i * d (c2 i (Fin.tail (Fin.tail (c2 p R))) ∘ ⇑(Equiv.symm π))) = ∑ x ∈ R2 M, c (c2 p R ∘ ⇑(Equiv.symm π)) * (V (vl R) p x * d (c2 x R ∘ ⇑(Equiv.symm π)))
  rfl
lemma sg_symm {V : ℕ → ℕ × ℕ → ℕ × ℕ → ℝ} (h : ∀ R, ∀ p ∈ R2 M, ∀ r ∈ R2 M, V (vl R) p r = V (vl R) r p) (c d) :
    ∑ I ∈ BX 5 M, c I * sg V M d I = ∑ I ∈ BX 5 M, d I * sg V M c I := by
  simp only [sg_sum]; congr 2; ext π; scg R _; rw [sum_comm]; scg p hp; scg r hr; rw [h R p hp r hr]; /-> π : Perm (Fin 5);  R : Fin 3 → ℕ;  x✝ : R ∈ BX 3 M;  p : ℕ × ℕ;  hp : p ∈ R2 M;  r : ℕ × ℕ;  hr : r ∈ R2 M  ⊢ c (c2 r R ∘ ⇑(Equiv.symm π)) * V (vl R) r p * d (c2 p R ∘ ⇑(Equiv.symm π)) = d (c2 p R ∘ ⇑(Equiv.symm π)) * V (vl R) r p * c (c2 r R ∘ ⇑(Equiv.symm π)) -/ ring
def AntiC (c : (Fin 5 → ℕ) → ℝ) : Prop :=
  ∀ i j : Fin 5, i ≠ j → (i.val < 3 ↔ j.val < 3) → ∀ I, c (I ∘ swap i j) = -c I
lemma AntiC.sg {c} (h : AntiC c) (V M) : AntiC (sg V M c) := by
  intro i j ij e I
  --> i j : Fin 5;  ij : i ≠ j;  e : ↑i < 3 ↔ ↑j < 3;  I : Fin 5 → ℕ
  --> ⊢ HH.sg V M c (I ∘ ⇑(swap i j)) = -HH.sg V M c I
  simp only [HH.sg, av, ← mul_neg, ← neg_div, ← sum_neg_distrib]; congr 2
  --> ⊢ ∑ x, ∑ r ∈ R2 M, V (vl (Fin.tail (Fin.tail ((I ∘ ⇑(swap i j)) ∘ ⇑x)))) ((I ∘ ⇑(swap i j)) (x 0), (I ∘ ⇑(swap i j)) (x 1)) r * c (c2 r (Fin.tail (Fin.tail ((I ∘ ⇑(swap i j)) ∘ ⇑x))) ∘ ⇑(Equiv.symm x)) = ∑ x, ∑ x_1 ∈ R2 M, V (vl (Fin.tail (Fin.tail (I ∘ ⇑x)))) (I (x 0), I (x 1)) x_1 * -c (c2 x_1 (Fin.tail (Fin.tail (I ∘ ⇑x))) ∘ ⇑(Equiv.symm x))
  refine Fintype.sum_equiv (Equiv.mulLeft (swap i j)) _ _ fun π => ?_
  --> π : Perm (Fin 5)  ⊢ (long)
  scg r _; rw [← neg_neg (c _), ← h i j ij e]; /-> r : ℕ × ℕ;  x✝ : r ∈ R2 M  ⊢ (long) -/ rfl
lemma AntiC.vec {c} (h : AntiC c) (a b x d e) : c ![b, a, x, d, e] = -c ![a, b, x, d, e] ∧
    c ![a, x, b, d, e] = -c ![a, b, x, d, e] ∧ c ![a, b, x, e, d] = -c ![a, b, x, d, e] := by
  refine ⟨.trans ?_ (h 0 1 (by decide) (by decide) _), .trans ?_ (h 1 2 (by decide) (by decide) _),
    .trans ?_ (h 3 4 (by decide) (by decide) _)⟩ <;> congr 1 <;> funext i <;> fin_cases i <;> rfl
lemma sort2 (g : ℕ → ℕ → ℝ) (h : ∀ a b, g b a = g a b) (h0 : ∀ a, g a a = 0) (n) :
    ∑ a ∈ range n, ∑ b ∈ range n, g a b = 2 * ∑ b ∈ range n, ∑ a ∈ range b, g a b := by
  induction n with
  --> ⊢ ∑ a ∈ range 0, ∑ b ∈ range 0, g a b = 2 * ∑ b ∈ range 0, ∑ a ∈ range b, g a b
  | zero => simp
  --> ih : ∑ a ∈ range n, ∑ b ∈ range n, g a b = 2 * ∑ b ∈ range n, ∑ a ∈ range b, g a b
  --> ⊢ ∑ a ∈ range (n + 1), ∑ b ∈ range (n + 1), g a b = 2 * ∑ b ∈ range (n + 1), ∑ a ∈ range b, g a b
  | succ n ih => simp only [sum_range_succ, sum_add_distrib, ih, h0, fun a => h a n]; /-> ⊢ 2 * ∑ b ∈ range n, ∑ a ∈ range b, g a b + ∑ x ∈ range n, g x n + (∑ x ∈ range n, g x n + 0) = 2 * (∑ b ∈ range n, ∑ a ∈ range b, g a b + ∑ x ∈ range n, g x n) -/ ring
lemma sort3 (g : ℕ → ℕ → ℕ → ℝ) (h : ∀ a b c, g b a c = g a b c) (h' : ∀ a b c, g a c b = g a b c)
    (h0 : ∀ a c, g a a c = 0) (n) : ∑ a ∈ range n, ∑ b ∈ range n, ∑ c ∈ range n, g a b c =
      6 * ∑ c ∈ range n, ∑ b ∈ range c, ∑ a ∈ range b, g a b c := by
  induction n with
  --> ⊢ ∑ a ∈ range 0, ∑ b ∈ range 0, ∑ c ∈ range 0, g a b c = 6 * ∑ c ∈ range 0, …
  | zero => simp
  | succ n ih =>
    --> ih : ∑ a ∈ range n, ∑ b ∈ range n, ∑ c ∈ range n, g a b c = 6 * ∑ c ∈ range n, ∑ b ∈ range c, ∑ a ∈ range b, g a b c
    --> ⊢ ∑ a ∈ range (n + 1), ∑ b ∈ range (n + 1), ∑ c ∈ range (n + 1), g a b c = 6 * ∑ c ∈ range (n + 1), …
    have s := sort2 (fun a b => g a b n) (fun _ _ => h _ _ _) (fun _ => h0 _ _) n
    --> s : ∑ a ∈ range n, ∑ b ∈ range n, g a b n = 2 * ∑ b ∈ range n, ∑ a ∈ range b, g a b n
    have s1 : ∑ a ∈ range n, ∑ b ∈ range n, g a n b = _ := Eq.trans (by scg a _; scg b _; rw [h']) s
    --> s1 : ∑ a ∈ range n, ∑ b ∈ range n, g a n b = 2 * ∑ b ∈ range n, ∑ a ∈ range b, g a b n
    have s2 : ∑ a ∈ range n, ∑ b ∈ range n, g n a b = _ := Eq.trans (by scg a _; scg b _; rw [h]) s1
    --> s2 : ∑ a ∈ range n, ∑ b ∈ range n, g n a b = 2 * ∑ b ∈ range n, ∑ a ∈ range b, g a b n
    have z1 (a) : g n a n = 0 := by rw [h', h0]
    have z2 (a) : g a n n = 0 := by rw [h, z1]
    simp only [sum_range_succ, sum_add_distrib, ih, h0, z1, z2, s, s1, s2, sum_const_zero]; /-> ⊢ 6 * ∑ c ∈ range n, … + 2 * ∑ b ∈ range n, ∑ a ∈ range b, g a b n + (2 * ∑ b ∈ range n, ∑ a ∈ range b, g a b n + 0) + (2 * ∑ b ∈ range n, ∑ a ∈ range b, g a b n + 0 + 0) = 6 * (∑ c ∈ range n, ∑ b ∈ range c, ∑ a ∈ range b, g a b c + ∑ b ∈ range n, ∑ a ∈ range b, g a b n) -/ ring
lemma sort5 {c c'} (h : AntiC c) (h' : AntiC c') (M) : ∑ I ∈ BX 5 M, c I * c' I =
    12 * ∑ e ∈ range M, ∑ d ∈ range e, ∑ x ∈ range M, ∑ b ∈ range x, ∑ a ∈ range b,
      c ![a, b, x, d, e] * c' ![a, b, x, d, e] := by
  have : ∑ I ∈ BX 5 M, c I * c' I = ∑ p ∈ R2 M, ∑ a ∈ range M, ∑ b ∈ range M, ∑ x ∈ range M,
      c ![a, b, x, p.1, p.2] * c' ![a, b, x, p.1, p.2] := by
    simp only [sum_comm (s := R2 M)]; simp only [sum_BX, sum_BX0, sum_product]; /-> ⊢ ∑ x ∈ range M, ∑ x_1 ∈ range M, ∑ x_2 ∈ range M, ∑ x_3 ∈ range M, ∑ x_4 ∈ range M, c (Fin.cons x (Fin.cons x_1 (Fin.cons x_2 (Fin.cons x_3 (Fin.cons x_4 ![]))))) * c' (Fin.cons x (Fin.cons x_1 (Fin.cons x_2 (Fin.cons x_3 (Fin.cons x_4 ![]))))) = ∑ x ∈ range M, ∑ x_1 ∈ range M, ∑ x_2 ∈ range M, ∑ x_3 ∈ range M, ∑ x_4 ∈ range M, c ![x, x_1, x_2, x_3, x_4] * c' ![x, x_1, x_2, x_3, x_4] -/ rfl
  rw [this, sum_product, sort2, show (12 : ℝ) = 2 * 6 by norm_num, mul_assoc]
  --> ⊢ 2 * ∑ b ∈ range M, ∑ a ∈ range b, ∑ a_1 ∈ range M, ∑ b_1 ∈ range M, ∑ x ∈ range M, c ![a_1, b_1, x, (a, b).1, (a, b).2] * c' ![a_1, b_1, x, (a, b).1, (a, b).2] = 2 * (6 * …)
  · congr 1; rw [mul_sum]; scg e _; rw [mul_sum]; scg d _
    --> e : ℕ;  x✝¹ : e ∈ range M;  d : ℕ;  x✝ : d ∈ range e
    --> ⊢ ∑ a ∈ range M, ∑ b ∈ range M, ∑ x ∈ range M, c ![a, b, x, (d, e).1, (d, e).2] * c' ![a, b, x, (d, e).1, (d, e).2] = 6 * …
    refine sort3 _ (fun a b x => ?_) (fun a b x => ?_) (fun a x => ?_) M
    --> a b x : ℕ  ⊢ c ![b, a, x, (d, e).1, (d, e).2] * c' ![b, a, x, (d, e).1, (d, e).2] = …
    · simp only [(h.vec a b x d e).1, (h'.vec a b x d e).1, neg_mul_neg]
    --> a b x : ℕ  ⊢ c ![a, x, b, (d, e).1, (d, e).2] * c' ![a, x, b, (d, e).1, (d, e).2] = …
    · simp only [(h.vec a b x d e).2.1, (h'.vec a b x d e).2.1, neg_mul_neg]
    --> a x : ℕ  ⊢ c ![a, a, x, (d, e).1, (d, e).2] * c' ![a, a, x, (d, e).1, (d, e).2] = 0
    · simp only [CharZero.eq_neg_self_iff.1 (h.vec a a x d e).1, zero_mul]
  --> ⊢ ∀ (a b : ℕ), ∑ a_1 ∈ range M, ∑ b_1 ∈ range M, ∑ x ∈ range M, c ![a_1, b_1, x, (b, a).1, (b, a).2] * c' ![a_1, b_1, x, (b, a).1, (b, a).2] = ∑ a_1 ∈ range M, ∑ b_1 ∈ range M, ∑ x ∈ range M, c ![a_1, b_1, x, (a, b).1, (a, b).2] * c' ![a_1, b_1, x, (a, b).1, (a, b).2]
  · intro d e; scg a _; scg b _; scg x _
    --> d e a : ℕ;  x✝² : a ∈ range M;  b : ℕ;  x✝¹ : b ∈ range M;  x : ℕ;  x✝ : x ∈ range M
    --> ⊢ c ![a, b, x, (e, d).1, (e, d).2] * c' ![a, b, x, (e, d).1, (e, d).2] = c ![a, b, x, (d, e).1, (d, e).2] * c' ![a, b, x, (d, e).1, (d, e).2]
    simp only [(h.vec a b x d e).2.2, (h'.vec a b x d e).2.2, neg_mul_neg]
  --> ⊢ ∀ (a : ℕ), ∑ a_1 ∈ range M, ∑ b ∈ range M, ∑ x ∈ range M, c ![a_1, b, x, (a, a).1, (a, a).2] * c' ![a_1, b, x, (a, a).1, (a, a).2] = 0
  · intro d; /-> d : ℕ  ⊢ ∑ a ∈ range M, ∑ b ∈ range M, ∑ x ∈ range M, c ![a, b, x, (d, d).1, (d, d).2] * c' ![a, b, x, (d, d).1, (d, d).2] = 0 -/ simp only [fun a b x => CharZero.eq_neg_self_iff.1 (h.vec a b x d d).2.2, zero_mul, sum_const_zero]

def av2 (t a b c d e : ℕ) : ℝ := (as2 t a b c d e : ℝ) - 33554432
lemma av2_swap (t a b c d e) : av2 t a b c e d = -av2 t a b c d e := by
  have : as2 t a b c e d + as2 t a b c d e = 67108864 := by unfold as2; /-> ⊢ ((if e < d then min (raw t a b c e d) 67108864 else if d < e then 67108864 - raw t a b c d e else 33554432) + if d < e then min (raw t a b c d e) 67108864 else if e < d then 67108864 - raw t a b c e d else 33554432) = 67108864 -/ split_ifs <;> omega
  have := congrArg (Nat.cast : ℕ → ℝ) this
  --> this : ↑(as2 t a b c e d + as2 t a b c d e) = ↑67108864
  push_cast at this; unfold av2; /-> this : ↑(as2 t a b c e d) + ↑(as2 t a b c d e) = 67108864  ⊢ ↑(as2 t a b c e d) - 33554432 = -(↑(as2 t a b c d e) - 33554432) -/ linarith
lemma vec_eq (t a b c d e) : vec t a b c d e =
    (if a < b ∧ b < c then av2 t a b c d e else 0) + (if c < a ∧ a < b then av2 t c a b d e else 0) +
    (if b < c ∧ c < a then av2 t b c a d e else 0) - (if a < c ∧ c < b then av2 t a c b d e else 0) -
    (if b < a ∧ a < c then av2 t b a c d e else 0) - (if c < b ∧ b < a then av2 t c b a d e else 0) := by
  have s := fun a b c => av2_swap t a b c d e
  --> s : ∀ (a b c : ℕ), av2 t a b c e d = -av2 t a b c d e
  have z : ((33554432 : ℕ) : ℝ) - 33554432 = 0 := by norm_num
  simp only [vec, as5, as3, apply_ite fun n : ℕ => (n : ℝ) - 33554432, z, ← av2.eq_1, s]
  --> ⊢ (if a < b then if b < c then av2 t a b c d e else if c < a then av2 t c a b d e else if a < c ∧ c < b then -av2 t a c b d e else 0 else if b < a then if a < c then -av2 t b a c d e else if c < b then -av2 t c b a d e else … else 0) = (((((if a < b ∧ b < c then av2 t a b c d e else 0) + if c < a ∧ a < b then av2 t c a b d e else 0) + if b < c ∧ c < a then av2 t b c a d e else 0) - …) - …) - …
  clear s z; grind
lemma vec_ab (t a b c d e) : vec t b a c d e = -vec t a b c d e := by simp only [vec_eq]; ring
lemma vec_bc (t a b c d e) : vec t a c b d e = -vec t a b c d e := by simp only [vec_eq]; ring
lemma vec_de (t a b c d e) : vec t a b c e d = -vec t a b c d e := by
  have n (p : Prop) [Decidable p] (x : ℝ) : (if p then -x else 0) = -if p then x else 0 := by split_ifs <;> simp
  simp only [vec_eq, fun a b c => av2_swap t a b c d e, n]; ring
def vc5 (t : ℕ) (I : Fin 5 → ℕ) : ℝ := vec t (I 0) (I 1) (I 2) (I 3) (I 4)
lemma vc5_anti (t) : AntiC (vc5 t) := by
  intro i j ij e I
  --> i j : Fin 5;  ij : i ≠ j;  e : ↑i < 3 ↔ ↑j < 3;  I : Fin 5 → ℕ  ⊢ vc5 t (I ∘ ⇑(swap i j)) = -vc5 t I
  have ac (a b c d e) : vec t c b a d e = -vec t a b c d e := by simp only [vec_eq]; ring
  fin_cases i <;> fin_cases j <;> simp at ij e <;> simp [vc5, swap_apply_def] <;>
    first | with_reducible exact vec_ab .. | with_reducible exact vec_bc .. | with_reducible exact vec_de .. | exact ac ..
def lv (t y a b c r s : ℕ) : ℝ :=
  if y = 0 then vec t r s c a b else if y = 1 then vec t r a b s c else vec t a b c r s
def DT (V : ℕ → ℕ × ℕ → ℕ × ℕ → ℝ) (M t y p q a b c : ℕ) : ℝ :=
  ∑ r ∈ R2 M, V (val a b c) (p, q) r * lv t y a b c r.1 r.2
lemma sg_vec {V : ℕ → ℕ × ℕ → ℕ × ℕ → ℝ}
    (hV : ∀ u < 2, ∀ p ∈ R2 M, ∀ r ∈ R2 M, V u p r = V u (p.2, p.1) (r.2, r.1)) (t) {a b c d e}
    (h : a < M ∧ b < M ∧ c < M ∧ d < M ∧ e < M) :
    sg V M (vc5 t) ![a, b, c, d, e] = DT V M t 0 a b d e c - DT V M t 0 a c d e b + DT V M t 0 b c d e a +
      DT V M t 2 d e a b c + DT V M t 1 a d b c e - DT V M t 1 b d a c e + DT V M t 1 c d a b e -
      DT V M t 1 a e b c d + DT V M t 1 b e a c d - DT V M t 1 c e a b d := by
  have hI (i) : ![a, b, c, d, e] i < M := by fin_cases i <;> simp [h]
  generalize eI : ![a, b, c, d, e] = I at hI
  --> I : Fin (Nat.succ 0).succ.succ.succ.succ → ℕ;  eI : ![a, b, c, d, e] = I
  --> hI : ∀ (i : Fin (Nat.succ 0).succ.succ.succ.succ), I i < M  ⊢ sg V M (vc5 t) I = …
  let f (i j : Fin 5) := ∑ r ∈ R2 M, V (if ∀ l, l ≠ i → l ≠ j → I l < nV then 1 else 0) (I i, I j) r *
    vc5 t fun l => if l = i then r.1 else if l = j then r.2 else I l
  have e1 : sg V M (vc5 t) I = 10 * av fun π => f (π 0) (π 1) := by
    unfold sg; congr 2; ext π; scg r _; congr 2
    --> π : Perm (Fin 5);  r : ℕ × ℕ;  x✝ : r ∈ R2 M
    --> ⊢ vl (Fin.tail (Fin.tail (I ∘ ⇑π))) = if ∀ (l : Fin 5), l ≠ π 0 → l ≠ π 1 → I l < nV then 1 else 0
    · refine if_congr ?_ rfl rfl
      --> ⊢ (∀ (l : Fin 3), Fin.tail (Fin.tail (I ∘ ⇑π)) l < nV) ↔ ∀ (l : Fin 5), l ≠ π 0 → l ≠ π 1 → I l < nV
      conv_rhs => rw [← π.forall_congr_right]
      --> ⊢ (∀ (l : Fin 3), Fin.tail (Fin.tail (I ∘ ⇑π)) l < nV) ↔ ∀ (a : Fin 5), π a ≠ π 0 → π a ≠ π 1 → I (π a) < nV
      simp [Fin.forall_fin_succ, Fin.tail]
    --> π : Perm (Fin 5);  r : ℕ × ℕ;  x✝ : r ∈ R2 M
    --> ⊢ c2 r (Fin.tail (Fin.tail (I ∘ ⇑π))) ∘ ⇑(Equiv.symm π) = fun l => if l = π 0 then r.1 else if l = π 1 then r.2 else I l
    · funext l; obtain ⟨l, rfl⟩ := π.surjective l
      --> l : Fin 5
      --> ⊢ (c2 r (Fin.tail (Fin.tail (I ∘ ⇑π))) ∘ ⇑(Equiv.symm π)) (π l) = if π l = π 0 then r.1 else if π l = π 1 then r.2 else I (π l)
      simp only [Function.comp_apply, symm_apply_apply, π.injective.eq_iff]
      --> ⊢ c2 r (Fin.tail (Fin.tail (I ∘ ⇑π))) l = if l = 0 then r.1 else if l = 1 then r.2 else I (π l)
      fin_cases l <;> rfl
  have e2 (i j) (ij : j < i) : f i j = f j i := by
    simp only [f]; rw [sum_R2_swap]; scg r hr
    --> r : ℕ × ℕ;  hr : r ∈ R2 M
    --> ⊢ (V (if ∀ (l : Fin 5), l ≠ i → l ≠ j → I l < nV then 1 else 0) (I i, I j) (r.2, r.1) * vc5 t fun l => if l = i then (r.2, r.1).1 else if l = j then (r.2, r.1).2 else I l) = V (if ∀ (l : Fin 5), l ≠ j → l ≠ i → I l < nV then 1 else 0) (I j, I i) r * vc5 t fun l => if l = j then r.1 else if l = i then r.2 else I l
    rw [hV _ (by split_ifs <;> omega) (I j, I i) (by simp [hI]) r hr]; congr 2
    --> ⊢ … = if … then 1 else 0
    · exact if_congr (forall_congr' fun _ => imp.swap) rfl rfl
    --> ⊢ (fun l => …) = …
    · funext l; /-> l : Fin 5  ⊢ (if l = i then (r.2, r.1).1 else if l = j then (r.2, r.1).2 else I l) = … -/ split_ifs <;> first | rfl | omega
  have e3 (i j) (s : ℝ) (y x1 x2 x3) (h1 : (∀ l, l ≠ i → l ≠ j → I l < nV) ↔ x1 < nV ∧ x2 < nV ∧ x3 < nV)
      (h2 : ∀ r u, vc5 t (fun l => if l = i then r else if l = j then u else I l) = s * lv t y x1 x2 x3 r u) :
      f i j = s * DT V M t y (I i) (I j) x1 x2 x3 := by
    rw [DT, mul_sum]; scg r _; rw [h2, if_congr h1 rfl rfl, Numerics.val]; /-> r : ℕ × ℕ;  x✝ : r ∈ R2 M  ⊢ V (if x1 < nV ∧ x2 < nV ∧ x3 < nV then 1 else 0) (I i, I j) r * (s * lv t y x1 x2 x3 r.1 r.2) = s * (V (if x1 < nV ∧ x2 < nV ∧ x3 < nV then 1 else 0) (I i, I j) r * lv t y x1 x2 x3 r.1 r.2) -/ ring
  rw [e1, av_two]
  --> ⊢ 10 * ((∑ i, ∑ j, if i = j then 0 else f i j) / 20) = …
  clear_value f
  simp only [Fin.sum_univ_five, Fin.reduceEq, if_true, if_false]
  --> ⊢ 10 * ((0 + f 0 1 + f 0 2 + f 0 3 + f 0 4 + (f 1 0 + 0 + f 1 2 + f 1 3 + f 1 4) + (f 2 0 + f 2 1 + 0 + f 2 3 + f 2 4) + (f 3 0 + f 3 1 + f 3 2 + 0 + f 3 4) + (f 4 0 + f 4 1 + f 4 2 + f 4 3 + 0)) / 20) = …
  simp (disch := decide) only [e2]
  --> ⊢ 10 * ((0 + f 0 1 + f 0 2 + f 0 3 + f 0 4 + (f 0 1 + 0 + f 1 2 + f 1 3 + f 1 4) + (f 0 2 + f 1 2 + 0 + f 2 3 + f 2 4) + (f 0 3 + f 1 3 + f 2 3 + 0 + f 3 4) + (f 0 4 + f 1 4 + f 2 4 + f 3 4 + 0)) / 20) = …
  rw [e3 0 1 1 0 d e c, e3 0 2 (-1) 0 d e b, e3 1 2 1 0 d e a, e3 3 4 1 2 a b c, e3 0 3 1 1 b c e,
    e3 1 3 (-1) 1 a c e, e3 2 3 1 1 a b e, e3 0 4 (-1) 1 b c d, e3 1 4 1 1 a c d, e3 2 4 (-1) 1 a b d]
  all_goals clear e1 e2 e3 hI hV h; subst eI
  · simp; ring
  --> ⊢ (∀ (l : Fin (Nat.succ 0).succ.succ.succ.succ), l ≠ 2 → l ≠ 4 → ![a, b, c, d, e] l < nV) ↔ a < nV ∧ b < nV ∧ d < nV
  all_goals first
    | (intro r u; simp [vc5, lv, fun a b c => vec_de t a b c u d]; try (simp only [vec_eq]; ring))
    | (simp [Fin.forall_fin_succ]; try omega)
end Config

/-! ## The finite problem: sums of squares and Temple's inequality -/
section Finite
open Equiv Numerics

def VP (t : ℕ) (p r : ℕ × ℕ) : ℝ := vP t p.1 p.2 r.1 r.2
def HP (t : ℕ) (p r : ℕ × ℕ) : ℝ := hP t p.1 p.2 r.1 r.2
lemma mem_R2 {M} {p : ℕ × ℕ} (h : p ∈ R2 M) : p.1 < M ∧ p.2 < M := by simpa using h
lemma vl_lt (R) : vl R < 2 := by unfold vl; /-> ⊢ (if ∀ (l : Fin 3), R l < nV then 1 else 0) < 2 -/ split_ifs <;> omega
def chg (I : Fin 5 → ℕ) : ℕ := (∑ i, sk (I i)) % 14
lemma vec_zero {t a b c d e} (P : ℕ → Prop) (w : ℕ → ℕ)
    (h : ∀ a b c d e, P (w a + w b + w c + w d + w e) → raw t a b c d e = 33554432)
    (hp : P (w a + w b + w c + w d + w e)) : vec t a b c d e = 0 := by
  have z (x y u) (e' : w a + w b + w c = w x + w y + w u) : av2 t x y u d e = 0 := by
    rw [e'] at hp
    --> hp : P (w x + w y + w u + w d + w e)
    simp [av2, as2, h x y u d e hp, h x y u e d (by rwa [add_right_comm])]
  simp (disch := omega) only [vec_eq, z, ite_self]; /-> ⊢ 0 + 0 + 0 - 0 - 0 - 0 = 0 -/ simp
lemma vec0_zero {a b c d e} (h : (sk a + sk b + sk c + sk d + sk e) % 14 ≠ 8) : vec 0 a b c d e = 0 :=
  vec_zero (· % 14 ≠ 8) sk (fun a b c d e h => by simp [raw, h]) h
variable [FF] {φ : ℕ → D1}
lemma sum_blk {g} (hg : g < 14) (f : ℕ × ℕ → ℝ) (h : ∀ p ∈ R2 nM, sk2 p.1 p.2 ≠ g → f p = 0) :
    ∑ p ∈ R2 nM, f p = ∑ m ∈ range (nL g), f (lp1 g m, lp2 g m) := by
  have A (m) (h : m ∈ range (nL g)) := F36 g hg m (mem_range.1 h)
  --> A : ∀ m ∈ range (nL g), lp1 g m < nM ∧ lp2 g m < nM ∧ sk2 (lp1 g m) (lp2 g m) = g ∧ lix (lp1 g m) (lp2 g m) = m
  refine (sum_of_injOn (fun m => (lp1 g m, lp2 g m)) (fun a ha b hb e => ?_) (fun m hm => by simp [A m hm])
    (fun p hp e => h p hp fun e' => e ?_) fun _ _ => rfl).symm
  --> a : ℕ;  ha : a ∈ ↑(range (nL g));  b : ℕ;  hb : b ∈ ↑(range (nL g))
  --> e : (fun m => (lp1 g m, lp2 g m)) a = (fun m => (lp1 g m, lp2 g m)) b  ⊢ a = b
  · rw [Prod.mk.injEq] at e; /-> e : lp1 g a = lp1 g b ∧ lp2 g a = lp2 g b -/ rw [← (A a ha).2.2.2, e.1, e.2, (A b hb).2.2.2]
  --> p : ℕ × ℕ;  hp : p ∈ R2 nM;  e : p ∉ (fun m => (lp1 g m, lp2 g m)) '' ↑(range (nL g))
  --> e' : sk2 p.1 p.2 = g  ⊢ p ∈ (fun m => (lp1 g m, lp2 g m)) '' ↑(range (nL g))
  · have := F35 _ (mem_R2 hp).1 _ (mem_R2 hp).2
    --> this : lix p.1 p.2 < nL (sk2 p.1 p.2) ∧ lp1 (sk2 p.1 p.2) (lix p.1 p.2) = p.1 ∧ lp2 (sk2 p.1 p.2) (lix p.1 p.2) = p.2 ∧ (sk p.1 + sk (pbar p.1)) % 14 = 0 ∧ (nV ≤ p.1 ∨ pbar p.1 < nV)
    subst e'; exact ⟨lix p.1 p.2, by simp [this], by simp only [this]⟩
lemma HP_zero {t p r} (ht : t < 2) (hp : p ∈ R2 nM) (hr : r ∈ R2 nM) (h : sk2 p.1 p.2 ≠ sk2 r.1 r.2) : HP t p r = 0 := by
  have := F37 t ht _ (mem_R2 hp).1 _ (mem_R2 hp).2 _ (mem_R2 hr).1 _ (mem_R2 hr).2
  --> this : if sk2 p.1 p.2 = sk2 r.1 r.2 then 16777216 * hP t p.1 p.2 r.1 r.2 + 134217728 = ↑(hN t p.1 p.2 (lix r.1 r.2)) ∧ hN t p.1 p.2 (lix r.1 r.2) = hN t r.1 r.2 (lix p.1 p.2) ∧ hN t p.1 p.2 (lix r.1 r.2) = hN t p.2 p.1 (lix r.2 r.1) ∧ hN t p.1 p.2 (lix r.1 r.2) = hN t (pbar p.1) (pbar p.2) (lix (pbar r.1) (pbar r.2)) else hP t p.1 p.2 r.1 r.2 = 0
  rwa [if_neg h] at this
lemma pbar_inv : ∀ p < nM, pbar p < nM ∧ pbar (pbar p) = p := fun p h => by have := F5.2.2 p h; /-> this : po p < nX ∧ ipo (po p) = p ∧ pbar p < nM ∧ po (pbar p) = obar (po p) ∧ pbar (pbar p) = p ∧ osg (po p % 7) (po p / 7) = 0  ⊢ pbar p < nM ∧ pbar (pbar p) = p -/ tauto
lemma pbar_sk {p} (h : p < nM) : (sk p + sk (pbar p)) % 14 = 0 := (F35 p h p h).2.2.2.1
lemma HP_sym {t p r} (ht : t < 2) (hp : p ∈ R2 nM) (hr : r ∈ R2 nM) : HP t p r = HP t r p ∧
    HP t p r = HP t (p.2, p.1) (r.2, r.1) ∧ HP t p r = HP t (pbar p.1, pbar p.2) (pbar r.1, pbar r.2) := by
  obtain ⟨a, b⟩ := mem_R2 hp; obtain ⟨c, d⟩ := mem_R2 hr
  --> a : p.1 < nM;  b : p.2 < nM;  c : r.1 < nM;  d : r.2 < nM
  have h0 := F37 t ht _ a _ b _ c _ d
  --> h0 : if sk2 p.1 p.2 = sk2 r.1 r.2 then 16777216 * hP t p.1 p.2 r.1 r.2 + 134217728 = ↑(hN t p.1 p.2 (lix r.1 r.2)) ∧ hN t p.1 p.2 (lix r.1 r.2) = hN t r.1 r.2 (lix p.1 p.2) ∧ hN t p.1 p.2 (lix r.1 r.2) = hN t p.2 p.1 (lix r.2 r.1) ∧ hN t p.1 p.2 (lix r.1 r.2) = hN t (pbar p.1) (pbar p.2) (lix (pbar r.1) (pbar r.2)) else hP t p.1 p.2 r.1 r.2 = 0
  have h1 := F37 t ht _ c _ d _ a _ b
  --> h1 : if sk2 r.1 r.2 = sk2 p.1 p.2 then 16777216 * hP t r.1 r.2 p.1 p.2 + 134217728 = ↑(hN t r.1 r.2 (lix p.1 p.2)) ∧ hN t r.1 r.2 (lix p.1 p.2) = hN t p.1 p.2 (lix r.1 r.2) ∧ hN t r.1 r.2 (lix p.1 p.2) = hN t r.2 r.1 (lix p.2 p.1) ∧ hN t r.1 r.2 (lix p.1 p.2) = hN t (pbar r.1) (pbar r.2) (lix (pbar p.1) (pbar p.2)) else hP t r.1 r.2 p.1 p.2 = 0
  have h2 := F37 t ht _ b _ a _ d _ c
  --> h2 : if sk2 p.2 p.1 = sk2 r.2 r.1 then 16777216 * hP t p.2 p.1 r.2 r.1 + 134217728 = ↑(hN t p.2 p.1 (lix r.2 r.1)) ∧ hN t p.2 p.1 (lix r.2 r.1) = hN t r.2 r.1 (lix p.2 p.1) ∧ hN t p.2 p.1 (lix r.2 r.1) = hN t p.1 p.2 (lix r.1 r.2) ∧ hN t p.2 p.1 (lix r.2 r.1) = hN t (pbar p.2) (pbar p.1) (lix (pbar r.2) (pbar r.1)) else hP t p.2 p.1 r.2 r.1 = 0
  have h3 := F37 t ht _ (pbar_inv _ a).1 _ (pbar_inv _ b).1 _ (pbar_inv _ c).1 _ (pbar_inv _ d).1
  have := pbar_sk a; have := pbar_sk b; have := pbar_sk c; have := pbar_sk d
  --> this✝² : (sk p.1 + sk (pbar p.1)) % 14 = 0;  this✝¹ : (sk p.2 + sk (pbar p.2)) % 14 = 0
  --> this✝ : (sk r.1 + sk (pbar r.1)) % 14 = 0;  this : (sk r.2 + sk (pbar r.2)) % 14 = 0
  unfold HP
  --> ⊢ hP t p.1 p.2 r.1 r.2 = hP t r.1 r.2 p.1 p.2 ∧ hP t p.1 p.2 r.1 r.2 = hP t (p.2, p.1).1 (p.2, p.1).2 (r.2, r.1).1 (r.2, r.1).2 ∧ hP t p.1 p.2 r.1 r.2 = hP t (pbar p.1, pbar p.2).1 (pbar p.1, pbar p.2).2 (pbar r.1, pbar r.2).1 (pbar r.1, pbar r.2).2
  by_cases e : sk2 p.1 p.2 = sk2 r.1 r.2
  --> e : sk2 p.1 p.2 = sk2 r.1 r.2
  · rw [if_pos (by unfold sk2 at e ⊢; omega)] at h0 h1 h2 h3
    --> h0 : 16777216 * hP t p.1 p.2 r.1 r.2 + 134217728 = ↑(hN t p.1 p.2 (lix r.1 r.2)) ∧ hN t p.1 p.2 (lix r.1 r.2) = hN t r.1 r.2 (lix p.1 p.2) ∧ hN t p.1 p.2 (lix r.1 r.2) = hN t p.2 p.1 (lix r.2 r.1) ∧ hN t p.1 p.2 (lix r.1 r.2) = hN t (pbar p.1) (pbar p.2) (lix (pbar r.1) (pbar r.2))
    --> h1 : 16777216 * hP t r.1 r.2 p.1 p.2 + 134217728 = ↑(hN t r.1 r.2 (lix p.1 p.2)) ∧ hN t r.1 r.2 (lix p.1 p.2) = hN t p.1 p.2 (lix r.1 r.2) ∧ hN t r.1 r.2 (lix p.1 p.2) = hN t r.2 r.1 (lix p.2 p.1) ∧ hN t r.1 r.2 (lix p.1 p.2) = hN t (pbar r.1) (pbar r.2) (lix (pbar p.1) (pbar p.2))
    --> h2 : 16777216 * hP t p.2 p.1 r.2 r.1 + 134217728 = ↑(hN t p.2 p.1 (lix r.2 r.1)) ∧ hN t p.2 p.1 (lix r.2 r.1) = hN t r.2 r.1 (lix p.2 p.1) ∧ hN t p.2 p.1 (lix r.2 r.1) = hN t p.1 p.2 (lix r.1 r.2) ∧ hN t p.2 p.1 (lix r.2 r.1) = hN t (pbar p.2) (pbar p.1) (lix (pbar r.2) (pbar r.1))
    have a := h1.1; have b := h2.1; have c := h3.1
    --> a : 16777216 * hP t r.1 r.2 p.1 p.2 + 134217728 = ↑(hN t r.1 r.2 (lix p.1 p.2))
    --> b : 16777216 * hP t p.2 p.1 r.2 r.1 + 134217728 = ↑(hN t p.2 p.1 (lix r.2 r.1))
    --> c : 16777216 * hP t (pbar p.1) (pbar p.2) (pbar r.1) (pbar r.2) + 134217728 = ↑(hN t (pbar p.1) (pbar p.2) (lix (pbar r.1) (pbar r.2)))
    rw [← h0.2.1] at a; rw [← h0.2.2.1] at b; rw [← h0.2.2.2] at c
    --> a : 16777216 * hP t r.1 r.2 p.1 p.2 + 134217728 = ↑(hN t p.1 p.2 (lix r.1 r.2))
    --> b : 16777216 * hP t p.2 p.1 r.2 r.1 + 134217728 = ↑(hN t p.1 p.2 (lix r.1 r.2))
    --> c : 16777216 * hP t (pbar p.1) (pbar p.2) (pbar r.1) (pbar r.2) + 134217728 = ↑(hN t p.1 p.2 (lix r.1 r.2))
    refine ⟨?_, ?_, ?_⟩ <;> linarith [h0.1]
  --> e : ¬sk2 p.1 p.2 = sk2 r.1 r.2
  · rw [if_neg (by unfold sk2 at e ⊢; omega)] at h0 h1 h2 h3
    --> h0 : hP t p.1 p.2 r.1 r.2 = 0;  h1 : hP t r.1 r.2 p.1 p.2 = 0;  h2 : hP t p.2 p.1 r.2 r.1 = 0
    --> h3 : hP t (pbar p.1) (pbar p.2) (pbar r.1) (pbar r.2) = 0
    simp only [h0, h1, h2, h3, and_self]

theorem sos (h : ON (range nM) φ) {t} (ht : t < 2) (F) :
    m1 φ nM F (fun p q => if p = q then gL t - (if t = 1 ∧ p = 0 then gU else 0) else 0) - (∑ m ∈ range (nA t), gC t m ^ 2) * ‖F‖ ^ 2 +
      m2 φ nM F (fun p r => if t = 0 ∧ p.1 = r.1 ∧ p.2 = r.2 then gD (cls p.1) (cls p.2) else 0) ≤
    5 * m1 φ nM F aP + 10 * m2 φ nM F (VP 0) := by
  have hP : 0 ≤ m2 φ nM F fun p r => gP t p.1 p.2 r.1 r.2 := av_nn fun π => GQ_nn (fun z => by
    --> π : Perm (Fin 5);  z : ℕ × ℕ → ℂ  ⊢ 0 ≤ GQ (R2 nM) (fun p r => gP t p.1 p.2 r.1 r.2) z
    rw [GQ, ← sum_fiberwise_of_maps_to (t := range 14) (g := fun p => sk2 p.1 p.2) (by intros; simp [sk2]; /-> i✝ : ℕ × ℕ;  a✝ : i✝ ∈ R2 nM  ⊢ (sk i✝.1 + sk i✝.2) % 14 < 14 -/ omega)]
    --> ⊢ 0 ≤ ∑ j ∈ range 14, ∑ i ∈ R2 nM with sk2 i.1 i.2 = j, ∑ j ∈ R2 nM, gP t i.1 i.2 j.1 j.2 * (⟪z i, z j⟫_ℂ).re
    refine sum_nonneg fun g hg => ?_
    --> g : ℕ;  hg : g ∈ range 14
    --> ⊢ 0 ≤ ∑ i ∈ R2 nM with sk2 i.1 i.2 = g, ∑ j ∈ R2 nM, gP t i.1 i.2 j.1 j.2 * (⟪z i, z j⟫_ℂ).re
    rw [mem_range] at hg
    --> hg : g < 14
    rw [sum_filter, sum_blk hg _ fun _ _ h => if_neg h]
    --> ⊢ 0 ≤ ∑ m ∈ range (nL g), if sk2 (lp1 g m, lp2 g m).1 (lp1 g m, lp2 g m).2 = g then ∑ j ∈ R2 nM, gP t (lp1 g m, lp2 g m).1 (lp1 g m, lp2 g m).2 j.1 j.2 * (⟪z (lp1 g m, lp2 g m), z j⟫_ℂ).re else 0
    refine (psd_GQ ((F39 t ht).2 g hg) fun m => z (lp1 g m, lp2 g m)).trans (sum_rc fun i hi => ?_).le
    --> i : ℕ;  hi : i < nL g
    --> ⊢ ∑ j ∈ range (nL g), (fun i j => gP t (lp1 g i) (lp2 g i) (lp1 g j) (lp2 g j)) i j * (⟪(fun m => z (lp1 g m, lp2 g m)) i, (fun m => z (lp1 g m, lp2 g m)) j⟫_ℂ).re = if sk2 (lp1 g i, lp2 g i).1 (lp1 g i, lp2 g i).2 = g then ∑ j ∈ R2 nM, gP t (lp1 g i, lp2 g i).1 (lp1 g i, lp2 g i).2 j.1 j.2 * (⟪z (lp1 g i, lp2 g i), z j⟫_ℂ).re else 0
    obtain ⟨a, b, e, -⟩ := F36 g hg i hi
    --> a : lp1 g i < nM;  b : lp2 g i < nM;  e : sk2 (lp1 g i) (lp2 g i) = g
    rw [if_pos e, sum_blk hg]
    --> ⊢ ∀ p ∈ R2 nM, sk2 p.1 p.2 ≠ g → gP t (lp1 g i, lp2 g i).1 (lp1 g i, lp2 g i).2 p.1 p.2 * (⟪z (lp1 g i, lp2 g i), z p⟫_ℂ).re = 0
    generalize lp1 g i = p at *; generalize lp2 g i = q at *
    --> p : ℕ;  a : p < nM;  q : ℕ;  b : q < nM;  e : sk2 p q = g
    --> ⊢ ∀ p_1 ∈ R2 nM, sk2 p_1.1 p_1.2 ≠ g → gP t (p, q).1 (p, q).2 p_1.1 p_1.2 * (⟪z (p, q), z p_1⟫_ℂ).re = 0
    rintro ⟨r, s⟩ hr ne
    --> r s : ℕ;  hr : (r, s) ∈ R2 nM;  ne : sk2 (r, s).1 (r, s).2 ≠ g
    --> ⊢ gP t (p, q).1 (p, q).2 (r, s).1 (r, s).2 * (⟪z (p, q), z (r, s)⟫_ℂ).re = 0
    obtain ⟨c, d⟩ := mem_R2 hr
    --> c : (r, s).1 < nM;  d : (r, s).2 < nM
    have Z {p q r s} (a : p < nM) (c : r < nM) (ne : (sk p + sk q) % 14 ≠ (sk r + sk s) % 14) :
        gS t p q r s = 0 ∧ (if q = s then aP p r / 4 else 0) = 0 := by
      rw [gS, if_neg (c := dk r p = _) (by unfold dk; /-> ⊢ ¬(sk r + 13 * sk p) % 14 = (sk q + 13 * sk s) % 14 -/ omega)]
      --> ⊢ (if q = s then gX t p r else 0) - 0 = 0 ∧ (if q = s then aP p r / 4 else 0) = 0
      split_ifs with e
      --> e : q = s  ⊢ gX t p r - 0 = 0 ∧ aP p r / 4 = 0
      · simp [(F38 t ht p a r c).resolve_left (by subst e; unfold dk; /-> e : sk2 p✝ q✝ = g;  hr : (r✝, s) ∈ R2 nM;  ne✝ : sk2 (r✝, s).1 (r✝, s).2 ≠ g;  c✝ : (r✝, s).1 < nM;  d : (r✝, s).2 < nM;  ne : (sk p + sk q) % 14 ≠ (sk r + sk q) % 14  ⊢ ¬(sk p + 13 * sk r) % 14 = 0 -/ omega)]
      --> e : ¬q = s  ⊢ 0 - 0 = 0 ∧ 0 = 0
      · simp
    have z0 := HP_zero (t := 0) (p := (p, q)) (by omega) (by simp [a, b]) hr (by simp only [] at ne ⊢; /-> ne : sk2 r s ≠ g  ⊢ sk2 p q ≠ sk2 r s -/ omega)
    --> z0 : HP 0 (p, q) (r, s) = 0
    simp only [sk2] at e ne c d
    --> e : (sk p + sk q) % 14 = g;  ne : (sk r + sk s) % 14 ≠ g;  c : r < nM;  d : s < nM
    have z1 := Z (q := q) (s := s) a c (by omega); have z2 := Z (q := p) (s := r) b d (by omega)
    --> z1 : gS t p q r s = 0 ∧ (if q = s then aP p r / 4 else 0) = 0
    --> z2 : gS t q p s r = 0 ∧ (if p = r then aP q s / 4 else 0) = 0
    simp only [HP, hP, z1, z2, add_zero] at z0
    --> z0 : vP 0 p q r s = 0
    rw [gP, z0, z1.1, z2.1, if_neg (by rintro ⟨-, h1, h2⟩; simp only [] at h1 h2; subst h1 h2; omega)]; simp) _
  have hN := condN h F (F39 t ht).1
  --> hN : (m2 φ nM F fun p r => if p.2 = r.2 then gX t p.1 r.1 else 0) ≤ m1 φ nM F fun p q => gX t p q
  have hG := sum_nonneg fun g (_ : g ∈ range 14) => sum_nonneg fun m (_ : m ∈ range (nA t)) =>
    condG h F (fun p q => if dk p q = g then gA t p q m else 0) (if g = 0 then gC t m else 0)
  have d14 (p q) : dk p q ∈ range 14 := by simp [dk]; /-> ⊢ (sk p + 13 * sk q) % 14 < 14 -/ omega
  have s (p q y) (a b : ℕ → ℝ) : ∑ g ∈ range 14, ∑ m ∈ range (nA t),
      (if dk p q = g then a m else 0) * (if y = g then b m else 0) =
      if dk p q = y then ∑ m ∈ range (nA t), a m * b m else 0 := by
    rw [sum_eq_single_of_mem _ (d14 p q) fun g _ e => by simp [e.symm]]; /-> ⊢ (∑ m ∈ range (nA t), (if dk p q = dk p q then a m else 0) * if y = dk p q then b m else 0) = … -/ simp [eq_comm (a := y)]
  simp only [sum_add_distrib, sum_sub_distrib, ← mul_sum (a := (5 : ℝ)), ← mul_sum (a := (10 : ℝ)),
    ← mul_sum (a := (20 : ℝ)), ← sum_mul (a := ‖F‖ ^ 2), ← m1_sum, ← m2_sum, sum_comm (t := range nM), s] at hG
  simp only [ite_mul, zero_mul, mul_ite, mul_zero, ite_pow, zero_pow two_ne_zero, sum_ite_irrel, sum_const_zero,
    sum_ite_eq, sum_ite_eq', d14, show 0 ∈ range 14 by simp, if_true] at hG
  --> hG : 0 ≤ (((5 * m1 φ nM F fun p q => ∑ x ∈ range nM, if dk x p = dk x q then ∑ m ∈ range (nA t), gA t x p m * gA t x q m else 0) + 20 * m2 φ nM F fun p q => if dk q.1 p.1 = dk p.2 q.2 then ∑ m ∈ range (nA t), gA t q.1 p.1 m * gA t p.2 q.2 m else 0) - 10 * m1 φ nM F fun p q => if dk p q = 0 then ∑ x ∈ range (nA t), gC t x * gA t p q x else 0) + (∑ x ∈ range (nA t), gC t x ^ 2) * ‖F‖ ^ 2
  unfold gP at hP
  --> hP : 0 ≤ m2 φ nM F fun p r => 10 * vP 0 p.1 p.2 r.1 r.2 + (gS t p.1 p.2 r.1 r.2 + gS t p.2 p.1 r.2 r.1) / 2 - if t = 0 ∧ p.1 = r.1 ∧ p.2 = r.2 then gD (cls p.1) (cls p.2) else 0
  rw [m2_sub, m2_add, m2_mul, m2_div, m2_add, m2_swap F fun p r => gS t p.1 p.2 r.1 r.2] at hP
  --> hP : 0 ≤ (10 * m2 φ nM F fun p r => vP 0 p.1 p.2 r.1 r.2) + ((m2 φ nM F fun p r => gS t p.1 p.2 r.1 r.2) + m2 φ nM F fun p r => gS t p.1 p.2 r.1 r.2) / 2 - m2 φ nM F fun p r => …
  unfold gS at hP
  --> hP : 0 ≤ … + ((m2 φ nM F fun p r => (if p.2 = r.2 then gX t p.1 r.1 else 0) - if dk r.1 p.1 = dk p.2 r.2 then 20 * ∑ m ∈ range (nA t), gA t r.1 p.1 m * gA t p.2 r.2 m else 0) + m2 φ nM F fun p r => (if p.2 = r.2 then gX t p.1 r.1 else 0) - if dk r.1 p.1 = dk p.2 r.2 then 20 * ∑ m ∈ range (nA t), gA t r.1 p.1 m * gA t p.2 r.2 m else 0) / 2 - …
  simp only [← mul_ite_zero _ (20 : ℝ)] at hP
  --> hP : 0 ≤ … + ((m2 φ nM F fun p r => … - 20 * if dk r.1 p.1 = dk p.2 r.2 then … else 0) + m2 φ nM F fun p r => … - 20 * if dk r.1 p.1 = dk p.2 r.2 then … else 0) / 2 - …
  rw [m2_sub, m2_mul] at hP
  --> hP : 0 ≤ … + (((m2 φ nM F fun p r => if p.2 = r.2 then gX t p.1 r.1 else 0) - 20 * m2 φ nM F fun p r => …) + ((m2 φ nM F fun p r => if p.2 = r.2 then gX t p.1 r.1 else 0) - 20 * m2 φ nM F fun p r => …)) / 2 - …
  conv_rhs at hN => unfold gX; rw [m1_sub, m1_add, m1_sub, m1_mul, m1_mul, m1_mul]
  --> hN : … ≤ ((5 * m1 φ nM F aP - 5 * m1 φ nM F fun p q => ∑ r ∈ range nM, if dk r p = dk r q then ∑ m ∈ range (nA t), gA t r p m * gA t r q m else 0) + 10 * m1 φ nM F fun p q => if dk p q = 0 then ∑ m ∈ range (nA t), gC t m * gA t p q m else 0) - m1 φ nM F fun p q => if p = q then gL t - if t = 1 ∧ p = 0 then gU else 0 else 0
  unfold VP; /-> ⊢ … ≤ 5 * m1 φ nM F aP + 10 * m2 φ nM F fun p r => vP 0 p.1 p.2 r.1 r.2 -/ linarith

lemma outside (h : ON (range nM) φ) (F : DN 5) (hA : Anti F) (z : ∀ I ∈ BX 5 nM, ⟪pp φ I, F⟫_ℂ = 0) :
    eLow * ‖F‖ ^ 2 ≤ 5 * m1 φ nM F aP + 10 * m2 φ nM F (VP 0) := by
  refine le_trans ?_ (sos h (t := 1) (by omega) F)
  --> ⊢ eLow * ‖F‖ ^ 2 ≤ (m1 φ nM F fun p q => if p = q then gL 1 - if 1 = 1 ∧ p = 0 then gU else 0 else 0) - (∑ m ∈ range (nA 1), gC 1 m ^ 2) * ‖F‖ ^ 2 + m2 φ nM F fun p r => if 1 = 0 ∧ p.1 = r.1 ∧ p.2 = r.2 then gD (cls p.1) (cls p.2) else 0
  have c := count_out h F
  --> c : ∑ i, ∑ p ∈ range nM, (⟪F, (op i (φ p) (φ p)) F⟫_ℂ).re ≤ ↑4 * ‖F‖ ^ 2 + ∑ I ∈ BX (4 + 1) nM, ‖⟪pp φ I, F⟫_ℂ‖ ^ 2
  rw [sum_eq_zero (s := BX _ _) fun I hI => by simp [z I hI], sum_comm] at c
  --> c : ∑ y ∈ range nM, ∑ x, (⟪F, (op x (φ y) (φ y)) F⟫_ℂ).re ≤ ↑4 * ‖F‖ ^ 2 + 0
  rw [show m2 φ nM F _ = 0 by simp [m2, GQ, av]]
  --> ⊢ eLow * ‖F‖ ^ 2 ≤ … + 0
  have n0 : 0 ∈ range nM := by have := F5.1; simp; /-> this : 3 ≤ nM  ⊢ 0 < nM -/ omega
  have p := pauli (φ 0) hA
  --> p : (5 * av fun π => ‖(cn (φ 0)) ((pm π) F)‖ ^ 2) ≤ 2 * ‖φ 0‖ ^ 2 * ‖F‖ ^ 2
  rw [← re_self (φ 0), h 0 n0 0 n0, if_pos rfl, Complex.one_re] at p
  --> p : (5 * av fun π => ‖(cn (φ 0)) ((pm π) F)‖ ^ 2) ≤ 2 * 1 * ‖F‖ ^ 2
  simp only [m1, GQ_diag, av_sum, av_mul]
  --> ⊢ eLow * ‖F‖ ^ 2 ≤ (∑ x ∈ range nM, (gL 1 - if True ∧ x = 0 then gU else 0) * av fun π => ‖(cn (φ x)) ((pm π) F)‖ ^ 2) - … + 0
  simp only [sub_mul, sum_sub_distrib, true_and, ite_mul, zero_mul, sum_ite_eq', n0, if_true,
    ← re_self (cn _ _), av_op, ← mul_sum, ← sum_div] at p ⊢
  --> p : 5 * ((∑ i, (⟪F, (op i (φ 0) (φ 0)) F⟫_ℂ).re) / 5) ≤ 2 * 1 * ‖F‖ ^ 2
  --> ⊢ eLow * ‖F‖ ^ 2 ≤ gL 1 * ((∑ i ∈ range nM, ∑ i_1, (⟪F, (op i_1 (φ i) (φ i)) F⟫_ℂ).re) / 5) - gU * ((∑ i, (⟪F, (op i (φ 0) (φ 0)) F⟫_ℂ).re) / 5) - … + 0
  push_cast at c
  --> c : ∑ x ∈ range nM, ∑ x_1, (⟪F, (op x_1 (φ x) (φ x)) F⟫_ℂ).re ≤ 4 * ‖F‖ ^ 2 + 0
  linarith [mul_le_mul_of_nonpos_left c F41.2.1, mul_le_mul_of_nonneg_right F41.2.2.2 (sq_nonneg ‖F‖),
    mul_le_mul_of_nonneg_left p F41.2.2.1]

/-- The finite minorant, as a quadratic form. -/
def HQ (c : (Fin 5 → ℕ) → ℂ) : ℝ :=
  10 * av fun π => ∑ R ∈ BX 3 nM, GQ (R2 nM) (HP (vl R)) fun p => c (c2 p R ∘ π.symm)
lemma HQ_eq (h : ON (range nM) φ) (c) : HQ c = 5 * m1 φ nM (io φ nM c) aP + 10 * m2 φ nM (io φ nM c) (VP 0) +
    10 * av fun π => ∑ R ∈ BX 3 nV, GQ (R2 nM) (fun p q => VP 1 p q - VP 0 p q) fun p => c (c2 p R ∘ π.symm) := by
  rw [m12_io h, m2_io h, ← mul_add, ← av_add, HQ]; congr 2; ext π
  --> π : Perm (Fin 5)
  --> ⊢ (∑ R ∈ BX 3 nM, GQ (R2 nM) (HP (vl R)) …) = (∑ R ∈ BX 3 nM, GQ (R2 nM) (fun p r => (VP 0 p r + if p.2 = r.2 then aP p.1 r.1 / 4 else 0) + if p.1 = r.1 then aP p.2 r.2 / 4 else 0) fun p => c (c2 p R ∘ ⇑(Equiv.symm π))) + ∑ R ∈ BX 3 nV, GQ (R2 nM) (fun p q => VP 1 p q - VP 0 p q) fun p => c (c2 p R ∘ ⇑(Equiv.symm π))
  rw [show BX 3 nV = {R ∈ BX 3 nM | ∀ l, R l < nV} by
    ext R; simp only [mem_filter, mem_BX, iff_and_self]; /-> R : Fin 3 → ℕ  ⊢ (∀ (i : Fin 3), R i < nV) → ∀ (i : Fin 3), R i < nM -/ exact fun h l => (h l).trans_le F5.2.1,
    sum_filter, ← sum_add_distrib]
  --> ⊢ … = ∑ x ∈ BX 3 nM, ((GQ (R2 nM) … fun p => c (c2 p x ∘ ⇑(Equiv.symm π))) + if ∀ (l : Fin 3), x l < nV then GQ (R2 nM) (fun p q => VP 1 p q - VP 0 p q) fun p => c (c2 p x ∘ ⇑(Equiv.symm π)) else 0)
  scg R _; unfold vl; split_ifs
  --> R : Fin 3 → ℕ;  x✝ : R ∈ BX 3 nM;  h✝ : ∀ (l : Fin 3), R l < nV
  --> ⊢ (GQ (R2 nM) (HP 1) …) = (GQ (R2 nM) … fun p => c (c2 p R ∘ ⇑(Equiv.symm π))) + GQ (R2 nM) (fun p q => VP 1 p q - VP 0 p q) fun p => c (c2 p R ∘ ⇑(Equiv.symm π))
  · rw [← GQ_add]; congr 1; ext p q; simp only [HP, hP, VP]; /-> p q : ℕ × ℕ  ⊢ ((vP 1 p.1 p.2 q.1 q.2 + if p.2 = q.2 then aP p.1 q.1 / 4 else 0) + if p.1 = q.1 then aP p.2 q.2 / 4 else 0) = ((vP 0 p.1 p.2 q.1 q.2 + if p.2 = q.2 then aP p.1 q.1 / 4 else 0) + if p.1 = q.1 then aP p.2 q.2 / 4 else 0) + (vP 1 p.1 p.2 q.1 q.2 - vP 0 p.1 p.2 q.1 q.2) -/ ring
  --> R : Fin 3 → ℕ;  x✝ : R ∈ BX 3 nM;  h✝ : ¬∀ (l : Fin 3), R l < nV
  --> ⊢ (GQ (R2 nM) (HP 0) …) = (GQ (R2 nM) … fun p => c (c2 p R ∘ ⇑(Equiv.symm π))) + 0
  · rw [add_zero]; /-> ⊢ … = GQ (R2 nM) … … -/ rfl
lemma HQ_reim (c) : HQ c = ∑ I ∈ BX 5 nM, (c I).re * sg HP nM (fun I => (c I).re) I +
    ∑ I ∈ BX 5 nM, (c I).im * sg HP nM (fun I => (c I).im) I := by
  rw [sg_sum, sg_sum]; /-> ⊢ HQ c = (10 * av fun π => ∑ R ∈ BX 3 nM, ∑ p ∈ R2 nM, ∑ r ∈ R2 nM, (c (c2 p R ∘ ⇑(Equiv.symm π))).re * HP (vl R) p r * (c (c2 r R ∘ ⇑(Equiv.symm π))).re) + 10 * av fun π => ∑ R ∈ BX 3 nM, ∑ p ∈ R2 nM, ∑ r ∈ R2 nM, (c (c2 p R ∘ ⇑(Equiv.symm π))).im * HP (vl R) p r * (c (c2 r R ∘ ⇑(Equiv.symm π))).im -/ simp only [HQ, GQ_reim, sum_add_distrib, av_add, mul_add]
lemma gap (h : ON (range nM) φ) (hV : ∀ z : _ → ℂ, 0 ≤ GQ (R2 nM) (fun p q => VP 1 p q - VP 0 p q) z)
    {c} (hc : AntiC c) (z1 : c ![0, 1, 2, 0, 1] = 0) (z2 : c ![0, 1, 2, 0, 2] = 0) :
    eGap * ∑ I ∈ BX 5 nM, c I ^ 2 ≤ ∑ I ∈ BX 5 nM, c I * sg HP nM c I := by
  have e := (HQ_reim fun I => c I).symm.trans (HQ_eq h _)
  --> e : ∑ I ∈ BX 5 nM, (↑(c I)).re * sg HP nM (fun I => (↑(c I)).re) I + ∑ I ∈ BX 5 nM, (↑(c I)).im * sg HP nM (fun I => (↑(c I)).im) I = 5 * m1 φ nM (io φ nM fun I => ↑(c I)) aP + 10 * m2 φ nM (io φ nM fun I => ↑(c I)) (VP 0) + 10 * av fun π => ∑ R ∈ BX 3 nV, GQ (R2 nM) (fun p q => VP 1 p q - VP 0 p q) fun p => ↑(c (c2 p R ∘ ⇑(Equiv.symm π)))
  simp only [Complex.ofReal_re, Complex.ofReal_im, zero_mul, sum_const_zero, add_zero] at e
  --> e : ∑ x ∈ BX 5 nM, c x * sg HP nM (fun I => c I) x = …
  rw [e]; refine le_add_of_le_of_nonneg (le_trans ?_ (sos h (t := 0) (by omega) _))
    (mul_nonneg (by norm_num) (av_nn fun π => sum_nonneg fun _ _ => hV _))
  --> ⊢ eGap * ∑ I ∈ BX 5 nM, c I ^ 2 ≤ (m1 φ nM (io φ nM fun I => ↑(c I)) fun p q => if p = q then gL 0 - if 0 = 1 ∧ p = 0 then gU else 0 else 0) - (∑ m ∈ range (nA 0), gC 0 m ^ 2) * ‖io φ nM fun I => ↑(c I)‖ ^ 2 + m2 φ nM (io φ nM fun I => ↑(c I)) fun p r => if 0 = 0 ∧ p.1 = r.1 ∧ p.2 = r.2 then gD (cls p.1) (cls p.2) else 0
  have d (D : ℕ × ℕ → ℝ) : m2 φ nM (io φ nM fun I => c I) (fun p r => if p = r then D p else 0) =
      ∑ I ∈ BX 5 nM, c I ^ 2 * av fun π => D (I (π 0), I (π 1)) := by
    simp only [m2_io h, GQ_diag, ← av_mul, ← av_sum]; congr 1; ext π
    --> π : Perm (Fin 5)
    --> ⊢ ∑ x ∈ BX 3 nM, ∑ i ∈ R2 nM, D i * ‖↑(c (c2 i x ∘ ⇑(Equiv.symm π)))‖ ^ 2 = ∑ i ∈ BX 5 nM, c i ^ 2 * D (i (π 0), i (π 1))
    rw [← sum_BX_pm nM π.symm, sum_c2]; scg R _; scg p _; /-> R : Fin 3 → ℕ;  x✝¹ : R ∈ BX 3 nM;  p : ℕ × ℕ;  x✝ : p ∈ R2 nM  ⊢ D p * ‖↑(c (c2 p R ∘ ⇑(Equiv.symm π)))‖ ^ 2 = c (c2 p R ∘ ⇑(Equiv.symm π)) ^ 2 * D ((c2 p R ∘ ⇑(Equiv.symm π)) (π 0), (c2 p R ∘ ⇑(Equiv.symm π)) (π 1)) -/ simp [c2, mul_comm]
  rw [m1_io h, nsq_io h]
  --> ⊢ eGap * ∑ I ∈ BX 5 nM, c I ^ 2 ≤ (m2 φ nM (io φ nM fun I => ↑(c I)) fun p r => if p.2 = r.2 then if p.1 = r.1 then gL 0 - if 0 = 1 ∧ p.1 = 0 then gU else 0 else 0 else 0) - (∑ m ∈ range (nA 0), gC 0 m ^ 2) * ∑ I ∈ BX 5 nM, ‖↑(c I)‖ ^ 2 + …
  simp only [zero_ne_one, false_and, if_false, sub_zero]
  --> ⊢ eGap * ∑ I ∈ BX 5 nM, c I ^ 2 ≤ (m2 φ nM (io φ nM fun I => ↑(c I)) fun p r => if p.2 = r.2 then if p.1 = r.1 then gL 0 else 0 else 0) - … + m2 φ nM (io φ nM fun I => ↑(c I)) fun p r => if True ∧ p.1 = r.1 ∧ p.2 = r.2 then gD (cls p.1) (cls p.2) else 0
  simp only [true_and, ← ite_and, and_comm (a := Prod.snd _ = _), ← Prod.ext_iff, d, av_const, Complex.norm_real,
    Real.norm_eq_abs, sq_abs]
  --> ⊢ eGap * ∑ I ∈ BX 5 nM, c I ^ 2 ≤ ∑ x ∈ BX 5 nM, c x ^ 2 * gL 0 - (∑ m ∈ range (nA 0), gC 0 m ^ 2) * ∑ x ∈ BX 5 nM, c x ^ 2 + ∑ x ∈ BX 5 nM, c x ^ 2 * av fun π => gD (cls (x (π 0))) (cls (x (π 1)))
  let B (I : Fin 5 → ℕ) := gL 0 - ∑ m ∈ range (nA 0), gC 0 m ^ 2 +
    av (fun π => gD (cls (I (π 0))) (cls (I (π 1)))) - eGap
  suffices 0 ≤ ∑ I ∈ BX 5 nM, c I * (c I * B I) by
    --> this : 0 ≤ ∑ I ∈ BX 5 nM, c I * (c I * B I)
    simp only [mul_sum (BX 5 nM), ← sum_sub_distrib, ← sum_add_distrib]
    --> ⊢ ∑ i ∈ BX 5 nM, eGap * c i ^ 2 ≤ ∑ x ∈ BX 5 nM, (c x ^ 2 * gL 0 - (∑ m ∈ range (nA 0), gC 0 m ^ 2) * c x ^ 2 + …)
    rw [← sub_nonneg, ← sum_sub_distrib]; refine this.trans (le_of_eq ?_); scg I _; simp only [B]; /-> I : Fin 5 → ℕ;  x✝ : I ∈ BX 5 nM  ⊢ c I * (c I * ((gL 0 - ∑ m ∈ range (nA 0), gC 0 m ^ 2 + av fun π => gD (cls (I (π 0))) (cls (I (π 1)))) - eGap)) = (c I ^ 2 * gL 0 - (∑ m ∈ range (nA 0), gC 0 m ^ 2) * c I ^ 2 + c I ^ 2 * av fun π => gD (cls (I (π 0))) (cls (I (π 1)))) - eGap * c I ^ 2 -/ ring
  rw [sort5 hc fun i j ij e I => by
    --> i j : Fin 5;  ij : i ≠ j;  e : ↑i < 3 ↔ ↑j < 3;  I : Fin 5 → ℕ
    --> ⊢ c (I ∘ ⇑(swap i j)) * B (I ∘ ⇑(swap i j)) = -(c I * B I)
    rw [hc i j ij e, neg_mul]; simp only [B, av]; congr 5
    --> ⊢ ∑ x, gD (cls ((I ∘ ⇑(swap i j)) (x 0))) (cls ((I ∘ ⇑(swap i j)) (x 1))) = ∑ x, gD (cls (I (x 0))) (cls (I (x 1)))
    exact Fintype.sum_equiv (Equiv.mulLeft (swap i j)) _ _ fun π => rfl]
  --> ⊢ 0 ≤ 12 * ∑ e ∈ range nM, ∑ d ∈ range e, ∑ x ∈ range nM, ∑ b ∈ range x, ∑ a ∈ range b, c ![a, b, x, d, e] * (c ![a, b, x, d, e] * B ![a, b, x, d, e])
  refine mul_nonneg (by norm_num) (sum_nonneg fun e _ => sum_nonneg fun d hd => sum_nonneg fun x _ =>
    sum_nonneg fun b hb => sum_nonneg fun a ha => ?_)
  --> e : ℕ;  x✝¹ : e ∈ range nM;  d : ℕ;  hd : d ∈ range e;  x : ℕ;  x✝ : x ∈ range nM;  b : ℕ
  --> hb : b ∈ range x;  a : ℕ;  ha : a ∈ range b
  --> ⊢ 0 ≤ c ![a, b, x, d, e] * (c ![a, b, x, d, e] * B ![a, b, x, d, e])
  rw [mem_range] at hd hb ha
  --> hd : d < e;  hb : b < x;  ha : a < b
  by_cases r : a = 0 ∧ b = 1 ∧ x = 2 ∧ d = 0 ∧ (e = 1 ∨ e = 2)
  --> r : a = 0 ∧ b = 1 ∧ x = 2 ∧ d = 0 ∧ (e = 1 ∨ e = 2)
  · obtain ⟨rfl, rfl, rfl, rfl, rfl | rfl⟩ := r <;> simp only [z1, z2, zero_mul, le_rfl]
  --> r : ¬(a = 0 ∧ b = 1 ∧ x = 2 ∧ d = 0 ∧ (e = 1 ∨ e = 2))
  rw [← mul_assoc]; refine mul_nonneg (mul_self_nonneg _) ?_
  --> ⊢ 0 ≤ B ![a, b, x, d, e]
  have c3 (p) : cls p < 3 := by unfold cls; /-> ⊢ (if p = 0 then 0 else if p < 3 then 1 else 2) < 3 -/ split_ifs <;> omega
  have c0 (p) : cls p = 0 ↔ p = 0 := by unfold cls; /-> ⊢ (if p = 0 then 0 else if p < 3 then 1 else 2) = 0 ↔ p = 0 -/ split_ifs <;> simp [*]
  have c1 (p) : cls p = 1 ↔ 0 < p ∧ p < 3 := by unfold cls; /-> ⊢ (if p = 0 then 0 else if p < 3 then 1 else 2) = 1 ↔ 0 < p ∧ p < 3 -/ split_ifs <;> simp <;> omega
  have f := F40 _ (c3 a) _ (c3 b) _ (c3 x) _ (c3 d) _ (c3 e)
  rw [← or_assoc, ← or_assoc] at f
  have f := f.resolve_left (by
    --> ⊢ ¬((2 < cnt 0 (cls a) (cls b) (cls x) (cls d) (cls e) ∨ 4 < cnt 1 (cls a) (cls b) (cls x) (cls d) (cls e)) ∨ cnt 0 (cls a) (cls b) (cls x) (cls d) (cls e) = 2 ∧ cnt 1 (cls a) (cls b) (cls x) (cls d) (cls e) = 3)
    simp only [cnt, c0, c1]; clear * - r ha hb hd
    rw [if_neg (c := b = 0) (by omega), if_neg (c := x = 0) (by omega), if_neg (c := e = 0) (by omega)]
    split_ifs <;> omega)
  --> f : eGap ≤ gL 0 - ∑ m ∈ range (nA 0), gC 0 m ^ 2 + (gDs (cls a) (cls b) + gDs (cls a) (cls x) + gDs (cls a) (cls d) + gDs (cls a) (cls e) + gDs (cls b) (cls x) + gDs (cls b) (cls d) + gDs (cls b) (cls e) + gDs (cls x) (cls d) + gDs (cls x) (cls e) + gDs (cls d) (cls e)) / 20
  simp only [B, av_two fun i j => gD (cls (![a, b, x, d, e] i)) (cls (![a, b, x, d, e] j))]
  --> ⊢ 0 ≤ gL 0 - ∑ m ∈ range (nA 0), gC 0 m ^ 2 + (∑ i, ∑ j, if i = j then 0 else gD (cls (![a, b, x, d, e] i)) (cls (![a, b, x, d, e] j))) / 20 - eGap
  simp [Fin.sum_univ_five]; simp only [gDs] at f; linarith

lemma dot_eq (y) {p q} (a b c) (hp : p < nM) (hq : q < nM) (h : (sk p + sk q + sk a + sk b + sk c) % 14 = 8) :
    DT HP nM 0 y p q a b c = dot y p q a b c / 16777216 := by
  have ht : val a b c < 2 := by unfold Numerics.val; /-> ⊢ (if a < nV ∧ b < nV ∧ c < nV then 1 else 0) < 2 -/ split_ifs <;> omega
  have hg : sk2 p q < 14 := by unfold sk2; /-> ⊢ (sk p + sk q) % 14 < 14 -/ omega
  have e : rest a b c = sk2 p q := by unfold rest sk2; /-> ⊢ (8 + 13 * (sk a + sk b + sk c)) % 14 = (sk p + sk q) % 14 -/ omega
  rw [DT, sum_blk hg _ fun r hr e => by rw [HP_zero ht (by simp [hp, hq]) hr e.symm, zero_mul]]
  --> ⊢ ∑ m ∈ range (nL (sk2 p q)), HP (Numerics.val a b c) (p, q) (lp1 (sk2 p q) m, lp2 (sk2 p q) m) * lv 0 y a b c (lp1 (sk2 p q) m, lp2 (sk2 p q) m).1 (lp1 (sk2 p q) m, lp2 (sk2 p q) m).2 = dot y p q a b c / 16777216
  simp only [dot, layS, hS, layT, e]; push_cast
  rw [show (nL (sk2 p q) : ℝ) = ∑ _ ∈ range (nL (sk2 p q)), 1 by simp]
  simp only [sum_mul, mul_sum, ← sum_add_distrib, ← sum_sub_distrib, sum_div]
  --> ⊢ ∑ x ∈ range (nL (sk2 p q)), HP (Numerics.val a b c) (p, q) (lp1 (sk2 p q) x, lp2 (sk2 p q) x) * lv 0 y a b c (lp1 (sk2 p q) x) (lp2 (sk2 p q) x) = ∑ i ∈ range (nL (sk2 p q)), (↑(hN (Numerics.val a b c) p q i) * ↑(lay y a b c (lp1 (sk2 p q) i) (lp2 (sk2 p q) i)) + 1 * 4503599627370496 - (134217728 * ↑(lay y a b c (lp1 (sk2 p q) i) (lp2 (sk2 p q) i)) + 33554432 * ↑(hN (Numerics.val a b c) p q i))) / 16777216
  refine sum_rc fun m hm => ?_
  --> m : ℕ;  hm : m < nL (sk2 p q)
  --> ⊢ HP (Numerics.val a b c) (p, q) (lp1 (sk2 p q) m, lp2 (sk2 p q) m) * lv 0 y a b c (lp1 (sk2 p q) m) (lp2 (sk2 p q) m) = (↑(hN (Numerics.val a b c) p q m) * ↑(lay y a b c (lp1 (sk2 p q) m) (lp2 (sk2 p q) m)) + 1 * 4503599627370496 - (134217728 * ↑(lay y a b c (lp1 (sk2 p q) m) (lp2 (sk2 p q) m)) + 33554432 * ↑(hN (Numerics.val a b c) p q m))) / 16777216
  obtain ⟨h1, h2, h3, h4⟩ := F36 _ hg m hm
  --> h1 : lp1 (sk2 p q) m < nM;  h2 : lp2 (sk2 p q) m < nM
  --> h3 : sk2 (lp1 (sk2 p q) m) (lp2 (sk2 p q) m) = sk2 p q
  --> h4 : lix (lp1 (sk2 p q) m) (lp2 (sk2 p q) m) = m
  have f := F37 _ ht p hp q hq _ h1 _ h2
  rw [if_pos h3.symm, h4] at f
  have l (r s) : lv 0 y a b c r s = lay y a b c r s - 33554432 := by unfold lv lay; /-> ⊢ (if y = 0 then vec 0 r s c a b else if y = 1 then vec 0 r a b s c else vec 0 a b c r s) = ↑(if y = 0 then as5 0 r s c a b else if y = 1 then as5 0 r a b s c else as5 0 a b c r s) - 33554432 -/ split_ifs <;> rfl
  rw [← f.1, l, HP]; ring
lemma sg_zero {I} (hI : I ∈ BX 5 nM) (h : chg I ≠ 8) : vc5 0 I = 0 ∧ sg HP nM (vc5 0) I = 0 := by
  have z {I} (h : chg I ≠ 8) : vc5 0 I = 0 := vec0_zero (by simpa [chg, Fin.sum_univ_five] using h)
  refine ⟨z h, mul_eq_zero_of_right _ (Eq.trans ?_ (av_const 0))⟩
  --> ⊢ (av fun π => ∑ r ∈ R2 nM, HP (vl (Fin.tail (Fin.tail (I ∘ ⇑π)))) (I (π 0), I (π 1)) r * vc5 0 (c2 r (Fin.tail (Fin.tail (I ∘ ⇑π))) ∘ ⇑(Equiv.symm π))) = av fun x => 0
  congr 1; ext π; refine sum_eq_zero fun r hr => ?_
  --> π : Perm (Fin 5);  r : ℕ × ℕ;  hr : r ∈ R2 nM
  --> ⊢ HP (vl (Fin.tail (Fin.tail (I ∘ ⇑π)))) (I (π 0), I (π 1)) r * vc5 0 (c2 r (Fin.tail (Fin.tail (I ∘ ⇑π))) ∘ ⇑(Equiv.symm π)) = 0
  by_cases e : sk2 (I (π 0)) (I (π 1)) = sk2 r.1 r.2
  --> e : sk2 (I (π 0)) (I (π 1)) = sk2 r.1 r.2
  · rw [z, mul_zero]
    --> ⊢ chg (c2 r (Fin.tail (Fin.tail (I ∘ ⇑π))) ∘ ⇑(Equiv.symm π)) ≠ 8
    rw [chg, ← Equiv.sum_comp π] at h ⊢
    --> h : (∑ i, sk (I (π i))) % 14 ≠ 8
    --> ⊢ (∑ i, sk ((c2 r (Fin.tail (Fin.tail (I ∘ ⇑π))) ∘ ⇑(Equiv.symm π)) (π i))) % 14 ≠ 8
    simp only [Function.comp_apply, symm_apply_apply, Fin.sum_univ_five] at h ⊢
    --> h : (sk (I (π 0)) + sk (I (π 1)) + sk (I (π 2)) + sk (I (π 3)) + sk (I (π 4))) % 14 ≠ 8
    --> ⊢ (sk (c2 r (Fin.tail (Fin.tail (I ∘ ⇑π))) 0) + sk (c2 r (Fin.tail (Fin.tail (I ∘ ⇑π))) 1) + sk (c2 r (Fin.tail (Fin.tail (I ∘ ⇑π))) 2) + sk (c2 r (Fin.tail (Fin.tail (I ∘ ⇑π))) 3) + sk (c2 r (Fin.tail (Fin.tail (I ∘ ⇑π))) 4)) % 14 ≠ 8
    change (sk r.1 + sk r.2 + sk (I (π 2)) + sk (I (π 3)) + sk (I (π 4))) % 14 ≠ 8
    unfold sk2 at e; /-> e : (sk (I (π 0)) + sk (I (π 1))) % 14 = (sk r.1 + sk r.2) % 14 -/ omega
  --> e : ¬sk2 (I (π 0)) (I (π 1)) = sk2 r.1 r.2
  · rw [HP_zero (vl_lt _) (by simp [mem_BX.1 hI]) hr e, zero_mul]
lemma temple_num : ∑ I ∈ BX 5 nM, (sg HP nM (vc5 0) I - eGap * vc5 0 I) * (sg HP nM (vc5 0) I - eLow * vc5 0 I) < 0 := by
  have A (x) : AntiC fun I => sg HP nM (vc5 0) I - x * vc5 0 I := fun i j ij e I => by
    --> x : ℝ;  i j : Fin 5;  ij : i ≠ j;  e : ↑i < 3 ↔ ↑j < 3;  I : Fin 5 → ℕ
    --> ⊢ (fun I => sg HP nM (vc5 0) I - x * vc5 0 I) (I ∘ ⇑(swap i j)) = -(fun I => sg HP nM (vc5 0) I - x * vc5 0 I) I
    simp only [(vc5_anti 0).sg HP nM i j ij e, vc5_anti 0 i j ij e]; /-> ⊢ -sg HP nM (vc5 0) I - x * -vc5 0 I = -(sg HP nM (vc5 0) I - x * vc5 0 I) -/ ring
  rw [sort5 (A _) (A _)]; refine mul_neg_of_pos_of_neg (by norm_num) (lt_of_eq_of_lt ?_ F42)
  --> ⊢ ∑ e ∈ range nM, ∑ d ∈ range e, ∑ x ∈ range nM, ∑ b ∈ range x, ∑ a ∈ range b, (sg HP nM (vc5 0) ![a, b, x, d, e] - eGap * vc5 0 ![a, b, x, d, e]) * (sg HP nM (vc5 0) ![a, b, x, d, e] - eLow * vc5 0 ![a, b, x, d, e]) = ∑ e ∈ range nM, ∑ d ∈ range e, ∑ c ∈ range nM, ∑ b ∈ range c, ∑ a ∈ range b, if (sk a + sk b + sk c + sk d + sk e) % 14 = 8 then tem (sig a b c d e) (vec 0 a b c d e) else 0
  refine sum_rc fun e he => sum_rc fun d hd => sum_rc fun c hc => sum_rc fun b hb => sum_rc fun a ha => ?_
  --> e : ℕ;  he : e < nM;  d : ℕ;  hd : d < e;  c : ℕ;  hc : c < nM;  b : ℕ;  hb : b < c;  a : ℕ
  --> ha : a < b
  --> ⊢ (sg HP nM (vc5 0) ![a, b, c, d, e] - eGap * vc5 0 ![a, b, c, d, e]) * (sg HP nM (vc5 0) ![a, b, c, d, e] - eLow * vc5 0 ![a, b, c, d, e]) = …
  split_ifs with h
  --> h : (sk a + sk b + sk c + sk d + sk e) % 14 = 8
  --> ⊢ (sg HP nM (vc5 0) ![a, b, c, d, e] - eGap * vc5 0 ![a, b, c, d, e]) * (sg HP nM (vc5 0) ![a, b, c, d, e] - eLow * vc5 0 ![a, b, c, d, e]) = tem (sig a b c d e) (vec 0 a b c d e)
  · rw [sg_vec (fun u hu p hp r hr => (HP_sym hu hp hr).2.1) 0 (by omega)]
    simp (disch := omega) only [dot_eq]
    rw [show vc5 0 ![a, b, c, d, e] = vec 0 a b c d e from rfl, tem, sig]; congr 2 <;> ring
  --> h : ¬(sk a + sk b + sk c + sk d + sk e) % 14 = 8
  --> ⊢ (sg HP nM (vc5 0) ![a, b, c, d, e] - eGap * vc5 0 ![a, b, c, d, e]) * (sg HP nM (vc5 0) ![a, b, c, d, e] - eLow * vc5 0 ![a, b, c, d, e]) = 0
  · have := sg_zero (I := ![a, b, c, d, e]) (by simp [Fin.forall_fin_succ]; /-> ⊢ a < nM ∧ b < nM ∧ c < nM ∧ d < nM ∧ e < nM -/ omega)
      (by simpa [chg, Fin.sum_univ_five] using h)
    --> this : vc5 0 ![a, b, c, d, e] = 0 ∧ sg HP nM (vc5 0) ![a, b, c, d, e] = 0
    simp only [this, mul_zero, sub_zero]
lemma sum_bar (f : ℕ × ℕ → ℝ) : ∑ p ∈ R2 nM, f (pbar p.1, pbar p.2) = ∑ p ∈ R2 nM, f p := by
  refine sum_nbij' (Prod.map pbar pbar) (Prod.map pbar pbar) ?_ ?_ ?_ ?_ ?_ <;> simp +contextual [pbar_inv]
lemma sg_bar (c : (Fin 5 → ℕ) → ℝ) {I} (hI : I ∈ BX 5 nM) : sg HP nM (fun I => c (pbar ∘ I)) I = sg HP nM c (pbar ∘ I) := by
  rw [mem_BX] at hI
  --> hI : ∀ (i : Fin 5), I i < nM
  unfold sg; congr 2; ext π
  --> π : Perm (Fin 5)
  --> ⊢ ∑ r ∈ R2 nM, HP (vl (Fin.tail (Fin.tail (I ∘ ⇑π)))) (I (π 0), I (π 1)) r * (fun I => c (pbar ∘ I)) (c2 r (Fin.tail (Fin.tail (I ∘ ⇑π))) ∘ ⇑(Equiv.symm π)) = ∑ r ∈ R2 nM, HP (vl (Fin.tail (Fin.tail ((pbar ∘ I) ∘ ⇑π)))) ((pbar ∘ I) (π 0), (pbar ∘ I) (π 1)) r * c (c2 r (Fin.tail (Fin.tail ((pbar ∘ I) ∘ ⇑π))) ∘ ⇑(Equiv.symm π))
  refine Eq.trans ?_ (sum_bar _); scg r hr
  --> r : ℕ × ℕ;  hr : r ∈ R2 nM
  --> ⊢ … = HP … … (pbar r.1, pbar r.2) * c (c2 (pbar r.1, pbar r.2) … ∘ ⇑(Equiv.symm π))
  rw [(HP_sym (vl_lt _) (by simp [hI]) hr).2.2]; congr 1
  --> ⊢ HP (vl (Fin.tail (Fin.tail (I ∘ ⇑π)))) (pbar (I (π 0), I (π 1)).1, pbar (I (π 0), I (π 1)).2) (pbar r.1, pbar r.2) = …
  · congr 1; refine if_congr (forall_congr' fun l => ?_) rfl rfl
    --> l : Fin 3  ⊢ Fin.tail (Fin.tail (I ∘ ⇑π)) l < nV ↔ Fin.tail (Fin.tail ((pbar ∘ I) ∘ ⇑π)) l < nV
    simp only [Fin.tail, Function.comp_apply]
    --> ⊢ I (π l.succ.succ) < nV ↔ pbar (I (π l.succ.succ)) < nV
    have h := hI (π l.succ.succ); generalize I _ = p at h
    --> p : ℕ;  h : p < nM  ⊢ p < nV ↔ pbar p < nV
    have b := pbar_inv p h
    --> b : pbar p < nM ∧ pbar (pbar p) = p
    have := (F35 p h p h).2.2.2.2; have := (F35 _ b.1 p h).2.2.2.2; /-> this✝ : nV ≤ p ∨ pbar p < nV;  this : nV ≤ pbar p ∨ pbar (pbar p) < nV -/ omega
  --> ⊢ (fun I => c (pbar ∘ I)) (c2 r (Fin.tail (Fin.tail (I ∘ ⇑π))) ∘ ⇑(Equiv.symm π)) = c (c2 (pbar r.1, pbar r.2) (Fin.tail (Fin.tail ((pbar ∘ I) ∘ ⇑π))) ∘ ⇑(Equiv.symm π))
  · simp only [← Function.comp_assoc, c2, Fin.comp_cons]; /-> ⊢ c (Fin.cons (pbar r.1) (Fin.cons (pbar r.2) (pbar ∘ Fin.tail (Fin.tail (I ∘ ⇑π)))) ∘ ⇑(Equiv.symm π)) = c (Fin.cons (pbar r.1) (Fin.cons (pbar r.2) …) ∘ ⇑(Equiv.symm π)) -/ rfl

theorem temple (h : ON (range nM) φ) (hV : ∀ z : _ → ℂ, 0 ≤ GQ (R2 nM) (fun p q => VP 1 p q - VP 0 p q) z)
    {c} (hc : AntiC c) : eLow * ∑ I ∈ BX 5 nM, c I ^ 2 ≤ ∑ I ∈ BX 5 nM, c I * sg HP nM c I := by
  by_contra! neg
  --> neg : ∑ I ∈ BX 5 nM, c I * sg HP nM c I < eLow * ∑ I ∈ BX 5 nM, c I ^ 2  ⊢ False
  have T := temple_num
  --> T : ∑ I ∈ BX 5 nM, (sg HP nM (vc5 0) I - eGap * vc5 0 I) * (sg HP nM (vc5 0) I - eLow * vc5 0 I) < 0
  have Z := @sg_zero _
  --> Z : ∀ {I : Fin 5 → ℕ}, I ∈ BX 5 nM → chg I ≠ 8 → vc5 0 I = 0 ∧ sg HP nM (vc5 0) I = 0
  have A := vc5_anti 0
  --> A : AntiC (vc5 0)
  generalize vc5 0 = ψ at T Z A
  --> ψ : (Fin 5 → ℕ) → ℝ;  T : ∑ I ∈ BX 5 nM, (sg HP nM ψ I - eGap * ψ I) * (sg HP nM ψ I - eLow * ψ I) < 0
  --> Z : ∀ {I : Fin 5 → ℕ}, I ∈ BX 5 nM → chg I ≠ 8 → ψ I = 0 ∧ sg HP nM ψ I = 0;  A : AntiC ψ
  let χ (I : Fin 5 → ℕ) := ψ (pbar ∘ I)
  have T' : ∑ I ∈ BX 5 nM, (sg HP nM χ I - eGap * χ I) * (sg HP nM χ I - eLow * χ I) < 0 := by
    refine lt_of_eq_of_lt (sum_nbij' (pbar ∘ ·) (pbar ∘ ·) ?_ ?_ ?_ ?_ fun I hI => by rw [sg_bar ψ hI]) T <;>
      simp +contextual [pbar_inv, Function.comp_def]
  have Z' (I) (hI : I ∈ BX 5 nM) : ψ I = 0 ∧ sg HP nM ψ I = 0 ∨ χ I = 0 ∧ sg HP nM χ I = 0 := by
    by_cases e : chg I = 8
    swap; /-> e : ¬chg I = 8 -/ · exact .inl (Z hI e)
    --> e : chg I = 8
    rw [sg_bar ψ hI]; rw [mem_BX] at hI
    --> hI : ∀ (i : Fin 5), I i < nM  ⊢ ψ I = 0 ∧ sg HP nM ψ I = 0 ∨ χ I = 0 ∧ sg HP nM ψ (pbar ∘ I) = 0
    refine .inr (Z (by simp [pbar_inv, hI]) ?_)
    --> ⊢ chg (pbar ∘ I) ≠ 8
    have := pbar_sk (hI 0); have := pbar_sk (hI 1); have := pbar_sk (hI 2); have := pbar_sk (hI 3)
    --> this✝² : (sk (I 0) + sk (pbar (I 0))) % 14 = 0;  this✝¹ : (sk (I 1) + sk (pbar (I 1))) % 14 = 0
    --> this✝ : (sk (I 2) + sk (pbar (I 2))) % 14 = 0;  this : (sk (I 3) + sk (pbar (I 3))) % 14 = 0
    have := pbar_sk (hI 4)
    --> this : (sk (I 4) + sk (pbar (I 4))) % 14 = 0
    simp only [chg, Fin.sum_univ_five, Function.comp_apply] at e ⊢; /-> e : (sk (I 0) + sk (I 1) + sk (I 2) + sk (I 3) + sk (I 4)) % 14 = 8  ⊢ (sk (pbar (I 0)) + sk (pbar (I 1)) + sk (pbar (I 2)) + sk (pbar (I 3)) + sk (pbar (I 4))) % 14 ≠ 8 -/ omega
  have A' : AntiC χ := fun i j ij e I => A i j ij e (pbar ∘ I)
  clear_value χ
  obtain ⟨v, v0, hv⟩ := (Matrix.exists_mulVec_eq_zero_iff (M := !![c ![0, 1, 2, 0, 1], ψ ![0, 1, 2, 0, 1], χ ![0, 1, 2, 0, 1];
    c ![0, 1, 2, 0, 2], ψ ![0, 1, 2, 0, 2], χ ![0, 1, 2, 0, 2]; 0, 0, 0])).2 (by simp [Matrix.det_fin_three])
  --> v : Fin 3 → ℝ;  v0 : v ≠ 0
  --> hv : !![c ![0, 1, 2, 0, 1], ψ ![0, 1, 2, 0, 1], χ ![0, 1, 2, 0, 1]; c ![0, 1, 2, 0, 2], ψ ![0, 1, 2, 0, 2], χ ![0, 1, 2, 0, 2]; 0, 0, 0].mulVec v = 0
  have G := gap h hV (c := fun I => c I * v 0 + ψ I * v 1 + χ I * v 2)
    (fun i j ij e I => by simp only [hc i j ij e, A i j ij e, A' i j ij e]; /-> i j : Fin 5;  ij : i ≠ j;  e : ↑i < 3 ↔ ↑j < 3;  I : Fin 5 → ℕ  ⊢ -c I * v 0 + -ψ I * v 1 + -χ I * v 2 = -(c I * v 0 + ψ I * v 1 + χ I * v 2) -/ ring)
    (by simpa [Matrix.mulVec, dotProduct, Fin.sum_univ_three, -Matrix.cons_mulVec] using congrFun hv 0)
    (by simpa [Matrix.mulVec, dotProduct, Fin.sum_univ_three, -Matrix.cons_mulVec] using congrFun hv 1)
  --> G : eGap * ∑ I ∈ BX 5 nM, (c I * v 0 + ψ I * v 1 + χ I * v 2) ^ 2 ≤ ∑ I ∈ BX 5 nM, (c I * v 0 + ψ I * v 1 + χ I * v 2) * sg HP nM (fun I => c I * v 0 + ψ I * v 1 + χ I * v 2) I
  have L (I) : sg HP nM (fun I => c I * v 0 + ψ I * v 1 + χ I * v 2) I =
      sg HP nM c I * v 0 + sg HP nM ψ I * v 1 + sg HP nM χ I * v 2 := by
    simp only [sg, av, mul_add, sum_add_distrib, ← mul_assoc, ← sum_mul]; ring
  have S := sg_symm (V := HP) (M := nM) (fun R p hp r hr => (HP_sym (vl_lt R) hp hr).1) c
  --> S : ∀ (d : (Fin 5 → ℕ) → ℝ), ∑ I ∈ BX 5 nM, c I * sg HP nM d I = ∑ I ∈ BX 5 nM, d I * sg HP nM c I
  have S1 := S ψ; have S2 := S χ
  --> S1 : ∑ I ∈ BX 5 nM, c I * sg HP nM ψ I = ∑ I ∈ BX 5 nM, ψ I * sg HP nM c I
  --> S2 : ∑ I ∈ BX 5 nM, c I * sg HP nM χ I = ∑ I ∈ BX 5 nM, χ I * sg HP nM c I
  have δ := sub_pos.2 F41.1
  --> δ : 0 < eGap - eLow
  simp only [L] at G
  --> G : … ≤ ∑ x ∈ BX 5 nM, (c x * v 0 + ψ x * v 1 + χ x * v 2) * (sg HP nM c x * v 0 + sg HP nM ψ x * v 1 + sg HP nM χ x * v 2)
  generalize sg HP nM c = c' at *; generalize sg HP nM ψ = ψ' at *; generalize sg HP nM χ = χ' at *
  --> c' : (Fin 5 → ℕ) → ℝ;  neg : ∑ I ∈ BX 5 nM, c I * c' I < eLow * ∑ I ∈ BX 5 nM, c I ^ 2
  --> S : ∀ (d : (Fin 5 → ℕ) → ℝ), ∑ I ∈ BX 5 nM, c I * sg HP nM d I = ∑ I ∈ BX 5 nM, d I * c' I
  --> ψ' : (Fin 5 → ℕ) → ℝ;  T : ∑ I ∈ BX 5 nM, (ψ' I - eGap * ψ I) * (ψ' I - eLow * ψ I) < 0
  --> Z : ∀ {I : Fin 5 → ℕ}, I ∈ BX 5 nM → chg I ≠ 8 → ψ I = 0 ∧ ψ' I = 0
  --> S1 : ∑ I ∈ BX 5 nM, c I * ψ' I = ∑ I ∈ BX 5 nM, ψ I * c' I;  χ' : (Fin 5 → ℕ) → ℝ
  --> T' : ∑ I ∈ BX 5 nM, (χ' I - eGap * χ I) * (χ' I - eLow * χ I) < 0
  --> S2 : ∑ I ∈ BX 5 nM, c I * χ' I = ∑ I ∈ BX 5 nM, χ I * c' I
  --> Z' : ∀ I ∈ BX 5 nM, ψ I = 0 ∧ ψ' I = 0 ∨ χ I = 0 ∧ χ' I = 0
  --> L : ∀ (I : Fin 5 → ℕ), … = c' I * v 0 + ψ' I * v 1 + χ' I * v 2
  --> G : … ≤ ∑ x ∈ BX 5 nM, (c x * v 0 + ψ x * v 1 + χ x * v 2) * (c' x * v 0 + ψ' x * v 1 + χ' x * v 2)
  have K := sum_le_sum fun I (hI : I ∈ BX 5 nM) => show
    (eGap - eLow) * ((c I * v 0 + ψ I * v 1 + χ I * v 2) * (c' I * v 0 + ψ' I * v 1 + χ' I * v 2) -
      eGap * (c I * v 0 + ψ I * v 1 + χ I * v 2) ^ 2) ≤
    v 0 ^ 2 * ((eGap - eLow) * (c I * c' I - eLow * c I ^ 2)) + v 1 ^ 2 * ((ψ' I - eGap * ψ I) * (ψ' I - eLow * ψ I)) +
      v 2 ^ 2 * ((χ' I - eGap * χ I) * (χ' I - eLow * χ I)) +
      (eGap - eLow) * v 0 * (v 1 * (ψ I * c' I - c I * ψ' I) + v 2 * (χ I * c' I - c I * χ' I)) by
    rcases Z' I hI with ⟨a, b⟩ | ⟨a, b⟩ <;> rw [a, b]
    --> a : ψ I = 0;  b : ψ' I = 0
    --> ⊢ (eGap - eLow) * ((c I * v 0 + 0 * v 1 + χ I * v 2) * (c' I * v 0 + 0 * v 1 + χ' I * v 2) - eGap * (c I * v 0 + 0 * v 1 + χ I * v 2) ^ 2) ≤ … + v 1 ^ 2 * ((0 - eGap * 0) * (0 - eLow * 0)) + … + (eGap - eLow) * v 0 * (v 1 * (0 * c' I - c I * 0) + v 2 * (χ I * c' I - c I * χ' I))
    · linear_combination sq_nonneg (v 0 * (eGap - eLow) * c I - v 2 * (χ' I - eGap * χ I))
    --> a : χ I = 0;  b : χ' I = 0
    --> ⊢ (eGap - eLow) * ((c I * v 0 + ψ I * v 1 + 0 * v 2) * (c' I * v 0 + ψ' I * v 1 + 0 * v 2) - eGap * (c I * v 0 + ψ I * v 1 + 0 * v 2) ^ 2) ≤ … + v 2 ^ 2 * ((0 - eGap * 0) * (0 - eLow * 0)) + (eGap - eLow) * v 0 * (v 1 * (ψ I * c' I - c I * ψ' I) + v 2 * (0 * c' I - c I * 0))
    · linear_combination sq_nonneg (v 0 * (eGap - eLow) * c I - v 1 * (ψ' I - eGap * ψ I))
  simp only [sum_add_distrib, sum_sub_distrib, ← mul_sum, S1, S2, sub_self, mul_zero, add_zero] at K
  --> K : (eGap - eLow) * (∑ x ∈ BX 5 nM, (c x * v 0 + ψ x * v 1 + χ x * v 2) * (c' x * v 0 + ψ' x * v 1 + χ' x * v 2) - eGap * ∑ i ∈ BX 5 nM, (c i * v 0 + ψ i * v 1 + χ i * v 2) ^ 2) ≤ v 0 ^ 2 * ((eGap - eLow) * (∑ x ∈ BX 5 nM, c x * c' x - eLow * ∑ i ∈ BX 5 nM, c i ^ 2)) + v 1 ^ 2 * ∑ i ∈ BX 5 nM, (ψ' i - eGap * ψ i) * (ψ' i - eLow * ψ i) + v 2 ^ 2 * ∑ i ∈ BX 5 nM, (χ' i - eGap * χ i) * (χ' i - eLow * χ i)
  have K := (mul_nonneg δ.le (sub_nonneg.2 G)).trans K
  --> K : 0 ≤ v 0 ^ 2 * ((eGap - eLow) * (∑ x ∈ BX 5 nM, c x * c' x - eLow * ∑ i ∈ BX 5 nM, c i ^ 2)) + v 1 ^ 2 * ∑ i ∈ BX 5 nM, (ψ' i - eGap * ψ i) * (ψ' i - eLow * ψ i) + v 2 ^ 2 * ∑ i ∈ BX 5 nM, (χ' i - eGap * χ i) * (χ' i - eLow * χ i)
  have N := mul_neg_of_pos_of_neg δ (sub_neg.2 neg)
  --> N : (eGap - eLow) * (∑ I ∈ BX 5 nM, c I * c' I - eLow * ∑ I ∈ BX 5 nM, c I ^ 2) < 0
  have a := mul_nonpos_of_nonneg_of_nonpos (sq_nonneg (v 0)) N.le
  --> a : v 0 ^ 2 * ((eGap - eLow) * (∑ I ∈ BX 5 nM, c I * c' I - eLow * ∑ I ∈ BX 5 nM, c I ^ 2)) ≤ 0
  have b := mul_nonpos_of_nonneg_of_nonpos (sq_nonneg (v 1)) T.le
  --> b : v 1 ^ 2 * ∑ I ∈ BX 5 nM, (ψ' I - eGap * ψ I) * (ψ' I - eLow * ψ I) ≤ 0
  have d := mul_nonpos_of_nonneg_of_nonpos (sq_nonneg (v 2)) T'.le
  --> d : v 2 ^ 2 * ∑ I ∈ BX 5 nM, (χ' I - eGap * χ I) * (χ' I - eLow * χ I) ≤ 0
  have z {x y : ℝ} (h : y < 0) (e : x ^ 2 * y = 0) : x = 0 := by simpa [h.ne] using e
  refine v0 (funext fun i => ?_)
  --> i : Fin 3  ⊢ v i = 0 i
  fin_cases i
  --> ⊢ v ((fun i => i) ⟨0, ⋯⟩) = 0 ((fun i => i) ⟨0, ⋯⟩)
  exacts [z (x := v 0) N (by linarith only [K, a, b, d]), z (x := v 1) T (by linarith only [K, a, b, d]),
    z (x := v 2) T' (by linarith only [K, a, b, d])]

theorem finite_bound (h : ON (range nM) φ) (hV : ∀ z : _ → ℂ, 0 ≤ GQ (R2 nM) (fun p q => VP 1 p q - VP 0 p q) z)
    {F : DN 5} (hA : Anti F) : eLow * ‖F‖ ^ 2 ≤
    5 * m1 φ nM F aP + 10 * m2 φ nM F (VP 0) + 10 * av fun π => ∑ I ∈ BX 3 nV,
      GQ (R2 nM) (fun p q => VP 1 p q - VP 0 p q) fun p => ⟪pp φ I, cn (φ p.2) (cn (φ p.1) (pm π F))⟫_ℂ := by
  let c (I : Fin 5 → ℕ) := ⟪pp φ I, F⟫_ℂ
  have e0 (π I) : ⟪pp φ I, pm π F⟫_ℂ = c (I ∘ π.symm) := by rw [ip_pm', pm_pp]; /-> ⊢ ⟪pp φ (I ∘ ⇑π⁻¹), F⟫_ℂ = c (I ∘ ⇑(Equiv.symm π)) -/ rfl
  have e1 (π) : pm π (prj (BX 5 nM) (pp φ) F) = prj (BX 5 nM) (pp φ) (pm π F) := by
    simp only [prj_apply, e0]; /-> ⊢ (pm π) (∑ i ∈ BX 5 nM, ⟪pp φ i, F⟫_ℂ • pp φ i) = ∑ x ∈ BX 5 nM, c (x ∘ ⇑(Equiv.symm π)) • pp φ x -/ exact pm_io π c
  have e2 (π R) (p : ℕ × ℕ) : ⟪pp φ R, cn (φ p.2) (cn (φ p.1) (pm π F))⟫_ℂ = c (c2 p R ∘ π.symm) := by
    simp only [ip_cn, ← pp_cons, e0, c2]
  have O := outside h (F - prj (BX 5 nM) (pp φ) F)
    (fun i j ij e => by rw [map_sub, e1, hA i j ij e, map_neg]; abel) fun I hI => (h.pp 5).rem0 _ hI
  --> O : eLow * ‖F - (prj (BX 5 nM) (pp φ)) F‖ ^ 2 ≤ 5 * m1 φ nM (F - (prj (BX 5 nM) (pp φ)) F) aP + 10 * m2 φ nM (F - (prj (BX 5 nM) (pp φ)) F) (VP 0)
  have a : m1 φ nM (F - prj (BX 5 nM) (pp φ) F) aP = m1 φ nM F aP - m1 φ nM (io φ nM c) aP := by
    simp only [m1, ← av_sub]; congr 1; ext π
    --> π : Perm (Fin 5)
    --> ⊢ (GQ (range nM) aP fun p => (cn (φ p)) ((pm π) (F - (prj (BX 5 nM) (pp φ)) F))) = (GQ (range nM) aP fun p => (cn (φ p)) ((pm π) F)) - GQ (range nM) aP fun p => (cn (φ p)) ((pm π) (io φ nM c))
    rw [GQ_congr (fun _ _ _ _ => rfl) fun p hp => by rw [map_sub, map_sub, e1, cn_prj h hp], (h.pp 4).grem]
    --> ⊢ (… - ∑ i ∈ BX 4 nM, GQ (range nM) aP fun k => ⟪pp φ i, (cn (φ k)) ((pm π) F)⟫_ℂ) = (GQ (range nM) aP fun p => (cn (φ p)) ((pm π) F)) - …
    congr 1; rw [pm_io, GQ_congr (fun _ _ _ _ => rfl) fun p hp => cn_io h hp _, GQ_io h]
    --> ⊢ (∑ i ∈ BX 4 nM, …) = ∑ I ∈ BX 4 nM, GQ (range nM) aP fun k => c (Fin.cons k I ∘ ⇑(Equiv.symm π))
    simp only [ip_cn, ← pp_cons, e0]
  have b : m2 φ nM (F - prj (BX 5 nM) (pp φ) F) (VP 0) = m2 φ nM F (VP 0) - m2 φ nM (io φ nM c) (VP 0) := by
    rw [m2_io h]; simp only [m2, ← av_sub]; congr 1; ext π
    --> π : Perm (Fin 5)
    --> ⊢ (GQ (R2 nM) (VP 0) fun p => (cn (φ p.2)) ((cn (φ p.1)) ((pm π) (F - (prj (BX 5 nM) (pp φ)) F)))) = (GQ (R2 nM) (VP 0) fun p => (cn (φ p.2)) ((cn (φ p.1)) ((pm π) F))) - ∑ R ∈ BX 3 nM, GQ (R2 nM) (VP 0) fun p => c (c2 p R ∘ ⇑(Equiv.symm π))
    rw [GQ_congr (fun _ _ _ _ => rfl) fun p hp => by
      --> p : ℕ × ℕ;  hp : p ∈ R2 nM
      --> ⊢ (cn (φ p.2)) ((cn (φ p.1)) ((pm π) (F - (prj (BX 5 nM) (pp φ)) F))) = ?m.482 p
      rw [map_sub, map_sub, map_sub, e1, cn_prj h (mem_product.1 hp).1, cn_prj h (mem_product.1 hp).2], (h.pp 3).grem]
    --> ⊢ (… - ∑ i ∈ BX 3 nM, GQ (R2 nM) (VP 0) fun k => ⟪pp φ i, (cn (φ k.2)) ((cn (φ k.1)) ((pm π) F))⟫_ℂ) = (GQ (R2 nM) (VP 0) fun p => (cn (φ p.2)) ((cn (φ p.1)) ((pm π) F))) - …
    simp only [e2]
  have an (i j : Fin 5) (ij : i ≠ j) (e : i.val < 3 ↔ j.val < 3) (I) : c (I ∘ swap i j) = -c I := by
    rw [← symm_swap, ← e0, hA i j ij e, inner_neg_right]
  have t1 := temple h hV (c := fun I => (c I).re) fun i j ij e I => by simp only [an i j ij e, Complex.neg_re]
  --> t1 : eLow * ∑ I ∈ BX 5 nM, (c I).re ^ 2 ≤ ∑ I ∈ BX 5 nM, (c I).re * sg HP nM (fun I => (c I).re) I
  have t2 := temple h hV (c := fun I => (c I).im) fun i j ij e I => by simp only [an i j ij e, Complex.neg_im]
  --> t2 : eLow * ∑ I ∈ BX 5 nM, (c I).im ^ 2 ≤ ∑ I ∈ BX 5 nM, (c I).im * sg HP nM (fun I => (c I).im) I
  have q := (HQ_reim c).symm.trans (HQ_eq h c)
  --> q : ∑ I ∈ BX 5 nM, (c I).re * sg HP nM (fun I => (c I).re) I + ∑ I ∈ BX 5 nM, (c I).im * sg HP nM (fun I => (c I).im) I = 5 * m1 φ nM (io φ nM c) aP + 10 * m2 φ nM (io φ nM c) (VP 0) + 10 * av fun π => ∑ R ∈ BX 3 nV, GQ (R2 nM) (fun p q => VP 1 p q - VP 0 p q) fun p => c (c2 p R ∘ ⇑(Equiv.symm π))
  rw [a, b, (h.pp 5).nrem] at O
  --> O : eLow * (‖F‖ ^ 2 - ∑ i ∈ BX 5 nM, ‖⟪pp φ i, F⟫_ℂ‖ ^ 2) ≤ 5 * (m1 φ nM F aP - m1 φ nM (io φ nM c) aP) + 10 * (m2 φ nM F (VP 0) - m2 φ nM (io φ nM c) (VP 0))
  simp only [show ∀ I, ‖⟪pp φ I, F⟫_ℂ‖ ^ 2 = (c I).re ^ 2 + (c I).im ^ 2 from fun I => by
    --> I : Fin 5 → ℕ  ⊢ ‖⟪pp φ I, F⟫_ℂ‖ ^ 2 = (c I).re ^ 2 + (c I).im ^ 2
    rw [Complex.sq_norm, Complex.normSq_apply, sq, sq], sum_add_distrib] at O
  --> O : eLow * (‖F‖ ^ 2 - (∑ x ∈ BX 5 nM, (c x).re ^ 2 + ∑ x ∈ BX 5 nM, (c x).im ^ 2)) ≤ …
  simp only [e2]; /-> ⊢ eLow * ‖F‖ ^ 2 ≤ … + 10 * av fun π => ∑ x ∈ BX 3 nV, GQ (R2 nM) (fun p q => VP 1 p q - VP 0 p q) fun p => c (c2 p x ∘ ⇑(Equiv.symm π)) -/ linarith
end Finite

/-! ## The one-electron inequality -/
section One
open Real Numerics BoundedContinuousFunction
open scoped FourierTransform

def gw (a : ℝ) (x : Space) : ℝ := ∑ A ∈ range 7, gr a (v3 (nuc A)) x
def rad (t : ℕ) (s : ℝ) : ℝ := ∑ m ∈ range (nG t), gc t m * exp (-(ga t m * s))
def GW (t : ℕ) (x : Space) : ℝ := ∑ m ∈ range (nG t), gc t m * gw (ga t m) x +
  ∑ m ∈ range (11 * t), gw0 * sgn m * (Nat.choose 10 m : ℝ) * gw (m * gwa) x
lemma gw_inv (a p q x) : gw a ((iso 1 norm_one p q).symm x) = gw a x := by
  have := nuc_refl p q (fun s => exp (-(a * s))) ((iso 1 norm_one p q).symm x)
  --> this : ∑ A ∈ range 7, rexp (-(a * ‖(iso 1 ⋯ p q) ((iso 1 ⋯ p q).symm x) - v3 (nuc A)‖ ^ 2)) = ∑ A ∈ range 7, rexp (-(a * ‖(iso 1 ⋯ p q).symm x - v3 (nuc A)‖ ^ 2))
  rw [LinearIsometryEquiv.apply_symm_apply] at this; /-> this : ∑ A ∈ range 7, rexp (-(a * ‖x - v3 (nuc A)‖ ^ 2)) = … -/ exact this.symm
def Mat (w : Space → ℝ) (M : ℕ → ℕ → ℝ) : Prop :=
  Tame w ∧ ∀ a < nX, ∀ b < nX, ∫ x, w x * (conj (sfi a x) * sfi b x) = M a b
lemma Mat.add {w v M N} (h : Mat w M) (h' : Mat v N) : Mat (fun x => w x + v x) fun a b => M a b + N a b :=
  ⟨h.1.add h'.1, fun a ha b hb => by
    --> ⊢ ∫ (x : Space), ↑((fun x => w x + v x) x) * ((starRingEnd ℂ) ((sfi a) x) * (sfi b) x) = ↑((fun a b => M a b + N a b) a b)
    have r := (sfi a).rd.cj.mul (sfi b).rd
    --> r : RD fun x => (starRingEnd ℂ) ((sfi a) x) * (sfi b) x
    simp only [Complex.ofReal_add, add_mul]; /-> ⊢ ∫ (x : Space), ↑(w x) * … + ↑(v x) * ((starRingEnd ℂ) ((sfi a) x) * (sfi b) x) = ↑(M a b) + ↑(N a b) -/ rw [integral_add (h.1 _ r) (h'.1 _ r), h.2 a ha b hb, h'.2 a ha b hb]⟩
lemma Mat.sum {n} {w : ℕ → Space → ℝ} {M : ℕ → ℕ → ℕ → ℝ} (h : ∀ i < n, Mat (w i) (M i)) (c : ℕ → ℝ) :
    Mat (fun x => ∑ i ∈ range n, c i * w i x) fun a b => ∑ i ∈ range n, c i * M i a b := by
  induction n with
  --> h : ∀ i < 0, Mat (w i) (M i)
  --> ⊢ Mat (fun x => ∑ i ∈ range 0, c i * w i x) fun a b => ∑ i ∈ range 0, c i * M i a b
  | zero => simp [Mat, Tame]
  | succ n ih =>
    --> ih : (∀ i < n, Mat (w i) (M i)) → Mat (fun x => ∑ i ∈ range n, c i * w i x) fun a b => ∑ i ∈ range n, c i * M i a b
    --> h : ∀ i < n + 1, Mat (w i) (M i)
    --> ⊢ Mat (fun x => ∑ i ∈ range (n + 1), c i * w i x) fun a b => ∑ i ∈ range (n + 1), c i * M i a b
    simp only [sum_range_succ]
    --> ⊢ Mat (fun x => ∑ i ∈ range n, c i * w i x + c n * w n x) fun a b => ∑ i ∈ range n, c i * M i a b + c n * M n a b
    have h' := h n (by omega)
    --> h' : Mat (w n) (M n)
    exact (ih fun i hi => h i (by omega)).add ⟨h'.1.cmul _, fun a ha b hb => by
      --> a : ℕ;  ha : a < nX;  b : ℕ;  hb : b < nX
      --> ⊢ ∫ (x : Space), ↑((fun x => c n * w n x) x) * ((starRingEnd ℂ) ((sfi a) x) * (sfi b) x) = ↑((fun a b => c n * M n a b) a b)
      simp only [Complex.ofReal_mul, mul_assoc, integral_const_mul, h'.2 a ha b hb]⟩
def VG : D1 := ∑ m ∈ range (7 * nG 0), (gc 0 (m / 7) : ℂ) • gs (ga 0 (m / 7)) (v3 (nuc (m % 7)))
lemma RR_symm (f g) : RR g f = conj (RR f g) := by
  rw [← sS_cj, act_RR, RR_apply, RR_apply, ← Ck_sw, sw_ten, act_S, act_S]; congr 4; ext; /-> x✝ : Space  ⊢ f x✝ = (st (st f)) x✝ -/ simp
def gP' (j : ℕ) : D1 := ∑ a ∈ range nX, (gv j a : ℂ) • sfi a

variable [FF]
lemma ga_pos {t m} (ht : t < 2) (hm : m < nG t) : 0 < ga t m ∧ 0 ≤ gc t m := F19.2.2.2.2.2.2 t ht m hm
lemma gw_mat {a} (h : 0 ≤ a) : Mat (gw a) fun i j => mG a (i / 7) (i % 7) (j / 7) (j % 7) := by
  have t1 (A) : Tame (gr a A) := Tame.bdd (by fun_prop) 1 (gr_le h A)
  have t : Tame (gw a) := Tame.sum _ fun A _ => t1 (v3 (nuc A))
  refine ⟨t, fun i hi j hj => ?_⟩
  --> i : ℕ;  hi : i < nX;  j : ℕ;  hj : j < nX
  --> ⊢ ∫ (x : Space), ↑(gw a x) * ((starRingEnd ℂ) ((sfi i) x) * (sfi j) x) = ↑((fun i j => …) i j)
  have h1 := div7 hi; have h2 := div7 hj
  --> h1 : i / 7 < nS;  h2 : j / 7 < nS
  simp only [sfi]; generalize i / 7 = s at *; generalize j / 7 = s2 at *
  --> s : ℕ;  h1 : s < nS;  s2 : ℕ;  h2 : s2 < nS
  --> ⊢ ∫ (x : Space), ↑(gw a x) * ((starRingEnd ℂ) ((sf s (i % 7)) x) * (sf s2 (j % 7)) x) = ↑(mG a s (i % 7) s2 (j % 7))
  have hp := add_pos (sa_pos h1) (sa_pos h2)
  --> hp : 0 < sa s + sa s2
  rw [← wf_apply t, half2 _ (act_wf sF t (gw_inv a 0 1)) h1 h2 fun l l2 => nrm (sa s + sa s2 + a) / nrm (sa s + sa s2) *
    ∑ A ∈ range 7, qw s s2 (i % 7) (j % 7) l l2 * exp (-(red (sa s + sa s2) a *
      ∑ c ∈ range 3, (qc s s2 (i % 7) (j % 7) l l2 c - nuc A c) ^ 2))]
  --> ⊢ ↑(if spz s ≠ spz s2 then 0 else ↑(slz s + 1) * ∑ l ∈ range (nh s), ∑ l2 ∈ range (nl s2), nrm (sa s + sa s2 + a) / nrm (sa s + sa s2) * ∑ A ∈ range 7, qw s s2 (i % 7) (j % 7) l l2 * rexp (-(red (sa s + sa s2) a * ∑ c ∈ range 3, (qc s s2 (i % 7) (j % 7) l l2 c - nuc A c) ^ 2))) = ↑(mG a s (i % 7) s2 (j % 7))
  · simp only [mG, sum_comm (s := range 7), ← mul_sum]
  --> ⊢ ∀ (l l2 : ℕ), ↑(pw s l) * ↑(pw s2 l2) * ((wf t) (prim s (i % 7) l)) (prim s2 (j % 7) l2) = ↑(nrm (sa s + sa s2 + a) / nrm (sa s + sa s2) * ∑ A ∈ range 7, qw s s2 (i % 7) (j % 7) l l2 * rexp (-(red (sa s + sa s2) a * ∑ c ∈ range 3, (qc s s2 (i % 7) (j % 7) l l2 c - nuc A c) ^ 2)))
  intro l l2
  --> l l2 : ℕ
  simp only [prim, wf_gs _ (sa_pos h1) (sa_pos h2), pd_eq, qc_eq, gw, sum_mul]
  --> ⊢ ↑(pw s l) * ↑(pw s2 l2) * ↑(rexp (-(red (sa s) (sa s2) * pd s (i % 7) l s2 (j % 7) l2)) * ∫ (x : Space), ∑ i_1 ∈ range 7, gr a (v3 (nuc i_1)) x * gr (sa s + sa s2) (v3 (qc s s2 (i % 7) (j % 7) l l2)) x) = …
  rw [integral_finset_sum _ fun A _ => by simpa using (t1 (v3 (nuc A)) _ (gr_rd hp _)).re]
  --> ⊢ ↑(pw s l) * ↑(pw s2 l2) * ↑(… * ∑ i_1 ∈ range 7, ∫ (a_1 : Space), gr a (v3 (nuc i_1)) a_1 * gr (sa s + sa s2) (v3 (qc s s2 (i % 7) (j % 7) l l2)) a_1) = …
  simp only [mul_comm (gr a _ _), int_gr_mul (add_pos_of_pos_of_nonneg hp h), v3_dd, ← mul_sum, ← sum_mul, qw,
    ← Complex.ofReal_mul]
  --> ⊢ ↑(pw s l * pw s2 l2 * (… * ((∑ i_1 ∈ range 7, rexp (-(red (sa s + sa s2) a * ∑ c ∈ range 3, (qc s s2 (i % 7) (j % 7) l l2 c - nuc i_1 c) ^ 2))) * nrm (sa s + sa s2 + a)))) = ↑(… * (pw s l * pw s2 l2 * (rexp (-(red (sa s) (sa s2) * pd s (i % 7) l s2 (j % 7) l2)) * nrm (sa s + sa s2)) * ∑ i_1 ∈ range 7, rexp (-(red (sa s + sa s2) a * ∑ c ∈ range 3, (qc s s2 (i % 7) (j % 7) l l2 c - nuc i_1 c) ^ 2))))
  congr 1; have := nrm_pos hp
  --> this : 0 < nrm (sa s + sa s2)  ⊢ pw s l * pw s2 l2 * … = … * …
  generalize (∑ A ∈ range 7, _ : ℝ) = z; generalize exp _ = e; /-> z e : ℝ  ⊢ pw s l * pw s2 l2 * (e * (z * nrm (sa s + sa s2 + a))) = … * (pw s l * pw s2 l2 * (e * nrm (sa s + sa s2)) * z) -/ field_simp
lemma GW_mat {t} (ht : t < 2) : ∃ h : Tame (GW t), ∀ a < nX, ∀ b < nX, wf h (sfi a) (sfi b) = fG t a b := by
  have m := (Mat.sum (fun m hm => gw_mat (ga_pos ht hm).1.le) (gc t)).add
    (Mat.sum (n := 11 * t) (fun m _ => gw_mat (mul_nonneg m.cast_nonneg F19.2.2.1.le))
      fun m => gw0 * sgn m * (Nat.choose 10 m : ℝ))
  --> m : Mat (fun x => ∑ i ∈ range (nG t), gc t i * gw (ga t i) x + ∑ i ∈ range (11 * t), gw0 * sgn i * ↑(Nat.choose 10 i) * gw (↑i * gwa) x) fun a b => ∑ i ∈ range (nG t), gc t i * mG (ga t i) (a / 7) (a % 7) (b / 7) (b % 7) + ∑ i ∈ range (11 * t), gw0 * sgn i * ↑(Nat.choose 10 i) * mG (↑i * gwa) (a / 7) (a % 7) (b / 7) (b % 7)
  have tt : Tame (GW t) := And.left m
  refine ⟨tt, fun a ha b hb => ?_⟩
  --> a : ℕ;  ha : a < nX;  b : ℕ;  hb : b < nX  ⊢ ((wf tt) (sfi a)) (sfi b) = ↑(fG t a b)
  unfold fG; split_ifs with h
  --> h : a < b  ⊢ ((wf tt) (sfi a)) (sfi b) = ↑(fG0 t b a)
  · rw [wf_symm, fG0, if_neg (by omega), ← Complex.conj_ofReal]; /-> ⊢ (starRingEnd ℂ) (((wf tt) (sfi b)) (sfi a)) = (starRingEnd ℂ) ↑(∑ m ∈ range (nG t), gc t m * mG (ga t m) (b / 7) (b % 7) (a / 7) (a % 7) + ∑ m ∈ range (11 * t), gw0 * sgn m * ↑(Nat.choose 10 m) * mG (↑m * gwa) (b / 7) (b % 7) (a / 7) (a % 7)) -/ exact congrArg _ (m.2 b hb a ha)
  --> h : ¬a < b  ⊢ ((wf tt) (sfi a)) (sfi b) = ↑(fG0 t a b)
  · rw [fG0, if_neg h]; /-> ⊢ ((wf tt) (sfi a)) (sfi b) = ↑(∑ m ∈ range (nG t), gc t m * mG (ga t m) (a / 7) (a % 7) (b / 7) (b % 7) + ∑ m ∈ range (11 * t), gw0 * sgn m * ↑(Nat.choose 10 m) * mG (↑m * gwa) (a / 7) (a % 7) (b / 7) (b % 7)) -/ exact m.2 a ha b hb
lemma VG_apply (x) : VG x = GW 0 x := by
  rw [VG, sum_flat2 _ fun m A => (gc 0 m : ℂ) • gs (ga 0 m) (v3 (nuc A))]
  --> ⊢ (∑ m ∈ range (nG 0), ∑ k ∈ range 7, ↑(gc 0 m) • gs (ga 0 m) (v3 (nuc k))) x = ↑(GW 0 x)
  simp only [GW, mul_zero, sum_range_zero, add_zero, gw, D.sum_apply, mul_sum]; push_cast
  --> ⊢ ∑ x_1 ∈ range (nG 0), ∑ i ∈ range 7, (↑(gc 0 x_1) • gs (ga 0 x_1) (v3 (nuc i))) x = ∑ x_1 ∈ range (nG 0), ∑ x_2 ∈ range 7, ↑(gc 0 x_1) * ↑(gr (ga 0 x_1) (v3 (nuc x_2)) x)
  exact sum_rc fun m hm => sum_rc fun A _ => by rw [D.smul_apply, gs_apply (ga_pos (by omega) hm).1]
lemma VG_inv (p q c) : act ⟨iso 1 norm_one p q, c⟩ VG = VG := by
  ext x; /-> x : Space  ⊢ ((act { σ := iso 1 ⋯ p q, c := c }) VG) x = VG x -/ simp only [act1, VG_apply, cj_real, GW, gw_inv]
lemma vp_pos {s m} (h : s < nS) (hm : m < 7 * nG 0) : 0 < sa s + ga 0 (m / 7) :=
  add_pos (sa_pos h) (ga_pos (by omega) (by omega)).1
lemma VG_prim {s} (h : s < nS) (j l) : mu VG (prim s j l) =
    ∑ m ∈ range (7 * nG 0), (vw s j l m : ℂ) • hs (sa s + ga 0 (m / 7)) (vc s j l m) := by
  rw [mu_comm, VG, map_sum]; refine sum_rc fun m hm => ?_
  --> m : ℕ;  hm : m < 7 * nG 0
  --> ⊢ (mu (prim s j l)) (↑(gc 0 (m / 7)) • gs (ga 0 (m / 7)) (v3 (nuc (m % 7)))) = …
  have hp := vp_pos h hm
  --> hp : 0 < sa s + ga 0 (m / 7)
  simp only [vw, Complex.ofReal_mul, mul_smul, map_smul, ← gs_hs hp]; congr 1; ext x
  --> x : Space
  --> ⊢ ((mu (prim s j l)) (gs (ga 0 (m / 7)) (v3 (nuc (m % 7))))) x = (↑(rexp (-(red (sa s) (ga 0 (m / 7)) * ∑ c ∈ range 3, (pc s j l c - nuc (m % 7) c) ^ 2))) • gs (sa s + ga 0 (m / 7)) (v3 (vc s j l m))) x
  simp only [mu_apply, prim, gs_apply (sa_pos h), gs_apply (ga_pos (t := 0) (m := m / 7) (by omega) (by omega)).1,
    gs_apply hp, D.smul_apply, ← Complex.ofReal_mul, gr_mul hp, v3_dd, v3_mid]
  --> ⊢ ↑(rexp … * gr (sa s + ga 0 (m / 7)) (v3 fun c => (sa s * pc s j l c + ga 0 (m / 7) * nuc (m % 7) c) / (sa s + ga 0 (m / 7))) x) = ↑(rexp (-(red (sa s) (ga 0 (m / 7)) * ∑ c ∈ range 3, (pc s j l c - nuc (m % 7) c) ^ 2)) * gr (sa s + ga 0 (m / 7)) (v3 (vc s j l m)) x)
  rfl
lemma xv_eq {s s2} (h : s < nS) (h2 : s2 < nS) (j j2) : RR (sf s j) (mu VG (sf s2 j2)) = xv s j s2 j2 := by
  rw [← LinearMap.compl₂_apply RR (mu VG), xv]
  --> ⊢ ((RR.compl₂ (mu VG)) (sf s j)) (sf s2 j2) = ↑(if spz s ≠ spz s2 then 0 else ↑(slz s + 1) * ∑ l ∈ range (nh s), ∑ l2 ∈ range (nl s2), pw s l * pw s2 l2 * ((nrm (sa s) * ∑ m ∈ range (7 * nG 0), vw s2 j2 l2 m * cou (1 / sa s + vi s2 m) (∑ c ∈ range 3, (pc s j l c - vc s2 j2 l2 m c) ^ 2)) / (2 * PI)))
  refine half2 (RR.compl₂ (mu VG)) (fun f g => ?_) h h2 _ fun l l2 => ?_
  --> f g : D1  ⊢ ((RR.compl₂ (mu VG)) f) g = ((RR.compl₂ (mu VG)) ((act sF) f)) ((act sF) g)
  · simp only [LinearMap.compl₂_apply]
    --> ⊢ (RR f) ((mu VG) g) = (RR ((act sF) f)) ((mu VG) ((act sF) g))
    rw [← sF_cj (RR f _), act_RR, act_mu, show act sF VG = VG from VG_inv ..]
  --> l l2 : ℕ
  --> ⊢ ↑(pw s l) * ↑(pw s2 l2) * ((RR.compl₂ (mu VG)) (prim s j l)) (prim s2 j2 l2) = ↑(pw s l * pw s2 l2 * …)
  rw [LinearMap.compl₂_apply, VG_prim h2, prim, gs_hs (sa_pos h), map_sum, mul_sum _ _ (nrm _), sum_div]
  --> ⊢ ↑(pw s l) * ↑(pw s2 l2) * ∑ x ∈ range (7 * nG 0), (RR (↑(nrm (sa s)) • hs (sa s) (pc s j l))) (↑(vw s2 j2 l2 x) • hs (sa s2 + ga 0 (x / 7)) (vc s2 j2 l2 x)) = ↑(pw s l * pw s2 l2 * ∑ i ∈ range (7 * nG 0), nrm (sa s) * (vw s2 j2 l2 i * cou (1 / sa s + vi s2 i) (∑ c ∈ range 3, (pc s j l c - vc s2 j2 l2 i c) ^ 2)) / (2 * PI))
  rw [Complex.ofReal_mul, Complex.ofReal_mul, Complex.ofReal_sum]; congr 1; refine sum_rc fun m hm => ?_
  --> m : ℕ;  hm : m < 7 * nG 0
  --> ⊢ … (↑(vw s2 j2 l2 m) • hs (sa s2 + ga 0 (m / 7)) (vc s2 j2 l2 m)) = ↑(nrm (sa s) * (vw s2 j2 l2 m * cou (1 / sa s + vi s2 m) (∑ c ∈ range 3, (pc s j l c - vc s2 j2 l2 m c) ^ 2)) / (2 * PI))
  simp only [map_smulₛₗ, LinearMap.smul_apply, RR_hs (sa_pos h) (vp_pos h2 hm), ← dd3_eq, v3_dd, vi]
  --> ⊢ (RingHom.id ℂ) ↑(vw s2 j2 l2 m) • (starRingEnd ℂ) ↑(nrm (sa s)) • ↑(cou (1 / sa s + 1 / (sa s2 + ga 0 (m / 7))) … / (2 * PI)) = ↑(nrm (sa s) * (vw s2 j2 l2 m * cou (1 / sa s + 1 / (sa s2 + ga 0 (m / 7))) (∑ c ∈ range 3, (pc s j l c - vc s2 j2 l2 m c) ^ 2)) / (2 * PI))
  generalize cou _ _ = z; simp; /-> z : ℝ  ⊢ ↑(vw s2 j2 l2 m) * (↑(nrm (sa s)) * (↑z / (2 * ↑PI))) = ↑(nrm (sa s)) * (↑(vw s2 j2 l2 m) * ↑z) / (2 * ↑PI) -/ ring
lemma nh_le (s) : range (nh s) ⊆ range (nl s) := range_mono (Nat.le_mul_of_pos_right _ (by omega))
lemma lz_le {s} (h : s < nS) : |((slz s + 1 : ℕ) : ℝ)| ≤ 2 * PI := by
  rw [Nat.abs_cast, PI]
  --> ⊢ ↑(slz s + 1) ≤ 2 * π
  have : ((slz s + 1 : ℕ) : ℝ) ≤ 2 := by have := shell_cases h; norm_cast; /-> this : (spy s = 0 ∨ spy s = 1) ∧ (slz s = 0 ∧ spz s = 0 ∨ slz s = 1 ∧ spz s = 0 ∨ slz s = 1 ∧ spz s = 1)  ⊢ slz s + 1 ≤ 2 -/ omega
  linarith [pi_gt_three]
lemma vv_err {s s2 j j2} (h : s < nS) (h2 : s2 < nS) (hj : j < 7) (hj2 : j2 < 7) :
    ‖RR (mu VG (sf s j)) (mu VG (sf s2 j2)) - vv s j s2 j2‖ ≤ eps * (vN s * vN s2) := by
  have ep := eps_pos
  --> ep : 0 < eps
  have pp : 0 < 2 * PI := by unfold PI; /-> ⊢ 0 < 2 * π -/ positivity
  have N0 {s} (h : s < nS) (j l) : 0 ≤ |pw s l| * ∑ m ∈ range (7 * nG 0), |vw s j l m| * (1 + 1 / vi s m) :=
    mul_nonneg (abs_nonneg _) (sum_nonneg fun m hm => by have := vp_pos h (mem_range.1 hm); unfold vi; /-> h✝ : s✝ < nS;  hj : j✝ < 7;  l m : ℕ;  hm : m ∈ range (7 * nG 0);  this : 0 < sa s + ga 0 (m / 7)  ⊢ 0 ≤ |vw s j l m| * (1 + 1 / (1 / (sa s + ga 0 (m / 7)))) -/ positivity)
  have N1 {s} (h : s < nS) (j) : 0 ≤ vn s j := sum_nonneg fun l _ => N0 h j l
  have N2 {s j} (h : s < nS) (hj : j < 7) : vn s j ≤ vN s := single_le_sum (fun j _ => N1 h j) (mem_range.2 hj)
  have E0 {s s2 j j2} (h : s < nS) (h2 : s2 < nS) (hj : j < 7) (hj2 : j2 < 7) (c : ¬(s < s2 ∨ j = 0 ∧ 3 < j2)) :
      ‖RR (mu VG (sf s j)) (mu VG (sf s2 j2)) - vv0 j j2 s s2‖ ≤ eps * (vN s * vN s2) := by
    have n1 := N1 h j; have n2 := N1 h2 j2
    --> n1 : 0 ≤ vn s j;  n2 : 0 ≤ vn s2 j2
    refine le_trans ?_ (mul_le_mul_of_nonneg_left (mul_le_mul (N2 h hj) (N2 h2 hj2) n2 (n1.trans (N2 h hj))) ep.le)
    --> ⊢ ‖(RR ((mu VG) (sf s j))) ((mu VG) (sf s2 j2)) - ↑(vv0 j j2 s s2)‖ ≤ eps * (vn s j * vn s2 j2)
    have e := half2 ((RR.comp (mu VG)).compl₂ (mu VG)) (j := j) (j2 := j2) (fun f g => (act_RR sF _ _).trans
      (by rw [act_mu, act_mu, show act sF VG = VG from VG_inv ..]; rfl)) h h2
      (fun l l2 => pw s l * pw s2 l2 * ((2 * PI)⁻¹ * ∑ m ∈ range (7 * nG 0), vw s j l m * ∑ m2 ∈ range (7 * nG 0),
        vw s2 j2 l2 m2 * cou (vi s m + vi s2 m2) (dd3 (vc s j l m) (vc s2 j2 l2 m2)))) fun l l2 => by
      --> l l2 : ℕ
      --> ⊢ ↑(pw s l) * ↑(pw s2 l2) * (((RR ∘ₛₗ mu VG).compl₂ (mu VG)) (prim s j l)) (prim s2 j2 l2) = ↑(pw s l * pw s2 l2 * ((2 * PI)⁻¹ * ∑ m ∈ range (7 * nG 0), vw s j l m * ∑ m2 ∈ range (7 * nG 0), vw s2 j2 l2 m2 * cou (vi s m + vi s2 m2) (dd3 (vc s j l m) (vc s2 j2 l2 m2))))
      rw [LinearMap.compl₂_apply, LinearMap.comp_apply, VG_prim h, VG_prim h2, B_sum, Complex.ofReal_mul,
        Complex.ofReal_mul]
      --> ⊢ ↑(pw s l) * ↑(pw s2 l2) * ∑ i ∈ range (7 * nG 0), ∑ j_1 ∈ range (7 * nG 0), (starRingEnd ℂ) ↑(vw s j l i) * ↑(vw s2 j2 l2 j_1) * (RR (hs (sa s + ga 0 (i / 7)) (vc s j l i))) (hs (sa s2 + ga 0 (j_1 / 7)) (vc s2 j2 l2 j_1)) = ↑(pw s l) * ↑(pw s2 l2) * ↑…
      congr 1; simp only [mul_sum, Complex.ofReal_sum]
      --> ⊢ … = ∑ x ∈ range (7 * nG 0), ∑ i ∈ range (7 * nG 0), ↑((2 * PI)⁻¹ * (vw s j l x * (vw s2 j2 l2 i * cou (vi s x + vi s2 i) (dd3 (vc s j l x) (vc s2 j2 l2 i)))))
      refine sum_rc fun m hm => sum_rc fun m2 hm2 => ?_
      --> m : ℕ;  hm : m < 7 * nG 0;  m2 : ℕ;  hm2 : m2 < 7 * nG 0
      --> ⊢ (starRingEnd ℂ) ↑(vw s j l m) * ↑(vw s2 j2 l2 m2) * (RR (hs (sa s + ga 0 (m / 7)) (vc s j l m))) (hs (sa s2 + ga 0 (m2 / 7)) (vc s2 j2 l2 m2)) = ↑((2 * PI)⁻¹ * (vw s j l m * (vw s2 j2 l2 m2 * cou (vi s m + vi s2 m2) (dd3 (vc s j l m) (vc s2 j2 l2 m2)))))
      rw [RR_hs (vp_pos h hm) (vp_pos h2 hm2), vi, vi]; generalize cou _ _ = z; simp; /-> z : ℝ  ⊢ ↑(vw s j l m) * ↑(vw s2 j2 l2 m2) * (↑z / (2 * ↑PI)) = (↑PI)⁻¹ * 2⁻¹ * (↑(vw s j l m) * (↑(vw s2 j2 l2 m2) * ↑z)) -/ ring
    --> e : (((RR ∘ₛₗ mu VG).compl₂ (mu VG)) (sf s j)) (sf s2 j2) = ↑(if spz s ≠ spz s2 then 0 else ↑(slz s + 1) * ∑ l ∈ range (nh s), ∑ l2 ∈ range (nl s2), pw s l * pw s2 l2 * ((2 * PI)⁻¹ * ∑ m ∈ range (7 * nG 0), vw s j l m * ∑ m2 ∈ range (7 * nG 0), vw s2 j2 l2 m2 * cou (vi s m + vi s2 m2) (dd3 (vc s j l m) (vc s2 j2 l2 m2))))
    rw [LinearMap.compl₂_apply, LinearMap.comp_apply] at e
    --> e : (RR ((mu VG) (sf s j))) ((mu VG) (sf s2 j2)) = …
    rw [e, vv0, if_neg c, ← Complex.ofReal_sub, Complex.norm_real, Real.norm_eq_abs]
    split_ifs
    --> h✝ : spz s ≠ spz s2  ⊢ |0 - 0| ≤ eps * (vn s j * vn s2 j2)
    · rw [sub_self, abs_zero]; /-> ⊢ 0 ≤ eps * (vn s j * vn s2 j2) -/ positivity
    --> h✝ : ¬spz s ≠ spz s2  ⊢ (long)
    simp only [div_eq_inv_mul _ (2 * PI)]
    refine (err_mul (err_sum fun l _ => err_sum fun l2 _ => err_mul (err_mul (err_sum fun m hm => err_mul
      (err_sum fun m2 hm2 => err_mul (couB_err (q := vi s m) (q' := vi s2 m2) (one_div_pos.2 (vp_pos h hm))
      (one_div_pos.2 (vp_pos h2 hm2)) _)))))).trans ?_
    --> ⊢ |↑(slz s + 1)| * ∑ i ∈ range (nh s), ∑ i_1 ∈ range (nl s2), |pw s i * pw s2 i_1| * (|(2 * PI)⁻¹| * ∑ i_2 ∈ range (7 * nG 0), |vw s j i i_2| * ∑ i ∈ range (7 * nG 0), |vw s2 j2 i_1 i| * (eps * ((1 + 1 / vi s i_2) * (1 + 1 / vi s2 i)))) ≤ eps * (vn s j * vn s2 j2)
    calc _ = |((slz s + 1 : ℕ) : ℝ)| / (2 * PI) * (eps * ((∑ l ∈ range (nh s), |pw s l| *
          ∑ m ∈ range (7 * nG 0), |vw s j l m| * (1 + 1 / vi s m)) * vn s2 j2)) := by
          rw [vn, sum_mul_sum]; simp only [mul_mul_mul_comm |pw s _| (∑ _ ∈ _, _), sum_mul_sum]
          --> ⊢ … = |↑(slz s + 1)| / (2 * PI) * (eps * ∑ x ∈ range (nh s), ∑ x_1 ∈ range (nl s2), |pw s x| * |pw s2 x_1| * ∑ i ∈ range (7 * nG 0), ∑ j_1 ∈ range (7 * nG 0), |vw s j x i| * (1 + 1 / vi s i) * (|vw s2 j2 x_1 j_1| * (1 + 1 / vi s2 j_1)))
          simp only [mul_sum]; scg l _; scg l2 _; scg m _; scg m2 _
          --> l : ℕ;  x✝³ : l ∈ range (nh s);  l2 : ℕ;  x✝² : l2 ∈ range (nl s2);  m : ℕ
          --> x✝¹ : m ∈ range (7 * nG 0);  m2 : ℕ;  x✝ : m2 ∈ range (7 * nG 0)
          --> ⊢ |↑(slz s + 1)| * (|pw s l * pw s2 l2| * (|(2 * PI)⁻¹| * (|vw s j l m| * (|vw s2 j2 l2 m2| * (eps * ((1 + 1 / vi s m) * (1 + 1 / vi s2 m2))))))) = |↑(slz s + 1)| / (2 * PI) * (eps * (|pw s l| * |pw s2 l2| * (|vw s j l m| * (1 + 1 / vi s m) * (|vw s2 j2 l2 m2| * (1 + 1 / vi s2 m2)))))
          rw [abs_mul, abs_of_pos (inv_pos.2 pp)]; /-> ⊢ |↑(slz s + 1)| * (|pw s l| * |pw s2 l2| * ((2 * PI)⁻¹ * …)) = … -/ ring
      _ ≤ 1 * (eps * (vn s j * vn s2 j2)) := by
          have := sum_nonneg fun l (_ : l ∈ range (nh s)) => N0 h j l
          --> this : 0 ≤ ∑ i ∈ range (nh s), |pw s i| * ∑ m ∈ range (7 * nG 0), |vw s j i m| * (1 + 1 / vi s m)
          gcongr ?_ * (_ * (?_ * _))
          --> ⊢ |↑(slz s + 1)| / (2 * PI) ≤ 1
          exacts [(div_le_one pp).2 (lz_le h), sum_le_sum_of_subset_of_nonneg (nh_le s) fun l _ _ => N0 h j l]
      _ = _ := one_mul _
  have E1 {s s2 j j2} (h : s < nS) (h2 : s2 < nS) (hj : j < 7) (hj2 : j2 < 7) (c : ¬s < s2) :
      ‖RR (mu VG (sf s j)) (mu VG (sf s2 j2)) - vv1 s j s2 j2‖ ≤ eps * (vN s * vN s2) := by
    unfold vv1; split_ifs with e
    swap; /-> e : ¬(3 < j ∨ j = 0 ∧ 3 < j2)  ⊢ ‖(RR ((mu VG) (sf s j))) ((mu VG) (sf s2 j2)) - ↑(vv0 j j2 s s2)‖ ≤ eps * (vN s * vN s2) -/ · exact E0 h h2 hj hj2 (by omega)
    --> e : 3 < j ∨ j = 0 ∧ 3 < j2
    --> ⊢ ‖… - ↑(sgn (spy s) * sgn (spy s2) * vv0 (ng j) (ng j2) s s2)‖ ≤ eps * (vN s * vN s2)
    refine le_trans (le_of_eq ?_) (E0 h h2 (ng_inv j hj).1 (ng_inv j2 hj2).1 (by unfold ng; /-> ⊢ ¬(s < s2 ∨ (7 - j) % 7 = 0 ∧ 3 < (7 - j2) % 7) -/ omega))
    --> ⊢ … = ‖(RR ((mu VG) (sf s (ng j)))) ((mu VG) (sf s2 (ng j2))) - ↑(vv0 (ng j) (ng j2) s s2)‖
    rw [← Complex.norm_conj, map_sub, Complex.conj_ofReal, ← sT_cj, act_RR, act_mu, act_mu,
      show act sT VG = VG from VG_inv .., sf_T h hj, sf_T h2 hj2]
    --> ⊢ ‖(RR ((mu VG) (↑(sgn (spy s)) • sf s (ng j)))) ((mu VG) (↑(sgn (spy s2)) • sf s2 (ng j2))) - …‖ = …
    simp only [map_smulₛₗ, LinearMap.smul_apply, RingHom.id_apply, Complex.conj_ofReal, smul_eq_mul,
      Complex.ofReal_mul, mul_comm (sgn (spy s) : ℂ) (sgn _), mul_assoc, ← mul_sub, norm_mul]
    --> ⊢ ‖↑(sgn (spy s2)) * (↑(sgn (spy s)) * …) - ↑(sgn (spy s)) * (↑(sgn (spy s2)) * ↑(vv0 (ng j) (ng j2) s s2))‖ = ‖(RR ((mu VG) (sf s (ng j)))) ((mu VG) (sf s2 (ng j2))) - ↑(vv0 (ng j) (ng j2) s s2)‖
    rw [mul_left_comm (sgn (spy s2) : ℂ)]
    --> ⊢ ‖↑(sgn (spy s)) * (↑(sgn (spy s2)) * …) - …‖ = …
    simp only [← mul_sub, norm_mul, sgn_zt, zt_norm, one_mul]
  unfold vv; split_ifs with e
  --> e : s < s2
  --> ⊢ ‖(RR ((mu VG) (sf s j))) ((mu VG) (sf s2 j2)) - ↑(vv1 s2 j2 s j)‖ ≤ eps * (vN s * vN s2)
  · rw [← Complex.norm_conj, map_sub, Complex.conj_ofReal, ← RR_symm, mul_comm (vN s)]
    --> ⊢ ‖(RR ((mu VG) (sf s2 j2))) ((mu VG) (sf s j)) - ↑(vv1 s2 j2 s j)‖ ≤ eps * (vN s2 * vN s)
    exact E1 h2 h hj2 hj (by omega)
  --> e : ¬s < s2
  --> ⊢ ‖(RR ((mu VG) (sf s j))) ((mu VG) (sf s2 j2)) - ↑(vv1 s j s2 j2)‖ ≤ eps * (vN s * vN s2)
  · exact E1 h h2 hj hj2 e

lemma radial {r : ℝ} (hr : 0 < r) : (1 / r - (rad 0 (r ^ 2) + gc0)) ^ 2 ≤
    (rad 1 (r ^ 2) + gw0 * (1 - exp (-(gwa * r ^ 2))) ^ 10) * (eps2 * (1 / r ^ 2) + kap2) := by
  obtain ⟨c0, w0, wa, e2, k2, -⟩ := F19
  --> c0 : 0 ≤ gc0;  w0 : 0 ≤ gw0;  wa : 0 < gwa;  e2 : 0 < eps2;  k2 : 0 < kap2
  have g0 (i) : 0 ≤ rg i := div_nonneg (sub_nonneg.2 (one_le_exp (by positivity))) (by norm_num)
  have nn (t) (ht : t < 2) (s) : 0 ≤ rad t s :=
    sum_nonneg fun m hm => mul_nonneg (ga_pos ht (mem_range.1 hm)).2 (exp_pos _).le
  have mono (t) (ht : t < 2) {a b : ℝ} (h0 : 0 ≤ a) (h : a ≤ b) : rad t (b ^ 2) ≤ rad t (a ^ 2) :=
    sum_le_sum fun m hm => by obtain ⟨_, _⟩ := ga_pos ht (mem_range.1 hm); /-> t : ℕ;  ht : t < 2;  a b : ℝ;  h0 : 0 ≤ a;  h : a ≤ b;  m : ℕ;  hm : m ∈ range (nG t);  left✝ : 0 < ga t m;  right✝ : 0 ≤ gc t m  ⊢ gc t m * rexp (-(ga t m * b ^ 2)) ≤ gc t m * rexp (-(ga t m * a ^ 2)) -/ gcongr
  have far {i} (h : rg i ≤ r) : wfar i ≤ gw0 * (1 - exp (-(gwa * r ^ 2))) ^ 10 := by
    have := g0 i
    --> this : 0 ≤ rg i
    unfold wfar; gcongr; rw [sub_nonneg, exp_le_one_iff, neg_nonpos]; /-> ⊢ 0 ≤ gwa * rg i ^ 2 -/ positivity
  have n0 := nn 0 (by omega) (r ^ 2); have n1 := nn 1 (by omega) (r ^ 2)
  --> n0 : 0 ≤ rad 0 (r ^ 2);  n1 : 0 ≤ rad 1 (r ^ 2)
  obtain g | ⟨i, hi, g1, g2⟩ := grid_cover rg nGr (r := r) (by simpa [rg] using hr.le)
  --> g : rg nGr ≤ r
  · have a : 1 / r ≤ gc0 := by rw [div_le_iff₀' hr]; /-> ⊢ 1 ≤ r * gc0 -/ exact F21.1.trans (by gcongr)
    have b : _ ≤ gsum 0 nGr := mono 0 (by omega) (g0 _) g
    --> b : rad 0 (r ^ 2) ≤ gsum 0 nGr
    have := one_div_pos.2 hr
    --> this : 0 < 1 / r
    refine (sq_le_sq' (by linarith) (by linarith)).trans (F21.2.trans (mul_le_mul (by linarith [far g])
      (le_add_of_nonneg_left (by positivity)) k2.le (by positivity)))
  --> i : ℕ;  hi : i < nGr;  g1 : rg i ≤ r;  g2 : r ≤ rg (i + 1)
  · have a : rg i * (gsum 0 (i + 1) + gc0) ≤ r * (rad 0 (r ^ 2) + gc0) :=
      mul_le_mul g1 (add_le_add (mono 0 (by omega) hr.le g2) le_rfl) (add_nonneg (nn 0 (by omega) _) c0) hr.le
    have b : r * (rad 0 (r ^ 2) + gc0) ≤ rg (i + 1) * (gsum 0 i + gc0) :=
      mul_le_mul g2 (add_le_add (mono 0 (by omega) (g0 _) g1) le_rfl) (by positivity) (g0 _)
    have c : (1 - r * (rad 0 (r ^ 2) + gc0)) ^ 2 ≤
        (rad 1 (r ^ 2) + gw0 * (1 - exp (-(gwa * r ^ 2))) ^ 10) * (eps2 + kap2 * r ^ 2) := by
      have := g0 i
      --> this : 0 ≤ rg i
      refine le_trans ?_ ((F20 i hi).trans (mul_le_mul (add_le_add (mono 1 (by omega) hr.le g2) (far g1))
        (by gcongr) (by positivity) (by positivity)))
      --> ⊢ (1 - r * (rad 0 (r ^ 2) + gc0)) ^ 2 ≤ max ((1 - rg i * (gsum 0 (i + 1) + gc0)) ^ 2) ((1 - rg (i + 1) * (gsum 0 i + gc0)) ^ 2)
      rcases le_total 1 (r * (rad 0 (r ^ 2) + gc0)) with h | h
      --> h : 1 ≤ r * (rad 0 (r ^ 2) + gc0)
      · rw [← neg_sq (1 - rg (i + 1) * _)]; /-> ⊢ (1 - r * (rad 0 (r ^ 2) + gc0)) ^ 2 ≤ max … ((-(1 - rg (i + 1) * (gsum 0 i + gc0))) ^ 2) -/ exact le_max_of_le_right (sq_le_sq' (by linarith) (by linarith))
      --> h : r * (rad 0 (r ^ 2) + gc0) ≤ 1
      · exact le_max_of_le_left (sq_le_sq' (by linarith) (by linarith))
    generalize rad 0 _ + gc0 = v at c; generalize rad 1 _ + _ = w at c
    --> v w : ℝ;  c : (1 - r * v) ^ 2 ≤ w * (eps2 + kap2 * r ^ 2)
    --> ⊢ (1 / r - v) ^ 2 ≤ w * (eps2 * (1 / r ^ 2) + kap2)
    refine le_of_mul_le_mul_left ((le_of_eq ?_).trans (c.trans (le_of_eq ?_))) (pow_pos hr 2) <;> field_simp
lemma delta (t1 : Tame (GW 1)) (f : D1) {y : D1} (hy : y ∈ Sm) :
    2 * (wf tameV f y).re ≤ 2 * (⟪mu VG f, y⟫_ℂ).re + 14 * gc0 * (⟪f, y⟫_ℂ).re + (wf t1 f f).re +
      56 * eps2 * (TT y y).re + 7 * kap2 * ‖y‖ ^ 2 := by
  obtain ⟨-, -, -, e2, k2, -⟩ := F19
  --> e2 : 0 < eps2;  k2 : 0 < kap2
  have iH (A) (_ : A ∈ range 7) := (tame_one 2 (by norm_num) (v3 (nuc A))).sq y.rd
  --> iH : ∀ A ∈ range 7, Integrable (fun x => 1 / ‖x - v3 (nuc A)‖ ^ 2 * ‖y x‖ ^ 2) volume
  have j0 := tameV _ (f.rd.cj.mul y.rd)
  --> j0 : Integrable (fun x => ↑(Vn x) * ((starRingEnd ℂ) (f x) * y x)) volume
  have j1 := ((mu VG f).rd.cj.mul y.rd).int
  --> j1 : Integrable (fun x => (starRingEnd ℂ) (((mu VG) f) x) * y x) volume
  have j2 := (f.rd.cj.mul y.rd).int
  --> j2 : Integrable (fun x => (starRingEnd ℂ) (f x) * y x) volume
  have i1 := j1.re.const_mul 2; have i2 := j2.re.const_mul (14 * gc0); have i3 := t1.sq f.rd
  --> i1 : Integrable (fun x => 2 * RCLike.re ((starRingEnd ℂ) (((mu VG) f) x) * y x)) volume
  --> i2 : Integrable (fun x => 14 * gc0 * RCLike.re ((starRingEnd ℂ) (f x) * y x)) volume
  --> i3 : Integrable (fun x => GW 1 x * ‖f x‖ ^ 2) volume
  have i4 := (integrable_finset_sum _ iH).const_mul eps2; have i5 := y.rd.int_sq.const_mul (7 * kap2)
  --> i4 : Integrable (fun x => eps2 * ∑ i ∈ range 7, 1 / ‖x - v3 (nuc i)‖ ^ 2 * ‖y x‖ ^ 2) volume
  --> i5 : Integrable (fun x => 7 * kap2 * ‖y x‖ ^ 2) volume
  have := integral_mono_ae (j0.re.const_mul 2) ((((i1.add i2).add i3).add i4).add i5) <| by
    --> ⊢ (fun x => 2 * RCLike.re (↑(Vn x) * ((starRingEnd ℂ) (f x) * y x))) ≤ᵐ[volume] ((((fun x => 2 * RCLike.re ((starRingEnd ℂ) (((mu VG) f) x) * y x)) + fun x => 14 * gc0 * RCLike.re ((starRingEnd ℂ) (f x) * y x)) + fun x => GW 1 x * ‖f x‖ ^ 2) + fun x => eps2 * ∑ i ∈ range 7, 1 / ‖x - v3 (nuc i)‖ ^ 2 * ‖y x‖ ^ 2) + fun x => 7 * kap2 * ‖y x‖ ^ 2
    filter_upwards [ae_all_iff.2 fun A : ℕ => volume.ae_ne (v3 (nuc A))] with x hx
    --> x : Space;  hx : ∀ (i : ℕ), x ≠ v3 (nuc i)  ⊢ … ≤ (… + fun x => 7 * kap2 * ‖y x‖ ^ 2) x
    have p {d w v : ℝ} (hv : 0 < v) (h : d ^ 2 ≤ w * v) :
        d * (2 * (conj (f x) * y x).re) ≤ w * ‖f x‖ ^ 2 + v * ‖y x‖ ^ 2 := by
      have a := amgm hv.le (mul_inv_cancel₀ hv.ne').ge (d * f x) (y x)
      --> a : 2 * ((starRingEnd ℂ) (↑d * f x) * y x).re - v⁻¹ * ‖↑d * f x‖ ^ 2 ≤ v * ‖y x‖ ^ 2
      rw [map_mul, Complex.conj_ofReal, mul_assoc, Complex.re_ofReal_mul, norm_mul, mul_pow, Complex.norm_real,
        Real.norm_eq_abs, sq_abs] at a
      --> a : 2 * (d * ((starRingEnd ℂ) (f x) * y x).re) - v⁻¹ * (d ^ 2 * ‖f x‖ ^ 2) ≤ v * ‖y x‖ ^ 2
      linear_combination a + mul_le_mul_of_nonneg_right ((div_le_iff₀ hv).2 h) (sq_nonneg ‖f x‖)
    have := sum_le_sum fun A (_ : A ∈ range 7) => p (by positivity) (radial (norm_pos_iff.2 (sub_ne_zero.2 (hx A))))
    --> this : ∑ i ∈ range 7, (1 / ‖x - v3 (nuc i)‖ - (rad 0 (‖x - v3 (nuc i)‖ ^ 2) + gc0)) * (2 * ((starRingEnd ℂ) (f x) * y x).re) ≤ ∑ i ∈ range 7, ((rad 1 (‖x - v3 (nuc i)‖ ^ 2) + gw0 * (1 - rexp (-(gwa * ‖x - v3 (nuc i)‖ ^ 2))) ^ 10) * ‖f x‖ ^ 2 + (eps2 * (1 / ‖x - v3 (nuc i)‖ ^ 2) + kap2) * ‖y x‖ ^ 2)
    have g (t) : ∑ m ∈ range (nG t), gc t m * gw (ga t m) x = ∑ A ∈ range 7, rad t (‖x - v3 (nuc A)‖ ^ 2) := by
      simp only [gw, mul_sum]; /-> ⊢ ∑ m ∈ range (nG t), ∑ i ∈ range 7, gc t m * gr (ga t m) (v3 (nuc i)) x = … -/ exact sum_comm
    have g' : ∑ m ∈ range (11 * 1), gw0 * sgn m * (Nat.choose 10 m : ℝ) * gw (m * gwa) x =
        ∑ A ∈ range 7, gw0 * (1 - exp (-(gwa * ‖x - v3 (nuc A)‖ ^ 2))) ^ 10 := by
      simp only [gw, mul_sum]; rw [sum_comm]; scg A _
      --> A : ℕ;  x✝ : A ∈ range 7
      --> ⊢ ∑ x_1 ∈ range (11 * 1), gw0 * sgn x_1 * ↑(Nat.choose 10 x_1) * gr (↑x_1 * gwa) (v3 (nuc A)) x = …
      rw [sub_eq_neg_add 1, add_pow, mul_sum]; scg m _
      --> m : ℕ;  x✝ : m ∈ range (10 + 1)
      --> ⊢ gw0 * sgn m * ↑(Nat.choose 10 m) * gr (↑m * gwa) (v3 (nuc A)) x = gw0 * ((-…) ^ m * 1 ^ (10 - m) * ↑(Nat.choose 10 m))
      rw [neg_pow, ← exp_nat_mul, sgn_eq, gr, one_pow, mul_assoc (m : ℝ), mul_neg]; /-> ⊢ gw0 * (-1) ^ m * ↑(Nat.choose 10 m) * rexp (-(↑m * (gwa * ‖x - v3 (nuc A)‖ ^ 2))) = gw0 * ((-1) ^ m * rexp (-(↑m * (gwa * ‖x - v3 (nuc A)‖ ^ 2))) * 1 * ↑(Nat.choose 10 m)) -/ ring
    simp only [← sum_mul, sum_add_distrib, sum_sub_distrib, sum_const, card_range, nsmul_eq_mul, ← mul_sum] at this
    --> this : (∑ x_1 ∈ range 7, 1 / ‖x - v3 (nuc x_1)‖ - (∑ x_1 ∈ range 7, rad 0 (‖x - v3 (nuc x_1)‖ ^ 2) + ↑7 * gc0)) * … ≤ (∑ x_1 ∈ range 7, rad 1 (‖x - v3 (nuc x_1)‖ ^ 2) + gw0 * ∑ i ∈ range 7, …) * ‖f x‖ ^ 2 + (eps2 * ∑ i ∈ range 7, 1 / ‖x - v3 (nuc i)‖ ^ 2 + ↑7 * kap2) * ‖y x‖ ^ 2
    simp only [Pi.add_apply, RCLike.re_to_complex, mu_apply, VG_apply, map_mul, Complex.conj_ofReal,
      mul_assoc (Complex.ofReal _), Complex.re_ofReal_mul]
    --> ⊢ 2 * (Vn x * ((starRingEnd ℂ) (f x) * y x).re) ≤ 2 * (GW 0 x * ((starRingEnd ℂ) (f x) * y x).re) + 14 * gc0 * ((starRingEnd ℂ) (f x) * y x).re + GW 1 x * ‖f x‖ ^ 2 + … + 7 * kap2 * ‖y x‖ ^ 2
    simp only [GW, g, g', mul_zero, sum_range_zero, Vn, ← sum_mul, ← mul_sum]
    --> ⊢ 2 * ((∑ A ∈ range 7, 1 / ‖x - v3 (nuc A)‖) * ((starRingEnd ℂ) (f x) * y x).re) ≤ 2 * ((∑ A ∈ range 7, rad 0 (‖x - v3 (nuc A)‖ ^ 2) + 0) * ((starRingEnd ℂ) (f x) * y x).re) + … + (∑ A ∈ range 7, rad 1 (‖x - v3 (nuc A)‖ ^ 2) + gw0 * ∑ i ∈ range 7, (1 - rexp (-(gwa * ‖x - v3 (nuc i)‖ ^ 2))) ^ 10) * ‖f x‖ ^ 2 + eps2 * ((∑ i ∈ range 7, 1 / ‖x - v3 (nuc i)‖ ^ 2) * ‖y x‖ ^ 2) + 7 * kap2 * ‖y x‖ ^ 2
    push_cast at this; /-> this : (… - (… + 7 * gc0)) * … ≤ … + (… + 7 * kap2) * ‖y x‖ ^ 2 -/ linarith
  --> this : ∫ (x : Space), 2 * RCLike.re (↑(Vn x) * ((starRingEnd ℂ) (f x) * y x)) ≤ ∫ (x : Space), (((((fun x => 2 * RCLike.re ((starRingEnd ℂ) (((mu VG) f) x) * y x)) + fun x => 14 * gc0 * RCLike.re ((starRingEnd ℂ) (f x) * y x)) + fun x => GW 1 x * ‖f x‖ ^ 2) + fun x => eps2 * ∑ i ∈ range 7, 1 / ‖x - v3 (nuc i)‖ ^ 2 * ‖y x‖ ^ 2) + fun x => 7 * kap2 * ‖y x‖ ^ 2) x
  rw [integral_add' (((i1.add i2).add i3).add i4) i5, integral_add' ((i1.add i2).add i3) i4,
    integral_add' (i1.add i2) i3, integral_add' i1 i2] at this
  --> this : … ≤ ((((∫ (a : Space), 2 * RCLike.re ((starRingEnd ℂ) (((mu VG) f) a) * y a)) + ∫ (a : Space), 14 * gc0 * RCLike.re ((starRingEnd ℂ) (f a) * y a)) + ∫ (a : Space), GW 1 a * ‖f a‖ ^ 2) + ∫ (a : Space), eps2 * ∑ i ∈ range 7, 1 / ‖a - v3 (nuc i)‖ ^ 2 * ‖y a‖ ^ 2) + ∫ (a : Space), 7 * kap2 * ‖y a‖ ^ 2
  simp only [integral_const_mul] at this
  --> this : 2 * ∫ (a : Space), RCLike.re (↑(Vn a) * ((starRingEnd ℂ) (f a) * y a)) ≤ ((((2 * ∫ (a : Space), …) + 14 * gc0 * ∫ (a : Space), …) + ∫ (a : Space), GW 1 a * ‖f a‖ ^ 2) + eps2 * ∫ (a : Space), …) + 7 * kap2 * ∫ (a : Space), ‖y a‖ ^ 2
  rw [integral_re j0, integral_re j1, integral_re j2, integral_finset_sum _ iH, ← nsq, ← wf_self t1,
    ← wf_apply tameV, ← ip_def, ← ip_def] at this
  --> this : 2 * RCLike.re (((wf tameV) f) y) ≤ (2 * RCLike.re ⟪(mu VG) f, y⟫_ℂ + 14 * gc0 * RCLike.re ⟪f, y⟫_ℂ + (((wf t1) f) f).re + eps2 * ∑ i ∈ range 7, ∫ (a : Space), …) + 7 * kap2 * ‖y‖ ^ 2
  have s2 := mul_le_mul_of_nonneg_left (sum_le_sum fun A (_ : A ∈ range 7) => hardy hy (v3 (nuc A))) e2.le
  --> s2 : eps2 * ∑ i ∈ range 7, ∫ (x : Space), 1 / ‖x - v3 (nuc i)‖ ^ 2 * ‖y x‖ ^ 2 ≤ eps2 * ∑ i ∈ range 7, 8 * ((TT y) y).re
  rw [sum_const, card_range, nsmul_eq_mul] at s2
  --> s2 : eps2 * ∑ i ∈ range 7, ∫ (x : Space), 1 / ‖x - v3 (nuc i)‖ ^ 2 * ‖y x‖ ^ 2 ≤ eps2 * (↑7 * (8 * ((TT y) y).re))
  simp only [RCLike.re_to_complex] at this; push_cast at s2; /-> this : 2 * (((wf tameV) f) y).re ≤ (2 * (⟪(mu VG) f, y⟫_ℂ).re + 14 * gc0 * (⟪f, y⟫_ℂ).re + (((wf t1) f) f).re + …) + 7 * kap2 * ‖y‖ ^ 2;  s2 : eps2 * ∑ i ∈ range 7, ∫ (x : Space), 1 / ‖x - v3 (nuc i)‖ ^ 2 * ‖y x‖ ^ 2 ≤ eps2 * (7 * (8 * ((TT y) y).re)) -/ linarith

lemma ip_sfi {a b} (ha : a < nX) (hb : b < nX) : ⟪sfi a, sfi b⟫_ℂ = fS a b := ip_sf (div7 ha) (div7 hb) _ _
lemma lin_real {V : Type} [AddCommGroup V] [Module ℂ V] (L : V →ₗ[ℂ] ℂ) {n} {f : ℕ → V} {u : ℕ → ℝ}
    (h : ∀ i < n, L (f i) = u i) (c : ℕ → ℝ) :
    L (∑ i ∈ range n, (c i : ℂ) • f i) = (∑ i ∈ range n, c i * u i : ℝ) := by
  rw [map_sum]; push_cast; /-> ⊢ ∑ x ∈ range n, L (↑(c x) • f x) = ∑ x ∈ range n, ↑(c x) * ↑(u x) -/ exact sum_rc fun i hi => by rw [map_smul, h i hi, smul_eq_mul]
lemma lin_real' {V : Type} [AddCommGroup V] [Module ℂ V] (B : V →ₗ⋆[ℂ] V →ₗ[ℂ] ℂ) {g n} {f : ℕ → V} {u : ℕ → ℝ}
    (h : ∀ i < n, B (f i) g = u i) (c : ℕ → ℝ) :
    B (∑ i ∈ range n, (c i : ℂ) • f i) g = (∑ i ∈ range n, c i * u i : ℝ) := by
  rw [map_sum, LinearMap.sum_apply]; push_cast; exact sum_rc fun i hi => by
    --> i : ℕ;  hi : i < n  ⊢ (B (↑(c i) • f i)) g = ↑(c i) * ↑(u i)
    rw [map_smulₛₗ, LinearMap.smul_apply, h i hi, Complex.conj_ofReal, smul_eq_mul]
lemma gvS_eq (j) {a} (ha : a < nX) : ⟪gP' j, sfi a⟫_ℂ = gvS j a := lin_real' IP (fun _ hb => ip_sfi hb ha) _
lemma ePauli_eq : ePauli = 2 * ∑ j ∈ range 3, ‖gP' j‖ ^ 2 := by
  unfold ePauli; congr 1; scg j _
  --> j : ℕ;  x✝ : j ∈ range 3  ⊢ ∑ a ∈ range nX, gv j a * gvS j a = ‖gP' j‖ ^ 2
  rw [← re_self]; /-> ⊢ ∑ a ∈ range nX, gv j a * gvS j a = (⟪gP' j, gP' j⟫_ℂ).re -/ exact (congrArg Complex.re (lin_real (IP (gP' j)) (fun _ ha => gvS_eq j ha) (gv j))).symm
def AM (t : ℕ) : D1 →ₗ⋆[ℂ] D1 →ₗ[ℂ] ℂ :=
  ∑ a ∈ range nX, (owt t a : ℂ) • (IP.comp (IP (fo t a))).compl₂ (IP (fo t a))
lemma AM_apply (t f g) : AM t f g = ∑ a ∈ range nX, owt t a * ⟪⟪fo t a, f⟫_ℂ, ⟪fo t a, g⟫_ℂ⟫_ℂ := by
  simp only [AM, LinearMap.sum_apply]; /-> ⊢ ∑ d ∈ range nX, ((↑(owt t d) • (IP ∘ₛₗ IP (fo t d)).compl₂ (IP (fo t d))) f) g = … -/ rfl
lemma AM_self (t f) : (AM t f f).re = ∑ a ∈ range nX, owt t a * ‖⟪fo t a, f⟫_ℂ‖ ^ 2 := by
  simp only [AM_apply, Complex.re_sum, Complex.re_ofReal_mul, re_self]
lemma AM_sfi {t a b} (ht : t < 2) (ha : a < nX) (hb : b < nX) : AM (4 + t) (sfi a) (sfi b) = am t a b := by
  have := om_sum (t := 4 + t) (by omega) (IP.compl₂ ((IP (sfi a)).smulRight (sfi b)))
  --> this : ∑ a_1 ∈ range nX, ↑(owt (4 + t) a_1) * ((IP.compl₂ ((IP (sfi a)).smulRight (sfi b))) (fo (4 + t) a_1)) (fo (4 + t) a_1) = ∑ i ∈ range nX, ∑ j ∈ range nX, ↑(om (4 + t) (i / 7) (i % 7) (j / 7) (j % 7)) * ((IP.compl₂ ((IP (sfi a)).smulRight (sfi b))) (sfi i)) (sfi j)
  simp only [LinearMap.compl₂_apply, LinearMap.smulRight_apply, IP_apply, inner_smul_right] at this
  --> this : ∑ x ∈ range nX, ↑(owt (4 + t) x) * (⟪sfi a, fo (4 + t) x⟫_ℂ * ⟪fo (4 + t) x, sfi b⟫_ℂ) = ∑ x ∈ range nX, ∑ x_1 ∈ range nX, ↑(om (4 + t) (x / 7) (x % 7) (x_1 / 7) (x_1 % 7)) * (⟪sfi a, sfi x_1⟫_ℂ * ⟪sfi x, sfi b⟫_ℂ)
  simp only [AM_apply, RCLike.inner_apply', inner_conj_symm, this, am, am0, sum_mul]; push_cast
  --> ⊢ ∑ x ∈ range nX, ∑ x_1 ∈ range nX, ↑(om (4 + t) (x / 7) (x % 7) (x_1 / 7) (x_1 % 7)) * (⟪sfi a, sfi x_1⟫_ℂ * ⟪sfi x, sfi b⟫_ℂ) = ∑ x ∈ range nX, ∑ x_1 ∈ range nX, ↑(om (4 + t) (x / 7) (x % 7) (x_1 / 7) (x_1 % 7)) * ↑(fS a x_1) * ↑(fS x b)
  exact sum_rc fun d hd => sum_rc fun c hc => by rw [ip_sfi ha hc, ip_sfi hd hb, mul_assoc]
end One

section One
open Real Numerics BoundedContinuousFunction
open scoped FourierTransform
variable [FF]
def oX (m : ℕ) : D1 := (inx m : ℂ) • sfi (m % nX)
def oP (m : ℕ) : D1 := ((1 - inx m : ℝ) : ℂ) • sfi (m % nX)
def oK (u m : ℕ) : D1 := ∑ c ∈ range nX, (kx u m c : ℂ) • sfi c
lemma md {m} (h : m < 2 * nX) : m % nX < nX := Nat.mod_lt _ (by omega)
section
variable (B : D1 →ₗ⋆[ℂ] D1 →ₗ[ℂ] ℂ) (M : ℕ → ℕ → ℝ) (h : ∀ a < nX, ∀ b < nX, B (sfi a) (sfi b) = M a b) (z : ℕ → ℂ)
include h
lemma form_ss (x y : ℕ → ℝ) : GQ (range (2 * nX)) (fun m n => x m * y n * M (m % nX) (n % nX)) z =
    (B (∑ m ∈ range (2 * nX), z m • (x m : ℂ) • sfi (m % nX)) (∑ m ∈ range (2 * nX), z m • (y m : ℂ) • sfi (m % nX))).re :=
  GQ_form B (fun m hm n hn => by
    --> ⊢ (B (↑(x m) • sfi (m % nX))) (↑(y n) • sfi (n % nX)) = ↑(x m * y n * M (m % nX) (n % nX))
    simp only [map_smulₛₗ, LinearMap.smul_apply, h _ (md hm) _ (md hn)]; simp; ring) z
lemma form_ks (u) (y : ℕ → ℝ) : GQ (range (2 * nX)) (fun m n => y n * ∑ c ∈ range nX, kx u m c * M c (n % nX)) z =
    (B (∑ m ∈ range (2 * nX), z m • oK u m) (∑ m ∈ range (2 * nX), z m • (y m : ℂ) • sfi (m % nX))).re :=
  GQ_form B (fun m hm n hn => by
    --> ⊢ (B (oK u m)) (↑(y n) • sfi (n % nX)) = ↑(y n * ∑ c ∈ range nX, kx u m c * M c (n % nX))
    rw [map_smul, oK, lin_real' B fun c hc => h c hc _ (md hn), Complex.ofReal_mul, smul_eq_mul]) z
lemma form_kk (u v) : GQ (range (2 * nX)) (fun m n => ∑ c ∈ range nX, kx u m c * ∑ d ∈ range nX, kx v n d * M c d) z =
    (B (∑ m ∈ range (2 * nX), z m • oK u m) (∑ m ∈ range (2 * nX), z m • oK v m)).re :=
  GQ_form B (fun m hm n hn => lin_real' B (fun c hc => lin_real (B (sfi c)) (h c hc) _) _) z
end
lemma one_psd (t1 : Tame (GW 1)) {x p} (hx : x ∈ XS) (hp : p ∈ XS) : ∃ a ∈ XS, ∃ b ∈ XS,
    (AM 4 (x + p) (x + p)).re + (AM 5 p p).re ≤ (HO x x).re + kappa * ‖x‖ ^ 2 - (wf t1 x x).re +
      2 * (kappa - hc - 7 * gc0) * (⟪x, p⟫_ℂ).re + ∑ j ∈ range 3, ‖⟪gP' j, x + p⟫_ℂ‖ ^ 2 +
      2 * (⟪a, p⟫_ℂ).re + 2 * hc * (⟪b, p⟫_ℂ).re -
      ((TT b b).re - 2 * (⟪b, mu VG x + a⟫_ℂ).re + (RR (mu VG x + a) (mu VG x + a)).re) / slack := by
  have sl := F19.2.2.2.2.2.1
  --> sl : 0 < slack
  obtain ⟨z, ex, ep⟩ : ∃ z : ℕ → ℂ, ∑ m ∈ range (2 * nX), z m • oX m = x ∧ ∑ m ∈ range (2 * nX), z m • oP m = p := by
    obtain ⟨u, rfl⟩ := (Submodule.mem_span_range_iff_exists_fun ℂ).1 hx
    --> u : Fin nX → ℂ;  hx : ∑ i, u i • sfi ↑i ∈ XS
    --> ⊢ ∃ z, ∑ m ∈ range (2 * nX), z m • oX m = ∑ i, u i • sfi ↑i ∧ ∑ m ∈ range (2 * nX), z m • oP m = p
    obtain ⟨v, rfl⟩ := (Submodule.mem_span_range_iff_exists_fun ℂ).1 hp
    --> v : Fin nX → ℂ;  hp : ∑ i, v i • sfi ↑i ∈ XS
    --> ⊢ ∃ z, … ∧ ∑ m ∈ range (2 * nX), z m • oP m = ∑ i, v i • sfi ↑i
    refine ⟨fun m => if h : m < nX then u ⟨m, h⟩ else if h : m - nX < nX then v ⟨_, h⟩ else 0, ?_⟩
    --> ⊢ ∑ m ∈ range (2 * nX), (fun m => if h : m < nX then u ⟨m, h⟩ else if h : m - nX < nX then v ⟨m - nX, h⟩ else 0) m • oX m = ∑ i, u i • sfi ↑i ∧ ∑ m ∈ range (2 * nX), (fun m => if h : m < nX then u ⟨m, h⟩ else if h : m - nX < nX then v ⟨m - nX, h⟩ else 0) m • oP m = ∑ i, v i • sfi ↑i
    simp only [two_mul, sum_range_add]; simp [sum_range, oX, oP, inx, Nat.mod_eq_of_lt]
  have es : ∑ m ∈ range (2 * nX), z m • sfi (m % nX) = x + p := by
    rw [← ex, ← ep, ← sum_add_distrib]; scg m _; simp only [oX, oP]; push_cast; /-> m : ℕ;  x✝ : m ∈ range (2 * nX)  ⊢ z m • sfi (m % nX) = z m • ↑(inx m) • sfi (m % nX) + z m • (1 - ↑(inx m)) • sfi (m % nX) -/ module
  have hK (u) : ∑ m ∈ range (2 * nX), z m • oK u m ∈ XS := cb_mem (fun _ _ => cb_mem (fun _ => sfi_mem) _) _
  refine ⟨_, hK 0, _, hK 1, ?_⟩
  --> ⊢ … ≤ … + 2 * (⟪∑ m ∈ range (2 * nX), z m • oK 0 m, p⟫_ℂ).re + 2 * hc * (⟪∑ m ∈ range (2 * nX), z m • oK 1 m, p⟫_ℂ).re - (((TT (∑ m ∈ range (2 * nX), z m • oK 1 m)) (∑ m ∈ range (2 * nX), z m • oK 1 m)).re - 2 * (⟪∑ m ∈ range (2 * nX), z m • oK 1 m, (mu VG) x + ∑ m ∈ range (2 * nX), z m • oK 0 m⟫_ℂ).re + ((RR ((mu VG) x + ∑ m ∈ range (2 * nX), z m • oK 0 m)) ((mu VG) x + ∑ m ∈ range (2 * nX), z m • oK 0 m)).re) / slack
  have T (a) (ha : a < nX) (b) (hb : b < nX) : TT (sfi a) (sfi b) = fT a b := by
    rw [sfi, sfi, fT, TT_sf (div7 ha) (div7 hb)]
  have S (a) (ha : a < nX) (b) (hb : b < nX) : IP (sfi a) (sfi b) = fS a b := by rw [IP_apply, ip_sfi ha hb]
  have e1 := form_ss TT _ T z inx inx
  --> e1 : GQ (range (2 * nX)) (fun m n => inx m * inx n * fT (m % nX) (n % nX)) z = ((TT (∑ m ∈ range (2 * nX), z m • ↑(inx m) • sfi (m % nX))) (∑ m ∈ range (2 * nX), z m • ↑(inx m) • sfi (m % nX))).re
  have e2 := form_ss (wf tameV) (fun a b => mV (a / 7) (a % 7) (b / 7) (b % 7))
    (fun a ha b hb => by rw [sfi, sfi, V_sf (div7 ha) (div7 hb)]) z inx inx
  --> e2 : GQ (range (2 * nX)) (fun m n => inx m * inx n * mV (m % nX / 7) (m % nX % 7) (n % nX / 7) (n % nX % 7)) z = (((wf tameV) (∑ m ∈ range (2 * nX), z m • ↑(inx m) • sfi (m % nX))) (∑ m ∈ range (2 * nX), z m • ↑(inx m) • sfi (m % nX))).re
  have e3 := form_ss IP _ S z inx inx
  --> e3 : GQ (range (2 * nX)) (fun m n => inx m * inx n * fS (m % nX) (n % nX)) z = ((IP (∑ m ∈ range (2 * nX), z m • ↑(inx m) • sfi (m % nX))) (∑ m ∈ range (2 * nX), z m • ↑(inx m) • sfi (m % nX))).re
  have e4 := form_ss (wf t1) (fG 1) (GW_mat (t := 1) (by omega)).2 z inx inx
  --> e4 : GQ (range (2 * nX)) (fun m n => inx m * inx n * fG 1 (m % nX) (n % nX)) z = (((wf t1) (∑ m ∈ range (2 * nX), z m • ↑(inx m) • sfi (m % nX))) (∑ m ∈ range (2 * nX), z m • ↑(inx m) • sfi (m % nX))).re
  have e5 := form_ss IP _ S z inx (1 - inx ·)
  --> e5 : GQ (range (2 * nX)) (fun m n => inx m * (1 - inx n) * fS (m % nX) (n % nX)) z = ((IP (∑ m ∈ range (2 * nX), z m • ↑(inx m) • sfi (m % nX))) (∑ m ∈ range (2 * nX), z m • ↑(1 - inx m) • sfi (m % nX))).re
  have e6 := GQ_form (AM (4 + 0)) (n := 2 * nX) (fun m hm n hn => AM_sfi (t := 0) (by omega) (md hm) (md hn)) z
  --> e6 : GQ (range (2 * nX)) (fun m n => am 0 (m % nX) (n % nX)) z = (((AM (4 + 0)) (∑ i ∈ range (2 * nX), z i • sfi (i % nX))) (∑ i ∈ range (2 * nX), z i • sfi (i % nX))).re
  have e7 := form_ss (AM (4 + 1)) (am 1) (fun a ha b hb => AM_sfi (by omega) ha hb) z (1 - inx ·) (1 - inx ·)
  --> e7 : GQ (range (2 * nX)) (fun m n => (1 - inx m) * (1 - inx n) * am 1 (m % nX) (n % nX)) z = (((AM (4 + 1)) (∑ m ∈ range (2 * nX), z m • ↑(1 - inx m) • sfi (m % nX))) (∑ m ∈ range (2 * nX), z m • ↑(1 - inx m) • sfi (m % nX))).re
  have e8 := form_ks IP _ S z 0 (1 - inx ·)
  --> e8 : GQ (range (2 * nX)) (fun m n => (1 - inx n) * ∑ c ∈ range nX, kx 0 m c * fS c (n % nX)) z = ((IP (∑ m ∈ range (2 * nX), z m • oK 0 m)) (∑ m ∈ range (2 * nX), z m • ↑(1 - inx m) • sfi (m % nX))).re
  have e9 := form_ks IP _ S z 1 (1 - inx ·)
  --> e9 : GQ (range (2 * nX)) (fun m n => (1 - inx n) * ∑ c ∈ range nX, kx 1 m c * fS c (n % nX)) z = ((IP (∑ m ∈ range (2 * nX), z m • oK 1 m)) (∑ m ∈ range (2 * nX), z m • ↑(1 - inx m) • sfi (m % nX))).re
  have f1 := form_kk TT _ T z 1 1
  --> f1 : GQ (range (2 * nX)) (fun m n => ∑ c ∈ range nX, kx 1 m c * ∑ d ∈ range nX, kx 1 n d * fT c d) z = ((TT (∑ m ∈ range (2 * nX), z m • oK 1 m)) (∑ m ∈ range (2 * nX), z m • oK 1 m)).re
  have f2 := form_ks (IP.compl₂ (mu VG)) (fG 0) (fun a ha b hb => by
    --> a : ℕ;  ha : a < nX;  b : ℕ;  hb : b < nX  ⊢ ((IP.compl₂ (mu VG)) (sfi a)) (sfi b) = ↑(fG 0 a b)
    obtain ⟨t, e⟩ := GW_mat (t := 0) (by omega)
    --> t : Tame (GW 0);  e : ∀ a < nX, ∀ b < nX, ((wf t) (sfi a)) (sfi b) = ↑(fG 0 a b)
    rw [← e a ha b hb, wf_apply, LinearMap.compl₂_apply, IP_apply, ip_def]
    --> ⊢ ∫ (x : Space), (starRingEnd ℂ) ((sfi a) x) * ((mu VG) (sfi b)) x = ∫ (x : Space), ↑(GW 0 x) * ((starRingEnd ℂ) ((sfi a) x) * (sfi b) x)
    simp only [mu_apply, VG_apply, mul_left_comm]) z 1 inx
  --> f2 : GQ (range (2 * nX)) (fun m n => inx n * ∑ c ∈ range nX, kx 1 m c * fG 0 c (n % nX)) z = (((IP.compl₂ (mu VG)) (∑ m ∈ range (2 * nX), z m • oK 1 m)) (∑ m ∈ range (2 * nX), z m • ↑(inx m) • sfi (m % nX))).re
  have f3 := form_kk IP _ S z 0 1
  --> f3 : GQ (range (2 * nX)) (fun m n => ∑ c ∈ range nX, kx 0 m c * ∑ d ∈ range nX, kx 1 n d * fS c d) z = ((IP (∑ m ∈ range (2 * nX), z m • oK 0 m)) (∑ m ∈ range (2 * nX), z m • oK 1 m)).re
  have f4 := form_ks (RR.compl₂ (mu VG)) (fun a b => xv (a / 7) (a % 7) (b / 7) (b % 7))
    (fun a ha b hb => by rw [LinearMap.compl₂_apply, sfi, sfi, xv_eq (div7 ha) (div7 hb)]) z 0 inx
  --> f4 : GQ (range (2 * nX)) (fun m n => inx n * ∑ c ∈ range nX, kx 0 m c * xv (c / 7) (c % 7) (n % nX / 7) (n % nX % 7)) z = (((RR.compl₂ (mu VG)) (∑ m ∈ range (2 * nX), z m • oK 0 m)) (∑ m ∈ range (2 * nX), z m • ↑(inx m) • sfi (m % nX))).re
  have f5 := form_kk RR (fun a b => mR (a / 7) (a % 7) (b / 7) (b % 7))
    (fun a ha b hb => by rw [sfi, sfi, RR_sf (div7 ha) (div7 hb)]) z 0 0
  --> f5 : GQ (range (2 * nX)) (fun m n => ∑ c ∈ range nX, kx 0 m c * ∑ d ∈ range nX, kx 0 n d * mR (c / 7) (c % 7) (d / 7) (d % 7)) z = ((RR (∑ m ∈ range (2 * nX), z m • oK 0 m)) (∑ m ∈ range (2 * nX), z m • oK 0 m)).re
  have g := sum_congr rfl fun j (_ : j ∈ range 3) =>
    GQ_ip (n := 2 * nX) (f := fun m => sfi (m % nX)) (fun m hm => gvS_eq j (md hm)) z
  --> g : ∑ j ∈ range 3, GQ (range (2 * nX)) (fun i j_1 => gvS j (i % nX) * gvS j (j_1 % nX)) z = ∑ j ∈ range 3, ‖⟪gP' j, ∑ i ∈ range (2 * nX), z i • sfi (i % nX)⟫_ℂ‖ ^ 2
  have v := GQ_err ((RR.comp (mu VG)).compl₂ (mu VG)) (n := 2 * nX) (f := oX) (e := fun m => vN (m % nX / 7))
    (M := fun m n => inx m * inx n * vv (m % nX / 7) (m % nX % 7) (n % nX / 7) (n % nX % 7)) eps_pos.le
    (fun m hm n hn => by
      --> m : ℕ;  hm : m < 2 * nX;  n : ℕ;  hn : n < 2 * nX
      --> ⊢ ‖(((RR ∘ₛₗ mu VG).compl₂ (mu VG)) (oX m)) (oX n) - ↑(inx m * inx n * vv (m % nX / 7) (m % nX % 7) (n % nX / 7) (n % nX % 7))‖ ≤ eps * (vN (m % nX / 7) * vN (n % nX / 7))
      have := vv_err (div7 (md hm)) (div7 (md hn)) (mod7 (m % nX)) (mod7 (n % nX))
      --> this : ‖(RR ((mu VG) (sf (m % nX / 7) (m % nX % 7)))) ((mu VG) (sf (n % nX / 7) (n % nX % 7))) - ↑(vv (m % nX / 7) (m % nX % 7) (n % nX / 7) (n % nX % 7))‖ ≤ eps * (vN (m % nX / 7) * vN (n % nX / 7))
      simp only [LinearMap.compl₂_apply, LinearMap.comp_apply, oX, sfi, map_smulₛₗ, LinearMap.smul_apply]
      --> ⊢ ‖(RingHom.id ℂ) ↑(inx n) • (starRingEnd ℂ) ↑(inx m) • (RR ((mu VG) (sf (m % nX / 7) (m % nX % 7)))) ((mu VG) (sf (n % nX / 7) (n % nX % 7))) - …‖ ≤ …
      generalize RR _ _ = r at this; generalize vv _ _ _ _ = s at this; generalize eps * _ = t at this
      --> r : ℂ;  s t : ℝ;  this : ‖r - ↑s‖ ≤ t
      --> ⊢ ‖(RingHom.id ℂ) ↑(inx n) • (starRingEnd ℂ) ↑(inx m) • r - ↑(inx m * inx n * s)‖ ≤ t
      have n := (norm_nonneg _).trans this
      --> hn : n✝ < 2 * nX;  n : 0 ≤ t
      --> ⊢ ‖(RingHom.id ℂ) ↑(inx n✝) • (starRingEnd ℂ) ↑(inx m) • r - ↑(inx m * inx n✝ * s)‖ ≤ t
      clear * - this n; unfold inx; split_ifs <;> simp [this, n]) z
  --> v : ((((RR ∘ₛₗ mu VG).compl₂ (mu VG)) (∑ i ∈ range (2 * nX), z i • oX i)) (∑ i ∈ range (2 * nX), z i • oX i)).re ≤ GQ (range (2 * nX)) (fun m n => inx m * inx n * vv (m % nX / 7) (m % nX % 7) (n % nX / 7) (n % nX % 7)) z + ∑ i ∈ range (2 * nX), eps * ↑(2 * nX) * vN (i % nX / 7) ^ 2 * ‖z i‖ ^ 2
  have q := psd_GQ F22 z
  --> q : 0 ≤ GQ (range (2 * nX)) (fun m m2 => ob m m2 (m % nX) (m2 % nX) - if m = m2 then 1e-19 * ↑(2 * nX) * vN (m % nX / 7) ^ 2 / slack else 0) z
  rw [GQ_sub, GQ_diag] at q
  --> q : 0 ≤ GQ (range (2 * nX)) (fun m m2 => ob m m2 (m % nX) (m2 % nX)) z - ∑ i ∈ range (2 * nX), 1e-19 * ↑(2 * nX) * vN (i % nX / 7) ^ 2 / slack * ‖z i‖ ^ 2
  have l (u m : ℕ) (α β δ : ℝ) (a b c d : ℕ → ℝ) :
      ∑ i ∈ range nX, kx u m i * (2 * α * a i - (2 * β * b i + c i - δ * d i) / slack) =
      2 * (α * ∑ i ∈ range nX, kx u m i * a i) - (2 * (β * ∑ i ∈ range nX, kx u m i * b i) +
        ∑ i ∈ range nX, kx u m i * c i - δ * ∑ i ∈ range nX, kx u m i * d i) / slack := by
    simp only [mul_sum, ← sum_add_distrib, ← sum_sub_distrib, sum_div]; scg i _; /-> i : ℕ;  x✝ : i ∈ range nX  ⊢ … = 2 * (α * (kx u m i * a i)) - (2 * (β * (kx u m i * b i)) + kx u m i * c i - δ * (kx u m i * d i)) / slack -/ ring
  have l' (u m : ℕ) (α β : ℝ) (a b c : ℕ → ℝ) :
      ∑ i ∈ range nX, kx u m i * (2 * hc * α * a i - (c i - 2 * β * b i) / slack) =
      2 * hc * (α * ∑ i ∈ range nX, kx u m i * a i) - (∑ i ∈ range nX, kx u m i * c i -
        2 * (β * ∑ i ∈ range nX, kx u m i * b i)) / slack := by
    simp only [mul_sum, ← sum_sub_distrib, sum_div]; scg i _; /-> i : ℕ;  x✝ : i ∈ range nX  ⊢ … = 2 * hc * (α * (kx u m i * a i)) - (kx u m i * c i - 2 * (β * (kx u m i * b i))) / slack -/ ring
  have l0 (w a b c d e : ℝ) : w * (a - b + kappa * c - d - e / slack) =
    w * a - w * b + kappa * (w * c) - w * d - w * e / slack := by ring
  simp only [ob, ob1, ob2, l, l', l0] at q
  simp only [GQ_add, GQ_sub, GQ_mul, GQ_div, GQ_sum _ _ (range 3)] at q
  simp only [e1, e2, e3, e4, e5, e6, e7, e8, e9, f1, f2, f3, f4, f5, g] at q
  clear e1 e2 e3 e4 e5 e6 e7 e8 e9 f1 f2 f3 f4 f5 g
  simp only [← oX.eq_1, ← oP.eq_1, ex, ep, es, LinearMap.compl₂_apply, LinearMap.comp_apply, IP_apply, re_self,
    div_mul_eq_mul_div, ← sum_div, Nat.reduceAdd] at q v
  --> v : ((RR ((mu VG) x)) ((mu VG) x)).re ≤ …
  generalize ∑ m ∈ range (2 * nX), z m • oK 0 m = a at q ⊢
  --> a : D1
  --> ⊢ … ≤ … + 2 * (⟪a, p⟫_ℂ).re + … - (… - 2 * (⟪∑ m ∈ range (2 * nX), z m • oK 1 m, (mu VG) x + a⟫_ℂ).re + ((RR ((mu VG) x + a)) ((mu VG) x + a)).re) / slack
  generalize ∑ m ∈ range (2 * nX), z m • oK 1 m = b at q ⊢
  --> b : D1
  --> ⊢ … ≤ … + 2 * hc * (⟪b, p⟫_ℂ).re - (((TT b) b).re - 2 * (⟪b, (mu VG) x + a⟫_ℂ).re + …) / slack
  simp only [inner_add_right b, map_add RR, LinearMap.add_apply, map_add (RR _), RR_symm a (mu VG x), HO,
    LinearMap.sub_apply, Complex.sub_re, Complex.add_re, Complex.conj_re, re_comm b a, eps] at v ⊢
  --> v : ((RR ((mu VG) x)) ((mu VG) x)).re ≤ … + ∑ i ∈ range (2 * nX), 1e-19 * ↑(2 * nX) * vN (i % nX / 7) ^ 2 * ‖z i‖ ^ 2
  --> ⊢ … ≤ ((TT x) x).re - (((wf tameV) x) x).re + kappa * ‖x‖ ^ 2 - (((wf t1) x) x).re + … + … + 2 * (⟪a, p⟫_ℂ).re + 2 * hc * (⟪b, p⟫_ℂ).re - (((TT b) b).re - 2 * ((⟪b, (mu VG) x⟫_ℂ).re + (⟪a, b⟫_ℂ).re) + (((RR ((mu VG) x)) ((mu VG) x)).re + ((RR a) ((mu VG) x)).re + (((RR a) ((mu VG) x)).re + ((RR a) a).re))) / slack
  linear_combination q + div_le_div_of_nonneg_right v sl.le
end One

section One
open Real Numerics BoundedContinuousFunction
open scoped FourierTransform
variable [FF]
lemma one_main {x y} (hx : x ∈ XS) (hy : y ∈ Sm) (ho : ∀ x ∈ XS, BB x y = 0) :
    (AM 4 (x + PX y) (x + PX y)).re + (AM 5 (PX y) (PX y)).re + theta * (TT y y).re ≤
    (HO (x + y) (x + y)).re + kappa * ‖x + y‖ ^ 2 + ∑ j ∈ range 3, ‖⟪gP' j, x + y⟫_ℂ‖ ^ 2 := by
  have t1 := (GW_mat (t := 1) (by omega)).1
  --> t1 : Tame (GW 1)
  have sl := F19.2.2.2.2.2.1
  --> sl : 0 < slack
  obtain ⟨a, ha, b, hb, h⟩ := one_psd t1 hx (PX_mem y)
  --> a : D1;  ha : a ∈ XS;  b : D1;  hb : b ∈ XS
  --> h : (((AM 4) (x + PX y)) (x + PX y)).re + (((AM 5) (PX y)) (PX y)).re ≤ ((HO x) x).re + kappa * ‖x‖ ^ 2 - (((wf t1) x) x).re + 2 * (kappa - hc - 7 * gc0) * (⟪x, PX y⟫_ℂ).re + ∑ j ∈ range 3, ‖⟪gP' j, x + PX y⟫_ℂ‖ ^ 2 + 2 * (⟪a, PX y⟫_ℂ).re + 2 * hc * (⟪b, PX y⟫_ℂ).re - (((TT b) b).re - 2 * (⟪b, (mu VG) x + a⟫_ℂ).re + ((RR ((mu VG) x + a)) ((mu VG) x + a)).re) / slack
  have o {x} (hx : x ∈ XS) : (TT x y).re = -(hc * (⟪x, y⟫_ℂ).re) := by
    have := congrArg Complex.re (ho x hx)
    --> this : ((BB x) y).re = Complex.re 0
    rw [BB_apply, Complex.add_re, Complex.re_ofReal_mul, Complex.zero_re] at this; /-> this : ((TT x) y).re + hc * (⟪x, y⟫_ℂ).re = 0 -/ linarith
  have g (j) : ⟪gP' j, x + PX y⟫_ℂ = ⟪gP' j, x + y⟫_ℂ := by
    rw [inner_add_right, inner_add_right, PX_ip (x := gP' j) (cb_mem (fun _ => sfi_mem) _)]
  simp only [PX_ip hx, PX_ip ha, PX_ip hb, g] at h
  --> h : … ≤ … + 2 * (kappa - hc - 7 * gc0) * (⟪x, y⟫_ℂ).re + ∑ x_1 ∈ range 3, ‖⟪gP' x_1, x + y⟫_ℂ‖ ^ 2 + 2 * (⟪a, y⟫_ℂ).re + 2 * hc * (⟪b, y⟫_ℂ).re - …
  have d := RR_dual' (mu VG x + a) (Sm.add_mem (Sm.smul_mem (slack : ℂ) hy) (XS_sm hb))
  --> d : 2 * (⟪(mu VG) x + a, ↑slack • y + b⟫_ℂ).re ≤ ((TT (↑slack • y + b)) (↑slack • y + b)).re + ((RR ((mu VG) x + a)) ((mu VG) x + a)).re
  have d : 2 * (⟪mu VG x + a, y⟫_ℂ).re - slack * (TT y y).re + 2 * hc * (⟪b, y⟫_ℂ).re ≤
      ((TT b b).re - 2 * (⟪b, mu VG x + a⟫_ℂ).re + (RR (mu VG x + a) (mu VG x + a)).re) / slack := by
    generalize mu VG x + a = f at d
    --> f : D1
    --> d : 2 * (⟪f, ↑slack • y + b⟫_ℂ).re ≤ ((TT (↑slack • y + b)) (↑slack • y + b)).re + ((RR f) f).re
    --> ⊢ 2 * (⟪f, y⟫_ℂ).re - slack * ((TT y) y).re + 2 * hc * (⟪b, y⟫_ℂ).re ≤ (((TT b) b).re - 2 * (⟪b, f⟫_ℂ).re + ((RR f) f).re) / slack
    simp only [inner_add_right, inner_smul_right, map_add, map_smulₛₗ, LinearMap.add_apply, LinearMap.smul_apply,
      RingHom.id_apply, Complex.conj_ofReal, smul_eq_mul, Complex.add_re, Complex.re_ofReal_mul, TT_symm b y,
      Complex.conj_re, o hb, re_comm f b] at d
    --> d : 2 * (slack * (⟪f, y⟫_ℂ).re + (⟪b, f⟫_ℂ).re) ≤ slack * (slack * ((TT y) y).re + -(hc * (⟪b, y⟫_ℂ).re)) + (slack * -(hc * (⟪b, y⟫_ℂ).re) + ((TT b) b).re) + ((RR f) f).re
    rw [le_div_iff₀ sl]; /-> ⊢ (… + 2 * hc * (⟪b, y⟫_ℂ).re) * slack ≤ ((TT b) b).re - 2 * (⟪b, f⟫_ℂ).re + ((RR f) f).re -/ linarith
  rw [inner_add_left, Complex.add_re] at d
  --> d : 2 * ((⟪(mu VG) x, y⟫_ℂ).re + (⟪a, y⟫_ℂ).re) - slack * ((TT y) y).re + 2 * hc * (⟪b, y⟫_ℂ).re ≤ …
  have c := crude hy ho
  --> c : (((wf tameV) y) y).re ≤ (14 * r0 + mu1) * ((TT y) y).re + kap1 * ‖y‖ ^ 2 + mu2 * ((BB y) y).re
  rw [BB_self] at c
  --> c : (((wf tameV) y) y).re ≤ … + mu2 * (((TT y) y).re + hc * ‖y‖ ^ 2)
  have e := delta t1 x hy
  --> e : 2 * (((wf tameV) x) y).re ≤ 2 * (⟪(mu VG) x, y⟫_ℂ).re + 14 * gc0 * (⟪x, y⟫_ℂ).re + (((wf t1) x) x).re + 56 * eps2 * ((TT y) y).re + 7 * kap2 * ‖y‖ ^ 2
  have k1 := mul_le_mul_of_nonneg_right F25.1 (TT_nn y)
  --> k1 : (slack + theta + 56 * eps2 + 14 * r0 + mu1 + mu2) * ((TT y) y).re ≤ 1 * ((TT y) y).re
  have k2 := mul_le_mul_of_nonneg_right F25.2 (sq_nonneg ‖y‖)
  --> k2 : (7 * kap2 + kap1 + mu2 * hc) * ‖y‖ ^ 2 ≤ kappa * ‖y‖ ^ 2
  generalize (AM 4 _ _).re = A at *
  --> A : ℝ;  h : A + (((AM 5) (PX y)) (PX y)).re ≤ …
  --> ⊢ A + (((AM 5) (PX y)) (PX y)).re + theta * ((TT y) y).re ≤ …
  rw [show ‖x + y‖ ^ 2 = ‖x‖ ^ 2 + 2 * (⟪x, y⟫_ℂ).re + ‖y‖ ^ 2 from norm_add_sq (𝕜 := ℂ) x y]
  --> ⊢ … ≤ ((HO (x + y)) (x + y)).re + kappa * (‖x‖ ^ 2 + 2 * (⟪x, y⟫_ℂ).re + ‖y‖ ^ 2) + …
  simp only [HO, LinearMap.sub_apply, Complex.sub_re] at h ⊢
  --> h : A + (((AM 5) (PX y)) (PX y)).re ≤ ((TT x) x).re - (((wf tameV) x) x).re + kappa * ‖x‖ ^ 2 - (((wf t1) x) x).re + … + … + 2 * (⟪a, y⟫_ℂ).re + 2 * hc * (⟪b, y⟫_ℂ).re - …
  --> ⊢ … ≤ ((TT (x + y)) (x + y)).re - (((wf tameV) (x + y)) (x + y)).re + … + …
  simp only [map_add, LinearMap.add_apply, Complex.add_re, TT_symm x y, wf_symm tameV x y, Complex.conj_re, o hx]
  --> ⊢ … ≤ ((TT x) x).re + -(hc * (⟪x, y⟫_ℂ).re) + (-(hc * (⟪x, y⟫_ℂ).re) + ((TT y) y).re) - ((((wf tameV) x) x).re + (((wf tameV) x) y).re + ((((wf tameV) x) y).re + (((wf tameV) y) y).re)) + … + …
  linarith

lemma BB_rep {x} (hx : x ∈ XS) : ∃ f : D1, ∀ u ∈ Sm, ⟪f, u⟫_ℂ = BB x u := by
  let K : Submodule ℂ D1 :=
    { carrier := {x | ∃ f : D1, ∀ u ∈ Sm, ⟪f, u⟫_ℂ = BB x u}
      zero_mem' := ⟨0, by simp⟩
      add_mem' := fun ⟨f, h⟩ ⟨g, k⟩ => ⟨f + g, fun u hu => by simp [inner_add_left, h u hu, k u hu]⟩
      smul_mem' := fun c _ ⟨f, h⟩ => ⟨c • f, fun u hu => by rw [inner_smul_left, h u hu]; simp⟩ }
  refine Submodule.span_le (p := K) |>.2 ?_ hx
  --> ⊢ (Set.range fun a => sfi ↑a) ⊆ ↑K
  rintro _ ⟨i, rfl⟩; refine cb_mem (fun l _ => ?_) _
  --> i : Fin nX;  l : ℕ;  x✝ : l < nl (↑i / 7)  ⊢ prim (↑i / 7) (↑i % 7) l ∈ K
  have ha := sa_pos (div7 i.2)
  --> ha : 0 < sa (↑i / 7)
  unfold prim; generalize sa _ = a at ha; generalize v3 _ = A
  --> a : ℝ;  ha : 0 < a;  A : Space  ⊢ gs a A ∈ K
  have h (c) : ∃ f : D1, ∀ u ∈ Sm, ⟪f, u⟫_ℂ = ⟪dv (ev c) (gs a A), dv (ev c) u⟫_ℂ := by
    have r1 := ((gr_rd ha A).lin c (A c)).cmul (-2 * a)
    --> r1 : RD fun x => -2 * ↑a * (↑(x.ofLp c - A.ofLp c) * ↑(gr a A x))
    have r2 := ((gr_rd ha A).add (r1.lin c (A c))).cmul (2 * a)
    --> r2 : RD fun x => 2 * ↑a * (↑(gr a A x) + ↑(x.ofLp c - A.ofLp c) * (-2 * ↑a * (↑(x.ofLp c - A.ofLp c) * ↑(gr a A x))))
    refine ⟨⟨_, r2⟩, fun u hu => ?_⟩
    --> u : D Space;  hu : u ∈ Sm
    --> ⊢ ⟪{ f := fun x => 2 * ↑a * (↑(gr a A x) + ↑(x.ofLp c - A.ofLp c) * (-2 * ↑a * (↑(x.ofLp c - A.ofLp c) * ↑(gr a A x)))), rd' := r2 }, u⟫_ℂ = …
    let f (x : Space) : ℂ := (-2 * a * ((x c - A c) * gr a A x) : ℝ) * u x
    have hd : Differentiable ℝ f := (Complex.ofRealCLM.differentiable.comp (f := fun x : Space =>
      -2 * a * ((x c - A c) * gr a A x))
      ((Differentiable.mul (by fun_prop) ((gr_smooth a A).differentiable (by simp))).const_mul _)).mul (sm_diff hu)
    have i1 := ((dv (ev c) (gs a A)).rd.cj.mul (dv (ev c) u).rd).int
    --> i1 : Integrable (fun x => (starRingEnd ℂ) (((dv (ev c)) (gs a A)) x) * ((dv (ev c)) u) x) volume
    have i2 := ((D.mk _ r2).rd.cj.mul u.rd).int
    --> i2 : Integrable (fun x => (starRingEnd ℂ) ({ f := fun x => 2 * ↑a * (↑(gr a A x) + ↑(x.ofLp c - A.ofLp c) * (-2 * ↑a * (↑(x.ofLp c - A.ofLp c) * ↑(gr a A x)))), rd' := r2 } x) * u x) volume
    have e (x) : fderiv ℝ f x (ev c) = conj (dv (ev c) (gs a A) x) * dv (ev c) u x - conj (D.mk _ r2 x) * u x := by
      rw [(fd_line hd x _).unique (((((co_line x c).sub_const _).mul (gr_line a A x c)).const_mul _).ofReal_comp.mul
        (fd_line (sm_diff hu) x _)), dv_apply hu, dv_apply (gs_sm _ _), gs_fd ha, D.mk_apply]
      --> ⊢ ↑(-2 * a * (1 * gr a A (x + 0 • ev c) + ((x + 0 • ev c).ofLp c - A.ofLp c) * (-2 * a * ((x.ofLp c - A.ofLp c) * gr a A x)))) * u.f (x + 0 • ev c) + ↑(-2 * a * ((fun x_1 => (x + x_1 • ev c).ofLp c - A.ofLp c) * fun t => gr a A (x + t • ev c)) 0) * (fderiv ℝ (⇑u) x) (ev c) = (starRingEnd ℂ) ↑(-2 * a * ((x.ofLp c - A.ofLp c) * gr a A x)) * (fderiv ℝ (⇑u) x) (ev c) - …
      simp [map_ofNat, show u.f x = u x from rfl]; /-> ⊢ -(2 * ↑a * (↑(gr a A x) + -((↑(x.ofLp c) - ↑(A.ofLp c)) * (2 * ↑a * ((↑(x.ofLp c) - ↑(A.ofLp c)) * ↑(gr a A x))))) * u x) + -(2 * ↑a * ((↑(x.ofLp c) - ↑(A.ofLp c)) * ↑(gr a A x)) * (fderiv ℝ (⇑u) x) (ev c)) = -(2 * ↑a * ((↑(x.ofLp c) - ↑(A.ofLp c)) * ↑(gr a A x)) * (fderiv ℝ (⇑u) x) (ev c)) - 2 * ↑a * (↑(gr a A x) + -((↑(x.ofLp c) - ↑(A.ofLp c)) * (2 * ↑a * ((↑(x.ofLp c) - ↑(A.ofLp c)) * ↑(gr a A x))))) * u x -/ ring
    --> e : ∀ (x : Space), (fderiv ℝ f x) (ev c) = (starRingEnd ℂ) (((dv (ev c)) (gs a A)) x) * ((dv (ev c)) u) x - (starRingEnd ℂ) ({ f := fun x => 2 * ↑a * (↑(gr a A x) + ↑(x.ofLp c - A.ofLp c) * (-2 * ↑a * (↑(x.ofLp c - A.ofLp c) * ↑(gr a A x)))), rd' := r2 } x) * u x
    have := int_fderiv hd (ev c) (by simpa [f] using (r1.mul u.rd).int) (by simp only [e]; /-> ⊢ Integrable (fun x => (starRingEnd ℂ) (((dv (ev c)) (gs a A)) x) * ((dv (ev c)) u) x - (starRingEnd ℂ) (… x) * u x) volume -/ exact i1.sub i2)
    --> this : ∫ (x : Space), (fderiv ℝ f x) (ev c) = 0
    simp only [e] at this
    --> this : ∫ (x : Space), (starRingEnd ℂ) (((dv (ev c)) (gs a A)) x) * ((dv (ev c)) u) x - (starRingEnd ℂ) ({ f := fun x => 2 * ↑a * (↑(gr a A x) + ↑(x.ofLp c - A.ofLp c) * (-2 * ↑a * (↑(x.ofLp c - A.ofLp c) * ↑(gr a A x)))), rd' := r2 } x) * u x = 0
    rw [integral_sub i1 i2, sub_eq_zero] at this; /-> this : ∫ (a_1 : Space), (starRingEnd ℂ) (((dv (ev c)) (gs a A)) a_1) * ((dv (ev c)) u) a_1 = ∫ (a_1 : Space), (starRingEnd ℂ) (… a_1) * u a_1 -/ exact this.symm
  choose f hf using h
  --> f : Fin 3 → D1;  hf : ∀ (c : Fin 3), ∀ u ∈ Sm, ⟪f c, u⟫_ℂ = ⟪(dv (ev c)) (gs a A), (dv (ev c)) u⟫_ℂ
  refine ⟨((1 / 2 : ℝ) : ℂ) • ∑ c, f c + (hc : ℂ) • gs a A, fun u hu => ?_⟩
  --> u : D Space;  hu : u ∈ Sm  ⊢ ⟪↑(1 / 2) • ∑ c, f c + ↑hc • gs a A, u⟫_ℂ = (BB (gs a A)) u
  simp only [inner_add_left, inner_smul_left, sum_inner, hf _ u hu, Complex.conj_ofReal, BB_apply, TT_apply]; /-> ⊢ ↑(1 / 2) * ∑ x, ⟪(dv (ev x)) (gs a A), (dv (ev x)) u⟫_ℂ + ↑hc * ⟪gs a A, u⟫_ℂ = 1 / 2 * ∑ x, ⟪(dv (ev x)) (gs a A), (dv (ev x)) u⟫_ℂ + ↑hc * ⟪gs a A, u⟫_ℂ -/ simp
lemma proj_ex : ∃ β x : Fin nX → D1, (∀ a, x a ∈ XS) ∧ ∀ u ∈ Sm, ∀ v ∈ XS, BB v (u - ∑ a, ⟪β a, u⟫_ℂ • x a) = 0 := by
  let L : (Fin nX → ℂ) →ₗ[ℂ] Fin nX → ℂ :=
    .pi fun a => BB (fo 0 a) ∘ₗ Fintype.linearCombination ℂ fun b : Fin nX => fo 0 b
  have La (z a) : L z a = BB (fo 0 a) (∑ b, z b • fo 0 b) := by simp [L, Fintype.linearCombination_apply]
  have mem (z : Fin nX → ℂ) : ∑ b, z b • fo 0 b ∈ XS := XS.sum_mem fun _ _ => XS.smul_mem _ (fo_mem _ _)
  have ext {w} (h : ∀ a : Fin nX, BB (fo 0 a) w = 0) (v) (hv : v ∈ XS) : BB v w = 0 := by
    rw [← PX_fix hv, PX, prj_apply, sum_range]; /-> ⊢ (BB (∑ i, ⟪fo 0 ↑i, v⟫_ℂ • fo 0 ↑i)) w = 0 -/ simp [h]
  have sur : Function.Surjective L := LinearMap.surjective_of_injective <| (injective_iff_map_eq_zero L).2 fun z hz => by
    --> z : Fin nX → ℂ;  hz : L z = 0  ⊢ z = 0
    have := congrArg Complex.re (ext (fun a => (La z a).symm.trans (congrFun hz a)) _ (mem z))
    --> this : ((BB (∑ b, z b • fo 0 ↑b)) (∑ b, z b • fo 0 ↑b)).re = Complex.re 0
    rw [BB_self, Complex.zero_re] at this
    --> this : ((TT (∑ b, z b • fo 0 ↑b)) (∑ b, z b • fo 0 ↑b)).re + hc * ‖∑ b, z b • fo 0 ↑b‖ ^ 2 = 0
    have n : ‖∑ b, z b • fo 0 b‖ ^ 2 ≤ 0 :=
      nonpos_of_mul_nonpos_right (by linarith [TT_nn (∑ b, z b • fo 0 b)]) F9.2.2.1
    have n : ∑ b, z b • fo 0 b = 0 := by simpa using n
    funext a
    --> a : Fin nX  ⊢ z a = 0 a
    simpa [inner_sum, inner_smul_right, fun b : Fin nX => fo_on a (by simp) b (by simp), Fin.val_inj]
      using congrArg (⟪fo 0 a, ·⟫_ℂ) n
  choose z hz using fun a => sur (Pi.single a 1)
  --> z : Fin nX → Fin nX → ℂ;  hz : ∀ (a : Fin nX), L (z a) = Pi.single a 1
  choose β hβ using fun a : Fin nX => BB_rep (fo_mem 0 a)
  --> β : Fin nX → D1;  hβ : ∀ (a : Fin nX), ∀ u ∈ Sm, ⟪β a, u⟫_ℂ = (BB (fo 0 ↑a)) u
  refine ⟨β, fun a => ∑ b, z a b • fo 0 b, fun a => mem _, fun u hu => ext fun b => ?_⟩
  --> u : D Space;  hu : u ∈ Sm;  b : Fin nX
  --> ⊢ (BB (fo 0 ↑b)) (u - ∑ a, ⟪β a, u⟫_ℂ • (fun a => ∑ b, z a b • fo 0 ↑b) a) = 0
  rw [map_sub, map_sum]; simp only [map_smul, ← La, hz, hβ _ u hu]; /-> ⊢ (BB (fo 0 ↑b)) u - ∑ x, (BB (fo 0 ↑x)) u • Pi.single x 1 b = 0 -/ simp [Pi.single_apply]

lemma w_psd (z : ℕ → ℂ) : ∑ a ∈ range nX, ‖z a‖ ^ 2 ≤ wq pa nV (∑ a ∈ range nX, z a • fo 1 a) := by
  have := psd_GQ F6 z
  --> this : 0 ≤ GQ (range nX) (fun a b => ovf 0 1 1 a b - 3 / 4 * ∑ p ∈ range nV, ovf 0 0 1 (po p) a * ovf 0 0 1 (po p) b - ↑(if a = b then 1 else 0)) z
  simp only [Nat.cast_ite, Nat.cast_one, Nat.cast_zero] at this
  --> this : 0 ≤ GQ (range nX) (fun a b => … - if a = b then 1 else 0) z
  rw [GQ_sub, GQ_sub, GQ_mul, GQ_sum, GQ_diag, GQ_form IP fun a ha b hb => ip_fo 1 1 ha hb,
    sum_rc fun p hp => GQ_ip (fun a ha => ip_fo 0 1 (po_lt (hp.trans_le F5.2.1)) ha) z] at this
  --> this : 0 ≤ ((IP (∑ i ∈ range nX, z i • fo 1 i)) (∑ i ∈ range nX, z i • fo 1 i)).re - 3 / 4 * ∑ i ∈ range nV, ‖⟪fo 0 (po i), ∑ i ∈ range nX, z i • fo 1 i⟫_ℂ‖ ^ 2 - ∑ i ∈ range nX, 1 * ‖z i‖ ^ 2
  simpa only [IP_apply, re_self, one_mul, sub_nonneg, wq, pa] using this
lemma n_psd (z : ℕ → ℂ) : ∑ a ∈ range nX, ‖z a‖ ^ 2 ≤
    (AM 5 (∑ a ∈ range nX, z a • fo 3 a) (∑ a ∈ range nX, z a • fo 3 a)).re := by
  have := psd_GQ F24 z
  --> this : 0 ≤ GQ (range nX) (fun a b => ∑ c ∈ range nX, ovd 1 a c * ovd 1 b c - ↑(if a = b then 1 else 0)) z
  simp only [Nat.cast_ite, Nat.cast_one, Nat.cast_zero, ovd] at this
  --> this : 0 ≤ GQ (range nX) (fun a b => ∑ c ∈ range nX, ovf 0 (4 + 1) (1 + 2 * 1) c a * ovf 0 (4 + 1) (1 + 2 * 1) c b - if a = b then 1 else 0) z
  rw [GQ_sub, GQ_sum, GQ_diag, sum_rc fun c hc => GQ_ip (fun a ha => ip_fo (4 + 1) (1 + 2 * 1) hc ha) z] at this
  --> this : 0 ≤ ∑ i ∈ range nX, ‖⟪fo (4 + 1) i, ∑ i ∈ range nX, z i • fo (1 + 2 * 1) i⟫_ℂ‖ ^ 2 - ∑ i ∈ range nX, 1 * ‖z i‖ ^ 2
  simpa only [AM_self, owt, one_mul, sub_nonneg, Nat.reduceEqDiff, if_false] using this
lemma GQ_comp {κ : Type} (n) (s : Finset κ) (T : ℕ → κ → ℝ) (C : κ → κ → ℝ) (z : ℕ → ℂ) :
    GQ (range n) (fun i j => ∑ c ∈ s, ∑ d ∈ s, C c d * (T i c * T j d)) z =
      GQ s C fun c => ∑ i ∈ range n, z i * T i c := by
  rw [GQ_sum, GQ]; scg c _; rw [GQ_sum]; scg d _
  --> c : κ;  x✝¹ : c ∈ s;  d : κ;  x✝ : d ∈ s
  --> ⊢ GQ (range n) (fun i j => C c d * (T i c * T j d)) z = C c d * (⟪∑ i ∈ range n, z i * ↑(T i c), ∑ i ∈ range n, z i * ↑(T i d)⟫_ℂ).re
  rw [GQ_mul, GQ_form IP (f := fun i => (T i c : ℂ)) (g := fun i => (T i d : ℂ)) (by simp [mul_comm])]; /-> ⊢ C c d * ((IP (∑ i ∈ range n, z i • ↑(T i c))) (∑ i ∈ range n, z i • ↑(T i d))).re = … -/ rfl
lemma d_psd (z : ℕ → ℂ) : GQ (range nM) aP (fun p => ⟪pa p, ∑ a ∈ range nX, z a • fo 1 a⟫_ℂ) +
    ∑ a ∈ range nX, kd a * ‖z a‖ ^ 2 ≤ (AM 4 (∑ a ∈ range nX, z a • fo 1 a) (∑ a ∈ range nX, z a • fo 1 a)).re := by
  have := psd_GQ F23 z
  --> this : 0 ≤ GQ (range nX) (fun a b => ∑ c ∈ range nX, lam c * (ovd 0 a c * ovd 0 b c) - ∑ p ∈ range nM, ovf 0 0 1 (po p) a * ap1 b p - if a = b then kd a else 0) z
  simp only [ovd] at this
  --> this : 0 ≤ GQ (range nX) (fun a b => ∑ c ∈ range nX, lam c * (ovf 0 (4 + 0) (1 + 2 * 0) c a * ovf 0 (4 + 0) (1 + 2 * 0) c b) - … - if a = b then kd a else 0) z
  rw [GQ_sub, GQ_sub, GQ_sum, GQ_diag, sum_rc fun c hc => by
    --> this : 0 ≤ ∑ k ∈ range nX, GQ (range nX) (fun a b => lam k * (ovf 0 (4 + 0) (1 + 2 * 0) k a * ovf 0 (4 + 0) (1 + 2 * 0) k b)) z - GQ (range nX) (fun a b => …) z - ∑ i ∈ range nX, kd i * ‖z i‖ ^ 2
    --> c : ℕ;  hc : c < nX
    --> ⊢ GQ (range nX) (fun a b => lam c * (ovf 0 (4 + 0) (1 + 2 * 0) c a * ovf 0 (4 + 0) (1 + 2 * 0) c b)) z = ?m.144 c
    rw [GQ_mul, GQ_ip (fun a ha => ip_fo (4 + 0) (1 + 2 * 0) hc ha) z], sub_sub, sub_nonneg] at this
  --> this : GQ (range nX) (fun a b => …) z + ∑ i ∈ range nX, kd i * ‖z i‖ ^ 2 ≤ ∑ i ∈ range nX, lam i * ‖⟪fo (4 + 0) i, ∑ i ∈ range nX, z i • fo (1 + 2 * 0) i⟫_ℂ‖ ^ 2
  simp only [AM_self, owt, if_true]; refine le_trans (le_of_eq ?_) this; congr 1
  --> ⊢ … = GQ (range nX) (fun a b => ∑ p ∈ range nM, ovf 0 0 1 (po p) a * ap1 b p) z
  refine Eq.trans ?_ ((GQ_comp nX (range nM) (fun a p => ovf 0 0 1 (po p) a) aP z).symm.trans ?_)
  --> ⊢ … = GQ (range nM) aP fun c => ∑ i ∈ range nX, z i * ↑(ovf 0 0 1 (po c) i)
  · refine GQ_congr (fun _ _ _ _ => rfl) fun p hp => ?_
    --> p : ℕ;  hp : p ∈ range nM
    --> ⊢ ⟪pa p, ∑ a ∈ range nX, z a • fo 1 a⟫_ℂ = ∑ i ∈ range nX, z i * ↑(ovf 0 0 1 (po p) i)
    rw [inner_sum]; /-> ⊢ ∑ i ∈ range nX, ⟪pa p, z i • fo 1 i⟫_ℂ = ∑ i ∈ range nX, z i * ↑(ovf 0 0 1 (po p) i) -/ exact sum_rc fun a ha => by rw [inner_smul_right, pa, ip_fo 0 1 (po_lt (mem_range.1 hp)) ha]
  --> ⊢ GQ (range nX) (fun i j => ∑ c ∈ range nM, ∑ d ∈ range nM, aP c d * (ovf 0 0 1 (po c) i * ovf 0 0 1 (po d) j)) z = …
  · congr 1; ext a b; scg p _; rw [ap1, mul_sum]; scg q _; /-> a b p : ℕ;  x✝¹ : p ∈ range nM;  q : ℕ;  x✝ : q ∈ range nM  ⊢ aP p q * (ovf 0 0 1 (po p) a * ovf 0 0 1 (po q) b) = ovf 0 0 1 (po p) a * (aP p q * ovf 0 0 1 (po q) b) -/ ring

omit [FF] in
lemma bc_ex (g : D1) : ∃ e : Space →ᵇ ℂ, ∀ u, lee e u = ⟪g, u⟫_ℂ := by
  obtain ⟨C, h⟩ := (st g).rd.bdd
  --> C : ℝ;  h : ∀ (x : Space), ‖(st g) x‖ ≤ C
  exact ⟨.ofNormedAddCommGroup (st g) (st g).cont C h, fun _ => rfl⟩
theorem one_body : ∃ (K : KF) (ψ : ℕ → D1), (∀ u, PX u = ∑ a ∈ range nX, ⟪ψ a, u⟫_ℂ • fo 1 a) ∧
    (∀ u ∈ Sm, ∃ r ≥ 0, K.k u ≤ .ofReal r ∧ r ≤ (HO u u).re + kappa * ‖u‖ ^ 2 +
      ∑ j ∈ range 3, ‖⟪gP' j, u⟫_ℂ‖ ^ 2 - GQ (range nM) aP fun p => ⟪pa p, u⟫_ℂ) ∧
    ∀ u f, .ofReal (∑ a ∈ range nX, kd a * ‖⟪ψ a, u⟫_ℂ‖ ^ 2 + (2 * (⟪f, u - PX u⟫_ℂ).re - (RR f f).re / theta -
      ∑ a ∈ range nX, ‖⟪fo 3 a, f⟫_ℂ‖ ^ 2)) ≤ K.k u := by
  have th := F18.1
  --> th : 0 < theta
  obtain ⟨β, x, hx, ho⟩ := proj_ex
  --> β x : Fin nX → D1;  hx : ∀ (a : Fin nX), x a ∈ XS
  --> ho : ∀ u ∈ Sm, ∀ v ∈ XS, (BB v) (u - ∑ a, ⟪β a, u⟫_ℂ • x a) = 0
  obtain ⟨ψ, hψ⟩ := dual_of 1 fun z h => by simpa [h, wq] using w_psd z
  --> ψ : ℕ → D1;  hψ : ∀ (u : D1), PX u = ∑ a ∈ range nX, ⟪ψ a, u⟫_ℂ • fo 1 a
  obtain ⟨ν, hν⟩ := dual_of 3 fun z h => by have := n_psd z; /-> z : ℕ → ℂ;  h : ∑ a ∈ range nX, z a • fo 3 a = 0;  this : ∑ a ∈ range nX, ‖z a‖ ^ 2 ≤ (((AM 5) (∑ a ∈ range nX, z a • fo 3 a)) (∑ a ∈ range nX, z a • fo 3 a)).re  ⊢ ∑ a ∈ range nX, ‖z a‖ ^ 2 ≤ 0 -/ rwa [h, map_zero] at this
  --> ν : ℕ → D1;  hν : ∀ (u : D1), PX u = ∑ a ∈ range nX, ⟪ν a, u⟫_ℂ • fo 3 a
  choose bc hbc using bc_ex
  --> bc : D1 → Space →ᵇ ℂ;  hbc : ∀ (g u : D1), (lee (bc g)) u = ⟪g, u⟫_ℂ
  let Q (u : D1) := u - ∑ a, ⟪β a, u⟫_ℂ • x a
  let QB (e : Space →ᵇ ℂ) := e - ∑ a, lee e (x a) • bc (β a)
  let L (u : D1) : (Space →ᵇ ℂ) →ₗ[ℂ] ℂ :=
    { toFun := fun e => lee e u
      map_add' := fun e e' => by
        --> u : D1;  e e' : Space →ᵇ ℂ  ⊢ (lee (e + e')) u = (lee e) u + (lee e') u
        simp only [lee_apply, BoundedContinuousFunction.add_apply, add_mul]
        --> ⊢ ∫ (x : Space), e x * u x + e' x * u x = (∫ (x : Space), e x * u x) + ∫ (x : Space), e' x * u x
        exact integral_add (rd_e e continuous_id u.rd).int (rd_e e' continuous_id u.rd).int
      map_smul' := fun c e => by simp [lee_apply, mul_assoc, integral_const_mul] }
  have La (e u) : L u e = lee e u := rfl
  have ls (c : ℂ) (e u) : lee (c • e) u = c * lee e u := map_smul (L u) c e
  have lq (e u) : lee (QB e) u = lee e (Q u) := by
    rw [← La]; simp only [QB, Q, map_sub, map_sum, map_smul]; /-> ⊢ (L u) e - ∑ x_1, (lee e) (x x_1) • (L u) (bc (β x_1)) = (lee e) u - ∑ x_1, ⟪β x_1, u⟫_ℂ • (lee e) (x x_1) -/ simp only [La, hbc, smul_eq_mul, mul_comm]
  let w (k : Space) : Space →ᵇ ℂ := .ofNormedAddCommGroup
    (fun y => Complex.exp ((-2 * π * ⟪y, k⟫_ℝ : ℝ) * Complex.I)) (by fun_prop) 1
    fun _ => (Complex.norm_exp_ofReal_mul_I _).le
  have lw (k u) : lee (w k) u = 𝓕 ⇑u k := (Real.fourier_eq' _ _).symm
  have cw : Continuous fun p : Space × Space => w p.1 p.2 := by
    simp only [w, coe_ofNormedAddCommGroup]; /-> ⊢ Continuous fun p => Complex.exp (↑(-2 * π * ⟪p.2, p.1⟫_ℝ) * Complex.I) -/ fun_prop
  clear_value w
  let K : KF := ⟨nX + nX, fun a => if a < nX then (√(kd a) : ℂ) • bc (ψ a) else QB (bc (ν (a - nX))),
    fun k => (√(theta * tau k) : ℂ) • QB (w k), by
      --> ⊢ Continuous fun p => (↑√(theta * tau p.1) • QB (w p.1)) p.2
      simp only [QB, lw, BoundedContinuousFunction.smul_apply, BoundedContinuousFunction.sub_apply,
        BoundedContinuousFunction.sum_apply, smul_eq_mul]
      --> ⊢ Continuous fun p => ↑√(theta * tau p.1) * ((w p.1) p.2 - ∑ x_1, 𝓕 (⇑(x x_1)) p.1 * (bc (β x_1)) p.2)
      exact Continuous.mul (by unfold tau; fun_prop) (cw.sub (continuous_finset_sum _ fun a _ =>
        ((ft_cont (x a).rd.int).comp continuous_fst).mul (by fun_prop)))⟩
  have k0 (u a) (ha : a ∈ range nX) : 0 ≤ kd a * ‖⟪ψ a, u⟫_ℂ‖ ^ 2 := mul_nonneg (F18.2 a (mem_range.1 ha)).1.le (sq_nonneg _)
  have eK (u) : K.k u = .ofReal (∑ a ∈ range nX, kd a * ‖⟪ψ a, u⟫_ℂ‖ ^ 2 + ∑ a ∈ range nX, ‖⟪ν a, Q u⟫_ℂ‖ ^ 2) +
      ∫⁻ k, .ofReal (theta * tau k * ‖𝓕 ⇑(Q u) k‖ ^ 2) := by
    have s {r : ℝ} (h : 0 ≤ r) (e) : ‖lee ((√r : ℂ) • e) u‖ ^ 2 = r * ‖lee e u‖ ^ 2 := by
      rw [ls, norm_mul, mul_pow, Complex.norm_of_nonneg (sqrt_nonneg _), sq_sqrt h]
    rw [ENNReal.ofReal_add (sum_nonneg (k0 u)) (by positivity), ENNReal.ofReal_sum_of_nonneg (k0 u),
      ENNReal.ofReal_sum_of_nonneg fun _ _ => by positivity]
    --> ⊢ K.k u = ∑ i ∈ range nX, ENNReal.ofReal (kd i * ‖⟪ψ i, u⟫_ℂ‖ ^ 2) + ∑ i ∈ range nX, ENNReal.ofReal (‖⟪ν i, Q u⟫_ℂ‖ ^ 2) + …
    simp only [KF.k, KF.I, K, sum_range_add, s (mul_nonneg th.le (tau_nn _)), lq, lw]; congr 2
    --> ⊢ ∑ x ∈ range nX, ENNReal.ofReal (‖(lee (if x < nX then ↑√(kd x) • bc (ψ x) else QB (bc (ν (x - nX))))) u‖ ^ 2) = …
    · exact sum_rc fun a ha => by rw [if_pos ha, s (F18.2 a ha).1.le, hbc]
    --> ⊢ ∑ x ∈ range nX, ENNReal.ofReal (‖(lee (if nX + x < nX then ↑√(kd (nX + x)) • bc (ψ (nX + x)) else QB (bc (ν (nX + x - nX))))) u‖ ^ 2) = …
    · exact sum_rc fun a ha => by rw [if_neg (by omega), lq, hbc, Nat.add_sub_cancel_left]
  have mem (u : D1) : ∑ a, ⟪β a, u⟫_ℂ • x a ∈ XS := XS.sum_mem fun _ _ => XS.smul_mem _ (hx _)
  have eP (u) : ∑ a, ⟪β a, u⟫_ℂ • x a + PX (Q u) = PX u := by simp only [Q, map_sub, PX_fix (mem u), add_sub_cancel]
  refine ⟨K, ψ, hψ, fun u hu => ?_, fun u f => ?_⟩
  --> u : D Space;  hu : u ∈ Sm
  --> ⊢ ∃ r ≥ 0, K.k u ≤ ENNReal.ofReal r ∧ r ≤ ((HO u) u).re + kappa * ‖u‖ ^ 2 + ∑ j ∈ range 3, ‖⟪gP' j, u⟫_ℂ‖ ^ 2 - GQ (range nM) aP fun p => ⟪pa p, u⟫_ℂ
  · have hy : Q u ∈ Sm := Sm.sub_mem hu (XS_sm (mem u))
    have n1 := add_nonneg (sum_nonneg (k0 u)) (show 0 ≤ ∑ a ∈ range nX, ‖⟪ν a, Q u⟫_ℂ‖ ^ 2 by positivity)
    --> n1 : 0 ≤ ∑ i ∈ range nX, kd i * ‖⟪ψ i, u⟫_ℂ‖ ^ 2 + ∑ a ∈ range nX, ‖⟪ν a, Q u⟫_ℂ‖ ^ 2
    have n2 := mul_nonneg th.le (TT_nn (Q u))
    --> n2 : 0 ≤ theta * ((TT (Q u)) (Q u)).re
    refine ⟨_, add_nonneg n1 n2, by rw [eK, TT_l th hy, ENNReal.ofReal_add n1 n2], ?_⟩
    --> ⊢ ∑ i ∈ range nX, kd i * ‖⟪ψ i, u⟫_ℂ‖ ^ 2 + ∑ a ∈ range nX, ‖⟪ν a, Q u⟫_ℂ‖ ^ 2 + theta * ((TT (Q u)) (Q u)).re ≤ …
    have a := one_main (mem u) hy (ho u hu)
    --> a : (((AM 4) (∑ a, ⟪β a, u⟫_ℂ • x a + PX (Q u))) (∑ a, ⟪β a, u⟫_ℂ • x a + PX (Q u))).re + (((AM 5) (PX (Q u))) (PX (Q u))).re + theta * ((TT (Q u)) (Q u)).re ≤ ((HO (∑ a, ⟪β a, u⟫_ℂ • x a + Q u)) (∑ a, ⟪β a, u⟫_ℂ • x a + Q u)).re + kappa * ‖∑ a, ⟪β a, u⟫_ℂ • x a + Q u‖ ^ 2 + ∑ j ∈ range 3, ‖⟪gP' j, ∑ a, ⟪β a, u⟫_ℂ • x a + Q u⟫_ℂ‖ ^ 2
    have b := d_psd fun a => ⟪ψ a, u⟫_ℂ
    --> b : (GQ (range nM) aP fun p => ⟪pa p, ∑ a ∈ range nX, ⟪ψ a, u⟫_ℂ • fo 1 a⟫_ℂ) + ∑ a ∈ range nX, kd a * ‖⟪ψ a, u⟫_ℂ‖ ^ 2 ≤ (((AM 4) (∑ a ∈ range nX, ⟪ψ a, u⟫_ℂ • fo 1 a)) (∑ a ∈ range nX, ⟪ψ a, u⟫_ℂ • fo 1 a)).re
    have c := n_psd fun a => ⟪ν a, Q u⟫_ℂ
    --> c : ∑ a ∈ range nX, ‖⟪ν a, Q u⟫_ℂ‖ ^ 2 ≤ (((AM 5) (∑ a ∈ range nX, ⟪ν a, Q u⟫_ℂ • fo 3 a)) (∑ a ∈ range nX, ⟪ν a, Q u⟫_ℂ • fo 3 a)).re
    rw [eP, show _ + Q u = u from add_sub_cancel _ _] at a
    --> a : (((AM 4) (PX u)) (PX u)).re + (((AM 5) (PX (Q u))) (PX (Q u))).re + theta * ((TT (Q u)) (Q u)).re ≤ ((HO u) u).re + kappa * ‖u‖ ^ 2 + ∑ j ∈ range 3, ‖⟪gP' j, u⟫_ℂ‖ ^ 2
    simp only [← hψ, ← hν, show ∀ p, ⟪pa p, PX u⟫_ℂ = ⟪pa p, u⟫_ℂ from fun p => PX_ip (fo_mem _ _) _] at b c
    --> b : (GQ (range nM) aP fun p => ⟪pa p, u⟫_ℂ) + … ≤ (((AM 4) (PX u)) (PX u)).re
    --> c : ∑ a ∈ range nX, ‖⟪ν a, Q u⟫_ℂ‖ ^ 2 ≤ (((AM 5) (PX (Q u))) (PX (Q u))).re
    linarith
  --> u f : D1
  · rw [eK]; refine le_trans (le_trans (ENNReal.ofReal_le_ofReal ?_) ENNReal.ofReal_add_le)
      (add_le_add le_rfl (RR_dual th f (Q u)))
    --> ⊢ … + … ≤ ∑ a ∈ range nX, kd a * ‖⟪ψ a, u⟫_ℂ‖ ^ 2 + ∑ a ∈ range nX, ‖⟪ν a, Q u⟫_ℂ‖ ^ 2 + (2 * (⟪f, Q u⟫_ℂ).re - ((RR f) f).re / theta)
    have a := sum_le_sum fun a (_ : a ∈ range nX) => two_re (-⟪fo 3 a, f⟫_ℂ) ⟪ν a, Q u⟫_ℂ
    --> a : ∑ i ∈ range nX, 2 * (⟪-⟪fo 3 i, f⟫_ℂ, ⟪ν i, Q u⟫_ℂ⟫_ℂ).re ≤ ∑ i ∈ range nX, (‖-⟪fo 3 i, f⟫_ℂ‖ ^ 2 + ‖⟪ν i, Q u⟫_ℂ‖ ^ 2)
    simp only [inner_neg_left] at a
    --> a : ∑ x ∈ range nX, 2 * (-⟪⟪fo 3 x, f⟫_ℂ, ⟪ν x, Q u⟫_ℂ⟫_ℂ).re ≤ …
    simp only [RCLike.inner_apply, inner_conj_symm, norm_neg, Complex.neg_re, ← mul_sum,
      sum_neg_distrib, sum_add_distrib] at a
    --> a : 2 * -∑ x ∈ range nX, (⟪ν x, Q u⟫_ℂ * ⟪f, fo 3 x⟫_ℂ).re ≤ ∑ x ∈ range nX, ‖⟪fo 3 x, f⟫_ℂ‖ ^ 2 + ∑ x ∈ range nX, ‖⟪ν x, Q u⟫_ℂ‖ ^ 2
    rw [← eP, ← sub_sub, inner_sub_right, hν (Q u)]
    --> ⊢ … + (2 * (⟪f, u - ∑ a, ⟪β a, u⟫_ℂ • x a⟫_ℂ - ⟪f, ∑ a ∈ range nX, ⟪ν a, Q u⟫_ℂ • fo 3 a⟫_ℂ).re - ((RR f) f).re / theta - ∑ a ∈ range nX, ‖⟪fo 3 a, f⟫_ℂ‖ ^ 2) ≤ …
    simp only [inner_sum (range nX), inner_smul_right, Complex.sub_re, Complex.re_sum]
    --> ⊢ … + (2 * ((⟪f, u - ∑ a, ⟪β a, u⟫_ℂ • x a⟫_ℂ).re - ∑ i ∈ range nX, (⟪ν i, Q u⟫_ℂ * ⟪f, fo 3 i⟫_ℂ).re) - ((RR f) f).re / theta - ∑ a ∈ range nX, ‖⟪fo 3 a, f⟫_ℂ‖ ^ 2) ≤ …
    simp only [Q] at a ⊢; linarith
end One

/-! ## Gaussian geminals -/
section Gem
open Real Numerics

lemma eG_rd (g : ℝ) (u : D2) : RD fun z : Space × Space => (gr |g| z.2 z.1 : ℂ) * u z :=
  u.rd.bmul (g := fun z : Space × Space => (gr |g| z.2 z.1 : ℂ)) (by unfold gr; /-> ⊢ Continuous fun z => ↑(rexp (-(|g| * ‖z.1 - z.2‖ ^ 2))) -/ fun_prop)
    ⟨1, fun z => by simpa using gr_le (abs_nonneg g) z.2 z.1⟩
def eG (a g : ℝ) (A : Space) : D2 := ⟨_, eG_rd g (ten (gs a A) (gs a A))⟩
lemma eG_apply (a g A z) : eG a g A z = gr |g| z.2 z.1 * (gs a A z.1 * gs a A z.2) := rfl
lemma act_eG (s a g A) : act s (eG a g A) = eG a g (s.σ A) := by
  ext z; /-> z : Space × Space  ⊢ ((act s) (eG a g A)) z = (eG a g (s.σ A)) z -/ simp only [act2, eG_apply, ← act_gs, act1, map_mul, cj_real, gr, iso_dist, LinearIsometryEquiv.apply_symm_apply]
def ge (e j : ℕ) : D2 := eG (ea e) (eg e) (v3 (ec e j))
def EK (K e : ℕ) : D2 := orbit K (ge e)
lemma ec_eq (e j) : v3 (ec e j) = pt (er e) 0 0 j := by ext c; /-> c : Fin 3  ⊢ (v3 (ec e j)).ofLp c = (pt (er e) 0 0 j).ofLp c -/ fin_cases c <;> simp [ec, pt, zt_re, zt_im]
lemma ge_R (e j) : act sR (ge e j) = ge e (j + 1) := by simp only [ge, ec_eq, act_eG, pt_R]
lemma ge_F (e j) : act sF (ge e j) = ge e j := by simp only [ge, ec_eq, act_eG, pt_F, neg_zero]
lemma ge_T (e j) (h : j < 7) : act sT (ge e j) = ge e (ng j) := by simp only [ge, ec_eq, act_eG, pt_T _ _ _ h, neg_zero]
lemma EK_ch (K e) : Ch K 0 (EK K e) := orbit_ch K (by simp only [ge, ec_eq, pt7]) (ge_R e) (by simp [ge_F]) (ge_T e)
lemma EK_sw (K e) : sw (EK K e) = EK K e := by
  simp only [EK, orbit, map_sum, map_smul]; scg j _; congr 1; ext z
  --> j : ℕ;  x✝ : j ∈ range 7;  z : Space × Space  ⊢ (sw (ge e j)) z = (ge e j) z
  simp only [sw_apply, ge, eG_apply, gr_comm _ z.1]; /-> ⊢ ↑(gr |eg e| z.2 z.1) * ((gs (ea e) (v3 (ec e j))) z.2 * (gs (ea e) (v3 (ec e j))) z.1) = ↑(gr |eg e| z.2 z.1) * ((gs (ea e) (v3 (ec e j))) z.1 * (gs (ea e) (v3 (ec e j))) z.2) -/ ring
lemma W_symm (t f g) : W t g f = conj (W t f g) := wf_symm (tameK t) f g
lemma W_sw (t f g) : W t (sw f) (sw g) = W t f g := by
  have := Ck_sw t ⟨_, f.rd.cj.mul g.rd⟩
  --> this : (Ck t) (sw { f := fun x => (starRingEnd ℂ) (f x) * g x, rd' := ⋯ }) = (Ck t) { f := fun x => (starRingEnd ℂ) (f x) * g x, rd' := ⋯ }
  rw [Ck_apply, Ck_apply] at this; rw [W_apply, W_apply]; /-> this : ∫ (p : Space × Space), ↑(kf t ‖p.1 - p.2‖) * … p = ∫ (p : Space × Space), ↑(kf t ‖p.1 - p.2‖) * … p  ⊢ ∫ (p : Space × Space), ↑(kf t ‖p.1 - p.2‖) * ((starRingEnd ℂ) ((sw f) p) * (sw g) p) = ∫ (p : Space × Space), ↑(kf t ‖p.1 - p.2‖) * ((starRingEnd ℂ) (f p) * g p) -/ exact this
lemma W_two (f g) : W 2 f g = ⟪f, g⟫_ℂ := by simp [W_apply, ip_def, kf]
lemma RR_sym (f g) : RR g f = conj (RR f g) := by
  rw [← sS_cj, act_RR, RR_apply, RR_apply, ← Ck_sw, sw_ten, act_S, act_S]; congr 4; ext; simp

abbrev Form2 := D2 →ₗ⋆[ℂ] D2 →ₗ[ℂ] ℂ
def U3 (E E' : D2) : D ((Space × Space) × Space) := ⟨fun p => conj (E (p.1.1, p.2)) * E' (p.1.2, p.2),
  E.rd.cj.mul2 E'.rd (m := fun p : (Space × Space) × Space => (p.1.1, p.2)) (k := fun p => (p.1.2, p.2))
    (by fun_prop) (by fun_prop) fun p => by simp only [Prod.norm_def]; /-> ⊢ max (max ‖p.1.1‖ ‖p.1.2‖) ‖p.2‖ ≤ max (max ‖p.1.1‖ ‖p.2‖) (max ‖p.1.2‖ ‖p.2‖) -/ grind⟩
lemma U3_apply (E E' p) : U3 E E' p = conj (E (p.1.1, p.2)) * E' (p.1.2, p.2) := rfl
def KK0 (E E' : D2) : D2 := ⟨_, (U3 E E').rd.intg⟩
lemma KK0_apply (E E' p) : KK0 E E' p = ∫ y, conj (E (p.1, y)) * E' (p.2, y) := rfl
lemma KK0_apply' (E E' p) : KK0 E E' p = ⟪sl p.1 (sw E), sl p.2 (sw E')⟫_ℂ := rfl
def KK : D2 →ₗ⋆[ℂ] D2 →ₗ[ℂ] D2 := LinearMap.mk₂'ₛₗ (starRingEnd ℂ) (RingHom.id ℂ) KK0
  (by intros; ext; simp [KK0_apply', inner_add_left]) (by intros; ext; rw [D.smul_apply]; /-> c✝ : ℂ;  m✝ n✝ : D2;  x✝ : Space × Space  ⊢ (KK0 (c✝ • m✝) n✝) x✝ = (starRingEnd ℂ) c✝ * (KK0 m✝ n✝) x✝ -/ simp [KK0_apply', inner_smul_left, mul_comm])
  (by intros; ext; simp [KK0_apply', inner_add_right]) (by intros; ext; rw [D.smul_apply]; /-> c✝ : ℂ;  m✝ n✝ : D2;  x✝ : Space × Space  ⊢ (KK0 m✝ (c✝ • n✝)) x✝ = (RingHom.id ℂ) c✝ * (KK0 m✝ n✝) x✝ -/ simp [KK0_apply', inner_smul_right])
def R1 : Form2 := (2 * π : ℂ)⁻¹ • KK.compr₂ₛₗ (Ck 0)
lemma R1_apply (E E') : R1 E E' = (2 * π : ℂ)⁻¹ * Ck 0 (KK0 E E') := rfl
lemma R1_int (E : D2) : (Integrable fun y => (RR (sl y E) (sl y E)).re) ∧
    ∫ y, (RR (sl y E) (sl y E)).re = (R1 E E).re := by
  have I := (tameK 0).fst (Z := Space) measK _ (U3 E E).rd
  --> I : Integrable (fun x => ↑((fun p => kf 0 ‖p.1.1 - p.1.2‖) x) * (U3 E E) x) volume
  have J := I.integral_prod_right.const_mul (2 * π : ℂ)⁻¹
  --> J : Integrable (fun x => (2 * ↑π)⁻¹ * ∫ (x_1 : Space × Space), ↑((fun p => kf 0 ‖p.1.1 - p.1.2‖) (x_1, x)) * (U3 E E) (x_1, x)) volume
  have e := (integral_prod_symm _ I).symm.trans (integral_prod _ I)
  --> e : ∫ (y : Space) (x : Space × Space), ↑((fun p => kf 0 ‖p.1.1 - p.1.2‖) (x, y)) * (U3 E E) (x, y) = ∫ (x : Space × Space) (y : Space), ↑((fun p => kf 0 ‖p.1.1 - p.1.2‖) (x, y)) * (U3 E E) (x, y)
  simp only [U3_apply] at J e
  --> J : Integrable (fun x => (2 * ↑π)⁻¹ * ∫ (x_1 : Space × Space), ↑(kf 0 ‖x_1.1 - x_1.2‖) * ((starRingEnd ℂ) (E (x_1.1, x)) * E (x_1.2, x))) volume
  --> e : ∫ (y : Space) (x : Space × Space), ↑(kf 0 ‖x.1 - x.2‖) * ((starRingEnd ℂ) (E (x.1, y)) * E (x.2, y)) = ∫ (x : Space × Space) (y : Space), ↑(kf 0 ‖x.1 - x.2‖) * ((starRingEnd ℂ) (E (x.1, y)) * E (x.2, y))
  simp only [RR_apply, Ck_apply, ten_apply, st_apply, sl_apply, R1_apply, KK0_apply]
  --> ⊢ Integrable (fun y => ((2 * ↑π)⁻¹ * ∫ (p : Space × Space), ↑(kf 0 ‖p.1 - p.2‖) * ((starRingEnd ℂ) (E (p.1, y)) * E (p.2, y))).re) volume ∧ ∫ (y : Space), ((2 * ↑π)⁻¹ * ∫ (p : Space × Space), ↑(kf 0 ‖p.1 - p.2‖) * ((starRingEnd ℂ) (E (p.1, y)) * E (p.2, y))).re = ((2 * ↑π)⁻¹ * ∫ (p : Space × Space), ↑(kf 0 ‖p.1 - p.2‖) * ∫ (y : Space), (starRingEnd ℂ) (E (p.1, y)) * E (p.2, y)).re
  refine ⟨J.re, ?_⟩
  --> ⊢ ∫ (y : Space), ((2 * ↑π)⁻¹ * ∫ (p : Space × Space), ↑(kf 0 ‖p.1 - p.2‖) * ((starRingEnd ℂ) (E (p.1, y)) * E (p.2, y))).re = ((2 * ↑π)⁻¹ * ∫ (p : Space × Space), ↑(kf 0 ‖p.1 - p.2‖) * ∫ (y : Space), (starRingEnd ℂ) (E (p.1, y)) * E (p.2, y)).re
  rw [← int_re J, integral_const_mul, e]; /-> ⊢ ((2 * ↑π)⁻¹ * ∫ (x : Space × Space) (y : Space), ↑(kf 0 ‖x.1 - x.2‖) * ((starRingEnd ℂ) (E (x.1, y)) * E (x.2, y))).re = … -/ simp only [integral_const_mul]
def CS (B : D1 →ₗ⋆[ℂ] D1 →ₗ[ℂ] ℂ) (t : ℕ) : Form2 := ∑ b ∈ range nX, (B.comp (con (fo t b))).compl₂ (con (fo t b))
lemma CS_apply (B t E E') : CS B t E E' = ∑ b ∈ range nX, B (con (fo t b) E) (con (fo t b) E') := by
  simp only [CS, LinearMap.sum_apply]; /-> ⊢ ∑ d ∈ range nX, (((B ∘ₛₗ con (fo t d)).compl₂ (con (fo t d))) E) E' = … -/ rfl
def EF (t : ℕ) : Form2 := if t = 0 then W 1 else if t = 1 then ((4⁻¹ : ℝ) : ℂ) • (R1 - CS RR 0) + CS RR 1 else CS IP 3
lemma EF1 (E E') : EF 1 E E' = (4⁻¹ : ℝ) * (R1 E E' - CS RR 0 E E') + CS RR 1 E E' := rfl
def LA (f : ℕ) (a b : D1) : D2 →ₗ[ℂ] ℂ := if f = 0 then RR a ∘ₗ con b else W f (ten a b)
def LZ (a b : D1) : D2 →ₗ[ℂ] ℂ := LA 2 a b - ∑ c ∈ range nX, ⟪a, fo 2 c⟫_ℂ • LA 0 (fo 2 c) b
lemma LZ_apply (a b E) : LZ a b E = LA 2 a b E - ∑ c ∈ range nX, ⟪a, fo 2 c⟫_ℂ * LA 0 (fo 2 c) b E := by simp [LZ]
def SQ (w : ℕ → ℕ → ℝ) (t u : ℕ) (L : D1 → D1 → D2 →ₗ[ℂ] ℂ) : Form2 :=
  ∑ a ∈ range nX, ∑ b ∈ range nX, (w a b : ℂ) • (IP.comp (L (fo t a) (fo u b))).compl₂ (L (fo t a) (fo u b))
lemma SQ_apply (w t u L E E') : SQ w t u L E E' =
    ∑ a ∈ range nX, ∑ b ∈ range nX, w a b * (conj (L (fo t a) (fo u b) E) * L (fo t a) (fo u b) E') := by
  simp only [SQ, LinearMap.sum_apply, ← RCLike.inner_apply']; /-> ⊢ ∑ x ∈ range nX, ∑ d ∈ range nX, ((↑(w x d) • (IP ∘ₛₗ L (fo t x) (fo u d)).compl₂ (L (fo t x) (fo u d))) E) E' = ∑ x ∈ range nX, ∑ x_1 ∈ range nX, ↑(w x x_1) * ⟪(L (fo t x) (fo u x_1)) E, (L (fo t x) (fo u x_1)) E'⟫_ℂ -/ rfl
lemma SQ_self (w t u L E) : (SQ w t u L E E).re = ∑ a ∈ range nX, ∑ b ∈ range nX, w a b * ‖L (fo t a) (fo u b) E‖ ^ 2 := by
  simp only [SQ_apply, Complex.re_sum, Complex.re_ofReal_mul, cre_self]
def FC : Form2 := SQ (fun a b => 1 / (kd a + kd b)) 1 1 (LA 2)
def C1 : Form2 := ((theta⁻¹ : ℝ) : ℂ) • (EF 1 - SQ 1 2 1 (LA 0)) + ((4⁻¹ : ℝ) : ℂ) • (EF 2 - SQ 1 3 0 (LA 2)) + SQ 1 3 1 LZ
lemma C1_re (E) : (C1 E E).re = theta⁻¹ * ((EF 1 E E).re - (SQ 1 2 1 (LA 0) E E).re) +
    4⁻¹ * ((EF 2 E E).re - (SQ 1 3 0 (LA 2) E E).re) + (SQ 1 3 1 LZ E E).re := by
  simp only [C1, LinearMap.add_apply, LinearMap.sub_apply, LinearMap.smul_apply, smul_eq_mul, Complex.add_re,
    Complex.sub_re, Complex.re_ofReal_mul]
def Cov (B : Form2) : Prop := ∀ s, Good s → ∀ f g, s.cj (B f g) = B (act s f) (act s g)
lemma Cov.add {B B'} (h : Cov B) (h' : Cov B') : Cov (B + B') := fun s hs f g => by simp [h s hs, h' s hs]
lemma Cov.sub {B B'} (h : Cov B) (h' : Cov B') : Cov (B - B') := fun s hs f g => by simp [h s hs, h' s hs]
lemma Cov.smul {B} (h : Cov B) (c : ℝ) : Cov ((c : ℂ) • B) := fun s hs f g => by
  --> ⊢ s.cj (((↑c • B) f) g) = ((↑c • B) ((act s) f)) ((act s) g)
  simp only [LinearMap.smul_apply, smul_eq_mul, map_mul, cj_real, h s hs]
def CovL (L : D1 → D1 → D2 →ₗ[ℂ] ℂ) : Prop :=
  (∀ s, Good s → ∀ a b E, s.cj (L a b E) = L (act s a) (act s b) (act s E)) ∧
  ∀ (c : ℂ) a b E, L (c • a) b E = conj c * L a b E ∧ L a (c • b) E = conj c * L a b E
lemma LA_cov (f) : CovL (LA f) := by
  unfold CovL LA; split_ifs
  --> h✝ : f = 0
  --> ⊢ (∀ (s : Sy), Good s → ∀ (a b : D1) (E : D2), s.cj ((RR a ∘ₗ con b) E) = (RR ((act s) a) ∘ₗ con ((act s) b)) ((act s) E)) ∧ ∀ (c : ℂ) (a b : D1) (E : D2), (RR (c • a) ∘ₗ con b) E = (starRingEnd ℂ) c * (RR a ∘ₗ con b) E ∧ (RR a ∘ₗ con (c • b)) E = (starRingEnd ℂ) c * (RR a ∘ₗ con b) E
  · exact ⟨fun s _ a b E => by simp only [LinearMap.comp_apply, act_RR, act_con], by simp⟩
  --> h✝ : ¬f = 0
  --> ⊢ (∀ (s : Sy), Good s → ∀ (a b : D1) (E : D2), s.cj (((W f) ((ten a) b)) E) = ((W f) ((ten ((act s) a)) ((act s) b))) ((act s) E)) ∧ ∀ (c : ℂ) (a b : D1) (E : D2), ((W f) ((ten (c • a)) b)) E = (starRingEnd ℂ) c * ((W f) ((ten a) b)) E ∧ ((W f) ((ten a) (c • b))) E = (starRingEnd ℂ) c * ((W f) ((ten a) b)) E
  · exact ⟨fun s _ a b E => by simp only [act_W, act_ten], by simp⟩
lemma LA_sum (f a E n) (z : ℕ → ℂ) (g : ℕ → D1) :
    LA f (∑ i ∈ range n, z i • g i) a E = ∑ i ∈ range n, conj (z i) * LA f (g i) a E ∧
    LA f a (∑ i ∈ range n, z i • g i) E = ∑ i ∈ range n, conj (z i) * LA f a (g i) E := by
  unfold LA; split_ifs <;> simp
lemma sum_mod {M} [AddCommMonoid M] (n) {k} (hk : k < 7) (f : ℕ → M) (h : ∀ a < 7 * n, a % 7 ≠ k → f a = 0) :
    ∑ a ∈ range (7 * n), f a = ∑ m ∈ range n, f (7 * m + k) := by
  rw [sum_flat]; exact sum_rc fun m hm => sum_eq_single_of_mem k (mem_range.2 hk) fun j hj e => by
    --> m : ℕ;  hm : m < n;  j : ℕ;  hj : j ∈ range 7;  e : j ≠ k  ⊢ f (7 * m + j) = 0
    rw [mem_range] at hj; /-> hj : j < 7 -/ exact h _ (by omega) (by omega)
lemma oth_lt (K k) : oth K k < 7 := by unfold oth; /-> ⊢ (K + 7 - k) % 7 < 7 -/ omega

variable [FF]
lemma LZ_cov : CovL LZ := by
  refine ⟨fun s hs a b E => ?_, fun c a b E => ?_⟩
  --> s : Sy;  hs : Good s;  a b : D1;  E : D2
  --> ⊢ s.cj ((LZ a b) E) = (LZ ((act s) a) ((act s) b)) ((act s) E)
  · simp only [LZ_apply, map_sub, map_sum, map_mul, (LA_cov _).1 s hs, act_ip]; congr 1
    --> ⊢ ∑ x ∈ range nX, ⟪(act s) a, (act s) (fo 2 x)⟫_ℂ * (LA 0 ((act s) (fo 2 x)) ((act s) b)) ((act s) E) = ∑ c ∈ range nX, ⟪(act s) a, fo 2 c⟫_ℂ * (LA 0 (fo 2 c) ((act s) b)) ((act s) E)
    refine fam_inv (by omega) hs (fun _ f => ⟪act s a, f⟫_ℂ * LA 0 f (act s b) (act s E)) (fun _ m f => ?_) fun _ _ => rfl
    --> x✝ m : ℕ;  f : D1
    --> ⊢ ⟪(act s) a, zt m • f⟫_ℂ * (LA 0 (zt m • f) ((act s) b)) ((act s) E) = ⟪(act s) a, f⟫_ℂ * (LA 0 f ((act s) b)) ((act s) E)
    simp only [inner_smul_right, (LA_cov _).2]; have := zt_unit m; /-> this : (starRingEnd ℂ) (zt m) * zt m = 1  ⊢ zt m * ⟪(act s) a, f⟫_ℂ * ((starRingEnd ℂ) (zt m) * (LA 0 f ((act s) b)) ((act s) E)) = … -/ grind
  --> c : ℂ;  a b : D1;  E : D2
  --> ⊢ (LZ (c • a) b) E = (starRingEnd ℂ) c * (LZ a b) E ∧ (LZ a (c • b)) E = (starRingEnd ℂ) c * (LZ a b) E
  · simp only [LZ_apply, (LA_cov _).2, inner_smul_left, mul_sub, mul_sum, mul_assoc, mul_left_comm _ (conj c), and_self]
lemma SQ_cov {w t u L} (h : CovL L) (ht : t < 6 ∧ u < 6) (hw : ∀ a < nX, ∀ b, w (obar a) b = w a b ∧ w b (obar a) = w b a) :
    Cov (SQ w t u L) := fun s hs E E' => by
  --> ⊢ s.cj (((SQ w t u L) E) E') = ((SQ w t u L) ((act s) E)) ((act s) E')
  simp only [SQ_apply, map_sum, map_mul, cj_real, cj_conj, h.1 s hs]
  --> ⊢ ∑ x ∈ range nX, ∑ x_1 ∈ range nX, ↑(w x x_1) * ((starRingEnd ℂ) ((L ((act s) (fo t x)) ((act s) (fo u x_1))) ((act s) E)) * (L ((act s) (fo t x)) ((act s) (fo u x_1))) ((act s) E')) = ∑ a ∈ range nX, ∑ b ∈ range nX, ↑(w a b) * ((starRingEnd ℂ) ((L (fo t a) (fo u b)) ((act s) E)) * (L (fo t a) (fo u b)) ((act s) E'))
  generalize act s E = E; generalize act s E' = E'
  --> ⊢ ∑ x ∈ range nX, ∑ x_1 ∈ range nX, ↑(w x x_1) * ((starRingEnd ℂ) (… E) * … E') = ∑ a ∈ range nX, ∑ b ∈ range nX, ↑(w a b) * ((starRingEnd ℂ) ((L (fo t a) (fo u b)) E) * (L (fo t a) (fo u b)) E')
  refine (fam_inv ht.1 hs (fun a f => ∑ b ∈ range nX, w a b * (conj (L f (act s (fo u b)) E) * L f (act s (fo u b)) E'))
    (fun a m f => ?_) fun a ha => by simp only [hw a ha]).trans (sum_rc fun a _ => fam_inv ht.2 hs
    (fun b f => w a b * (conj (L (fo t a) f E) * L (fo t a) f E')) (fun a m f => ?_) fun a ha => by simp only [hw a ha])
  --> a m : ℕ;  f : D1
  --> ⊢ ∑ b ∈ range nX, ↑(w a b) * ((starRingEnd ℂ) ((L (zt m • f) ((act s) (fo u b))) E) * (L (zt m • f) ((act s) (fo u b))) E') = ∑ b ∈ range nX, ↑(w a b) * ((starRingEnd ℂ) ((L f ((act s) (fo u b))) E) * (L f ((act s) (fo u b))) E')
  · scg b _; simp only [h.2, map_mul, Complex.conj_conj]; have := zt_unit m; /-> b : ℕ;  x✝ : b ∈ range nX;  this : (starRingEnd ℂ) (zt m) * zt m = 1  ⊢ ↑(w a b) * (zt m * … * ((starRingEnd ℂ) (zt m) * (L f ((act s) (fo u b))) E')) = ↑(w a b) * ((starRingEnd ℂ) ((L f ((act s) (fo u b))) E) * (L f ((act s) (fo u b))) E') -/ grind
  --> x✝ : a✝ < nX;  a m : ℕ;  f : D1
  --> ⊢ ↑(w a✝ a) * ((starRingEnd ℂ) ((L (fo t a✝) (zt m • f)) E) * (L (fo t a✝) (zt m • f)) E') = ↑(w a✝ a) * ((starRingEnd ℂ) ((L (fo t a✝) f) E) * (L (fo t a✝) f) E')
  · simp only [h.2, map_mul, Complex.conj_conj]; have := zt_unit m; /-> this : (starRingEnd ℂ) (zt m) * zt m = 1  ⊢ ↑(w a✝ a) * (zt m * (starRingEnd ℂ) ((L (fo t a✝) f) E) * ((starRingEnd ℂ) (zt m) * (L (fo t a✝) f) E')) = … -/ grind
lemma CS_cov {B : D1 →ₗ⋆[ℂ] D1 →ₗ[ℂ] ℂ} (h : ∀ (s : Sy) f g, s.cj (B f g) = B (act s f) (act s g)) {t} (ht : t < 6) :
    Cov (CS B t) := fun s hs E E' => by
  --> ⊢ s.cj (((CS B t) E) E') = ((CS B t) ((act s) E)) ((act s) E')
  simp only [CS_apply, map_sum, h, act_con]
  --> ⊢ ∑ x ∈ range nX, (B ((con ((act s) (fo t x))) ((act s) E))) ((con ((act s) (fo t x))) ((act s) E')) = ∑ b ∈ range nX, (B ((con (fo t b)) ((act s) E))) ((con (fo t b)) ((act s) E'))
  refine fam_inv ht hs (fun _ f => B (con f (act s E)) (con f (act s E'))) (fun _ m f => ?_) fun _ _ => rfl
  --> m : ℕ;  f : D1
  --> ⊢ (B ((con (zt m • f)) ((act s) E))) ((con (zt m • f)) ((act s) E')) = (B ((con f) ((act s) E))) ((con f) ((act s) E'))
  simp [← mul_assoc, zt_unit]
lemma EF_cov (t) : Cov (EF t) := by
  unfold EF; split_ifs
  --> h✝ : t = 0  ⊢ Cov (W 1)
  · exact fun s _ => act_W s 1
  --> h✝¹ : ¬t = 0;  h✝ : t = 1  ⊢ Cov (↑4⁻¹ • (R1 - CS RR 0) + CS RR 1)
  · refine ((Cov.sub (fun s _ E E' => ?_) (CS_cov act_RR (by omega))).smul _).add (CS_cov act_RR (by omega))
    --> s : Sy;  x✝ : Good s;  E E' : D2  ⊢ s.cj ((R1 E) E') = (R1 ((act s) E)) ((act s) E')
    simp only [R1_apply, map_mul, act_Ck, map_inv₀, cj_real, map_ofNat]; congr 2; ext p
    --> p : Space × Space  ⊢ ((act s) (KK0 E E')) p = (KK0 ((act s) E) ((act s) E')) p
    rw [act2, KK0_apply', act_ip, KK0_apply']; /-> ⊢ ⟪(act s) ((sl (s.σ.symm p.1, s.σ.symm p.2).1) (sw E)), (act s) ((sl (s.σ.symm p.1, s.σ.symm p.2).2) (sw E'))⟫_ℂ = ⟪(sl p.1) (sw ((act s) E)), (sl p.2) (sw ((act s) E'))⟫_ℂ -/ rfl
  --> h✝¹ : ¬t = 0;  h✝ : ¬t = 1  ⊢ Cov (CS IP 3)
  · exact CS_cov (B := IP) act_ip (by omega)
lemma FC_cov : Cov FC := SQ_cov (LA_cov 2) (by omega) fun a ha b => by simp only [(F18.2 a ha).2, and_self]
lemma C1_cov : Cov C1 := ((((EF_cov 1).sub (SQ_cov (LA_cov 0) (by omega) (by simp))).smul _).add
  (((EF_cov 2).sub (SQ_cov (LA_cov 2) (by omega) (by simp))).smul _)).add (SQ_cov LZ_cov (by omega) (by simp))
lemma EF_symm (t E E') : EF t E' E = conj (EF t E E') := by
  have r (t) : CS RR t E' E = conj (CS RR t E E') := by simp only [CS_apply, map_sum, ← RR_sym]
  have : R1 E' E = conj (R1 E E') := by
    rw [← sS_cj]; simp only [R1_apply, map_mul, act_Ck, map_inv₀, cj_real, map_ofNat]
    --> ⊢ (2 * ↑π)⁻¹ * (Ck 0) (KK0 E' E) = (2 * ↑π)⁻¹ * (Ck 0) ((act sS) (KK0 E E'))
    rw [← Ck_sw]; congr 2; ext p; /-> p : Space × Space  ⊢ (sw (KK0 E' E)) p = ((act sS) (KK0 E E')) p -/ exact (inner_conj_symm (sl p.2 (sw E')) (sl p.1 (sw E))).symm
  unfold EF; split_ifs
  --> h✝ : t = 0  ⊢ ((W 1) E') E = (starRingEnd ℂ) (((W 1) E) E')
  · exact W_symm _ _ _
  --> h✝¹ : ¬t = 0;  h✝ : t = 1
  --> ⊢ ((↑4⁻¹ • (R1 - CS RR 0) + CS RR 1) E') E = (starRingEnd ℂ) (((↑4⁻¹ • (R1 - CS RR 0) + CS RR 1) E) E')
  · simp only [LinearMap.add_apply, LinearMap.sub_apply, LinearMap.smul_apply, smul_eq_mul, r, this, map_add,
      map_mul, map_sub, Complex.conj_ofReal]
  --> h✝¹ : ¬t = 0;  h✝ : ¬t = 1  ⊢ ((CS IP 3) E') E = (starRingEnd ℂ) (((CS IP 3) E) E')
  · simp only [CS_apply, map_sum, IP_apply, inner_conj_symm]

section
variable {e s : ℕ} (he : e < nE) (h : s < nS)
include he
lemma ge_apply (j x y) : ge e j (x, y) = (gr (eg e) y x * (gr (ea e) (v3 (ec e j)) x * gr (ea e) (v3 (ec e j)) y) : ℝ) := by
  simp only [ge, eG_apply, abs_of_pos (F31 e he).2, gs_apply (F31 e he).1, Complex.ofReal_mul]
include h
lemma tp_pos : 0 < sa s + ea e := add_pos (sa_pos h) (F31 e he).1
lemma up_pos : 0 < um e s + ea e := by
  have := sa_pos h; obtain ⟨_, _⟩ := F31 e he; unfold um red; /-> this : 0 < sa s;  left✝ : 0 < ea e;  right✝ : 0 < eg e  ⊢ 0 < (sa s + ea e) * eg e / (sa s + ea e + eg e) + ea e -/ positivity
lemma tprim (i j l x) : pw s l * (gr (sa s) (v3 (pc s j l)) x * gr (ea e) (v3 (ec e i)) x) =
    tw e i s j l * gr (sa s + ea e) (v3 (tc e i s j l)) x := by
  rw [gr_mul (tp_pos he h), v3_dd, v3_mid, ← mul_assoc]; /-> ⊢ pw s l * rexp (-(red (sa s) (ea e) * ∑ c ∈ range 3, (pc s j l c - ec e i c) ^ 2)) * gr (sa s + ea e) (v3 fun c => (sa s * pc s j l c + ea e * ec e i c) / (sa s + ea e)) x = … -/ rfl
lemma con_ge (i j l) : (pw s l : ℂ) • con (prim s j l) (ge e i) = (uw e i s j l : ℂ) • hs (um e s + ea e) (uc e i s j l) := by
  have hp := up_pos he h
  --> hp : 0 < um e s + ea e
  rw [uw, Complex.ofReal_mul, mul_smul, ← gs_hs hp]; ext x
  --> x : Space
  --> ⊢ (↑(pw s l) • (con (prim s j l)) (ge e i)) x = (↑(tw e i s j l * nrm (sa s + ea e + eg e) * rexp (-(red (um e s) (ea e) * ∑ c ∈ range 3, (tc e i s j l c - ec e i c) ^ 2))) • gs (um e s + ea e) (v3 (uc e i s j l))) x
  rw [D.smul_apply, D.smul_apply, con_apply, gs_apply hp]
  --> ⊢ ↑(pw s l) * ∫ (y : Space), (starRingEnd ℂ) ((prim s j l) y) * (ge e i) (x, y) = … * ↑(gr (um e s + ea e) (v3 (uc e i s j l)) x)
  simp only [prim, gs_apply (sa_pos h), ge_apply he, Complex.conj_ofReal, ← Complex.ofReal_mul, integral_complex_ofReal]
  --> ⊢ ↑(pw s l * ∫ (x_1 : Space), gr (sa s) (v3 (pc s j l)) x_1 * (gr (eg e) x_1 x * (gr (ea e) (v3 (ec e i)) x * gr (ea e) (v3 (ec e i)) x_1))) = ↑(… * … * gr (um e s + ea e) (v3 (uc e i s j l)) x)
  congr 1
  --> ⊢ pw s l * … = … * …
  rw [← integral_const_mul, integral_congr_ae (g := fun y => tw e i s j l * gr (ea e) (v3 (ec e i)) x *
    (gr (sa s + ea e) (v3 (tc e i s j l)) y * gr (eg e) x y)) (.of_forall fun y => by
      --> y : Space
      --> ⊢ pw s l * (gr (sa s) (v3 (pc s j l)) y * (gr (eg e) y x * (gr (ea e) (v3 (ec e i)) x * gr (ea e) (v3 (ec e i)) y))) = (fun y => tw e i s j l * gr (ea e) (v3 (ec e i)) x * (gr (sa s + ea e) (v3 (tc e i s j l)) y * gr (eg e) x y)) y
      simp only [gr_comm _ y x]; /-> ⊢ pw s l * (gr (sa s) (v3 (pc s j l)) y * (gr (eg e) x y * …)) = … -/ linear_combination (gr (ea e) (v3 (ec e i)) x * gr (eg e) x y) * tprim he h i j l y),
    integral_const_mul, int_gr_mul (add_pos (tp_pos he h) (F31 e he).2), ← gr, gr_comm _ x, ← um]
  --> ⊢ tw e i s j l * gr (ea e) (v3 (ec e i)) x * (gr (um e s) (v3 (tc e i s j l)) x * nrm (sa s + ea e + eg e)) = …
  have := gr_mul hp (v3 (tc e i s j l)) (v3 (ec e i)) x
  --> this : gr (um e s) (v3 (tc e i s j l)) x * gr (ea e) (v3 (ec e i)) x = rexp (-(red (um e s) (ea e) * ‖v3 (tc e i s j l) - v3 (ec e i)‖ ^ 2)) * gr (um e s + ea e) (mid (um e s) (v3 (tc e i s j l)) (ea e) (v3 (ec e i))) x
  rw [v3_dd, v3_mid] at this; unfold uc
  --> this : … = rexp (-(red (um e s) (ea e) * ∑ c ∈ range 3, (tc e i s j l c - ec e i c) ^ 2)) * gr (um e s + ea e) (v3 fun c => (um e s * tc e i s j l c + ea e * ec e i c) / (um e s + ea e)) x
  --> ⊢ … = … * gr (um e s + ea e) (v3 fun c => (um e s * tc e i s j l c + ea e * ec e i c) / (um e s + ea e)) x
  linear_combination (tw e i s j l * nrm (sa s + ea e + eg e)) * this
lemma ls_eq (f) {s2} (h2 : s2 < nS) (j j2) : LA f (sf s j) (sf s2 j2) (ge e 0) = ls f e s s2 j j2 := by
  obtain ⟨B, hB⟩ : ∃ B : D1 →ₗ⋆[ℂ] D1 →ₗ[ℂ] ℂ, ∀ a b, B a b = LA f a (act sS b) (ge e 0) := by
    refine ⟨LinearMap.mk₂'ₛₗ _ _ (fun a b => LA f a (act sS b) (ge e 0)) ?_ ?_ ?_ ?_, fun _ _ => rfl⟩ <;>
      unfold LA <;> split_ifs <;> simp
  rw [← sf_S s2 j2, ← hB]
  --> ⊢ (B (sf s j)) (sf s2 j2) = ↑(ls f e s s2 j j2)
  refine half2 B (fun a b => ?_) h h2 _ fun l l2 => ?_
  --> a b : D1  ⊢ (B a) b = (B ((act sF) a)) ((act sF) b)
  · rw [hB, hB]; /-> ⊢ (LA f a ((act sS) b)) (ge e 0) = (LA f ((act sF) a) ((act sS) ((act sF) b))) (ge e 0) -/ exact ((LA_cov f).1 sF .F _ _ _).trans (by rw [ge_F]; /-> ⊢ (LA f ((act sF) a) ((act sF) ((act sS) b))) (ge e 0) = (LA f ((act sF) a) ((act sS) ((act sF) b))) (ge e 0) -/ rfl)
  --> l l2 : ℕ
  --> ⊢ ↑(pw s l) * ↑(pw s2 l2) * (B (prim s j l)) (prim s2 j2 l2) = ↑(Numerics.lp f e s j l s2 j2 l2)
  rw [hB, show act sS (prim s2 j2 l2) = prim s2 j2 l2 from act_gs ..]
  --> ⊢ ↑(pw s l) * ↑(pw s2 l2) * (LA f (prim s j l) (prim s2 j2 l2)) (ge e 0) = ↑(Numerics.lp f e s j l s2 j2 l2)
  unfold LA Numerics.lp; split_ifs
  --> h✝ : f = 0
  --> ⊢ ↑(pw s l) * ↑(pw s2 l2) * (RR (prim s j l) ∘ₗ con (prim s2 j2 l2)) (ge e 0) = ↑(pw s l * nrm (sa s) * uw e 0 s2 j2 l2 * cou (1 / sa s + ui e s2) (∑ c ∈ range 3, (pc s j l c - uc e 0 s2 j2 l2 c) ^ 2) / (2 * PI))
  · rw [LinearMap.comp_apply, mul_assoc, ← smul_eq_mul (pw s2 l2 : ℂ), ← map_smul, con_ge he h2, prim, gs_hs (sa_pos h)]
    --> ⊢ ↑(pw s l) * (RR (↑(nrm (sa s)) • hs (sa s) (pc s j l))) (↑(uw e 0 s2 j2 l2) • hs (um e s2 + ea e) (uc e 0 s2 j2 l2)) = …
    simp only [map_smulₛₗ, LinearMap.smul_apply, RR_hs (sa_pos h) (up_pos he h2), ← dd3_eq, v3_dd, ui]
    --> ⊢ ↑(pw s l) * (RingHom.id ℂ) ↑(uw e 0 s2 j2 l2) • (starRingEnd ℂ) ↑(nrm (sa s)) • ↑(cou (1 / sa s + 1 / (um e s2 + ea e)) … / (2 * PI)) = ↑(pw s l * nrm (sa s) * uw e 0 s2 j2 l2 * cou (1 / sa s + 1 / (um e s2 + ea e)) (∑ c ∈ range 3, (pc s j l c - uc e 0 s2 j2 l2 c) ^ 2) / (2 * PI))
    generalize cou _ _ = z; simp; /-> z : ℝ  ⊢ ↑(pw s l) * (↑(uw e 0 s2 j2 l2) * (↑(nrm (sa s)) * (↑z / (2 * ↑PI)))) = ↑(pw s l) * ↑(nrm (sa s)) * ↑(uw e 0 s2 j2 l2) * ↑z / (2 * ↑PI) -/ ring
  --> h✝ : ¬f = 0
  --> ⊢ ↑(pw s l) * ↑(pw s2 l2) * ((W f) ((ten (prim s j l)) (prim s2 j2 l2))) (ge e 0) = ↑(tw e 0 s j l * tw e 0 s2 j2 l2 * two f (sa s + ea e) (sa s2 + ea e) (eg e) (∑ c ∈ range 3, (tc e 0 s j l c - tc e 0 s2 j2 l2 c) ^ 2))
  · rw [W_apply, ← integral_const_mul, ← v3_dd]; simp only [mul_left_comm _ (Complex.ofReal (kf _ _))]
    --> ⊢ ∫ (a : Space × Space), ↑(kf f ‖a.1 - a.2‖) * (↑(pw s l) * ↑(pw s2 l2) * ((starRingEnd ℂ) (… a) * (ge e 0) a)) = ↑(tw e 0 s j l * tw e 0 s2 j2 l2 * two f (sa s + ea e) (sa s2 + ea e) (eg e) (‖v3 (tc e 0 s j l) - v3 (tc e 0 s2 j2 l2)‖ ^ 2))
    refine int_twoC f (tp_pos he h) (tp_pos he h2) (F31 e he).2.le _ _ _ fun x y => ?_
    --> x y : Space
    --> ⊢ ↑(pw s l) * ↑(pw s2 l2) * ((starRingEnd ℂ) (… (x, y)) * (ge e 0) (x, y)) = ↑(tw e 0 s j l * tw e 0 s2 j2 l2 * (gr (eg e) y x * (gr (sa s + ea e) (v3 (tc e 0 s j l)) x * gr (sa s2 + ea e) (v3 (tc e 0 s2 j2 l2)) y)))
    simp only [ten_apply, prim, gs_apply (sa_pos h), gs_apply (sa_pos h2), ge_apply he, Complex.conj_ofReal, ← Complex.ofReal_mul]
    --> ⊢ ↑(pw s l * pw s2 l2 * (gr (sa s) (v3 (pc s j l)) x * gr (sa s2) (v3 (pc s2 j2 l2)) y * (gr (eg e) y x * (gr (ea e) (v3 (ec e 0)) x * gr (ea e) (v3 (ec e 0)) y)))) = …
    congr 1
    --> ⊢ pw s l * pw s2 l2 * … = tw e 0 s j l * tw e 0 s2 j2 l2 * …
    linear_combination gr (eg e) y x * congrArg₂ (· * ·) (tprim he h 0 j l x) (tprim he h2 0 j2 l2 y)
end
lemma lo_eq (f) {e K a b} (he : e < nE) (ha : a < nX) (hb : b < nX) :
    LA (min f 2) (fo (fm1 f) a) (fo (fm2 f) b) (EK K e) =
      (if b % 7 = oth K (a % 7) then lo f e K (a % 7) (a / 7) (b / 7) else 0 : ℝ) := by
  have A := fo_ch (t := fm1 f) (by unfold fm1; split_ifs <;> omega) ha
  --> A : Ch (a % 7) (oz (a / 7)) (fo (fm1 f) a)
  have B := fo_ch (t := fm2 f) (by unfold fm2; split_ifs <;> omega) hb
  --> B : Ch (b % 7) (oz (b / 7)) (fo (fm2 f) b)
  have C : Ch (6 * (a + b) + K) (oz (a / 7) + oz (b / 7)) (LA (min f 2) (fo (fm1 f) a) (fo (fm2 f) b) (EK K e)) := by
    unfold LA; split_ifs
    --> h✝ : min f 2 = 0
    --> ⊢ Ch (6 * (a + b) + K) (oz (a / 7) + oz (b / 7)) ((RR (fo (fm1 f) a) ∘ₗ con (fo (fm2 f) b)) (EK K e))
    · exact (A.rr (B.con (EK_ch K e))).cast (by omega)
    --> h✝ : ¬min f 2 = 0
    --> ⊢ Ch (6 * (a + b) + K) (oz (a / 7) + oz (b / 7)) (((W (min f 2)) ((ten (fo (fm1 f) a)) (fo (fm2 f) b))) (EK K e))
    · exact (Ch.ses (W _) (fun s _ => act_W s _) (A.ten B) (EK_ch K e)).cast (by omega)
  split_ifs with hk
  swap; /-> hk : ¬b % 7 = oth K (a % 7)  ⊢ (LA (min f 2) (fo (fm1 f) a) (fo (fm2 f) b)) (EK K e) = ↑0 -/ · exact C.eq0 (by unfold oth at hk; /-> hk : ¬b % 7 = (K + 7 - a % 7) % 7  ⊢ (6 * (a + b) + K) % 7 ≠ 0 ∨ (oz (a / 7) + oz (b / 7)) % 2 ≠ 0 -/ omega)
  --> hk : b % 7 = oth K (a % 7)
  --> ⊢ (LA (min f 2) (fo (fm1 f) a) (fo (fm2 f) b)) (EK K e) = ↑(lo f e K (a % 7) (a / 7) (b / 7))
  refine C.real ?_
  --> ⊢ ((LA (min f 2) (fo (fm1 f) a) (fo (fm2 f) b)) (EK K e)).re = lo f e K (a % 7) (a / 7) (b / 7)
  simp only [EK, orbit, map_sum, map_smul, smul_eq_mul]
  --> ⊢ (∑ x ∈ range 7, zt (4 * (x * K)) * … (ge e x)).re = lo f e K (a % 7) (a / 7) (b / 7)
  rw [circ fun j => by
    --> j : ℕ  ⊢ … (ge e j) = zt (4 * K) * (LA (min f 2) (fo (fm1 f) a) (fo (fm2 f) b)) (ge e (j + 1))
    refine ((LA_cov _).1 sR .R _ _ _).trans ?_
    --> ⊢ (LA (min f 2) ((act sR) (fo (fm1 f) a)) ((act sR) (fo (fm2 f) b))) ((act sR) (ge e j)) = …
    simp only [ge_R, A.1, B.1, (LA_cov _).2, zt_conj, ← mul_assoc (zt _), zt_add]
    --> ⊢ zt (27 * (24 * (a % 7)) + 27 * (24 * (b % 7))) * … = zt (4 * K) * (LA (min f 2) (fo (fm1 f) a) (fo (fm2 f) b)) (ge e (j + 1))
    congr 1; exact zt_congr (by unfold oth at hk; omega), ← Complex.ofReal_ofNat, Complex.re_ofReal_mul, lo]
  --> ⊢ 7 * (… (ge e 0)).re = 7 * ∑ s ∈ range nS, cf (fm1 f) (a % 7) (a / 7) s * lh f e K (a % 7) (b / 7) s
  congr 1; rw [fo.eq_1 _ a, orb, (LA_sum ..).1, Complex.re_sum]; refine sum_rc fun s h => ?_
  --> s : ℕ;  h : s < nS
  --> ⊢ ((starRingEnd ℂ) ↑(cf (fm1 f) (a % 7) (a / 7) s) * (LA (min f 2) (chi s (a % 7)) (fo (fm2 f) b)) (ge e 0)).re = …
  rw [Complex.conj_ofReal, Complex.re_ofReal_mul, fo, hk, orb, (LA_sum ..).2, Complex.re_sum, lh]
  --> ⊢ cf (fm1 f) (a % 7) (a / 7) s * ∑ i ∈ range nS, ((starRingEnd ℂ) ↑(cf (fm2 f) (oth K (a % 7)) (b / 7) i) * (LA (min f 2) (chi s (a % 7)) (chi i (oth K (a % 7)))) (ge e 0)).re = cf (fm1 f) (a % 7) (a / 7) s * ∑ s2 ∈ range nS, cf (fm2 f) (oth K (a % 7)) (b / 7) s2 * lk (min f 2) e K (a % 7) s s2
  congr 1; refine sum_rc fun s2 h2 => ?_
  --> s2 : ℕ;  h2 : s2 < nS
  --> ⊢ ((starRingEnd ℂ) ↑(cf (fm2 f) (oth K (a % 7)) (b / 7) s2) * (LA (min f 2) (chi s (a % 7)) (chi s2 (oth K (a % 7)))) (ge e 0)).re = …
  rw [Complex.conj_ofReal, Complex.re_ofReal_mul, chi_eq s, (LA_sum ..).1]; congr 1
  --> ⊢ (∑ i ∈ range 7, (starRingEnd ℂ) (zt (ex s i (a % 7))) * (LA (min f 2) (sf s i) (chi s2 (oth K (a % 7)))) (ge e 0)).re = lk (min f 2) e K (a % 7) s s2
  simp only [chi_eq, LA_sum, ls_eq he h _ h2, mul_sum, Complex.re_sum, ← mul_assoc (zt _), zt_conj, zt_add,
    Complex.re_mul_ofReal, zt_re, lk]
  --> ⊢ ∑ x ∈ range 7, ∑ x_1 ∈ range 7, ph (27 * ex s x (a % 7) + 27 * ex s2 x_1 (oth K (a % 7))) * ls (min f 2) e s s2 x x_1 = if spz s ≠ spz s2 then 0 else ∑ j ∈ range 7, ∑ j2 ∈ range 7, ph (27 * ex s j (a % 7) + 27 * ex s2 j2 (oth K (a % 7))) * ls (min f 2) e s s2 j j2
  split_ifs with hz
  --> hz : spz s ≠ spz s2
  --> ⊢ ∑ x ∈ range 7, ∑ x_1 ∈ range 7, ph (27 * ex s x (a % 7) + 27 * ex s2 x_1 (oth K (a % 7))) * ls (min f 2) e s s2 x x_1 = 0
  · simp only [ls, if_pos hz, mul_zero, sum_const_zero]
  --> hz : ¬spz s ≠ spz s2
  --> ⊢ … = ∑ x ∈ range 7, ∑ x_1 ∈ range 7, ph (27 * ex s x (a % 7) + 27 * ex s2 x_1 (oth K (a % 7))) * ls (min f 2) e s s2 x x_1
  · rfl
lemma lz_eq {e K a b} (he : e < nE) (ha : a < nX) (hb : b < nX) :
    LZ (fo 3 a) (fo 1 b) (EK K e) = (if b % 7 = oth K (a % 7) then lz e K a (b / 7) else 0 : ℝ) := by
  rw [LZ_apply, show LA 2 (fo 3 a) (fo 1 b) _ = _ from lo_eq 3 he ha hb,
    sum_rc fun c hc => by rw [ip_fo 3 2 ha hc, show LA 0 (fo 2 c) (fo 1 b) _ = _ from lo_eq 0 he hc hb], nX,
    sum_mod _ (mod7 a) _ fun c _ h => by simp [ovf, h.symm]]
  --> ⊢ ↑(if b % 7 = oth K (a % 7) then lo 3 e K (a % 7) (a / 7) (b / 7) else 0) - ∑ m ∈ range nS, ↑(ovf 0 3 2 a (7 * m + a % 7)) * ↑(if b % 7 = oth K ((7 * m + a % 7) % 7) then lo 0 e K ((7 * m + a % 7) % 7) ((7 * m + a % 7) / 7) (b / 7) else 0) = …
  have e1 (m) : (7 * m + a % 7) % 7 = a % 7 := by omega
  have e2 (m) : (7 * m + a % 7) / 7 = m := by omega
  simp only [ovf, e1, e2, if_true]; /-> ⊢ … - ∑ x ∈ range nS, ↑(ov 0 3 2 (a % 7) (a / 7) x) * ↑(if b % 7 = oth K (a % 7) then lo 0 e K (a % 7) x (b / 7) else 0) = … -/ split_ifs <;> simp [lz, ov32]
lemma SQ_tab {w t u E E' K} {L : D1 → D1 → D2 →ₗ[ℂ] ℂ} {x y : ℕ → ℕ → ℝ}
    (h : ∀ a < nX, ∀ b < nX, L (fo t a) (fo u b) E = (if b % 7 = oth K (a % 7) then x a (b / 7) else 0 : ℝ))
    (h' : ∀ a < nX, ∀ b < nX, L (fo t a) (fo u b) E' = (if b % 7 = oth K (a % 7) then y a (b / 7) else 0 : ℝ)) :
    SQ w t u L E E' = (∑ a ∈ range nX, ∑ n ∈ range nS, w a (7 * n + oth K (a % 7)) * (x a n * y a n) : ℝ) := by
  rw [SQ_apply, Complex.ofReal_sum]; refine sum_rc fun a ha => ?_
  --> a : ℕ;  ha : a < nX
  --> ⊢ ∑ b ∈ range nX, ↑(w a b) * ((starRingEnd ℂ) ((L (fo t a) (fo u b)) E) * (L (fo t a) (fo u b)) E') = ↑(∑ n ∈ range nS, …)
  have o := oth_lt K (a % 7)
  --> o : oth K (a % 7) < 7
  rw [sum_rc fun b hb => by rw [h a ha b hb, h' a ha b hb], nX, sum_mod _ o _ fun b _ e => by simp [e], Complex.ofReal_sum]
  --> ⊢ ∑ m ∈ range nS, ↑(w a (7 * m + oth K (a % 7))) * ((starRingEnd ℂ) ↑(if (7 * m + oth K (a % 7)) % 7 = oth K (a % 7) then x a ((7 * m + oth K (a % 7)) / 7) else 0) * ↑(if (7 * m + oth K (a % 7)) % 7 = oth K (a % 7) then y a ((7 * m + oth K (a % 7)) / 7) else 0)) = ∑ i ∈ range nS, ↑(w a (7 * i + oth K (a % 7)) * (x a i * y a i))
  scg n _
  --> n : ℕ;  x✝ : n ∈ range nS
  --> ⊢ ↑(w a (7 * n + oth K (a % 7))) * ((starRingEnd ℂ) ↑(if (7 * n + oth K (a % 7)) % 7 = oth K (a % 7) then x a ((7 * n + oth K (a % 7)) / 7) else 0) * ↑(if (7 * n + oth K (a % 7)) % 7 = oth K (a % 7) then y a ((7 * n + oth K (a % 7)) / 7) else 0)) = ↑(w a (7 * n + oth K (a % 7)) * (x a n * y a n))
  rw [show (7 * n + oth K (a % 7)) % 7 = oth K (a % 7) by omega, show (7 * n + oth K (a % 7)) / 7 = n by omega]; /-> ⊢ ↑(w a (7 * n + oth K (a % 7))) * ((starRingEnd ℂ) ↑(if oth K (a % 7) = oth K (a % 7) then x a n else 0) * ↑(if oth K (a % 7) = oth K (a % 7) then y a n else 0)) = … -/ simp

lemma CS_om (B : D1 →ₗ⋆[ℂ] D1 →ₗ[ℂ] ℂ) {t} (ht : t < 4) (E E') : CS B t E E' =
    ∑ s2 ∈ range nS, ∑ j2 ∈ range 7, ∑ s ∈ range nS, ∑ j ∈ range 7,
      om t s2 j2 s j * B (con (sf s j) E) (con (sf s2 j2) E') := by
  have := om_sum (t := t) (by omega) (LinearMap.mk₂'ₛₗ _ _ (fun f g => B (con g E) (con f E'))
    (by simp) (by simp) (by simp) (by simp))
  --> this : ∑ a ∈ range nX, ↑(owt t a) * ((LinearMap.mk₂'ₛₗ (starRingEnd ℂ) (RingHom.id ℂ) (fun f g => (B ((con g) E)) ((con f) E')) ⋯ ⋯ ⋯ ⋯) (fo t a)) (fo t a) = ∑ i ∈ range nX, ∑ j ∈ range nX, ↑(om t (i / 7) (i % 7) (j / 7) (j % 7)) * ((LinearMap.mk₂'ₛₗ (starRingEnd ℂ) (RingHom.id ℂ) (fun f g => (B ((con g) E)) ((con f) E')) ⋯ ⋯ ⋯ ⋯) (sfi i)) (sfi j)
  simp only [owt, if_neg ht.ne, Complex.ofReal_one, one_mul, LinearMap.mk₂'ₛₗ_apply] at this
  --> this : ∑ a ∈ range nX, (B ((con (fo t a)) E)) ((con (fo t a)) E') = ∑ i ∈ range nX, ∑ j ∈ range nX, … * (B ((con (sfi j)) E)) ((con (sfi i)) E')
  rw [CS_apply, this, ← sum_flat2]; scg i _; rw [← sum_flat2]; /-> i : ℕ;  x✝ : i ∈ range (7 * nS)  ⊢ ∑ j ∈ range nX, ↑(om t (i / 7) (i % 7) (j / 7) (j % 7)) * (B ((con (sfi j)) E)) ((con (sfi i)) E') = ∑ a ∈ range (7 * nS), ↑(om t (i / 7) (i % 7) (a / 7) (a % 7)) * (B ((con (sf (a / 7) (a % 7))) E)) ((con (sf (i / 7) (i % 7))) E') -/ rfl
lemma con_half (B : D1 →ₗ⋆[ℂ] D1 →ₗ[ℂ] ℂ) (c : ∀ f g, B f g = B (act sF f) (act sF g)) {e f s s2} (he : e < nE) (hf : f < nE)
    (h : s < nS) (h2 : s2 < nS) (i j j2) {v : ℕ → ℕ → ℝ}
    (hv : ∀ l l2, B (hs (um e s + ea e) (uc e 0 s j l)) (hs (um f s2 + ea f) (uc f i s2 j2 l2)) = v l l2) :
    B (con (sf s j) (ge e 0)) (con (sf s2 j2) (ge f i)) = (if spz s ≠ spz s2 then 0 else (slz s + 1 : ℕ) *
      ∑ l ∈ range (nh s), ∑ l2 ∈ range (nl s2), uw e 0 s j l * uw f i s2 j2 l2 * v l l2 : ℝ) := by
  obtain ⟨C, hC⟩ : ∃ C : D1 →ₗ⋆[ℂ] D1 →ₗ[ℂ] ℂ, ∀ a b, C a b = B (con (act sS a) (ge e 0)) (con (act sS b) (ge f i)) :=
    ⟨LinearMap.mk₂'ₛₗ _ _ (fun a b => B (con (act sS a) (ge e 0)) (con (act sS b) (ge f i)))
      (by simp) (by simp) (by simp) (by simp), fun _ _ => rfl⟩
  rw [← sf_S s j, ← sf_S s2 j2, ← hC]
  --> ⊢ (C (sf s j)) (sf s2 j2) = …
  refine half2 C (fun a b => ?_) h h2 _ fun l l2 => ?_
  --> a b : D1  ⊢ (C a) b = (C ((act sF) a)) ((act sF) b)
  · rw [hC, hC, c, act_con, act_con, ge_F, ge_F]; /-> ⊢ (B ((con ((act sF) ((act sS) a))) (ge e 0))) ((con ((act sF) ((act sS) b))) (ge f i)) = (B ((con ((act sS) ((act sF) a))) (ge e 0))) ((con ((act sS) ((act sF) b))) (ge f i)) -/ rfl
  --> l l2 : ℕ
  --> ⊢ ↑(pw s l) * ↑(pw s2 l2) * (C (prim s j l)) (prim s2 j2 l2) = ↑(uw e 0 s j l * uw f i s2 j2 l2 * v l l2)
  have p (s j l) : act sS (prim s j l) = prim s j l := act_gs ..
  have := congrArg₂ (B · ·) (con_ge he h 0 j l) (con_ge hf h2 i j2 l2)
  --> this : (B (↑(pw s l) • (con (prim s j l)) (ge e 0))) (↑(pw s2 l2) • (con (prim s2 j2 l2)) (ge f i)) = (B (↑(uw e 0 s j l) • hs (um e s + ea e) (uc e 0 s j l))) (↑(uw f i s2 j2 l2) • hs (um f s2 + ea f) (uc f i s2 j2 l2))
  simp only [map_smulₛₗ, LinearMap.smul_apply, hv, RingHom.id_apply, Complex.conj_ofReal, smul_eq_mul] at this
  --> this : ↑(pw s2 l2) * (↑(pw s l) * (B ((con (prim s j l)) (ge e 0))) ((con (prim s2 j2 l2)) (ge f i))) = ↑(uw f i s2 j2 l2) * (↑(uw e 0 s j l) * ↑(v l l2))
  rw [hC, p, p]; push_cast; /-> ⊢ ↑(pw s l) * ↑(pw s2 l2) * (B ((con (prim s j l)) (ge e 0))) ((con (prim s2 j2 l2)) (ge f i)) = ↑(uw e 0 s j l) * ↑(uw f i s2 j2 l2) * ↑(v l l2) -/ linear_combination this
lemma R1_ge {e f} (he : e < nE) (hf : f < nE) (i) :
    R1 (ge e 0) (ge f i) = (rone (ea e) (eg e) (ea f) (eg f) (ed e f i) / (2 * PI) : ℝ) := by
  have E := ge_apply he 0; have E' := ge_apply hf i
  --> E : ∀ (x y : Space), (ge e 0) (x, y) = ↑(gr (eg e) y x * (gr (ea e) (v3 (ec e 0)) x * gr (ea e) (v3 (ec e 0)) y))
  --> E' : ∀ (x y : Space), (ge f i) (x, y) = ↑(gr (eg f) y x * (gr (ea f) (v3 (ec f i)) x * gr (ea f) (v3 (ec f i)) y))
  obtain ⟨ha, hg⟩ := F31 e he; obtain ⟨hb, hh⟩ := F31 f hf
  --> ha : 0 < ea e;  hg : 0 < eg e;  hb : 0 < ea f;  hh : 0 < eg f
  rw [ed, ← v3_dd, R1_apply, Ck_apply, div_eq_inv_mul, Complex.ofReal_mul]; congr 1
  --> ⊢ (2 * ↑π)⁻¹ = ↑(2 * PI)⁻¹
  · simp [PI]
  --> ⊢ ∫ (p : Space × Space), ↑(kf 0 ‖p.1 - p.2‖) * (KK0 (ge e 0) (ge f i)) p = ↑(rone (ea e) (eg e) (ea f) (eg f) (‖v3 (ec e 0) - v3 (ec f i)‖ ^ 2))
  generalize ea e = a at *; generalize ea f = b at *; generalize eg e = g at *; generalize eg f = h at *
  --> a : ℝ;  ha : 0 < a;  b : ℝ;  hb : 0 < b;  g : ℝ;  hg : 0 < g
  --> E : ∀ (x y : Space), (ge e 0) (x, y) = ↑(gr g y x * (gr a (v3 (ec e 0)) x * gr a (v3 (ec e 0)) y))
  --> h : ℝ;  hh : 0 < h
  --> E' : ∀ (x y : Space), (ge f i) (x, y) = ↑(gr h y x * (gr b (v3 (ec f i)) x * gr b (v3 (ec f i)) y))
  --> ⊢ … = ↑(rone a g b h (‖v3 (ec e 0) - v3 (ec f i)‖ ^ 2))
  generalize v3 (ec e 0) = A at *; generalize v3 (ec f i) = B at *
  --> A : Space;  E : ∀ (x y : Space), (ge e 0) (x, y) = ↑(gr g y x * (gr a A x * gr a A y));  B : Space
  --> E' : ∀ (x y : Space), (ge f i) (x, y) = ↑(gr h y x * (gr b B x * gr b B y))
  --> ⊢ ∫ (p : Space × Space), ↑(kf 0 ‖p.1 - p.2‖) * (KK0 (ge e 0) (ge f i)) p = ↑(rone a g b h (‖A - B‖ ^ 2))
  simp only [rone]
  have k (x x' P : Space) : ∫ y, gr g x y * gr h x' y * gr (a + b) P y = nrm (a + b + g + h) * (gr (g * h / (a + b + g + h)) x' x *
      (gr (g * (a + b) / (a + b + g + h)) P x * gr (h * (a + b) / (a + b + g + h)) P x')) := by
    simp only [gr_mul (add_pos hg hh), mul_assoc (exp _)]
    --> ⊢ ∫ (y : Space), rexp (-(red g h * ‖x - x'‖ ^ 2)) * (gr (g + h) (mid g x h x') y * gr (a + b) P y) = …
    rw [integral_const_mul, int_gr_mul (by positivity), ← mul_assoc, mul_comm]; congr 1
    --> ⊢ nrm (g + h + (a + b)) = nrm (a + b + g + h)
    · congr 1; /-> ⊢ g + h + (a + b) = a + b + g + h -/ ring
    --> ⊢ rexp (-(red g h * ‖x - x'‖ ^ 2)) * rexp (-(red (g + h) (a + b) * ‖mid g x h x' - P‖ ^ 2)) = gr (g * h / (a + b + g + h)) x' x * …
    have hp := add_pos ha hb; generalize a + b = p at hp
    --> p : ℝ;  hp : 0 < p
    --> ⊢ rexp (-(red g h * ‖x - x'‖ ^ 2)) * rexp (-(red (g + h) p * ‖mid g x h x' - P‖ ^ 2)) = gr (g * h / (p + g + h)) x' x * (gr (g * p / (p + g + h)) P x * gr (h * p / (p + g + h)) P x')
    simp only [gr, ← exp_add, red, nsq3, mid]; congr 1; simp; field_simp; ring
  have hu : 0 < g * (a + b) / (a + b + g + h) := by positivity
  have hv : 0 < h * (a + b) / (a + b + g + h) := by positivity
  generalize g * (a + b) / (a + b + g + h) = u at *; generalize h * (a + b) / (a + b + g + h) = v at *
  --> u : ℝ;  hu : 0 < u;  v : ℝ;  hv : 0 < v
  --> k : ∀ (x x' P : Space), … = nrm (a + b + g + h) * (gr (g * h / (a + b + g + h)) x' x * (gr u P x * gr v P x'))
  --> ⊢ … = ↑(rexp (-(red a b * ‖A - B‖ ^ 2)) * nrm (a + b + g + h) * rexp (-(red a u * ((b / (a + b)) ^ 2 * ‖A - B‖ ^ 2))) * rexp (-(red b v * ((a / (a + b)) ^ 2 * ‖A - B‖ ^ 2))) * two 0 (a + u) (b + v) (g * h / (a + b + g + h)) ((a / (a + u) * (b / (a + b)) + b / (b + v) * (a / (a + b))) ^ 2 * ‖A - B‖ ^ 2))
  have d1 : (b / (a + b)) ^ 2 * ‖A - B‖ ^ 2 = ‖A - mid a A b B‖ ^ 2 := by simp only [nsq3]; simp [mid]; field_simp; /-> ⊢ b ^ 2 * ((A.ofLp 0 - B.ofLp 0) ^ 2 + (A.ofLp 1 - B.ofLp 1) ^ 2 + (A.ofLp 2 - B.ofLp 2) ^ 2) = ((a + b) * A.ofLp 0 - (a * A.ofLp 0 + b * B.ofLp 0)) ^ 2 + ((a + b) * A.ofLp 1 - (a * A.ofLp 1 + b * B.ofLp 1)) ^ 2 + ((a + b) * A.ofLp 2 - (a * A.ofLp 2 + b * B.ofLp 2)) ^ 2 -/ ring
  have d2 : (a / (a + b)) ^ 2 * ‖A - B‖ ^ 2 = ‖B - mid a A b B‖ ^ 2 := by simp only [nsq3]; simp [mid]; field_simp; /-> ⊢ a ^ 2 * ((A.ofLp 0 - B.ofLp 0) ^ 2 + (A.ofLp 1 - B.ofLp 1) ^ 2 + (A.ofLp 2 - B.ofLp 2) ^ 2) = ((a + b) * B.ofLp 0 - (a * A.ofLp 0 + b * B.ofLp 0)) ^ 2 + ((a + b) * B.ofLp 1 - (a * A.ofLp 1 + b * B.ofLp 1)) ^ 2 + ((a + b) * B.ofLp 2 - (a * A.ofLp 2 + b * B.ofLp 2)) ^ 2 -/ ring
  have d3 : (a / (a + u) * (b / (a + b)) + b / (b + v) * (a / (a + b))) ^ 2 * ‖A - B‖ ^ 2 =
      ‖mid a A u (mid a A b B) - mid b B v (mid a A b B)‖ ^ 2 := by
    rw [← sq_abs, ← mul_pow, ← Real.norm_eq_abs, ← norm_smul]; congr 2; ext c; simp [mid]; field_simp; /-> c : Fin 3  ⊢ a * b * (b + v + (a + u)) * (A.ofLp c - B.ofLp c) = (b + v) * (a * (a + b) * A.ofLp c + u * (a * A.ofLp c + b * B.ofLp c)) - (a + u) * (b * (a + b) * B.ofLp c + v * (a * A.ofLp c + b * B.ofLp c)) -/ ring
  rw [d1, d2, d3]
  --> ⊢ … = ↑(… * rexp (-(red a u * ‖A - mid a A b B‖ ^ 2)) * rexp (-(red b v * ‖B - mid a A b B‖ ^ 2)) * two 0 (a + u) (b + v) (g * h / (a + b + g + h)) (‖mid a A u (mid a A b B) - mid b B v (mid a A b B)‖ ^ 2))
  refine int_twoC 0 (add_pos ha hu) (add_pos hb hv) (by positivity) _ _ _ fun x x' => ?_
  --> x x' : Space
  --> ⊢ (KK0 (ge e 0) (ge f i)) (x, x') = ↑(… * (gr (g * h / (a + b + g + h)) x' x * (gr (a + u) (mid a A u (mid a A b B)) x * gr (b + v) (mid b B v (mid a A b B)) x')))
  simp only [KK0_apply, E, E', Complex.conj_ofReal, ← Complex.ofReal_mul, integral_complex_ofReal]; congr 1
  --> ⊢ ∫ (x_1 : Space), gr g x_1 x * (gr a A x * gr a A x_1) * (gr h x_1 x' * (gr b B x' * gr b B x_1)) = … * …
  rw [integral_congr_ae (g := fun y => gr a A x * gr b B x' * exp (-(red a b * ‖A - B‖ ^ 2)) *
    (gr g x y * gr h x' y * gr (a + b) (mid a A b B) y)) (.of_forall fun y => by
      --> y : Space
      --> ⊢ gr g y x * (gr a A x * gr a A y) * (gr h y x' * (gr b B x' * gr b B y)) = (fun y => gr a A x * gr b B x' * rexp (-(red a b * ‖A - B‖ ^ 2)) * (gr g x y * gr h x' y * gr (a + b) (mid a A b B) y)) y
      simp only [gr_comm _ y]
      --> ⊢ gr g x y * (gr a A x * gr a A y) * (gr h x' y * (gr b B x' * gr b B y)) = …
      linear_combination (gr a A x * gr b B x' * gr g x y * gr h x' y) * gr_mul (add_pos ha hb) A B y), integral_const_mul, k]
  --> ⊢ gr a A x * gr b B x' * rexp (-(red a b * ‖A - B‖ ^ 2)) * (nrm (a + b + g + h) * (gr (g * h / (a + b + g + h)) x' x * (gr u (mid a A b B) x * gr v (mid a A b B) x'))) = …
  linear_combination (exp (-(red a b * ‖A - B‖ ^ 2)) * nrm (a + b + g + h) * gr (g * h / (a + b + g + h)) x' x) *
    congrArg₂ (· * ·) (gr_mul (add_pos ha hu) A (mid a A b B) x) (gr_mul (add_pos hb hv) B (mid a A b B) x')
lemma ee0_eq {t e f i} (ht : t < 3) (he : e < nE) (hf : f < nE) (hi : i < 4) (ef : ¬ e < f) :
    ‖EF t (ge e 0) (ge f i) - ee0 t i e f‖ ≤ if t = 1 then eEr e * eEr f else 0 := by
  rw [ee0, if_neg ef]
  interval_cases t <;> simp only [Nat.reduceEqDiff, if_true, if_false, norm_le_zero_iff, sub_eq_zero]
  --> ht : 0 < 3
  --> ⊢ ((EF 0) (ge e 0)) (ge f i) = ↑(rexp (-(red (ea e) (ea f) * ed e f i)) ^ 2 * two 1 (ea e + ea f) (ea e + ea f) (eg e + eg f) 0)
  · have hp := add_pos (F31 e he).1 (F31 f hf).1
    --> hp : 0 < ea e + ea f
    have := int_twoC 1 hp hp (add_pos (F31 e he).2 (F31 f hf).2).le (mid (ea e) (v3 (ec e 0)) (ea f) (v3 (ec f i)))
      (mid (ea e) (v3 (ec e 0)) (ea f) (v3 (ec f i))) (exp (-(red (ea e) (ea f) * ed e f i)) ^ 2)
      (u := fun z => conj (ge e 0 z) * ge f i z) fun x y => by
      --> x y : Space
      --> ⊢ (starRingEnd ℂ) ((ge e 0) (x, y)) * (ge f i) (x, y) = ↑(… * (gr (eg e + eg f) y x * (gr (ea e + ea f) (mid (ea e) (v3 (ec e 0)) (ea f) (v3 (ec f i))) x * gr (ea e + ea f) (mid (ea e) (v3 (ec e 0)) (ea f) (v3 (ec f i))) y)))
      simp only [ge_apply he, ge_apply hf, Complex.conj_ofReal, ← Complex.ofReal_mul]; congr 1
      --> ⊢ gr (eg e) y x * (gr (ea e) (v3 (ec e 0)) x * gr (ea e) (v3 (ec e 0)) y) * (gr (eg f) y x * (gr (ea f) (v3 (ec f i)) x * gr (ea f) (v3 (ec f i)) y)) = … * …
      rw [ed, ← v3_dd, show gr (eg e + eg f) y x = gr (eg e) y x * gr (eg f) y x by simp only [gr, ← exp_add]; /-> ⊢ rexp (-((eg e + eg f) * ‖x - y‖ ^ 2)) = rexp (-(eg e * ‖x - y‖ ^ 2) + -(eg f * ‖x - y‖ ^ 2)) -/ ring_nf]
      --> ⊢ … = rexp (-(red (ea e) (ea f) * ‖v3 (ec e 0) - v3 (ec f i)‖ ^ 2)) ^ 2 * (gr (eg e) y x * gr (eg f) y x * …)
      linear_combination (gr (eg e) y x * gr (eg f) y x) *
        congrArg₂ (· * ·) (gr_mul hp (v3 (ec e 0)) (v3 (ec f i)) x) (gr_mul hp (v3 (ec e 0)) (v3 (ec f i)) y)
    --> this : ∫ (z : Space × Space), ↑(kf 1 ‖z.1 - z.2‖) * ((starRingEnd ℂ) ((ge e 0) z) * (ge f i) z) = ↑(rexp (-(red (ea e) (ea f) * ed e f i)) ^ 2 * two 1 (ea e + ea f) (ea e + ea f) (eg e + eg f) (‖mid (ea e) (v3 (ec e 0)) (ea f) (v3 (ec f i)) - mid (ea e) (v3 (ec e 0)) (ea f) (v3 (ec f i))‖ ^ 2))
    rw [sub_self, norm_zero, zero_pow two_ne_zero] at this; rw [← this]; /-> this : … = ↑(… * two 1 (ea e + ea f) (ea e + ea f) (eg e + eg f) 0)  ⊢ ((EF 0) (ge e 0)) (ge f i) = ∫ (z : Space × Space), ↑(kf 1 ‖z.1 - z.2‖) * ((starRingEnd ℂ) ((ge e 0) z) * (ge f i) z) -/ exact W_apply _ _ _
  --> ht : 1 < 3
  --> ⊢ ‖((EF 1) (ge e 0)) (ge f i) - ↑((rone (ea e) (eg e) (ea f) (eg f) (ed e f i) / 4 + ∑ s2 ∈ range nS, ∑ j2 ∈ range 7, ∑ s ∈ range nS, ∑ j ∈ range 7, omR s j s2 j2 * tt e f i s j s2 j2) / (2 * PI))‖ ≤ eEr e * eEr f
  · have pp : 0 < 2 * PI := by unfold PI; positivity
    have ep := eps_pos
    --> ep : 0 < eps
    have e1 : EF 1 (ge e 0) (ge f i) = ((2 * PI)⁻¹ * (rone (ea e) (eg e) (ea f) (eg f) (ed e f i) / 4 +
        ∑ s2 ∈ range nS, ∑ j2 ∈ range 7, ∑ s ∈ range nS, ∑ j ∈ range 7, omR s j s2 j2 *
        if spz s ≠ spz s2 then 0 else (slz s + 1 : ℕ) * ∑ l ∈ range (nh s), ∑ l2 ∈ range (nl s2),
          uw e 0 s j l * uw f i s2 j2 l2 * cou (ui e s + ui f s2) (dd3 (uc e 0 s j l) (uc f i s2 j2 l2))) : ℝ) := by
      rw [EF1, R1_ge he hf, mul_sub, sub_add_eq_add_sub, add_sub_assoc, mul_add, Complex.ofReal_add]; congr 1
      --> ⊢ ↑4⁻¹ * ↑(… / (2 * PI)) = ↑((2 * PI)⁻¹ * (rone (ea e) (eg e) (ea f) (eg f) (ed e f i) / 4))
      · push_cast; /-> ⊢ 4⁻¹ * (↑(rone (ea e) (eg e) (ea f) (eg f) (ed e f i)) / (2 * ↑PI)) = (2 * ↑PI)⁻¹ * (↑(rone (ea e) (eg e) (ea f) (eg f) (ed e f i)) / 4) -/ ring
      --> ⊢ ((CS RR 1) (ge e 0)) (ge f i) - ↑4⁻¹ * ((CS RR 0) (ge e 0)) (ge f i) = ↑((2 * PI)⁻¹ * …)
      rw [CS_om _ (by omega), CS_om _ (by omega)]
      --> ⊢ ∑ s2 ∈ range nS, ∑ j2 ∈ range 7, ∑ s ∈ range nS, ∑ j ∈ range 7, ↑(om 1 s2 j2 s j) * (RR ((con (sf s j)) (ge e 0))) ((con (sf s2 j2)) (ge f i)) - ↑4⁻¹ * ∑ s2 ∈ range nS, ∑ j2 ∈ range 7, ∑ s ∈ range nS, ∑ j ∈ range 7, ↑(om 0 s2 j2 s j) * (RR ((con (sf s j)) (ge e 0))) ((con (sf s2 j2)) (ge f i)) = …
      simp only [mul_sum (range nS), mul_sum (range 7), ← sum_sub_distrib, Complex.ofReal_sum (range nS), Complex.ofReal_sum (range 7)]
      refine sum_rc fun s2 h2 => sum_rc fun j2 _ => sum_rc fun s h => sum_rc fun j _ => ?_
      --> s2 : ℕ;  h2 : s2 < nS;  j2 : ℕ;  x✝¹ : j2 < 7;  s : ℕ;  h : s < nS;  j : ℕ;  x✝ : j < 7
      --> ⊢ … - ↑4⁻¹ * (↑(om 0 s2 j2 s j) * …) = ↑((2 * PI)⁻¹ * (omR s j s2 j2 * …))
      rw [con_half RR (act_RR sF) he hf h h2 i j j2 fun l l2 => RR_hs (up_pos he h) (up_pos hf h2) _ _]
      simp only [← mul_div_assoc, ← sum_div, ui, omR]
      generalize (∑ l ∈ range (nh s), _ : ℝ) = z
      --> z : ℝ
      --> ⊢ ↑(om 1 s2 j2 s j) * ↑(if spz s ≠ spz s2 then 0 else ↑(slz s + 1) * z / (2 * PI)) - ↑4⁻¹ * (↑(om 0 s2 j2 s j) * ↑(if spz s ≠ spz s2 then 0 else ↑(slz s + 1) * z / (2 * PI))) = ↑((2 * PI)⁻¹ * ((om 1 s2 j2 s j - om 0 s2 j2 s j / 4) * if spz s ≠ spz s2 then 0 else ↑(slz s + 1) * z))
      split_ifs <;> push_cast <;> ring
    rw [e1, div_eq_inv_mul _ (2 * PI), ← Complex.ofReal_sub, Complex.norm_real, Real.norm_eq_abs, mul_add, mul_add,
      add_sub_add_left_eq_sub]
    --> ⊢ |((2 * PI)⁻¹ * ∑ s2 ∈ range nS, ∑ j2 ∈ range 7, ∑ s ∈ range nS, ∑ j ∈ range 7, omR s j s2 j2 * if spz s ≠ spz s2 then 0 else ↑(slz s + 1) * ∑ l ∈ range (nh s), ∑ l2 ∈ range (nl s2), uw e 0 s j l * uw f i s2 j2 l2 * cou (ui e s + ui f s2) (dd3 (uc e 0 s j l) (uc f i s2 j2 l2))) - (2 * PI)⁻¹ * …| ≤ eEr e * eEr f
    refine le_trans ?_ ((F32 e he f hf i hi).resolve_left ef)
    --> ⊢ … ≤ 1e-19 * ∑ s2 ∈ range nS, ∑ j2 ∈ range 7, ∑ s ∈ range nS, ∑ j ∈ range 7, |omR s j s2 j2| * (un e 0 s j * un f i s2 j2)
    simp only [mul_sum (range nS), mul_sum (range 7)]
    refine err_sum fun s2 h2 => err_sum fun j2 _ => err_sum fun s h => err_sum fun j _ => ?_
    --> s2 : ℕ;  h2 : s2 < nS;  j2 : ℕ;  x✝¹ : j2 < 7;  s : ℕ;  h : s < nS;  j : ℕ;  x✝ : j < 7
    --> ⊢ |(2 * PI)⁻¹ * (omR s j s2 j2 * …) - (2 * PI)⁻¹ * (omR s j s2 j2 * tt e f i s j s2 j2)| ≤ 1e-19 * (|omR s j s2 j2| * (un e 0 s j * un f i s2 j2))
    have N0 {e s} (he : e < nE) (h : s < nS) (i j l) : 0 ≤ |uw e i s j l| * (1 + 1 / ui e s) := by
      have := up_pos he h; unfold ui; /-> this : 0 < um e s + ea e  ⊢ 0 ≤ |uw e i s j l| * (1 + 1 / (1 / (um e s + ea e))) -/ positivity
    have n1 : 0 ≤ un e 0 s j := sum_nonneg fun l _ => N0 he h _ _ _
    have n2 : 0 ≤ un f i s2 j2 := sum_nonneg fun l _ => N0 hf h2 _ _ _
    unfold tt; split_ifs
    --> h✝ : spz s ≠ spz s2  ⊢ |(2 * PI)⁻¹ * (omR s j s2 j2 * 0) - (2 * PI)⁻¹ * (omR s j s2 j2 * 0)| ≤ …
    · rw [sub_self, abs_zero]; /-> ⊢ 0 ≤ 1e-19 * (|omR s j s2 j2| * (un e 0 s j * un f i s2 j2)) -/ positivity
    --> h✝ : ¬spz s ≠ spz s2
    --> ⊢ |(2 * PI)⁻¹ * (omR s j s2 j2 * (↑(slz s + 1) * …)) - (2 * PI)⁻¹ * (omR s j s2 j2 * (↑(slz s + 1) * ∑ l ∈ range (nh s), ∑ l2 ∈ range (nl s2), uw e 0 s j l * uw f i s2 j2 l2 * couA (ui e s + ui f s2) (sq3 (uc e 0 s j l 0 - uc f i s2 j2 l2 0) (uc e 0 s j l 1 - uc f i s2 j2 l2 1) (uc e 0 s j l 2 - uc f i s2 j2 l2 2))))| ≤ …
    refine (err_mul (err_mul (err_mul (err_sum fun l _ => err_sum fun l2 _ => err_mul
      (couA_err (q := ui e s) (q' := ui f s2) (one_div_pos.2 (up_pos he h)) (one_div_pos.2 (up_pos hf h2)) _))))).trans ?_
    --> ⊢ |(2 * PI)⁻¹| * (|omR s j s2 j2| * (|↑(slz s + 1)| * ∑ i_1 ∈ range (nh s), ∑ i_2 ∈ range (nl s2), |uw e 0 s j i_1 * uw f i s2 j2 i_2| * (eps * ((1 + 1 / ui e s) * (1 + 1 / ui f s2))))) ≤ …
    calc _ = |((slz s + 1 : ℕ) : ℝ)| / (2 * PI) * (eps * (|omR s j s2 j2| *
          ((∑ l ∈ range (nh s), |uw e 0 s j l| * (1 + 1 / ui e s)) * un f i s2 j2))) := by
          rw [un, sum_mul_sum]; simp only [mul_sum]; scg l _; scg l2 _
          --> l : ℕ;  x✝¹ : l ∈ range (nh s);  l2 : ℕ;  x✝ : l2 ∈ range (nl s2)
          --> ⊢ |(2 * PI)⁻¹| * (|omR s j s2 j2| * (|↑(slz s + 1)| * (|uw e 0 s j l * uw f i s2 j2 l2| * …))) = |↑(slz s + 1)| / (2 * PI) * (eps * (|omR s j s2 j2| * (|uw e 0 s j l| * (1 + 1 / ui e s) * (|uw f i s2 j2 l2| * (1 + 1 / ui f s2)))))
          rw [abs_mul, abs_of_pos (inv_pos.2 pp)]; /-> ⊢ (2 * PI)⁻¹ * (|omR s j s2 j2| * (|↑(slz s + 1)| * (|uw e 0 s j l| * |uw f i s2 j2 l2| * …))) = … -/ ring
      _ ≤ 1 * (eps * (|omR s j s2 j2| * (un e 0 s j * un f i s2 j2))) := by
          have := sum_nonneg fun l (_ : l ∈ range (nh s)) => N0 he h 0 j l
          --> this : 0 ≤ ∑ i ∈ range (nh s), |uw e 0 s j i| * (1 + 1 / ui e s)
          gcongr ?_ * (_ * (_ * (?_ * _)))
          --> ⊢ |↑(slz s + 1)| / (2 * PI) ≤ 1
          · rw [div_le_one pp, Nat.abs_cast, PI]
            --> ⊢ ↑(slz s + 1) ≤ 2 * π
            have : ((slz s + 1 : ℕ) : ℝ) ≤ 2 := by have := shell_cases h; norm_cast; omega
            linarith only [this, pi_gt_three]
          --> ⊢ ∑ l ∈ range (nh s), |uw e 0 s j l| * (1 + 1 / ui e s) ≤ un e 0 s j
          · exact sum_le_sum_of_subset_of_nonneg (range_mono (Nat.le_mul_of_pos_right _ (by omega))) fun l _ _ => N0 he h 0 j l
      _ = _ := one_mul _
  --> ht : 2 < 3
  --> ⊢ ((EF 2) (ge e 0)) (ge f i) = ↑(∑ s2 ∈ range nS, ∑ j2 ∈ range 7, ∑ s ∈ range nS, ∑ j ∈ range 7, om 3 s2 j2 s j * «to» e f i s j s2 j2)
  · refine (CS_om IP (by omega) _ _).trans ?_
    --> ⊢ ∑ s2 ∈ range nS, ∑ j2 ∈ range 7, ∑ s ∈ range nS, ∑ j ∈ range 7, ↑(om 3 s2 j2 s j) * (IP ((con (sf s j)) (ge e 0))) ((con (sf s2 j2)) (ge f i)) = …
    simp only [Complex.ofReal_sum, Complex.ofReal_mul]
    --> ⊢ … = ∑ x ∈ range nS, ∑ x_1 ∈ range 7, ∑ x_2 ∈ range nS, ∑ x_3 ∈ range 7, ↑(om 3 x x_1 x_2 x_3) * ↑(«to» e f i x_2 x_3 x x_1)
    refine sum_rc fun s2 h2 => sum_rc fun j2 _ => sum_rc fun s h => sum_rc fun j _ => ?_
    --> s2 : ℕ;  h2 : s2 < nS;  j2 : ℕ;  x✝¹ : j2 < 7;  s : ℕ;  h : s < nS;  j : ℕ;  x✝ : j < 7
    --> ⊢ … = ↑(om 3 s2 j2 s j) * ↑(«to» e f i s j s2 j2)
    rw [con_half IP (act_ip sF) he hf h h2 i j j2 fun l l2 => ip_hs (up_pos he h) (up_pos hf h2) _ _]
    --> ⊢ ↑(om 3 s2 j2 s j) * ↑(if spz s ≠ spz s2 then 0 else ↑(slz s + 1) * ∑ l ∈ range (nh s), ∑ l2 ∈ range (nl s2), uw e 0 s j l * uw f i s2 j2 l2 * (rexp (-(dd3 (uc e 0 s j l) (uc f i s2 j2 l2) / (1 / (um e s + ea e) + 1 / (um f s2 + ea f)))) / √(PI * (1 / (um e s + ea e) + 1 / (um f s2 + ea f))) ^ 3)) = …
    simp only [Numerics.«to», ← mul_div_assoc, ← sum_div, ui, dd3]
lemma ee_err {t e f} (ht : t < 3) (he : e < nE) (hf : f < nE) (K) :
    ‖EF t (EK K e) (EK K f) - ee t K e f‖ ≤ 49 * if t = 1 then eEr e * eEr f else 0 := by
  have key {e f} (he : e < nE) (hf : f < nE) (ef : ¬ e < f) :
      ‖EF t (EK K e) (EK K f) - ee1 t K e f‖ ≤ 49 * if t = 1 then eEr e * eEr f else 0 := by
    have r : (EF t (EK K e) (EK K f)).re = 7 * ((EF t (ge e 0) (ge f 0)).re +
        2 * ∑ j ∈ range 3, (zt (4 * ((j + 1) * K)) * EF t (ge e 0) (ge f (j + 1))).re) := by
      rw [EF_symm, Complex.conj_re, EK.eq_1 K e, orbit, map_sum]; simp only [map_smul, smul_eq_mul]
      --> ⊢ (∑ x ∈ range 7, zt (4 * (x * K)) * ((EF t) (EK K f)) (ge e x)).re = …
      rw [circ fun j => by
        --> j : ℕ  ⊢ ((EF t) (EK K f)) (ge e j) = zt (4 * K) * ((EF t) (EK K f)) (ge e (j + 1))
        refine (EF_cov t sR .R _ _).trans ?_
        --> ⊢ ((EF t) ((act sR) (EK K f))) ((act sR) (ge e j)) = zt (4 * K) * ((EF t) (EK K f)) (ge e (j + 1))
        rw [ge_R, (EK_ch K f).1, map_smulₛₗ, LinearMap.smul_apply, smul_eq_mul, zt_conj]; congr 1; /-> ⊢ zt (27 * (24 * K)) = zt (4 * K) -/ exact zt_congr (by omega),
        ← Complex.ofReal_ofNat, Complex.re_ofReal_mul, EF_symm, Complex.conj_re, EK, orbit, map_sum]
      --> ⊢ 7 * (∑ x ∈ range 7, ((EF t) (ge e 0)) (zt (4 * (x * K)) • ge f x)).re = …
      simp only [map_smul, smul_eq_mul]
      --> ⊢ 7 * (∑ x ∈ range 7, zt (4 * (x * K)) * ((EF t) (ge e 0)) (ge f x)).re = …
      rw [fold7 _ fun j hj => by rw [← sT_cj, EF_cov t sT .T, ge_T _ _ hj, ge_T _ 0 (by omega)]; /-> j : ℕ;  hj : j < 7  ⊢ ((EF t) (ge e 0)) (ge f (ng j)) = ((EF t) (ge e (ng 0))) (ge f (ng j)) -/ rfl]
    rw [(Ch.ses (EF t) (EF_cov t) (EK_ch K e) (EK_ch K f)).real r, ← Complex.ofReal_sub, Complex.norm_real, Real.norm_eq_abs, ee1]
    --> ⊢ |7 * ((((EF t) (ge e 0)) (ge f 0)).re + 2 * ∑ j ∈ range 3, (zt (4 * ((j + 1) * K)) * ((EF t) (ge e 0)) (ge f (j + 1))).re) - 7 * (ee0 t 0 e f + 2 * ∑ j ∈ range 3, ph (4 * ((j + 1) * K)) * ee0 t (j + 1) e f)| ≤ …
    have b (m i) (hi : i < 4) : |(zt m * EF t (ge e 0) (ge f i)).re - ph m * ee0 t i e f| ≤ if t = 1 then eEr e * eEr f else 0 := by
      rw [← zt_re, ← Complex.re_mul_ofReal, ← Complex.sub_re, ← mul_sub]
      --> ⊢ |(zt m * (((EF t) (ge e 0)) (ge f i) - ↑(ee0 t i e f))).re| ≤ if t = 1 then eEr e * eEr f else 0
      refine (Complex.abs_re_le_norm _).trans ?_
      --> ⊢ ‖zt m * (((EF t) (ge e 0)) (ge f i) - ↑(ee0 t i e f))‖ ≤ if t = 1 then eEr e * eEr f else 0
      rw [norm_mul, zt_norm, one_mul]; /-> ⊢ ‖((EF t) (ge e 0)) (ge f i) - ↑(ee0 t i e f)‖ ≤ if t = 1 then eEr e * eEr f else 0 -/ exact ee0_eq ht he hf hi ef
    have b0 := b 0 0 (by omega)
    --> b0 : |(zt 0 * ((EF t) (ge e 0)) (ge f 0)).re - ph 0 * ee0 t 0 e f| ≤ if t = 1 then eEr e * eEr f else 0
    have b1 := err_sum (n := 3) fun j hj => b (4 * ((j + 1) * K)) (j + 1) (by omega)
    --> b1 : |∑ i ∈ range 3, (zt (4 * ((i + 1) * K)) * ((EF t) (ge e 0)) (ge f (i + 1))).re - ∑ i ∈ range 3, ph (4 * ((i + 1) * K)) * ee0 t (i + 1) e f| ≤ ∑ i ∈ range 3, if t = 1 then eEr e * eEr f else 0
    rw [← zt_re, zt_zero, Complex.one_re, one_mul, one_mul] at b0
    --> b0 : |(((EF t) (ge e 0)) (ge f 0)).re - ee0 t 0 e f| ≤ if t = 1 then eEr e * eEr f else 0
    rw [sum_const, card_range, nsmul_eq_mul, Nat.cast_ofNat] at b1
    --> b1 : … ≤ 3 * if t = 1 then eEr e * eEr f else 0
    rw [abs_le] at b0 b1 ⊢; constructor <;> linarith only [b0.1, b0.2, b1.1, b1.2]
  unfold ee; by_cases ef : e < f
  --> ef : e < f  ⊢ ‖((EF t) (EK K e)) (EK K f) - ↑(if e < f then ee1 t K f e else ee1 t K e f)‖ ≤ …
  · rw [if_pos ef, ← Complex.norm_conj, map_sub, Complex.conj_ofReal, ← EF_symm, mul_comm (eEr e)]; /-> ⊢ ‖((EF t) (EK K f)) (EK K e) - ↑(ee1 t K f e)‖ ≤ 49 * if t = 1 then eEr f * eEr e else 0 -/ exact key hf he (by omega)
  --> ef : ¬e < f  ⊢ ‖((EF t) (EK K e)) (EK K f) - ↑(if e < f then ee1 t K f e else ee1 t K e f)‖ ≤ …
  · rw [if_neg ef]; /-> ⊢ ‖((EF t) (EK K e)) (EK K f) - ↑(ee1 t K e f)‖ ≤ 49 * if t = 1 then eEr e * eEr f else 0 -/ exact key he hf ef
lemma ee_eq {t e f} (ht : t = 0 ∨ t = 2) (he : e < nE) (hf : f < nE) (K) : EF t (EK K e) (EK K f) = ee t K e f := by
  have := ee_err (t := t) (by omega) he hf K
  --> this : ‖((EF t) (EK K e)) (EK K f) - ↑(ee t K e f)‖ ≤ 49 * if t = 1 then eEr e * eEr f else 0
  rwa [if_neg (by omega), mul_zero, norm_le_zero_iff, sub_eq_zero] at this
lemma C1_le (K) (z : ℕ → ℂ) : (C1 (∑ e ∈ range nE, z e • EK K e) (∑ e ∈ range nE, z e • EK K e)).re ≤
    GQ (range nE) (ecost K) z := by
  have a := GQ_err (EF 1) (n := nE) (f := EK K) (M := ee 1 K) (e := eEr) (ε := 49) (by norm_num)
    (fun e he f hf => ee_err (by omega) he hf K) z
  --> a : (((EF 1) (∑ i ∈ range nE, z i • EK K i)) (∑ i ∈ range nE, z i • EK K i)).re ≤ GQ (range nE) (ee 1 K) z + ∑ i ∈ range nE, 49 * ↑nE * eEr i ^ 2 * ‖z i‖ ^ 2
  have b := GQ_form (EF 2) (fun e he f hf => ee_eq (.inr rfl) he hf K) z
  --> b : GQ (range nE) (ee 2 K) z = (((EF 2) (∑ i ∈ range nE, z i • EK K i)) (∑ i ∈ range nE, z i • EK K i)).re
  have c (f) := GQ_form (SQ 1 (fm1 f) (fm2 f) (LA (min f 2))) (f := EK K) (g := EK K) (fun e he e' he' =>
    SQ_tab (x := fun a => lo f e K (a % 7) (a / 7)) (y := fun a => lo f e' K (a % 7) (a / 7))
      (fun _ ha _ hb => lo_eq f he ha hb) fun _ ha _ hb => lo_eq f he' ha hb) z
  --> c : ∀ (f : ℕ), GQ (range nE) (fun e e' => ∑ a ∈ range nX, ∑ n ∈ range nS, 1 a (7 * n + oth K (a % 7)) * (lo f e K (a % 7) (a / 7) n * lo f e' K (a % 7) (a / 7) n)) z = (((SQ 1 (fm1 f) (fm2 f) (LA (min f 2))) (∑ i ∈ range nE, z i • EK K i)) (∑ i ∈ range nE, z i • EK K i)).re
  have d := GQ_form (SQ 1 3 1 LZ) (f := EK K) (g := EK K) (fun e he e' he' =>
    SQ_tab (x := lz e K) (y := lz e' K) (fun _ ha _ hb => lz_eq he ha hb) fun _ ha _ hb => lz_eq he' ha hb) z
  --> d : GQ (range nE) (fun e e' => ∑ a ∈ range nX, ∑ n ∈ range nS, 1 a (7 * n + oth K (a % 7)) * (lz e K a n * lz e' K a n)) z = (((SQ 1 3 1 LZ) (∑ i ∈ range nE, z i • EK K i)) (∑ i ∈ range nE, z i • EK K i)).re
  simp only [Pi.one_apply, one_mul] at c d
  --> c : ∀ (f : ℕ), GQ (range nE) (fun e e' => ∑ x ∈ range nX, ∑ x_1 ∈ range nS, lo f e K (x % 7) (x / 7) x_1 * lo f e' K (x % 7) (x / 7) x_1) z = …
  --> d : GQ (range nE) (fun e e' => ∑ x ∈ range nX, ∑ x_1 ∈ range nS, lz e K x x_1 * lz e' K x x_1) z = …
  unfold ecost; simp only [Nat.cast_mul, Nat.cast_ofNat]
  --> ⊢ … ≤ GQ (range nE) (fun e f => ((ee 1 K e f + if e = f then 49 * ↑nE * eEr e ^ 2 else 0) - ∑ a ∈ range nX, ∑ n2 ∈ range nS, lo 0 e K (a % 7) (a / 7) n2 * lo 0 f K (a % 7) (a / 7) n2) / theta + (ee 2 K e f - ∑ a ∈ range nX, ∑ n2 ∈ range nS, lo 4 e K (a % 7) (a / 7) n2 * lo 4 f K (a % 7) (a / 7) n2) / 4 + ∑ a ∈ range nX, ∑ n2 ∈ range nS, lz e K a n2 * lz f K a n2) z
  rw [GQ_add, GQ_add, GQ_div, GQ_div, GQ_sub, GQ_sub, GQ_add, GQ_diag, b, c, c, d, C1_re, div_eq_inv_mul, div_eq_inv_mul]
  exact add_le_add (add_le_add (mul_le_mul_of_nonneg_left (sub_le_sub a le_rfl) (inv_pos.2 F18.1).le) le_rfl) le_rfl
end Gem

/-! ## The two-electron inequality in dual form -/
section Dual
open Numerics

def P2 : D2 →ₗ[ℂ] D2 := ∑ b ∈ range nX, ten.flip (fo 0 b) ∘ₗ con (fo 0 b)
lemma P2_apply (u) : P2 u = ∑ b ∈ range nX, ten (con (fo 0 b) u) (fo 0 b) := by simp [P2]
def P1 : D2 →ₗ[ℂ] D2 := sw ∘ₗ P2 ∘ₗ sw
lemma P1_apply (u) : P1 u = sw (P2 (sw u)) := rfl
lemma P2_ten (f g) : P2 (ten f g) = ten f (PX g) := by simp [P2_apply, con_ten, PX, prj_apply]
lemma P1_ten (f g) : P1 (ten f g) = ten (PX f) g := by rw [P1_apply, sw_ten, P2_ten, sw_ten]
lemma sl_P2 (x u) : sl x (sw (P2 u)) = PX (sl x (sw u)) := by
  simp only [P2_apply, map_sum, sw_ten, sl_ten, PX, prj_apply, con_apply']
lemma sl_P1 (y u) : sl y (P1 u) = PX (sl y u) := sl_P2 y (sw u)
lemma P2_symm (u v) : ⟪P2 u, v⟫_ℂ = ⟪u, P2 v⟫_ℂ := by
  rw [← inner_conj_symm u]; /-> ⊢ ⟪P2 u, v⟫_ℂ = (starRingEnd ℂ) ⟪P2 v, u⟫_ℂ -/ simp only [P2_apply, sum_inner, ← ip_con, map_sum, inner_conj_symm]
def XX : Submodule ℂ D2 := .span ℂ {u | ∃ f ∈ XS, ∃ g ∈ XS, ten f g = u}
lemma W_dual (g u : D2) : 2 * (⟪g, u⟫_ℂ).re - (W 1 g g).re ≤ (W 0 u u).re := by
  have h0 : ∀ᵐ p : Space × Space, 0 < ‖p.1 - p.2‖ := by
    refine (Measure.ae_prod_iff_ae_ae (measurableSet_lt (by fun_prop) (by fun_prop))).2 (.of_forall fun x => ?_)
    --> x : Space  ⊢ ∀ᵐ (y : Space), 0 < ‖(x, y).1 - (x, y).2‖
    filter_upwards [volume.ae_ne x] with y hy; simpa [sub_eq_zero] using hy.symm
  have j := (g.rd.cj.mul u.rd).int
  --> j : Integrable (fun x => (starRingEnd ℂ) (g x) * u x) volume
  have i : Integrable fun p => 2 * (conj (g p) * u p).re := j.re.const_mul 2
  rw [W, W, wf_self, wf_self, ip_def, int_re j, ← integral_const_mul, ← integral_sub i ((tameK 1).sq g.rd)]
  --> ⊢ ∫ (a : Space × Space), 2 * ((starRingEnd ℂ) (g a) * u a).re - kf 1 ‖a.1 - a.2‖ * ‖g a‖ ^ 2 ≤ ∫ (x : Space × Space), kf 0 ‖x.1 - x.2‖ * ‖u x‖ ^ 2
  refine integral_mono_ae (i.sub ((tameK 1).sq g.rd)) ((tameK 0).sq u.rd) ?_
  --> ⊢ (fun a => …) ≤ᵐ[volume] fun x => kf 0 ‖x.1 - x.2‖ * ‖u x‖ ^ 2
  filter_upwards [h0] with p hp
  --> p : Space × Space;  hp : 0 < ‖p.1 - p.2‖
  --> ⊢ 2 * ((starRingEnd ℂ) (g p) * u p).re - kf 1 ‖p.1 - p.2‖ * ‖g p‖ ^ 2 ≤ kf 0 ‖p.1 - p.2‖ * ‖u p‖ ^ 2
  exact amgm (one_div_pos.2 hp).le (one_div_mul_cancel hp.ne').ge _ _

variable [FF]
lemma XX_fix {w} (h : w ∈ XX) : P2 w = w ∧ P1 w = w := by
  induction h using Submodule.span_induction with
  --> h : x✝ ∈ {u | ∃ f ∈ XS, ∃ g ∈ XS, (ten f) g = u}  ⊢ P2 x✝ = x✝ ∧ P1 x✝ = x✝
  | mem _ h => obtain ⟨f, hf, g, hg, rfl⟩ := h; rw [P2_ten, P1_ten, PX_fix hf, PX_fix hg]; /-> f : D1;  hf : f ∈ XS;  g : D1;  hg : g ∈ XS  ⊢ (ten f) g = (ten f) g ∧ (ten f) g = (ten f) g -/ exact ⟨rfl, rfl⟩
  --> ⊢ P2 0 = 0 ∧ P1 0 = 0
  | zero => simp
  --> hx✝ : x✝ ∈ Submodule.span ℂ {u | ∃ f ∈ XS, ∃ g ∈ XS, (ten f) g = u}
  --> hy✝ : y✝ ∈ Submodule.span ℂ {u | ∃ f ∈ XS, ∃ g ∈ XS, (ten f) g = u};  a : P2 x✝ = x✝ ∧ P1 x✝ = x✝
  --> b : P2 y✝ = y✝ ∧ P1 y✝ = y✝  ⊢ P2 (x✝ + y✝) = x✝ + y✝ ∧ P1 (x✝ + y✝) = x✝ + y✝
  | add _ _ _ _ a b => simp [a, b]
  --> a✝ : ℂ;  hx✝ : x✝ ∈ Submodule.span ℂ {u | ∃ f ∈ XS, ∃ g ∈ XS, (ten f) g = u}
  --> a : P2 x✝ = x✝ ∧ P1 x✝ = x✝  ⊢ P2 (a✝ • x✝) = a✝ • x✝ ∧ P1 (a✝ • x✝) = a✝ • x✝
  | smul _ _ _ a => simp [a]
lemma XX_S {w} (h : w ∈ XX) : act sS w ∈ XX := by
  have s : XS ≤ XS.comap (act sS) := Submodule.span_le.2 <| by
    --> ⊢ (Set.range fun a => sfi ↑a) ⊆ ↑(Submodule.comap (act sS) XS)
    rintro _ ⟨a, rfl⟩; change act sS (sf _ _) ∈ XS; rw [sf_S]; /-> a : Fin nX  ⊢ sf (↑a / 7) (↑a % 7) ∈ XS -/ exact sfi_mem a.2
  refine (Submodule.span_le (p := XX.comap (act sS))).2 ?_ h
  --> ⊢ {u | ∃ f ∈ XS, ∃ g ∈ XS, (ten f) g = u} ⊆ ↑(Submodule.comap (act sS) XX)
  rintro _ ⟨f, hf, g, hg, rfl⟩; /-> f : D1;  hf : f ∈ XS;  g : D1;  hg : g ∈ XS  ⊢ (ten f) g ∈ ↑(Submodule.comap (act sS) XX) -/ exact Submodule.subset_span ⟨_, s hf, _, s hg, (act_ten ..).symm⟩

theorem kin_dual (K : KF) (ψ : ℕ → D1) (hψ : ∀ u, PX u = ∑ a ∈ range nX, ⟪ψ a, u⟫_ℂ • fo 1 a)
    (hK : ∀ u f, .ofReal (∑ a ∈ range nX, kd a * ‖⟪ψ a, u⟫_ℂ‖ ^ 2 + (2 * (⟪f, u - PX u⟫_ℂ).re - (RR f f).re / theta -
      ∑ a ∈ range nX, ‖⟪fo 3 a, f⟫_ℂ‖ ^ 2)) ≤ K.k u) {r E : D2} (hE : sw E = E) (hr : r - E ∈ XX) (u : D2) :
    .ofReal (2 * (⟪r, u⟫_ℂ).re - (FC r r).re - 2 * (C1 E E).re) ≤ K.S pa nV u + K.S pa nV (sw u) := by
  have p2 (u) : P2 u = ∑ b ∈ range nX, ten (con (ψ b) u) (fo 1 b) := by
    ext ⟨x, y⟩
    --> x y : Space  ⊢ (P2 u) (x, y) = (∑ b ∈ range nX, (ten ((con (ψ b)) u)) (fo 1 b)) (x, y)
    refine (congrArg (· y) ((sl_P2 x u).trans (hψ _))).trans ?_
    --> ⊢ (∑ a ∈ range nX, ⟪ψ a, (sl x) (sw u)⟫_ℂ • fo 1 a) y = (∑ b ∈ range nX, (ten ((con (ψ b)) u)) (fo 1 b)) (x, y)
    simp only [D.sum_apply]; /-> ⊢ ∑ i ∈ range nX, (⟪ψ i, (sl x) (sw u)⟫_ℂ • fo 1 i) y = ∑ i ∈ range nX, ((ten ((con (ψ i)) u)) (fo 1 i)) (x, y) -/ rfl
  have p12 (u) : P1 (P2 u) = ∑ b ∈ range nX, ∑ a ∈ range nX, ⟪ψ a, con (ψ b) u⟫_ℂ • ten (fo 1 a) (fo 1 b) := by
    rw [p2, map_sum]; scg b _; rw [P1_ten, hψ]; /-> b : ℕ;  x✝ : b ∈ range nX  ⊢ (ten (∑ a ∈ range nX, ⟪ψ a, (con (ψ b)) u⟫_ℂ • fo 1 a)) (fo 1 b) = … -/ simp
  have ps (u) : sw (P1 (P2 u)) = P1 (P2 (sw u)) := by
    rw [p12, p12, sum_comm]; /-> ⊢ sw (∑ y ∈ range nX, ∑ x ∈ range nX, ⟪ψ y, (con (ψ x)) u⟫_ℂ • (ten (fo 1 y)) (fo 1 x)) = ∑ b ∈ range nX, ∑ a ∈ range nX, ⟪ψ a, (con (ψ b)) (sw u)⟫_ℂ • (ten (fo 1 a)) (fo 1 b) -/ simp only [map_sum, map_smul, sw_ten, con_flip]
  have pc (u) : P2 (P1 u) = P1 (P2 u) := ps (sw u)
  have pp (u) : P2 (P2 u) = P2 u := by rw [P2_apply u, map_sum]; /-> ⊢ ∑ x ∈ range nX, P2 ((ten ((con (fo 0 x)) u)) (fo 0 x)) = ∑ b ∈ range nX, (ten ((con (fo 0 b)) u)) (fo 0 b) -/ simp only [P2_ten, PX_fix (fo_mem _ _)]
  have half (u : D2) : .ofReal (∑ b ∈ range nX, ∑ a ∈ range nX, kd a * ‖⟪ψ a, con (ψ b) u⟫_ℂ‖ ^ 2 +
      (⟪E, u + P2 u - P1 u - P1 (P2 u)⟫_ℂ).re - (C1 E E).re) ≤ K.S pa nV u := by
    have s1 : ∑ b ∈ range nX, K.k (con (ψ b) u) + ∫⁻ y, K.k (sl y (u - P2 u)) ≤ K.S pa nV u := by
      rw [K.amp]
      --> ⊢ (∑ b ∈ range nX, K.k ((con (ψ b)) u) + K.I fun e => ‖conB e (u - P2 u)‖ ^ 2) ≤ K.S pa nV u
      refine (add_le_add (K.sum _ fun _ _ => sq_nonneg _) le_rfl).trans
        ((K.add (fun _ => by positivity) fun _ => sq_nonneg _).trans (K.mono fun e => ?_))
      --> e : BoundedContinuousFunction Space ℂ
      --> ⊢ ∑ i ∈ range nX, ‖(lee e) ((con (ψ i)) u)‖ ^ 2 + ‖conB e (u - P2 u)‖ ^ 2 ≤ wq pa nV (conB e u)
      have : conB e (u - P2 u) = conB e u - PX (conB e u) := ext_inner_left ℂ fun g => by
        --> g : D Space  ⊢ ⟪g, conB e (u - P2 u)⟫_ℂ = ⟪g, conB e u - PX (conB e u)⟫_ℂ
        rw [inner_sub_right, hψ, p2]
        --> ⊢ ⟪g, conB e (u - ∑ b ∈ range nX, (ten ((con (ψ b)) u)) (fo 1 b))⟫_ℂ = ⟪g, conB e u⟫_ℂ - ⟪g, ∑ a ∈ range nX, ⟪ψ a, conB e u⟫_ℂ • fo 1 a⟫_ℂ
        simp only [ip_conB, map_sub, map_sum, con_ten, map_smul, inner_sum, inner_smul_right, smul_eq_mul, mul_comm]
      simp only [this, ← ip_conB]; generalize conB e u = v
      --> v : D Space  ⊢ ∑ x ∈ range nX, ‖⟪ψ x, v⟫_ℂ‖ ^ 2 + ‖v - PX v‖ ^ 2 ≤ wq pa nV v
      have w := w_psd fun a => ⟪ψ a, v⟫_ℂ
      --> w : ∑ a ∈ range nX, ‖⟪ψ a, v⟫_ℂ‖ ^ 2 ≤ wq pa nV (∑ a ∈ range nX, ⟪ψ a, v⟫_ℂ • fo 1 a)
      simp only [← hψ, wq, show ∀ p, ⟪pa p, PX v⟫_ℂ = ⟪pa p, v⟫_ℂ from fun p => PX_ip (fo_mem _ _) _] at w ⊢
      --> w : ∑ a ∈ range nX, ‖⟪ψ a, v⟫_ℂ‖ ^ 2 ≤ ‖PX v‖ ^ 2 - 3 / 4 * ∑ x ∈ range nV, ‖⟪pa x, v⟫_ℂ‖ ^ 2
      --> ⊢ ∑ x ∈ range nX, ‖⟪ψ x, v⟫_ℂ‖ ^ 2 + ‖v - PX v‖ ^ 2 ≤ ‖v‖ ^ 2 - 3 / 4 * ∑ b ∈ range nV, ‖⟪pa b, v⟫_ℂ‖ ^ 2
      have n : ‖v - PX v‖ ^ 2 = ‖v‖ ^ 2 - 2 * (⟪v, PX v⟫_ℂ).re + ‖PX v‖ ^ 2 := norm_sub_sq (𝕜 := ℂ) _ _
      rw [re_comm, ← PX_ip (PX_mem v), re_self] at n; /-> n : ‖v - PX v‖ ^ 2 = ‖v‖ ^ 2 - 2 * ‖PX v‖ ^ 2 + ‖PX v‖ ^ 2 -/ linarith
    let f (b) := con (fo 1 b) E - ∑ c ∈ range nX, LA 0 (fo 2 c) (fo 1 b) E • fo 2 c
    let G := ((2⁻¹ : ℝ) : ℂ) • (E - P2 E)
    have t1 := (le_sum_of_subadditive ENNReal.ofReal (by simp) (fun _ _ => ENNReal.ofReal_add_le) (range nX) _).trans
      (sum_le_sum fun b _ => hK (con (ψ b) u) (f b))
    --> t1 : ENNReal.ofReal (∑ i ∈ range nX, (∑ a ∈ range nX, kd a * ‖⟪ψ a, (con (ψ i)) u⟫_ℂ‖ ^ 2 + (2 * (⟪f i, (con (ψ i)) u - PX ((con (ψ i)) u)⟫_ℂ).re - ((RR (f i)) (f i)).re / theta - ∑ a ∈ range nX, ‖⟪fo 3 a, f i⟫_ℂ‖ ^ 2))) ≤ ∑ i ∈ range nX, K.k ((con (ψ i)) u)
    have t2 := ofReal_int_le fun y => (ENNReal.ofReal_le_ofReal (le_add_of_nonneg_left (sum_nonneg fun a ha =>
      mul_nonneg (F18.2 a (mem_range.1 ha)).1.le (sq_nonneg _)))).trans (hK (sl y (u - P2 u)) (sl y G))
    --> t2 : ENNReal.ofReal (∫ (x : Space), 2 * (⟪(sl x) G, (sl x) (u - P2 u) - PX ((sl x) (u - P2 u))⟫_ℂ).re - ((RR ((sl x) G)) ((sl x) G)).re / theta - ∑ a ∈ range nX, ‖⟪fo 3 a, (sl x) G⟫_ℂ‖ ^ 2) ≤ ∫⁻ (x : Space), K.k ((sl x) (u - P2 u))
    refine (ENNReal.ofReal_le_ofReal ?_).trans (ENNReal.ofReal_add_le.trans ((add_le_add t1 t2).trans s1))
    --> ⊢ … - ((C1 E) E).re ≤ ∑ i ∈ range nX, (∑ a ∈ range nX, kd a * ‖⟪ψ a, (con (ψ i)) u⟫_ℂ‖ ^ 2 + (2 * (⟪f i, (con (ψ i)) u - PX ((con (ψ i)) u)⟫_ℂ).re - ((RR (f i)) (f i)).re / theta - ∑ a ∈ range nX, ‖⟪fo 3 a, f i⟫_ℂ‖ ^ 2)) + ∫ (x : Space), 2 * (⟪(sl x) G, (sl x) (u - P2 u) - PX ((sl x) (u - P2 u))⟫_ℂ).re - ((RR ((sl x) G)) ((sl x) G)).re / theta - ∑ a ∈ range nX, ‖⟪fo 3 a, (sl x) G⟫_ℂ‖ ^ 2
    clear t1 t2 s1 hK
    simp only [← sl_P1, ← map_sub (sl _), ip_slc (fo 3 _)]
    --> ⊢ … ≤ … + ∫ (x : Space), 2 * (⟪(sl x) G, (sl x) (u - P2 u - P1 (u - P2 u))⟫_ℂ).re - … - ∑ x_1 ∈ range nX, ‖((con (fo 3 x_1)) (sw G)) x‖ ^ 2
    have j := (rd_ip_sl G (u - P2 u - P1 (u - P2 u))).int
    --> j : Integrable (fun y => ⟪(sl y) G, (sl y) (u - P2 u - P1 (u - P2 u))⟫_ℂ) volume
    have i1 : Integrable fun y => 2 * (⟪sl y G, sl y (u - P2 u - P1 (u - P2 u))⟫_ℂ).re := j.re.const_mul 2
    have i2 := (R1_int G).1.div_const theta
    --> i2 : Integrable (fun x => ((RR ((sl x) G)) ((sl x) G)).re / theta) volume
    have i3 (a) (_ : a ∈ range nX) := (con (fo 3 a) (sw G)).rd.int_sq
    --> i3 : ∀ a ∈ range nX, Integrable (fun x => ‖((con (fo 3 a)) (sw G)) x‖ ^ 2) volume
    rw [integral_sub (by exact i1.sub i2) (integrable_finset_sum _ i3), integral_sub i1 i2, integral_finset_sum _ i3,
      integral_div, (R1_int G).2, integral_const_mul, ← int_re j, ← ip_sl]
    --> ⊢ … ≤ … + (2 * (⟪G, u - P2 u - P1 (u - P2 u)⟫_ℂ).re - ((R1 G) G).re / theta - ∑ i ∈ range nX, ∫ (a : Space), ‖((con (fo 3 i)) (sw G)) a‖ ^ 2)
    have a1 : 2 * (⟪G, u - P2 u - P1 (u - P2 u)⟫_ℂ).re = (⟪E, u - P2 u - P1 (u - P2 u)⟫_ℂ).re := by
      rw [inner_smul_left, Complex.conj_ofReal, Complex.re_ofReal_mul, inner_sub_left, P2_symm,
        show P2 (u - P2 u - P1 (u - P2 u)) = 0 by simp only [map_sub, pc, pp, sub_self], inner_zero_right, sub_zero]; /-> ⊢ 2 * (2⁻¹ * (⟪E, u - P2 u - P1 (u - P2 u)⟫_ℂ).re) = (⟪E, u - P2 u - P1 (u - P2 u)⟫_ℂ).re -/ ring
    have a2 : (R1 G G).re = 4⁻¹ * ((R1 E E).re - (CS RR 0 E E).re) := by
      have : R1 (E - P2 E) (E - P2 E) = R1 E E - CS RR 0 E E := by
        simp only [R1_apply, CS_apply, RR_apply]
        --> ⊢ (2 * ↑Real.pi)⁻¹ * (Ck 0) (KK0 (E - P2 E) (E - P2 E)) = (2 * ↑Real.pi)⁻¹ * (Ck 0) (KK0 E E) - ∑ b ∈ range nX, (2 * ↑Real.pi)⁻¹ * (Ck 0) ((ten (st ((con (fo 0 b)) E))) ((con (fo 0 b)) E))
        rw [← mul_sum, ← mul_sub, ← map_sum, ← map_sub]; congr 2; ext p
        --> p : Space × Space
        --> ⊢ (KK0 (E - P2 E) (E - P2 E)) p = (KK0 E E - ∑ x ∈ range nX, (ten (st ((con (fo 0 x)) E))) ((con (fo 0 x)) E)) p
        rw [D.sub_apply, D.sum_apply]
        --> ⊢ (KK0 (E - P2 E) (E - P2 E)) p = (KK0 E E) p - ∑ i ∈ range nX, ((ten (st ((con (fo 0 i)) E))) ((con (fo 0 i)) E)) p
        simp only [KK0_apply', map_sub, sl_P2]; /-> ⊢ ⟪(sl p.1) (sw E) - PX ((sl p.1) (sw E)), (sl p.2) (sw E) - PX ((sl p.2) (sw E))⟫_ℂ = ⟪(sl p.1) (sw E), (sl p.2) (sw E)⟫_ℂ - … -/ exact fo_on.rem _ _
      simp only [G, map_smulₛₗ, LinearMap.smul_apply, this, RingHom.id_apply, Complex.conj_ofReal, smul_eq_mul,
        Complex.re_ofReal_mul, Complex.sub_re]; /-> ⊢ 2⁻¹ * (2⁻¹ * (((R1 E) E).re - (((CS RR 0) E) E).re)) = 4⁻¹ * (((R1 E) E).re - (((CS RR 0) E) E).re) -/ ring
    have l2 (a b) : LA 2 a b E = ⟪a, con b E⟫_ℂ := (W_two _ _).trans (ip_con ..).symm
    have a3 : ∑ a ∈ range nX, ∫ y, ‖con (fo 3 a) (sw G) y‖ ^ 2 = 4⁻¹ * ((EF 2 E E).re - (SQ 1 3 0 (LA 2) E E).re) := by
      rw [show EF 2 = CS IP 3 from rfl, CS_apply, Complex.re_sum, SQ_self, ← sum_sub_distrib, mul_sum]; scg a _
      --> a : ℕ;  x✝ : a ∈ range nX
      --> ⊢ … = 4⁻¹ * (((IP ((con (fo 3 a)) E)) ((con (fo 3 a)) E)).re - ∑ b ∈ range nX, 1 a b * ‖(LA 2 (fo 3 a) (fo 0 b)) E‖ ^ 2)
      have : con (fo 3 a) (sw (E - P2 E)) = con (fo 3 a) (sw E) - prj (range nX) (fo 0) (con (fo 3 a) (sw E)) := by
        simp only [P2_apply, map_sub, map_sum, sw_ten, con_ten, prj_apply, con_flip]
      rw [← nsq, map_smul, map_smul, norm_smul, mul_pow, this, fo_on.nrem]
      --> ⊢ ‖↑2⁻¹‖ ^ 2 * (‖(con (fo 3 a)) (sw E)‖ ^ 2 - ∑ i ∈ range nX, ‖⟪fo 0 i, (con (fo 3 a)) (sw E)⟫_ℂ‖ ^ 2) = …
      simp only [con_flip]; simp only [hE, IP_apply, re_self, l2, Pi.one_apply, one_mul]; congr 1; /-> ⊢ ‖↑2⁻¹‖ ^ 2 = 4⁻¹ -/ norm_num
    have a4 : ∑ b ∈ range nX, (⟪f b, con (ψ b) u - PX (con (ψ b) u)⟫_ℂ).re = (⟪E, P2 u - P1 (P2 u)⟫_ℂ).re := by
      rw [p2, map_sum, ← sum_sub_distrib, inner_sum, Complex.re_sum]; scg b _
      --> b : ℕ;  x✝ : b ∈ range nX
      --> ⊢ … = (⟪E, (ten ((con (ψ b)) u)) (fo 1 b) - P1 ((ten ((con (ψ b)) u)) (fo 1 b))⟫_ℂ).re
      rw [inner_sub_left, inner_sub_right (∑ _ ∈ _, _), PX_ip (cb_mem (fun _ _ => fo_mem _ _) _), sub_self, sub_zero,
        re_comm, ip_con, re_comm, P1_ten, map_sub, LinearMap.sub_apply]
    have a5 : ∑ b ∈ range nX, (RR (f b) (f b)).re ≤ (CS RR 1 E E).re - (SQ 1 2 1 (LA 0) E E).re := by
      rw [CS_apply, Complex.re_sum, SQ_self, sum_comm, ← sum_sub_distrib]; refine sum_le_sum fun b _ => ?_
      --> b : ℕ;  x✝ : b ∈ range nX
      --> ⊢ ((RR (f b)) (f b)).re ≤ ((RR ((con (fo 1 b)) E)) ((con (fo 1 b)) E)).re - ∑ x ∈ range nX, 1 x b * ‖(LA 0 (fo 2 x) (fo 1 b)) E‖ ^ 2
      have q := psd_GQ F7 fun c => LA 0 (fo 2 c) (fo 1 b) E
      --> q : 0 ≤ GQ (range nX) (fun a b => ↑(if a = b then 1 else 0) - ovf 1 2 2 a b) fun c => (LA 0 (fo 2 c) (fo 1 b)) E
      simp only [Nat.cast_ite, Nat.cast_one, Nat.cast_zero] at q
      --> q : 0 ≤ GQ (range nX) (fun a b => (if a = b then 1 else 0) - ovf 1 2 2 a b) fun c => (LA 0 (fo 2 c) (fo 1 b)) E
      rw [GQ_sub, GQ_diag, GQ_form RR (f := fo 2) (g := fo 2) fun a ha b hb => BF_fo (f := 1) (by omega) ha hb] at q
      --> q : 0 ≤ ∑ i ∈ range nX, 1 * ‖(LA 0 (fo 2 i) (fo 1 b)) E‖ ^ 2 - ((RR (∑ i ∈ range nX, (LA 0 (fo 2 i) (fo 1 b)) E • fo 2 i)) (∑ i ∈ range nX, (LA 0 (fo 2 i) (fo 1 b)) E • fo 2 i)).re
      have e : (RR (∑ c ∈ range nX, LA 0 (fo 2 c) (fo 1 b) E • fo 2 c) (con (fo 1 b) E)).re =
          ∑ c ∈ range nX, ‖LA 0 (fo 2 c) (fo 1 b) E‖ ^ 2 := by
        rw [map_sum, LinearMap.sum_apply, Complex.re_sum]; scg c _; rw [map_smulₛₗ, ← cre_self]; /-> c : ℕ;  x✝ : c ∈ range nX  ⊢ (((starRingEnd ℂ) ((LA 0 (fo 2 c) (fo 1 b)) E) • RR (fo 2 c)) ((con (fo 1 b)) E)).re = ((starRingEnd ℂ) ((LA 0 (fo 2 c) (fo 1 b)) E) * (LA 0 (fo 2 c) (fo 1 b)) E).re -/ rfl
      simp only [f, Pi.one_apply, one_mul] at q ⊢
      --> q : 0 ≤ ∑ x ∈ range nX, ‖(LA 0 (fo 2 x) (fo 1 b)) E‖ ^ 2 - …
      --> ⊢ ((RR ((con (fo 1 b)) E - ∑ c ∈ range nX, (LA 0 (fo 2 c) (fo 1 b)) E • fo 2 c)) ((con (fo 1 b)) E - ∑ c ∈ range nX, (LA 0 (fo 2 c) (fo 1 b)) E • fo 2 c)).re ≤ … - ∑ x ∈ range nX, ‖(LA 0 (fo 2 x) (fo 1 b)) E‖ ^ 2
      generalize ∑ c ∈ range nX, LA 0 (fo 2 c) (fo 1 b) E • fo 2 c = x at q e ⊢
      --> x : D1;  q : 0 ≤ ∑ x ∈ range nX, ‖(LA 0 (fo 2 x) (fo 1 b)) E‖ ^ 2 - ((RR x) x).re
      --> e : ((RR x) ((con (fo 1 b)) E)).re = ∑ c ∈ range nX, ‖(LA 0 (fo 2 c) (fo 1 b)) E‖ ^ 2
      --> ⊢ ((RR ((con (fo 1 b)) E - x)) ((con (fo 1 b)) E - x)).re ≤ …
      simp only [map_sub, LinearMap.sub_apply, Complex.sub_re, RR_sym x (con _ _), Complex.conj_re]; /-> ⊢ … - ((RR x) ((con (fo 1 b)) E)).re - (((RR x) ((con (fo 1 b)) E)).re - ((RR x) x).re) ≤ ((RR ((con (fo 1 b)) E)) ((con (fo 1 b)) E)).re - … -/ linarith only [q, e]
    have a6 : ∑ b ∈ range nX, ∑ a ∈ range nX, ‖⟪fo 3 a, f b⟫_ℂ‖ ^ 2 = (SQ 1 3 1 LZ E E).re := by
      rw [SQ_self, sum_comm]
      --> ⊢ ∑ y ∈ range nX, ∑ x ∈ range nX, ‖⟪fo 3 y, f x⟫_ℂ‖ ^ 2 = ∑ a ∈ range nX, ∑ b ∈ range nX, 1 a b * ‖(LZ (fo 3 a) (fo 1 b)) E‖ ^ 2
      simp only [f, LZ_apply, l2, inner_sub_right, inner_sum, inner_smul_right, Pi.one_apply, one_mul, mul_comm]
    rw [a1, a2, a3, sum_add_distrib, sum_sub_distrib, sum_sub_distrib, ← mul_sum, a4, a6, ← sum_div, C1_re, EF1]
    simp only [map_sub, inner_add_right, inner_sub_right, Complex.add_re, Complex.sub_re, Complex.re_ofReal_mul]
    linear_combination div_le_div_of_nonneg_right a5 F18.1.le
  refine (ENNReal.ofReal_le_ofReal ?_).trans (ENNReal.ofReal_add_le.trans (add_le_add (half u) (half (sw u))))
  --> ⊢ 2 * (⟪r, u⟫_ℂ).re - ((FC r) r).re - 2 * ((C1 E) E).re ≤ ∑ b ∈ range nX, ∑ a ∈ range nX, kd a * ‖⟪ψ a, (con (ψ b)) u⟫_ℂ‖ ^ 2 + (⟪E, u + P2 u - P1 u - P1 (P2 u)⟫_ℂ).re - ((C1 E) E).re + (∑ b ∈ range nX, ∑ a ∈ range nX, kd a * ‖⟪ψ a, (con (ψ b)) (sw u)⟫_ℂ‖ ^ 2 + (⟪E, sw u + P2 (sw u) - P1 (sw u) - P1 (P2 (sw u))⟫_ℂ).re - ((C1 E) E).re)
  have e1 : ⟪E, sw u + P2 (sw u) - P1 (sw u) - P1 (P2 (sw u))⟫_ℂ = ⟪E, u + P1 u - P2 u - P1 (P2 u)⟫_ℂ := by
    rw [← ps, ← ip_sw, hE]; /-> ⊢ ⟪E, sw (sw u + P2 (sw u) - P1 (sw u) - sw (P1 (P2 u)))⟫_ℂ = ⟪E, u + P1 u - P2 u - P1 (P2 u)⟫_ℂ -/ rfl
  have e2 : ⟪r - E, u⟫_ℂ = ⟪r - E, P1 (P2 u)⟫_ℂ := by
    rw [← ip_sw _ (P1 _), P1_apply, sw_sw, ← P2_symm, ← ip_sw (P2 _), ← P1_apply, (XX_fix hr).2, sw_sw, ← P2_symm, (XX_fix hr).1]
  have e3 : 2 * (⟪r, P1 (P2 u)⟫_ℂ).re - (FC r r).re ≤ ∑ b ∈ range nX, ∑ a ∈ range nX, kd a * ‖⟪ψ a, con (ψ b) u⟫_ℂ‖ ^ 2 +
      ∑ b ∈ range nX, ∑ a ∈ range nX, kd a * ‖⟪ψ a, con (ψ b) (sw u)⟫_ℂ‖ ^ 2 := by
    simp only [con_flip]
    --> ⊢ … ≤ … + ∑ x ∈ range nX, ∑ x_1 ∈ range nX, kd x_1 * ‖⟪ψ x, (con (ψ x_1)) u⟫_ℂ‖ ^ 2
    rw [FC, SQ_self, sum_comm, sum_comm (f := fun b a => kd a * ‖⟪ψ b, con (ψ a) u⟫_ℂ‖ ^ 2), p12]
    --> ⊢ 2 * (⟪r, ∑ b ∈ range nX, ∑ a ∈ range nX, ⟪ψ a, (con (ψ b)) u⟫_ℂ • (ten (fo 1 a)) (fo 1 b)⟫_ℂ).re - ∑ y ∈ range nX, ∑ x ∈ range nX, 1 / (kd x + kd y) * ‖(LA 2 (fo 1 x) (fo 1 y)) r‖ ^ 2 ≤ … + ∑ y ∈ range nX, ∑ x ∈ range nX, kd y * ‖⟪ψ x, (con (ψ y)) u⟫_ℂ‖ ^ 2
    simp only [inner_sum, Complex.re_sum, mul_sum, ← sum_add_distrib, ← sum_sub_distrib]
    --> ⊢ ∑ x ∈ range nX, ∑ x_1 ∈ range nX, (2 * (⟪r, ⟪ψ x_1, (con (ψ x)) u⟫_ℂ • (ten (fo 1 x_1)) (fo 1 x)⟫_ℂ).re - 1 / (kd x_1 + kd x) * ‖(LA 2 (fo 1 x_1) (fo 1 x)) r‖ ^ 2) ≤ ∑ x ∈ range nX, ∑ x_1 ∈ range nX, (kd x_1 * ‖⟪ψ x_1, (con (ψ x)) u⟫_ℂ‖ ^ 2 + kd x * ‖⟪ψ x_1, (con (ψ x)) u⟫_ℂ‖ ^ 2)
    refine sum_le_sum fun b hb => sum_le_sum fun a ha => ?_
    --> b : ℕ;  hb : b ∈ range nX;  a : ℕ;  ha : a ∈ range nX
    --> ⊢ 2 * (⟪r, ⟪ψ a, (con (ψ b)) u⟫_ℂ • (ten (fo 1 a)) (fo 1 b)⟫_ℂ).re - 1 / (kd a + kd b) * ‖(LA 2 (fo 1 a) (fo 1 b)) r‖ ^ 2 ≤ kd a * ‖⟪ψ a, (con (ψ b)) u⟫_ℂ‖ ^ 2 + kd b * ‖⟪ψ a, (con (ψ b)) u⟫_ℂ‖ ^ 2
    have k := add_pos (F18.2 a (mem_range.1 ha)).1 (F18.2 b (mem_range.1 hb)).1
    --> k : 0 < kd a + kd b
    rw [← add_mul, inner_smul_right, mul_comm ⟪_, _⟫_ℂ, ← inner_conj_symm r, ← W_two]
    --> ⊢ 2 * ((starRingEnd ℂ) (((W 2) ((ten (fo 1 a)) (fo 1 b))) r) * ⟪ψ a, (con (ψ b)) u⟫_ℂ).re - … ≤ (kd a + kd b) * ‖⟪ψ a, (con (ψ b)) u⟫_ℂ‖ ^ 2
    exact amgm k.le (mul_one_div_cancel k.ne').ge _ _
  have e2 := congrArg Complex.re e2
  --> e2 : (⟪r - E, u⟫_ℂ).re = (⟪r - E, P1 (P2 u)⟫_ℂ).re
  rw [e1]
  --> ⊢ … ≤ … + (… + (⟪E, u + P1 u - P2 u - P1 (P2 u)⟫_ℂ).re - ((C1 E) E).re)
  simp only [inner_add_right, inner_sub_right, inner_sub_left, Complex.add_re, Complex.sub_re] at e2 ⊢
  --> e2 : (⟪r, u⟫_ℂ).re - (⟪E, u⟫_ℂ).re = (⟪r, P1 (P2 u)⟫_ℂ).re - (⟪E, P1 (P2 u)⟫_ℂ).re
  --> ⊢ … ≤ … + ((⟪E, u⟫_ℂ).re + (⟪E, P2 u⟫_ℂ).re - (⟪E, P1 u⟫_ℂ).re - (⟪E, P1 (P2 u)⟫_ℂ).re) - ((C1 E) E).re + (… + ((⟪E, u⟫_ℂ).re + (⟪E, P1 u⟫_ℂ).re - (⟪E, P2 u⟫_ℂ).re - (⟪E, P1 (P2 u)⟫_ℂ).re) - ((C1 E) E).re)
  linarith only [e2, e3]
end Dual

/-! ## The certificate for the two-electron inequality -/
section Cert
open Numerics

def Bv (b i : ℕ) : D2 := ten (fo 0 (ba b i)) (fo 0 (bc b i)) + (sgn b : ℂ) • ten (fo 0 (bc b i)) (fo 0 (ba b i))
def Ev (b c : ℕ) : D2 := ∑ e ∈ range (nEb b), (zE0 b c e : ℂ) • EK (b / 4) e
def rv (b c : ℕ) : D2 := ∑ i ∈ range (nB b), (zB b c i : ℂ) • Bv b i + Ev b c
lemma nEb_lt {b e} (h : e < nEb b) : b % 4 = 0 ∧ e < nE := by unfold nEb at h; /-> h : e < if b % 4 = 0 then nE else 0 -/ split_ifs at h <;> omega
/-- Pair functions in the symmetry block `b`. -/
def BS (b : ℕ) : Submodule ℂ D2 where
  carrier := {f | act sR f = zt (24 * (b / 4)) • f ∧ act sF f = zt (14 * (b / 2)) • f ∧ sw f = zt (14 * b) • f}
  zero_mem' := by simp
  add_mem' h k := by simp [h.1, h.2.1, h.2.2, k.1, k.2.1, k.2.2]
  smul_mem' c f h := by simp [h.1, h.2.1, h.2.2, smul_comm c]
lemma orth_sum {B : Form2} (c : Cov B) (x : ℕ → D2) (hx : ∀ b < 28, x b ∈ BS b)
    (hs : ∀ b < 28, ∀ b' < 28, B (x b) (x b') = B (sw (x b)) (sw (x b'))) :
    (B (∑ b ∈ range 28, x b) (∑ b ∈ range 28, x b)).re = ∑ b ∈ range 28, (B (x b) (x b)).re := by
  rw [map_sum B, LinearMap.sum_apply, Complex.re_sum]; refine sum_rc fun b hb => ?_
  --> b : ℕ;  hb : b < 28  ⊢ ((B (x b)) (∑ b ∈ range 28, x b)).re = ((B (x b)) (x b)).re
  rw [map_sum, sum_eq_single_of_mem b (mem_range.2 hb)]
  --> ⊢ ∀ b_1 ∈ range 28, b_1 ≠ b → (B (x b)) (x b_1) = 0
  intro b' hb' ne; rw [mem_range] at hb'
  --> b' : ℕ;  hb' : b' < 28;  ne : b' ≠ b  ⊢ (B (x b)) (x b') = 0
  by_contra z
  --> z : ¬(B (x b)) (x b') = 0  ⊢ False
  have k (m n) (h : B (x b) (x b') = B (zt m • x b) (zt n • x b')) : 28 ∣ n + 27 * m := by
    simp only [map_smulₛₗ, LinearMap.smul_apply, RingHom.id_apply, smul_smul, zt_conj, zt_add] at h
    --> h : (B (x b)) (x b') = zt (n + 27 * m) • (B (x b)) (x b')
    exact zprim.2 _ ((mul_eq_right₀ z).1 h.symm)
  obtain ⟨a1, a2, a3⟩ := hx b hb; obtain ⟨b1, b2, b3⟩ := hx b' hb'
  --> a1 : (act sR) (x b) = zt (24 * (b / 4)) • x b;  a2 : (act sF) (x b) = zt (14 * (b / 2)) • x b
  --> a3 : sw (x b) = zt (14 * b) • x b;  b1 : (act sR) (x b') = zt (24 * (b' / 4)) • x b'
  --> b2 : (act sF) (x b') = zt (14 * (b' / 2)) • x b';  b3 : sw (x b') = zt (14 * b') • x b'
  have k1 := k _ _ (a1 ▸ b1 ▸ c sR .R (x b) (x b'))
  --> k1 : 28 ∣ 24 * (b' / 4) + 27 * (24 * (b / 4))
  have k2 := k _ _ (a2 ▸ b2 ▸ c sF .F (x b) (x b'))
  --> k2 : 28 ∣ 14 * (b' / 2) + 27 * (14 * (b / 2))
  have k3 := k _ _ (a3 ▸ b3 ▸ hs b hb b' hb')
  --> k3 : 28 ∣ 14 * b' + 27 * (14 * b)
  have : ∀ b < 28, ∀ b' < 28, 28 ∣ 24 * (b' / 4) + 27 * (24 * (b / 4)) ∧
    28 ∣ 14 * (b' / 2) + 27 * (14 * (b / 2)) ∧ 28 ∣ 14 * b' + 27 * (14 * b) → b' = b := by decide +kernel
  exact ne (this b hb b' hb' ⟨k1, k2, k3⟩)
/-- A dual certificate in block `b`, whose value at `u` is at least `v`. -/
def Cert (t b : ℕ) (u : D2) (v : ℝ) : Prop := ∃ g r E, g ∈ BS b ∧ r ∈ BS b ∧ E ∈ BS b ∧ sw E = E ∧ r - E ∈ XX ∧
  (t = 0 → r = 0 ∧ E = 0) ∧ v ≤ 2 * (⟪g, u⟫_ℂ).re - (W 1 g g).re + (2 * (⟪r, u⟫_ℂ).re - (FC r r).re - 2 * (C1 E E).re)
def WB (t b : ℕ) (z : ℕ × ℕ → ℂ) : ℝ :=
  GQ (range (nP b)) (ww t b) fun j => ∑ p ∈ R2 nM, z p * bet b j (po p.1) (po p.2)
lemma GQ_comp' {ι κ : Type} (u : Finset ι) (s : Finset κ) (T : ι → κ → ℝ) (C : κ → κ → ℝ) (z : ι → ℂ) :
    GQ u (fun i j => ∑ c ∈ s, T i c * ∑ d ∈ s, T j d * C c d) z = GQ s C fun c => ∑ i ∈ u, z i * T i c := by
  simp only [mul_sum]; rw [GQ_sum]; scg c _; rw [GQ_sum]; scg d _
  --> c : κ;  x✝¹ : c ∈ s;  d : κ;  x✝ : d ∈ s
  --> ⊢ GQ u (fun i j => T i c * (T j d * C c d)) z = C c d * (⟪(fun c => ∑ i ∈ u, z i * ↑(T i c)) c, (fun c => ∑ i ∈ u, z i * ↑(T i c)) d⟫_ℂ).re
  rw [sum_inner, Complex.re_sum, mul_sum]; scg i _; rw [inner_sum, Complex.re_sum, mul_sum]; scg j _; simp; /-> i : ι;  x✝¹ : i ∈ u;  j : ι;  x✝ : j ∈ u  ⊢ T i c * (T j d * C c d) * ((z j).re * (z i).re + (z j).im * (z i).im) = C c d * ((z j).re * T j d * ((z i).re * T i c) + (z j).im * T j d * ((z i).im * T i c)) -/ ring

variable [FF]
section
variable {b : ℕ} (hb : b < 16)
include hb
lemma Bf {i} (hi : i < nB b) : ba b i < 7 * nY ∧ bc b i < 7 * nY ∧ blk (ba b i) (bc b i) = b / 2 ∧
  bix (b % 2) (ba b i) (bc b i) = i ∧ bix (b % 2) (bc b i) (ba b i) = i := (F30 b hb).2.1 i hi
lemma Bv_mem {i} (hi : i < nB b) : Bv b i ∈ BS b := by
  obtain ⟨h1, h2, h3, -⟩ := Bf hb hi
  --> h1 : ba b i < 7 * nY;  h2 : bc b i < 7 * nY;  h3 : blk (ba b i) (bc b i) = b / 2
  have A := fo_ch (t := 0) (by omega) (Y_lt h1); have B := fo_ch (t := 0) (by omega) (Y_lt h2)
  --> A : Ch (ba b i % 7) (oz (ba b i / 7)) (fo 0 (ba b i))
  --> B : Ch (bc b i % 7) (oz (bc b i / 7)) (fo 0 (bc b i))
  unfold blk at h3
  --> h3 : 2 * ((ba b i + bc b i) % 7) + (oz (ba b i / 7) + oz (bc b i / 7)) % 2 = b / 2
  have : Ch (b / 4) (b / 2) (Bv b i) := ((A.ten B).cast (by omega)).add (((B.ten A).cast (by omega)).smul _)
  refine ⟨this.1, this.2.1, ?_⟩
  --> ⊢ sw (Bv b i) = zt (14 * b) • Bv b i
  simp only [Bv, map_add, map_smul, sw_ten, ← sgn_zt, smul_add, smul_smul, sgn_sqC, one_smul, add_comm]
lemma EK_mem {e} (he : e < nEb b) : EK (b / 4) e ∈ BS b := by
  have := nEb_lt he
  --> this : b % 4 = 0 ∧ e < nE
  have c : Ch (b / 4) (b / 2) _ := (EK_ch (b / 4) e).cast (by omega)
  --> c : Ch (b / 4) (b / 2) (EK (b / 4) e)
  exact ⟨c.1, c.2.1, by rw [EK_sw, zt_congr (n := 0) (by omega), zt_zero, one_smul]⟩
lemma W_Bv (i) {x} (hx : x ∈ BS b) : W 1 (Bv b i) x = 2 * W 1 (ten (fo 0 (ba b i)) (fo 0 (bc b i))) x := by
  simp only [Bv, map_add, map_smulₛₗ, LinearMap.add_apply, LinearMap.smul_apply]
  --> ⊢ … + (starRingEnd ℂ) ↑(sgn b) • ((W 1) ((ten (fo 0 (bc b i))) (fo 0 (ba b i)))) x = 2 * ((W 1) ((ten (fo 0 (ba b i))) (fo 0 (bc b i)))) x
  rw [← W_sw 1 (ten (fo 0 (bc b i)) _), sw_ten, hx.2.2, ← sgn_zt, map_smul, Complex.conj_ofReal, smul_smul, sgn_sqC, one_smul, two_mul]
lemma mB_eq {i j} (hi : i < nB b) (hj : j < nB b) : W 1 (Bv b i) (Bv b j) = mB b i j := by
  obtain ⟨h1, h2, h3, -⟩ := Bf hb hi; obtain ⟨k1, k2, k3, -⟩ := Bf hb hj
  --> h1 : ba b i < 7 * nY;  h2 : bc b i < 7 * nY;  h3 : blk (ba b i) (bc b i) = b / 2
  --> k1 : ba b j < 7 * nY;  k2 : bc b j < 7 * nY;  k3 : blk (ba b j) (bc b j) = b / 2
  unfold blk at h3 k3
  --> h3 : 2 * ((ba b i + bc b i) % 7) + (oz (ba b i / 7) + oz (bc b i / 7)) % 2 = b / 2
  --> k3 : 2 * ((ba b j + bc b j) % 7) + (oz (ba b j / 7) + oz (bc b j / 7)) % 2 = b / 2
  rw [W_Bv hb i (Bv_mem hb hj), Bv, map_add, map_smul, eri_eq (by omega) h1 h2 k1 k2 (by omega),
    eri_eq (by omega) h1 h2 k2 k1 (by omega), mB, if_pos ⟨hi, hj⟩, flip_eq, erim_eq]; /-> ⊢ 2 * (↑(eri 1 (ba b i) (bc b i) (ba b j) (bc b j)) + ↑(sgn b) • ↑(eri 1 (ba b i) (bc b i) (bc b j) (ba b j))) = ↑(2 * (eri 1 (ba b i) (bc b i) (ba b j) (bc b j) + sgn b * eri 1 (ba b i) (bc b i) (bc b j) (ba b j))) -/ simp
lemma mBE_eq {i e} (hi : i < nB b) (he : e < nEb b) : W 1 (Bv b i) (EK (b / 4) e) = mBE b i e := by
  obtain ⟨h1, h2, h3, -⟩ := Bf hb hi
  --> h1 : ba b i < 7 * nY;  h2 : bc b i < 7 * nY;  h3 : blk (ba b i) (bc b i) = b / 2
  rw [W_Bv hb i (EK_mem hb he), show W 1 (ten (fo 0 _) (fo 0 _)) _ = _ from lo_eq 1 (nEb_lt he).2 (Y_lt h1) (Y_lt h2),
    if_pos (by unfold blk at h3; unfold oth; omega), mBE]; /-> ⊢ 2 * ↑(lo 1 e (b / 4) (ba b i % 7) (ba b i / 7) (bc b i / 7)) = ↑(2 * lo 1 e (b / 4) (ba b i % 7) (ba b i / 7) (bc b i / 7)) -/ simp
lemma mBr_eq {i c} (hi : i < nB b) (hc : c < nR b) : W 1 (Bv b i) (rv b c) = mBr b i c := by
  rw [rv, Ev, map_add, lin_real _ fun _ => mB_eq hb hi, lin_real _ fun _ => mBE_eq hb hi, mBr, if_pos ⟨hi, hc⟩, Complex.ofReal_add]
lemma mrr_eq (c) {c2} (hc : c2 < nR b) : W 1 (rv b c) (rv b c2) = (mrr b c c2 - cost0 b (max c c2) (min c c2) : ℝ) := by
  have E {e} (he : e < nEb b) : W 1 (EK (b / 4) e) (rv b c2) = mEr b e c2 := by
    rw [rv, Ev, map_add, lin_real _ (u := fun j => mBE b j e) fun j hj => by rw [W_symm, mBE_eq hb hj he, Complex.conj_ofReal],
      lin_real (W 1 _) (f := EK (b / 4)) fun f hf => ee_eq (.inl rfl) (nEb_lt he).2 (nEb_lt hf).2 _, mEr, Complex.ofReal_add]
  rw [rv.eq_1 b c, Ev, map_add, LinearMap.add_apply, lin_real' _ fun _ hi => mBr_eq hb hi hc, lin_real' _ fun _ => E, mrr,
    add_sub_cancel_right, Complex.ofReal_add]
lemma bet_zero {i a c} (hi : i < nB b) (h : bix (b % 2) a c ≠ i ∨ blk a c ≠ b / 2) : bet b i a c = 0 := by
  have := Bf hb hi
  --> this : ba b i < 7 * nY ∧ bc b i < 7 * nY ∧ blk (ba b i) (bc b i) = b / 2 ∧ bix (b % 2) (ba b i) (bc b i) = i ∧ bix (b % 2) (bc b i) (ba b i) = i
  unfold blk at this h
  --> h : bix (b % 2) a c ≠ i ∨ 2 * ((a + c) % 7) + (oz (a / 7) + oz (c / 7)) % 2 ≠ b / 2
  --> this : ba b i < 7 * nY ∧ bc b i < 7 * nY ∧ 2 * ((ba b i + bc b i) % 7) + (oz (ba b i / 7) + oz (bc b i / 7)) % 2 = b / 2 ∧ …
  rw [bet, if_neg (by rintro ⟨rfl, rfl⟩; omega), if_neg (by rintro ⟨rfl, rfl⟩; omega), add_zero]
lemma bet_sum {n} (hn : n ≤ nB b) (a c) (x : ℕ → ℝ) : ∑ i ∈ range n, bet b i a c * x i =
    if bix (b % 2) a c < n then bet b (bix (b % 2) a c) a c * x (bix (b % 2) a c) else 0 := by
  have z (i) (hi : i ∈ range n) (h : i ≠ bix (b % 2) a c) : bet b i a c * x i = 0 := by
    rw [bet_zero hb ((mem_range.1 hi).trans_le hn) (.inl h.symm), zero_mul]
  split_ifs with h
  --> h : bix (b % 2) a c < n
  --> ⊢ ∑ i ∈ range n, bet b i a c * x i = bet b (bix (b % 2) a c) a c * x (bix (b % 2) a c)
  · exact sum_eq_single_of_mem _ (mem_range.2 h) z
  --> h : ¬bix (b % 2) a c < n  ⊢ ∑ i ∈ range n, bet b i a c * x i = 0
  · exact sum_eq_zero fun i hi => z i hi (by rw [mem_range] at hi; /-> i : ℕ;  hi : i < n  ⊢ i ≠ bix (b % 2) a c -/ omega)
lemma f2_eq {c} (hc : c < nR b) (a) (ha : a < nX) (a2) (h2 : a2 < nX) :
    LA 2 (fo 1 a) (fo 1 a2) (rv b c) = (if a2 % 7 = oth (b / 4) (a % 7) then f2 b c a (a2 / 7) else 0 : ℝ) := by
  have B (i) (hi : i < nB b) : LA 2 (fo 1 a) (fo 1 a2) (Bv b i) =
      (∑ x ∈ range (7 * nY), ovf 0 1 0 a x * ∑ y ∈ range (7 * nY), ovf 0 1 0 a2 y * bet b i x y : ℝ) := by
    obtain ⟨k1, k2, -⟩ := Bf hb hi
    --> k1 : ba b i < 7 * nY;  k2 : bc b i < 7 * nY
    refine (W_two _ _).trans ?_
    --> ⊢ ⟪(ten (fo 1 a)) (fo 1 a2), Bv b i⟫_ℂ = …
    simp only [Bv, inner_add_right, inner_smul_right, ip_ten, ip_fo 1 0 ha (Y_lt k1), ip_fo 1 0 ha (Y_lt k2),
      ip_fo 1 0 h2 (Y_lt k1), ip_fo 1 0 h2 (Y_lt k2), ← Complex.ofReal_mul, ← Complex.ofReal_add]
    --> ⊢ ↑(ovf 0 1 0 a (ba b i) * ovf 0 1 0 a2 (bc b i) + sgn b * (ovf 0 1 0 a (bc b i) * ovf 0 1 0 a2 (ba b i))) = …
    congr 1; simp [bet, mul_add, sum_add_distrib, ite_and, k1, k2]; /-> ⊢ … = ovf 0 1 0 a (bc b i) * (ovf 0 1 0 a2 (ba b i) * sgn b) -/ ring
  have O (a) (g : ℕ → ℝ) : ∑ x ∈ range (7 * nY), ovf 0 1 0 a x * g x = ∑ m ∈ range nY, ov10 (a % 7) (a / 7) m * g (7 * m + a % 7) := by
    rw [sum_mod _ (mod7 a) _ fun x _ h => by simp [ovf, h.symm]]; scg m _
    --> m : ℕ;  x✝ : m ∈ range nY
    --> ⊢ ovf 0 1 0 a (7 * m + a % 7) * g (7 * m + a % 7) = ov10 (a % 7) (a / 7) m * g (7 * m + a % 7)
    rw [ovf, if_pos (by omega), ov10]; congr 2; /-> ⊢ (7 * m + a % 7) / 7 = m -/ omega
  rw [rv, Ev, map_add, lin_real _ B, lin_real (LA 2 (fo 1 a) (fo 1 a2)) (f := EK (b / 4)) fun e he => lo_eq 2 (nEb_lt he).2 ha h2,
    ← Complex.ofReal_add]
  --> ⊢ ↑(∑ i ∈ range (nB b), zB b c i * ∑ x ∈ range (7 * nY), ovf 0 1 0 a x * ∑ y ∈ range (7 * nY), ovf 0 1 0 a2 y * bet b i x y + ∑ i ∈ range (nEb b), zE0 b c i * if a2 % 7 = oth (b / 4) (a % 7) then lo 2 i (b / 4) (a % 7) (a / 7) (a2 / 7) else 0) = …
  congr 1; simp only [O]; split_ifs with e
  --> e : a2 % 7 = oth (b / 4) (a % 7)
  --> ⊢ ∑ x ∈ range (nB b), zB b c x * ∑ m ∈ range nY, ov10 (a % 7) (a / 7) m * ∑ m_1 ∈ range nY, ov10 (a2 % 7) (a2 / 7) m_1 * bet b x (7 * m + a % 7) (7 * m_1 + a2 % 7) + ∑ x ∈ range (nEb b), zE0 b c x * lo 2 x (b / 4) (a % 7) (a / 7) (a2 / 7) = f2 b c a (a2 / 7)
  · rw [f2, if_pos hc, e]; congr 1
    --> ⊢ ∑ x ∈ range (nB b), zB b c x * ∑ m ∈ range nY, ov10 (a % 7) (a / 7) m * ∑ m_1 ∈ range nY, ov10 (oth (b / 4) (a % 7)) (a2 / 7) m_1 * bet b x (7 * m + a % 7) (7 * m_1 + oth (b / 4) (a % 7)) = ∑ m ∈ range nY, ov10 (a % 7) (a / 7) m * f1 b c (a % 7) (a2 / 7) m
    simp only [f1, if_pos hc, zd, ← bet_sum hb le_rfl, mul_sum, sum_mul, sum_comm (s := range (nB b))]
    --> ⊢ ∑ x ∈ range nY, ∑ y ∈ range nY, ∑ x_1 ∈ range (nB b), zB b c x_1 * (ov10 (a % 7) (a / 7) x * (ov10 (oth (b / 4) (a % 7)) (a2 / 7) y * bet b x_1 (7 * x + a % 7) (7 * y + oth (b / 4) (a % 7)))) = ∑ x ∈ range nY, ∑ x_1 ∈ range nY, ∑ i ∈ range (nB b), ov10 (a % 7) (a / 7) x * (bet b i (7 * x + a % 7) (7 * x_1 + oth (b / 4) ((7 * x + a % 7) % 7)) * zB b c i * ov10 (oth (b / 4) (a % 7)) (a2 / 7) x_1)
    scg m _; scg m2 _; scg i _; rw [show (7 * m + a % 7) % 7 = a % 7 by omega]; /-> m : ℕ;  x✝² : m ∈ range nY;  m2 : ℕ;  x✝¹ : m2 ∈ range nY;  i : ℕ;  x✝ : i ∈ range (nB b)  ⊢ zB b c i * (ov10 (a % 7) (a / 7) m * (ov10 (oth (b / 4) (a % 7)) (a2 / 7) m2 * bet b i (7 * m + a % 7) (7 * m2 + oth (b / 4) (a % 7)))) = ov10 (a % 7) (a / 7) m * (bet b i (7 * m + a % 7) (7 * m2 + oth (b / 4) (a % 7)) * zB b c i * ov10 (oth (b / 4) (a % 7)) (a2 / 7) m2) -/ ring
  --> e : ¬a2 % 7 = oth (b / 4) (a % 7)
  --> ⊢ ∑ x ∈ range (nB b), zB b c x * ∑ m ∈ range nY, ov10 (a % 7) (a / 7) m * ∑ m_1 ∈ range nY, ov10 (a2 % 7) (a2 / 7) m_1 * bet b x (7 * m + a % 7) (7 * m_1 + a2 % 7) + ∑ x ∈ range (nEb b), zE0 b c x * 0 = 0
  · simp only [mul_zero, sum_const_zero, add_zero]; refine sum_eq_zero fun i hi => ?_
    --> i : ℕ;  hi : i ∈ range (nB b)
    --> ⊢ zB b c i * ∑ m ∈ range nY, ov10 (a % 7) (a / 7) m * ∑ m_1 ∈ range nY, ov10 (a2 % 7) (a2 / 7) m_1 * bet b i (7 * m + a % 7) (7 * m_1 + a2 % 7) = 0
    have z (m m2) : bet b i (7 * m + a % 7) (7 * m2 + a2 % 7) = 0 :=
      bet_zero hb (mem_range.1 hi) (.inr (by unfold blk; unfold oth at e; /-> e : ¬a2 % 7 = (b / 4 + 7 - a % 7) % 7;  m m2 : ℕ  ⊢ 2 * ((7 * m + a % 7 + (7 * m2 + a2 % 7)) % 7) + (oz ((7 * m + a % 7) / 7) + oz ((7 * m2 + a2 % 7) / 7)) % 2 ≠ b / 2 -/ omega))
    simp [z]
lemma cost_le {n} (hn : n ≤ nR b) (z : ℕ → ℂ) :
    (FC (∑ c ∈ range n, z c • rv b c) (∑ c ∈ range n, z c • rv b c)).re +
      2 * (C1 (∑ c ∈ range n, z c • Ev b c) (∑ c ∈ range n, z c • Ev b c)).re ≤
    GQ (range n) (fun c c2 => cost0 b (max c c2) (min c c2)) z := by
  have a := GQ_form FC (n := n) (f := rv b) (g := rv b) (fun c hc c2 hc2 =>
    SQ_tab (x := f2 b c) (y := f2 b c2) (f2_eq hb (hc.trans_le hn)) (f2_eq hb (hc2.trans_le hn))) z
  --> a : GQ (range n) (fun c c2 => ∑ a ∈ range nX, ∑ n ∈ range nS, 1 / (kd a + kd (7 * n + oth (b / 4) (a % 7))) * (f2 b c a n * f2 b c2 a n)) z = ((FC (∑ i ∈ range n, z i • rv b i)) (∑ i ∈ range n, z i • rv b i)).re
  have e : (C1 (∑ c ∈ range n, z c • Ev b c) (∑ c ∈ range n, z c • Ev b c)).re ≤
      GQ (range (nEb b)) (ecost (b / 4)) fun e => ∑ c ∈ range n, z c * zE0 b c e := by
    simp only [Ev, smul_sum, smul_smul]; rw [sum_comm]; simp only [← sum_smul]
    --> ⊢ ((C1 (∑ x ∈ range (nEb b), (∑ i ∈ range n, z i * ↑(zE0 b i x)) • EK (b / 4) x)) (∑ x ∈ range (nEb b), (∑ i ∈ range n, z i * ↑(zE0 b i x)) • EK (b / 4) x)).re ≤ …
    unfold nEb; split_ifs
    --> h✝ : b % 4 = 0  ⊢ ((C1 (∑ x ∈ range nE, …)) (∑ x ∈ range nE, …)).re ≤ GQ (range nE) (ecost (b / 4)) …
    · exact C1_le _ _
    --> h✝ : ¬b % 4 = 0  ⊢ ((C1 (∑ x ∈ range 0, …)) (∑ x ∈ range 0, …)).re ≤ GQ (range 0) (ecost (b / 4)) …
    · simp [GQ]
  rw [← GQ_comp'] at e
  --> e : … ≤ GQ (range n) (fun i j => ∑ c ∈ range (nEb b), zE0 b i c * ∑ d ∈ range (nEb b), zE0 b j d * ecost (b / 4) c d) z
  grw [e]; rw [← a, ← GQ_mul, ← GQ_add]
  --> ⊢ GQ (range n) (fun i j => ∑ a ∈ range nX, ∑ n ∈ range nS, 1 / (kd a + kd (7 * n + oth (b / 4) (a % 7))) * (f2 b i a n * f2 b j a n) + 2 * ∑ c ∈ range (nEb b), zE0 b i c * ∑ d ∈ range (nEb b), zE0 b j d * ecost (b / 4) c d) z ≤ …
  have s (e f) : ecost (b / 4) e f = ecost (b / 4) f e := by
    by_cases h : e = f
    --> h : e = f
    · rw [h]
    --> h : ¬e = f
    have s (t) : ee t (b / 4) e f = ee t (b / 4) f e := by unfold ee; /-> ⊢ (if e < f then ee1 t (b / 4) f e else ee1 t (b / 4) e f) = if f < e then ee1 t (b / 4) e f else ee1 t (b / 4) f e -/ split_ifs <;> first | rfl | omega
    simp only [ecost, s, if_neg h, if_neg (Ne.symm h), mul_comm (lo _ e _ _ _ _), mul_comm (lz e _ _ _)]
  refine (GQ_congr (fun c hc c2 hc2 => ?_) fun _ _ => rfl).le
  --> c : ℕ;  hc : c ∈ range n;  c2 : ℕ;  hc2 : c2 ∈ range n
  --> ⊢ ∑ a ∈ range nX, ∑ n ∈ range nS, … * (f2 b c a n * f2 b c2 a n) + 2 * ∑ c_1 ∈ range (nEb b), zE0 b c c_1 * ∑ d ∈ range (nEb b), zE0 b c2 d * ecost (b / 4) c_1 d = cost0 b (max c c2) (min c c2)
  rw [mem_range] at hc hc2
  --> hc : c < n;  hc2 : c2 < n
  rw [cost0, if_pos (by omega)]
  --> ⊢ … = ∑ a ∈ range nX, ∑ n2 ∈ range nS, kinv (b / 4) a n2 * (f2 b (max c c2) a n2 * f2 b (min c c2) a n2) + 2 * ∑ e ∈ range (nEb b), ∑ f ∈ range (nEb b), zE0 b (max c c2) e * zE0 b (min c c2) f * ecost (b / 4) e f
  rcases le_total c c2 with h | h
  --> h : c ≤ c2
  · rw [max_eq_right h, min_eq_left h]; congr 1
    --> ⊢ … = ∑ a ∈ range nX, ∑ n2 ∈ range nS, kinv (b / 4) a n2 * (f2 b c2 a n2 * f2 b c a n2)
    · simp only [kinv, mul_comm (f2 b c2 _ _)]
    --> ⊢ … = 2 * ∑ e ∈ range (nEb b), ∑ f ∈ range (nEb b), zE0 b c2 e * zE0 b c f * ecost (b / 4) e f
    · congr 1; simp only [mul_sum]; rw [sum_comm]; scg e _; scg f _; rw [s]; /-> e : ℕ;  x✝¹ : e ∈ range (nEb b);  f : ℕ;  x✝ : f ∈ range (nEb b)  ⊢ zE0 b c f * (zE0 b c2 e * ecost (b / 4) e f) = zE0 b c2 e * zE0 b c f * ecost (b / 4) e f -/ ring
  --> h : c2 ≤ c
  · rw [max_eq_left h, min_eq_right h]; /-> ⊢ … = ∑ a ∈ range nX, ∑ n2 ∈ range nS, kinv (b / 4) a n2 * (f2 b c a n2 * f2 b c2 a n2) + 2 * ∑ e ∈ range (nEb b), ∑ f ∈ range (nEb b), zE0 b c e * zE0 b c2 f * ecost (b / 4) e f -/ simp only [kinv, mul_sum, mul_assoc]
lemma cert {t} (ht : t < 2) (u) : Cert t b u (WB t b fun p => ⟪ten (pa p.1) (pa p.2), u⟫_ℂ) := by
  obtain ⟨hP, -, hp⟩ := F30 b hb
  --> hP : nP b ≤ nB b
  --> hp : ∀ i < nP b, ipo (ba b i) < nM ∧ po (ipo (ba b i)) = ba b i ∧ ipo (bc b i) < nM ∧ po (ipo (bc b i)) = bc b i
  have hn : t * nR b ≤ nR b := by interval_cases t <;> omega
  rw [WB, GQ_congr (w := fun j => ⟪Bv b j, u⟫_ℂ) (fun _ _ _ _ => rfl) fun j hj => by
    --> j : ℕ;  hj : j ∈ range (nP b)
    --> ⊢ ∑ p ∈ R2 nM, ⟪(ten (pa p.1)) (pa p.2), u⟫_ℂ * ↑(bet b j (po p.1) (po p.2)) = ⟪Bv b j, u⟫_ℂ
    obtain ⟨a1, a2, c1, c2⟩ := hp j (mem_range.1 hj)
    --> a1 : ipo (ba b j) < nM;  a2 : po (ipo (ba b j)) = ba b j;  c1 : ipo (bc b j) < nM
    --> c2 : po (ipo (bc b j)) = bc b j
    simp only [Bv, bet]; generalize ipo (ba b j) = x at a1 a2; generalize ipo (bc b j) = y at c1 c2
    --> x : ℕ;  a1 : x < nM;  a2 : po x = ba b j;  y : ℕ;  c1 : y < nM;  c2 : po y = bc b j
    --> ⊢ ∑ p ∈ R2 nM, ⟪(ten (pa p.1)) (pa p.2), u⟫_ℂ * ↑((if ba b j = po p.1 ∧ bc b j = po p.2 then 1 else 0) + if bc b j = po p.1 ∧ ba b j = po p.2 then sgn b else 0) = ⟪(ten (fo 0 (ba b j))) (fo 0 (bc b j)) + ↑(sgn b) • (ten (fo 0 (bc b j))) (fo 0 (ba b j)), u⟫_ℂ
    have i {x p} (hx : x < nM) (hp : p < nM) : po x = po p ↔ x = p :=
      ⟨fun e => by rw [← (F5.2.2 x hx).2.1, e, (F5.2.2 p hp).2.1], congrArg _⟩
    rw [← a2, ← c2, sum_congr rfl fun p hp => by
      --> p : ℕ × ℕ;  hp : p ∈ R2 nM
      --> ⊢ ⟪(ten (pa p.1)) (pa p.2), u⟫_ℂ * ↑((if po x = po p.1 ∧ po y = po p.2 then 1 else 0) + if po y = po p.1 ∧ po x = po p.2 then sgn b else 0) = ?m.216 p
      rw [if_congr (and_congr (i a1 (mem_R2 hp).1) (i c1 (mem_R2 hp).2)) rfl rfl,
        if_congr (and_congr (i c1 (mem_R2 hp).1) (i a1 (mem_R2 hp).2)) rfl rfl], inner_add_left, inner_smul_left]
    --> ⊢ ∑ p ∈ R2 nM, ⟪(ten (pa p.1)) (pa p.2), u⟫_ℂ * ↑((if x = p.1 ∧ y = p.2 then 1 else 0) + if y = p.1 ∧ x = p.2 then sgn b else 0) = ⟪(ten (fo 0 (po x))) (fo 0 (po y)), u⟫_ℂ + (starRingEnd ℂ) ↑(sgn b) * ⟪(ten (fo 0 (po y))) (fo 0 (po x)), u⟫_ℂ
    simp [sum_product, mul_add, add_mul, sum_add_distrib, ite_and, apply_ite Complex.ofReal, a1, c1, pa, mul_comm]]
  --> ⊢ Cert t b u (GQ (range (nP b)) (ww t b) fun j => ⟪Bv b j, u⟫_ℂ)
  let z (j) := ⟪Bv b j, u⟫_ℂ
  let y (c) := ∑ j ∈ range (nP b), z j * wT b j c
  let g (j) := ∑ i ∈ range (nP b), (wwT t b j i : ℂ) • Bv b i - ∑ c ∈ range (t * nR b), (wT b j c : ℂ) • rv b c
  have mE (c) : Ev b c ∈ BS b := cb_mem (fun _ => EK_mem hb) _
  have mr (c) : rv b c ∈ BS b := add_mem (cb_mem (fun _ => Bv_mem hb) _) (mE c)
  refine ⟨∑ j ∈ range (nP b), z j • g j, ∑ c ∈ range (t * nR b), y c • rv b c, ∑ c ∈ range (t * nR b), y c • Ev b c,
    cb_mem (fun j _ => sub_mem (cb_mem (fun i hi => Bv_mem hb (hi.trans_le hP)) _) (cb_mem (fun c _ => mr c) _)) _,
    cb_mem (fun c _ => mr c) _, cb_mem (fun c _ => mE c) _, by simp only [Ev, map_sum, map_smul, EK_sw], ?_,
    by rintro rfl; simp, ?_⟩
  --> ⊢ ∑ c ∈ range (t * nR b), y c • rv b c - ∑ c ∈ range (t * nR b), y c • Ev b c ∈ XX
  · simp only [← sum_sub_distrib, ← smul_sub, rv, add_sub_cancel_right]
    --> ⊢ ∑ x ∈ range (t * nR b), y x • ∑ i ∈ range (nB b), ↑(zB b x i) • Bv b i ∈ XX
    have m (a c) : ten (fo 0 a) (fo 0 c) ∈ XX := Submodule.subset_span ⟨_, fo_mem _ _, _, fo_mem _ _, rfl⟩
    exact cb_mem (fun c _ => cb_mem (fun i _ => add_mem (m _ _) (XX.smul_mem _ (m _ _))) _) _
  --> ⊢ … ≤ 2 * (⟪∑ j ∈ range (nP b), z j • g j, u⟫_ℂ).re - (((W 1) (∑ j ∈ range (nP b), z j • g j)) (∑ j ∈ range (nP b), z j • g j)).re + (2 * (⟪∑ c ∈ range (t * nR b), y c • rv b c, u⟫_ℂ).re - ((FC (∑ c ∈ range (t * nR b), y c • rv b c)) (∑ c ∈ range (t * nR b), y c • rv b c)).re - 2 * ((C1 (∑ c ∈ range (t * nR b), y c • Ev b c)) (∑ c ∈ range (t * nR b), y c • Ev b c)).re)
  have q := psd_GQ (F33 t ht b hb) z
  --> q : 0 ≤ GQ (range (nP b)) (fun i j => ww t b i j - (∑ u ∈ range (nP b), wwT t b i u * g1 t b j u - ∑ c ∈ range (t * nR b), wT b i c * g2 t b j c)) z
  have w := GQ_form (W 1) (n := nP b) (f := g) (g := g) (M := fun i j =>
    (∑ u ∈ range (nP b), wwT t b i u * g1 t b j u - ∑ c ∈ range (t * nR b), wT b i c * g2 t b j c) -
    ∑ c ∈ range (t * nR b), wT b i c * ∑ d ∈ range (t * nR b), wT b j d * cost0 b (max c d) (min c d)) (fun i _ j _ => by
      --> i : ℕ;  x✝¹ : i < nP b;  j : ℕ;  x✝ : j < nP b
      --> ⊢ ((W 1) (g i)) (g j) = ↑(∑ u ∈ range (nP b), wwT t b i u * g1 t b j u - ∑ c ∈ range (t * nR b), wT b i c * g2 t b j c - ∑ c ∈ range (t * nR b), wT b i c * ∑ d ∈ range (t * nR b), wT b j d * cost0 b (max c d) (min c d))
      have G1 (u) (hu : u < nP b) : W 1 (Bv b u) (g j) = g1 t b j u := by
        rw [map_sub, lin_real _ fun _ h => mB_eq hb (hu.trans_le hP) (h.trans_le hP),
          lin_real _ fun _ h => mBr_eq hb (hu.trans_le hP) (h.trans_le hn), g1, Complex.ofReal_sub]
      have G2 (c) (hc : c < t * nR b) : W 1 (rv b c) (g j) =
          (g2 t b j c + ∑ d ∈ range (t * nR b), wT b j d * cost0 b (max c d) (min c d) : ℝ) := by
        rw [map_sub, lin_real _ (u := fun u => mBr b u c) fun u h => by
          --> u : ℕ;  h : u < nP b  ⊢ ((W 1) (rv b c)) (Bv b u) = ↑(mBr b u c)
          rw [W_symm, mBr_eq hb (h.trans_le hP) (hc.trans_le hn), Complex.conj_ofReal],
          lin_real _ fun _ h => mrr_eq hb c (h.trans_le hn), g2, ← Complex.ofReal_sub]
        --> ⊢ ↑(∑ i ∈ range (nP b), wwT t b j i * mBr b i c - ∑ i ∈ range (t * nR b), wT b j i * (mrr b c i - cost0 b (max c i) (min c i))) = ↑(∑ u ∈ range (nP b), wwT t b j u * mBr b u c - ∑ c2 ∈ range (t * nR b), wT b j c2 * mrr b c c2 + …)
        congr 1; simp only [mul_sub, sum_sub_distrib]; /-> ⊢ … - (∑ x ∈ range (t * nR b), wT b j x * mrr b c x - ∑ x ∈ range (t * nR b), wT b j x * cost0 b (max c x) (min c x)) = ∑ i ∈ range (nP b), wwT t b j i * mBr b i c - … + … -/ ring
      rw [map_sub (W 1), LinearMap.sub_apply, lin_real' _ G1, lin_real' _ G2, ← Complex.ofReal_sub]
      --> ⊢ ↑(∑ i_1 ∈ range (nP b), wwT t b i i_1 * g1 t b j i_1 - ∑ i_1 ∈ range (t * nR b), wT b i i_1 * (g2 t b j i_1 + ∑ d ∈ range (t * nR b), wT b j d * cost0 b (max i_1 d) (min i_1 d))) = …
      simp only [mul_add, sum_add_distrib, sub_sub]) z
  --> w : GQ (range (nP b)) (fun i j => ∑ u ∈ range (nP b), wwT t b i u * g1 t b j u - ∑ c ∈ range (t * nR b), wT b i c * g2 t b j c - ∑ c ∈ range (t * nR b), wT b i c * ∑ d ∈ range (t * nR b), wT b j d * cost0 b (max c d) (min c d)) z = (((W 1) (∑ i ∈ range (nP b), z i • g i)) (∑ i ∈ range (nP b), z i • g i)).re
  rw [GQ_sub] at q; rw [GQ_sub, GQ_comp'] at w
  --> q : 0 ≤ GQ (range (nP b)) (ww t b) z - GQ (range (nP b)) (fun i j => … - …) z
  --> w : (GQ (range (nP b)) (fun i j => …) z - GQ (range (t * nR b)) (fun c d => cost0 b (max c d) (min c d)) fun c => ∑ i ∈ range (nP b), z i * ↑(wT b i c)) = …
  have c := cost_le hb hn y
  --> c : ((FC (∑ c ∈ range (t * nR b), y c • rv b c)) (∑ c ∈ range (t * nR b), y c • rv b c)).re + 2 * ((C1 (∑ c ∈ range (t * nR b), y c • Ev b c)) (∑ c ∈ range (t * nR b), y c • Ev b c)).re ≤ GQ (range (t * nR b)) (fun c c2 => cost0 b (max c c2) (min c c2)) y
  have l : (⟪∑ j ∈ range (nP b), z j • g j, u⟫_ℂ).re + (⟪∑ c ∈ range (t * nR b), y c • rv b c, u⟫_ℂ).re = GQ (range (nP b)) (ww t b) z := by
    rw [← Complex.add_re, ← inner_add_left]
    --> ⊢ (⟪∑ j ∈ range (nP b), z j • g j + …, u⟫_ℂ).re = GQ (range (nP b)) (ww t b) z
    simp only [y, sum_smul, mul_smul]; rw [sum_comm]
    --> ⊢ (⟪∑ j ∈ range (nP b), z j • g j + ∑ y ∈ range (nP b), ∑ x ∈ range (t * nR b), z y • ↑(wT b y x) • rv b x, u⟫_ℂ).re = GQ (range (nP b)) (ww t b) z
    simp only [← smul_sum, ← sum_add_distrib, ← smul_add, g, sub_add_cancel]
    --> ⊢ (⟪∑ x ∈ range (nP b), z x • ∑ i ∈ range (nP b), ↑(wwT t b x i) • Bv b i, u⟫_ℂ).re = GQ (range (nP b)) (ww t b) z
    simp only [sum_inner, inner_smul_left, mul_sum, Complex.re_sum, GQ]; scg i _; scg j _
    --> i : ℕ;  x✝¹ : i ∈ range (nP b);  j : ℕ;  x✝ : j ∈ range (nP b)
    --> ⊢ ((starRingEnd ℂ) (z i) * ((starRingEnd ℂ) ↑(wwT t b i j) * ⟪Bv b j, u⟫_ℂ)).re = ww t b i j * (⟪z i, z j⟫_ℂ).re
    rw [mul_left_comm, Complex.conj_ofReal, Complex.re_ofReal_mul, RCLike.inner_apply']; /-> ⊢ wwT t b i j * ((starRingEnd ℂ) (z i) * ⟪Bv b j, u⟫_ℂ).re = ww t b i j * ((starRingEnd ℂ) (z i) * z j).re -/ rfl
  change GQ _ _ z ≤ _; change _ - GQ _ _ y = _ at w; /-> w : … - GQ (range (t * nR b)) … y = …  ⊢ GQ (range (nP b)) (ww t b) z ≤ … -/ linarith only [q, w, c, l]
end

lemma v0_eq (t a c a2 c2) : v0 t a c a2 c2 =
    ∑ b ∈ range 16, ∑ i ∈ range (nP b), bet b i a c * ∑ j ∈ range (nP b), bet b j a2 c2 * ww t b i j := by
  have z (b) (hb : b ∈ range 16) (h : blk a c ≠ b / 2 ∨ blk a2 c2 ≠ b / 2) :
      ∑ i ∈ range (nP b), bet b i a c * ∑ j ∈ range (nP b), bet b j a2 c2 * ww t b i j = 0 := by
    rw [mem_range] at hb; simp only [mul_sum]
    --> hb : b < 16  ⊢ ∑ x ∈ range (nP b), ∑ i ∈ range (nP b), bet b x a c * (bet b i a2 c2 * ww t b x i) = 0
    refine sum_eq_zero fun i hi => sum_eq_zero fun j hj => ?_
    --> i : ℕ;  hi : i ∈ range (nP b);  j : ℕ;  hj : j ∈ range (nP b)
    --> ⊢ bet b i a c * (bet b j a2 c2 * ww t b i j) = 0
    rcases h with h | h
    --> h : blk a c ≠ b / 2
    · rw [bet_zero hb ((mem_range.1 hi).trans_le (F30 b hb).1) (.inr h), zero_mul]
    --> h : blk a2 c2 ≠ b / 2
    · rw [bet_zero hb ((mem_range.1 hj).trans_le (F30 b hb).1) (.inr h), zero_mul, mul_zero]
  unfold v0; split_ifs with h
  swap; /-> h : ¬(blk a c < 8 ∧ blk a c = blk a2 c2)  ⊢ 0 = ∑ b ∈ range 16, ∑ i ∈ range (nP b), bet b i a c * ∑ j ∈ range (nP b), bet b j a2 c2 * ww t b i j -/ · exact (sum_eq_zero fun b hb => z b hb (by rw [mem_range] at hb; omega)).symm
  --> h : blk a c < 8 ∧ blk a c = blk a2 c2
  --> ⊢ (∑ e ∈ range 2, if bix e a c < nP (2 * blk a c + e) ∧ bix e a2 c2 < nP (2 * blk a c + e) then bet (2 * blk a c + e) (bix e a c) a c * bet (2 * blk a c + e) (bix e a2 c2) a2 c2 * ww t (2 * blk a c + e) (bix e a c) (bix e a2 c2) else 0) = …
  refine sum_of_injOn (2 * blk a c + ·) (add_right_injective _).injOn (fun e he => by simp at he ⊢; /-> e : ℕ;  he : e ≤ 1  ⊢ 2 * blk a c + e < 16 -/ omega)
    (fun b hb e => z b hb (.inl fun h => e ⟨b % 2, by simp; omega, by simp only []; omega⟩)) fun e he => ?_
  --> e : ℕ;  he : e ∈ range 2
  --> ⊢ (if … then … else 0) = ∑ i ∈ range (nP (2 * blk a c + e)), bet (2 * blk a c + e) i a c * ∑ j ∈ range (nP (2 * blk a c + e)), bet (2 * blk a c + e) j a2 c2 * ww t (2 * blk a c + e) i j
  rw [mem_range] at he
  --> he : e < 2
  have hb : 2 * blk a c + e < 16 := by omega
  simp only [bet_sum hb (F30 _ hb).1]
  --> ⊢ … = if bix ((2 * blk a c + e) % 2) a c < nP (2 * blk a c + e) then bet (2 * blk a c + e) (bix ((2 * blk a c + e) % 2) a c) a c * if bix ((2 * blk a c + e) % 2) a2 c2 < nP (2 * blk a c + e) then bet (2 * blk a c + e) (bix ((2 * blk a c + e) % 2) a2 c2) a2 c2 * ww t (2 * blk a c + e) (bix ((2 * blk a c + e) % 2) a c) (bix ((2 * blk a c + e) % 2) a2 c2) else 0 else 0
  simp only [show (2 * blk a c + e) % 2 = e by omega, ite_and, mul_ite, mul_zero, mul_assoc]
lemma VP_eq (t) (z : ℕ × ℕ → ℂ) : GQ (R2 nM) (VP t) z =
    ∑ b ∈ range 16, (WB t b z + if 4 ≤ b then WB t b fun p => z (pbar p.1, pbar p.2) else 0) := by
  unfold VP vP; rw [GQ_add, sum_add_distrib]; congr 1
  --> ⊢ GQ (R2 nM) (fun p r => v0 t (po p.1) (po p.2) (po r.1) (po r.2)) z = ∑ x ∈ range 16, WB t x z
  · simp only [v0_eq]; rw [GQ_sum]; scg b _; /-> b : ℕ;  x✝ : b ∈ range 16  ⊢ GQ (R2 nM) (fun p r => ∑ i ∈ range (nP b), bet b i (po p.1) (po p.2) * ∑ j ∈ range (nP b), bet b j (po r.1) (po r.2) * ww t b i j) z = WB t b z -/ exact GQ_comp' (R2 nM) _ (fun p j => bet b j (po p.1) (po p.2)) _ _
  --> ⊢ GQ (R2 nM) (fun p r => if 2 ≤ blk (po (pbar p.1)) (po (pbar p.2)) then v0 t (po (pbar p.1)) (po (pbar p.2)) (po (pbar r.1)) (po (pbar r.2)) else 0) z = ∑ x ∈ range 16, if 4 ≤ x then WB t x fun p => z (pbar p.1, pbar p.2) else 0
  simp only [WB, ← GQ_comp', ← sum_filter]; rw [← GQ_sum, GQ, GQ]
  --> ⊢ ∑ i ∈ R2 nM, ∑ j ∈ R2 nM, (if 2 ≤ blk (po (pbar i.1)) (po (pbar i.2)) then v0 t (po (pbar i.1)) (po (pbar i.2)) (po (pbar j.1)) (po (pbar j.2)) else 0) * (⟪z i, z j⟫_ℂ).re = ∑ i ∈ R2 nM, ∑ j ∈ R2 nM, (∑ k ∈ range 16 with 4 ≤ k, ∑ c ∈ range (nP k), bet k c (po i.1) (po i.2) * ∑ d ∈ range (nP k), bet k d (po j.1) (po j.2) * ww t k c d) * (⟪z (pbar i.1, pbar i.2), z (pbar j.1, pbar j.2)⟫_ℂ).re
  refine Eq.trans ?_ (sum_bar _); scg p hp; refine Eq.trans ?_ (sum_bar _); scg r hr
  --> p : ℕ × ℕ;  hp : p ∈ R2 nM;  r : ℕ × ℕ;  hr : r ∈ R2 nM  ⊢ (long)
  simp only [(pbar_inv _ (mem_R2 hp).1).2, (pbar_inv _ (mem_R2 hp).2).2, (pbar_inv _ (mem_R2 hr).1).2, (pbar_inv _ (mem_R2 hr).2).2]
  --> ⊢ (if 2 ≤ blk (po (pbar p.1)) (po (pbar p.2)) then v0 t (po (pbar p.1)) (po (pbar p.2)) (po (pbar r.1)) (po (pbar r.2)) else 0) * (⟪z p, z r⟫_ℂ).re = (∑ x ∈ range 16 with 4 ≤ x, ∑ x_1 ∈ range (nP x), bet x x_1 (po (pbar p.1)) (po (pbar p.2)) * ∑ x_2 ∈ range (nP x), bet x x_2 (po (pbar r.1)) (po (pbar r.2)) * ww t x x_1 x_2) * (⟪z (p.1, p.2), z (r.1, r.2)⟫_ℂ).re
  congr 1
  --> ⊢ … = ∑ x ∈ range 16 with 4 ≤ x, …
  rw [v0_eq, ite_sum_zero, sum_filter]; refine sum_rc fun b hb => ?_
  --> b : ℕ;  hb : b < 16
  --> ⊢ (if … then ∑ i ∈ range (nP b), bet b i (po (pbar p.1)) (po (pbar p.2)) * ∑ j ∈ range (nP b), bet b j (po (pbar r.1)) (po (pbar r.2)) * ww t b i j else 0) = if 4 ≤ b then ∑ x ∈ range (nP b), bet b x (po (pbar p.1)) (po (pbar p.2)) * ∑ x_1 ∈ range (nP b), bet b x_1 (po (pbar r.1)) (po (pbar r.2)) * ww t b x x_1 else 0
  by_cases e : blk (po (pbar p.1)) (po (pbar p.2)) = b / 2
  --> e : blk (po (pbar p.1)) (po (pbar p.2)) = b / 2
  · exact if_congr (by omega) rfl rfl
  --> e : ¬blk (po (pbar p.1)) (po (pbar p.2)) = b / 2
  · rw [sum_eq_zero fun i hi => by rw [bet_zero hb ((mem_range.1 hi).trans_le (F30 b hb).1) (.inr e), zero_mul], ite_self, ite_self]
lemma VP_mono (z : ℕ × ℕ → ℂ) : 0 ≤ GQ (R2 nM) (fun p q => VP 1 p q - VP 0 p q) z := by
  rw [GQ_sub, sub_nonneg, VP_eq, VP_eq]; refine sum_le_sum fun b hb => ?_
  --> b : ℕ;  hb : b ∈ range 16
  --> ⊢ (WB 0 b z + if 4 ≤ b then WB 0 b fun p => z (pbar p.1, pbar p.2) else 0) ≤ WB 1 b z + if 4 ≤ b then WB 1 b fun p => z (pbar p.1, pbar p.2) else 0
  have h (z) : WB 0 b z ≤ WB 1 b z := by rw [← sub_nonneg, WB, WB, ← GQ_sub]; /-> ⊢ 0 ≤ GQ (range (nP b)) (fun i j => ww 1 b i j - ww 0 b i j) fun j => ∑ p ∈ R2 nM, z p * ↑(bet b j (po p.1) (po p.2)) -/ exact psd_GQ (F34 b (mem_range.1 hb)) _
  refine add_le_add (h _) ?_; split_ifs; /-> h✝ : 4 ≤ b  ⊢ (WB 0 b fun p => z (pbar p.1, pbar p.2)) ≤ WB 1 b fun p => z (pbar p.1, pbar p.2) -/ exacts [h _, le_rfl]

theorem cert_all {t} (ht : t < 2) (u) : ∃ r E, sw E = E ∧ r - E ∈ XX ∧ (t = 0 → r = 0 ∧ E = 0) ∧
    GQ (R2 nM) (VP t) (fun p => ⟪ten (pa p.1) (pa p.2), u⟫_ℂ) - (W 0 u u).re ≤
      2 * (⟪r, u⟫_ℂ).re - (FC r r).re - 2 * (C1 E E).re := by
  have A (b) (hb : b < 28) : Cert t b u (if b < 16 then WB t b fun p => ⟪ten (pa p.1) (pa p.2), u⟫_ℂ else
      WB t (4 * (7 - b / 4) + b % 4) fun p => ⟪ten (pa (pbar p.1)) (pa (pbar p.2)), u⟫_ℂ) := by
    split_ifs with h
    --> h : b < 16  ⊢ Cert t b u (WB t b fun p => ⟪(ten (pa p.1)) (pa p.2), u⟫_ℂ)
    · exact cert h ht u
    --> h : ¬b < 16
    --> ⊢ Cert t b u (WB t (4 * (7 - b / 4) + b % 4) fun p => ⟪(ten (pa (pbar p.1))) (pa (pbar p.2)), u⟫_ℂ)
    obtain ⟨g, r, E, hg, hr, hE, s, x, z, v⟩ := cert (b := 4 * (7 - b / 4) + b % 4) (by omega) ht (act sS u)
    --> g r E : D2;  hg : g ∈ BS (4 * (7 - b / 4) + b % 4);  hr : r ∈ BS (4 * (7 - b / 4) + b % 4)
    --> hE : E ∈ BS (4 * (7 - b / 4) + b % 4);  s : sw E = E;  x : r - E ∈ XX;  z : t = 0 → r = 0 ∧ E = 0
    --> v : (WB t (4 * (7 - b / 4) + b % 4) fun p => ⟪(ten (pa p.1)) (pa p.2), (act sS) u⟫_ℂ) ≤ 2 * (⟪g, (act sS) u⟫_ℂ).re - (((W 1) g) g).re + (2 * (⟪r, (act sS) u⟫_ℂ).re - ((FC r) r).re - 2 * ((C1 E) E).re)
    have m {f} (hf : f ∈ BS (4 * (7 - b / 4) + b % 4)) : act sS f ∈ BS b := by
      refine ⟨(congrArg (act sS) hf.1).trans ?_, (congrArg (act sS) hf.2.1).trans ?_, (congrArg (act sS) hf.2.2).trans ?_⟩ <;>
        rw [map_smulₛₗ, sS_cj, zt_conj] <;> congr 1 <;> exact zt_congr (by omega)
    have i (f) : ⟪f, act sS u⟫_ℂ = conj ⟪act sS f, u⟫_ℂ := by
      rw [← sS_cj, act_ip2]; congr 1; ext p; /-> p : Space × Space  ⊢ f p = ((act sS) ((act sS) f)) p -/ exact (Complex.conj_conj _).symm
    have p {p} (hp : p < nM) : act sS (pa p) = pa (pbar p) := by
      obtain ⟨a, -, -, c, -, e⟩ := F5.2.2 p hp
      --> a : po p < nX;  c : po (pbar p) = obar (po p);  e : osg (po p % 7) (po p / 7) = 0
      rw [pa, fo_S (by omega) a, osf, e, ← c]; /-> ⊢ ↑(sgn 0) • fo 0 (po (pbar p)) = pa (pbar p) -/ simp [sgn, pa]
    refine ⟨_, _, _, m hg, m hr, m hE, by rw [← act_sw, s], by rw [← map_sub]; /-> ⊢ (act sS) (r - E) ∈ XX -/ exact XX_S x,
      fun h => by simp [z h], le_trans (le_of_eq ?_) (v.trans (le_of_eq ?_))⟩
    --> ⊢ … = WB t (4 * (7 - b / 4) + b % 4) fun p => ⟪(ten (pa p.1)) (pa p.2), (act sS) u⟫_ℂ
    · simp only [WB, ← GQ_comp']; unfold GQ; scg a ha; scg c hc; congr 1
      --> a : ℕ × ℕ;  ha : a ∈ R2 nM;  c : ℕ × ℕ;  hc : c ∈ R2 nM
      --> ⊢ (⟪(fun i => ⟪(ten (pa (pbar i.1))) (pa (pbar i.2)), u⟫_ℂ) a, (fun i => ⟪(ten (pa (pbar i.1))) (pa (pbar i.2)), u⟫_ℂ) c⟫_ℂ).re = (⟪(fun i => ⟪(ten (pa i.1)) (pa i.2), (act sS) u⟫_ℂ) a, (fun i => ⟪(ten (pa i.1)) (pa i.2), (act sS) u⟫_ℂ) c⟫_ℂ).re
      simp only [i, act_ten, p (mem_R2 ha).1, p (mem_R2 ha).2, p (mem_R2 hc).1, p (mem_R2 hc).2, RCLike.inner_apply',
        ← map_mul, Complex.conj_re]
    --> ⊢ 2 * (⟪g, (act sS) u⟫_ℂ).re - (((W 1) g) g).re + (2 * (⟪r, (act sS) u⟫_ℂ).re - ((FC r) r).re - 2 * ((C1 E) E).re) = 2 * (⟪(act sS) g, u⟫_ℂ).re - (((W 1) ((act sS) g)) ((act sS) g)).re + (2 * (⟪(act sS) r, u⟫_ℂ).re - ((FC ((act sS) r)) ((act sS) r)).re - 2 * ((C1 ((act sS) E)) ((act sS) E)).re)
    · simp only [i, ← act_W, ← FC_cov sS .S, ← C1_cov sS .S, sS_cj, Complex.conj_re]
  choose! g r E hg hr hE s x z v using A
  --> g r E : ℕ → D2;  hg : ∀ b < 28, g b ∈ BS b;  hr : ∀ b < 28, r b ∈ BS b;  hE : ∀ b < 28, E b ∈ BS b
  --> s : ∀ b < 28, sw (E b) = E b;  x : ∀ b < 28, r b - E b ∈ XX;  z : ∀ b < 28, t = 0 → r b = 0 ∧ E b = 0
  --> v : ∀ b < 28, (if b < 16 then WB t b fun p => ⟪(ten (pa p.1)) (pa p.2), u⟫_ℂ else WB t (4 * (7 - b / 4) + b % 4) fun p => ⟪(ten (pa (pbar p.1))) (pa (pbar p.2)), u⟫_ℂ) ≤ 2 * (⟪g b, u⟫_ℂ).re - (((W 1) (g b)) (g b)).re + (2 * (⟪r b, u⟫_ℂ).re - ((FC (r b)) (r b)).re - 2 * ((C1 (E b)) (E b)).re)
  refine ⟨∑ b ∈ range 28, r b, ∑ b ∈ range 28, E b, by rw [map_sum]; /-> ⊢ ∑ x ∈ range 28, sw (E x) = ∑ b ∈ range 28, E b -/ exact sum_rc s,
    by rw [← sum_sub_distrib]; /-> ⊢ ∑ x ∈ range 28, (r x - E x) ∈ XX -/ exact sum_mem fun b hb => x b (mem_range.1 hb),
    fun h => ⟨sum_eq_zero fun b hb => (z b (mem_range.1 hb) h).1, sum_eq_zero fun b hb => (z b (mem_range.1 hb) h).2⟩, ?_⟩
  --> ⊢ … ≤ 2 * (⟪∑ b ∈ range 28, r b, u⟫_ℂ).re - ((FC (∑ b ∈ range 28, r b)) (∑ b ∈ range 28, r b)).re - 2 * ((C1 (∑ b ∈ range 28, E b)) (∑ b ∈ range 28, E b)).re
  have w := W_dual (∑ b ∈ range 28, g b) u
  --> w : 2 * (⟪∑ b ∈ range 28, g b, u⟫_ℂ).re - (((W 1) (∑ b ∈ range 28, g b)) (∑ b ∈ range 28, g b)).re ≤ (((W 0) u) u).re
  have v := sum_le_sum fun b hb => v b (mem_range.1 hb)
  --> v : (∑ i ∈ range 28, if i < 16 then WB t i … else WB t (4 * (7 - i / 4) + i % 4) …) ≤ ∑ i ∈ range 28, (2 * (⟪g i, u⟫_ℂ).re - (((W 1) (g i)) (g i)).re + (2 * (⟪r i, u⟫_ℂ).re - ((FC (r i)) (r i)).re - 2 * ((C1 (E i)) (E i)).re))
  have fs (f g) : FC f g = FC (sw f) (sw g) := by
    have l (a b f) : LA 2 a b (sw f) = LA 2 b a f := (W_sw 2 _ _).symm.trans (by rw [sw_ten]; /-> a b : D1;  f : D (Space × Space)  ⊢ ((W 2) ((ten b) a)) (sw (sw f)) = (LA 2 b a) f -/ rfl)
    simp only [FC, SQ_apply, l]; rw [sum_comm]; scg a _; scg b _; /-> a : ℕ;  x✝¹ : a ∈ range nX;  b : ℕ;  x✝ : b ∈ range nX  ⊢ ↑(1 / (kd b + kd a)) * ((starRingEnd ℂ) ((LA 2 (fo 1 b) (fo 1 a)) f) * (LA 2 (fo 1 b) (fo 1 a)) g) = ↑(1 / (kd a + kd b)) * ((starRingEnd ℂ) ((LA 2 (fo 1 b) (fo 1 a)) f) * (LA 2 (fo 1 b) (fo 1 a)) g) -/ rw [add_comm]
  rw [orth_sum (B := W 1) (fun s _ => act_W s 1) g hg fun _ _ _ _ => (W_sw ..).symm, sum_inner, Complex.re_sum] at w
  --> w : 2 * ∑ i ∈ range 28, (⟪g i, u⟫_ℂ).re - ∑ b ∈ range 28, (((W 1) (g b)) (g b)).re ≤ (((W 0) u) u).re
  rw [orth_sum FC_cov r hr fun _ _ _ _ => fs _ _, orth_sum C1_cov E hE fun b hb c hc => by rw [s b hb, s c hc],
    sum_inner, Complex.re_sum, VP_eq]
  --> ⊢ ∑ b ∈ range 16, ((WB t b …) + if 4 ≤ b then WB t b fun p => ⟪(ten (pa (pbar p.1, pbar p.2).1)) (pa (pbar p.1, pbar p.2).2), u⟫_ℂ else 0) - (((W 0) u) u).re ≤ 2 * ∑ i ∈ range 28, (⟪r i, u⟫_ℂ).re - ∑ b ∈ range 28, ((FC (r b)) (r b)).re - 2 * ∑ b ∈ range 28, ((C1 (E b)) (E b)).re
  have e (f g : ℕ → ℝ) : ∑ b ∈ range 16, (f b + if 4 ≤ b then g b else 0) =
      ∑ b ∈ range 28, if b < 16 then f b else g (4 * (7 - b / 4) + b % 4) := by simp [sum_range_succ]; /-> ⊢ f 0 + f 1 + f 2 + f 3 + (f 4 + g 4) + (f 5 + g 5) + (f 6 + g 6) + (f 7 + g 7) + (f 8 + g 8) + (f 9 + g 9) + (f 10 + g 10) + (f 11 + g 11) + (f 12 + g 12) + (f 13 + g 13) + (f 14 + g 14) + (f 15 + g 15) = f 0 + f 1 + f 2 + f 3 + f 4 + f 5 + f 6 + f 7 + f 8 + f 9 + f 10 + f 11 + f 12 + f 13 + f 14 + f 15 + g 12 + g 13 + g 14 + g 15 + g 8 + g 9 + g 10 + g 11 + g 4 + g 5 + g 6 + g 7 -/ ring
  rw [e]; simp only [sum_add_distrib, sum_sub_distrib, ← mul_sum] at v ⊢
  --> v : … ≤ 2 * ∑ i ∈ range 28, (⟪g i, u⟫_ℂ).re - ∑ x ∈ range 28, (((W 1) (g x)) (g x)).re + (2 * ∑ i ∈ range 28, (⟪r i, u⟫_ℂ).re - ∑ x ∈ range 28, ((FC (r x)) (r x)).re - 2 * ∑ i ∈ range 28, ((C1 (E i)) (E i)).re)
  --> ⊢ (∑ x ∈ range 28, if x < 16 then WB t x … else WB t (4 * (7 - x / 4) + x % 4) fun p => ⟪(ten (pa (pbar p.1))) (pa (pbar p.2)), u⟫_ℂ) - (((W 0) u) u).re ≤ …
  linarith only [v, w]

theorem lower {F : DN 5} (hF : F ∈ Sm) (hA : Anti F) : (eLow - 5 * kappa - ePauli + eNuc) * ‖F‖ ^ 2 ≤ En F := by
  obtain ⟨K, ψ, hψ, h1, h2⟩ := one_body
  --> K : KF;  ψ : ℕ → D1;  hψ : ∀ (u : D1), PX u = ∑ a ∈ range nX, ⟪ψ a, u⟫_ℂ • fo 1 a
  --> h1 : ∀ u ∈ Sm, ∃ r ≥ 0, K.k u ≤ ENNReal.ofReal r ∧ r ≤ ((HO u) u).re + kappa * ‖u‖ ^ 2 + ∑ j ∈ range 3, ‖⟪gP' j, u⟫_ℂ‖ ^ 2 - GQ (range nM) aP fun p => ⟪pa p, u⟫_ℂ
  --> h2 : ∀ (u f : D1), ENNReal.ofReal (∑ a ∈ range nX, kd a * ‖⟪ψ a, u⟫_ℂ‖ ^ 2 + (2 * (⟪f, u - PX u⟫_ℂ).re - ((RR f) f).re / theta - ∑ a ∈ range nX, ‖⟪fo 3 a, f⟫_ℂ‖ ^ 2)) ≤ K.k u
  have a := lift5 K (pa_on F5.2.1) aP (VP 0) (VP 1) kappa gP' h1
    (fun u => by
      --> u : D (Space × Space)
      --> ⊢ (GQ (R2 nM) (VP 0) fun p => ⟪(ten (pa p.1)) (pa p.2), u⟫_ℂ) ≤ (((W 0) u) u).re
      obtain ⟨r, E, -, -, z, v⟩ := cert_all (t := 0) (by omega) u
      --> r E : D (Space × Space);  z : 0 = 0 → r = 0 ∧ E = 0
      --> v : (GQ (R2 nM) (VP 0) fun p => ⟪(ten (pa p.1)) (pa p.2), u⟫_ℂ) - (((W 0) u) u).re ≤ 2 * (⟪r, u⟫_ℂ).re - ((FC r) r).re - 2 * ((C1 E) E).re
      simpa [z rfl] using v)
    (fun u => by
      --> u : D2
      --> ⊢ ENNReal.ofReal ((GQ (R2 nM) (VP 1) fun p => ⟪(ten (pa p.1)) (pa p.2), u⟫_ℂ) - (((W 0) u) u).re) ≤ K.S pa nV u + K.S pa nV (sw u)
      obtain ⟨r, E, s, x, -, v⟩ := cert_all (t := 1) (by omega) u
      --> r E : D (Space × Space);  s : sw E = E;  x : r - E ∈ XX
      --> v : (GQ (R2 nM) (VP 1) fun p => ⟪(ten (pa p.1)) (pa p.2), u⟫_ℂ) - (((W 0) u) u).re ≤ 2 * (⟪r, u⟫_ℂ).re - ((FC r) r).re - 2 * ((C1 E) E).re
      exact (ENNReal.ofReal_le_ofReal v).trans (kin_dual K ψ hψ h2 s x u)) hF hA
  --> a : (5 * m1 pa nM F aP + 10 * m2 pa nM F (VP 0) + 10 * av fun π => ∑ I ∈ BX 3 nV, GQ (R2 nM) (fun p q => VP 1 p q - VP 0 p q) fun p => ⟪pp pa I, (cn (pa p.2)) ((cn (pa p.1)) ((pm π) F))⟫_ℂ) ≤ ((5 * av fun π => H0 ((pm π) F)) + 10 * av fun π => V01 ((pm π) F)) + (5 * kappa + 2 * ∑ j ∈ range 3, ‖gP' j‖ ^ 2) * ‖F‖ ^ 2
  have b := finite_bound (pa_on le_rfl) VP_mono hA
  --> b : eLow * ‖F‖ ^ 2 ≤ 5 * m1 pa nM F aP + 10 * m2 pa nM F (VP 0) + 10 * av fun π => ∑ I ∈ BX 3 nV, GQ (R2 nM) (fun p q => VP 1 p q - VP 0 p q) fun p => ⟪pp pa I, (cn (pa p.2)) ((cn (pa p.1)) ((pm π) F))⟫_ℂ
  rw [En_eq hF, ePauli_eq]; /-> ⊢ (eLow - 5 * kappa - 2 * ∑ j ∈ range 3, ‖gP' j‖ ^ 2 + eNuc) * ‖F‖ ^ 2 ≤ ((5 * av fun π => H0 ((pm π) F)) + 10 * av fun π => V01 ((pm π) F)) + eNuc * ‖F‖ ^ 2 -/ linarith only [a, b]
end Cert

/-! ## The upper bound, and the link with the problem's definitions -/
section Upper
open Numerics Equiv

lemma sm_ins {n} {f : D1} {G : DN n} (hf : f ∈ Sm) (hG : G ∈ Sm) : ins f G ∈ Sm := by
  let a : Cf (n + 1) →L[ℝ] Space := .proj 0
  let b : Cf (n + 1) →L[ℝ] Cf n := .pi fun i => .proj i.succ
  have hn (x) : ‖x‖ ≤ max ‖a x‖ ‖b x‖ := by rw [← norm_cons]; /-> ⊢ ‖x‖ ≤ ‖Fin.cons (a x) (b x)‖ -/ exact (congrArg _ (Fin.cons_self_tail x)).ge
  have e : ⇑(ins f G) = fun x => f (a x) * G (b x) := rfl
  clear_value a b
  refine ⟨by rw [e]; exact (hf.1.comp a.contDiff).mul (hG.1.comp b.contDiff), fun v => ?_⟩
  --> v : Cf (n + 1)  ⊢ RD fun x => (fderiv ℝ (⇑((ins f) G)) x) v
  have d (x) : fderiv ℝ (fun x => f (a x) * G (b x)) x = _ :=
    (((sm_diff hf _).hasFDerivAt.comp x a.hasFDerivAt).mul ((sm_diff hG _).hasFDerivAt.comp x b.hasFDerivAt)).fderiv
  --> d : ∀ (x : Cf (n + 1)), fderiv ℝ (fun x => f (a x) * G (b x)) x = (⇑f ∘ ⇑a) x • fderiv ℝ (⇑G) (b x) ∘SL b + (⇑G ∘ ⇑b) x • fderiv ℝ (⇑f) (a x) ∘SL a
  simp only [e, d]
  --> ⊢ RD fun x => ((⇑f ∘ ⇑a) x • fderiv ℝ (⇑G) (b x) ∘SL b + (⇑G ∘ ⇑b) x • fderiv ℝ (⇑f) (a x) ∘SL a) v
  simpa [mul_comm] using (f.rd.mul2 (hG.2 (b v)) a.continuous b.continuous hn).add
    ((hf.2 (a v)).mul2 G.rd a.continuous b.continuous hn)
lemma sm_pr {n} (f : Fin n → D1) (h : ∀ i, f i ∈ Sm) : pr f ∈ Sm := by
  induction n with
  | zero =>
    --> f : Fin 0 → D1;  h : ∀ (i : Fin 0), f i ∈ Sm
    have e : ⇑(pr f) = fun _ => 1 := rfl
    --> e : ⇑(pr f) = fun x => 1
    exact ⟨by rw [e]; exact contDiff_const, fun v => by rw [e]; /-> v : Cf 0  ⊢ RD fun x => (fderiv ℝ (fun x => 1) x) v -/ simpa using RD.zero⟩
  --> ih : ∀ (f : Fin n → D1), (∀ (i : Fin n), f i ∈ Sm) → pr f ∈ Sm;  f : Fin (n + 1) → D1
  --> h : ∀ (i : Fin (n + 1)), f i ∈ Sm
  | succ n ih => exact sm_ins (h 0) (ih _ fun i => h _)
lemma int_form {E ι : Type} [NormedAddCommGroup E] [NormedSpace ℝ E] [MeasureSpace E] [Nice E] {n}
    (B : D E →ₗ⋆[ℂ] D E →ₗ[ℂ] ℂ) (s : Finset ι) (f : ι → D E) (G : ι → DN n) (h : ∀ i j, (⟪G i, G j⟫_ℂ).im = 0) :
    ∫ z, (B (∑ i ∈ s, G i z • f i) (∑ i ∈ s, G i z • f i)).re = GQ s (fun i j => (B (f i) (f j)).re) G := by
  have I (i j) (_ : j ∈ s) := ((G i).rd.cj.mul (G j).rd).int.mul_const (B (f i) (f j))
  --> I : ∀ (i j : ι), j ∈ s → Integrable (fun x => (starRingEnd ℂ) ((G i) x) * (G j) x * (B (f i)) (f j)) volume
  have J (i) (_ : i ∈ s) := integrable_finset_sum s (I i)
  --> J : ∀ i ∈ s, Integrable (fun a => ∑ i_1 ∈ s, (starRingEnd ℂ) ((G i) a) * (G i_1) a * (B (f i)) (f i_1)) volume
  simp only [B_sum]
  --> ⊢ ∫ (z : Cf n), (∑ i ∈ s, ∑ j ∈ s, (starRingEnd ℂ) ((G i) z) * (G j) z * (B (f i)) (f j)).re = …
  rw [← int_re (integrable_finset_sum s J), integral_finset_sum _ J, Complex.re_sum]; scg i _
  --> i : ι;  x✝ : i ∈ s
  --> ⊢ (∫ (a : Cf n), ∑ i_1 ∈ s, (starRingEnd ℂ) ((G i) a) * (G i_1) a * (B (f i)) (f i_1)).re = ∑ j ∈ s, (fun i j => ((B (f i)) (f j)).re) i j * (⟪G i, G j⟫_ℂ).re
  rw [integral_finset_sum _ (I i), Complex.re_sum]; scg j _
  --> j : ι;  x✝ : j ∈ s  ⊢ (∫ (a : Cf n), (starRingEnd ℂ) ((G i) a) * (G j) a * (B (f i)) (f j)).re = …
  rw [integral_mul_const, ← ip_def, Complex.mul_re, h]; /-> ⊢ (⟪G i, G j⟫_ℂ).re * ((B (f i)) (f j)).re - 0 * ((B (f i)) (f j)).im = … -/ ring
def VU (φ : ℕ → D1) (_ : ℕ) (p r : ℕ × ℕ) : ℝ := (W 0 (ten (φ p.1) (φ p.2)) (ten (φ r.1) (φ r.2))).re +
  (if p.2 = r.2 then (HO (φ p.1) (φ r.1)).re / 4 else 0) + if p.1 = r.1 then (HO (φ p.2) (φ r.2)).re / 4 else 0
lemma sm_io {φ : ℕ → D1} (hs : ∀ p, φ p ∈ Sm) (M) (c : (Fin 5 → ℕ) → ℂ) : io φ M c ∈ Sm :=
  sum_mem fun I _ => Sm.smul_mem _ (sm_pr _ fun _ => hs _)
lemma En_io {φ M} (h : ON (range M) φ) (hs : ∀ p, φ p ∈ Sm) (c : (Fin 5 → ℕ) → ℝ) :
    En (io φ M fun I => c I) = ∑ I ∈ BX 5 M, c I * sg (VU φ) M c I + eNuc * ‖io φ M fun I => c I‖ ^ 2 := by
  have im {n} (a b : (Fin n → ℕ) → ℝ) : (⟪io φ M fun I => a I, io φ M fun I => b I⟫_ℂ).im = 0 := by
    rw [io, io, (h.pp n).gram]; /-> ⊢ (∑ j ∈ BX n M, ⟪↑(a j), ↑(b j)⟫_ℂ).im = 0 -/ simp
  have a (c : (Fin 5 → ℕ) → ℝ) : H0 (io φ M fun I => c I) =
      GQ (range M) (fun p r => (HO (φ p) (φ r)).re) fun p => cn (φ p) (io φ M fun I => c I) := by
    rw [GQ_congr (fun _ _ _ _ => rfl) fun p hp => cn_io h hp _, ← int_form _ _ _ _ fun _ _ => im _ _, H0]
    --> ⊢ ∫ (z : Cf 4), ((HO ((sl z) (spl (io φ M fun I => ↑(c I))))) ((sl z) (spl (io φ M fun I => ↑(c I))))).re = ∫ (z : Cf 4), ((HO (∑ i ∈ range M, (io φ M fun I => ↑(c (Fin.cons i I))) z • φ i)) (∑ i ∈ range M, (io φ M fun I => ↑(c (Fin.cons i I))) z • φ i)).re
    have e (z) : sl z (spl (io φ M fun I => c I)) = ∑ p ∈ range M, io φ M (fun I => c (Fin.cons p I)) z • φ p := by
      rw [io, sum_BX]
      --> ⊢ (sl z) (spl (∑ p ∈ range M, ∑ I ∈ BX 4 M, ↑(c (Fin.cons p I)) • pp φ (Fin.cons p I))) = …
      simp only [io, map_sum, map_smul, pp_cons, spl_ins, sl_ten, D.sum_apply, D.smul_apply, sum_smul, mul_smul]
    simp only [e]
  have b (c : (Fin 5 → ℕ) → ℝ) : V01 (io φ M fun I => c I) = GQ (R2 M)
      (fun p r => (W 0 (ten (φ p.1) (φ p.2)) (ten (φ r.1) (φ r.2))).re)
      fun p => cn (φ p.2) (cn (φ p.1) (io φ M fun I => c I)) := by
    rw [GQ_congr (fun _ _ _ _ => rfl) fun p hp => by rw [cn_io h (mem_product.1 hp).1, cn_io h (mem_product.1 hp).2],
      ← int_form (W 0) _ (fun p : ℕ × ℕ => ten (φ p.1) (φ p.2)) _ fun _ _ => im _ _, V01]
    --> ⊢ ∫ (z : Cf 3), (((W 0) ((sl z) (spl2 (io φ M fun I => ↑(c I))))) ((sl z) (spl2 (io φ M fun I => ↑(c I))))).re = ∫ (z : Cf 3), (((W 0) (∑ i ∈ R2 M, (io φ M fun I => ↑(c (Fin.cons i.1 (Fin.cons i.2 I)))) z • (ten (φ i.1)) (φ i.2))) (∑ i ∈ R2 M, (io φ M fun I => ↑(c (Fin.cons i.1 (Fin.cons i.2 I)))) z • (ten (φ i.1)) (φ i.2))).re
    have s (f g) (G : DN 3) : spl2 (ins f (ins g G)) = ten (ten f g) G := by ext; /-> x✝ : (Space × Space) × Cf 3  ⊢ (spl2 ((ins f) ((ins g) G))) x✝ = ((ten ((ten f) g)) G) x✝ -/ simp [mul_assoc]
    have e (z) : sl z (spl2 (io φ M fun I => c I)) =
        ∑ p ∈ R2 M, io φ M (fun I => c (Fin.cons p.1 (Fin.cons p.2 I))) z • ten (φ p.1) (φ p.2) := by
      simp only [io, sum_BX (n := 4), sum_BX (n := 3), sum_product, map_sum, map_smul, pp_cons, s, sl_ten,
        D.sum_apply, D.smul_apply, sum_smul, mul_smul]
    simp only [e]
  have m := m12_io h (fun I => c I) (fun p r => (HO (φ p) (φ r)).re)
    fun p r => (W 0 (ten (φ p.1) (φ p.2)) (ten (φ r.1) (φ r.2))).re
  --> m : ((5 * m1 φ M (io φ M fun I => ↑(c I)) fun p r => ((HO (φ p)) (φ r)).re) + 10 * m2 φ M (io φ M fun I => ↑(c I)) fun p r => (((W 0) ((ten (φ p.1)) (φ p.2))) ((ten (φ r.1)) (φ r.2))).re) = 10 * m2 φ M (io φ M fun I => ↑(c I)) fun p r => ((((W 0) ((ten (φ p.1)) (φ p.2))) ((ten (φ r.1)) (φ r.2))).re + if p.2 = r.2 then ((HO (φ p.1)) (φ r.1)).re / 4 else 0) + if p.1 = r.1 then ((HO (φ p.2)) (φ r.2)).re / 4 else 0
  conv_rhs at m => rw [m2_io h]
  --> m : … = 10 * av fun π => ∑ R ∈ BX 3 M, GQ (R2 M) (fun p r => …) fun p => ↑(c (c2 p R ∘ ⇑(Equiv.symm π)))
  rw [En_eq (sm_io hs _ _), sg_sum]
  --> ⊢ ((5 * av fun π => H0 ((pm π) (io φ M fun I => ↑(c I)))) + 10 * av fun π => V01 ((pm π) (io φ M fun I => ↑(c I)))) + eNuc * ‖io φ M fun I => ↑(c I)‖ ^ 2 = (10 * av fun π => ∑ R ∈ BX 3 M, ∑ p ∈ R2 M, ∑ r ∈ R2 M, c (c2 p R ∘ ⇑(Equiv.symm π)) * VU φ (vl R) p r * c (c2 r R ∘ ⇑(Equiv.symm π))) + eNuc * ‖io φ M fun I => ↑(c I)‖ ^ 2
  simp only [GQ_reim, Complex.ofReal_re, Complex.ofReal_im, mul_zero, sum_const_zero, add_zero, m1, m2, pm_io] at m
  simp only [pm_io, a, b, VU]; rw [m]

def Adm (ψ : Cf 5 → ℝ) : Prop := ContDiff ℝ (⊤ : ℕ∞) ψ ∧ HasCompactSupport ψ ∧ Pauli 3 ψ
abbrev mol := molecule 5 3 nuclei
lemma adm_link {ψ} (h : Adm ψ) : (Integrable fun x => kinetic mol.mass ψ x + mol.potential x * ψ x ^ 2) ∧
    (Integrable fun x => ψ x ^ 2) ∧
    ∃ F : DN 5, F ∈ Sm ∧ Anti F ∧ ‖F‖ ^ 2 = ∫ x, ψ x ^ 2 ∧ En F = mol.energy ψ := by
  have c1 := Complex.ofRealCLM.contDiff.comp h.1
  --> c1 : ContDiff ℝ (↑⊤) (⇑Complex.ofRealCLM ∘ ψ)
  have c2 := h.2.1.comp_left (g := Complex.ofRealCLM) rfl
  --> c2 : HasCompactSupport (⇑Complex.ofRealCLM ∘ ψ)
  let F : DN 5 := ⟨_, .of_cs c1.continuous c2⟩
  have hF : F ∈ Sm := ⟨c1, fun v => .of_cs ((c1.continuous_fderiv (by simp)).clm_apply continuous_const)
    (c2.fderiv_apply ℝ v)⟩
  have n (x) : ψ x ^ 2 = ‖F x‖ ^ 2 := by change _ = ‖(ψ x : ℂ)‖ ^ 2; /-> ⊢ ψ x ^ 2 = ‖↑(ψ x)‖ ^ 2 -/ simp
  have k (x) : kinetic mol.mass ψ x = 1 / 2 * ∑ i, ∑ c, ‖dv (Pi.single i (ev c)) F x‖ ^ 2 := by
    have d : fderiv ℝ F x = _ := (Complex.ofRealCLM.hasFDerivAt.comp x (h.1.differentiable (by simp) x).hasFDerivAt).fderiv
    --> d : fderiv ℝ (⇑F) x = Complex.ofRealCLM ∘SL fderiv ℝ ψ x
    simp only [kinetic, mul_sum, dv_apply hF, d]; scg i _; scg c _; simp [molecule, ev]; /-> i : Fin 5;  x✝¹ : i ∈ univ;  c : Fin 3;  x✝ : c ∈ univ  ⊢ (fderiv ℝ ψ x) (Pi.single i (EuclideanSpace.single c 1)) ^ 2 / 2 = 2⁻¹ * (fderiv ℝ ψ x) (Pi.single i (EuclideanSpace.single c 1)) ^ 2 -/ ring
  have I (i c) (_ : c ∈ univ) := (dv (Pi.single i (ev c)) F).rd.int_sq
  --> I : ∀ (i : Fin 5), ∀ c ∈ univ, Integrable (fun x => ‖((dv (Pi.single i (ev c))) F) x‖ ^ 2) volume
  have J (i) (_ : i ∈ univ) := integrable_finset_sum _ (I i)
  --> J : ∀ i ∈ univ, Integrable (fun a => ∑ i_1, ‖((dv (Pi.single i (ev i_1))) F) a‖ ^ 2) volume
  have K := (integrable_finset_sum _ J).const_mul (1 / 2)
  --> K : Integrable (fun x => 1 / 2 * ∑ i, ∑ i_1, ‖((dv (Pi.single i (ev i_1))) F) x‖ ^ 2) volume
  simp only [Particles.energy, n, k, show mol.potential = pot from rfl]
  --> ⊢ Integrable (fun x => 1 / 2 * ∑ i, ∑ c, ‖((dv (Pi.single i (ev c))) F) x‖ ^ 2 + pot x * ‖F x‖ ^ 2) volume ∧ Integrable (fun x => ‖F x‖ ^ 2) volume ∧ ∃ F_1 ∈ Sm, Anti F_1 ∧ ‖F_1‖ ^ 2 = ∫ (x : Cf 5), ‖F x‖ ^ 2 ∧ En F_1 = ∫ (x : Fin 5 → Space), 1 / 2 * ∑ i, ∑ c, ‖((dv (Pi.single i (ev c))) F) x‖ ^ 2 + pot x * ‖F x‖ ^ 2
  refine ⟨K.add (tame_pot.sq F.rd), F.rd.int_sq, F, hF, fun i j ij e => D.ext fun x => ?_, nsq F, ?_⟩
  --> i j : Fin 5;  ij : i ≠ j;  e : ↑i < 3 ↔ ↑j < 3;  x : Cf 5  ⊢ ((pm (swap i j)) F) x = (-F) x
  · change (ψ (x ∘ (swap i j).symm) : ℂ) = -(ψ x : ℂ); rw [symm_swap, h.2.2 i j ij e, Complex.ofReal_neg]
  --> ⊢ En F = ∫ (x : Fin 5 → Space), 1 / 2 * ∑ i, ∑ c, ‖((dv (Pi.single i (ev c))) F) x‖ ^ 2 + pot x * ‖F x‖ ^ 2
  · rw [integral_add K (tame_pot.sq F.rd), integral_const_mul, integral_finset_sum _ J, En]
    --> ⊢ 1 / 2 * ∑ i, ∑ c, ‖(dv (Pi.single i (ev c))) F‖ ^ 2 + ∫ (x : Cf 5), pot x * ‖F x‖ ^ 2 = (1 / 2 * ∑ i, ∫ (a : Fin 5 → Space), ∑ i_1, ‖((dv (Pi.single i (ev i_1))) F) a‖ ^ 2) + ∫ (a : Fin 5 → Space), pot a * ‖F a‖ ^ 2
    simp only [integral_finset_sum _ (I _), nsq]

lemma cutoff {F : DN 5} (hF : F ∈ Sm) (hA : Anti F) {E : ℝ} (h : En F < E * ‖F‖ ^ 2) :
    ∃ ψ, Adm ψ ∧ mol.energy ψ < E * ∫ x, ψ x ^ 2 := by
  obtain ⟨b, b1, b2, b0⟩ : ∃ b : ℝ → ℝ, ContDiff ℝ (⊤ : ℕ∞) b ∧ HasCompactSupport b ∧ b 0 = 1 :=
    let b : ContDiffBump (0 : ℝ) := default
    ⟨b, b.contDiff, b.hasCompactSupport, b.one_of_mem_closedBall (Metric.mem_closedBall_self b.rIn_pos.le)⟩
  have bc := b1.continuous; have bc' := b1.continuous_deriv (by simp)
  --> bc : Continuous b;  bc' : Continuous (deriv b)
  obtain ⟨B, hB⟩ := b2.exists_bound_of_continuous bc
  --> B : ℝ;  hB : ∀ (x : ℝ), ‖b x‖ ≤ B
  obtain ⟨B', hB'⟩ := b2.deriv.exists_bound_of_continuous bc'
  --> B' : ℝ;  hB' : ∀ (x : ℝ), ‖deriv b x‖ ≤ B'
  have B0 := (norm_nonneg _).trans (hB 0); have B0' := (norm_nonneg _).trans (hB' 0)
  --> B0 : 0 ≤ B;  B0' : 0 ≤ B'
  let N (x : Cf 5) := ∑ i, ‖x i‖ ^ 2
  have N1 : ContDiff ℝ (⊤ : ℕ∞) N := ContDiff.sum fun i _ => (contDiff_apply ℝ Space i).norm_sq ℝ
  have Nc := N1.continuous
  --> Nc : Continuous N
  let Y (v : Cf 5) : DN 5 := ∑ i, ⟨fun x => (2 * ⟪x i, v i⟫_ℝ : ℝ) * F x, F.rd.pmul (by fun_prop) (2 * ‖v i‖) 1 fun x => by
    --> v : Cf 5;  i : Fin 5;  x : Cf 5  ⊢ ‖↑(2 * ⟪x i, v i⟫_ℝ)‖ ≤ 2 * ‖v i‖ * (1 + ‖x‖) ^ 1
    rw [Complex.norm_real, norm_mul, Real.norm_ofNat]
    --> ⊢ 2 * ‖⟪x i, v i⟫_ℝ‖ ≤ 2 * ‖v i‖ * (1 + ‖x‖) ^ 1
    nlinarith [norm_inner_le_norm (𝕜 := ℝ) (x i) (v i), norm_le_pi_norm x i, norm_nonneg (v i)]⟩
  let ψ (z : ℂ) (t : ℝ) (x : Cf 5) := b (t * N x) * (z * F x).re
  have sm (z t) : ContDiff ℝ (⊤ : ℕ∞) (ψ z t) :=
    (b1.comp (contDiff_const.mul N1)).mul (Complex.reCLM.contDiff.comp (contDiff_const.mul hF.1))
  have d (z t x v) : fderiv ℝ (ψ z t) x v = (z * (b (t * N x) * dv v F x + t * deriv b (t * N x) * Y v x)).re := by
    have n : HasDerivAt (fun s : ℝ => N (x + s • v)) _ 0 := HasDerivAt.fun_sum fun i _ =>
      (((hasDerivAt_id' (0 : ℝ)).smul_const (v i)).const_add (x i)).norm_sq
    --> n : HasDerivAt (fun s => N (x + s • v)) (∑ i, 2 * ⟪x i + 0 • v i, 1 • v i⟫_ℝ) 0
    rw [(fd_line ((sm z t).differentiable (by simp)) x v).unique
      (((b1.differentiable (by simp) _).hasDerivAt.comp 0 (n.const_mul t)).mul
        (Complex.reCLM.hasFDerivAt.comp_hasDerivAt 0 ((fd_line (sm_diff hF) x v).const_mul z))), dv_apply hF]
    --> ⊢ deriv b (t * N (x + 0 • v)) * (t * ∑ i, 2 * ⟪x i + 0 • v i, 1 • v i⟫_ℝ) * (z * F (x + 0 • v)).re + (b ∘ fun y => t * N (x + y • v)) 0 * Complex.reCLM (z * (fderiv ℝ (⇑F) x) v) = (z * (↑(b (t * N x)) * (fderiv ℝ (⇑F) x) v + ↑t * ↑(deriv b (t * N x)) * (Y v) x)).re
    simp only [Y, D.sum_apply, D.mk_apply, ← sum_mul, ← Complex.ofReal_sum, zero_smul, one_smul, add_zero]
    --> ⊢ deriv b (t * N x) * (t * ∑ x_1, 2 * ⟪x x_1, v x_1⟫_ℝ) * (z * F x).re + … = (z * (… + ↑t * ↑(deriv b (t * N x)) * (↑(∑ i, 2 * ⟪x i, v i⟫_ℝ) * F x))).re
    generalize ∑ i, 2 * ⟪x i, v i⟫_ℝ = r; simp; /-> r : ℝ  ⊢ deriv b (t * N x) * (t * r) * (z.re * (F x).re - z.im * (F x).im) + b (t * N x) * (z.re * ((fderiv ℝ (⇑F) x) v).re - z.im * ((fderiv ℝ (⇑F) x) v).im) = z.re * (b (t * N x) * ((fderiv ℝ (⇑F) x) v).re + t * deriv b (t * N x) * (r * (F x).re)) - z.im * (b (t * N x) * ((fderiv ℝ (⇑F) x) v).im + t * deriv b (t * N x) * (r * (F x).im)) -/ ring
  clear_value Y
  let G (t : ℝ) (x : Cf 5) := 1 / 2 * ∑ i, ∑ c, ‖b (t * N x) * dv (Pi.single i (ev c)) F x +
    t * deriv b (t * N x) * Y (Pi.single i (ev c)) x‖ ^ 2 + b (t * N x) ^ 2 * (pot x * ‖F x‖ ^ 2 - E * ‖F x‖ ^ 2)
  have iP : Integrable fun x => pot x * ‖F x‖ ^ 2 - E * ‖F x‖ ^ 2 := (tame_pot.sq F.rd).sub (F.rd.int_sq.const_mul E)
  have cont : ContinuousAt (fun t => ∫ x, G t x) 0 := by
    refine continuousAt_of_dominated (bound := fun x => 1 / 2 * ∑ i, ∑ c, 2 * (B ^ 2 * ‖dv (Pi.single i (ev c)) F x‖ ^ 2 +
      B' ^ 2 * ‖Y (Pi.single i (ev c)) x‖ ^ 2) + B ^ 2 * ‖pot x * ‖F x‖ ^ 2 - E * ‖F x‖ ^ 2‖)
      (.of_forall fun t => (Continuous.aestronglyMeasurable (by fun_prop)).add
        ((Continuous.aestronglyMeasurable (by fun_prop)).mul iP.1)) ?_
      (((integrable_finset_sum _ fun i _ => integrable_finset_sum _ fun c _ =>
        (((D.rd _).int_sq.const_mul _).add ((D.rd _).int_sq.const_mul _)).const_mul _).const_mul _).add (iP.norm.const_mul _))
      (.of_forall fun x => Continuous.continuousAt (by simp only [G]; /-> x : Cf 5  ⊢ Continuous fun x_1 => 1 / 2 * ∑ i, ∑ c, ‖↑(b (x_1 * N x)) * ((dv (Pi.single i (ev c))) F) x + ↑x_1 * ↑(deriv b (x_1 * N x)) * (Y (Pi.single i (ev c))) x‖ ^ 2 + b (x_1 * N x) ^ 2 * (pot x * ‖F x‖ ^ 2 - E * ‖F x‖ ^ 2) -/ fun_prop))
    --> ⊢ ∀ᶠ (x : ℝ) in nhds 0, ∀ᵐ (a : Cf 5), ‖G x a‖ ≤ 1 / 2 * ∑ i, ∑ c, 2 * (B ^ 2 * ‖((dv (Pi.single i (ev c))) F) a‖ ^ 2 + B' ^ 2 * ‖(Y (Pi.single i (ev c))) a‖ ^ 2) + B ^ 2 * ‖pot a * ‖F a‖ ^ 2 - E * ‖F a‖ ^ 2‖
    filter_upwards [Metric.closedBall_mem_nhds 0 one_pos] with t ht
    --> t : ℝ;  ht : t ∈ Metric.closedBall 0 1  ⊢ ∀ᵐ (a : Cf 5), ‖G t a‖ ≤ …
    rw [mem_closedBall_zero_iff] at ht
    --> ht : ‖t‖ ≤ 1
    refine .of_forall fun x => norm_add_le_of_le ?_ (by rw [norm_mul, norm_pow]; gcongr; /-> x : Cf 5  ⊢ ‖b (t * N x)‖ ≤ B -/ apply hB)
    --> x : Cf 5
    --> ⊢ ‖1 / 2 * ∑ i, ∑ c, ‖↑(b (t * N x)) * ((dv (Pi.single i (ev c))) F) x + ↑t * ↑(deriv b (t * N x)) * (Y (Pi.single i (ev c))) x‖ ^ 2‖ ≤ 1 / 2 * ∑ i, ∑ c, 2 * (B ^ 2 * ‖((dv (Pi.single i (ev c))) F) x‖ ^ 2 + B' ^ 2 * ‖(Y (Pi.single i (ev c))) x‖ ^ 2)
    rw [Real.norm_of_nonneg (by positivity)]; gcongr with i _ c _
    --> i : Fin 5;  a✝¹ : i ∈ univ;  c : Fin 3;  a✝ : c ∈ univ
    --> ⊢ ‖↑(b (t * N x)) * ((dv (Pi.single i (ev c))) F) x + ↑t * ↑(deriv b (t * N x)) * (Y (Pi.single i (ev c))) x‖ ^ 2 ≤ 2 * (B ^ 2 * ‖((dv (Pi.single i (ev c))) F) x‖ ^ 2 + B' ^ 2 * ‖(Y (Pi.single i (ev c))) x‖ ^ 2)
    simp only [← mul_pow]; refine le_trans ?_ add_sq_le
    --> ⊢ … ≤ (B * ‖((dv (Pi.single i (ev c))) F) x‖ + B' * ‖(Y (Pi.single i (ev c))) x‖) ^ 2
    refine pow_le_pow_left₀ (norm_nonneg _) (norm_add_le_of_le ?_ ?_) 2 <;> simp only [norm_mul, Complex.norm_real]
    --> ⊢ ‖b (t * N x)‖ * ‖((dv (Pi.single i (ev c))) F) x‖ ≤ B * ‖((dv (Pi.single i (ev c))) F) x‖
    · grw [hB]
    --> ⊢ ‖t‖ * ‖deriv b (t * N x)‖ * ‖(Y (Pi.single i (ev c))) x‖ ≤ B' * ‖(Y (Pi.single i (ev c))) x‖
    · grw [hB', ht, one_mul]
  have neg : ∫ x, G 0 x < 0 := by
    have I (i c) (_ : c ∈ univ) := (dv (Pi.single i (ev c)) F).rd.int_sq
    --> I : ∀ (i : Fin 5), ∀ c ∈ univ, Integrable (fun x => ‖((dv (Pi.single i (ev c))) F) x‖ ^ 2) volume
    have J (i) (_ : i ∈ univ) := integrable_finset_sum _ (I i)
    --> J : ∀ i ∈ univ, Integrable (fun a => ∑ i_1, ‖((dv (Pi.single i (ev i_1))) F) a‖ ^ 2) volume
    simp only [G, zero_mul, b0, Complex.ofReal_zero, Complex.ofReal_one, one_mul, add_zero, one_pow]
    --> ⊢ ∫ (x : Cf 5), 1 / 2 * ∑ x_1, ∑ x_2, ‖((dv (Pi.single x_1 (ev x_2))) F) x‖ ^ 2 + (pot x * ‖F x‖ ^ 2 - E * ‖F x‖ ^ 2) < 0
    rw [integral_add ((integrable_finset_sum _ J).const_mul _) iP, integral_sub (tame_pot.sq F.rd) (F.rd.int_sq.const_mul E),
      integral_const_mul, integral_const_mul, integral_finset_sum _ J]
    --> ⊢ (1 / 2 * ∑ i, ∫ (a : Fin 5 → Space), ∑ i_1, ‖((dv (Pi.single i (ev i_1))) F) a‖ ^ 2) + ((∫ (a : Cf 5), pot a * ‖F a‖ ^ 2) - E * ∫ (a : Cf 5), ‖F a‖ ^ 2) < 0
    simp only [integral_finset_sum _ (I _), ← nsq]; unfold En at h; /-> h : 1 / 2 * ∑ i, ∑ c, ‖(dv (Pi.single i (ev c))) F‖ ^ 2 + ∫ (x : Cf 5), pot x * ‖F x‖ ^ 2 < E * ‖F‖ ^ 2  ⊢ 1 / 2 * ∑ x, ∑ x_1, ‖(dv (Pi.single x (ev x_1))) F‖ ^ 2 + ((∫ (a : Cf 5), pot a * ‖F a‖ ^ 2) - E * ‖F‖ ^ 2) < 0 -/ linarith only [h]
  obtain ⟨t, t0, ht⟩ := (cont.eventually (gt_mem_nhds neg)).exists_gt
  --> t : ℝ;  t0 : 0 < t;  ht : ∫ (x : Cf 5), G t x < 0
  have ad (z) : Adm (ψ z t) := by
    refine ⟨sm z t, ?_, fun i j ij e x => ?_⟩
    --> ⊢ HasCompactSupport (ψ z t)
    · obtain ⟨R, R0, hR⟩ := b2.exists_pos_le_norm
      --> R : ℝ;  R0 : 0 < R;  hR : ∀ (x : ℝ), R ≤ ‖x‖ → b x = 0
      refine HasCompactSupport.intro (isCompact_closedBall 0 √(R / t)) fun x hx => mul_eq_zero_of_left (hR _ ?_) _
      --> x : Cf 5;  hx : x ∉ Metric.closedBall 0 √(R / t)  ⊢ R ≤ ‖t * N x‖
      rw [mem_closedBall_zero_iff, pi_norm_le_iff_of_nonneg (Real.sqrt_nonneg _)] at hx
      --> hx : ¬∀ (i : Fin 5), ‖x i‖ ≤ √(R / t)
      push Not at hx; obtain ⟨i, hi⟩ := hx
      --> i : Fin 5;  hi : √(R / t) < ‖x i‖
      exact ((div_le_iff₀' t0).1 ((Real.lt_sq_of_sqrt_lt hi).le.trans
        (single_le_sum (f := fun i => ‖x i‖ ^ 2) (fun _ _ => sq_nonneg _) (mem_univ i)))).trans (le_abs_self _)
    --> i j : Fin 5;  ij : i ≠ j;  e : ↑i < 3 ↔ ↑j < 3;  x : Fin 5 → Space
    --> ⊢ ψ z t (x ∘ ⇑(swap i j)) = -ψ z t x
    · have a : F (x ∘ swap i j) = -F x := congrArg (· x) (hA i j ij e)
      have n : N (x ∘ swap i j) = N x := Equiv.sum_comp (swap i j) fun i => ‖x i‖ ^ 2
      simp only [ψ, a, n, mul_neg, Complex.neg_re]
  by_contra! no
  --> no : ∀ (ψ : Cf 5 → ℝ), Adm ψ → E * ∫ (x : Cf 5), ψ x ^ 2 ≤ mol.energy ψ  ⊢ False
  have p (z) : (Integrable fun x => kinetic mol.mass (ψ z t) x + mol.potential x * ψ z t x ^ 2 - E * ψ z t x ^ 2) ∧
      0 ≤ ∫ x, (kinetic mol.mass (ψ z t) x + mol.potential x * ψ z t x ^ 2 - E * ψ z t x ^ 2) := by
    obtain ⟨i1, i2, -⟩ := adm_link (ad z)
    --> i1 : Integrable (fun x => kinetic mol.mass (ψ z t) x + mol.potential x * ψ z t x ^ 2) volume
    --> i2 : Integrable (fun x => ψ z t x ^ 2) volume
    refine ⟨i1.sub (i2.const_mul E), ?_⟩
    --> ⊢ 0 ≤ ∫ (x : Fin 5 → Space), kinetic mol.mass (ψ z t) x + mol.potential x * ψ z t x ^ 2 - E * ψ z t x ^ 2
    rw [integral_sub i1 (i2.const_mul E), integral_const_mul, sub_nonneg]; /-> ⊢ E * ∫ (a : Fin 5 → Space), ψ z t a ^ 2 ≤ ∫ (a : Fin 5 → Space), kinetic mol.mass (ψ z t) a + mol.potential a * ψ z t a ^ 2 -/ exact no _ (ad z)
  refine ht.not_ge ((add_nonneg (p 1).2 (p Complex.I).2).trans (le_of_eq ?_))
  --> ⊢ (∫ (x : Fin 5 → Space), kinetic mol.mass (ψ 1 t) x + mol.potential x * ψ 1 t x ^ 2 - E * ψ 1 t x ^ 2) + ∫ (x : Fin 5 → Space), kinetic mol.mass (ψ Complex.I t) x + mol.potential x * ψ Complex.I t x ^ 2 - E * ψ Complex.I t x ^ 2 = ∫ (x : Cf 5), G t x
  rw [← integral_add (p _).1 (p _).1]; congr 1; ext x
  --> x : Fin 5 → Space  ⊢ … + (… - E * ψ Complex.I t x ^ 2) = G t x
  have e (z : ℂ) : ‖z‖ ^ 2 = (1 * z).re ^ 2 + (Complex.I * z).re ^ 2 := by
    simp [Complex.sq_norm, Complex.normSq_apply]; ring
  simp only [kinetic, d, G, e, sum_add_distrib, show mol.potential = pot from rfl, show ∀ i, mol.mass i = 1 from fun _ => rfl, ← sum_div]
  simp only [ψ, ev]; ring
lemma two_sided {L E : ℝ} (hL : ∀ F : DN 5, F ∈ Sm → Anti F → L * ‖F‖ ^ 2 ≤ En F)
    {F : DN 5} (hF : F ∈ Sm) (hA : Anti F) (h : En F < E * ‖F‖ ^ 2) : L ≤ quantity ∧ quantity < E := by
  have lo {ψ} (h : Adm ψ) : L * ∫ x, ψ x ^ 2 ≤ mol.energy ψ := by
    obtain ⟨-, -, F, a, b, c, d⟩ := adm_link h; rw [← c, ← d]; /-> hF : F✝ ∈ Sm;  hA : Anti F✝;  h✝ : En F✝ < E * ‖F✝‖ ^ 2;  a : F ∈ Sm;  b : Anti F;  c : ‖F‖ ^ 2 = ∫ (x : Cf 5), ψ x ^ 2;  d : En F = mol.energy ψ  ⊢ L * ‖F‖ ^ 2 ≤ En F -/ exact hL F a b
  have lb : ∀ e ∈ mol.energy '' {ψ | mol.IsState ψ}, L ≤ e := by
    rintro _ ⟨ψ, ⟨a, b, c, d⟩, rfl⟩; have := lo ⟨a, b, c⟩; /-> ψ : (Fin 5 → Space) → ℝ;  a : ContDiff ℝ (↑⊤) ψ;  b : HasCompactSupport ψ;  c : mol.Allowed ψ;  d : ∫ (x : Fin 5 → Space), ψ x ^ 2 = 1;  this : L * ∫ (x : Cf 5), ψ x ^ 2 ≤ mol.energy ψ  ⊢ L ≤ mol.energy ψ -/ rwa [d, mul_one] at this
  obtain ⟨ψ, a, lt⟩ := cutoff hF hA h
  --> ψ : Cf 5 → ℝ;  a : Adm ψ;  lt : mol.energy ψ < E * ∫ (x : Cf 5), ψ x ^ 2
  have n : 0 < ∫ x, ψ x ^ 2 := (integral_nonneg fun _ => sq_nonneg _).lt_of_ne fun e => by
    --> e : 0 = ∫ (x : Cf 5), ψ x ^ 2  ⊢ False
    have := lo a; rw [← e] at this lt; /-> lt : mol.energy ψ < E * 0;  this : L * 0 ≤ mol.energy ψ -/ linarith
  obtain ⟨c, hc⟩ : ∃ c : ℝ, c ^ 2 = (∫ x, ψ x ^ 2)⁻¹ := ⟨_, Real.sq_sqrt (inv_pos.2 n).le⟩
  have m : c ^ 2 * mol.energy ψ ∈ mol.energy '' {ψ | mol.IsState ψ} := by
    refine ⟨fun x => c * ψ x, ⟨contDiff_const.mul a.1, a.2.1.mul_left, fun i j ij e x => by
      --> i j : Fin 5;  ij : i ≠ j;  e : ↑i < 3 ↔ ↑j < 3;  x : Fin 5 → Space
      --> ⊢ (fun x => c * ψ x) (x ∘ ⇑(swap i j)) = -(fun x => c * ψ x) x
      simp only [a.2.2 i j ij e, mul_neg], by simp only [mul_pow, integral_const_mul, hc, inv_mul_cancel₀ n.ne']⟩, ?_⟩
    --> ⊢ (mol.energy fun x => c * ψ x) = c ^ 2 * mol.energy ψ
    simp only [Particles.energy, ← integral_const_mul, kinetic, fderiv_const_mul (a.1.differentiable (by simp) _)]
    --> ⊢ ∫ (x : Fin 5 → Space), ∑ x_1, ∑ x_2, (c • fderiv ℝ ψ x) (Pi.single x_1 (EuclideanSpace.single x_2 1)) ^ 2 / (2 * mol.mass x_1) + mol.potential x * (c * ψ x) ^ 2 = ∫ (a : Fin 5 → Space), c ^ 2 * (∑ i, ∑ k, (fderiv ℝ ψ a) (Pi.single i (EuclideanSpace.single k 1)) ^ 2 / (2 * mol.mass i) + mol.potential a * ψ a ^ 2)
    congr 1; ext x; simp [mul_pow, mul_div_assoc, ← mul_sum]; /-> x : Fin 5 → Space  ⊢ c ^ 2 * ∑ i, ∑ i_1, (fderiv ℝ ψ x) (Pi.single i (EuclideanSpace.single i_1 1)) ^ 2 / (2 * mol.mass i) + mol.potential x * (c ^ 2 * ψ x ^ 2) = c ^ 2 * (∑ i, ∑ k, (fderiv ℝ ψ x) … ^ 2 / (2 * mol.mass i) + mol.potential x * ψ x ^ 2) -/ ring
  exact ⟨le_csInf ⟨_, m⟩ lb, (csInf_le ⟨L, lb⟩ m).trans_lt (by rwa [hc, inv_mul_lt_iff₀' n])⟩

variable [FF]
lemma raw1 {a b c d e} (h : raw 1 a b c d e ≠ 33554432) :
    ∃ i < nD, det i 0 = a ∧ det i 1 = b ∧ det i 2 = c ∧ det i 3 = d ∧ det i 4 = e := by
  rw [raw, if_neg one_ne_zero] at h; split_ifs at h with e; /-> e : hix a b c d e✝ < nD ∧ det (hix a b c d e✝) 0 = a ∧ det (hix a b c d e✝) 1 = b ∧ det (hix a b c d e✝) 2 = c ∧ det (hix a b c d e✝) 3 = d ∧ det (hix a b c d e✝) 4 = e✝;  h : dco (hix a b c d e✝) ≠ 33554432  ⊢ ∃ i < nD, det i 0 = a ∧ det i 1 = b ∧ det i 2 = c ∧ det i 3 = d ∧ det i 4 = e✝ -/ exacts [⟨_, e⟩, (h rfl).elim]
lemma dotU_eq (y) {p q} (a b c) (hp : p < 7 * nY) (hq : q < 7 * nY) (h : (p + q + a + b + c) % 7 = 1) :
    DT (VU (fo 0)) (7 * nY) 1 y p q a b c = dotU y p q a b c := by
  have z {a b c d e} (h : (a + b + c + d + e) % 7 ≠ 1) : vec 1 a b c d e = 0 :=
    vec_zero (· % 7 ≠ 1) (fun x => x) (fun a b c d e h => by
      --> h✝¹ : (p + q + a✝¹ + b✝¹ + c✝¹) % 7 = 1;  h✝ : (a✝ + b✝ + c✝ + d✝ + e✝) % 7 ≠ 1;  d e : ℕ
      --> h : (a + b + c + d + e) % 7 ≠ 1  ⊢ raw 1 a b c d e = 33554432
      by_contra n; obtain ⟨i, hi, e⟩ := raw1 n; have := F44 i hi; simp only [e] at this; exact h this.2.2.2.2.2.1) h
  rw [DT, sum_product]; refine sum_rc fun r hr => ?_
  --> r : ℕ;  hr : r < 7 * nY
  --> ⊢ ∑ y_1 ∈ range (7 * nY), VU (fo 0) (Numerics.val a b c) (p, q) (r, y_1) * lv 1 y a b c (r, y_1).1 (r, y_1).2 = ∑ n ∈ range nY, termU p q r (7 * n + (p + q + 6 * r) % 7) (layU y a b c r (7 * n + (p + q + 6 * r) % 7))
  rw [sum_flat]; refine sum_rc fun n hn => ?_
  --> n : ℕ;  hn : n < nY
  --> ⊢ ∑ k ∈ range 7, VU (fo 0) (Numerics.val a b c) (p, q) (r, 7 * n + k) * lv 1 y a b c (r, 7 * n + k).1 (r, 7 * n + k).2 = …
  rw [sum_eq_single_of_mem _ (mem_range.2 (mod7 (p + q + 6 * r))) fun k hk e => by
    --> k : ℕ;  hk : k ∈ range 7;  e : k ≠ (p + q + 6 * r) % 7
    --> ⊢ VU (fo 0) (Numerics.val a b c) (p, q) (r, 7 * n + k) * lv 1 y a b c (r, 7 * n + k).1 (r, 7 * n + k).2 = 0
    rw [mem_range] at hk; simp only [lv]; /-> hk : k < 7  ⊢ (… * if y = 0 then vec 1 r (7 * n + k) c a b else if y = 1 then vec 1 r a b (7 * n + k) c else vec 1 a b c r (7 * n + k)) = 0 -/ split_ifs <;> rw [z (by omega), mul_zero]]
  --> ⊢ VU (fo 0) (Numerics.val a b c) (p, q) (r, 7 * n + (p + q + 6 * r) % 7) * lv 1 y a b c (r, 7 * n + (p + q + 6 * r) % 7).1 (r, 7 * n + (p + q + 6 * r) % 7).2 = …
  have hs : 7 * n + (p + q + 6 * r) % 7 < 7 * nY := by omega
  have e : (p + q) % 7 = (r + (7 * n + (p + q + 6 * r) % 7)) % 7 := by omega
  generalize 7 * n + (p + q + 6 * r) % 7 = s at hs e
  --> s : ℕ;  hs : s < 7 * nY;  e : (p + q) % 7 = (r + s) % 7
  --> ⊢ VU (fo 0) (Numerics.val a b c) (p, q) (r, s) * lv 1 y a b c (r, s).1 (r, s).2 = termU p q r s (layU y a b c r s)
  have l : lv 1 y a b c r s = layU y a b c r s - 33554432 := by unfold lv layU; /-> ⊢ (if y = 0 then vec 1 r s c a b else if y = 1 then vec 1 r a b s c else vec 1 a b c r s) = ↑(if y = 0 then as5 1 r s c a b else if y = 1 then as5 1 r a b s c else as5 1 a b c r s) - 33554432 -/ split_ifs <;> rfl
  have o {a b} (h : a % 7 = b % 7) : (HO (fo 0 a) (fo 0 b)).re / 4 = ovh a b := by
    rw [ovh, ovf, if_pos h, ← BF_orb, fo, fo, h]; /-> ⊢ ((HO (orb 0 (b % 7) (a / 7))) (orb 0 (b % 7) (b / 7))).re / 4 = (((BF 2) (orb 0 (b % 7) (a / 7))) (orb 0 (b % 7) (b / 7))).re / 4 -/ rfl
  have v (u) : VU (fo 0) u (p, q) (r, s) = hU p q r s := by
    simp only [VU, hU]; rw [eri_eq (by omega) hp hq hr hs e, Complex.ofReal_re]
    --> ⊢ ((eri 0 p q r s + if q = s then ((HO (fo 0 p)) (fo 0 r)).re / 4 else 0) + if p = r then ((HO (fo 0 q)) (fo 0 s)).re / 4 else 0) = if p ≠ r ∧ q ≠ s then eri 0 p q r s else (eri 0 p q r s + if q = s then ovh p r else 0) + if p = r then ovh q s else 0
    split_ifs <;> first | omega | simp (disch := omega) only [o, add_zero]
  rw [v, l, termU]; /-> ⊢ hU p q r s * (↑(layU y a b c r s) - 33554432) = if layU y a b c r s = 33554432 then 0 else hU p q r s * (↑(layU y a b c r s) - 33554432) -/ split_ifs with e <;> simp [e]
theorem upper : ∃ F : DN 5, F ∈ Sm ∧ Anti F ∧ En F < eUp * ‖F‖ ^ 2 := by
  have on : ON (range (7 * nY)) (fo 0) := fun a ha b hb =>
    fo_on a (mem_range.2 (Y_lt (mem_range.1 ha))) b (mem_range.2 (Y_lt (mem_range.1 hb)))
  have sm (p) := XS_sm (fo_mem 0 p)
  --> sm : ∀ (p : ℕ), fo 0 p ∈ Sm
  refine ⟨io (fo 0) (7 * nY) fun I => vc5 1 I, sm_io sm _ _, fun i j ij e => ?_, ?_⟩
  --> i j : Fin 5;  ij : i ≠ j;  e : ↑i < 3 ↔ ↑j < 3
  --> ⊢ (pm (swap i j)) (io (fo 0) (7 * nY) fun I => ↑(vc5 1 I)) = -io (fo 0) (7 * nY) fun I => ↑(vc5 1 I)
  · rw [pm_io]; /-> ⊢ (io (fo 0) (7 * nY) fun I => ↑(vc5 1 (I ∘ ⇑(Equiv.symm (swap i j))))) = … -/ simp only [symm_swap, vc5_anti 1 i j ij e, io, Complex.ofReal_neg, neg_smul, sum_neg_distrib]
  --> ⊢ En (io (fo 0) (7 * nY) fun I => ↑(vc5 1 I)) < eUp * ‖io (fo 0) (7 * nY) fun I => ↑(vc5 1 I)‖ ^ 2
  rw [En_io on sm, nsq_io on, ← sub_neg, mul_sum, mul_sum, ← sum_add_distrib, ← sum_sub_distrib,
    sum_congr rfl (g := fun I => vc5 1 I * (sg (VU (fo 0)) (7 * nY) (vc5 1) I + (eNuc - eUp) * vc5 1 I))
      fun I _ => by rw [Complex.norm_real, Real.norm_eq_abs, sq_abs]; /-> I : Fin 5 → ℕ;  x✝ : I ∈ BX 5 (7 * nY)  ⊢ vc5 1 I * sg (VU (fo 0)) (7 * nY) (vc5 1) I + eNuc * vc5 1 I ^ 2 - eUp * vc5 1 I ^ 2 = vc5 1 I * (sg (VU (fo 0)) (7 * nY) (vc5 1) I + (eNuc - eUp) * vc5 1 I) -/ ring,
    sort5 (vc5_anti 1) fun i j ij e I => by rw [(vc5_anti 1).sg _ _ i j ij e, vc5_anti 1 i j ij e]; /-> i j : Fin 5;  ij : i ≠ j;  e : ↑i < 3 ↔ ↑j < 3;  I : Fin 5 → ℕ  ⊢ -sg (VU (fo 0)) (7 * nY) (vc5 1) I + (eNuc - eUp) * -vc5 1 I = -(sg (VU (fo 0)) (7 * nY) (vc5 1) I + (eNuc - eUp) * vc5 1 I) -/ ring]
  --> ⊢ 12 * ∑ e ∈ range (7 * nY), ∑ d ∈ range e, ∑ x ∈ range (7 * nY), ∑ b ∈ range x, ∑ a ∈ range b, vc5 1 ![a, b, x, d, e] * (sg (VU (fo 0)) (7 * nY) (vc5 1) ![a, b, x, d, e] + (eNuc - eUp) * vc5 1 ![a, b, x, d, e]) < 0
  refine mul_neg_of_pos_of_neg (by norm_num) (lt_of_eq_of_lt (.symm ?_) ((upSum_eq nD).symm.trans_lt F45))
  --> ⊢ ∑ i ∈ range nD, enU (det i 0) (det i 1) (det i 2) (det i 3) (det i 4) = …
  simp only [sum_sigma']
  --> ⊢ … = ∑ x ∈ (range (7 * nY)).sigma fun a => (range a).sigma fun a => (range (7 * nY)).sigma fun a => (range a).sigma range, vc5 1 ![x.snd.snd.snd.snd, x.snd.snd.snd.fst, x.snd.snd.fst, x.snd.fst, x.fst] * (sg (VU (fo 0)) (7 * nY) (vc5 1) ![x.snd.snd.snd.snd, x.snd.snd.snd.fst, x.snd.snd.fst, x.snd.fst, x.fst] + (eNuc - eUp) * vc5 1 ![x.snd.snd.snd.snd, x.snd.snd.snd.fst, x.snd.snd.fst, x.snd.fst, x.fst])
  refine sum_of_injOn (fun i => ⟨det i 4, det i 3, det i 2, det i 1, det i 0⟩) (fun i hi j hj e => ?_) (fun i hi => ?_) ?_ fun i hi => ?_
  --> i : ℕ;  hi : i ∈ ↑(range nD);  j : ℕ;  hj : j ∈ ↑(range nD)
  --> e : (fun i => ⟨det i 4, ⟨det i 3, ⟨det i 2, ⟨det i 1, det i 0⟩⟩⟩⟩) i = (fun i => ⟨det i 4, ⟨det i 3, ⟨det i 2, ⟨det i 1, det i 0⟩⟩⟩⟩) j
  --> ⊢ i = j
  · simp only [Sigma.mk.injEq, heq_eq_eq] at e
    --> e : det i 4 = det j 4 ∧ det i 3 = det j 3 ∧ det i 2 = det j 2 ∧ det i 1 = det j 1 ∧ det i 0 = det j 0
    rw [← (F44 i (mem_range.1 hi)).2.2.2.2.2.2]; /-> ⊢ hix (det i 0) (det i 1) (det i 2) (det i 3) (det i 4) = j -/ simp only [e, (F44 j (mem_range.1 hj)).2.2.2.2.2.2]
  --> i : ℕ;  hi : i ∈ ↑(range nD)
  --> ⊢ (fun i => ⟨det i 4, ⟨det i 3, ⟨det i 2, ⟨det i 1, det i 0⟩⟩⟩⟩) i ∈ ↑((range (7 * nY)).sigma …)
  · simp [F44 i (mem_range.1 hi)]
  --> ⊢ ∀ i ∈ …, i ∉ (fun i => ⟨det i 4, ⟨det i 3, ⟨det i 2, ⟨det i 1, det i 0⟩⟩⟩⟩) '' ↑(range nD) → vc5 1 ![i.snd.snd.snd.snd, i.snd.snd.snd.fst, i.snd.snd.fst, i.snd.fst, i.fst] * (sg (VU (fo 0)) (7 * nY) (vc5 1) ![i.snd.snd.snd.snd, i.snd.snd.snd.fst, i.snd.snd.fst, i.snd.fst, i.fst] + (eNuc - eUp) * vc5 1 ![i.snd.snd.snd.snd, i.snd.snd.snd.fst, i.snd.snd.fst, i.snd.fst, i.fst]) = 0
  · rintro ⟨e, d, c, b, a⟩ h n
    --> e d c b a : ℕ
    --> h : ⟨e, ⟨d, ⟨c, ⟨b, a⟩⟩⟩⟩ ∈ (range (7 * nY)).sigma fun a => (range a).sigma fun a => (range (7 * nY)).sigma fun a => (range a).sigma range
    --> n : ⟨e, ⟨d, ⟨c, ⟨b, a⟩⟩⟩⟩ ∉ (fun i => ⟨det i 4, ⟨det i 3, ⟨det i 2, ⟨det i 1, det i 0⟩⟩⟩⟩) '' ↑(range nD)
    --> ⊢ (long)
    simp only [mem_sigma, mem_range] at h
    --> h : e < 7 * nY ∧ d < e ∧ c < 7 * nY ∧ b < c ∧ a < b  ⊢ (long)
    have r : raw 1 a b c d e = 33554432 := by
      by_contra r; obtain ⟨i, hi, e⟩ := raw1 r; /-> n : ⟨e✝, ⟨d, ⟨c, ⟨b, a⟩⟩⟩⟩ ∉ (fun i => ⟨det i 4, ⟨det i 3, ⟨det i 2, ⟨det i 1, det i 0⟩⟩⟩⟩) '' ↑(range nD);  h : e✝ < 7 * nY ∧ d < e✝ ∧ c < 7 * nY ∧ b < c ∧ a < b;  r : ¬raw 1 a b c d e✝ = 33554432;  i : ℕ;  hi : i < nD;  e : det i 0 = a ∧ det i 1 = b ∧ det i 2 = c ∧ det i 3 = d ∧ det i 4 = e✝  ⊢ False -/ exact n ⟨i, mem_range.2 hi, by simp [e]⟩
    refine mul_eq_zero_of_left ?_ _
    --> ⊢ vc5 1 ![⟨e, ⟨d, ⟨c, ⟨b, a⟩⟩⟩⟩.snd.snd.snd.snd, ⟨e, ⟨d, ⟨c, ⟨b, a⟩⟩⟩⟩.snd.snd.snd.fst, ⟨e, ⟨d, ⟨c, ⟨b, a⟩⟩⟩⟩.snd.snd.fst, ⟨e, ⟨d, ⟨c, ⟨b, a⟩⟩⟩⟩.snd.fst, ⟨e, ⟨d, ⟨c, ⟨b, a⟩⟩⟩⟩.fst] = 0
    change vec 1 a b c d e = 0; simp [vec, as5, as3, as2, h, r]
  --> i : ℕ;  hi : i ∈ range nD  ⊢ (long)
  · have := F44 i (mem_range.1 hi)
    --> this : det i 0 < det i 1 ∧ det i 1 < det i 2 ∧ det i 2 < 7 * nY ∧ det i 3 < det i 4 ∧ det i 4 < 7 * nY ∧ (det i 0 + det i 1 + det i 2 + det i 3 + det i 4) % 7 = 1 ∧ hix (det i 0) (det i 1) (det i 2) (det i 3) (det i 4) = i
    --> ⊢ (long)
    simp only []
    --> ⊢ … = vc5 1 ![det i 0, det i 1, det i 2, det i 3, det i 4] * (sg (VU (fo 0)) (7 * nY) (vc5 1) ![det i 0, det i 1, det i 2, det i 3, det i 4] + (eNuc - eUp) * vc5 1 ![det i 0, det i 1, det i 2, det i 3, det i 4])
    generalize det i 0 = a at *; generalize det i 1 = b at *; generalize det i 2 = c at *
    --> a b c : ℕ
    --> this : a < b ∧ b < c ∧ c < 7 * nY ∧ det i 3 < det i 4 ∧ det i 4 < 7 * nY ∧ (a + b + c + det i 3 + det i 4) % 7 = 1 ∧ hix a b c (det i 3) (det i 4) = i
    --> ⊢ enU a b c (det i 3) (det i 4) = vc5 1 ![a, b, c, det i 3, det i 4] * (sg (VU (fo 0)) (7 * nY) (vc5 1) ![a, b, c, det i 3, det i 4] + (eNuc - eUp) * vc5 1 ![a, b, c, det i 3, det i 4])
    generalize det i 3 = d at *; generalize det i 4 = e at *
    --> d e : ℕ
    --> this : a < b ∧ b < c ∧ c < 7 * nY ∧ d < e ∧ e < 7 * nY ∧ (a + b + c + d + e) % 7 = 1 ∧ hix a b c d e = i
    --> ⊢ enU a b c d e = vc5 1 ![a, b, c, d, e] * (sg (VU (fo 0)) (7 * nY) (vc5 1) ![a, b, c, d, e] + (eNuc - eUp) * vc5 1 ![a, b, c, d, e])
    rw [sg_vec (fun _ _ p _ r _ => ?_) 1 (by omega)]
    · simp (disch := omega) only [dotU_eq]; /-> ⊢ enU a b c d e = vc5 1 ![a, b, c, d, e] * (dotU 0 a b d e c - dotU 0 a c d e b + dotU 0 b c d e a + dotU 2 d e a b c + dotU 1 a d b c e - dotU 1 b d a c e + dotU 1 c d a b e - dotU 1 a e b c d + dotU 1 b e a c d - dotU 1 c e a b d + …) -/ rfl
    --> x✝² : x✝³ < 2;  p : ℕ × ℕ;  x✝¹ : p ∈ R2 (7 * nY);  r : ℕ × ℕ;  x✝ : r ∈ R2 (7 * nY)
    --> ⊢ VU (fo 0) x✝³ p r = VU (fo 0) x✝³ (p.2, p.1) (r.2, r.1)
    have w (f g : D2) : W 0 (sw f) (sw g) = W 0 f g := by
      have := Ck_sw 0 ⟨_, f.rd.cj.mul g.rd⟩
      --> this : (Ck 0) (sw { f := fun x => (starRingEnd ℂ) (f x) * g x, rd' := ⋯ }) = (Ck 0) { f := fun x => (starRingEnd ℂ) (f x) * g x, rd' := ⋯ }
      rw [Ck_apply, Ck_apply] at this; rw [W_apply, W_apply]; /-> this : ∫ (p : Space × Space), ↑(kf 0 ‖p.1 - p.2‖) * … p = ∫ (p : Space × Space), ↑(kf 0 ‖p.1 - p.2‖) * … p  ⊢ ∫ (p : Space × Space), ↑(kf 0 ‖p.1 - p.2‖) * ((starRingEnd ℂ) ((sw f) p) * (sw g) p) = ∫ (p : Space × Space), ↑(kf 0 ‖p.1 - p.2‖) * ((starRingEnd ℂ) (f p) * g p) -/ exact this
    simp only [VU]; rw [← w, sw_ten, sw_ten]; /-> ⊢ (((((W 0) ((ten (fo 0 p.2)) (fo 0 p.1))) ((ten (fo 0 r.2)) (fo 0 r.1))).re + if p.2 = r.2 then ((HO (fo 0 p.1)) (fo 0 r.1)).re / 4 else 0) + if p.1 = r.1 then ((HO (fo 0 p.2)) (fo 0 r.2)).re / 4 else 0) = ((((W 0) ((ten (fo 0 p.2)) (fo 0 p.1))) ((ten (fo 0 r.2)) (fo 0 r.1))).re + if p.1 = r.1 then ((HO (fo 0 p.2)) (fo 0 r.2)).re / 4 else 0) + if p.2 = r.2 then ((HO (fo 0 p.1)) (fo 0 r.1)).re / 4 else 0 -/ ring
end Upper

end HH
end

theorem main : Facts → Claim (-2.797292) ∧ ¬Claim (-2.790851) := by
  intro h
  --> h : Facts
  have : HH.FF := ⟨h⟩
  obtain ⟨F, a, b, c⟩ := HH.upper
  --> F : HH.DN 5;  a : F ∈ HH.Sm;  b : HH.Anti F;  c : HH.En F < Numerics.eUp * ‖F‖ ^ 2
  obtain ⟨l, u⟩ := HH.two_sided (fun _ => HH.lower) a b c
  --> l : Numerics.eLow - 5 * Numerics.kappa - Numerics.ePauli + Numerics.eNuc ≤ quantity
  --> u : quantity < Numerics.eUp
  exact ⟨HH.F43.trans l, not_le.2 u⟩
```
